# The jellium model of sodium: bounds proved in Lean

## Problem

I want rigorous lower and upper bounds on the ground-state energy of the jellium model of sodium metal, in hartree per electron. There is one electron for each cube of side 6.448 bohr, so the Wigner–Seitz radius is 4 bohr. The electrons are nonrelativistic, have spin 1/2 and repel as 1/r, and a rigid, uniform positive background makes the system neutral. The energy includes the background's own. The n³ electrons move in all of space, and the background fills n × n × n cells, in the limit of large n.

## Result

The exact value is between -0.09498602 and -0.05860571. The bounds differ by 38% of the size of the lower one.

## The claim in Lean 4

```lean
import Mathlib

open MeasureTheory

abbrev Space := EuclideanSpace ℝ (Fin 3)

/-- `ψ` is a normalised state of `N` electrons, of which the first `up` have spin up. -/
def IsState (N up : ℕ) (ψ : (Fin N → Space) → ℝ) : Prop :=
  ContDiff ℝ (⊤ : ℕ∞) ψ ∧ HasCompactSupport ψ ∧
    (∀ i j : Fin N, i ≠ j → (i.val < up ↔ j.val < up) → ∀ x, ψ (x ∘ Equiv.swap i j) = -ψ x) ∧
    ∫ x, ψ x ^ 2 = 1

noncomputable def kinetic {N : ℕ} (ψ : (Fin N → Space) → ℝ) : ℝ :=
  1 / 2 * ∫ x, ∑ i, ∑ k, fderiv ℝ ψ x (Pi.single i (EuclideanSpace.single k 1)) ^ 2

/-- The mean energy of `ψ`, if particles at `x` have the potential energy `V x`. -/
noncomputable def energy {N : ℕ} (V ψ : (Fin N → Space) → ℝ) : ℝ :=
  kinetic ψ + ∫ x, V x * ψ x ^ 2

/-- The edges of a cell, which has one electron and a unit of uniform positive charge. -/
noncomputable def edge : Fin 3 → Space :=
  ![!₂[6.448, 0, 0], !₂[0, 6.448, 0], !₂[0, 0, 6.448]]

/-- The electric potential at `r` of the positive charge in `n` cells along each edge. -/
noncomputable def background (n : ℕ) (r : Space) : ℝ :=
  ∫ t in Set.Icc (0 : Fin 3 → ℝ) (fun _ => n), 1 / ‖r - ∑ k, t k • edge k‖

/-- The Coulomb energy of electrons at `x` and of that positive charge. -/
noncomputable def coulomb {N : ℕ} (n : ℕ) (x : Fin N → Space) : ℝ :=
  (∑ i, ∑ j ∈ Finset.Iio i, 1 / ‖x i - x j‖) - (∑ i, background n (x i)) +
    (∫ t in Set.Icc (0 : Fin 3 → ℝ) (fun _ => n), background n (∑ k, t k • edge k)) / 2

/-- At every large enough size, every state's energy per electron is at least `bound`. -/
def Claim (bound : ℝ) : Prop :=
  ∀ᶠ n : ℕ in Filter.atTop, ∀ ψ, IsState (n ^ 3) (n ^ 3 / 2) ψ →
    n ^ 3 * bound ≤ energy (coulomb n) ψ
```

## Numerical facts

These assertions were checked in ball arithmetic. The proof assumes them, as the proposition `Facts` about exact real numbers, with their definitions in the namespace `Numerics`. A body of `...` stands for an array in the certificate.

```python
bits=320
# Lower bound: polynomials times Gaussians, and the sum-of-squares certificate.

@table(99,99,99)
def Ta(i:Nat,k:Nat,n:Nat)->Real:
    return ((real(1) if n==0 else 0) if i==0 else Ta(i-1,1,n)+(2*real(i)+1)*Ta(i-1,0,n)) if k==0 else (0 if i==0 else 2*real(i)*Ta(i-1,k,n))+(0 if n==0 else Ta(i,k-1,n-1)+(real(k)-1)*Ta(i,k-2,n-1))
@table(47,15,33,8,47)
def Tb(i:Nat,j:Nat,k:Nat,m:Nat,n:Nat)->Real:
    return (Ta(i,k,n) if m==0 else 0) if j==0 else (0 if i==0 else 2*real(i)*Tb(i-1,j,k,m,n))+(Tb(i,j-1,k,m,n)+k*Tb(i,j-1,k-1,m,n))+(0 if m==0 else (real(j)-1)*Tb(i,j-2,k,m-1,n))
@table(49,49,25,97)
def Tw(j:Nat,k:Nat,m:Nat,n:Nat)->Real:
    return ((real(1) if m+n==0 else 0) if k==0 else (0 if n==0 else (real(k)-1)*Tw(j,k-2,m,n-1))) if j==0 else k*Tw(j-1,k-1,m,n)+(0 if m==0 else (real(j)-1)*Tw(j-2,k,m-1,n))
@table(84)
def F0(t:Nat)->Real:
    return 4*pi/prod(2*real(i)+1 for i in range(t+1))
def gmo(a:Real,t:Nat)->Real:
    return sqrt(pi/a)/2*prod((2*real(i)+1)/(2*a) for i in range(t+1))
@table(84,84)
def binom(i:Nat,j:Nat)->Real:
    return choose(i,j)
def sg(c:Nat)->Real:
    return 1 if c==0 else -1

def dF(t:Nat,c:Nat,i:Nat,j:Nat,l:Nat)->Real: ...
@table(4,15,15,15)
def x1(c:Nat,i:Nat,j:Nat,l:Nat)->Real:
    return (sum(dF(t,c,i,j,l) for t in range(3))) if i+j+l<15 else 0
def dD(t:Nat,c:Nat,n:Nat)->Real: ...
@table(2,15)
def x2(c:Nat,n:Nat)->Real:
    return sum(dD(t,c,n) for t in range(3))
def dS(t:Nat,c:Nat,n:Nat)->Real: ...
@table(2,33)
def x3(c:Nat,n:Nat)->Real:
    return sum(dS(t,c,n) for t in range(3))
def dW(t:Nat,c:Nat,n:Nat)->Real: ...
@table(1,29)
def x4(c:Nat,n:Nat)->Real:
    return sum(dW(t,c,n) for t in range(3))
def dW2(t:Nat,c:Nat,n:Nat)->Real: ...
@table(1,1)
def x5(c:Nat,n:Nat)->Real:
    return sum(dW2(t,c,n) for t in range(3))
def dW3(t:Nat,c:Nat,n:Nat)->Real: ...
@table(1,1)
def x6(c:Nat,n:Nat)->Real:
    return sum(dW3(t,c,n) for t in range(3))
def dM(t:Nat,c:Nat,i:Nat,j:Nat,l:Nat)->Real: ...
@table(2,49,49,49)
def x7(c:Nat,i:Nat,j:Nat,l:Nat)->Real:
    return (sum(dM(t,c,i,j,l) for t in range(3))) if i+j+l<49 else 0
def dZ(t:Nat,c:Nat,i:Nat,j:Nat,l:Nat)->Real: ...
@table(2,49,49,49)
def x8(c:Nat,i:Nat,j:Nat,l:Nat)->Real:
    return (sum(dZ(t,c,i,j,l) for t in range(3))) if i+j+l<49 else 0
def par(i:Nat)->Real: ...
@table(2,15,15,15)
def x9(c:Nat,i:Nat,j:Nat,l:Nat)->Real:
    return (x2(c,i) if j==0 else 0) if l==0 else 0
@table(2,33,33,33)
def x10(c:Nat,i:Nat,j:Nat,l:Nat)->Real:
    return (x3(c,i) if j==0 else 0) if l==0 else 0
@table(2,15,15,15)
def x11(c:Nat,i:Nat,j:Nat,l:Nat)->Real:
    return (sum(choose(l+m,l)*(-real(1))**m*x9(c,i,j-m,l+m) for m in range(j+1))) if i+j+l<15 else 0
@table(2,15,15,15)
def x12(c:Nat,i:Nat,j:Nat,l:Nat)->Real:
    return (sum(choose(i+m,i)*(2*(-real(1)))**m*x11(c,i+m,j,l-m) for m in range(l+1))) if i+j+l<15 else 0
@table(2,15,15,15)
def x13(c:Nat,i:Nat,j:Nat,l:Nat)->Real:
    return (sum(choose(i+m,i)*((-real(1))*(-real(1)))**m*x12(c,i+m,j-m,l) for m in range(j+1))) if i+j+l<15 else 0
@table(2,33,33,33)
def x14(c:Nat,i:Nat,j:Nat,l:Nat)->Real:
    return (sum(choose(l+m,l)*(-real(1))**m*x10(c,i,j-m,l+m) for m in range(j+1))) if i+j+l<33 else 0
@table(2,33,33,33)
def x15(c:Nat,i:Nat,j:Nat,l:Nat)->Real:
    return (sum(choose(i+m,i)*(2*(-real(1)))**m*x14(c,i+m,j,l-m) for m in range(l+1))) if i+j+l<33 else 0
@table(2,33,33,33)
def x16(c:Nat,i:Nat,j:Nat,l:Nat)->Real:
    return (sum(choose(i+m,i)*((-real(1))*(-real(1)))**m*x15(c,i+m,j-m,l) for m in range(j+1))) if i+j+l<33 else 0
@table(4,15,15,15)
def x17(c:Nat,i:Nat,j:Nat,l:Nat)->Real:
    return (sum(choose(l+m,l)*real(1)**m*x1(c,i,j-m,l+m) for m in range(j+1))) if i+j+l<15 else 0
@table(4,15,15,15)
def x18(c:Nat,i:Nat,j:Nat,l:Nat)->Real:
    return (sum(choose(i+m,i)*(2*real(1))**m*x17(c,i+m,j,l-m) for m in range(l+1))) if i+j+l<15 else 0
@table(4,15,15,15)
def x19(c:Nat,i:Nat,j:Nat,l:Nat)->Real:
    return (sum(choose(i+m,i)*(real(1)*real(1))**m*x18(c,i+m,j-m,l) for m in range(j+1))) if i+j+l<15 else 0
@table(29,29,29)
def f19(i:Nat,k:Nat,n:Nat)->Real:
    return sqrt(pi/(25/361))**3*((25/361)*(25/361)/(2*(25/361)))**n/(2*(25/361))**i/(-(25/361))**k
@table(15,15)
def h19(j:Nat,m:Nat)->Real:
    return (-(25/361)/(2*(25/361)))**(j-2*m)/(2*(25/361))**m
@table(16,15,15,8,29)
def y19(c:Nat,i:Nat,j:Nat,m:Nat,n:Nat)->Real:
    return sum(x19((c%4),e,b,k)*(f19(i+e,k,n-b)*h19(j,m)*Tb(i+e,j,k,m,n-b)) if b<=n else 0 for e in range(15) for b in range(15-e) for k in range(15-e-b)) if i+j<15 and 2*m<=j else 0
@table(16,29,29,29)
def x20(c:Nat,i:Nat,j:Nat,l:Nat)->Real:
    return (sum(x1((c//4),a,i-m,l+2*m)*y19(c,a,l+2*m,m,j) for m in range(i+1) for a in range(15-i-m-l))) if i+j+l<29 else 0
@table(16,29,29,29)
def x21(c:Nat,i:Nat,j:Nat,l:Nat)->Real:
    return (sum(choose(l+m,l)*(-real(1))**m*x20(c,i,j-m,l+m) for m in range(j+1))) if i+j+l<29 else 0
@table(16,29,29,29)
def x22(c:Nat,i:Nat,j:Nat,l:Nat)->Real:
    return (sum(choose(i+m,i)*(2*(-real(1)))**m*x21(c,i+m,j,l-m) for m in range(l+1))) if i+j+l<29 else 0
@table(16,29,29,29)
def x23(c:Nat,i:Nat,j:Nat,l:Nat)->Real:
    return (sum(choose(i+m,i)*((-real(1))*(-real(1)))**m*x22(c,i+m,j-m,l) for m in range(j+1))) if i+j+l<29 else 0
@table(30)
def h23(t:Nat)->Real:
    return gmo((25/361),t)
@table(16,15,15,8,29)
def y23(c:Nat,i:Nat,j:Nat,m:Nat,n:Nat)->Real:
    return sum(x1((c%4),e,b,(j+2*(n-b)-2*m))*(F0((j+(j+2*(n-b)-2*m))//2)*h23(i+e+(j+(j+2*(n-b)-2*m))//2)*Tw(j,(j+2*(n-b)-2*m),m,n-b)) if b<=n and 2*m<=j+2*(n-b) and (j+2*(n-b)-2*m)<15-e-b else 0 for e in range(15) for b in range(15-e)) if i+j<15 and 2*m<=j else 0
@table(16,29,29,29)
def x24(c:Nat,i:Nat,j:Nat,l:Nat)->Real:
    return (sum(x1((c//4),a,i-m,l+2*m)*y23(c,a,l+2*m,m,j) for m in range(i+1) for a in range(15-i-m-l))) if i+j+l<29 else 0
@table(29,29,29)
def f24(i:Nat,k:Nat,n:Nat)->Real:
    return sqrt(pi/(293/3249))**3*((-(1/9))*(-(1/9))/(2*(293/3249)))**n/(2*(293/3249))**i/(-(-(1/9)))**k
@table(15,15)
def h24(j:Nat,m:Nat)->Real:
    return (-(-(1/9))/(2*(293/3249)))**(j-2*m)/(2*(293/3249))**m
@table(8,15,15,8,29)
def y24(c:Nat,i:Nat,j:Nat,m:Nat,n:Nat)->Real:
    return sum(x13((c%2),e,b,k)*(f24(i+e,k,n-b)*h24(j,m)*Tb(i+e,j,k,m,n-b)) if b<=n else 0 for e in range(15) for b in range(15-e) for k in range(15-e-b)) if i+j<15 and 2*m<=j else 0
@table(8,29,29,29)
def x25(c:Nat,i:Nat,j:Nat,l:Nat)->Real:
    return (sum(x1((c//2),a,i-m,l+2*m)*y24(c,a,l+2*m,m,j) for m in range(i+1) for a in range(15-i-m-l))) if i+j+l<29 else 0
@table(47,47,47)
def f25(i:Nat,k:Nat,n:Nat)->Real:
    return sqrt(pi/(75/1444))**3*((-(25/722))*(-(25/722))/(2*(75/1444)))**n/(2*(75/1444))**i/(-(-(25/722)))**k
@table(15,15)
def h25(j:Nat,m:Nat)->Real:
    return (-(-(25/722))/(2*(75/1444)))**(j-2*m)/(2*(75/1444))**m
@table(8,15,15,8,47)
def y25(c:Nat,i:Nat,j:Nat,m:Nat,n:Nat)->Real:
    return sum(x16((c%2),e,b,k)*(f25(i+e,k,n-b)*h25(j,m)*Tb(i+e,j,k,m,n-b)) if b<=n else 0 for e in range(33) for b in range(33-e) for k in range(33-e-b)) if i+j<15 and 2*m<=j else 0
@table(8,47,47,47)
def x26(c:Nat,i:Nat,j:Nat,l:Nat)->Real:
    return (sum(x1((c//2),a,i-m,l+2*m)*y25(c,a,l+2*m,m,j) for m in range(i+1) for a in range(15-i-m-l))) if i+j+l<47 else 0
@table(4,15,15,15)
def x27(c:Nat,i:Nat,j:Nat,l:Nat)->Real:
    return (x19(c,j,i,l)) if i+j+l<15 else 0
@table(4,15,15,15)
def x28(c:Nat,i:Nat,j:Nat,l:Nat)->Real:
    return (sum(choose(l+m,l)*(-(1/2))**m*x27(c,i,j-m,l+m) for m in range(j+1))) if i+j+l<15 else 0
@table(4,15,15,15)
def x29(c:Nat,i:Nat,j:Nat,l:Nat)->Real:
    return (sum(choose(i+m,i)*(2*(-(1/2)))**m*x28(c,i+m,j,l-m) for m in range(l+1))) if i+j+l<15 else 0
# Left out here: 39 repetitive lines, which define x30, x31, h31, y31, x32, x33, x34, x35, x36, x37, x38, x39 and more.

@table(16,29)
def x40(c:Nat,n:Nat)->Real:
    return sum(x39(c,i,b,k)*(f39(i,k,n-b)*Ta(i,k,n-b)) if b<=n else 0 for i in range(29) for b in range(29-i) for k in range(29-i-b))
@table(16,29,29,29)
def x41(c:Nat,i:Nat,j:Nat,l:Nat)->Real:
    return (x40(c,i) if j==0 else 0) if l==0 else 0
@table(16,29)
def x42(c:Nat,n:Nat)->Real:
    return sum(x41(c,i,j,n-i-j)*(((-real(1))*(-real(1)))**i*(real(0)*real(0))**j*((-real(1))*real(0))**(n-i-j)) for i in range(n+1) for j in range(n+1-i))
@table(16,29)
def x43(c:Nat,n:Nat)->Real:
    return sum(x23(c,i,j,n-i-j)*((real(0)*real(0))**i*(real(1)*real(1))**j*(real(0)*real(1))**(n-i-j)) for i in range(n+1) for j in range(n+1-i))
# Left out here: 36 repetitive lines, which define f43, h43, y43, x44, x45, f45, h45, y45, x46, x47, x48, x49.

@table(2,65,65,65)
def x50(c:Nat,i:Nat,j:Nat,l:Nat)->Real:
    return (sum(x10(c,a,b,e)*x10(c,i-a,j-b,l-e) if a+b+e<33 and i+j+l<33+a+b+e else 0 for a in range(i+1) for b in range(j+1) for e in range(l+1))) if i+j+l<65 else 0
@table(2,65)
def x51(c:Nat,n:Nat)->Real:
    return sum(x50(c,i,j,n-i-j)*((real(1)*real(1))**i*(real(0)*real(0))**j*(real(1)*real(0))**(n-i-j)) for i in range(n+1) for j in range(n+1-i))
@table(1,29)
def x52(c:Nat,n:Nat)->Real:
    return (1)*x45(0,n)+(1)*x45(3,n)
@table(1,47)
def x53(c:Nat,n:Nat)->Real:
    return (2)*x47(0,n)+(2)*x47(3,n)
@table(1,29)
def x54(c:Nat,n:Nat)->Real:
    return (-1)*x43(0,n)+(-2)*x43(1,n)+(-2)*x43(4,n)+(-1)*x43(5,n)+(-1)*x43(10,n)+(-2)*x43(11,n)+(-2)*x43(14,n)+(-1)*x43(15,n)
@table(1,47)
def x55(c:Nat,n:Nat)->Real:
    return (-2)*x48(0,n)+(-4)*x48(2,n)+(-2)*x48(5,n)+(-4)*x48(7,n)
@table(2,29)
def x56(c:Nat,n:Nat)->Real:
    return (1/2)*x4(0,n)+(2)*x42(0,n)+(1)*x42(1,n)+(1)*x42(4,n)+(sg(c))*x42(5,n)+(2)*x42(10,n)+(1)*x42(11,n)+(1)*x42(14,n)+(sg(c))*x42(15,n)
@table(2,29,29,29)
def x57(c:Nat,i:Nat,j:Nat,l:Nat)->Real:
    return ((1-2*sg(c))*x24(5,i,j,l)+(1-2*sg(c))*x24(15,i,j,l)) if i+j+l<29 else 0
@table(2,29,29,29)
def x58(c:Nat,i:Nat,j:Nat,l:Nat)->Real:
    return ((2)*x25(0,i,j,l)+(2*sg(c))*x25(2,i,j,l)+(2)*x25(5,i,j,l)+(2*sg(c))*x25(7,i,j,l)) if i+j+l<29 else 0
@table(2,29,29,29)
def x59(c:Nat,i:Nat,j:Nat,l:Nat)->Real:
    return ((-2)*x23(0,i,j,l)+(-2*sg(c))*x23(1,i,j,l)+(-4)*x23(4,i,j,l)+(-2)*x23(5,i,j,l)+(-2)*x23(10,i,j,l)+(-2*sg(c))*x23(11,i,j,l)+(-4)*x23(14,i,j,l)+(-2)*x23(15,i,j,l)) if i+j+l<29 else 0
@table(1,29)
def x60(c:Nat,n:Nat)->Real:
    return sum(x52(c,i)*(sqrt(pi/(1/36))/(2*pi))**3/(2*(1/36))**i*(-1/(2*(1/36)))**n*Ta(i,0,n) for i in range(29))
@table(1,47)
def x61(c:Nat,n:Nat)->Real:
    return sum(x53(c,i)*(sqrt(pi/(25/1894))/(2*pi))**3/(2*(25/1894))**i*(-1/(2*(25/1894)))**n*Ta(i,0,n) for i in range(47))
@table(1,29)
def x62(c:Nat,n:Nat)->Real:
    return sum(x54(c,i)*(sqrt(pi/(125/1444))/(2*pi))**3/(2*(125/1444))**i*(-1/(2*(125/1444)))**n*Ta(i,0,n) for i in range(29))
@table(1,47)
def x63(c:Nat,n:Nat)->Real:
    return sum(x55(c,i)*(sqrt(pi/(25/722))/(2*pi))**3/(2*(25/722))**i*(-1/(2*(25/722)))**n*Ta(i,0,n) for i in range(47))
@table(1,29)
def x64(c:Nat,n:Nat)->Real:
    return sum(x4(c,i)*(sqrt(pi/(25/722))/(2*pi))**3/(2*(25/722))**i*(-1/(2*(25/722)))**n*Ta(i,0,n) for i in range(29))
@table(1,1)
def x65(c:Nat,n:Nat)->Real:
    return sum(x5(c,i)*(sqrt(pi/(1/250))/(2*pi))**3/(2*(1/250))**i*(-1/(2*(1/250)))**n*Ta(i,0,n) for i in range(1))
@table(1,1)
def x66(c:Nat,n:Nat)->Real:
    return sum(x6(c,i)*(sqrt(pi/real(1))/(2*pi))**3/(2*real(1))**i*(-1/(2*real(1)))**n*Ta(i,0,n) for i in range(1))
@table(8,47)
def x67(c:Nat,n:Nat)->Real:
    return sum(x49(c,i)*(sqrt(pi/(50/1083))/(2*pi))**3/(2*(50/1083))**i*(-1/(2*(50/1083)))**n*Ta(i,0,n) for i in range(47))
@table(2,65)
def x68(c:Nat,n:Nat)->Real:
    return sum(x51(c,i)*(sqrt(pi/(25/722))/(2*pi))**3/(2*(25/722))**i*(-1/(2*(25/722)))**n*Ta(i,0,n) for i in range(65))
def upx64(c:Nat,s:Real,a:Real,b:Real)->Real:
    @table(29)
    def pw(i:Nat)->Real:
        return a**i
    def t(j:Nat)->Real:
        return s*sum(x64(c,i+j)*binom(i+j,j)*pw(i) for i in range(29-j))
    p=sum(t(j) if j==0 else abs(t(j))*(b-a)**j for j in range(29))
    return max(p*exp(-((361/50)*a)),p*exp(-((361/50)*b)))
def upx65(c:Nat,s:Real,a:Real,b:Real)->Real:
    @table(1)
    def pw(i:Nat)->Real:
        return a**i
    def t(j:Nat)->Real:
        return s*sum(x65(c,i+j)*binom(i+j,j)*pw(i) for i in range(1-j))
    p=sum(t(j) if j==0 else abs(t(j))*(b-a)**j for j in range(1))
    return max(p*exp(-((125/2)*a)),p*exp(-((125/2)*b)))
def upx66(c:Nat,s:Real,a:Real,b:Real)->Real:
    @table(1)
    def pw(i:Nat)->Real:
        return a**i
    def t(j:Nat)->Real:
        return s*sum(x66(c,i+j)*binom(i+j,j)*pw(i) for i in range(1-j))
    p=sum(t(j) if j==0 else abs(t(j))*(b-a)**j for j in range(1))
    return max(p*exp(-((1/4)*a)),p*exp(-((1/4)*b)))
@table(1)
def farx64(c:Nat)->Real:
    return sum(abs(x64(c,i))*real(36)**i*exp(((1/4)-(361/50))*real(36)) for i in range(29))
@table(1)
def farx65(c:Nat)->Real:
    return sum(abs(x65(c,i))*real(36)**i*exp(((1/4)-(125/2))*real(36)) for i in range(1))
assert all(upx64(0,(-real(1)),(n*(1/200000))**2,((real(n)+1)*(1/200000))**2) + upx65(0,(-real(1)),(n*(1/200000))**2,((real(n)+1)*(1/200000))**2) + upx66(0,(-real(1)),(n*(1/200000))**2,((real(n)+1)*(1/200000))**2)<=(exp(-(1/(2*(3/25)))**2*((real(n)+1)*(1/200000))**2)-exp(-(1/(2*(1/1000)))**2*((real(n)+1)*(1/200000))**2))/(2*pi**2*((real(n)+1)*(1/200000))**2) for n in range(1200000))
assert farx64(0) + farx65(0)<=x66(0,0)
def upx60(c:Nat,s:Real,a:Real,b:Real)->Real:
    @table(29)
    def pw(i:Nat)->Real:
        return a**i
    def t(j:Nat)->Real:
        return s*sum(x60(c,i+j)*binom(i+j,j)*pw(i) for i in range(29-j))
    p=sum(t(j) if j==0 else abs(t(j))*(b-a)**j for j in range(29))
    return max(p*exp(-(real(9)*a)),p*exp(-(real(9)*b)))
def upx61(c:Nat,s:Real,a:Real,b:Real)->Real:
    @table(47)
    def pw(i:Nat)->Real:
        return a**i
    def t(j:Nat)->Real:
        return s*sum(x61(c,i+j)*binom(i+j,j)*pw(i) for i in range(47-j))
    p=sum(t(j) if j==0 else abs(t(j))*(b-a)**j for j in range(47))
    return max(p*exp(-((947/50)*a)),p*exp(-((947/50)*b)))
def upx62(c:Nat,s:Real,a:Real,b:Real)->Real:
    @table(29)
    def pw(i:Nat)->Real:
        return a**i
    def t(j:Nat)->Real:
        return s*sum(x62(c,i+j)*binom(i+j,j)*pw(i) for i in range(29-j))
    p=sum(t(j) if j==0 else abs(t(j))*(b-a)**j for j in range(29))
    return max(p*exp(-((361/125)*a)),p*exp(-((361/125)*b)))
def upx63(c:Nat,s:Real,a:Real,b:Real)->Real:
    @table(47)
    def pw(i:Nat)->Real:
        return a**i
    def t(j:Nat)->Real:
        return s*sum(x63(c,i+j)*binom(i+j,j)*pw(i) for i in range(47-j))
    p=sum(t(j) if j==0 else abs(t(j))*(b-a)**j for j in range(47))
    return max(p*exp(-((361/50)*a)),p*exp(-((361/50)*b)))
@table(1)
def farx60(c:Nat)->Real:
    return sum(abs(x60(c,i))*real(36)**i*exp((real(0)-real(9))*real(36)) for i in range(29))
@table(1)
def farx61(c:Nat)->Real:
    return sum(abs(x61(c,i))*real(36)**i*exp((real(0)-(947/50))*real(36)) for i in range(47))
@table(1)
def farx62(c:Nat)->Real:
    return sum(abs(x62(c,i))*real(36)**i*exp((real(0)-(361/125))*real(36)) for i in range(29))
@table(1)
def farx63(c:Nat)->Real:
    return sum(abs(x63(c,i))*real(36)**i*exp((real(0)-(361/50))*real(36)) for i in range(47))
@table(1500000)
def mB(n:Nat)->Real:
    return max(0,(par(0)-(n*(1/250000))**2/2)/(2*pi)**3+(upx60(0,real(1),(n*(1/250000))**2,((real(n)+1)*(1/250000))**2) + upx61(0,real(1),(n*(1/250000))**2,((real(n)+1)*(1/250000))**2) + upx62(0,real(1),(n*(1/250000))**2,((real(n)+1)*(1/250000))**2) + upx63(0,real(1),(n*(1/250000))**2,((real(n)+1)*(1/250000))**2)))
assert par(0)+(2*pi)**3*(farx60(0) + farx61(0) + farx62(0) + farx63(0))<=real(18)
def upx56(c:Nat,s:Real,a:Real,b:Real)->Real:
    @table(29)
    def pw(i:Nat)->Real:
        return a**i
    def t(j:Nat)->Real:
        return s*sum(x56(c,i+j)*binom(i+j,j)*pw(i) for i in range(29-j))
    p=sum(t(j) if j==0 else abs(t(j))*(b-a)**j for j in range(29))
    return max(p*exp(-((25/722)*a)),p*exp(-((25/722)*b)))
def upx5(c:Nat,s:Real,a:Real,b:Real)->Real:
    @table(1)
    def pw(i:Nat)->Real:
        return a**i
    def t(j:Nat)->Real:
        return s*sum(x5(c,i+j)*binom(i+j,j)*pw(i) for i in range(1-j))
    p=sum(t(j) if j==0 else abs(t(j))*(b-a)**j for j in range(1))
    return max(p*exp(-((1/250)*a)),p*exp(-((1/250)*b)))
def upx6(c:Nat,s:Real,a:Real,b:Real)->Real:
    @table(1)
    def pw(i:Nat)->Real:
        return a**i
    def t(j:Nat)->Real:
        return s*sum(x6(c,i+j)*binom(i+j,j)*pw(i) for i in range(1-j))
    p=sum(t(j) if j==0 else abs(t(j))*(b-a)**j for j in range(1))
    return max(p*exp(-(real(1)*a)),p*exp(-(real(1)*b)))
@table(2)
def farx56(c:Nat)->Real:
    return sum(abs(x56(c,i))*real(4900)**i*exp(((1/250)-(25/722))*real(4900)) for i in range(29))
@table(1)
def farx6(c:Nat)->Real:
    return sum(abs(x6(c,i))*real(4900)**i*exp(((1/250)-real(1))*real(4900)) for i in range(1))
@table(2,700000)
def uU(c:Nat,n:Nat)->Real:
    return (erf(real(1000)*((real(n)+1)*(1/10000)))/((real(n)+1)*(1/10000))-erf((3/25)*((real(n)+1)*(1/10000)))/((real(n)+1)*(1/10000)))/2-(upx56(c,real(1),(n*(1/10000))**2,((real(n)+1)*(1/10000))**2) + upx5(0,(1/2),(n*(1/10000))**2,((real(n)+1)*(1/10000))**2) + upx6(0,(1/2),(n*(1/10000))**2,((real(n)+1)*(1/10000))**2))-par(1)*exp(-((1/250)*(n*(1/10000))**2))
@table(2,700000)
def mU(c:Nat,n:Nat)->Real:
    return exp(-(2*(25/722)*(n*(1/10000))**2))/uU(c,n)
@table(2,98)
def moU(c:Nat,t:Nat)->Real:
    return sum(mU(c,n)*((((real(n)+1)*(1/10000))**(2*t+2+1)-(n*(1/10000))**(2*t+2+1))/(real(2*t+2)+1)) for n in range(700000))+par(2)*gmo((25/722),t)
assert all(0<uU(c,n) for c in range(2) for n in range(700000))
assert 0<par(1) and 0<par(2)
assert all(exp((-(270872/1805)))<=par(2)*(-x5(0,0)/2-par(1)-farx56(c)-farx6(0)/2) for c in range(2))
@table(2,49,49,25,97)
def y68(c:Nat,i:Nat,j:Nat,m:Nat,n:Nat)->Real:
    return sum(x7(c,e,b,(j+2*(n-b)-2*m))*(F0((j+(j+2*(n-b)-2*m))//2)*moU(c,i+e+(j+(j+2*(n-b)-2*m))//2)*Tw(j,(j+2*(n-b)-2*m),m,n-b)) if b<=n and 2*m<=j+2*(n-b) and (j+2*(n-b)-2*m)<49-e-b else 0 for e in range(49) for b in range(49-e)) if i+j<49 and 2*m<=j else 0
@table(2,97,97,97)
def x69(c:Nat,i:Nat,j:Nat,l:Nat)->Real:
    return (sum(x7(c,a,i-m,l+2*m)*y68(c,a,l+2*m,m,j) for m in range(i+1) for a in range(49-i-m-l))) if i+j+l<97 else 0
@table(2,49,49,49)
def x70(c:Nat,i:Nat,j:Nat,l:Nat)->Real:
    return (x69(c,i,j,l)) if i+j+l<49 else 0
assert all(i+j+l<49 or x69(c,i,j,l)==0 for c in range(2) for i in range(97) for j in range(97-i) for l in range(97-i-j))
@table(2,49,49,49)
def x71(c:Nat,i:Nat,j:Nat,l:Nat)->Real:
    return (x7(c,i,j,l)) if i+j+l<49 else 0
@table(2,49,49,49)
def x72(c:Nat,i:Nat,j:Nat,l:Nat)->Real:
    return (x8(c,j,i,l)) if i+j+l<49 else 0
@table(2,49,49,49)
def x73(c:Nat,i:Nat,j:Nat,l:Nat)->Real:
    return ((-2)*x71(c,i,j,l)+(1)*x70(c,i,j,l)+(-1)*x8(c,i,j,l)+(1)*x72(c,i,j,l)) if i+j+l<49 else 0
# Left out here: 186 repetitive lines, which define x74, x75, x76, x77, x78, x79, x80, x81, x82, x83, x84, x85 and more.

assert all(show(1*((2*pi)**3*x92(c,0))+2*((2*pi)**3*x97(c,0))+1*((2*pi)**3*x102(c,0))+2*((2*pi)**3*x104(c,0))+2*((2*pi)**3*x106(c,0))+1*((2*pi)**3*x108(c,0))+2*((2*pi)**3*x113(c,0))+2*((2*pi)**3*x118(c,0))+2*((2*pi)**3*x120(c,0))+1*((2*pi)**3*x125(c,0)))<=par(1)**2 for c in range(2))
lowb=show(par(0)-(2*x42(0,0)+1*x42(1,0)+1*x42(4,0)+2*x42(5,0)+2*x42(10,0)+1*x42(11,0)+1*x42(14,0)+2*x42(15,0))-(2*pi)**3*(4*x67(0,0)+2*x67(2,0)+4*x67(5,0)+2*x67(7,0))-2*6.448**3*((2*pi)**3*(x68(0,0)+x68(1,0))+4*pi*sum(mB(n)*((((real(n)+1)*(1/250000))**(2+1)-(n*(1/250000))**(2+1))/(real(2)+1)) for n in range(1500000)))-((3/25)/sqrt(pi)+(x4(0,0)+x5(0,0)+x6(0,0))/2+(pi/(3/25)**2-(2*pi)**3*(x64(0,0)+x65(0,0)+x66(0,0)))/2/6.448**3))
assert -0.09498602<lowb
# Upper bound.  Parameters of the lattice, of the orbital and of the phase.
def pK()->Nat: ...
def pM()->Nat: ...
def pO()->Nat: ...
def pP()->Nat: ...
def pQ()->Nat: ...
def pF()->Nat: ...
def pJ()->Nat: ...
def pR()->Nat: ...
def nJ()->Nat: ...
def nG()->Nat: ...
def nO()->Nat: ...
def nR()->Nat: ...
def pC()->Real: ...
def pU()->Real: ...
def pT()->Real: ...
def pH()->Real: ...
def wD(t:Nat,n:Nat,c:Nat)->Real: ...
def jD(a:Nat,b:Nat)->Nat: ...
def thr(a:Nat)->Nat: ...
def bo(t:Nat,a:Nat)->Nat: ...
def bi(a:Nat,b:Nat,c:Nat)->Nat: ...
def gT(j:Nat)->Real: ...
def gW(j:Nat)->Real: ...
def gO(j:Nat)->Nat: ...
def gF(j:Nat)->Nat: ...
def gE(i:Nat)->Real: ...
def pos(k:Nat,a:Nat,r:Nat)->Nat: ...
def tier(r:Nat)->Nat: ...
nN=(pK()+1)*pM()
nD=2*pK()+1
rM=pR()+2*pK()
hh=6.448*pP()/pQ()
eta=hh/pM()
g0=sqrt((pP()/pQ())**3/2)
assert 0<pM() and 0<pP() and 2*pF()<pQ() and pO()+pM()<=nN and 80<=pR() and 3*pK()+1<=pR() and 0<pC() and 0<=pU() and 0<pT() and 20*g0**2<=1
def cm(c:Nat,a:Real,b:Real,x:Real,y:Real)->Real:
    return a*x-b*y if c==0 else a*y+b*x
def ca(a:Real,b:Real)->Real:
    return sqrt(a*a+b*b)
def bm(c:Nat,a:Real,b:Real,x:Real,y:Real,e:Real)->Real:
    return ca(a,b)*e if c==2 else cm(c,a,b,x,y)
def ad(a:Nat,b:Nat)->Nat:
    return (a-b)+(b-a)
# The piecewise linear orbital, and its products with its translates.
@table(2*nN+1,2)
def wn(n:Nat,c:Nat)->Real:
    return sum(wD(t,min(n,nN-n),c) for t in range(3)) if 0<n and n<nN else 0
def wl(a:Nat,n:Nat,s:Nat,c:Nat)->Real:
    return wn(n-s,c) if a==0 else wn(n+1-s,c)-wn(n-s,c)
def wp(e:Nat,n:Nat,a:Nat,b:Nat,c:Nat)->Real:
    return cm(c,wl(a,n,0,0),wl(a,n,0,1),wl(b,n+pK()*pM(),e*pM(),0),-wl(b,n+pK()*pM(),e*pM(),1))
def ov(e:Nat,c:Nat)->Real:
    return sum(6*wp(e,n,0,0,c)+3*(wp(e,n,0,1,c)+wp(e,n,1,0,c))+2*wp(e,n,1,1,c) for n in range(nN))
assert 0<ov(pK(),0) and all(ov(e,1)==0 and (e==pK() or ov(e,0)==0) for e in range(nD))
kap=6/(ov(pK(),0)*eta)
@table(nD,nN,4,2)
def sC(e:Nat,n:Nat,a:Nat,c:Nat)->Real:
    return kap*(wp(e,n,0,0,c) if a==0 else wp(e,n,0,1,c)+wp(e,n,1,0,c) if a==1 else wp(e,n,1,1,c) if a==2 else 0)
def bC(e:Nat,n:Nat,a:Nat,c:Nat)->Real:
    return 1/hh if c==0 and a==0 and e==pK() and pO()<=n and n<pO()+pM() else 0
def iC(e:Nat,n:Nat,a:Nat,c:Nat)->Real:
    return eta/(real(a)+1)*(sC(e,n,a,c)-bC(e,n,a,c))
def eC(e:Nat,n:Nat,a:Nat,c:Nat)->Real:
    return sum(iC(e,k,b,c) for k in range(n) for b in range(3)) if a==0 else iC(e,n,a-1,c)
@table(3,3,nD,pM(),4,2)
def uC(j:Nat,k:Nat,e:Nat,n:Nat,a:Nat,c:Nat)->Real:
    return sum(bC(e,n+i*pM(),a,c) if k<j else eC(e,n+i*pM(),a,c) if k==j else sC(e,n+i*pM(),a,c) for i in range(pK()+1))
@table(nD,2)
def tC(e:Nat,c:Nat)->Real:
    return 1/eta*sum(sC(e,n,2,c) for n in range(nN))
def am(e:Nat,n:Nat)->Real:
    def f(x:Real,y:Real)->Real:
        return ca(sC(e,n,0,0)+x*sC(e,n,1,0)+y*sC(e,n,2,0),sC(e,n,0,1)+x*sC(e,n,1,1)+y*sC(e,n,2,1))
    return max(f(0,0),max(f(1/2,0),f(1,1)))
def l0(e:Nat)->Real:
    return eta*sum(am(e,n) for n in range(nN))
def l1(e:Nat)->Real:
    return eta*sum(am(e,n)*(eta*(abs(n+1/2-(real(e)+1)*pM()/2)+1/2)) for n in range(nN))
def lS(e:Nat)->Real: ...
assert all(am(e,n)<=lS(e) for e in range(nD) for n in range(nN))
sL=sum(l0(e) for e in range(nD))
# 1/r as a sum of Gaussians.
@table(1001)
def qM(k:Nat)->Real:
    return 3 if k==0 else (2*real(k)*qM(k-1)-(15/16)**k)/(2*real(k)+1)
def qA(i:Nat)->Real:
    return pT()*real(4)**i
assert all(gO(j)<nO() and 0<=gW(j) and qA(gO(j))<=gT(j) and gT(j)<=4*qA(gO(j)) for j in range(nG()))
assert all(abs(qA(i)*qM(k)-sqrt(pi)/2*sum(gW(j)*(1-(gT(j)/qA(i))**2/16)**k if gO(j)==i else 0 for j in range(nG())))<=gE(i)*(63/64)**k for i in range(nO()) for k in range(1000))
assert all((qA(i)*3+sqrt(pi)/2*sum(gW(j) if gO(j)==i else 0 for j in range(nG())))*(20/21)**1000<=gE(i) for i in range(nO()))
de1=2/sqrt(pi)*(pT()+sum(gE(i) if qA(i)<1 else 0 for i in range(nO())))
de2=pi/qA(nO())**2+2/sqrt(pi)*sum((0 if qA(i)<1 else gE(i))*(sqrt(pi)/(qA(i)/2))**3 for i in range(nO()))
# Integrals in one dimension.
def aK(t:Real,k:Nat,x:Real)->Real:
    return exp(-(t*x)**2) if k==0 else sqrt(pi)/2/t*erf(t*x) if k==1 else (x*aK(t,k-1,x)+aK(t,k-2,x)/(2*t**2))/(real(k)-1)
@table(nG(),rM*pM()+2*nN+2,7)
def tK(j:Nat,z:Nat,k:Nat)->Real:
    return aK(gT(j)*eta,k,real(z)-nN-1)
def oK(j:Nat,z:Nat,b:Nat,k:Nat)->Real:
    return tK(j,z+1,k+1)-(tK(j,z,k+1) if b==0 else tK(j,z+1,k+2)-tK(j,z,k+2) if b==1 else 2*(tK(j,z+1,k+2)-tK(j,z+1,k+3)+tK(j,z,k+3)))
@table(nG(),rM*pM()+2*nN,3,3)
def mK(j:Nat,z:Nat,a:Nat,b:Nat)->Real:
    return (oK(j,z+1,b,1) if a==0 else oK(j,z+1,b,2)-oK(j,z,b,2) if a==1 else 2*(oK(j,z+1,b,3)-oK(j,z,b,3)-oK(j,z,b,2)))-oK(j,z,b,1)
@table(nD,nD,2,2*nN,3,3)
def xC(e:Nat,f:Nat,c:Nat,z:Nat,a:Nat,b:Nat)->Real:
    return sum(cm(c,sC(e,n,a,0),sC(e,n,a,1),sC(f,k,b,0),sC(f,k,b,1)) if z==k+nN-n else 0 for n in range(nN) for k in range(nN))
@table(nD,nD,rM+1,nG(),2)
def iT(e:Nat,f:Nat,r:Nat,j:Nat,c:Nat)->Real:
    return eta*eta*sum(mK(j,r*pM()+z,a,b)*xC(e,f,c,z,a,b) for z in range(2*nN) for a in range(3) for b in range(3))
def iS(j:Nat,e:Nat,f:Nat,a:Nat,b:Nat,c:Nat)->Real:
    return iT(e,f,a-b,j,c) if b<=a else iT(2*pK()-e,2*pK()-f,b-a,j,c)
@table(nD,nD,rM+1,nG())
def aT(e:Nat,f:Nat,r:Nat,j:Nat)->Real:
    return ca(iT(e,f,r,j,0),iT(e,f,r,j,1))
def aS(j:Nat,e:Nat,f:Nat,a:Nat,b:Nat)->Real:
    return aT(e,f,a-b,j) if b<=a else aT(2*pK()-e,2*pK()-f,b-a,j)
# The Fermi sea, the phase, and the envelope of the connected correlations.
def occ(a:Nat,b:Nat,c:Nat)->Nat:
    return 1 if a*a+b*b+c*c<thr(a+b+c) else 0
def mlt(a:Nat)->Nat:
    return 1 if a==0 else 2
assert 2*sum(mlt(a)*sum(mlt(b)*sum(mlt(c)*occ(a,b,c) for c in range(pF()+1)) for b in range(pF()+1)) for a in range(pF()+1))==pP()**3
rG=pR()+2*pJ()+1
@table(rG,pF()+1)
def gc(x:Nat,a:Nat)->Real:
    return mlt(a)*cos(2*real(a)*(pi*x/pQ()))*(1 if x==0 else sin(pi*x/pQ())/(pi*x/pQ()))/pQ()
@table(rG,pF()+1,pF()+1)
def ga(z:Nat,a:Nat,b:Nat)->Real:
    return sum(gc(z,c)*occ(a,b,c) for c in range(pF()+1))
@table(rG,rG,pF()+1)
def gb(y:Nat,z:Nat,a:Nat)->Real:
    return sum(gc(y,b)*ga(z,a,b) for b in range(pF()+1))
@table(rG,rG,rG)
def gI(x:Nat,y:Nat,z:Nat)->Real:
    return sum(gc(x,a)*gb(y,z,a) for a in range(pF()+1))
def jv(a:Nat,b:Nat,c:Nat)->Nat:
    return min(700,jD(a*a+b*b+c*c,a+b+c)) if a*a+b*b+c*c<(pJ()+1)*(pJ()+1) else 0
def jo(a:Nat,b:Nat,c:Nat)->Nat:
    return jv(ad(a,pJ()),ad(b,pJ()),ad(c,pJ()))
assert all(jo(bo(t,0),bo(t,1),bo(t,2))!=0 and bi(bo(t,0),bo(t,1),bo(t,2))==t for t in range(nJ()))
assert all(jo(a,b,c)==0 or (bi(a,b,c)<nJ() and bo(bi(a,b,c),0)==a and bo(bi(a,b,c),1)==b and bo(bi(a,b,c),2)==c) for a in range(2*pJ()+1) for b in range(2*pJ()+1) for c in range(2*pJ()+1))
@table(nJ())
def jt(t:Nat)->Real:
    return jo(bo(t,0),bo(t,1),bo(t,2))/1024
def sf(x:Nat,t:Nat,a:Nat)->Nat:
    return ad(x+bo(t,a),pJ())
@table(rG,rG,rG)
def gS(x:Nat,y:Nat,z:Nat)->Real:
    return gI(x,y,z)**2
@table(rG-pJ(),rG-pJ(),rG-pJ())
def jg(x:Nat,y:Nat,z:Nat)->Real:
    return sum(jt(t)*gS(sf(x,t,0),sf(y,t,1),sf(z,t,2)) for t in range(nJ()))
cq=g0*g0/pC()
ce=1+pU()*pU()/pC()
ct=3/2*(g0*pU()/pC())**2
def bc(a:Real,b:Real,c:Real,d:Real,e:Real)->Real:
    return 4*cq**2*a+8*cq**3*b+25/9*c+(10/3*cq*ce+25/9*ct)*d+(8*cq**2*ce**3+40/3*cq*ce*ct+50/9*ct**2)*e
@table(pR()+1,pR()+1,pR()+1)
def bI(x:Nat,y:Nat,z:Nat)->Real:
    return bc(jv(x,y,z)/1024,sum(jt(t)*(jv(sf(x,t,0),sf(y,t,1),sf(z,t,2))/1024) for t in range(nJ())),gS(x,y,z),2*jg(x,y,z),sum(jt(t)*jg(sf(x,t,0),sf(y,t,1),sf(z,t,2)) for t in range(nJ())))
def hs(p:Nat)->Real:
    return sum(jt(s)**p*sum(jt(t)**p*gI(ad(bo(s,0),bo(t,0)),ad(bo(s,1),bo(t,1)),ad(bo(s,2),bo(t,2)))**2 for t in range(nJ())) for s in range(nJ()))
assert sqrt(hs(1))<pU()**2/2 and sqrt(hs(2))<(1-pC())/4
sJ=sum(jt(t) for t in range(nJ()))
sB=bc(sJ,sJ*sJ,g0**2,2*(sJ*g0**2),sJ*(sJ*g0**2))
tau=1/10**18
def a1(j:Nat,s:Nat,a:Nat,b:Nat)->Real:
    return aS(j,pK(),pK(),a,b) if s==4 else sum(aS(j,e,f,a+(s%2*e+s//2*pK()),b+(s%2*pK()+s//2*f)) for e in range(nD) for f in range(nD))
@table(nG(),5,pR()+1)
def a2(j:Nat,s:Nat,n:Nat)->Real:
    return a1(j,s,n,0)+(0 if n==0 else a1(j,s,0,n))
def a3(s:Nat)->Real:
    return sum(gW(j)*sum(a2(j,s,x)*sum(a2(j,s,y)*sum(a2(j,s,z)*(bI(x,y,z)+tau) for z in range(pR()+1)) for y in range(pR()+1)) for x in range(pR()+1)) for j in range(nG()))
eNear=show(sum(a3(s) for s in range(4))-4*a3(4))
def lc(j:Nat,e:Nat)->Real:
    return l0(e) if gF(j)==0 or e==pK() else 3/2*gT(j)*l1(e)
def lx(j:Nat)->Real:
    return exp(-(gT(j)*((real(pR())-(3*pK()+1))*hh))**2) if gF(j)==0 else 1
wF=sum(gW(j)*lx(j)*(sum(lc(j,e) for e in range(nD))**6-lc(j,pK())**6) for j in range(nG()))
bN=sum(mlt(x)*sum(mlt(y)*sum(mlt(z)*(bI(x,y,z)-tau) for z in range(pR()+1)) for y in range(pR()+1)) for x in range(pR()+1))
wE=sL**3*(de1*sL**3+de2*sum(lS(e) for e in range(nD))**3)
# Unused by the proof: freeing one large table makes malloc keep its memory, which speeds up the inner tables below.
def warm(n:Nat)->Nat:
    @table(n)
    def t(i:Nat)->Nat:
        return i
    return t(n-1)
warmed=warm(4000000)
# Fixed point: the natural number a stands for a/2^26-1.
ulp=1/67108864
ep=3/4*ulp
def val(a:Nat)->Real:
    return a*ulp-1
def qs(k:Nat,x:Real)->Nat:
    return 0 if k==0 else 2**(k-1)+qs(k-1,x-2**(k-1)) if 2**(k-1)<=x else qs(k-1,x)
def qz(x:Real)->Nat:
    return min(134217728,qs(28,(x+1)/ulp+1/2))
@table(81,81,81)
def gq(x:Nat,y:Nat,z:Nat)->Nat:
    return qz(20*gI(x,y,z))
assert all(abs(val(gq(x,y,z))-20*gI(x,y,z))<ep for x in range(81) for y in range(81) for z in range(81))
@table(4096000)
def gf(t:Nat)->Nat:
    return gq(ad(t//25600,80),ad(t//160%160,80),ad(t%160,80))
def dR(a:Nat,c:Nat)->Real:
    return cos((real(a)-1400)/1024)-1 if c==0 else sin((real(a)-1400)/1024)
@table(2801,2)
def dq(a:Nat,c:Nat)->Nat:
    return qz(dR(a,c))
assert all(abs(dR(a,c))<=1 and abs(val(dq(a,c))-dR(a,c))<=ep for a in range(2801) for c in range(2))
def sm(a:Nat,b:Nat)->Nat:
    return a*b+9007199254740992-67108864*(a+b)
def ml(a:Nat,b:Nat)->Nat:
    return sm(a,b)//67108864
def rd(a:Nat,n:Nat,b:Nat)->Nat:
    return min(134217728,(a+(n+20)*4503599627370496-67108864*b)//1342177280)
def rv(a:Nat,n:Nat,b:Nat)->Real:
    return (a*ulp-b)*ulp+n
def cq2(c:Nat,a:Nat,b:Nat,x:Nat,y:Nat)->Nat:
    return ml(a,x)+67108864-ml(b,y) if c==0 else ml(a,y)+ml(b,x)-67108863
def fin(ar:Real,ai:Real,th:Real,tr:Real,ti:Real,et:Real,hr:Real,hi:Real,eh:Real)->Real:
    return exp(2*tr)*cm(0,cos(th+2*ti),sin(th+2*ti),cm(0,ar,ai,hr,hi),cm(1,ar,ai,hr,hi))+ca(ar,ai)*(eh+max(1,exp(2*tr))*(2*et)*ca(hr,hi))
def pk(a:Nat,b:Nat)->Nat:
    return a+4294967296*b
def cp(r:Nat,i:Nat,a:Nat)->Nat:
    return pos(i//nJ(),a,r)+bo(i%nJ(),a)
def fp(r:Nat,k:Nat)->Nat:
    return 25600*(pos(k,0,r)+pJ())+160*(pos(k,1,r)+pJ())+(pos(k,2,r)+pJ())
def jc(r:Nat,i:Nat,k:Nat)->Nat:
    return jv(ad(cp(r,i,0),pos(k,0,r)+pJ()),ad(cp(r,i,1),pos(k,1,r)+pJ()),ad(cp(r,i,2),pos(k,2,r)+pJ()))
def ac(r:Nat,i:Nat)->Nat:
    return jc(r,i,0)+jc(r,i,2)+1400-(jc(r,i,1)+jc(r,i,3))
def kc(r:Nat,i:Nat)->Nat:
    return 1 if sum(jc(r,i,k) for k in range(i//nJ()))==0 and ac(r,i)!=1400 else 0
def pd(r:Nat,k:Nat,l:Nat,a:Nat)->Nat:
    return ad(pos(k,a,r),pos(l,a,r))
def jp(r:Nat,k:Nat,l:Nat)->Real:
    return jv(pd(r,k,l,0),pd(r,k,l,1),pd(r,k,l,2))/1024
# An upper bound on the real part of (ar + i ai) times an element of the one-body (mode 0) or two-body density matrix.
def ker(r:Nat,mode:Nat,ar:Real,ai:Real)->Real:
    @table(4*nJ())
    def kp(i:Nat)->Nat:
        return kc(r,i)
    n=sum(kp(i) for i in range(4*nJ()))
    @table(nJ()//8+1)
    def blk(b:Nat)->Nat:
        return sum(kp(i) for i in range(32*b))
    @table(4*nJ())
    def pre(i:Nat)->Nat:
        return blk(i//32)+sum(kp(i//32*32+t) for t in range(i%32))
    @table(n)
    def sb(k:Nat)->Nat:
        return 32*sum(1 if blk(b+1)<=k else 0 for b in range(nJ()//8))
    @table(n)
    def sel(k:Nat)->Nat:
        return sb(k)+sum(1 if sb(k)+t+1<4*nJ() and pre(sb(k)+t+1)<=k else 0 for t in range(31))
    bad=sum(0 if sel(k)<4*nJ() and kp(sel(k))==1 and pre(sel(k))==k else 1 for k in range(n))
    @table(n)
    def fl(i:Nat)->Nat:
        return 25600*cp(r,sel(i),0)+160*cp(r,sel(i),1)+cp(r,sel(i),2)
    @table(2,n)
    def D(c:Nat,i:Nat)->Nat:
        return dq(ac(r,sel(i)),c)
    def G(i:Nat,j:Nat)->Nat:
        return gf(fl(i)+2060880-fl(j))
    def P(i:Nat,k:Nat)->Nat:
        return gf(fl(i)+2060880-fp(r,k))
    # Two entries are packed in each word, which halves the number of table lookups.
    @table(n,n//2)
    def G2(i:Nat,k:Nat)->Nat:
        return pk(G(i,2*k),G(i,2*k+1))
    @table(2,n//2)
    def D2(c:Nat,k:Nat)->Nat:
        return pk(D(c,2*k),D(c,2*k+1))
    def p1(a:Nat)->Nat:
        return a%4294967296+a//4294967296
    def p2(a:Nat,b:Nat)->Nat:
        return (a%4294967296)*(b%4294967296)+(a//4294967296)*(b//4294967296)
    def ms(a:Nat,b:Nat)->Nat:
        return a*b+9007199254740992-67108864*(a+b)
    def p3(a:Nat,b:Nat,c:Nat)->Nat:
        return ms(a%4294967296,ms(b%4294967296,c%4294967296)//67108864)+ms(a//4294967296,ms(b//4294967296,c//4294967296)//67108864)
    def p4(a:Nat,b:Nat)->Nat:
        return p3(a,b,b)
    @table(n)
    def sG(i:Nat)->Nat:
        return sum(p1(G2(i,k)) for k in range(n//2))+n%2*G(i,n-1)
    el=sum(ad(D(0,i),67108864)+ad(D(1,i),67108864)+2 for i in range(n))*ulp
    nw=0 if tier(r)<3 else n
    def Y(c:Nat,j:Nat,k:Nat)->Nat:
        return ml(D(c,k),G(j,k))
    @table(2*nw,n//2)
    def Y2(j:Nat,k:Nat)->Nat:
        return pk(Y(j%2,j//2,2*k),Y(j%2,j//2,2*k+1))
    @table(2,nw)
    def sY(c:Nat,j:Nat)->Nat:
        return sum(p1(Y2(2*j+c,k)) for k in range(n//2))+n%2*Y(c,j,n-1)
    @table(2,nw,nw)
    def W(c:Nat,i:Nat,j:Nat)->Nat:
        return rd(sum(p2(G2(i,k),Y2(2*j+c,k)) for k in range(n//2))+n%2*(G(i,n-1)*Y(c,j,n-1)),n,sG(i)+sY(c,j)) if j<=i else 0
    def B(a:Nat,i:Nat,j:Nat)->Nat:
        return G(i,j) if a==2 else W(a,i,j) if j<=i else W(a,j,i)
    @table(3,nw,n//2)
    def B2(a:Nat,i:Nat,k:Nat)->Nat:
        return pk(B(a,i,2*k),B(a,i,2*k+1))
    @table(2,n)
    def U0(c:Nat,i:Nat)->Real:
        return (sum(p4(D2(c,k),G2(i,k)) for k in range(n//2))+n%2*sm(D(c,n-1),ml(G(i,n-1),G(i,n-1))))*ulp*ulp-n
    @table(3,2,2,nw)
    def U(a:Nat,b:Nat,c:Nat,i:Nat)->Real:
        return (sum(p3(D2(c,k),B2(a,i,k),B2(b,i,k)) for k in range(n//2))+n%2*sm(D(c,n-1),ml(B(a,i,n-1),B(b,i,n-1))))*ulp*ulp-n if b<=a else 0
    @table(2,n)
    def d(c:Nat,i:Nat)->Real:
        return val(D(c,i))
    @table(2,2)
    def Q0(e:Nat,c:Nat)->Real:
        return sum(d(e,i)*U0(c,i) for i in range(n))/400
    @table(0 if tier(r)<3 else 3,2,2,2)
    def Q(a:Nat,b:Nat,e:Nat,c:Nat)->Real:
        return sum(d(e,i)*U(a,b,c,i) for i in range(n))/400
    eq=el*(el*(2*((real(n)*5/20+2)*ep)+2*ep)+4*real(n)*ep)/400
    def q(a:Nat,b:Nat,s:Real,c:Nat)->Real:
        return Q(a,b,0,0)-Q(a,b,1,1) if c==0 else s*(Q(a,b,0,1)+Q(a,b,1,0))
    def t4(s:Real,c:Nat)->Real:
        return q(0,0,s,c)-q(1,1,s,c)+2*(-q(1,0,s,1) if c==0 else q(1,0,s,0))
    def T(c:Nat)->Real:
        return g0**2*sum(d(c,i) for i in range(n))-(Q0(0,0)-Q0(1,1) if c==0 else Q0(0,1)+Q0(1,0))/2+(0 if tier(r)<3 else (q(2,0,1,c)+(-q(2,1,1,1) if c==0 else q(2,1,1,0)))/3-t4(1,c)/4)
    et=g0**2*(n*(2*ep))+13/6*eq+(sqrt(Q0(0,0)+Q0(1,1)+eq)**3/pC()/3 if tier(r)<3 else sqrt(sqrt(t4(-1,0)+4*eq))**5/pC()/5)
    @table(2,2,n)
    def z0(p:Nat,c:Nat,i:Nat)->Nat:
        return ml(D(c,i),P(i,2*p+1))
    @table(2,2)
    def s1(p:Nat,c:Nat)->Nat:
        return 0 if tier(r)<1 else sum(z0(p,c,j) for j in range(n))
    @table(4,0 if tier(r)<1 else n//2)
    def w1(p:Nat,k:Nat)->Nat:
        return pk(z0(p//2,p%2,2*k),z0(p//2,p%2,2*k+1))
    @table(2,2,0 if tier(r)<1 else n)
    def v1(p:Nat,c:Nat,i:Nat)->Nat:
        return (P(i,2*p+1) if c==0 else 67108864)+67108864-rd(sum(p2(G2(i,k),w1(2*p+c,k)) for k in range(n//2))+n%2*(G(i,n-1)*z0(p,c,n-1)),n,sG(i)+s1(p,c))
    @table(2,2,n)
    def z1(p:Nat,c:Nat,i:Nat)->Nat:
        return z0(p,c,i) if tier(r)<1 else cq2(c,D(0,i),D(1,i),v1(p,0,i),v1(p,1,i))
    @table(2,2)
    def s2(p:Nat,c:Nat)->Nat:
        return 0 if tier(r)<2 else sum(z1(p,c,j) for j in range(n))
    @table(4,0 if tier(r)<2 else n//2)
    def w2(p:Nat,k:Nat)->Nat:
        return pk(z1(p//2,p%2,2*k),z1(p//2,p%2,2*k+1))
    @table(2,2,0 if tier(r)<2 else n)
    def v2(p:Nat,c:Nat,i:Nat)->Nat:
        return (P(i,2*p+1) if c==0 else 67108864)+67108864-rd(sum(p2(G2(i,k),w2(2*p+c,k)) for k in range(n//2))+n%2*(G(i,n-1)*z1(p,c,n-1)),n,sG(i)+s2(p,c))
    @table(2,2,n)
    def z2(p:Nat,c:Nat,i:Nat)->Nat:
        return z1(p,c,i) if tier(r)<2 else cq2(c,D(0,i),D(1,i),v2(p,0,i),v2(p,1,i))
    @table(2,2)
    def s3(p:Nat,c:Nat)->Nat:
        return 0 if tier(r)<3 else sum(z2(p,c,j) for j in range(n))
    @table(4,0 if tier(r)<3 else n//2)
    def w3(p:Nat,k:Nat)->Nat:
        return pk(z2(p//2,p%2,2*k),z2(p//2,p%2,2*k+1))
    @table(2,2,0 if tier(r)<3 else n)
    def v3(p:Nat,c:Nat,i:Nat)->Nat:
        return (P(i,2*p+1) if c==0 else 67108864)+67108864-rd(sum(p2(G2(i,k),w3(2*p+c,k)) for k in range(n//2))+n%2*(G(i,n-1)*z2(p,c,n-1)),n,sG(i)+s3(p,c))
    @table(2,2,n)
    def z3(p:Nat,c:Nat,i:Nat)->Nat:
        return z2(p,c,i) if tier(r)<3 else cq2(c,D(0,i),D(1,i),v3(p,0,i),v3(p,1,i))
    @table(2,2)
    def s4(p:Nat,c:Nat)->Nat:
        return 0 if tier(r)<4 else sum(z3(p,c,j) for j in range(n))
    … (34 more lines like those above)
    def z7(p:Nat,c:Nat,i:Nat)->Nat:
        return min(134217728,z6(p,c,i))
    @table(4,n//2)
    def w7(p:Nat,k:Nat)->Nat:
        return pk(z7(p//2,p%2,2*k),z7(p//2,p%2,2*k+1))
    @table(2,2)
    def sz(p:Nat,c:Nat)->Nat:
        return sum(z7(p,c,j) for j in range(n))
    @table(2,2,n)
    def v(p:Nat,c:Nat,i:Nat)->Real:
        return (val(P(i,2*p+1)) if c==0 else 0)-0.05*rv(sum(p2(G2(i,k),w7(2*p+c,k)) for k in range(n//2))+n%2*(G(i,n-1)*z7(p,c,n-1)),n,sG(i)+sz(p,c))
    @table(2)
    def ev(p:Nat)->Real:
        return ep*(1+sum(ad(z7(p,0,i),67108864)+ad(z7(p,1,i),67108864) for i in range(n))*ulp/20)
    @table(2,2,2)
    def g(k:Nat,p:Nat,c:Nat)->Real:
        return ((val(gf(fp(r,2*k)+2060880-fp(r,2*p+1))) if c==0 else 0)-0.05*rv(sum(P(j,2*k)*z7(p,c,j) for j in range(n)),n,sum(P(j,2*k) for j in range(n))+sz(p,c)))/20
    @table(2)
    def eg(p:Nat)->Real:
        return (cq*(sum(abs(val(z7(p,c,i))-cm(c,d(0,i),d(1,i),v(p,0,i),v(p,1,i))) for i in range(n) for c in range(2))+2*ep*sum(abs(v(p,c,i)) for i in range(n) for c in range(2))+el*ev(p))+ev(p))/20
    def gg(k:Nat,l:Nat,c:Nat)->Real:
        return eg(0)*eg(1)+eg(0)*ca(g(l,1,0),g(l,1,1))+ca(g(k,0,0),g(k,0,1))*eg(1) if c==2 else cm(c,g(k,0,0),g(k,0,1),g(l,1,0),g(l,1,1))
    return ca(ar,ai)*(6*cq*cq+2*cq) if bad!=0 else fin(ar,ai,0,T(0),T(1),et,2*g(0,0,0),2*g(0,0,1),2*eg(0)) if mode==0 else fin(ar,ai,jp(r,2,0)-jp(r,3,1),T(0),T(1),et,4*gg(0,1,0)-2*gg(1,0,0),4*gg(0,1,1)-2*gg(1,0,1),4*gg(0,1,2)+2*gg(1,0,2))
assert all(pos(k,a,r)+2*pJ()<pos(l,a,r)+80 and (k//2!=l//2 or pos(k,a,r)<=pos(l,a,r)+pK()) for r in range(nR()+nD**3) for k in range(4) for l in range(4) for a in range(3))
def row(x:Nat,y:Nat,z:Nat)->Nat:
    return nR()+(x*nD+y)*nD+z
def pe(r:Nat,k:Nat,a:Nat)->Nat:
    return pos(k+1,a,r)+pK()-pos(k,a,r)
assert all(row(x,y,z)<nR()+nD**3 and pe(row(x,y,z),0,0)==x and pe(row(x,y,z),0,1)==y and pe(row(x,y,z),0,2)==z and all(pos(2,a,row(x,y,z))==pos(3,a,row(x,y,z)) for a in range(3)) for x in range(nD) for y in range(nD) for z in range(nD))
@table(nD,nD,nD,2,2)
def m0(x:Nat,y:Nat,z:Nat,c:Nat,s:Nat)->Real:
    return ker(row(x,y,z),0,(1-real(c))*(1-2*real(s)),c*(2*real(s)-1))
@table(nD,nD,nD,3)
def mC(x:Nat,y:Nat,z:Nat,c:Nat)->Real:
    return (m0(x,y,z,0,0)+m0(x,y,z,0,1))/2+(m0(x,y,z,1,0)+m0(x,y,z,1,1))/2 if c==2 else (m0(x,y,z,c,0)-m0(x,y,z,c,1))/2
def kn(c:Nat)->Real:
    def f(e:Nat,b:Nat)->Real:
        return mC(e,pK(),pK(),b)+mC(pK(),e,pK(),b)+mC(pK(),pK(),e,b)
    return sum(bm(c,tC(e,0),tC(e,1),f(e,0),f(e,1),f(e,2)) for e in range(nD))
@table(3,nD,nD,pM(),4,3)
def hA(j:Nat,x:Nat,y:Nat,n:Nat,a:Nat,c:Nat)->Real:
    return sum(bm(c,uC(j,2,e,n,a,0),uC(j,2,e,n,a,1),mC(x,y,e,0),mC(x,y,e,1),mC(x,y,e,2)) for e in range(nD))
@table(3,nD,pM(),4,pM(),4,3)
def hB(j:Nat,x:Nat,k:Nat,b:Nat,n:Nat,a:Nat,c:Nat)->Real:
    return sum(bm(c,uC(j,1,e,k,b,0),uC(j,1,e,k,b,1),hA(j,x,e,n,a,0),hA(j,x,e,n,a,1),hA(j,x,e,n,a,2)) for e in range(nD))
def hC(j:Nat,l:Nat,d:Nat,k:Nat,b:Nat,n:Nat,a:Nat,c:Nat)->Real:
    return sum(bm(c,uC(j,0,e,l,d,0),uC(j,0,e,l,d,1),hB(j,e,k,b,n,a,0),hB(j,e,k,b,n,a,1),hB(j,e,k,b,n,a,2)) for e in range(nD))
@table(3,pM(),pM(),pM())
def hD(j:Nat,l:Nat,k:Nat,n:Nat)->Real:
    return sum(ca(hC(j,l,d,k,b,n,a,0),hC(j,l,d,k,b,n,a,1))+hC(j,l,d,k,b,n,a,2) for d in range(4) for b in range(4) for a in range(4))
hM=pH()+sum(max(0,hD(j,l,k,n)-pH()) for j in range(3) for l in range(pM()) for k in range(pM()) for n in range(pM()))
# One representative of each orbit of the symmetry group, which has 192 elements.
def xr(v:Nat,k:Nat)->Nat:
    return (v+k)%2+2*((v//2+k//2)%2)
def pm(p:Nat,a:Nat)->Nat:
    return (p+(1+p//3)*a)%3
def dig(r:Nat,g:Nat,k:Nat,a:Nat)->Nat:
    x=pos(xr(g//48,k),pm(g//8%6,a),r)
    y=pos(xr(g//48,0),pm(g//8%6,a),r)
    return 64+x-y if g%8//2**a%2==0 else 64+y-x
def code(r:Nat,g:Nat)->Nat:
    return sum(128**(3*k+a)*dig(r,g,k+1,a) for k in range(3) for a in range(3))
assert all((nR()<=r+1 or code(r,0)<code(r+1,0)) and all(code(r,0)<=code(r,g) for g in range(192)) for r in range(nR()))
def cnt(r:Nat)->Nat:
    @table(192)
    def c(g:Nat)->Nat:
        return code(r,g)
    return sum(1 if sum(1 if c(f)==c(g) else 0 for f in range(g))==0 else 0 for g in range(192))
def iR(r:Nat,j:Nat,a:Nat,c:Nat)->Real:
    return iS(j,pe(r,0,a),pe(r,2,a),pos(2,a,r),pos(0,a,r),c)
def wR(r:Nat)->Real:
    return 0 if sum(pd(r,1,0,a)+pd(r,3,2,a) for a in range(3))==0 else sum(gW(j)*prod(aS(j,pe(r,0,a),pe(r,2,a),pos(2,a,r),pos(0,a,r)) for a in range(3)) for j in range(nG()))
def c3(c:Nat,a:Real,b:Real,x:Real,y:Real,u:Real,v:Real)->Real:
    return cm(c,cm(0,a,b,x,y),cm(1,a,b,x,y),u,v)
def vR(r:Nat,c:Nat)->Real:
    return sum(gW(j)*c3(c,iR(r,j,0,0),iR(r,j,0,1),iR(r,j,1,0),iR(r,j,1,1),iR(r,j,2,0),iR(r,j,2,1)) for j in range(nG()))
def mR(r:Nat,k:Nat,c:Nat)->Real:
    return mC(pe(r,k,0),pe(r,k,1),pe(r,k,2),c)
def mm(r:Nat,c:Nat)->Real:
    return cm(c,mR(r,0,0),mR(r,0,1),mR(r,2,0),mR(r,2,1))
def cR(r:Nat,a:Real,b:Real)->Real:
    return ker(r,1,a,b)-cm(0,a,b,mm(r,0),mm(r,1))+ca(a,b)*(mR(r,0,2)*mR(r,2,2)+mR(r,0,2)*ca(mR(r,2,0),mR(r,2,1))+ca(mR(r,0,0),mR(r,0,1))*mR(r,2,2))
def sR(r:Nat)->Real:
    return max(0,wR(r)*sum(bI(pd(r,2+s//2,s%2,0),pd(r,2+s//2,s%2,1),pd(r,2+s//2,s%2,2))-tau for s in range(4))-cR(r,vR(r,0),vR(r,1)))
def gR(r:Nat)->Real:
    return cnt(r)*sR(r)
@table(1024,nR()//1024+1)
def gX(a:Nat,b:Nat)->Real:
    return gR(a+1024*b) if a+1024*b<nR() else 0
gain=show(sum(gX(r%1024,r//1024) for r in range(nR())))
eTwo=eNear+4*show(wF*(sB-bN))+4*show(wE*sB)-gain
upb=show((show(kn(0)+kn(2))+eTwo+show(12*pi*hh**3*hM**2))/(4*g0**2))
assert upb<-0.05860571
```

The certificate's arrays, by value or by size: dF: 3 × 4 × 15 × 15 × 15; dD: 3 × 2 × 15; dS: 3 × 2 × 33; dW: 3 × 1 × 29; dW2 = [[[-6.300725721203348e-06]], [[0.0]], [[0.0]]]; dW3 = [[[3.547121222324488e-06]], [[0.0]], [[0.0]]]; dM: 3 × 2 × 49 × 49 × 49; dZ: 3 × 2 × 49 × 49 × 49; par = [0.2777386599132654, 2.9253628670761238e-06, 1e-50]; pK = 5; pM = 10; pO = 25; pP = 176; pQ = 391; pF = 90; pJ = 2; pR = 155; nJ = 81; nG = 206; nO = 25; pC = 0.7663094344951187; pU = 0.6583119488705096; pT = 1.1641532182693481e-10; pH = 2.2e-05; wD: 3 × 31 × 2; jD: 9 × 7; thr: 271; bo: 81 × 3; bi: 5 × 5 × 5; gT: 206; gW: 206; gO: 206; gF: 206; gE: 25; lS: 11; nR = 914370; pos: 4 × 3 × 915701; tier: 915701.

The calls to `show` printed:

```text
[6.357239415983367276836187e-12 +/- 1.45e-21]
[8.057599427144992347908920e-12 +/- 1.56e-21]
[-0.09498601226932195491186749 +/- 1.64e-27]
[4.340468121359526908792013 +/- 4.75e-25]
[4.365640258803854343777385 +/- 2.45e-25]
[1.310680489741912860543696e-6 +/- 1.90e-31]
[1.302178035547670152584430e-5 +/- 4.06e-30]
[4.461278116371294917896730e-7 +/- 2.75e-32]
[0.01442436163485810059676563 +/- 4.12e-27]
[-0.05860571539648356683859684 +/- 2.39e-27]
```

## Proof

Comments that start with `-->` or `/->` are Lean's own output: what is new in the first goal and its hypotheses before the next tactic, apart from very long entries. In them, … is a subterm that hasn't changed since that goal or hypothesis was last shown.

```lean
def FactsL : Prop :=
  (∀ «n» : ℕ, «n» < (1200000 : ℕ) → ((((Numerics.«upx64» (0 : ℕ) (-((1 : ℝ))) (((Nat.cast «n» : ℝ) * ((1 : ℝ) / (200000 : ℝ))) ^ (2 : ℕ)) (((((Nat.cast «n» : ℝ)) + (1 : ℝ)) * ((1 : ℝ) / (200000 : ℝ))) ^ (2 : ℕ))) + (Numerics.«upx65» (0 : ℕ) (-((1 : ℝ))) (((Nat.cast «n» : ℝ) * … (the rest restates the numerics in Lean)
def FactsU : Prop :=
  (((0 : ℕ) < (Numerics.«pM»)) ∧ (((0 : ℕ) < (Numerics.«pP»)) ∧ ((((2 : ℕ) * (Numerics.«pF»)) < (Numerics.«pQ»)) ∧ ((((Numerics.«pO») + (Numerics.«pM»)) ≤ Numerics.«nN») ∧ (((80 : ℕ) ≤ (Numerics.«pR»)) ∧ (((((3 : ℕ) * (Numerics.«pK»)) + (1 : ℕ)) ≤ (Numerics.«pR»)) ∧ (((0 : ℝ) < … (the rest restates the numerics in Lean)
set_option autoImplicit false

/-! Part B1 -/
noncomputable section
set_option maxRecDepth 512
namespace Jel
open MeasureTheory Filter Topology Real
open scoped RealInnerProductSpace

def ex (x : ℝ) : ℂ := Complex.exp (x * Complex.I)
@[simp] lemma norm_ex (x) : ‖ex x‖ = 1 := by simp [ex]
@[simp] lemma ex_zero : ex 0 = 1 := by simp [ex]
lemma ex_add (x y) : ex (x + y) = ex x * ex y := by simp [ex, add_mul, Complex.exp_add]
lemma conj_ex (x) : starRingEnd ℂ (ex x) = ex (-x) := by simp [ex, ← Complex.exp_conj]
@[fun_prop] lemma cont_ex : Continuous ex := by unfold ex; fun_prop
@[simp] lemma ex_re (x) : (ex x).re = cos x := by simp [ex]
@[simp] lemma ex_im (x) : (ex x).im = sin x := by simp [ex]

def FM (μ : Measure Space) (f : Space → ℂ) (k : Space) : ℂ := ∫ x, ex ⟪k, x⟫ * f x ∂μ
abbrev FT := FM volume
lemma FM_neg (μ) (f : Space → ℝ) (k) : FM μ (f ·) (-k) = starRingEnd ℂ (FM μ (f ·) k) := by
  simp [FM, ← integral_conj, conj_ex]
lemma FM_le (μ f k) : ‖FM μ f k‖ ≤ ∫ x, ‖f x‖ ∂μ :=
  (norm_integral_le_integral_norm _).trans (by simp)
lemma FM_cont {μ f} (h : Integrable f μ) : Continuous (FM μ f) :=
  continuous_of_dominated (fun k => by have := h.1; fun_prop) (fun k => by simp) h.norm
    (ae_of_all _ fun x => by fun_prop)
lemma int_ex {α} [MeasurableSpace α] {μ : Measure α} {f : α → ℂ} (h : Integrable f μ) {g : α → ℝ}
    (hg : Measurable g) : Integrable (fun x => ex (g x) * f x) μ :=
  h.bdd_mul (c := 1) (cont_ex.measurable.comp hg).aestronglyMeasurable (by simp)

def Spec (w m : Space → ℝ) : Prop := Integrable m ∧ ∀ x, (w x : ℂ) = FT (m ·) x
variable {w m w' m' : Space → ℝ}
lemma Spec.add (h : Spec w m) (h' : Spec w' m') : Spec (fun x => w x + w' x) (fun x => m x + m' x) :=
  ⟨h.1.add h'.1, fun x => by
    --> ⊢ ↑((fun x => w x + w' x) x) = FT (fun x => ↑((fun x => m x + m' x) x)) x
    simp only [Complex.ofReal_add, h.2, h'.2, FM, mul_add]
    --> ⊢ ∫ (x_1 : Space), ex ⟪x, x_1⟫ * ↑(m x_1) ∂volume + ∫ (x_1 : Space), ex ⟪x, x_1⟫ * ↑(m' x_1) ∂volume = ∫ (x_1 : Space), ex ⟪x, x_1⟫ * ↑(m x_1) + ex ⟪x, x_1⟫ * ↑(m' x_1) ∂volume
    exact (integral_add (int_ex h.1.ofReal (by fun_prop)) (int_ex h'.1.ofReal (by fun_prop))).symm⟩
lemma Spec.smul (h : Spec w m) (c : ℝ) : Spec (fun x => c * w x) (fun x => c * m x) :=
  ⟨h.1.const_mul c, fun x => by
    --> ⊢ ↑((fun x => c * w x) x) = FT (fun x => ↑((fun x => c * m x) x)) x
    simp only [Complex.ofReal_mul, h.2, FM, ← integral_const_mul, mul_left_comm]⟩
lemma Spec.cont (h : Spec w m) : Continuous w :=
  (Complex.continuous_re.comp (FM_cont h.1.ofReal)).congr fun x => (congrArg Complex.re (h.2 x)).symm
lemma Spec.bdd (h : Spec w m) (x) : ‖w x‖ ≤ ∫ k, ‖m k‖ := by
  simpa [← h.2] using FM_le volume (m ·) x
lemma Spec.even (h : Spec w m) (x) : w (-x) = w x := by
  simpa [← h.2] using FM_neg volume m x
lemma Spec.zero (h : Spec w m) : ∫ k, m k = w 0 := by
  simpa [FM, integral_complex_ofReal] using (h.2 0).symm
lemma Spec.bil (h : Spec w m) {μ ν : Measure Space} [SFinite μ] [SFinite ν] {f g : Space → ℂ}
    (hf : Integrable f μ) (hg : Integrable g ν) :
    ∫ p, w (p.1 - p.2) * (f p.1 * g p.2) ∂μ.prod ν = ∫ k, m k * (FM μ f k * FM ν g (-k)) := by
  simp only [h.2, FM, ← integral_prod_mul]
  --> ⊢ ∫ (p : Space × Space), (∫ (x : Space), ex ⟪p.1 - p.2, x⟫ * ↑(m x) ∂volume) * (f p.1 * g p.2) ∂μ.prod ν = ∫ (k : Space), ↑(m k) * ∫ (z : Space × Space), ex ⟪k, z.1⟫ * f z.1 * (ex ⟪-k, z.2⟫ * g z.2) ∂μ.prod ν
  simp only [← integral_mul_const, ← integral_const_mul]
  --> ⊢ ∫ (p : Space × Space), ∫ (a : Space), ex ⟪p.1 - p.2, a⟫ * ↑(m a) * (f p.1 * g p.2) ∂volume ∂μ.prod ν = ∫ (k : Space), ∫ (a : Space × Space), ↑(m k) * (ex ⟪k, a.1⟫ * f a.1 * (ex ⟪-k, a.2⟫ * g a.2)) ∂μ.prod ν
  rw [integral_integral_swap]
  --> ⊢ ∫ (y : Space), ∫ (x : Space × Space), ex ⟪x.1 - x.2, y⟫ * ↑(m y) * (f x.1 * g x.2) ∂μ.prod ν ∂volume = …
  · congr! 4 with k p
    --> p : Space;  x✝ : Space × Space
    --> ⊢ ex ⟪x✝.1 - x✝.2, p⟫ * ↑(m p) * (f x✝.1 * g x✝.2) = ↑(m p) * (ex ⟪p, x✝.1⟫ * f x✝.1 * (ex ⟪-p, x✝.2⟫ * g x✝.2))
    rw [real_inner_comm, inner_sub_right, sub_eq_add_neg, ex_add, inner_neg_left]; /-> ⊢ ex ⟪p, x✝.1⟫ * ex (-⟪p, x✝.2⟫) * ↑(m p) * (f x✝.1 * g x✝.2) = ↑(m p) * (ex ⟪p, x✝.1⟫ * f x✝.1 * (ex (-⟪p, x✝.2⟫) * g x✝.2)) -/ ring
  --> ⊢ Integrable (Function.uncurry fun p a => ex ⟪p.1 - p.2, a⟫ * ↑(m a) * (f p.1 * g p.2)) ((μ.prod ν).prod volume)
  · refine (int_ex ((hf.mul_prod hg).mul_prod h.1.ofReal) (g := fun p => ⟪p.1.1 - p.1.2, p.2⟫) (by fun_prop)).congr (ae_of_all _ fun p => ?_)
    --> p : (Space × Space) × Space
    --> ⊢ (fun x => ex ⟪x.1.1 - x.1.2, x.2⟫ * (f x.1.1 * g x.1.2 * ↑(m x.2))) p = Function.uncurry (fun p a => …) p
    simp [Function.uncurry]; /-> ⊢ ex ⟪p.1.1 - p.1.2, p.2⟫ * (f p.1.1 * g p.1.2 * ↑(m p.2)) = ex ⟪p.1.1 - p.1.2, p.2⟫ * ↑(m p.2) * (f p.1.1 * g p.1.2) -/ ring
lemma int_FM (h : Integrable m) {μ ν} {f g : Space → ℂ} (hf : Integrable f μ) (hg : Integrable g ν) :
    Integrable fun k => m k * (FM μ f k * FM ν g (-k)) :=
  h.ofReal.mul_bdd ((FM_cont hf).mul ((FM_cont hg).comp continuous_neg)).aestronglyMeasurable
    (ae_of_all _ fun k => norm_mul_le_of_le (FM_le ..) (FM_le ..))
lemma int_FM2 (h : Integrable m) {μ} {f : Space → ℂ} (hf : Integrable f μ) :
    Integrable fun k => m k * ‖FM μ f k‖ ^ 2 :=
  h.mul_bdd (c := (∫ x, ‖f x‖ ∂μ) ^ 2) ((FM_cont hf).norm.pow 2).aestronglyMeasurable
    (ae_of_all _ fun k => by rw [norm_pow, norm_norm]; gcongr; /-> ⊢ ‖FM μ f k‖ ≤ ∫ (x : Space), ‖f x‖ ∂μ -/ apply FM_le)
lemma int_conj {α} [MeasurableSpace α] {μ : Measure α} {f : α → ℂ} (hf : Integrable f μ) :
    Integrable (fun x => starRingEnd ℂ (f x)) μ := Complex.conjCLE.toContinuousLinearMap.integrable_comp hf
lemma Spec.quad (h : Spec w m) {f : Space → ℂ} (hf : Integrable f) :
    ∫ p : Space × Space, w (p.1 - p.2) * (f p.1 * starRingEnd ℂ (f p.2)) = (∫ k, m k * ‖FT f k‖ ^ 2 : ℝ) := by
  refine (h.bil hf (int_conj hf)).trans ?_
  --> ⊢ ∫ (k : Space), ↑(m k) * (FM volume f k * FM volume (fun x => (starRingEnd ℂ) (f x)) (-k)) = …
  rw [← integral_complex_ofReal]
  --> ⊢ … = ∫ (x : Space), ↑(m x * ‖FT f x‖ ^ 2)
  congr! 2 with k
  --> k : Space
  --> ⊢ ↑(m k) * (FM volume f k * FM volume (fun x => (starRingEnd ℂ) (f x)) (-k)) = ↑(m k * ‖FT f k‖ ^ 2)
  push_cast
  --> ⊢ ↑(m k) * (FM volume f k * FM volume (fun x => (starRingEnd ℂ) (f x)) (-k)) = ↑(m k) * ↑‖FT f k‖ ^ 2
  rw [← Complex.mul_conj']
  --> ⊢ … = ↑(m k) * (FT f k * (starRingEnd ℂ) (FT f k))
  simp [FM, ← integral_conj, conj_ex]

def gs (t : ℝ) (x : Space) : ℝ := exp (-t ^ 2 * ‖x‖ ^ 2)
def gh (t : ℝ) (k : Space) : ℝ := (2 * √π * t)⁻¹ ^ 3 * gs (2 * t)⁻¹ k
lemma gs_pos (t x) : 0 < gs t x := exp_pos _
lemma gs_le (t x) : gs t x ≤ 1 := exp_le_one_iff.2 (by nlinarith [sq_nonneg (t * ‖x‖)])
lemma gh_nn {t} (h : 0 ≤ t) (x) : 0 ≤ gh t x := by unfold gh gs; /-> ⊢ 0 ≤ (2 * √π * t)⁻¹ ^ 3 * rexp (-(2 * t)⁻¹ ^ 2 * ‖x‖ ^ 2) -/ positivity
lemma int_gauss {b : ℝ} (h : 0 < b) : ∫ x : Space, exp (-b * ‖x‖ ^ 2) = √(π / b) ^ 3 := by
  rw [GaussianFourier.integral_rexp_neg_mul_sq_norm h, sqrt_eq_rpow, ← rpow_natCast, ← rpow_mul (by positivity)]
  norm_num
lemma gauss_int {b : ℝ} (h : 0 < b) : Integrable fun x : Space => exp (-b * ‖x‖ ^ 2) :=
  .of_integral_ne_zero (by rw [int_gauss h]; positivity)
lemma gs_int {t} (h : 0 < t) : Integrable (gs t) := gauss_int (by positivity)
lemma int_gs {t} (h : 0 < t) : ∫ x, gs t x = (√π / t) ^ 3 := by
  unfold gs; rw [int_gauss (by positivity), sqrt_div pi_pos.le, sqrt_sq h.le]
lemma cgauss {b : ℝ} (h : 0 < b) (c : ℂ) (k : Space) :
    ∫ x : Space, Complex.exp (-b * ‖x‖ ^ 2 + c * ⟪k, x⟫) = (√(π / b) ^ 3 : ℝ) * Complex.exp (c ^ 2 * ‖k‖ ^ 2 / (4 * b)) := by
  rw [GaussianFourier.integral_cexp_neg_mul_sq_norm_add (by exact h), ← int_gauss h,
    ← GaussianFourier.integral_cexp_neg_mul_sq_norm (by exact h), ← integral_complex_ofReal]
  simp
lemma spec_gs {t} (h : 0 < t) : Spec (gs t) (gh t) := by
  refine ⟨(gs_int (by positivity)).const_mul _, fun x => ?_⟩
  --> x : Space  ⊢ ↑(gs t x) = FT (fun x => ↑(gh t x)) x
  have := congrArg ((2 * √π * t : ℂ)⁻¹ ^ 3 * ·) (cgauss (b := (2 * t)⁻¹ ^ 2) (by positivity) Complex.I x)
  --> this : (2 * ↑√π * ↑t)⁻¹ ^ 3 * ∫ (x_1 : Space), Complex.exp (-↑((2 * t)⁻¹ ^ 2) * ↑‖x_1‖ ^ 2 + Complex.I * ↑⟪x, x_1⟫) = (2 * ↑√π * ↑t)⁻¹ ^ 3 * (↑(√(π / (2 * t)⁻¹ ^ 2) ^ 3) * Complex.exp (Complex.I ^ 2 * ↑‖x‖ ^ 2 / (4 * ↑((2 * t)⁻¹ ^ 2))))
  rw [sqrt_div pi_pos.le, sqrt_sq (by positivity)] at this
  --> this : … = (2 * ↑√π * ↑t)⁻¹ ^ 3 * (↑((√π / (2 * t)⁻¹) ^ 3) * …)
  simp only [← integral_const_mul] at this
  --> this : ∫ (a : Space), (2 * ↑√π * ↑t)⁻¹ ^ 3 * Complex.exp (-↑((2 * t)⁻¹ ^ 2) * ↑‖a‖ ^ 2 + Complex.I * ↑⟪x, a⟫) = …
  have h1 : (t : ℂ) ≠ 0 := mod_cast h.ne'
  have h2 : (√π : ℂ) ≠ 0 := by norm_cast; /-> ⊢ ¬√π = 0 -/ positivity
  convert this.symm using 1
  --> ⊢ ↑(gs t x) = (2 * ↑√π * ↑t)⁻¹ ^ 3 * (↑((√π / (2 * t)⁻¹) ^ 3) * Complex.exp (Complex.I ^ 2 * ↑‖x‖ ^ 2 / (4 * ↑((2 * t)⁻¹ ^ 2))))
  · simp only [gs, Complex.I_sq]; push_cast; field_simp; /-> ⊢ Complex.exp (-(↑t ^ 2 * ↑‖x‖ ^ 2)) = Complex.exp (-(↑t ^ 2 * ↑‖x‖ ^ 2 * 2 ^ 2 / 4)) -/ ring_nf
  --> ⊢ FT (fun x => ↑(gh t x)) x = ∫ (a : Space), (2 * ↑√π * ↑t)⁻¹ ^ 3 * Complex.exp (-↑((2 * t)⁻¹ ^ 2) * ↑‖a‖ ^ 2 + Complex.I * ↑⟪x, a⟫)
  · simp only [FM, gh, gs, ex, Complex.exp_add]; congr! 2; push_cast; /-> ⊢ Complex.exp (↑⟪x, x✝⟫ * Complex.I) * ((2 * ↑√π * ↑t)⁻¹ ^ 3 * Complex.exp (-(2 * ↑t)⁻¹ ^ 2 * ↑‖x✝‖ ^ 2)) = (2 * ↑√π * ↑t)⁻¹ ^ 3 * (Complex.exp (-(2 * ↑t)⁻¹ ^ 2 * ↑‖x✝‖ ^ 2) * Complex.exp (Complex.I * ↑⟪x, x✝⟫)) -/ ring_nf

def vr (a b : ℝ) (x : Space) : ℝ := 2 / √π * ∫ t in Set.Ioc a b, gs t x
def vh (a b : ℝ) (x : Space) : ℝ := 2 / √π * ∫ t in Set.Ioc a b, gh t x
lemma vh_nn {a} (h : 0 ≤ a) (b x) : 0 ≤ vh a b x :=
  mul_nonneg (by positivity) (setIntegral_nonneg measurableSet_Ioc fun t ht => gh_nn (h.trans ht.1.le) _)
lemma vr_nn (a b x) : 0 ≤ vr a b x := by unfold vr gs; /-> ⊢ 0 ≤ 2 / √π * ∫ (t : ℝ) in Set.Ioc a b, rexp (-t ^ 2 * ‖x‖ ^ 2) -/ positivity
lemma spec_vr {a} (h : 0 ≤ a) (b) : Spec (vr a b) (vh a b) := by
  have S : ∀ᵐ t ∂volume.restrict (Set.Ioc a b), 0 < t :=
    (ae_restrict_mem measurableSet_Ioc).mono fun t ht => h.trans_lt ht.1
  have I : Integrable (fun p : ℝ × Space => gh p.1 p.2) ((volume.restrict (Set.Ioc a b)).prod volume) := by
    refine (integrable_prod_iff (Measurable.aestronglyMeasurable (by unfold gh gs; fun_prop))).2 ⟨S.mono fun t ht => (spec_gs ht).1, ?_⟩
    --> ⊢ Integrable (fun x => ∫ (y : Space), ‖gh (x, y).1 (x, y).2‖) (volume.restrict (Set.Ioc a b))
    refine (integrable_const 1).congr (S.mono fun t ht => ?_)
    --> t : ℝ;  ht : 0 < t  ⊢ (fun x => 1) t = (fun x => ∫ (y : Space), ‖gh (x, y).1 (x, y).2‖) t
    simp [abs_of_nonneg (gh_nn ht.le _), (spec_gs ht).zero, gs]
  refine Spec.smul ⟨I.integral_prod_right, fun x => ?_⟩ _
  --> x : Space
  --> ⊢ ↑(∫ (t : ℝ) in Set.Ioc a b, gs t x) = FT (fun x => ↑(∫ (x_1 : ℝ) in Set.Ioc a b, gh (x_1, x).1 (x_1, x).2)) x
  simp only [FM, ← integral_complex_ofReal, ← integral_const_mul]
  --> ⊢ ∫ (x_1 : ℝ) in Set.Ioc a b, ↑(gs x_1 x) = ∫ (x_1 : Space), ∫ (a : ℝ) in Set.Ioc a b, ex ⟪x, x_1⟫ * ↑(gh a x_1) ∂volume
  rw [← integral_integral_swap]
  --> ⊢ … = ∫ (x_1 : ℝ) in Set.Ioc a b, ∫ (y : Space), ex ⟪x, y⟫ * ↑(gh x_1 y) ∂volume
  · exact integral_congr_ae (S.mono fun t ht => (spec_gs ht).2 x)
  --> ⊢ Integrable (Function.uncurry fun a x_1 => ex ⟪x, x_1⟫ * ↑(gh a x_1)) ((volume.restrict (Set.Ioc a b)).prod volume)
  · exact int_ex I.ofReal (by fun_prop)
lemma vh_eq {a b} (h : 0 < a) (hb : a ≤ b) {k : Space} (hk : k ≠ 0) :
    vh a b k = (gs (2 * b)⁻¹ k - gs (2 * a)⁻¹ k) / (2 * π ^ 2 * ‖k‖ ^ 2) := by
  have P : ∀ t ∈ Set.uIcc a b, 0 < t := fun t ht => h.trans_le (Set.uIcc_of_le hb ▸ ht).1
  rw [vh, ← integral_const_mul, ← intervalIntegral.integral_of_le hb, sub_div]
  --> ⊢ ∫ (x : ℝ) in a..b, 2 / √π * gh x k = gs (2 * b)⁻¹ k / (2 * π ^ 2 * ‖k‖ ^ 2) - gs (2 * a)⁻¹ k / (2 * π ^ 2 * ‖k‖ ^ 2)
  apply intervalIntegral.integral_eq_sub_of_hasDerivAt (f := fun b => gs (2 * b)⁻¹ k / (2 * π ^ 2 * ‖k‖ ^ 2))
  --> ⊢ ∀ x ∈ Set.uIcc a b, HasDerivAt (fun b => gs (2 * b)⁻¹ k / (2 * π ^ 2 * ‖k‖ ^ 2)) (2 / √π * gh x k) x
  · intro t ht
    --> t : ℝ;  ht : t ∈ Set.uIcc a b
    --> ⊢ HasDerivAt (fun b => gs (2 * b)⁻¹ k / (2 * π ^ 2 * ‖k‖ ^ 2)) (2 / √π * gh t k) t
    have := P t ht
    --> this : 0 < t
    have := norm_pos_iff.2 hk
    --> this : 0 < ‖k‖
    refine ((((((hasDerivAt_id' t).const_mul 2).fun_inv (by positivity)).fun_pow 2).fun_neg.mul_const (‖k‖ ^ 2)).exp.div_const _).congr_deriv ?_
    --> ⊢ rexp (-(2 * t)⁻¹ ^ 2 * ‖k‖ ^ 2) * (-(↑2 * (2 * t)⁻¹ ^ (2 - 1) * (-(2 * 1) / (2 * t) ^ 2)) * ‖k‖ ^ 2) / (2 * π ^ 2 * ‖k‖ ^ 2) = 2 / √π * gh t k
    conv_lhs => rw [← sq_sqrt pi_pos.le]
    --> ⊢ … / (2 * (√π ^ 2) ^ 2 * ‖k‖ ^ 2) = 2 / √π * gh t k
    simp only [gh, gs, Nat.reduceSub, Nat.cast_ofNat]; /-> ⊢ rexp (-(2 * t)⁻¹ ^ 2 * ‖k‖ ^ 2) * (-(2 * (2 * t)⁻¹ ^ 1 * (-(2 * 1) / (2 * t) ^ 2)) * ‖k‖ ^ 2) / (2 * (√π ^ 2) ^ 2 * ‖k‖ ^ 2) = 2 / √π * ((2 * √π * t)⁻¹ ^ 3 * rexp (-(2 * t)⁻¹ ^ 2 * ‖k‖ ^ 2)) -/ field_simp
  --> ⊢ IntervalIntegrable (fun y => 2 / √π * gh y k) volume a b
  · refine ContinuousOn.intervalIntegrable fun t ht => ContinuousAt.continuousWithinAt ?_
    --> t : ℝ;  ht : t ∈ Set.uIcc a b  ⊢ ContinuousAt (fun y => 2 / √π * gh y k) t
    have := P t ht
    --> this : 0 < t
    unfold gh gs; /-> ⊢ ContinuousAt (fun y => 2 / √π * ((2 * √π * y)⁻¹ ^ 3 * rexp (-(2 * y)⁻¹ ^ 2 * ‖k‖ ^ 2))) t -/ fun_prop (disch := positivity)
lemma gs_comm (t x) : gs t x = exp (-‖x‖ ^ 2 * t ^ 2) := by unfold gs; /-> ⊢ rexp (-t ^ 2 * ‖x‖ ^ 2) = rexp (-‖x‖ ^ 2 * t ^ 2) -/ ring_nf
lemma inv_norm (x : Space) : 1 / ‖x‖ = 2 / √π * ∫ t in Set.Ioi 0, gs t x := by
  simp only [gs_comm, integral_gaussian_Ioi]
  --> ⊢ 1 / ‖x‖ = 2 / √π * (√(π / ‖x‖ ^ 2) / 2)
  rw [sqrt_div pi_pos.le, sqrt_sq (by positivity)]; /-> ⊢ 1 / ‖x‖ = 2 / √π * (√π / ‖x‖ / 2) -/ field_simp
def vs (b : ℝ) (x : Space) : ℝ := 2 / √π * ∫ t in Set.Ioi b, gs t x
lemma vs_nn (b x) : 0 ≤ vs b x := by unfold vs gs; positivity
lemma vs_split {a b} (h : a ≤ b) {x : Space} (hx : x ≠ 0) : vs a x = vr a b x + vs b x := by
  have : Integrable (gs · x) := by simpa only [gs_comm] using integrable_exp_neg_mul_sq (b := ‖x‖ ^ 2) (by positivity)
  rw [vs, vs, vr, ← mul_add, ← setIntegral_union (by simp) measurableSet_Ioi this.integrableOn this.integrableOn,
    Set.Ioc_union_Ioi_eq_Ioi h]
lemma v_split {b} (h : 0 ≤ b) {x : Space} (hx : x ≠ 0) : 1 / ‖x‖ = vr 0 b x + vs b x :=
  (inv_norm x).trans (vs_split h hx)
lemma vr_eq {a b} (h : a ≤ b) (x) : vr a b x = 2 / √π * ∫ t in a..b, gs t x := by
  rw [intervalIntegral.integral_of_le h, vr]
lemma vr_split {a b c} (h : a ≤ b) (h' : b ≤ c) (x) : vr a c x = vr a b x + vr b c x := by
  rw [vr_eq h, vr_eq h', vr_eq (h.trans h'), ← mul_add, intervalIntegral.integral_add_adjacent_intervals] <;>
    exact Continuous.intervalIntegrable (by unfold gs; fun_prop) _ _
lemma int_vs {b} (h : 0 < b) : ∫ x, vs b x = π / b ^ 2 := by
  have S : ∀ᵐ t ∂volume.restrict (Set.Ioi b), 0 < t :=
    (ae_restrict_mem measurableSet_Ioi).mono fun t ht => h.trans ht
  have E : (fun t : ℝ => √π ^ 3 * t ^ (-3 : ℝ)) =ᵐ[volume.restrict (Set.Ioi b)] fun t => ∫ x, gs t x :=
    S.mono fun t ht => by simp [int_gs ht]; /-> t : ℝ;  ht : 0 < t  ⊢ √π ^ 3 * (t ^ 3)⁻¹ = (√π / t) ^ 3 -/ field_simp
  simp only [vs]
  --> ⊢ ∫ (x : Space), 2 / √π * ∫ (t : ℝ) in Set.Ioi b, gs t x = π / b ^ 2
  rw [integral_const_mul, ← integral_integral_swap, ← integral_congr_ae E, integral_const_mul,
    integral_Ioi_rpow_of_lt (by norm_num) h]
  --> ⊢ 2 / √π * (√π ^ 3 * (-b ^ (-3 + 1) / (-3 + 1))) = π / b ^ 2
  · norm_num; field_simp; /-> ⊢ √π ^ 2 = π -/ exact sq_sqrt pi_pos.le
  --> ⊢ Integrable (Function.uncurry gs) ((volume.restrict (Set.Ioi b)).prod volume)
  refine (integrable_prod_iff (Measurable.aestronglyMeasurable (by unfold gs; fun_prop))).2 ⟨S.mono fun t ht => gs_int ht, ?_⟩
  --> ⊢ Integrable (fun x => ∫ (y : Space), ‖Function.uncurry gs (x, y)‖) (volume.restrict (Set.Ioi b))
  simpa [abs_of_pos (gs_pos _ _)] using (Integrable.const_mul (integrableOn_Ioi_rpow_of_lt (by norm_num) h) _).congr E
lemma vs_int {b} (h : 0 < b) : Integrable (vs b) := .of_integral_ne_zero (by rw [int_vs h]; /-> ⊢ π / b ^ 2 ≠ 0 -/ positivity)

lemma conv_r {f : Space → ℝ} (hw : Integrable w) (hf : Integrable f) :
    Integrable (fun p : Space × Space => w (p.1 - p.2) * f p.2) ∧
    ∫ p : Space × Space, w (p.1 - p.2) * f p.2 = (∫ x, w x) * ∫ x, f x := by
  have := (measurePreserving_sub_prod volume volume).integrable_comp_of_integrable (hw.mul_prod hf)
  --> this : Integrable ((fun z => w z.1 * f z.2) ∘ fun z => (z.1 - z.2, z.2)) (volume.prod volume)
  refine ⟨this, (integral_prod_symm _ this).trans ?_⟩
  --> ⊢ ∫ (y : Space) (x : Space), ((fun z => w z.1 * f z.2) ∘ fun z => (z.1 - z.2, z.2)) (x, y) = …
  simp [integral_mul_const, integral_sub_right_eq_self, integral_const_mul]
lemma conv_l {f : Space → ℝ} (hw : Integrable w) (hf : Integrable f) :
    Integrable (fun p : Space × Space => w (p.1 - p.2) * f p.1) ∧
    ∫ p : Space × Space, w (p.1 - p.2) * f p.1 = (∫ x, w x) * ∫ x, f x := by
  have := conv_r hw.comp_neg hf
  --> this : Integrable (fun p => w (-(p.1 - p.2)) * f p.2) volume ∧ ∫ (p : Space × Space), w (-(p.1 - p.2)) * f p.2 = (∫ (x : Space), w (-x)) * ∫ (x : Space), f x
  simp only [neg_sub, integral_neg_eq_self] at this
  --> this : Integrable (fun p => w (p.2 - p.1) * f p.2) volume ∧ ∫ (p : Space × Space), w (p.2 - p.1) * f p.2 = (∫ (x : Space), w x) * ∫ (x : Space), f x
  exact ⟨this.1.swap, (integral_prod_swap _).symm.trans this.2⟩

lemma planch {f : Space → ℂ} (h1 : Integrable f) (h2 : Integrable (‖f ·‖ ^ 2)) :
    Integrable (‖FT f ·‖ ^ 2) ∧ ∫ k, ‖FT f k‖ ^ 2 ≤ (2 * π) ^ 3 * ∫ x, ‖f x‖ ^ 2 := by
  have key (t) (ht : 0 < t) : ∫ k, gs (2 * t)⁻¹ k * ‖FT f k‖ ^ 2 ≤ (2 * π) ^ 3 * ∫ x, ‖f x‖ ^ 2 := by
    have l := conv_l (gs_int ht) h2
    --> l : Integrable (fun p => gs t (p.1 - p.2) * ‖f p.1‖ ^ 2) volume ∧ ∫ (p : Space × Space), gs t (p.1 - p.2) * ‖f p.1‖ ^ 2 = (∫ (x : Space), gs t x) * ∫ (x : Space), ‖f x‖ ^ 2
    have r := conv_r (gs_int ht) h2
    --> r : Integrable (fun p => gs t (p.1 - p.2) * ‖f p.2‖ ^ 2) volume ∧ ∫ (p : Space × Space), gs t (p.1 - p.2) * ‖f p.2‖ ^ 2 = (∫ (x : Space), gs t x) * ∫ (x : Space), ‖f x‖ ^ 2
    have := norm_integral_le_of_norm_le (f := fun p : Space × Space => gs t (p.1 - p.2) * (f p.1 * starRingEnd ℂ (f p.2)))
      ((l.1.add r.1).div_const 2) (ae_of_all _ fun p => by
        --> p : Space × Space
        --> ⊢ ‖↑(gs t (p.1 - p.2)) * (f p.1 * (starRingEnd ℂ) (f p.2))‖ ≤ ((fun p => gs t (p.1 - p.2) * ‖f p.1‖ ^ 2) + fun p => gs t (p.1 - p.2) * ‖f p.2‖ ^ 2) p / 2
        have := gs_pos t (p.1 - p.2)
        --> this : 0 < gs t (p.1 - p.2)
        simp [abs_of_pos this]; /-> ⊢ gs t (p.1 - p.2) * (‖f p.1‖ * ‖f p.2‖) ≤ (gs t (p.1 - p.2) * ‖f p.1‖ ^ 2 + gs t (p.1 - p.2) * ‖f p.2‖ ^ 2) / 2 -/ nlinarith [mul_nonneg this.le (sq_nonneg (‖f p.1‖ - ‖f p.2‖))])
    --> this : ‖∫ (x : Space × Space), ↑(gs t (x.1 - x.2)) * (f x.1 * (starRingEnd ℂ) (f x.2))‖ ≤ ∫ (x : Space × Space), ((fun p => gs t (p.1 - p.2) * ‖f p.1‖ ^ 2) + fun p => gs t (p.1 - p.2) * ‖f p.2‖ ^ 2) x / 2
    rw [(spec_gs ht).quad h1, integral_div, integral_add' l.1 r.1, l.2, r.2, int_gs ht, Complex.norm_real] at this
    --> this : ‖∫ (k : Space), gh t k * ‖FT f k‖ ^ 2‖ ≤ (((√π / t) ^ 3 * ∫ (x : Space), ‖f x‖ ^ 2) + (√π / t) ^ 3 * ∫ (x : Space), ‖f x‖ ^ 2) / 2
    replace := (le_abs_self _).trans this
    --> this : ∫ (k : Space), gh t k * ‖FT f k‖ ^ 2 ≤ (((√π / t) ^ 3 * ∫ (x : Space), ‖f x‖ ^ 2) + (√π / t) ^ 3 * ∫ (x : Space), ‖f x‖ ^ 2) / 2
    simp only [gh, mul_assoc _ (gs _ _), integral_const_mul] at this
    --> this : (2 * √π * t)⁻¹ ^ 3 * ∫ (a : Space), gs (2 * t)⁻¹ a * ‖FT f a‖ ^ 2 ≤ …
    refine le_of_mul_le_mul_left (this.trans_eq ?_) (by positivity)
    --> ⊢ (((√π / t) ^ 3 * ∫ (x : Space), ‖f x‖ ^ 2) + (√π / t) ^ 3 * ∫ (x : Space), ‖f x‖ ^ 2) / 2 = (2 * √π * t)⁻¹ ^ 3 * ((2 * π) ^ 3 * ∫ (x : Space), ‖f x‖ ^ 2)
    field_simp
    --> ⊢ (√π ^ 6 * ∫ (x : Space), ‖f x‖ ^ 2) * (1 + 1) = (∫ (x : Space), ‖f x‖ ^ 2) * 2 * π ^ 3
    rw [show 6 = 2 * 3 from rfl, pow_mul, sq_sqrt pi_pos.le]; /-> ⊢ (π ^ 3 * ∫ (x : Space), ‖f x‖ ^ 2) * (1 + 1) = (∫ (x : Space), ‖f x‖ ^ 2) * 2 * π ^ 3 -/ ring
  have c := FM_cont h1
  --> c : Continuous (FM volume f)
  have L : ∫⁻ k, .ofReal (‖FT f k‖ ^ 2) ≤ .ofReal ((2 * π) ^ 3 * ∫ x, ‖f x‖ ^ 2) := by
    have := lintegral_liminf_le (μ := volume) (u := atTop) (f := fun (n : ℕ) k => .ofReal (gs (2 * n)⁻¹ k * ‖FT f k‖ ^ 2))
      (fun n => by unfold gs; /-> n : ℕ  ⊢ Measurable fun k => ENNReal.ofReal (rexp (-(2 * ↑n)⁻¹ ^ 2 * ‖k‖ ^ 2) * ‖FT f k‖ ^ 2) -/ fun_prop)
    --> this : ∫⁻ (a : Space), liminf (fun i => ENNReal.ofReal (gs (2 * ↑i)⁻¹ a * ‖FT f a‖ ^ 2)) atTop ≤ liminf (fun i => ∫⁻ (a : Space), ENNReal.ofReal (gs (2 * ↑i)⁻¹ a * ‖FT f a‖ ^ 2)) atTop
    refine (lintegral_congr fun k => (Tendsto.liminf_eq (ENNReal.tendsto_ofReal ?_)).symm).trans_le (this.trans ?_)
    --> k : Space  ⊢ Tendsto (fun a => gs (2 * ↑a)⁻¹ k * ‖FT f k‖ ^ 2) atTop (𝓝 (‖FT f k‖ ^ 2))
    · have : Continuous fun t => gs (2⁻¹ * t) k * ‖FT f k‖ ^ 2 := by unfold gs; /-> ⊢ Continuous fun t => rexp (-(2⁻¹ * t) ^ 2 * ‖k‖ ^ 2) * ‖FT f k‖ ^ 2 -/ fun_prop
      simp only [mul_inv]
      --> ⊢ Tendsto (fun a => gs (2⁻¹ * (↑a)⁻¹) k * ‖FT f k‖ ^ 2) atTop (𝓝 (‖FT f k‖ ^ 2))
      exact (this.tendsto' 0 _ (by simp [gs])).comp tendsto_inv_atTop_nhds_zero_nat
    --> ⊢ liminf (fun i => ∫⁻ (a : Space), ENNReal.ofReal (gs (2 * ↑i)⁻¹ a * ‖FT f a‖ ^ 2)) atTop ≤ …
    · refine liminf_le_of_frequently_le' ((eventually_gt_atTop 0).mono fun n hn => ?_).frequently
      --> n : ℕ;  hn : 0 < n  ⊢ ∫⁻ (a : Space), ENNReal.ofReal (gs (2 * ↑n)⁻¹ a * ‖FT f a‖ ^ 2) ≤ …
      rw [← ofReal_integral_eq_lintegral_ofReal (int_FM2 (gs_int (by positivity)) h1) (ae_of_all _ fun k => by unfold gs; /-> k : Space  ⊢ 0 k ≤ (fun k => rexp (-(2 * ↑n)⁻¹ ^ 2 * ‖k‖ ^ 2) * ‖FM volume f k‖ ^ 2) k -/ positivity)]
      --> ⊢ ENNReal.ofReal (∫ (x : Space), gs (2 * ↑n)⁻¹ x * ‖FM volume f x‖ ^ 2) ≤ …
      exact ENNReal.ofReal_le_ofReal (key _ (by positivity))
  have p : 0 ≤ᵐ[volume] (‖FT f ·‖ ^ 2) := ae_of_all _ fun k => by positivity
  refine ⟨⟨by fun_prop, (hasFiniteIntegral_iff_ofReal p).2 (L.trans_lt ENNReal.ofReal_lt_top)⟩, ?_⟩
  --> ⊢ ∫ (k : Space), ‖FT f k‖ ^ 2 ≤ (2 * π) ^ 3 * ∫ (x : Space), ‖f x‖ ^ 2
  rw [integral_eq_lintegral_of_nonneg_ae p (by fun_prop)]
  --> ⊢ (∫⁻ (a : Space), ENNReal.ofReal (‖FT f a‖ ^ 2)).toReal ≤ (2 * π) ^ 3 * ∫ (x : Space), ‖f x‖ ^ 2
  exact ENNReal.toReal_le_of_le_ofReal (by positivity) L

def cube (a b : ℝ) : Set Space := WithLp.ofLp ⁻¹' Set.Icc (fun _ => a) (fun _ => b)
lemma mem_cube {a b x} : x ∈ cube a b ↔ ∀ k, a ≤ x k ∧ x k ≤ b := by
  simp [cube, Pi.le_def, forall_and]
lemma cube_cpt (a b) : IsCompact (cube a b) :=
  (PiLp.homeomorph 2 fun _ : Fin 3 => ℝ).isCompact_preimage.2 isCompact_Icc
lemma cube_meas (a b) : MeasurableSet (cube a b) := (cube_cpt a b).measurableSet
lemma cube_vol {a b} (h : a ≤ b) : volume.real (cube a b) = (b - a) ^ 3 := by
  rw [Measure.real, cube, (PiLp.volume_preserving_ofLp _).measure_preimage measurableSet_Icc.nullMeasurableSet,
    volume_Icc_pi_toReal (fun _ => h)]
  --> ⊢ ∏ i, (b - a) = (b - a) ^ 3
  simp
def rho : ℝ := (6.448 ^ 3)⁻¹
lemma rho_pos : 0 < rho := by norm_num [rho]
lemma bg_int (n : ℕ) (f : Space → ℝ) : ∫ t in Set.Icc (0 : Fin 3 → ℝ) (fun _ => n), f (∑ k, t k • edge k)
    = rho * ∫ y in cube 0 (6.448 * n), f y := by
  have := Measure.integral_comp_smul_of_nonneg volume ((cube 0 (6.448 * n)).indicator f) 6.448 (hR := by norm_num)
  --> this : ∫ (x : Space), (cube 0 (6.448 * ↑n)).indicator f (6.448 • x) = (6.448 ^ Module.finrank ℝ Space)⁻¹ • ∫ (x : Space), (cube 0 (6.448 * ↑n)).indicator f x
  rw [finrank_euclideanSpace_fin, integral_indicator (cube_meas ..)] at this
  --> this : … = (6.448 ^ 3)⁻¹ • ∫ (x : Space) in cube 0 (6.448 * ↑n), f x ∂volume
  refine Eq.trans ?_ this
  --> ⊢ … = ∫ (x : Space), (cube 0 (6.448 * ↑n)).indicator f (6.448 • x)
  rw [← (PiLp.volume_preserving_toLp _).integral_comp (MeasurableEquiv.toLp 2 _).measurableEmbedding,
    ← integral_indicator measurableSet_Icc]
  --> ⊢ ∫ (x : Fin 3 → ℝ), (Set.Icc 0 fun x => ↑n).indicator (fun t => f (∑ k, t k • edge k)) x = ∫ (x : Fin 3 → ℝ), (cube 0 (6.448 * ↑n)).indicator f (6.448 • WithLp.toLp 2 x) ∂volume
  congr 1; ext t
  --> t : Fin 3 → ℝ
  --> ⊢ (Set.Icc 0 fun x => ↑n).indicator (fun t => f (∑ k, t k • edge k)) t = (cube 0 (6.448 * ↑n)).indicator f (6.448 • WithLp.toLp 2 t)
  have e : ∑ k, t k • edge k = (6.448 : ℝ) • WithLp.toLp 2 t := by
    ext k; /-> k : Fin 3  ⊢ (∑ k, t k • edge k).ofLp k = (6.448 • WithLp.toLp 2 t).ofLp k -/ fin_cases k <;> simp [Fin.sum_univ_three, edge, mul_comm]
  have : (0 : ℝ) < 6.448 := by norm_num
  simp [Set.indicator, e, mem_cube, this, Pi.le_def, forall_and]
lemma bg_eq (n : ℕ) (r) : background n r = rho * ∫ y in cube 0 (6.448 * n), 1 / ‖r - y‖ :=
  bg_int n (1 / ‖r - ·‖)
lemma sum_pairs {N} (f : Fin N → Fin N → ℝ) (h : ∀ i j, f i j = f j i) :
    ∑ i, ∑ j ∈ Finset.Iio i, f i j = (∑ i, ∑ j ∈ Finset.univ.erase i, f i j) / 2 := by
  have : ∑ i, ∑ j ∈ Finset.Ioi i, f i j = ∑ i, ∑ j ∈ Finset.Iio i, f i j := by
    rw [Finset.sum_comm' (t' := Finset.univ) (s' := Finset.Iio) (by simp)]; simp only [h]
  have e (i : Fin N) : Finset.univ.erase i = (Finset.Ioi i).disjUnion (Finset.Iio i) (Finset.disjoint_Ioi_Iio i) := by
    ext; simp; omega
  simp only [e, Finset.sum_disjUnion, Finset.sum_add_distrib, this]; ring
lemma coul_eq {N} (n : ℕ) (x : Fin N → Space) : coulomb n x =
    (∑ i, ∑ j ∈ Finset.univ.erase i, 1 / ‖x i - x j‖) / 2 - ∑ i, background n (x i)
      + (rho * ∫ y in cube 0 (6.448 * n), background n y) / 2 := by
  rw [coulomb, bg_int, sum_pairs _ fun i j => by rw [norm_sub_rev]]
lemma v_le (x : Space) : 1 / ‖x‖ ≤ (∫ k, ‖vh 0 1 k‖) + vs 1 x := by
  by_cases h : x = 0
  --> h : x = 0
  · have := vs_nn 1 0; simp [h]; /-> this : 0 ≤ vs 1 0  ⊢ 0 ≤ (∫ (k : Space), |vh 0 1 k|) + vs 1 0 -/ positivity
  --> h : ¬x = 0
  · rw [v_split zero_le_one h]; gcongr; /-> ⊢ vr 0 1 x ≤ ∫ (k : Space), ‖vh 0 1 k‖ -/ exact (le_abs_self _).trans ((spec_vr le_rfl 1).bdd x)
lemma v_loc {K : Set Space} (hK : IsCompact K) : ∃ C, ∀ r, IntegrableOn (1 / ‖r - ·‖) K ∧ ∫ y in K, 1 / ‖r - y‖ ≤ C := by
  have := Fact.mk (hK.measure_lt_top (μ := volume))
  --> this : Fact (volume K < ⊤)
  refine ⟨(∫ _ in K, ∫ k, ‖vh 0 1 k‖) + ∫ x, vs 1 x, fun r => ?_⟩
  --> r : Space
  --> ⊢ … ∧ ∫ (y : Space) in K, 1 / ‖r - y‖ ≤ (∫ (x : Space) in K, ∫ (k : Space), ‖vh 0 1 k‖) + ∫ (x : Space), vs 1 x
  have a := (vs_int one_pos).comp_sub_left r
  --> a : Integrable (fun t => vs 1 (r - t)) volume
  have b := (integrable_const (∫ k, ‖vh 0 1 k‖)).add (a.restrict (s := K))
  --> b : Integrable ((fun x => ∫ (k : Space), ‖vh 0 1 k‖) + fun t => vs 1 (r - t)) (volume.restrict K)
  have c : IntegrableOn (1 / ‖r - ·‖) K := b.mono' (Measurable.aestronglyMeasurable (by fun_prop)) (ae_of_all _ fun y => by simpa using v_le (r - y))
  refine ⟨c, (integral_mono c b fun y => v_le _).trans ?_⟩
  --> ⊢ ∫ (x : Space) in K, ((fun x => ∫ (k : Space), ‖vh 0 1 k‖) + fun t => vs 1 (r - t)) x ≤ …
  rw [integral_add' (integrable_const _) a.restrict, ← integral_sub_left_eq_self (vs 1) _ r]
  --> ⊢ (∫ (a : Space) in K, ∫ (k : Space), ‖vh 0 1 k‖) + ∫ (a : Space) in K, vs 1 (r - a) ≤ … + ∫ (x : Space), vs 1 (r - x) ∂volume
  exact add_le_add le_rfl (setIntegral_le_integral a (ae_of_all _ fun _ => vs_nn ..))
@[fun_prop] lemma bg_meas (n) : Measurable (background n) := by
  rw [funext (bg_eq n)]
  --> ⊢ Measurable fun x => rho * ∫ (y : Space) in cube 0 (6.448 * ↑n), 1 / ‖x - y‖
  exact (StronglyMeasurable.integral_prod_right (Measurable.stronglyMeasurable (by fun_prop))).measurable.const_mul _
lemma bg_bdd (n) : ∃ C, ∀ r, ‖background n r‖ ≤ C := by
  obtain ⟨C, h⟩ := v_loc (cube_cpt 0 (6.448 * n))
  --> C : ℝ
  --> h : ∀ (r : Space), IntegrableOn (fun x => 1 / ‖r - x‖) (cube 0 (6.448 * ↑n)) volume ∧ ∫ (y : Space) in cube 0 (6.448 * ↑n), 1 / ‖r - y‖ ≤ C
  have := rho_pos
  --> this : 0 < rho
  exact ⟨rho * C, fun r => by rw [bg_eq, norm_of_nonneg (by positivity)]; gcongr; /-> r : Space  ⊢ ∫ (y : Space) in cube 0 (6.448 * ↑n), 1 / ‖r - y‖ ≤ C -/ exact (h r).2⟩
lemma v_loc2 {α} [MeasurableSpace α] (μ : Measure α) [IsFiniteMeasure μ] {g : α → Space} (hg : Measurable g)
    {K : Set Space} (hK : IsCompact K) : Integrable (fun p => 1 / ‖g p.2 - p.1‖) ((volume.restrict K).prod μ) := by
  obtain ⟨C, h⟩ := v_loc hK
  --> C : ℝ
  --> h : ∀ (r : Space), IntegrableOn (fun x => 1 / ‖r - x‖) K volume ∧ ∫ (y : Space) in K, 1 / ‖r - y‖ ≤ C
  have m : AEStronglyMeasurable (fun p => 1 / ‖g p.2 - p.1‖) ((volume.restrict K).prod μ) :=
    Measurable.aestronglyMeasurable (by fun_prop)
  refine (integrable_prod_iff' m).2 ⟨ae_of_all _ fun y => (h (g y)).1, .of_bound m.norm.prod_swap.integral_prod_right' C (ae_of_all _ fun y => ?_)⟩
  --> y : α  ⊢ ‖∫ (x : Space) in K, ‖1 / ‖g (x, y).2 - (x, y).1‖‖‖ ≤ C
  rw [norm_of_nonneg (by positivity)]; /-> ⊢ ∫ (x : Space) in K, ‖1 / ‖g (x, y).2 - (x, y).1‖‖ ≤ C -/ simpa using (h (g y)).2
lemma v_locN {N} {i j : Fin N} (h : i ≠ j) : LocallyIntegrable fun x : Fin N → Space => 1 / ‖x i - x j‖ := by
  obtain _ | N := N
  --> i j : Fin 0
  · exact i.elim0
  --> i j : Fin (N + 1)
  obtain ⟨i, rfl⟩ := Fin.exists_succAbove_eq h
  --> i : Fin N;  h : j.succAbove i ≠ j
  --> ⊢ LocallyIntegrable (fun x => 1 / ‖x (j.succAbove i) - x j‖) volume
  refine locallyIntegrable_iff.2 fun K hK => ?_
  --> K : Set (Fin (N + 1) → Space);  hK : IsCompact K
  --> ⊢ IntegrableOn (fun x => 1 / ‖x (j.succAbove i) - x j‖) K volume
  have a := hK.image (continuous_apply j)
  --> a : IsCompact ((fun p => p j) '' K)
  have b := hK.image (f := fun x i => x (j.succAbove i)) (by fun_prop)
  --> b : IsCompact ((fun x i => x (j.succAbove i)) '' K)
  have := Fact.mk (b.measure_lt_top (μ := volume))
  --> this : Fact (volume ((fun x i => x (j.succAbove i)) '' K) < ⊤)
  have := v_loc2 (volume.restrict ((fun x i => x (j.succAbove i)) '' K)) (measurable_pi_apply i) a
  --> this : Integrable (fun p => 1 / ‖p.2 i - p.1‖) ((volume.restrict ((fun p => p j) '' K)).prod (volume.restrict …))
  rw [Measure.prod_restrict] at this
  --> this : Integrable (fun p => 1 / ‖p.2 i - p.1‖) ((volume.prod volume).restrict (((fun p => p j) '' K) ×ˢ …))
  exact (((volume_preserving_piFinSuccAbove (fun _ => Space) j).integrableOn_comp_preimage
    (MeasurableEquiv.measurableEmbedding _)).2 this).mono_set fun x hx => ⟨⟨x, hx, rfl⟩, ⟨x, hx, rfl⟩⟩
lemma ae_neN {N} {i j : Fin N} (h : i ≠ j) : ∀ᵐ x : Fin N → Space, x i - x j ≠ 0 := …  -- left out, as it's much like another proof
lemma coul_int {N} (n) {f : (Fin N → Space) → ℝ} (hc : Continuous f) (hs : HasCompactSupport f) :
    Integrable fun x => coulomb n x * f x := by
  have I := hc.integrable_of_hasCompactSupport (μ := volume) hs
  --> I : Integrable f volume
  obtain ⟨C, h⟩ := bg_bdd n
  --> C : ℝ;  h : ∀ (r : Space), ‖background n r‖ ≤ C
  simp only [coulomb, add_mul, sub_mul, Finset.sum_mul]
  --> ⊢ Integrable (fun x => ∑ x_1, ∑ i < x_1, 1 / ‖x x_1 - x i‖ * f x - ∑ i, background n (x i) * f x + (∫ (t : Fin 3 → ℝ) in Set.Icc 0 fun x => ↑n, background n (∑ k, t k • edge k)) / 2 * f x) volume
  refine .add (.sub (integrable_finset_sum _ fun i _ => integrable_finset_sum _ fun j hj => ?_)
    (integrable_finset_sum _ fun i _ => I.bdd_mul (Measurable.aestronglyMeasurable (by fun_prop)) (ae_of_all _ fun _ => h _))) (I.const_mul _)
  --> i : Fin N;  x✝ : i ∈ Finset.univ;  j : Fin N;  hj : j ∈ Finset.Iio i
  --> ⊢ Integrable (fun x => 1 / ‖x i - x j‖ * f x) volume
  exact (v_locN (Finset.mem_Iio.1 hj).ne').integrable_smul_right_of_hasCompactSupport hc hs
end Jel
end

/-! Part L1 -/
noncomputable section
set_option maxRecDepth 512
namespace Jel
open MeasureTheory Filter Topology Real Finset
open scoped RealInnerProductSpace
def pot (w : Space → ℝ) (L : ℝ) (x : Space) : ℝ := ∫ y in cube 0 L, w (x - y)
def Bg (w : Space → ℝ) (L : ℝ) : ℝ := ∫ x in cube 0 L, pot w L x
def out (R L : ℝ) : Space → ℝ := (cube R (L - R))ᶜ.indicator 1
lemma out_nn (R L x) : 0 ≤ out R L x := Set.indicator_nonneg (by simp) _
lemma out_le (R L x) : out R L x ≤ 1 := by unfold out Set.indicator; /-> ⊢ (if x ∈ (cube R (L - R))ᶜ then 1 x else 0) ≤ 1 -/ split_ifs <;> simp
lemma out_mono {R R'} (h : R ≤ R') (L x) : out R L x ≤ out R' L x :=
  Set.indicator_le_indicator_of_subset (Set.compl_subset_compl.2 fun x hx => mem_cube.2 fun k => by
    --> ⊢ R ≤ x.ofLp k ∧ x.ofLp k ≤ L - R
    have := mem_cube.1 hx k; constructor <;> linarith) (by simp) _
instance cubeFin (a b) : IsFiniteMeasure (volume.restrict (cube a b)) := ⟨by simpa using (cube_cpt a b).measure_lt_top⟩
variable {u w m : Space → ℝ}
lemma cont_cube (h : Continuous w) {a b} : Integrable w (volume.restrict (cube a b)) :=
  h.continuousOn.integrableOn_compact (cube_cpt ..)
lemma pot_cont (h : Continuous w) (L) : Continuous (pot w L) :=
  continuous_parametric_integral_of_continuous (by fun_prop) (cube_cpt ..)
lemma pot_int (h : Integrable u) (L) : Integrable (pot u L) := by
  have := (conv_r h (IntegrableOn.integrable_indicator (integrable_const 1) (cube_meas 0 L))).1.integral_prod_left
  --> this : Integrable (fun x => ∫ (y : Space), u ((x, y).1 - (x, y).2) * (cube 0 L).indicator (fun x => 1) (x, y).2) volume
  refine this.congr (ae_of_all _ fun x => ?_)
  --> x : Space
  --> ⊢ (fun x => ∫ (y : Space), u ((x, y).1 - (x, y).2) * (cube 0 L).indicator (fun x => 1) (x, y).2) x = pot u L x
  simp [pot, ← integral_indicator (cube_meas 0 L), Set.indicator]
lemma pot_compl (h : Integrable u) (L x) : (∫ y, u y) - pot u L x = ∫ y in (cube 0 L)ᶜ, u (x - y) := by
  rw [setIntegral_compl (cube_meas ..) (h.comp_sub_left x), integral_sub_left_eq_self, pot]
lemma pot_compl' (h : Integrable u) (L x) : (∫ y, u y) - pot u L x = ∫ y in (x - ·) ⁻¹' (cube 0 L)ᶜ, u y := by
  rw [pot_compl h, ← (Measure.measurePreserving_sub_left volume x).setIntegral_preimage_emb (MeasurableEquiv.subLeft x).measurableEmbedding]
  --> ⊢ ∫ (x_1 : Space) in (fun t => x - t) ⁻¹' (cube 0 L)ᶜ, u (x - (x - x_1)) = …
  simp
lemma pot_tail (h : Integrable u) {ε : ℝ} (hε : 0 < ε) :
    ∀ᶠ R in atTop, ∀ L x, |(∫ y, u y) - pot u L x| ≤ ε + (∫ y, |u y|) * out R L x := by
  have := (aecover_closedBall (x := (0 : Space)) (μ := volume) tendsto_id).integral_tendsto_of_countably_generated h.abs
  --> this : Tendsto (fun i => ∫ (x : Space) in Metric.closedBall 0 (id i), |u x|) atTop (𝓝 (∫ (x : Space), |u x|))
  filter_upwards [this.eventually_const_le (sub_lt_self _ hε)] with R hR L x
  --> R : ℝ;  hR : (∫ (x : Space), |u x|) - ε ≤ ∫ (x : Space) in Metric.closedBall 0 (id R), |u x|;  L : ℝ
  --> x : Space
  rw [pot_compl' h]
  --> ⊢ |∫ (y : Space) in (fun x_1 => x - x_1) ⁻¹' (cube 0 L)ᶜ, u y| ≤ ε + (∫ (y : Space), |u y|) * out R L x
  refine abs_integral_le_integral_abs.trans ?_
  --> ⊢ ∫ (a : Space) in (fun x_1 => x - x_1) ⁻¹' (cube 0 L)ᶜ, |u a| ≤ ε + (∫ (y : Space), |u y|) * out R L x
  by_cases hx : x ∈ cube R (L - R)
  --> hx : x ∈ cube R (L - R)
  · refine (setIntegral_mono_set (t := (Metric.closedBall 0 R)ᶜ) h.abs.restrict (ae_of_all _ (by simp)) (ae_of_all _ fun y hy hb => hy (mem_cube.2 fun k => ?_))).trans ?_
    swap
    --> y : Space;  hy : ((fun x_1 => x - x_1) ⁻¹' (cube 0 L)ᶜ) y;  hb : y ∈ Metric.closedBall 0 R;  k : Fin 3
    --> ⊢ 0 ≤ ((fun x_1 => x - x_1) y).ofLp k ∧ ((fun x_1 => x - x_1) y).ofLp k ≤ L
    · have a := mem_cube.1 hx k
      --> a : R ≤ x.ofLp k ∧ x.ofLp k ≤ L - R
      have b := abs_le.1 ((PiLp.norm_apply_le y k).trans (mem_closedBall_zero_iff.1 hb))
      --> b : -R ≤ y.ofLp k ∧ y.ofLp k ≤ R
      simp only [PiLp.sub_apply]; /-> ⊢ 0 ≤ x.ofLp k - y.ofLp k ∧ x.ofLp k - y.ofLp k ≤ L -/ constructor <;> linarith
    --> ⊢ ∫ (x : Space) in (Metric.closedBall 0 R)ᶜ, |u x| ≤ ε + (∫ (y : Space), |u y|) * out R L x
    · rw [setIntegral_compl measurableSet_closedBall h.abs]; simp [out, hx] at hR ⊢; /-> hR : ∫ (x : Space), |u x| ≤ (∫ (x : Space) in Metric.closedBall 0 R, |u x|) + ε  ⊢ ∫ (x : Space), |u x| ≤ ε + ∫ (x : Space) in Metric.closedBall 0 R, |u x| -/ linarith
  --> hx : x ∉ cube R (L - R)
  · refine (setIntegral_le_integral h.abs (ae_of_all _ (by simp))).trans (by simp [out, hx, hε.le])
lemma Bg_lim (h : Integrable u) : Tendsto (fun L => Bg u L / L ^ 3) atTop (𝓝 (∫ y, u y)) := by
  refine Metric.tendsto_nhds.2 fun ε hε => ?_
  --> ε : ℝ;  hε : ε > 0  ⊢ ∀ᶠ (x : ℝ) in atTop, dist (Bg u x / x ^ 3) (∫ (y : Space), u y) < ε
  obtain ⟨R, hR, R0⟩ := ((pot_tail h (half_pos hε)).and (eventually_gt_atTop 0)).exists
  --> R : ℝ
  --> hR : ∀ (L : ℝ) (x : Space), |(∫ (y : Space), u y) - pot u L x| ≤ ε / 2 + (∫ (y : Space), |u y|) * out R L x
  --> R0 : 0 < R
  have c : Continuous fun t : ℝ => (∫ y, |u y|) * (1 - (1 - 2 * R * t) ^ 3) := by fun_prop
  filter_upwards [((c.tendsto' 0 0 (by simp)).comp tendsto_inv_atTop_zero).eventually_lt_const (half_pos hε), eventually_gt_atTop (2 * R)] with L h1 h2
  --> L : ℝ;  h1 : ((fun t => (∫ (y : Space), |u y|) * (1 - (1 - 2 * R * t) ^ 3)) ∘ fun r => r⁻¹) L < ε / 2
  --> h2 : 2 * R < L  ⊢ dist (Bg u L / L ^ 3) (∫ (y : Space), u y) < ε
  have L0 : 0 < L := by linarith
  have io : IntegrableOn (out R L) (cube 0 L) := (integrable_const _).indicator (cube_meas ..).compl
  have := norm_integral_le_of_norm_le (f := fun x => (∫ y, u y) - pot u L x) ((integrable_const _).add (io.const_mul _)) (ae_of_all _ (hR L))
  --> this : ‖∫ (x : Space) in cube 0 L, (∫ (y : Space), u y) - pot u L x‖ ≤ ∫ (x : Space) in cube 0 L, ((fun a => ε / 2) + fun x => (∫ (y : Space), |u y|) * out R L x) x
  rw [integral_sub (integrable_const _) (pot_int h L).restrict, integral_add' (integrable_const _) (io.const_mul _),
    integral_const_mul, out, integral_indicator_one (cube_meas ..).compl, measureReal_compl (cube_meas ..),
    measureReal_restrict_apply (cube_meas ..), Set.inter_eq_left.2 (fun x hx => mem_cube.2 fun k => by
    --> this : ‖(∫ (a : Space) in cube 0 L, ∫ (y : Space), u y) - ∫ (a : Space) in cube 0 L, pot u L a‖ ≤ (∫ (a : Space) in cube 0 L, ε / 2) + (∫ (y : Space), |u y|) * ((volume.restrict (cube 0 L)).real Set.univ - volume.real (cube R (L - R) ∩ cube 0 L))
    --> x : Space;  hx : x ∈ cube R (L - R);  k : Fin 3  ⊢ 0 ≤ x.ofLp k ∧ x.ofLp k ≤ L
    have := mem_cube.1 hx k; constructor <;> linarith), cube_vol (by linarith)] at this
  --> this : ‖(∫ (a : Space) in cube 0 L, ∫ (y : Space), u y) - ∫ (a : Space) in cube 0 L, pot u L a‖ ≤ (∫ (a : Space) in cube 0 L, ε / 2) + (∫ (y : Space), |u y|) * ((volume.restrict (cube 0 L)).real Set.univ - (L - R - R) ^ 3)
  simp [cube_vol L0.le] at this h1
  --> h1 : (∫ (y : Space), |u y|) * (1 - (1 - 2 * R * L⁻¹) ^ 3) < ε / 2
  --> this : |(L ^ 3 * ∫ (y : Space), u y) - …| ≤ L ^ 3 * (ε / 2) + (∫ (y : Space), |u y|) * (L ^ 3 - (L - R - R) ^ 3)
  rw [dist_comm, dist_eq, sub_div' (by positivity), abs_div, abs_of_pos (pow_pos L0 3), mul_comm, Bg]
  --> ⊢ |(L ^ 3 * ∫ (y : Space), u y) - ∫ (x : Space) in cube 0 L, pot u L x| / L ^ 3 < ε
  grw [this]
  --> ⊢ (L ^ 3 * (ε / 2) + (∫ (y : Space), |u y|) * (L ^ 3 - (L - R - R) ^ 3)) / L ^ 3 < ε
  convert add_lt_add_right h1 (ε / 2) using 1 <;> field_simp <;> ring
lemma Bg_lim' (h : Integrable u) : Tendsto (fun n : ℕ => rho * Bg u (6.448 * n) / n ^ 3) atTop (𝓝 (∫ y, u y)) :=
  ((Bg_lim h).comp (tendsto_natCast_atTop_atTop.const_mul_atTop (r := 6.448) (by norm_num))).congr fun n => by
    --> ⊢ ((fun L => Bg u L / L ^ 3) ∘ fun x => 6.448 * ↑x) n = rho * Bg u (6.448 * ↑n) / ↑n ^ 3
    simp [rho]; /-> ⊢ Bg u (6.448 * ↑n) / (6.448 * ↑n) ^ 3 = (6.448 ^ 3)⁻¹ * Bg u (6.448 * ↑n) / ↑n ^ 3 -/ ring
lemma pot_gs : ∃ c > 0, ∀ t > 0, ∀ R ≤ 1 / t, ∀ L x, pot (gs t) L x ≤ (√π / t) ^ 3 - c / t ^ 3 * out R L x := by
  refine ⟨exp (-9) * volume.real (Metric.ball (0 : Space) 1), mul_pos (exp_pos _) (ENNReal.toReal_pos (Metric.measure_ball_pos _ _ one_pos).ne' measure_ball_ne_top), fun t ht R hR L x => ?_⟩
  --> t : ℝ;  ht : t > 0;  R : ℝ;  hR : R ≤ 1 / t;  L : ℝ;  x : Space
  --> ⊢ pot (gs t) L x ≤ (√π / t) ^ 3 - rexp (-9) * volume.real (Metric.ball 0 1) / t ^ 3 * out R L x
  rw [le_sub_comm, ← int_gs ht, pot_compl' (gs_int ht)]
  --> ⊢ … ≤ ∫ (y : Space) in (fun x_1 => x - x_1) ⁻¹' (cube 0 L)ᶜ, gs t y
  by_cases hx : x ∈ cube R (L - R)
  --> hx : x ∈ cube R (L - R)
  · simp [out, hx, gs]; /-> ⊢ 0 ≤ ∫ (y : Space) in ((fun x_1 => x - x_1) ⁻¹' cube 0 L)ᶜ, rexp (-(t ^ 2 * ‖y‖ ^ 2)) -/ positivity
  --> hx : x ∉ cube R (L - R)
  obtain ⟨k, hk⟩ := not_forall.1 (mem_cube.not.1 hx)
  --> k : Fin 3;  hk : ¬(R ≤ x.ofLp k ∧ x.ofLp k ≤ L - R)
  obtain ⟨s, hs, H⟩ : ∃ s : ℝ, |s| ≤ 2 * (1 / t) ∧ ∀ y, |y - s| ≤ 1 / t → ¬ (0 ≤ x k - y ∧ x k - y ≤ L) := by
    have := one_div_pos.2 ht
    --> this : 0 < 1 / t
    generalize 1 / t = v at *
    --> v : ℝ;  hR : R ≤ v;  this : 0 < v
    --> ⊢ ∃ s, |s| ≤ 2 * v ∧ ∀ (y : ℝ), |y - s| ≤ v → ¬(0 ≤ x.ofLp k - y ∧ x.ofLp k - y ≤ L)
    by_cases R ≤ x k
    --> h✝ : R ≤ x.ofLp k
    · exact ⟨-2 * v, by grind, by grind⟩
    --> h✝ : ¬R ≤ x.ofLp k
    · exact ⟨2 * v, by grind, by grind⟩
  refine le_trans ?_ (setIntegral_mono_set (s := Metric.closedBall (EuclideanSpace.single k s) (1 / t)) (gs_int ht).restrict (ae_of_all _ fun _ => (gs_pos ..).le) (ae_of_all _ fun y hy hc => H (y k) ?_ (mem_cube.1 hc k)))
  --> ⊢ … ≤ ∫ (x : EuclideanSpace ℝ (Fin 3)) in Metric.closedBall (EuclideanSpace.single k s) (1 / t), gs t x
  · refine le_trans (le_of_eq ?_) (setIntegral_ge_of_const_le_real (c := exp (-9)) measurableSet_closedBall measure_closedBall_lt_top.ne (fun y hy => ?_) (gs_int ht).restrict)
    --> ⊢ … = rexp (-9) * volume.real (Metric.closedBall (EuclideanSpace.single k s) (1 / t))
    · rw [Measure.addHaar_real_closedBall _ _ (by positivity)]; simp [out, hx]; /-> ⊢ rexp (-9) * volume.real (Metric.ball 0 1) / t ^ 3 = rexp (-9) * ((t ^ 3)⁻¹ * volume.real (Metric.ball 0 1)) -/ ring
    --> y : EuclideanSpace ℝ (Fin 3);  hy : y ∈ Metric.closedBall (EuclideanSpace.single k s) (1 / t)
    --> ⊢ rexp (-9) ≤ gs t y
    · have := norm_le_of_mem_closedBall hy
      --> this : ‖y‖ ≤ ‖EuclideanSpace.single k s‖ + 1 / t
      rw [PiLp.norm_single, norm_eq_abs] at this
      --> this : ‖y‖ ≤ |s| + 1 / t
      rw [gs, exp_le_exp, neg_mul, neg_le_neg_iff]
      --> ⊢ t ^ 2 * ‖y‖ ^ 2 ≤ 9
      grw [this, hs]; field_simp; /-> ⊢ (2 + 1) ^ 2 ≤ 9 -/ norm_num
  --> y : EuclideanSpace ℝ (Fin 3);  hy : Metric.closedBall (EuclideanSpace.single k s) (1 / t) y
  --> hc : (fun x_1 => x - x_1) y ∈ cube 0 L  ⊢ |y.ofLp k - s| ≤ 1 / t
  · simpa using (PiLp.norm_apply_le _ k).trans (mem_closedBall_iff_norm.1 hy)
lemma Spec.pd (h : Spec w m) (hm : ∀ k, 0 ≤ m k) {N} (x : Fin N → Space) (L l : ℝ) :
    0 ≤ ∑ i, ∑ j, w (x i - x j) - 2 * l * ∑ i, pot w L (x i) + l ^ 2 * Bg w L := by
  have K (μ ν : Measure Space) [IsFiniteMeasure μ] [IsFiniteMeasure ν] :
      Integrable (fun k => m k * (FM μ 1 k * starRingEnd ℂ (FM ν 1 k)).re) ∧
      ∫ x, ∫ y, w (x - y) ∂ν ∂μ = ∫ k, m k * (FM μ 1 k * starRingEnd ℂ (FM ν 1 k)).re := by
    have a := h.bil (μ := μ) (ν := ν) (f := 1) (g := 1) (integrable_const _) (integrable_const _)
    --> a : ∫ (p : Space × Space), ↑(w (p.1 - p.2)) * (1 p.1 * 1 p.2) ∂μ.prod ν = ∫ (k : Space), ↑(m k) * (FM μ 1 k * FM ν 1 (-k))
    have b := int_FM h.1 (μ := μ) (ν := ν) (f := 1) (g := 1) (integrable_const _) (integrable_const _)
    --> b : Integrable (fun k => ↑(m k) * (FM μ 1 k * FM ν 1 (-k))) volume
    have c (k) : FM ν 1 (-k) = starRingEnd ℂ (FM ν 1 k) := FM_neg ν 1 k
    have d := integral_re b
    --> d : ∫ (x : Space), RCLike.re (↑(m x) * (FM μ 1 x * FM ν 1 (-x))) = RCLike.re (∫ (x : Space), ↑(m x) * (FM μ 1 x * FM ν 1 (-x)))
    rw [← a] at d
    --> d : … = RCLike.re (∫ (p : Space × Space), ↑(w (p.1 - p.2)) * (1 p.1 * 1 p.2) ∂μ.prod ν)
    rw [integral_integral (.of_bound (by have := h.cont; fun_prop) _ (ae_of_all _ fun _ => h.bdd _))]
    --> ⊢ … ∧ ∫ (z : Space × Space), w (z.1 - z.2) ∂μ.prod ν = …
    exact ⟨by simpa [c] using b.re, by simpa [c, integral_complex_ofReal] using d.symm⟩
  obtain ⟨a, a'⟩ := K (∑ i, .dirac (x i)) (∑ i, .dirac (x i))
  --> a : Integrable (fun k => m k * (FM (∑ i, Measure.dirac (x i)) 1 k * (starRingEnd ℂ) (FM (∑ i, Measure.dirac (x i)) 1 k)).re) volume
  --> a' : ∫ (x_1 : Space), ∫ (y : Space), w (x_1 - y) ∂∑ i, Measure.dirac (x i) ∂∑ i, Measure.dirac (x i) = ∫ (k : Space), m k * (FM (∑ i, Measure.dirac (x i)) 1 k * (starRingEnd ℂ) (FM (∑ i, Measure.dirac (x i)) 1 k)).re
  obtain ⟨b, b'⟩ := K (∑ i, .dirac (x i)) (volume.restrict (cube 0 L))
  --> b : Integrable (fun k => m k * (FM (∑ i, Measure.dirac (x i)) 1 k * (starRingEnd ℂ) (FM (volume.restrict (cube 0 L)) 1 k)).re) volume
  --> b' : ∫ (x : Space), ∫ (y : Space) in cube 0 L, w (x - y) ∂volume ∂∑ i, Measure.dirac (x i) = ∫ (k : Space), m k * (FM (∑ i, Measure.dirac (x i)) 1 k * (starRingEnd ℂ) (FM (volume.restrict (cube 0 L)) 1 k)).re
  obtain ⟨c, c'⟩ := K (volume.restrict (cube 0 L)) (volume.restrict (cube 0 L))
  --> c : Integrable (fun k => m k * (FM (volume.restrict (cube 0 L)) 1 k * (starRingEnd ℂ) (FM (volume.restrict (cube 0 L)) 1 k)).re) volume
  --> c' : ∫ (x : Space) in cube 0 L, ∫ (y : Space) in cube 0 L, w (x - y) ∂volume ∂volume = ∫ (k : Space), m k * (FM (volume.restrict (cube 0 L)) 1 k * (starRingEnd ℂ) (FM (volume.restrict (cube 0 L)) 1 k)).re
  have e (f : Space → ℝ) : ∫ y, f y ∂∑ i, .dirac (x i) = ∑ i, f (x i) := by
    rw [integral_finset_sum_measure fun _ _ => integrable_dirac (by simp)]; /-> ⊢ ∑ i, ∫ (a : Space), f a ∂Measure.dirac (x i) = ∑ i, f (x i) -/ simp
  simp only [e] at a' b'
  --> a' : ∑ i, ∑ i_1, w (x i - x i_1) = …;  b' : ∑ i, ∫ (y : Space) in cube 0 L, w (x i - y) ∂volume = …
  simp only [Bg, pot]
  --> ⊢ 0 ≤ (∑ i, ∑ j, w (x i - x j) - 2 * l * ∑ i, ∫ (y : Space) in cube 0 L, w (x i - y)) + l ^ 2 * ∫ (x : Space) (y : Space) in cube 0 L, w (x - y)
  rw [a', b', c', ← integral_const_mul, ← integral_const_mul, ← integral_sub' a (b.const_mul _), ← integral_add (a.sub (b.const_mul _)) (c.const_mul _)]
  --> ⊢ 0 ≤ ∫ (a : Space), ((fun k => m k * (FM (∑ i, Measure.dirac (x i)) 1 k * (starRingEnd ℂ) (FM (∑ i, Measure.dirac (x i)) 1 k)).re) - fun x_1 => 2 * l * (m x_1 * (FM (∑ i, Measure.dirac (x i)) 1 x_1 * (starRingEnd ℂ) (FM (volume.restrict (cube 0 L)) 1 x_1)).re)) a + l ^ 2 * (m a * (FM (volume.restrict (cube 0 L)) 1 a * (starRingEnd ℂ) (FM (volume.restrict (cube 0 L)) 1 a)).re)
  refine integral_nonneg fun k => ?_
  --> k : Space
  --> ⊢ 0 k ≤ … k + l ^ 2 * (m k * (FM (volume.restrict (cube 0 L)) 1 k * (starRingEnd ℂ) (FM (volume.restrict (cube 0 L)) 1 k)).re)
  simp only [Pi.sub_apply]
  --> ⊢ 0 k ≤ … - 2 * l * (m k * (FM (∑ i, Measure.dirac (x i)) 1 k * …).re) + l ^ 2 * (m k * (FM (volume.restrict (cube 0 L)) 1 k * (starRingEnd ℂ) (FM (volume.restrict (cube 0 L)) 1 k)).re)
  generalize FM (∑ i, .dirac (x i)) 1 k = A
  --> A : ℂ  ⊢ 0 k ≤ m k * (A * (starRingEnd ℂ) A).re - 2 * l * (m k * (A * …).re) + …
  generalize FM _ 1 k = B
  --> B : ℂ
  --> ⊢ 0 k ≤ m k * (A * (starRingEnd ℂ) A).re - 2 * l * (m k * (A * (starRingEnd ℂ) B).re) + l ^ 2 * (m k * (B * (starRingEnd ℂ) B).re)
  refine (mul_nonneg (hm k) (Complex.normSq_nonneg (A - l * B))).trans_eq ?_
  --> ⊢ m k * Complex.normSq (A - ↑l * B) = …
  simp [Complex.normSq]; /-> ⊢ m k * ((A.re - l * B.re) * (A.re - l * B.re) + (A.im - l * B.im) * (A.im - l * B.im)) = m k * (A.re * A.re + A.im * A.im) - 2 * l * (m k * (A.re * B.re + A.im * B.im)) + l ^ 2 * (m k * (B.re * B.re + B.im * B.im)) -/ ring
lemma pot_lin (hw : Continuous w) (hu : Integrable u) (c L) :
    (∀ x, pot (fun x => w x + c * u x) L x = pot w L x + c * pot u L x) ∧ Bg (fun x => w x + c * u x) L = Bg w L + c * Bg u L := by
  have this (x) : pot (fun x => w x + c * u x) L x = pot w L x + c * pot u L x := by
    rw [pot, integral_add (cont_cube (by fun_prop)) ((hu.comp_sub_left x).restrict.const_mul _), integral_const_mul]; /-> ⊢ (∫ (a : Space) in cube 0 L, w (x - a)) + c * ∫ (a : Space) in cube 0 L, u (x - a) = pot w L x + c * pot u L x -/ rfl
  refine ⟨this, ?_⟩
  --> ⊢ Bg (fun x => w x + c * u x) L = Bg w L + c * Bg u L
  simp only [Bg, this]
  --> ⊢ ∫ (x : Space) in cube 0 L, pot w L x + c * pot u L x = (∫ (x : Space) in cube 0 L, pot w L x) + c * ∫ (x : Space) in cube 0 L, pot u L x
  rw [integral_add (cont_cube (pot_cont hw _)) ((pot_int hu _).restrict.const_mul _), integral_const_mul]
lemma vh_ge {t t0 μ : ℝ} (ht : 0 < t) (h : 2 * t ≤ t0) (hμ : t0 ≤ μ) (k) :
    2 / √π * (t * (gh t k / 8)) + vh t0 μ k ≤ vh t μ k := by
  have I {a b} (ha : 0 < a) : IntegrableOn (gh · k) (Set.Ioc a b) := by
    refine (ContinuousOn.integrableOn_Icc fun s hs => ContinuousAt.continuousWithinAt ?_).mono_set Set.Ioc_subset_Icc_self
    --> s : ℝ;  hs : s ∈ Set.Icc a b  ⊢ ContinuousAt (fun x => gh x k) s
    have := ha.trans_le hs.1
    --> this : 0 < s
    unfold gh gs; /-> ⊢ ContinuousAt (fun x => (2 * √π * x)⁻¹ ^ 3 * rexp (-(2 * x)⁻¹ ^ 2 * ‖k‖ ^ 2)) s -/ fun_prop (disch := positivity)
  rw [vh, vh, ← mul_add, ← Set.Ioc_union_Ioc_eq_Ioc (a := t) (by linarith) hμ, setIntegral_union (by simp) measurableSet_Ioc (I ht) (I (by linarith))]
  --> ⊢ 2 / √π * (t * (gh t k / 8) + ∫ (t : ℝ) in Set.Ioc t0 μ, gh t k) ≤ 2 / √π * ((∫ (x : ℝ) in Set.Ioc t t0, gh x k) + ∫ (x : ℝ) in Set.Ioc t0 μ, gh x k)
  gcongr _ * (?_ + _)
  --> ⊢ t * (gh t k / 8) ≤ ∫ (x : ℝ) in Set.Ioc t t0, gh x k
  refine le_trans ?_ (setIntegral_mono_set (I ht) ((ae_restrict_mem measurableSet_Ioc).mono fun s hs => gh_nn (ht.trans hs.1).le _) (Set.Ioc_subset_Ioc_right h).eventuallyLE)
  --> ⊢ t * (gh t k / 8) ≤ ∫ (x : ℝ) in Set.Ioc t (2 * t), gh x k
  refine le_trans ?_ (setIntegral_ge_of_const_le_real (c := gh t k / 8) measurableSet_Ioc (by simp) (fun s hs => ?_) (I ht))
  --> ⊢ t * (gh t k / 8) ≤ gh t k / 8 * volume.real (Set.Ioc t (2 * t))
  · rw [volume_real_Ioc_of_le (by linarith)]; /-> ⊢ t * (gh t k / 8) ≤ gh t k / 8 * (2 * t - t) -/ linarith
  --> s : ℝ;  hs : s ∈ Set.Ioc t (2 * t)  ⊢ gh t k / 8 ≤ gh s k
  obtain ⟨a, b⟩ := hs
  --> a : t < s;  b : s ≤ 2 * t
  have := ht.trans a
  --> this : 0 < s
  calc _ = (2 * √π * (2 * t))⁻¹ ^ 3 * gs (2 * t)⁻¹ k := by unfold gh; /-> ⊢ (2 * √π * t)⁻¹ ^ 3 * gs (2 * t)⁻¹ k / 8 = (2 * √π * (2 * t))⁻¹ ^ 3 * gs (2 * t)⁻¹ k -/ ring
    _ ≤ _ := by unfold gh gs; /-> ⊢ (2 * √π * (2 * t))⁻¹ ^ 3 * rexp (-(2 * t)⁻¹ ^ 2 * ‖k‖ ^ 2) ≤ (2 * √π * s)⁻¹ ^ 3 * rexp (-(2 * s)⁻¹ ^ 2 * ‖k‖ ^ 2) -/ gcongr

theorem classical {p ph : Space → ℝ} (hp : Spec p ph) (ip : Integrable p) {t0 μ : ℝ} (h0 : 0 < t0) (hμ : t0 ≤ μ)
    (H : ∀ k, 0 ≤ vh t0 μ k + ph k) {M ε : ℝ} (hM : 0 ≤ M) (hε : 0 < ε) (R0 : ℝ) :
    ∀ᶠ n : ℕ in atTop, ∀ x : Fin (n ^ 3) → Space, (∀ i j, i ≠ j → x i - x j ≠ 0) →
      (∑ i, ∑ j ∈ univ.erase i, (vs μ (x i - x j) - p (x i - x j))) / 2 + M * ∑ i, out R0 (6.448 * n) (x i)
        - n ^ 3 * (μ / √π + p 0 / 2 + rho / 2 * (π / μ ^ 2 - ∫ y, p y) + ε) ≤ coulomb n x := by
  have μ0 := h0.trans_le hμ
  --> μ0 : 0 < μ
  have r0 := rho_pos
  --> r0 : 0 < rho
  let u := fun x => vs μ x - p x
  have iu : Integrable u := (vs_int μ0).sub ip
  rw [show π / μ ^ 2 - ∫ y, p y = ∫ y, u y by rw [integral_sub (vs_int μ0) ip, int_vs μ0]]
  --> ⊢ ∀ᶠ (n : ℕ) in atTop, ∀ (x : Fin (n ^ 3) → Space), … → … - ↑n ^ 3 * ((μ / √π + p 0 / 2 + rho / 2 * ∫ (y : Space), u y) + ε) ≤ coulomb n x
  obtain ⟨R, hR, RR⟩ := ((pot_tail iu (ε := ε / 3 / rho) (by positivity)).and (eventually_ge_atTop R0)).exists
  --> R : ℝ
  --> hR : ∀ (L : ℝ) (x : Space), |(∫ (y : Space), u y) - pot u L x| ≤ ε / 3 / rho + (∫ (y : Space), |u y|) * out R L x
  --> RR : R0 ≤ R
  obtain ⟨c, c0, hc⟩ := pot_gs
  --> c : ℝ;  c0 : c > 0
  --> hc : ∀ t > 0, ∀ R ≤ 1 / t, ∀ (L : ℝ) (x : Space), pot (gs t) L x ≤ (√π / t) ^ 3 - c / t ^ 3 * out R L x
  obtain ⟨A, A0, hA⟩ : ∃ A ≥ 0, M + rho * ∫ y, |u y| = A * c / (4 * √π) :=
    ⟨(M + rho * ∫ y, |u y|) * (4 * √π) / c, by positivity, by field_simp⟩
  obtain ⟨t, ht, t1, t2, t3⟩ : ∃ t > 0, 2 * t ≤ t0 ∧ R * t ≤ 1 ∧ t ^ 2 * A ^ 2 * √π ^ 2 / 8 / rho ≤ ε / 3 := by
    refine Eventually.exists_gt (.and ?_ (.and ?_ ?_)) <;>
    exact Tendsto.eventually_le_const (v := 0) (by positivity) (Continuous.tendsto' (by fun_prop) _ _ (by simp))
  let κ := t / (4 * √π)
  let l := A * t ^ 2
  have T := ((Bg_lim' iu).const_mul (rho / 2)).add ((Bg_lim' (gs_int ht)).const_mul (κ * (l - l ^ 2 / 2 / rho)))
  --> T : Tendsto (fun x => rho / 2 * (rho * Bg u (6.448 * ↑x) / ↑x ^ 3) + κ * (l - l ^ 2 / 2 / rho) * (rho * Bg (gs t) (6.448 * ↑x) / ↑x ^ 3)) atTop (𝓝 ((rho / 2 * ∫ (y : Space), u y) + κ * (l - l ^ 2 / 2 / rho) * ∫ (y : Space), gs t y))
  filter_upwards [T.eventually_const_le (sub_lt_self _ (by positivity : 0 < ε / 3)), eventually_gt_atTop 0] with n hn n0 x hx
  --> n : ℕ
  --> hn : ((rho / 2 * ∫ (y : Space), u y) + κ * (l - l ^ 2 / 2 / rho) * ∫ (y : Space), gs t y) - ε / 3 ≤ rho / 2 * (rho * Bg u (6.448 * ↑n) / ↑n ^ 3) + κ * (l - l ^ 2 / 2 / rho) * (rho * Bg (gs t) (6.448 * ↑n) / ↑n ^ 3)
  --> n0 : 0 < n;  x : Fin (n ^ 3) → Space;  hx : ∀ (i j : Fin (n ^ 3)), i ≠ j → x i - x j ≠ 0
  rw [coul_eq]
  --> ⊢ … ≤ (∑ i, ∑ j ∈ univ.erase i, 1 / ‖x i - x j‖) / 2 - ∑ i, background n (x i) + (rho * ∫ (y : Space) in cube 0 (6.448 * ↑n), background n y) / 2
  simp only [bg_eq, integral_const_mul]
  --> ⊢ … ≤ (… - ∑ x_1, rho * ∫ (y : Space) in cube 0 (6.448 * ↑n), 1 / ‖x x_1 - y‖) + rho * (rho * ∫ (a : Space) (y : Space) in cube 0 (6.448 * ↑n), 1 / ‖a - y‖) / 2
  generalize (6.448 * n : ℝ) = L at *
  --> L : ℝ
  --> hn : … ≤ rho / 2 * (rho * Bg u L / ↑n ^ 3) + κ * (l - l ^ 2 / 2 / rho) * (rho * Bg (gs t) L / ↑n ^ 3)
  --> ⊢ … + M * ∑ i, out R0 L (x i) - … ≤ (… - ∑ x_1, rho * ∫ (y : Space) in cube 0 L, 1 / ‖x x_1 - y‖) + rho * (rho * ∫ (a : Space) (y : Space) in cube 0 L, 1 / ‖a - y‖) / 2
  let w := fun x => vr 0 t x + vr t μ x + p x
  have sw : Spec w _ := ((spec_vr le_rfl t).add (spec_vr ht.le μ)).add hp
  --> sw : Spec w fun x => vh 0 t x + vh t μ x + ph x
  have ew (y) : w y = vr 0 μ y + p y := by rw [vr_split ht.le (by linarith)]
  have ev {y} (h : y ≠ 0) : 1 / ‖y‖ = w y + 1 * u y := by simp only [v_split μ0.le h, ew, u]; /-> ⊢ vr 0 μ y + vs μ y = vr 0 μ y + p y + 1 * (vs μ y - p y) -/ ring
  have e1 (r) : ∫ y in cube 0 L, 1 / ‖r - y‖ = pot (fun y => w y + 1 * u y) L r :=
    integral_congr_ae ((Measure.ae_ne _ r).mono fun y hy => ev (sub_ne_zero.2 hy.symm))
  have e2 (i) : ∑ j ∈ univ.erase i, 1 / ‖x i - x j‖ = ∑ j, w (x i - x j) - w 0 + ∑ j ∈ univ.erase i, u (x i - x j) := by
    rw [sum_congr rfl fun j hj => ev (hx i j (ne_of_mem_erase hj).symm), sum_add_distrib]; /-> ⊢ ∑ x_1 ∈ univ.erase i, w (x i - x x_1) + ∑ x_1 ∈ univ.erase i, 1 * u (x i - x x_1) = … -/ simp
  have w0 : w 0 = 2 / √π * μ + p 0 := by simp [ew, vr, gs, μ0.le]
  have P1 := (sw.add ((spec_gs ht).smul (-κ))).pd (fun k => by
    --> k : Space  ⊢ 0 ≤ vh 0 t k + vh t μ k + ph k + -κ * gh t k
    simp only [κ]; linear_combination H k + vh_ge ht t1 hμ k + vh_nn le_rfl t k) x L rho
  --> P1 : 0 ≤ ∑ i, ∑ j, (w (x i - x j) + -κ * gs t (x i - x j)) - 2 * rho * ∑ i, pot (fun x => w x + -κ * gs t x) L (x i) + rho ^ 2 * Bg (fun x => w x + -κ * gs t x) L
  have P2 := (spec_gs ht).pd (gh_nn ht.le) x L (rho - l)
  --> P2 : 0 ≤ ∑ i, ∑ j, gs t (x i - x j) - 2 * (rho - l) * ∑ i, pot (gs t) L (x i) + (rho - l) ^ 2 * Bg (gs t) L
  have P3 := sum_le_sum (s := univ) fun i _ => hc t ht R ((le_div_iff₀ ht).2 t2) L (x i)
  --> P3 : ∑ i, pot (gs t) L (x i) ≤ ∑ i, ((√π / t) ^ 3 - c / t ^ 3 * out R L (x i))
  have P4 := sum_le_sum (s := univ) fun i _ => (abs_le.1 (hR L (x i))).1
  --> P4 : ∑ i, -(ε / 3 / rho + (∫ (y : Space), |u y|) * out R L (x i)) ≤ ∑ i, ((∫ (y : Space), u y) - pot u L (x i))
  have P5 := sum_le_sum (s := univ) fun i _ => out_mono RR L (x i)
  --> P5 : ∑ i, out R0 L (x i) ≤ ∑ i, out R L (x i)
  have eu (y) : vs μ y - p y = u y := rfl
  simp only [e1, e2, eu]
  --> ⊢ (∑ x_1, ∑ x_2 ∈ univ.erase x_1, u (x x_1 - x x_2)) / 2 + M * ∑ i, out R0 L (x i) - … ≤ (∑ x_1, (∑ j, w (x x_1 - x j) - w 0 + ∑ j ∈ univ.erase x_1, u (x x_1 - x j))) / 2 - ∑ x_1, rho * pot (fun y => w y + 1 * u y) L (x x_1) + rho * (rho * ∫ (a : Space) in cube 0 L, pot (fun y => w y + 1 * u y) L a) / 2
  rw [← Bg]
  --> ⊢ … ≤ … + rho * (rho * Bg (fun y => w y + 1 * u y) L) / 2
  simp only [pot_lin sw.cont iu, pot_lin sw.cont (gs_int ht), sum_add_distrib, sum_sub_distrib, sum_neg_distrib, ← mul_sum, sum_const, card_univ, Fintype.card_fin, nsmul_eq_mul, Nat.cast_pow, w0, int_gs ht] at P1 P3 P4 hn ⊢
  --> P1 : 0 ≤ ∑ x_1, ∑ x_2, w (x x_1 - x x_2) + -κ * ∑ i, ∑ i_1, gs t (x i - x i_1) - 2 * rho * (∑ x_1, pot w L (x x_1) + -κ * ∑ i, pot (gs t) L (x i)) + rho ^ 2 * (Bg w L + -κ * Bg (gs t) L)
  --> P3 : ∑ i, pot (gs t) L (x i) ≤ ↑n ^ 3 * (√π / t) ^ 3 - c / t ^ 3 * ∑ i, out R L (x i)
  --> P4 : -(↑n ^ 3 * (ε / 3 / rho) + (∫ (y : Space), |u y|) * ∑ i, out R L (x i)) ≤ (↑n ^ 3 * ∫ (y : Space), u y) - ∑ x_1, pot u L (x x_1)
  --> hn : (rho / 2 * ∫ (y : Space), u y) + κ * (l - l ^ 2 / 2 / rho) * (√π / t) ^ 3 - ε / 3 ≤ …
  --> ⊢ … ≤ (∑ x_1, ∑ j, w (x x_1 - x j) - (2 / √π * (↑n ^ 3 * μ) + ↑n ^ 3 * p 0) + ∑ x_1, ∑ x_2 ∈ univ.erase x_1, u (x x_1 - x x_2)) / 2 - rho * (∑ x_1, pot w L (x x_1) + 1 * ∑ i, pot u L (x i)) + rho * (rho * (Bg w L + 1 * Bg u L)) / 2
  linear_combination (norm := skip) P1 / 2 + κ / 2 * P2 + κ * l * P3 + rho * P4 + M * P5 + (n : ℝ) ^ 3 * (hn + t3) + (∑ i, out R L (x i)) * hA
  apply le_of_eq
  simp only [κ, l]; field_simp; ring
end Jel
end

/-! Part L2 -/
noncomputable section
set_option maxRecDepth 512
namespace Jel
open MeasureTheory Filter Topology Real Finset
open scoped RealInnerProductSpace
class CS {α} [TopologicalSpace α] [MeasurableSpace α] (μ : Measure α) : Prop where
  out : ∃ K, IsCompact K ∧ ∀ᵐ x ∂μ, x ∈ K
section
variable {α β : Type} [TopologicalSpace α] [MeasurableSpace α] [BorelSpace α] [T2Space α] [SecondCountableTopology α]
  {μ : Measure α} [IsFiniteMeasure μ] [h : CS μ] [TopologicalSpace β] [SecondCountableTopology β]
lemma ci {f : α → ℝ} (hf : Continuous f) : Integrable f μ := by
  obtain ⟨K, a, b⟩ := h.out
  --> K : Set α;  a : IsCompact K;  b : ∀ᵐ (x : α) ∂μ, x ∈ K
  rw [← Measure.restrict_eq_self_of_ae_mem b]; /-> ⊢ Integrable f (μ.restrict K) -/ exact hf.continuousOn.integrableOn_compact a
@[fun_prop] lemma cont_I [LocallyCompactSpace β] {f : β → α → ℝ} (hf : Continuous fun p : β × α => f p.1 p.2) :
    Continuous fun b => ∫ a, f b a ∂μ := by
  obtain ⟨K, a, b⟩ := h.out
  --> K : Set α;  a : IsCompact K;  b : ∀ᵐ (x : α) ∂μ, x ∈ K
  rw [← Measure.restrict_eq_self_of_ae_mem b]; /-> ⊢ Continuous[inst✝², _] fun b => ∫ (a : α) in K, f b a ∂μ -/ exact continuous_parametric_integral_of_continuous hf a
lemma I_add {f g : α → ℝ} (hf : Continuous f) (hg : Continuous g) : ∫ x, f x + g x ∂μ = ∫ x, f x ∂μ + ∫ x, g x ∂μ :=
  integral_add (ci hf) (ci hg)
lemma I_sub {f g : α → ℝ} (hf : Continuous f) (hg : Continuous g) : ∫ x, f x - g x ∂μ = ∫ x, f x ∂μ - ∫ x, g x ∂μ :=
  integral_sub (ci hf) (ci hg)
lemma I_sum {ι} {s : Finset ι} {f : ι → α → ℝ} (hf : ∀ i, Continuous (f i)) : ∫ x, ∑ i ∈ s, f i x ∂μ = ∑ i ∈ s, ∫ x, f i x ∂μ :=
  integral_finset_sum _ fun i _ => ci (hf i)
variable [MeasurableSpace β] [BorelSpace β] [T2Space β] {ν : Measure β} [IsFiniteMeasure ν] [h' : CS ν]
instance csProd : CS (μ.prod ν) := by
  obtain ⟨K, a, b⟩ := h.out
  --> K : Set α;  a : IsCompact K;  b : ∀ᵐ (x : α) ∂μ, x ∈ K
  obtain ⟨K', a', b'⟩ := h'.out
  --> K' : Set β;  a' : IsCompact K';  b' : ∀ᵐ (x : β) ∂ν, x ∈ K'
  exact ⟨_, a.prod a', (Measure.quasiMeasurePreserving_fst.ae b).and (Measure.quasiMeasurePreserving_snd.ae b')⟩
instance csPi {n} : CS (Measure.pi fun _ : Fin n => μ) := by
  obtain ⟨K, a, b⟩ := h.out
  --> K : Set α;  a : IsCompact K;  b : ∀ᵐ (x : α) ∂μ, x ∈ K
  exact ⟨_, isCompact_pi_infinite fun _ => a, eventually_all.2 fun i => (Measure.tendsto_eval_ae_ae (i := i)).eventually b⟩
instance csSmul (c : NNReal) : CS (c • μ) := ⟨h.out.imp fun _ a => ⟨a.1, Measure.ae_smul_measure a.2 _⟩⟩
instance csFin (μ : Measure (Fin 2)) : CS μ := ⟨_, isCompact_univ, by simp⟩
lemma I_swap {f : α → β → ℝ} (hf : Continuous fun p : α × β => f p.1 p.2) : ∫ a, ∫ b, f a b ∂ν ∂μ = ∫ b, ∫ a, f a b ∂μ ∂ν :=
  integral_integral_swap (ci hf)
lemma I_prod {f : α × β → ℝ} (hf : Continuous f) : ∫ p, f p ∂μ.prod ν = ∫ a, ∫ b, f (a, b) ∂ν ∂μ :=
  integral_prod _ (ci hf)
end
lemma Icg {α E} [MeasurableSpace α] [NormedAddCommGroup E] [NormedSpace ℝ E] {μ : Measure α} {f g : α → E} (h : ∀ x, f x = g x) :
  ∫ x, f x ∂μ = ∫ x, g x ∂μ := by rw [funext h]

abbrev XS := Space × Fin 2
scoped notation "VV" n:max => (Fin n → XS) → ℝ
variable (μ : Measure Space) [IsFiniteMeasure μ] [CS μ] {n : ℕ}
def mu (n : ℕ) : Measure (Fin n → XS) := (n.factorial : NNReal)⁻¹ • .pi fun _ => μ.prod .count
instance muFin : IsFiniteMeasure (mu μ n) := by unfold mu; /-> ⊢ IsFiniteMeasure ((↑n.factorial)⁻¹ • Measure.pi fun x => μ.prod Measure.count) -/ infer_instance
instance muCS : CS (mu μ n) := by unfold mu; /-> ⊢ CS ((↑n.factorial)⁻¹ • Measure.pi fun x => μ.prod Measure.count) -/ infer_instance
lemma I_ins (i) {F : VV (n + 1)} (hF : Continuous F) :
    ∫ X, F X ∂mu μ (n + 1) = (∫ y, ∑ σ, ∫ X, F (Fin.insertNth i (y, σ) X) ∂mu μ n ∂μ) / (n + 1) := by
  simp only [mu, integral_smul_nnreal_measure, NNReal.smul_def, smul_eq_mul, ← mul_sum, integral_const_mul]
  --> ⊢ (↑(↑(n + 1).factorial)⁻¹ * ∫ (X : Fin (n + 1) → XS), F X ∂Measure.pi fun x => μ.prod Measure.count) = (↑(↑n.factorial)⁻¹ * ∫ (a : Space), ∑ i_1, ∫ (X : Fin n → XS), F (i.insertNth (a, i_1) X) ∂Measure.pi fun x => μ.prod Measure.count ∂μ) / (↑n + 1)
  rw [← (measurePreserving_piFinSuccAbove (fun _ => μ.prod (.count : Measure (Fin 2))) i).symm.integral_comp']
  --> ⊢ ↑(↑(n + 1).factorial)⁻¹ * ∫ (x : (Space × Fin 2) × (Fin n → Space × Fin 2)), F ((MeasurableEquiv.piFinSuccAbove (fun x => Space × Fin 2) i).symm x) ∂(μ.prod Measure.count).prod (Measure.pi fun j => μ.prod Measure.count) = …
  change _ * ∫ p : XS × _, F (Fin.insertNth i p.1 p.2) ∂_ = _
  --> ⊢ ↑(↑(n + 1).factorial)⁻¹ * ∫ (p : XS × (Fin n → XS)), F (i.insertNth p.1 p.2) ∂… = …
  rw [I_prod (by fun_prop), I_prod (by fun_prop)]
  --> ⊢ ↑(↑(n + 1).factorial)⁻¹ * ∫ (a : Space), ∫ (b : Fin 2), ∫ (b_1 : Fin n → Space × Fin 2), F (i.insertNth ((a, b), b_1).1 ((a, b), b_1).2) ∂Measure.pi fun j => μ.prod Measure.count ∂Measure.count ∂μ = …
  simp [Nat.factorial_succ]; ring
lemma I_cons {F : VV (n + 1)} (hF : Continuous F) :
    ∫ X, F X ∂mu μ (n + 1) = (∫ y, ∑ σ, ∫ X, F (Fin.cons (y, σ) X) ∂mu μ n ∂μ) / (n + 1) := by
  simpa using I_ins μ 0 hF
lemma pi_perm {α} [MeasurableSpace α] (ν : Measure α) [SigmaFinite ν] (p : Equiv.Perm (Fin n)) (F : (Fin n → α) → ℝ) :
    ∫ X, F (X ∘ p) ∂(.pi fun _ => ν) = ∫ X, F X ∂.pi fun _ => ν :=
  (measurePreserving_piCongrLeft (fun _ => ν) p).symm.integral_comp' F
lemma I_perm (p : Equiv.Perm (Fin n)) (F : VV n) : ∫ X, F (X ∘ p) ∂mu μ n = ∫ X, F X ∂mu μ n := by
  simp only [mu, integral_smul_nnreal_measure, pi_perm]
def AS (ψ : VV n) : Prop := Continuous ψ ∧ ∀ i j, i ≠ j → ∀ X, ψ (X ∘ Equiv.swap i j) = -ψ X
def an (y : Space) (σ : Fin 2) (ψ : VV (n + 1)) (X : Fin n → XS) : ℝ := ψ (Fin.cons (y, σ) X)
def ip (φ ψ : VV n) : ℝ := ∫ X, φ X * ψ X ∂mu μ n
lemma ip_comm (φ ψ : VV n) : ip μ φ ψ = ip μ ψ φ := by simp only [ip, mul_comm]
lemma ip_nn (ψ : VV n) : 0 ≤ ip μ ψ ψ := integral_nonneg fun _ => mul_self_nonneg _
lemma AS.an {ψ : VV (n + 1)} (h : AS ψ) (y σ) : AS (an y σ ψ) := by
  refine ⟨by have := h.1; unfold Jel.an; fun_prop, fun i j hij X => ?_⟩
  --> i j : Fin n;  hij : i ≠ j;  X : Fin n → XS  ⊢ Jel.an y σ ψ (X ∘ ⇑(Equiv.swap i j)) = -Jel.an y σ ψ X
  refine (congrArg ψ (funext fun k => ?_)).trans (h.2 i.succ j.succ (by simpa) _)
  --> k : Fin (n + 1)
  --> ⊢ Fin.cons (y, σ) (X ∘ ⇑(Equiv.swap i j)) k = (Fin.cons (y, σ) X ∘ ⇑(Equiv.swap i.succ j.succ)) k
  cases k using Fin.cases
  --> ⊢ Fin.cons (y, σ) (X ∘ ⇑(Equiv.swap i j)) 0 = (Fin.cons (y, σ) X ∘ ⇑(Equiv.swap i.succ j.succ)) 0
  · simp [Equiv.swap_apply_def, (Fin.succ_ne_zero _).symm]
  --> ⊢ Fin.cons (y, σ) (X ∘ ⇑(Equiv.swap i j)) i✝.succ = (Fin.cons (y, σ) X ∘ ⇑(Equiv.swap i.succ j.succ)) i✝.succ
  · simp [(Fin.succ_injective _).swap_apply]
lemma AS.perm {ψ : VV n} (h : AS ψ) (p : Equiv.Perm (Fin n)) (X) : ψ (X ∘ p) = (p.sign : ℤ) * ψ X := by
  induction p using Equiv.Perm.swap_induction_on generalizing X with
  --> ⊢ ψ (X ∘ ⇑1) = ↑↑(Equiv.Perm.sign 1) * ψ X
  | one => simp
  --> f : Equiv.Perm (Fin n);  i j : Fin n;  hij : i ≠ j
  --> ih : ∀ (X : Fin n → XS), ψ (X ∘ ⇑f) = ↑↑(Equiv.Perm.sign f) * ψ X
  --> ⊢ ψ (X ∘ ⇑(Equiv.swap i j * f)) = ↑↑(Equiv.Perm.sign (Equiv.swap i j * f)) * ψ X
  | swap_mul f i j hij ih => simp [← Function.comp_assoc, ih, h.2 i j hij, hij]
lemma AS.ins {ψ : VV (n + 1)} (h : AS ψ) (i y X) : ψ (Fin.insertNth i y X) = (-1) ^ i.1 * ψ (Fin.cons y X) := by
  simpa using h.perm i.cycleRange (Fin.cons y X)
lemma AS.ins2 {φ ψ : VV (n + 1)} (h : AS φ) (h' : AS ψ) (i y y' X) :
    φ (Fin.insertNth i y X) * ψ (Fin.insertNth i y' X) = φ (Fin.cons y X) * ψ (Fin.cons y' X) := by
  rw [h.ins, h'.ins, mul_mul_mul_comm, ← mul_pow]; /-> ⊢ (-1 * -1) ^ ↑i * (φ (Fin.cons y X) * ψ (Fin.cons y' X)) = φ (Fin.cons y X) * ψ (Fin.cons y' X) -/ simp
lemma cons2 (y z : XS) (X : Fin n → XS) : (Fin.cons y (Fin.cons z X) : _ → XS) ∘ Equiv.swap 0 1 = Fin.cons z (Fin.cons y X) := by
  funext k
  --> k : Fin (n + 1 + 1)
  --> ⊢ (Fin.cons y (Fin.cons z X) ∘ ⇑(Equiv.swap 0 1)) k = Fin.cons z (Fin.cons y X) k
  refine Fin.cases ?_ (Fin.cases ?_ fun k => ?_) k <;> simp [Equiv.swap_apply_def, Fin.succ_succ_ne_one]
lemma AS.anti {ψ : VV (n + 2)} (h : AS ψ) (y σ z α X) : Jel.an y σ (Jel.an z α ψ) X = -Jel.an z α (Jel.an y σ ψ) X := by
  unfold Jel.an; /-> ⊢ ψ (Fin.cons (z, α) (Fin.cons (y, σ) X)) = -ψ (Fin.cons (y, σ) (Fin.cons (z, α) X)) -/ rw [← cons2, h.2 _ _ (by simp)]
lemma ip_anti {φ ψ : VV (n + 2)} (h : AS φ) (h' : AS ψ) (y σ z α y' σ' z' α') :
    ip μ (an y σ (an z α φ)) (an y' σ' (an z' α' ψ)) = ip μ (an z α (an y σ φ)) (an z' α' (an y' σ' ψ)) :=
  Icg fun X => by rw [h.anti, h'.anti]; /-> ⊢ -an z α (an y σ φ) X * -an z' α' (an y' σ' ψ) X = an z α (an y σ φ) X * an z' α' (an y' σ' ψ) X -/ simp
lemma pauli0 {G : VV (n + 2)} (hc : Continuous G) (h : ∀ i j : Fin (n + 1), i ≠ j → ∀ X, G (X ∘ Equiv.swap i.succ j.succ) = -G X) :
    (n + 1) * ∫ X, G X * G (X ∘ Equiv.swap 0 1) ∂mu μ _ ≤ ip μ G G := by
  let H (i : Fin (n + 1)) : VV (n + 2) := fun X => G (X ∘ Equiv.swap 0 i.succ)
  have cH (i) : Continuous (H i) := hc.comp (by fun_prop)
  have z (i : Fin (n + 1)) := Fin.succ_ne_zero i
  --> z : ∀ (i : Fin (n + 1)), i.succ ≠ 0
  have e1 (i j) : ip μ G (H i) = ip μ G (H j) := by
    obtain rfl | e := eq_or_ne i j; /-> ⊢ ip μ G (H i) = ip μ G (H i) -/ rfl
    --> e : i ≠ j
    refine (I_perm μ (Equiv.swap i.succ j.succ) _).symm.trans (Icg fun X => ?_)
    --> X : Fin (n + 1 + 1) → XS
    --> ⊢ G (X ∘ ⇑(Equiv.swap i.succ j.succ)) * H i (X ∘ ⇑(Equiv.swap i.succ j.succ)) = G X * H j X
    rw [h _ _ e, neg_mul_comm, ← h _ _ e]
    --> ⊢ G X * G (((X ∘ ⇑(Equiv.swap i.succ j.succ)) ∘ ⇑(Equiv.swap 0 i.succ)) ∘ ⇑(Equiv.swap i.succ j.succ)) = G X * H j X
    congr 2; funext k; have := z i; have := z j
    --> k : Fin (n + 2);  this✝ : i.succ ≠ 0;  this : j.succ ≠ 0  ⊢ … k = (X ∘ ⇑(Equiv.swap 0 j.succ)) k
    simp only [Function.comp, Equiv.swap_apply_def]; congr 1; grind
  have e2 (i j) : ip μ (H i) (H j) = (if i = j then ip μ G G + ip μ G (H 0) else 0) - ip μ G (H 0) := by
    split_ifs with e
    --> e : i = j  ⊢ ip μ (H i) (H j) = ip μ G G + ip μ G (H 0) - ip μ G (H 0)
    · subst e; simp only [add_sub_cancel_right]; /-> ⊢ ip μ (H i) (H i) = ip μ G G -/ exact I_perm μ _ fun X => G X * G X
    --> e : ¬i = j  ⊢ ip μ (H i) (H j) = 0 - ip μ G (H 0)
    rw [zero_sub, e1 0 j, ip, ip, ← integral_neg, ← I_perm μ (Equiv.swap 0 i.succ)]
    --> ⊢ ∫ (X : Fin (n + 1 + 1) → XS), H i (X ∘ ⇑(Equiv.swap 0 i.succ)) * H j (X ∘ ⇑(Equiv.swap 0 i.succ)) ∂mu μ (n + 1 + 1) = ∫ (a : Fin (n + 2) → XS), -(G a * H j a) ∂mu μ (n + 2)
    refine Icg fun X => ?_
    --> X : Fin (n + 1 + 1) → XS
    --> ⊢ H i (X ∘ ⇑(Equiv.swap 0 i.succ)) * H j (X ∘ ⇑(Equiv.swap 0 i.succ)) = -(G X * H j X)
    rw [← mul_neg, ← h _ _ e]
    --> ⊢ … = G X * G ((X ∘ ⇑(Equiv.swap 0 j.succ)) ∘ ⇑(Equiv.swap i.succ j.succ))
    have := z i; have := z j; have := (Fin.succ_injective _).ne e
    --> this✝¹ : i.succ ≠ 0;  this✝ : j.succ ≠ 0;  this : i.succ ≠ j.succ
    simp only [H]
    --> ⊢ G ((X ∘ ⇑(Equiv.swap 0 i.succ)) ∘ ⇑(Equiv.swap 0 i.succ)) * G ((X ∘ ⇑(Equiv.swap 0 i.succ)) ∘ ⇑(Equiv.swap 0 j.succ)) = …
    congr 2 <;> funext k <;> simp only [Function.comp, Equiv.swap_apply_def] <;> congr 1 <;> grind
  have := ip_nn μ fun X => G X - ∑ i, H i X
  --> this : 0 ≤ ip μ (fun X => G X - ∑ i, H i X) fun X => G X - ∑ i, H i X
  simp only [ip, sub_mul, mul_sub, mul_sum, sum_mul] at this
  --> this : 0 ≤ ∫ (X : Fin (n + 2) → XS), G X * G X - ∑ i, H i X * G X - ∑ x, (G X * H x X - ∑ i, H i X * H x X) ∂mu μ (n + 2)
  simp (disch := intros; fun_prop) only [I_sub, I_sum] at this
  --> this : 0 ≤ ∫ (x : Fin (n + 2) → XS), G x * G x ∂mu μ (n + 2) - ∑ i, ∫ (x : Fin (n + 2) → XS), H i x * G x ∂mu μ (n + 2) - ∑ x, (∫ (x_1 : Fin (n + 2) → XS), G x_1 * H x x_1 ∂mu μ (n + 2) - ∑ i, ∫ (x_1 : Fin (n + 2) → XS), H i x_1 * H x x_1 ∂mu μ (n + 2))
  have e3 (i) : ip μ (H i) G = ip μ G (H 0) := (ip_comm ..).trans (e1 ..)
  simp only [← ip.eq_1, e2, e3, sum_sub_distrib] at this
  --> this : 0 ≤ ip μ G G - ∑ x, ip μ G (H 0) - (∑ x, ip μ G (H x) - ((∑ x, ∑ x_1, if x_1 = x then ip μ G G + ip μ G (H 0) else 0) - ∑ x, ∑ x, ip μ G (H 0)))
  rw [sum_congr rfl fun i (_ : i ∈ univ) => e1 i 0] at this
  --> this : 0 ≤ ip μ G G - ∑ x, ip μ G (H 0) - (∑ i, ip μ G (H 0) - …)
  simp at this
  --> this : (↑n + 1) * ip μ G (H 0) ≤ ip μ G G - (↑n + 1) * ip μ G (H 0) + ((↑n + 1) * ip μ G G + (↑n + 1) * ip μ G (H 0) - (↑n + 1) * ((↑n + 1) * ip μ G (H 0)))
  change _ * ip μ G (H 0) ≤ _
  --> ⊢ (↑n + 1) * ip μ G (H 0) ≤ ip μ G G
  exact le_of_mul_le_mul_left (a := (n + 2 : ℝ)) (by linarith!) (by positivity)
lemma pauli {Ψ : Space → Fin 2 → VV (n + 1)} (hc : Continuous fun p : XS × _ => Ψ p.1.1 p.1.2 p.2) (h : ∀ y σ, AS (Ψ y σ)) :
    ∫ y, ∫ y', ∑ σ, ∑ σ', ip μ (an y' σ' (Ψ y σ)) (an y σ (Ψ y' σ')) ∂μ ∂μ ≤ ∫ y, ∑ σ, ip μ (Ψ y σ) (Ψ y σ) ∂μ := by
  obtain ⟨G, c, rfl⟩ : ∃ G : VV (n + 2), Continuous G ∧ Ψ = fun y σ => an y σ G :=
    ⟨fun X => Ψ (X 0).1 (X 0).2 (Fin.tail X), hc.comp (f := fun X : Fin (n + 2) → XS => (X 0, Fin.tail X)) (by fun_prop), rfl⟩
  --> ⊢ ∫ (y : Space), ∫ (y' : Space), ∑ σ, ∑ σ', ip μ (an y' σ' ((fun y σ => an y σ G) y σ)) (an y σ ((fun y σ => an y σ G) y' σ')) ∂μ ∂μ ≤ ∫ (y : Space), ∑ σ, ip μ ((fun y σ => an y σ G) y σ) ((fun y σ => an y σ G) y σ) ∂μ
  have := pauli0 μ c fun i j e X => by
    --> i j : Fin (n + 1);  e : i ≠ j;  X : Fin (n + 1 + 1) → XS
    --> ⊢ G (X ∘ ⇑(Equiv.swap i.succ j.succ)) = -G X
    convert (h (X 0).1 (X 0).2).2 i j e (Fin.tail X) using 1 <;> simp [an]
    --> ⊢ G (X ∘ ⇑(Equiv.swap i.succ j.succ)) = G (Fin.cons (X 0) (Fin.tail X ∘ ⇑(Equiv.swap i j)))
    congr 1; funext k
    --> k : Fin (n + 2)
    --> ⊢ (X ∘ ⇑(Equiv.swap i.succ j.succ)) k = Fin.cons (X 0) (Fin.tail X ∘ ⇑(Equiv.swap i j)) k
    cases k using Fin.cases
    --> ⊢ (X ∘ ⇑(Equiv.swap i.succ j.succ)) 0 = Fin.cons (X 0) (Fin.tail X ∘ ⇑(Equiv.swap i j)) 0
    · simp [Equiv.swap_apply_def, (Fin.succ_ne_zero _).symm]
    --> ⊢ (X ∘ ⇑(Equiv.swap i.succ j.succ)) i✝.succ = Fin.cons (X 0) (Fin.tail X ∘ ⇑(Equiv.swap i j)) i✝.succ
    · simp [(Fin.succ_injective _).swap_apply, Fin.tail]
  --> this : (↑n + 1) * ∫ (X : Fin (n + 2) → XS), G X * G (X ∘ ⇑(Equiv.swap 0 1)) ∂mu μ (n + 2) ≤ ip μ G G
  rw [ip, I_cons μ (by fun_prop), I_cons μ (by fun_prop), ← mul_div_assoc, div_le_div_iff_of_pos_right (by positivity), ← integral_const_mul] at this
  --> this : ∫ (a : Space), (↑n + 1) * ∑ σ, ∫ (X : Fin (n + 1) → XS), G (Fin.cons (a, σ) X) * G (Fin.cons (a, σ) X ∘ ⇑(Equiv.swap 0 1)) ∂mu μ (n + 1) ∂μ ≤ ∫ (y : Space), ∑ σ, ∫ (X : Fin (n + 1) → XS), G (Fin.cons (y, σ) X) * G (Fin.cons (y, σ) X) ∂mu μ (n + 1) ∂μ
  refine (Icg fun y => ?_).trans_le this
  --> y : Space
  --> ⊢ … = (↑n + 1) * ∑ σ, ∫ (X : Fin (n + 1) → XS), G (Fin.cons (y, σ) X) * G (Fin.cons (y, σ) X ∘ ⇑(Equiv.swap 0 1)) ∂mu μ (n + 1)
  simp only [ip, an]
  --> ⊢ ∫ (y' : Space), ∑ σ, ∑ σ', ∫ (X : Fin n → XS), G (Fin.cons (y, σ) (Fin.cons (y', σ') X)) * G (Fin.cons (y', σ') (Fin.cons (y, σ) X)) ∂mu μ n ∂μ = …
  rw [I_sum (by intro; fun_prop), mul_sum]
  --> ⊢ ∑ i, ∫ (x : Space), ∑ σ', ∫ (X : Fin n → XS), G (Fin.cons (y, i) (Fin.cons (x, σ') X)) * G (Fin.cons (x, σ') (Fin.cons (y, i) X)) ∂mu μ n ∂μ = ∑ i, (↑n + 1) * ∫ (X : Fin (n + 1) → XS), G (Fin.cons (y, i) X) * G (Fin.cons (y, i) X ∘ ⇑(Equiv.swap 0 1)) ∂mu μ (n + 1)
  refine sum_congr rfl fun σ _ => ?_
  --> σ : Fin 2;  x✝ : σ ∈ univ
  --> ⊢ ∫ (x : Space), ∑ σ', ∫ (X : Fin n → XS), G (Fin.cons (y, σ) (Fin.cons (x, σ') X)) * G (Fin.cons (x, σ') (Fin.cons (y, σ) X)) ∂mu μ n ∂μ = (↑n + 1) * ∫ (X : Fin (n + 1) → XS), G (Fin.cons (y, σ) X) * G (Fin.cons (y, σ) X ∘ ⇑(Equiv.swap 0 1)) ∂mu μ (n + 1)
  rw [I_cons μ (by fun_prop), mul_div_cancel₀ _ (by positivity)]
  --> ⊢ … = ∫ (y_1 : Space), ∑ σ_1, ∫ (X : Fin n → XS), G (Fin.cons (y, σ) (Fin.cons (y_1, σ_1) X)) * G (Fin.cons (y, σ) (Fin.cons (y_1, σ_1) X) ∘ ⇑(Equiv.swap 0 1)) ∂mu μ n ∂μ
  simp only [cons2]

abbrev MM := Space → Fin 2 → Fin 2 → ℝ
def Bs (b : MM) (s : ℝ) (ψ : VV n) (X : Fin n → XS) : ℝ :=
  s * ψ X + ∑ j, ∑ β, b (X j).1 (X j).2 β * ψ (Function.update X j ((X j).1, β))
abbrev CM (b : MM) : Prop := Continuous fun p : Space × Fin 2 × Fin 2 => b p.1 p.2.1 p.2.2
lemma AS.Bs {ψ : VV n} (h : AS ψ) {b} (hb : CM b) (s) : AS (Bs b s ψ) := by
  refine ⟨by have := h.1; unfold Jel.Bs; unfold CM at hb; fun_prop, fun i j e X => ?_⟩
  --> i j : Fin n;  e : i ≠ j;  X : Fin n → XS  ⊢ Jel.Bs b s ψ (X ∘ ⇑(Equiv.swap i j)) = -Jel.Bs b s ψ X
  unfold Jel.Bs
  --> ⊢ s * ψ (X ∘ ⇑(Equiv.swap i j)) + ∑ j_1, ∑ β, b ((X ∘ ⇑(Equiv.swap i j)) j_1).1 ((X ∘ ⇑(Equiv.swap i j)) j_1).2 β * ψ (Function.update (X ∘ ⇑(Equiv.swap i j)) j_1 (((X ∘ ⇑(Equiv.swap i j)) j_1).1, β)) = -(s * ψ X + ∑ j, ∑ β, b (X j).1 (X j).2 β * ψ (Function.update X j ((X j).1, β)))
  conv_rhs => rw [← Equiv.sum_comp (Equiv.swap i j)]
  --> ⊢ … = -(s * ψ X + ∑ i_1, ∑ β, b (X ((Equiv.swap i j) i_1)).1 (X ((Equiv.swap i j) i_1)).2 β * ψ (Function.update X ((Equiv.swap i j) i_1) ((X ((Equiv.swap i j) i_1)).1, β)))
  simp only [neg_add, ← sum_neg_distrib, ← mul_neg, ← h.2 i j e, Function.update_comp_equiv]
  --> ⊢ … = s * ψ (X ∘ ⇑(Equiv.swap i j)) + ∑ x, ∑ x_1, b (X ((Equiv.swap i j) x)).1 (X ((Equiv.swap i j) x)).2 x_1 * ψ (Function.update (X ∘ ⇑(Equiv.swap i j)) ((Equiv.symm (Equiv.swap i j)) ((Equiv.swap i j) x)) ((X ((Equiv.swap i j) x)).1, x_1))
  simp
lemma an_Bs (b s y σ) (ψ : VV (n + 1)) : an y σ (Bs b s ψ) = fun X => Bs b s (an y σ ψ) X + ∑ β, b y σ β * an y β ψ X := by
  ext X; simp only [an, Bs, Fin.sum_univ_succ (n := n)]; simp; /-> X : Fin n → XS  ⊢ (long) -/ ring
lemma ip_Bs {φ ψ : VV (n + 1)} (h : AS φ) (h' : AS ψ) {b} (hb : CM b) (s) :
    ip μ φ (Bs b s ψ) = s * ip μ φ ψ + ∫ z, ∑ α, ∑ β, b z α β * ip μ (an z α φ) (an z β ψ) ∂μ := by
  have := h.1; have := h'.1; unfold CM at hb
  --> hb : Continuous fun p => b p.1 p.2.1 p.2.2;  this✝ : Continuous φ;  this : Continuous ψ
  simp only [ip, Bs, mul_add, mul_sum, mul_left_comm (φ _), an]
  --> ⊢ ∫ (X : Fin (n + 1) → XS), s * (φ X * ψ X) + ∑ x, ∑ x_1, b (X x).1 (X x).2 x_1 * (φ X * ψ (Function.update X x ((X x).1, x_1))) ∂mu μ (n + 1) = s * ∫ (X : Fin (n + 1) → XS), φ X * ψ X ∂mu μ (n + 1) + ∫ (z : Space), ∑ α, ∑ β, b z α β * ∫ (X : Fin n → XS), φ (Fin.cons (z, α) X) * ψ (Fin.cons (z, β) X) ∂mu μ n ∂μ
  rw [I_add (by fun_prop) (by fun_prop), I_sum (by intro; fun_prop), integral_const_mul, sum_congr rfl fun j _ => I_ins μ j (by fun_prop)]
  --> ⊢ s * ∫ (a : Fin (n + 1) → XS), φ a * ψ a ∂mu μ (n + 1) + ∑ j, (∫ (y : Space), ∑ σ, ∫ (X : Fin n → XS), ∑ x, b (j.insertNth (y, σ) X j).1 (j.insertNth (y, σ) X j).2 x * (φ (j.insertNth (y, σ) X) * ψ (Function.update (j.insertNth (y, σ) X) j ((j.insertNth (y, σ) X j).1, x))) ∂mu μ n ∂μ) / (↑n + 1) = …
  simp only [Fin.insertNth_apply_same, Fin.update_insertNth, h.ins2 h', sum_const, card_univ, Fintype.card_fin, nsmul_eq_mul, Nat.cast_succ]
  --> ⊢ … + (↑n + 1) * ((∫ (y : Space), ∑ x, ∫ (X : Fin n → XS), ∑ x_1, b y x x_1 * (φ (Fin.cons (y, x) X) * ψ (Fin.cons (y, x_1) X)) ∂mu μ n ∂μ) / (↑n + 1)) = …
  rw [mul_div_cancel₀ _ (by positivity)]
  --> ⊢ … + ∫ (y : Space), … ∂μ = …
  congr! 4
  --> x✝¹ : Space;  x✝ : Fin 2;  a✝ : x✝ ∈ univ
  --> ⊢ ∫ (X : Fin n → XS), ∑ x, b x✝¹ x✝ x * (φ (Fin.cons (x✝¹, x✝) X) * ψ (Fin.cons (x✝¹, x) X)) ∂mu μ n = ∑ β, b x✝¹ x✝ β * ∫ (X : Fin n → XS), φ (Fin.cons (x✝¹, x✝) X) * ψ (Fin.cons (x✝¹, β) X) ∂mu μ n
  rw [I_sum (by intro; fun_prop)]; /-> ⊢ ∑ i, ∫ (x : Fin n → XS), b x✝¹ x✝ i * (φ (Fin.cons (x✝¹, x✝) x) * ψ (Fin.cons (x✝¹, i) x)) ∂mu μ n = … -/ simp only [integral_const_mul]
lemma ip_an_Bs {φ : VV n} {ψ : VV (n + 1)} (h : AS φ) (h' : AS ψ) {b} (hb : CM b) (s y σ) :
    ip μ φ (an y σ (Bs b s ψ)) = ip μ φ (Bs b s (an y σ ψ)) + ∑ β, b y σ β * ip μ φ (an y β ψ) := by
  have := h.1; have := ((h'.an y σ).Bs hb s).1; have := fun β => (h'.an y β).1
  --> this✝¹ : Continuous φ;  this✝ : Continuous (Bs b s (an y σ ψ))
  --> this : ∀ (β : Fin 2), Continuous (an y β ψ)
  simp only [an_Bs, ip, mul_add, mul_sum, mul_left_comm (φ _)]
  --> ⊢ ∫ (X : Fin n → XS), φ X * Bs b s (an y σ ψ) X + ∑ x, b y σ x * (φ X * an y x ψ X) ∂mu μ n = ∫ (X : Fin n → XS), φ X * Bs b s (an y σ ψ) X ∂mu μ n + ∑ β, b y σ β * ∫ (X : Fin n → XS), φ X * an y β ψ X ∂mu μ n
  simp (disch := intros; fun_prop) only [I_add, I_sum, integral_const_mul]
def dbl (b b' : MM) (φ ψ : VV (n + 2)) : ℝ :=
  ∫ z, ∫ z', ∑ α, ∑ β, b z α β * ∑ α', ∑ β', b' z' α' β' * ip μ (an z' α' (an z β φ)) (an z' β' (an z α ψ)) ∂μ ∂μ
lemma ip_BB {φ ψ : VV (n + 2)} (h : AS φ) (h' : AS ψ) {b b'} (hb : CM b) (hb' : CM b') (s s') :
    ip μ (Bs b s φ) (Bs b' s' ψ) = s * s' * ip μ φ ψ +
      ∫ z, ∑ α, ∑ β, (s * b' z α β + s' * b z β α + ∑ γ, b z γ α * b' z γ β) * ip μ (an z α φ) (an z β ψ) ∂μ + dbl μ b b' φ ψ := by
  rw [ip_comm, ip_Bs μ (h'.Bs hb' _) h hb, ip_comm, ip_Bs μ h h' hb', mul_add, mul_assoc, add_assoc (s * _), add_assoc (s * _)]
  --> ⊢ s * (s' * ip μ φ ψ) + (s * ∫ (z : Space), ∑ α, ∑ β, b' z α β * ip μ (an z α φ) (an z β ψ) ∂μ + ∫ (z : Space), ∑ α, ∑ β, b z α β * ip μ (an z α (Bs b' s' ψ)) (an z β φ) ∂μ) = s * (s' * ip μ φ ψ) + (… + dbl μ b b' φ ψ)
  congr 1
  --> ⊢ … + … = … + dbl μ b b' φ ψ
  simp only [ip_comm μ (an _ _ (Bs _ _ _)), ip_an_Bs μ (h.an ..) h' hb', ip_Bs μ (h.an ..) (h'.an ..) hb']
  --> ⊢ … + ∫ (z : Space), ∑ x, ∑ x_1, b z x x_1 * (s' * ip μ (an z x_1 φ) (an z x ψ) + ∫ (z_1 : Space), ∑ α, ∑ β, b' z_1 α β * ip μ (an z_1 α (an z x_1 φ)) (an z_1 β (an z x ψ)) ∂μ + ∑ β, b' z x β * ip μ (an z x_1 φ) (an z β ψ)) ∂μ = …
  have := h.1; have := h'.1; unfold CM at hb hb'
  --> hb : Continuous fun p => b p.1 p.2.1 p.2.2;  hb' : Continuous fun p => b' p.1 p.2.1 p.2.2
  --> this✝ : Continuous φ;  this : Continuous ψ
  rw [← integral_const_mul, dbl, ← I_add, ← I_add]
  · refine Icg fun z => ?_
    --> z : Space
    --> ⊢ s * … + … = … + ∫ (z' : Space), ∑ α, ∑ β, b z α β * ∑ α', ∑ β', b' z' α' β' * ip μ (an z' α' (an z β φ)) (an z' β' (an z α ψ)) ∂μ
    conv_rhs => rw [I_sum (by intro; unfold ip an; fun_prop)]; enter [2, 2, α]; rw [I_sum (by intro; unfold ip an; /-> α i✝ : Fin 2  ⊢ Continuous fun x => b z α i✝ * ∑ α', ∑ β', b' x α' β' * ∫ (X : Fin n → XS), φ (Fin.cons (z, i✝) (Fin.cons (x, α') X)) * ψ (Fin.cons (z, α) (Fin.cons (x, β') X)) ∂mu μ n -/ fun_prop)]
    --> ⊢ … = … + ∑ α, ∑ i, ∫ (x : Space), b z α i * ∑ α', ∑ β', b' x α' β' * ip μ (an x α' (an z i φ)) (an x β' (an z α ψ)) ∂μ
    simp only [integral_const_mul, Fin.sum_univ_two]; ring
  --> ⊢ Continuous fun z => …
  all_goals unfold ip an; fun_prop
def tp (b : MM) : MM := fun z α β => b z β α
lemma CM.tp {b} (h : CM b) : CM (tp b) := by unfold CM Jel.tp at *; /-> h : Continuous fun p => b p.1 p.2.1 p.2.2  ⊢ Continuous fun p => b p.1 p.2.2 p.2.1 -/ fun_prop
lemma dbl_tp {φ ψ : VV (n + 2)} (h : AS φ) (h' : AS ψ) {b b'} (hb : CM b) (hb' : CM b') :
    dbl μ (tp b') (tp b) φ ψ = dbl μ b b' φ ψ := by
  have := h.1; have := h'.1; unfold CM at hb hb'
  --> hb : Continuous fun p => b p.1 p.2.1 p.2.2;  hb' : Continuous fun p => b' p.1 p.2.1 p.2.2
  --> this✝ : Continuous φ;  this : Continuous ψ
  unfold dbl tp
  --> ⊢ ∫ (z : Space), ∫ (z' : Space), ∑ α, ∑ β, b' z β α * ∑ α', ∑ β', b z' β' α' * ip μ (an z' α' (an z β φ)) (an z' β' (an z α ψ)) ∂μ ∂μ = ∫ (z : Space), ∫ (z' : Space), ∑ α, ∑ β, b z α β * ∑ α', ∑ β', b' z' α' β' * ip μ (an z' α' (an z β φ)) (an z' β' (an z α ψ)) ∂μ ∂μ
  rw [I_swap (by unfold ip an; /-> ⊢ Continuous fun p => ∑ α, ∑ β, b' p.1 β α * ∑ α', ∑ β', b p.2 β' α' * ∫ (X : Fin n → XS), φ (Fin.cons (p.1, β) (Fin.cons (p.2, α') X)) * ψ (Fin.cons (p.1, α) (Fin.cons (p.2, β') X)) ∂mu μ n -/ fun_prop)]
  --> ⊢ ∫ (b_1 : Space), ∫ (a : Space), ∑ α, ∑ β, b' a β α * ∑ α', ∑ β', b b_1 β' α' * ip μ (an b_1 α' (an a β φ)) (an b_1 β' (an a α ψ)) ∂μ ∂μ = …
  refine Icg fun z => Icg fun z' => ?_
  --> z z' : Space
  --> ⊢ ∑ α, ∑ β, b' z' β α * ∑ α', ∑ β', b z β' α' * ip μ (an z α' (an z' β φ)) (an z β' (an z' α ψ)) = …
  simp only [ip_anti μ h h' z _ z', Fin.sum_univ_two]; ring
lemma sq_nn {Ψ : Space → Fin 2 → VV n} (hc : Continuous fun p : Space × Fin 2 × _ => Ψ p.1 p.2.1 p.2.2) :
    0 ≤ ∫ y, ∫ y', ∑ σ, ∑ σ', ip μ (Ψ y' σ') (Ψ y σ) ∂μ ∂μ := by
  have this (y y') : ∑ σ, ∑ σ', ip μ (Ψ y' σ') (Ψ y σ) = ∫ X, (∑ σ, Ψ y' σ X) * (∑ σ, Ψ y σ X) ∂mu μ n := by
    simp only [sum_mul, mul_sum]; /-> ⊢ ∑ σ, ∑ σ', ip μ (Ψ y' σ') (Ψ y σ) = ∫ (X : Fin n → XS), ∑ x, ∑ i, Ψ y' i X * Ψ y x X ∂mu μ n -/ simp (disch := intros; fun_prop) only [I_sum, ip]
  simp only [this]
  --> ⊢ 0 ≤ ∫ (y : Space), ∫ (y' : Space), ∫ (X : Fin n → XS), (∑ σ, Ψ y' σ X) * ∑ σ, Ψ y σ X ∂mu μ n ∂μ ∂μ
  rw [Icg fun y => I_swap (by fun_prop), I_swap (by fun_prop)]
  --> ⊢ 0 ≤ ∫ (b : Fin n → XS), ∫ (a : Space), ∫ (a_1 : Space), (∑ σ, Ψ a_1 σ b) * ∑ σ, Ψ a σ b ∂μ ∂μ ∂mu μ n
  simp only [integral_const_mul, integral_mul_const]
  --> ⊢ 0 ≤ ∫ (b : Fin n → XS), (∫ (a : Space), ∑ σ, Ψ a σ b ∂μ) * ∫ (a : Space), ∑ σ, Ψ a σ b ∂μ ∂mu μ n
  exact ip_nn ..

def g1 (ψ : VV (n + 1)) (y y' : Space) : ℝ := ∑ σ, ip μ (an y σ ψ) (an y' σ ψ)
def g2 (ψ : VV (n + 2)) (e : ℝ) (y y' z : Space) : ℝ := ∑ σ, ∑ α,
  (ip μ (an z α (an y σ ψ)) (an z α (an y' σ ψ)) + e * ip μ (an z α (an y σ ψ)) (an z σ (an y' α ψ))) / 2
lemma g1_cont {ψ : VV (n + 1)} (h : AS ψ) : Continuous fun p : Space × Space => g1 μ ψ p.1 p.2 := by
  have := h.1; unfold g1 ip an; /-> this : Continuous ψ  ⊢ Continuous fun p => ∑ σ, ∫ (X : Fin n → XS), ψ (Fin.cons (p.1, σ) X) * ψ (Fin.cons (p.2, σ) X) ∂mu μ n -/ fun_prop
lemma g2_cont {ψ : VV (n + 2)} (h : AS ψ) (e) : Continuous fun p : Space × Space × Space => g2 μ ψ e p.1 p.2.1 p.2.2 := by
  have := h.1; unfold g2 ip an; /-> this : Continuous ψ  ⊢ Continuous fun p => ∑ σ, ∑ α, (∫ (X : Fin n → XS), ψ (Fin.cons (p.1, σ) (Fin.cons (p.2.2, α) X)) * ψ (Fin.cons (p.2.1, σ) (Fin.cons (p.2.2, α) X)) ∂mu μ n + e * ∫ (X : Fin n → XS), ψ (Fin.cons (p.1, σ) (Fin.cons (p.2.2, α) X)) * ψ (Fin.cons (p.2.1, α) (Fin.cons (p.2.2, σ) X)) ∂mu μ n) / 2 -/ fun_prop
variable (F G : Space → Space → ℝ) (d s : Space → ℝ)
def kL (e : ℝ) (y z z' : Space) := F y z * (2 * F y z' + G y z') + G y z * (F y z' + e * G y z')
def kG (e : ℝ) (y y' z : Space) := F y y' * (F y' z + e * G y' z) + G y y' * (2 * F y' z + G y' z)
def k2 (e : ℝ) (y y' z : Space) := (1 - 2 * e) * (G y z * G y' z) + 2 * ((F y z + e * G y z) * d y') - 2 * kG F G e y y' z
def k1 (y y' : Space) := d y * (d y' + 2 * s y') - kG F G 2 y y' y - 2 * ((F y y' + 2 * G y y') * s y')
def k0 (y z : Space) := kL F G 2 y z z + 2 * ((2 * F y z + G y z) * s y)
def kd (a b : Fin 2) : ℝ := if a = b then 1 else 0
@[fun_prop] lemma kd_cont : Continuous fun p : Fin 2 × Fin 2 => kd p.1 p.2 := continuous_of_discreteTopology
def bb (κ : Fin 2) (y : Space) (σ : Fin 2) : MM := fun z β α => F y z * (kd α β * kd σ κ) + G y z * (kd α σ * kd β κ)
lemma kds : kd 0 0 = 1 ∧ kd 0 1 = 0 ∧ kd 1 0 = 0 ∧ kd 1 1 = 1 := by simp [kd]
variable {F G} {ψ : VV (n + 3)} (h : AS ψ) (hF : Continuous fun p : Space × Space => F p.1 p.2) (hG : Continuous fun p : Space × Space => G p.1 p.2)
include hF hG
lemma bb_cm (κ y σ) : CM (bb F G κ y σ) := by unfold CM bb; /-> ⊢ Continuous fun p => F y p.1 * (kd p.2.2 p.2.1 * kd σ κ) + G y p.1 * (kd p.2.2 σ * kd p.2.1 κ) -/ fun_prop
include h
lemma T2a (y) : ∑ κ, ∑ σ, ip μ (Bs (bb F G κ y σ) (s y * kd σ κ) ψ) (Bs (bb F G κ y σ) (s y * kd σ κ) ψ) =
    2 * s y ^ 2 * ip μ ψ ψ + ∫ z, k0 F G s y z * g1 μ ψ z z ∂μ +
      ∫ z, ∫ z', kL F G 1 y z z' * g2 μ ψ 1 z z z' + kL F G (-1) y z z' * g2 μ ψ (-1) z z z' ∂μ ∂μ := by
  have c := bb_cm hF hG
  --> c : ∀ (κ : Fin 2) (y : Space) (σ : Fin 2), CM (bb F G κ y σ)
  have := h.1
  --> this : Continuous ψ
  simp only [ip_BB μ h h (c ..) (c ..), sum_add_distrib, dbl]
  congr 1; congr 1
  --> ⊢ ∑ x, ∑ x_1, s y * kd x_1 x * (s y * kd x_1 x) * ip μ ψ ψ = 2 * s y ^ 2 * ip μ ψ ψ
  · simp [kd]; /-> ⊢ 2 * (s y * s y * ip μ ψ ψ) = 2 * s y ^ 2 * ip μ ψ ψ -/ ring
  --> ⊢ ∑ x, ∑ x_1, ∫ (z : Space), ∑ α, ∑ β, (s y * kd x_1 x * bb F G x y x_1 z α β + s y * kd x_1 x * bb F G x y x_1 z β α + ∑ γ, bb F G x y x_1 z γ α * bb F G x y x_1 z γ β) * ip μ (an z α ψ) (an z β ψ) ∂μ = …
  · rw [← sum_product', ← I_sum (by intro; unfold ip an bb; /-> i✝ : Fin 2 × Fin 2  ⊢ (long) -/ fun_prop)]
    --> ⊢ ∫ (x : Space), ∑ i ∈ univ ×ˢ univ, ∑ α, ∑ β, (s y * kd i.2 i.1 * bb F G i.1 y i.2 x α β + s y * kd i.2 i.1 * bb F G i.1 y i.2 x β α + ∑ γ, bb F G i.1 y i.2 x γ α * bb F G i.1 y i.2 x γ β) * ip μ (an x α ψ) (an x β ψ) ∂μ = …
    refine Icg fun z => ?_
    --> z : Space
    --> ⊢ ∑ i ∈ univ ×ˢ univ, ∑ α, ∑ β, (s y * kd i.2 i.1 * bb F G i.1 y i.2 z α β + s y * kd i.2 i.1 * bb F G i.1 y i.2 z β α + ∑ γ, bb F G i.1 y i.2 z γ α * bb F G i.1 y i.2 z γ β) * ip μ (an z α ψ) (an z β ψ) = k0 F G s y z * g1 μ ψ z z
    simp only [sum_product, Fin.sum_univ_two, bb, kds, k0, kL, g1]; ring
  --> ⊢ ∑ x, ∑ x_1, ∫ (z : Space), ∫ (z' : Space), ∑ α, ∑ β, bb F G x y x_1 z α β * ∑ α', ∑ β', bb F G x y x_1 z' α' β' * ip μ (an z' α' (an z β ψ)) (an z' β' (an z α ψ)) ∂μ ∂μ = …
  · rw [← sum_product', ← I_sum (by intro; unfold ip an bb; /-> i✝ : Fin 2 × Fin 2  ⊢ Continuous fun z => ∫ (z' : Space), ∑ α, ∑ β, (F y z * (kd β α * kd i✝.2 i✝.1) + G y z * (kd β i✝.2 * kd α i✝.1)) * ∑ α', ∑ β', (F y z' * (kd β' α' * kd i✝.2 i✝.1) + G y z' * (kd β' i✝.2 * kd α' i✝.1)) * ∫ (X : Fin (n + 1) → XS), ψ (Fin.cons (z, β) (Fin.cons (z', α') X)) * ψ (Fin.cons (z, α) (Fin.cons (z', β') X)) ∂mu μ (n + 1) ∂μ -/ fun_prop)]
    --> ⊢ ∫ (x : Space), ∑ i ∈ univ ×ˢ univ, ∫ (z' : Space), ∑ α, ∑ β, bb F G i.1 y i.2 x α β * ∑ α', ∑ β', bb F G i.1 y i.2 z' α' β' * ip μ (an z' α' (an x β ψ)) (an z' β' (an x α ψ)) ∂μ ∂μ = …
    refine Icg fun z => ?_
    --> z : Space
    --> ⊢ ∑ i ∈ univ ×ˢ univ, ∫ (z' : Space), ∑ α, ∑ β, bb F G i.1 y i.2 z α β * ∑ α', ∑ β', bb F G i.1 y i.2 z' α' β' * ip μ (an z' α' (an z β ψ)) (an z' β' (an z α ψ)) ∂μ = …
    rw [← I_sum (by intro; unfold ip an bb; /-> i✝ : Fin 2 × Fin 2  ⊢ Continuous fun z' => ∑ α, ∑ β, (F y z * (kd β α * kd i✝.2 i✝.1) + G y z * (kd β i✝.2 * kd α i✝.1)) * ∑ α', ∑ β', (F y z' * (kd β' α' * kd i✝.2 i✝.1) + G y z' * (kd β' i✝.2 * kd α' i✝.1)) * ∫ (X : Fin (n + 1) → XS), ψ (Fin.cons (z, β) (Fin.cons (z', α') X)) * ψ (Fin.cons (z, α) (Fin.cons (z', β') X)) ∂mu μ (n + 1) -/ fun_prop)]
    --> ⊢ ∫ (x : Space), ∑ i ∈ univ ×ˢ univ, ∑ α, ∑ β, bb F G i.1 y i.2 z α β * ∑ α', ∑ β', bb F G i.1 y i.2 x α' β' * ip μ (an x α' (an z β ψ)) (an x β' (an z α ψ)) ∂μ = …
    refine Icg fun z => ?_
    --> ⊢ ∑ i ∈ univ ×ˢ univ, ∑ α, ∑ β, bb F G i.1 y i.2 z✝ α β * ∑ α', ∑ β', bb F G i.1 y i.2 z α' β' * ip μ (an z α' (an z✝ β ψ)) (an z β' (an z✝ α ψ)) = kL F G 1 y z✝ z * g2 μ ψ 1 z✝ z✝ z + kL F G (-1) y z✝ z * g2 μ ψ (-1) z✝ z✝ z
    simp only [sum_product, Fin.sum_univ_two, bb, kds, k0, kL, g2]; ring
set_option maxHeartbeats 2000000 in
lemma T2b (y y') : ∑ κ, ∑ σ, ∑ σ',
    (ip μ (Bs (tp (bb F G κ y' σ')) ((s y' + d y') * kd σ' κ) (an y' σ' ψ)) (Bs (tp (bb F G κ y σ)) ((s y + d y) * kd σ κ) (an y σ ψ))
      - ip μ (an y' σ' (Bs (bb F G κ y σ) (s y * kd σ κ) ψ)) (an y σ (Bs (bb F G κ y' σ') (s y' * kd σ' κ) ψ))) =
    (k1 F G d s y y' * g1 μ ψ y y' + k1 F G d s y' y * g1 μ ψ y' y) / 2 +
    (∫ z, (k2 F G d 1 y y' z * g2 μ ψ 1 y y' z + k2 F G d (-1) y y' z * g2 μ ψ (-1) y y' z) +
      (k2 F G d 1 y' y z * g2 μ ψ 1 y' y z + k2 F G d (-1) y' y z * g2 μ ψ (-1) y' y z) ∂μ) / 2 := by
  have c := bb_cm hF hG
  --> c : ∀ (κ : Fin 2) (y : Space) (σ : Fin 2), CM (bb F G κ y σ)
  have := h.1
  --> this : Continuous ψ
  obtain ⟨A, cA, hA⟩ : ∃ A : Fin 2 → Fin 2 → Fin 2 → Fin 2 → Space → ℝ, (∀ a b c d, Continuous (A a b c d)) ∧
      ∀ a b c d z, ip μ (an z a (an y b ψ)) (an z c (an y' d ψ)) = A a b c d z :=
    ⟨fun a b c d z => ip μ (an z a (an y b ψ)) (an z c (an y' d ψ)), by intros; unfold ip an; fun_prop, by simp⟩
  have hA' := fun a b c d z => (ip_comm ..).trans (hA a b c d z)
  --> hA' : ∀ (a b c d : Fin 2) (z : Space), ip μ (an z c (an y' d ψ)) (an z a (an y b ψ)) = A a b c d z
  have K {b b'} (hb : CM b) (hb' : CM b') (s s' q q' σ σ') :
      ip μ (Bs (tp b') q' (an y' σ' ψ)) (Bs (tp b) q (an y σ ψ)) - ip μ (an y' σ' (Bs b s ψ)) (an y σ (Bs b' s' ψ)) =
      ((q * q' - s * s') * ip μ (an y σ ψ) (an y' σ' ψ) - ∑ α, (b y' σ' α * s' * ip μ (an y σ ψ) (an y' α ψ) +
        b' y σ α * (s * ip μ (an y α ψ) (an y' σ' ψ) + ∑ β, b y' σ' β * ip μ (an y α ψ) (an y' β ψ)))) +
      ∫ z, ∑ α, ∑ β, (((q' - s') * b z β α + (q - s) * b' z α β + ∑ γ, (b' z α γ * b z β γ - b z γ α * b' z γ β)) * A β σ α σ' z
        - ∑ γ, (b y' σ' γ * b' z α β * A β σ α γ z + b' y σ γ * b z α β * A α γ β σ' z)) ∂μ := by
    rw [ip_an_Bs μ ((h.Bs hb _).an ..) h hb']
    --> ⊢ … - (ip μ (an y' σ' (Bs b s ψ)) (Bs b' s' (an y σ ψ)) + ∑ β, b' y σ β * ip μ (an y' σ' (Bs b s ψ)) (an y β ψ)) = …
    simp only [ip_comm μ (an _ _ (Bs _ _ _)), ip_an_Bs μ (h.an ..) h hb, ip_an_Bs μ ((h.an ..).Bs hb' _) h hb]
    --> ⊢ … - (ip μ (Bs b' s' (an y σ ψ)) (Bs b s (an y' σ' ψ)) + ∑ β, b y' σ' β * ip μ (Bs b' s' (an y σ ψ)) (an y' β ψ) + ∑ x, b' y σ x * (ip μ (an y x ψ) (Bs b s (an y' σ' ψ)) + ∑ β, b y' σ' β * ip μ (an y x ψ) (an y' β ψ))) = …
    simp only [ip_comm μ (Bs b' _ _)]
    --> ⊢ … - (ip μ (Bs b s (an y' σ' ψ)) (Bs b' s' (an y σ ψ)) + ∑ x, b y' σ' x * ip μ (an y' x ψ) (Bs b' s' (an y σ ψ)) + …) = …
    rw [ip_BB μ (h.an ..) (h.an ..) hb hb', ip_BB μ (h.an ..) (h.an ..) hb'.tp hb.tp, dbl_tp μ (h.an ..) (h.an ..) hb hb']
    simp only [ip_Bs μ (h.an ..) (h.an ..) hb, ip_Bs μ (h.an ..) (h.an ..) hb', hA, hA', tp]
    simp only [ip_comm μ (an y' _ ψ), Fin.sum_univ_two, add_mul, sub_mul, mul_assoc]
    unfold CM at hb hb'
    --> hb : Continuous fun p => b p.1 p.2.1 p.2.2;  hb' : Continuous fun p => b' p.1 p.2.1 p.2.2  ⊢ (long)
    simp (disch := fun_prop) only [I_add, I_sub, integral_const_mul]
    ring
  simp only [K (c ..) (c ..)]
  rw [← sum_product', ← sum_product', sum_add_distrib, ← I_sum (by intro; unfold bb; fun_prop), ← integral_div]
  refine congrArg₂ _ ?_ (Icg fun z => ?_)
  · simp only [sum_product, Fin.sum_univ_two, bb, kds, k1, kG, g1, ip_comm μ (an y' _ ψ)]; ring
  --> z : Space  ⊢ (long)
  · simp only [sum_product, Fin.sum_univ_two, bb, kds, k2, kG, g2, hA, hA']; ring
variable {d s}
set_option maxHeartbeats 2000000 in
lemma T2 (hd : Continuous d) (hs : Continuous s) : 0 ≤
    ∫ y, (2 * s y ^ 2 * ip μ ψ ψ + ∫ z, k0 F G s y z * g1 μ ψ z z ∂μ +
      ∫ z, ∫ z', kL F G 1 y z z' * g2 μ ψ 1 z z z' + kL F G (-1) y z z' * g2 μ ψ (-1) z z z' ∂μ ∂μ) ∂μ +
    ∫ y, ∫ y', (k1 F G d s y y' * g1 μ ψ y y' +
      ∫ z, k2 F G d 1 y y' z * g2 μ ψ 1 y y' z + k2 F G d (-1) y y' z * g2 μ ψ (-1) y y' z ∂μ) ∂μ ∂μ := by
  have c := bb_cm hF hG
  --> c : ∀ (κ : Fin 2) (y : Space) (σ : Fin 2), CM (bb F G κ y σ)
  have := h.1
  --> this : Continuous ψ
  have a := sum_le_sum (s := univ) fun κ _ => pauli μ (Ψ := fun y σ => Bs (bb F G κ y σ) (s y * kd σ κ) ψ) (by unfold Bs bb; fun_prop) fun y σ => h.Bs (c ..) _
  --> a : ∑ i, ∫ (y : Space), ∫ (y' : Space), ∑ σ, ∑ σ', ip μ (an y' σ' (Bs (bb F G i y σ) (s y * kd σ i) ψ)) (an y σ (Bs (bb F G i y' σ') (s y' * kd σ' i) ψ)) ∂μ ∂μ ≤ ∑ i, ∫ (y : Space), ∑ σ, ip μ (Bs (bb F G i y σ) (s y * kd σ i) ψ) (Bs (bb F G i y σ) (s y * kd σ i) ψ) ∂μ
  have b := sum_nonneg (s := univ) fun κ _ => sq_nn μ (Ψ := fun y σ => Bs (tp (bb F G κ y σ)) ((s y + d y) * kd σ κ) (an y σ ψ)) (by unfold Bs bb tp an; /-> κ : Fin 2;  x✝ : κ ∈ univ  ⊢ Continuous fun p => (s p.1 + d p.1) * kd p.2.1 κ * ψ (Fin.cons (p.1, p.2.1) p.2.2) + ∑ j, ∑ β, (fun z β α => F p.1 z * (kd α β * kd p.2.1 κ) + G p.1 z * (kd α p.2.1 * kd β κ)) (p.2.2 j).1 β (p.2.2 j).2 * ψ (Fin.cons (p.1, p.2.1) (Function.update p.2.2 j ((p.2.2 j).1, β))) -/ fun_prop)
  --> b : 0 ≤ ∑ i, ∫ (y : Space), ∫ (y' : Space), ∑ σ, ∑ σ', ip μ (Bs (tp (bb F G i y' σ')) ((s y' + d y') * kd σ' i) (an y' σ' ψ)) (Bs (tp (bb F G i y σ)) ((s y + d y) * kd σ i) (an y σ ψ)) ∂μ ∂μ
  have S {f : Space → Space → ℝ} (hf : Continuous fun p : Space × Space => f p.1 p.2) :
      ∫ y, ∫ y', f y y' ∂μ ∂μ = ∫ y, ∫ y', (f y y' + f y' y) / 2 ∂μ ∂μ := by
    simp only [integral_div]
    --> ⊢ ∫ (y : Space), ∫ (y' : Space), f y y' ∂μ ∂μ = (∫ (a : Space), ∫ (a_1 : Space), f a a_1 + f a_1 a ∂μ ∂μ) / 2
    conv_rhs => rw [Icg fun y => I_add (by fun_prop) (by fun_prop), I_add (by fun_prop) (by fun_prop), ← I_swap hf]
    --> ⊢ … = (∫ (x : Space), ∫ (x_1 : Space), f x x_1 ∂μ ∂μ + ∫ (a : Space), ∫ (b : Space), f a b ∂μ ∂μ) / 2
    ring
  simp only [← T2a μ s h hF hG]
  --> ⊢ 0 ≤ ∫ (y : Space), ∑ κ, ∑ σ, ip μ (Bs (bb F G κ y σ) (s y * kd σ κ) ψ) (Bs (bb F G κ y σ) (s y * kd σ κ) ψ) ∂μ + …
  rw [I_sum (by intro; unfold ip Bs bb; /-> i✝ : Fin 2  ⊢ Continuous fun y => ∑ σ, ∫ (X : Fin (n + 3) → XS), (s y * kd σ i✝ * ψ X + ∑ j, ∑ β, (F y (X j).1 * (kd β (X j).2 * kd σ i✝) + G y (X j).1 * (kd β σ * kd (X j).2 i✝)) * ψ (Function.update X j ((X j).1, β))) * (s y * kd σ i✝ * ψ X + ∑ j, ∑ β, (F y (X j).1 * (kd β (X j).2 * kd σ i✝) + G y (X j).1 * (kd β σ * kd (X j).2 i✝)) * ψ (Function.update X j ((X j).1, β))) ∂mu μ (n + 3) -/ fun_prop)]
  --> ⊢ 0 ≤ ∑ i, ∫ (x : Space), ∑ σ, ip μ (Bs (bb F G i x σ) (s x * kd σ i) ψ) (Bs (bb F G i x σ) (s x * kd σ i) ψ) ∂μ + …
  grw [← a]
  --> ⊢ 0 ≤ ∑ i, ∫ (y : Space), ∫ (y' : Space), ∑ σ, ∑ σ', ip μ (an y' σ' (Bs (bb F G i y σ) (s y * kd σ i) ψ)) (an y σ (Bs (bb F G i y' σ') (s y' * kd σ' i) ψ)) ∂μ ∂μ + …
  refine b.trans_eq (eq_add_of_sub_eq' ?_)
  --> ⊢ ∑ i, ∫ (y : Space), ∫ (y' : Space), ∑ σ, ∑ σ', ip μ (Bs (tp (bb F G i y' σ')) ((s y' + d y') * kd σ' i) (an y' σ' ψ)) (Bs (tp (bb F G i y σ)) ((s y + d y) * kd σ i) (an y σ ψ)) ∂μ ∂μ - … = …
  rw [S (by unfold k1 k2 kG g1 g2 ip an; fun_prop), ← I_sum, ← I_sum, ← I_sub]
  --> ⊢ ∫ (x : Space), ∑ i, ∫ (y' : Space), ∑ σ, ∑ σ', ip μ … (Bs (tp (bb F G i x σ)) ((s x + d x) * kd σ i) (an x σ ψ)) ∂μ - ∑ i, ∫ (y' : Space), ∑ σ, ∑ σ', ip μ (an y' σ' (Bs (bb F G i x σ) (s x * kd σ i) ψ)) (an x σ …) ∂μ ∂μ = ∫ (y : Space), ∫ (y' : Space), (… + (k1 F G d s y' y * g1 μ ψ y' y + ∫ (z : Space), k2 F G d 1 y' y z * g2 μ ψ 1 y' y z + k2 F G d (-1) y' y z * g2 μ ψ (-1) y' y z ∂μ)) / 2 ∂μ ∂μ
  · refine Icg fun y => ?_
    --> y : Space
    --> ⊢ ∑ i, ∫ (y' : Space), ∑ σ, ∑ σ', ip μ … (Bs (tp (bb F G i y σ)) ((s y + d y) * kd σ i) (an y σ ψ)) ∂μ - ∑ i, ∫ (y' : Space), ∑ σ, ∑ σ', ip μ (an y' σ' (Bs (bb F G i y σ) (s y * kd σ i) ψ)) (an y σ …) ∂μ = …
    rw [← I_sum, ← I_sum, ← I_sub]
    --> ⊢ ∫ (x : Space), ∑ i, ∑ σ, ∑ σ', ip μ (Bs (tp (bb F G i x σ')) ((s x + d x) * kd σ' i) (an x σ' ψ)) … - ∑ i, ∑ σ, ∑ σ', ip μ (an x σ' …) (an y σ (Bs (bb F G i x σ') (s x * kd σ' i) ψ)) ∂μ = …
    · refine Icg fun y' => ?_
      --> y' : Space
      --> ⊢ ∑ i, ∑ σ, ∑ σ', ip μ (Bs (tp (bb F G i y' σ')) ((s y' + d y') * kd σ' i) (an y' σ' ψ)) … - ∑ i, ∑ σ, ∑ σ', ip μ (an y' σ' …) (an y σ (Bs (bb F G i y' σ') (s y' * kd σ' i) ψ)) = …
      simp only [← sum_sub_distrib]
      --> ⊢ ∑ x, ∑ x_1, ∑ x_2, (ip μ (Bs (tp (bb F G x y' x_2)) ((s y' + d y') * kd x_2 x) (an y' x_2 ψ)) (Bs (tp (bb F G x y x_1)) ((s y + d y) * kd x_1 x) (an y x_1 ψ)) - ip μ (an y' x_2 (Bs (bb F G x y x_1) (s y * kd x_1 x) ψ)) (an y x_1 (Bs (bb F G x y' x_2) (s y' * kd x_2 x) ψ))) = …
      rw [T2b μ d s h hF hG, I_add]; /-> ⊢ (k1 F G d s y y' * g1 μ ψ y y' + k1 F G d s y' y * g1 μ ψ y' y) / 2 + (∫ (x : Space), k2 F G d 1 y y' x * g2 μ ψ 1 y y' x + k2 F G d (-1) y y' x * g2 μ ψ (-1) y y' x ∂μ + ∫ (x : Space), k2 F G d 1 y' y x * g2 μ ψ 1 y' y x + k2 F G d (-1) y' y x * g2 μ ψ (-1) y' y x ∂μ) / 2 = … -/ ring
      --> ⊢ Continuous fun z => k2 F G d 1 y y' z * g2 μ ψ 1 y y' z + k2 F G d (-1) y y' z * g2 μ ψ (-1) y y' z
      all_goals unfold k2 kG g2 ip an; fun_prop
    --> ⊢ Continuous fun x => ∑ i, ∑ σ, ∑ σ', ip μ (Bs (tp (bb F G i x σ')) ((s x + d x) * kd σ' i) (an x σ' ψ)) …
    all_goals intros; unfold ip Bs bb an; (try unfold tp); fun_prop
  --> ⊢ Continuous fun x => ∑ i, ∫ (y' : Space), ∑ σ, ∑ σ', ip μ … (Bs (tp (bb F G i x σ)) ((s x + d x) * kd σ i) (an x σ ψ)) ∂μ
  all_goals intros; unfold ip Bs bb an; (try unfold tp); fun_prop
end Jel
end

/-! Part L3 -/
noncomputable section
set_option maxRecDepth 512
namespace Jel
open MeasureTheory Filter Topology Real Finset
open scoped RealInnerProductSpace
section
variable {W Q P : Type} [NormedAddCommGroup W] [NormedSpace ℝ W] [FiniteDimensional ℝ W]
  [NormedAddCommGroup Q] [NormedSpace ℝ Q] [FiniteDimensional ℝ Q] [NormedAddCommGroup P] [NormedSpace ℝ P] [FiniteDimensional ℝ P]
def dk (x : W) : ℝ := ((1 + ‖x‖) ^ 10)⁻¹
lemma dk_pos (x : W) : 0 < dk x := by unfold dk; /-> ⊢ 0 < ((1 + ‖x‖) ^ 10)⁻¹ -/ positivity
lemma dk_le (x : W) : dk x ≤ 1 := inv_le_one_of_one_le₀ (one_le_pow₀ (by simp))
@[fun_prop] lemma dk_cont : Continuous (dk (W := W)) := by unfold dk; /-> ⊢ Continuous[PseudoMetricSpace.toUniformSpace.toTopologicalSpace, _] fun x => ((1 + ‖x‖) ^ 10)⁻¹ -/ fun_prop (disch := intro; /-> x✝ : W  ⊢ (1 + ‖x✝‖) ^ 10 ≠ 0 -/ positivity)
lemma dk_comm (x y : W) : dk (x - y) = dk (y - x) := by rw [dk, norm_sub_rev, dk]
def Dec (f : W → ℝ) : Prop := Continuous f ∧ ∃ C ≥ 0, ∀ w, |f w| * (1 + ‖w‖) ^ 20 ≤ C
lemma Dec.add {f g : W → ℝ} (h : Dec f) (h' : Dec g) : Dec fun w => f w + g w := by
  obtain ⟨a, C, _, b⟩ := h; obtain ⟨a', C', _, b'⟩ := h'
  --> a : Continuous[PseudoMetricSpace.toUniformSpace.toTopologicalSpace, _] f;  C : ℝ;  left✝¹ : C ≥ 0
  --> b : ∀ (w : W), |f w| * (1 + ‖w‖) ^ 20 ≤ C
  --> a' : Continuous[PseudoMetricSpace.toUniformSpace.toTopologicalSpace, _] g;  C' : ℝ;  left✝ : C' ≥ 0
  --> b' : ∀ (w : W), |g w| * (1 + ‖w‖) ^ 20 ≤ C'
  exact ⟨a.add a', C + C', by positivity, fun w => by grw [abs_add_le, add_mul, b, b']⟩
lemma Dec.smul {f : W → ℝ} (h : Dec f) (c) : Dec fun w => c * f w := by
  obtain ⟨a, C, _, b⟩ := h
  --> a : Continuous[PseudoMetricSpace.toUniformSpace.toTopologicalSpace, _] f;  C : ℝ;  left✝ : C ≥ 0
  --> b : ∀ (w : W), |f w| * (1 + ‖w‖) ^ 20 ≤ C
  exact ⟨by fun_prop, |c| * C, by positivity, fun w => by grw [abs_mul, mul_assoc, b]⟩
lemma Dec.cg {f g : W → ℝ} (h : Dec f) (e : ∀ w, f w = g w) : Dec g := funext e ▸ h
lemma Dec.sub {f g : W → ℝ} (h : Dec f) (h' : Dec g) : Dec fun w => f w - g w := (h.add (h'.smul (-1))).cg fun w => by ring
lemma Dec.zero : Dec fun _ : W => 0 := ⟨by fun_prop, 0, by simp⟩
lemma Dec.mul {f : Q → ℝ} {g : P → ℝ} (h : Dec f) (h' : Dec g) (A : W → Q × P) (c : Continuous A := by fun_prop)
    (l : ∀ v w, A (v + w) = A v + A w := by simp [add_sub_add_comm])
    (i : ∀ w, A w = 0 → w = 0 := by simp [sub_eq_zero] <;> grind) : Dec fun w => f (A w).1 * g (A w).2 := by
  obtain ⟨a, C, _, b⟩ := h; obtain ⟨a', C', _, b'⟩ := h'
  --> a : Continuous[PseudoMetricSpace.toUniformSpace.toTopologicalSpace, _] f;  C : ℝ;  left✝¹ : C ≥ 0
  --> b : ∀ (w : Q), |f w| * (1 + ‖w‖) ^ 20 ≤ C
  --> a' : Continuous[PseudoMetricSpace.toUniformSpace.toTopologicalSpace, _] g;  C' : ℝ;  left✝ : C' ≥ 0
  --> b' : ∀ (w : P), |g w| * (1 + ‖w‖) ^ 20 ≤ C'
  obtain ⟨K, -, hK⟩ := ((AddMonoidHom.mk' A l).toRealLinearMap c).toLinearMap.exists_antilipschitzWith (LinearMap.ker_eq_bot'.2 i)
  --> K : NNReal;  hK : AntilipschitzWith K ⇑↑((AddMonoidHom.mk' A l).toRealLinearMap c)
  refine ⟨by fun_prop, (1 + K) ^ 20 * (C * C'), by positivity, fun w => ?_⟩
  --> w : W  ⊢ |(fun w => f (A w).1 * g (A w).2) w| * (1 + ‖w‖) ^ 20 ≤ (1 + ↑K) ^ 20 * (C * C')
  have e : ‖w‖ ≤ K * max ‖(A w).1‖ ‖(A w).2‖ := hK.le_mul_norm (map_zero _) w
  have : 1 + ‖w‖ ≤ (1 + K) * (1 + ‖(A w).1‖) * (1 + ‖(A w).2‖) := by
    grw [e, max_le_add_of_nonneg (norm_nonneg _) (norm_nonneg _)]; rw [← sub_nonneg]; ring_nf; /-> ⊢ 0 ≤ ↑K + ↑K * ‖(A w).1‖ * ‖(A w).2‖ + ‖(A w).1‖ + ‖(A w).1‖ * ‖(A w).2‖ + ‖(A w).2‖ -/ positivity
  grw [this, ← b (A w).1, ← b' (A w).2]
  --> ⊢ … * ((1 + ↑K) * (1 + ‖(A w).1‖) * (1 + ‖(A w).2‖)) ^ 20 ≤ (1 + ↑K) ^ 20 * (|f (A w).1| * (1 + ‖(A w).1‖) ^ 20 * (|g (A w).2| * (1 + ‖(A w).2‖) ^ 20))
  simp only [abs_mul, mul_pow]; apply le_of_eq; /-> ⊢ |f (A w).1| * |g (A w).2| * ((1 + ↑K) ^ 20 * (1 + ‖(A w).1‖) ^ 20 * (1 + ‖(A w).2‖) ^ 20) = … -/ ac_rfl
lemma Dec.bd {f : W × Q → ℝ} (h : Dec f) : ∃ C ≥ 0, ∀ w q, |f (w, q)| ≤ C * dk w * dk q := by
  obtain ⟨a, C, c, b⟩ := h
  --> a : Continuous[PseudoMetricSpace.toUniformSpace.toTopologicalSpace, _] f;  C : ℝ;  c : C ≥ 0
  --> b : ∀ (w : W × Q), |f w| * (1 + ‖w‖) ^ 20 ≤ C
  refine ⟨C, c, fun w q => ?_⟩
  --> w : W;  q : Q
  rw [dk, dk, le_mul_inv_iff₀ (by positivity), le_mul_inv_iff₀ (by positivity)]
  --> ⊢ |f (w, q)| * (1 + ‖q‖) ^ 10 * (1 + ‖w‖) ^ 10 ≤ C
  grw [← b (w, q), pow_add _ 10 10, ← mul_assoc]
  --> ⊢ |f (w, q)| * (1 + ‖q‖) ^ 10 * (1 + ‖w‖) ^ 10 ≤ |f (w, q)| * (1 + ‖(w, q)‖) ^ 10 * (1 + ‖(w, q)‖) ^ 10
  gcongr <;> simp
variable [MeasurableSpace W] [BorelSpace W] (ν : Measure W) [ν.IsAddHaarMeasure]
lemma dk_int : Integrable dk ν ↔ Integrable (fun x => (1 + ‖x‖) ^ (-10 : ℝ)) ν := by
  unfold dk; /-> ⊢ Integrable (fun x => ((1 + ‖x‖) ^ 10)⁻¹) ν ↔ Integrable (fun x => (1 + ‖x‖) ^ (-10)) ν -/ simp [zpow_ofNat]
lemma dk_I (hW : Module.finrank ℝ W < 10 := by simp) : Integrable dk ν := (dk_int ν).2 (integrable_one_add_norm (mod_cast hW))
lemma Dec.int {f : W × Q → ℝ} (h : Dec f) (hW : Module.finrank ℝ W < 10 := by simp) :
    (∀ q, Integrable (fun w => f (w, q)) ν) ∧ Continuous fun q => ∫ w, f (w, q) ∂ν := by
  obtain ⟨C, c, b⟩ := h.bd
  --> C : ℝ;  c : C ≥ 0;  b : ∀ (w : W) (q : Q), |f (w, q)| ≤ C * dk w * dk q
  have := h.1
  --> this : Continuous[PseudoMetricSpace.toUniformSpace.toTopologicalSpace, _] f
  have e (q) : ∀ᵐ w ∂ν, ‖f (w, q)‖ ≤ C * dk w := ae_of_all _ fun w => (b w q).trans (mul_le_of_le_one_right (mul_nonneg c (dk_pos _).le) (dk_le _))
  exact ⟨fun q => ((dk_I ν hW).const_mul C).mono' (by fun_prop) (e q),
    continuous_of_dominated (fun _ => by fun_prop) e ((dk_I ν hW).const_mul C) (ae_of_all _ fun _ => by fun_prop)⟩
variable [MeasurableSpace P] [BorelSpace P] (μ : Measure P) [IsFiniteMeasure μ] [CS μ]
def HI {α} [MeasurableSpace α] (ν : Measure α) (f : α → ℝ) (c : ℝ) : Prop := Integrable f ν ∧ ∫ x, f x ∂ν = c
lemma Dec.fub {f : W × Q → ℝ} (h : Dec f) (a : P → W) (q : P → Q) (Γ : P → ℝ) (ha : Continuous a := by fun_prop)
    (hq : Continuous q := by fun_prop) (hΓ : Continuous Γ := by fun_prop) (hW : Module.finrank ℝ W < 10 := by simp) :
    HI ν (fun w => ∫ p, f (w - a p, q p) * Γ p ∂μ) (∫ p, (∫ w, f (w, q p) ∂ν) * Γ p ∂μ) := by
  have := h.1
  --> this : Continuous[PseudoMetricSpace.toUniformSpace.toTopologicalSpace, _] f
  have A : Dec (|f ·|) := ⟨by fun_prop, by simpa using h.2⟩
  have I : Integrable (fun z : W × P => f (z.1 - a z.2, q z.2) * Γ z.2) (ν.prod μ) := by
    refine (integrable_prod_iff' (by fun_prop)).2 ⟨ae_of_all _ fun p => (((h.int ν hW).1 (q p)).comp_sub_right (a p)).mul_const (Γ p), ci ?_⟩
    --> ⊢ Continuous[PseudoMetricSpace.toUniformSpace.toTopologicalSpace, _] fun y => ∫ (x : W), ‖f ((x, y).1 - a (x, y).2, q (x, y).2) * Γ (x, y).2‖ ∂ν
    refine (((A.int ν hW).2.comp hq).mul hΓ.abs).congr fun p => ?_
    --> p : P
    --> ⊢ ((fun q => ∫ (w : W), |f (w, q)| ∂ν) ∘ q * fun x => |Γ x|) p = ∫ (x : W), ‖f ((x, p).1 - a (x, p).2, q (x, p).2) * Γ (x, p).2‖ ∂ν
    simp [integral_mul_const, integral_sub_right_eq_self (fun w => |f (w, q p)|)]
  refine ⟨I.integral_prod_left, (integral_integral_swap I).trans (Icg fun p => ?_)⟩
  --> p : P  ⊢ ∫ (x : W), f (x - a p, q p) * Γ p ∂ν = (∫ (w : W), f (w, q p) ∂ν) * Γ p
  rw [integral_mul_const, integral_sub_right_eq_self (fun w => f (w, q p))]
end
section
variable {α : Type} [MeasurableSpace α] {ν : Measure α} {f g : α → ℝ} {a b : ℝ}
lemma HI.add (h : HI ν f a) (h' : HI ν g b) : HI ν (fun x => f x + g x) (a + b) := ⟨h.1.add h'.1, by rw [integral_add h.1 h'.1, h.2, h'.2]⟩
lemma HI.sub (h : HI ν f a) (h' : HI ν g b) : HI ν (fun x => f x - g x) (a - b) := ⟨h.1.sub h'.1, by rw [integral_sub h.1 h'.1, h.2, h'.2]⟩
lemma HI.smul (h : HI ν f a) (c) : HI ν (fun x => c * f x) (c * a) := ⟨h.1.const_mul c, by rw [integral_const_mul, h.2]⟩
lemma HI.cg (h : HI ν f a) (e : ∀ x, f x = g x) (e' : a = b) : HI ν g b := funext e ▸ e' ▸ h
lemma HI.sum {ι} (s : Finset ι) {f : ι → α → ℝ} {a : ι → ℝ} (h : ∀ i ∈ s, HI ν (f i) (a i)) : HI ν (fun x => ∑ i ∈ s, f i x) (∑ i ∈ s, a i) := …  -- left out, as it's much like another proof
lemma HI.nn (h : HI ν f a) (e : ∀ x, 0 ≤ f x) : 0 ≤ a := h.2 ▸ integral_nonneg e
lemma HI.left {f : Space × Space → ℝ} (h : HI (volume.prod volume) f a) : HI volume (fun x => ∫ y, f (x, y)) a :=
  ⟨h.1.integral_prod_left, (integral_prod _ h.1).symm.trans h.2⟩
end
lemma hi {α} [MeasurableSpace α] {ν : Measure α} {f} (h : Integrable f ν) : HI ν f (∫ x, f x ∂ν) := ⟨h, rfl⟩

lemma Dec.bd2 {f : Space × Space → ℝ} (h : Dec f) : ∃ C ≥ 0, (∀ w q, |f (w, q)| ≤ C * dk w * dk q) ∧ ∀ w q, |f (w - q, -q)| ≤ C * dk w * dk q := by
  obtain ⟨C, c, b⟩ := h.bd
  --> C : ℝ;  c : C ≥ 0;  b : ∀ (w q : Space), |f (w, q)| ≤ C * dk w * dk q
  have o : Dec fun _ : Fin 0 → ℝ => 1 := ⟨by fun_prop, 1, by simp, fun w => by rw [Subsingleton.elim w 0, norm_zero]; /-> w : Fin 0 → ℝ  ⊢ |(fun x => 1) 0| * (1 + 0) ^ 20 ≤ 1 -/ simp⟩
  --> o : Dec fun x => 1
  obtain ⟨C', c', b'⟩ := (h.mul o (fun w : Space × Space => ((w.1 - w.2, -w.2), 0)) (l := by simp [add_sub_add_comm, add_comm])).bd
  --> C' : ℝ;  c' : C' ≥ 0
  --> b' : ∀ (w q : Space), |f (((w, q).1 - (w, q).2, -(w, q).2), 0).1 * 1| ≤ C' * dk w * dk q
  simp only [mul_one] at b'
  --> b' : ∀ (w q : Space), |f (w - q, -q)| ≤ C' * dk w * dk q
  refine ⟨C + C', by positivity, fun w q => (b w q).trans ?_, fun w q => (b' w q).trans ?_⟩ <;> unfold dk <;> gcongr <;> linarith
def cen (f : Space × Space → ℝ) (x y z : Space) := f (x - z, y - z)
variable (f g : Space × Space → ℝ) (d s : Space → ℝ) (e : ℝ)
def jL (w : (Space × Space) × Space) := kL (cen f w.1.1) (cen g w.1.1) e w.1.2 w.2 0
def j2 (w : Space × Space × Space) := k2 (cen f w.1) (cen g w.1) (fun y => d (w.1 - y)) e w.2.1 w.2.2 0
def j1 (w : Space × Space) := k1 (cen f w.1) (cen g w.1) (fun y => d (w.1 - y)) (fun y => s (w.1 - y)) 0 w.2
def j0 (w : Space × Space) := 2 * ((2 * f w + g w) * s (w.1 - w.2))
variable {f g d s} (hf : Dec f) (hg : Dec g) (hd : Dec d) (hs : Dec s)
section
include hf hg
lemma jL_dec : Dec (jL f g e) :=
  ((hf.mul ((hf.smul 2).add hg) fun w : (Space × Space) × Space => ((w.1.1 - w.2, w.1.2 - w.2), w.1)).add
    (hg.mul (hf.add (hg.smul e)) fun w => ((w.1.1 - w.2, w.1.2 - w.2), w.1))).cg (by simp [jL, kL, cen])
include hs in
lemma j0_dec : Dec (j0 f g s) := (((hf.smul 2).add hg).mul hs fun w : Space × Space => (w, w.1 - w.2)).smul 2
include hd
lemma j2_dec : Dec (j2 f g d e) :=
  ((((hg.mul hg fun w : Space × Space × Space => ((w.1, w.2.1), w.1, w.2.2)).smul (1 - 2 * e)).add
    (((hf.add (hg.smul e)).mul hd fun w => ((w.1, w.2.1), w.1 - w.2.2)).smul 2)).sub
  (((hf.mul (hf.add (hg.smul e)) fun w => ((w.1 - w.2.2, w.2.1 - w.2.2), w.1, w.2.2)).add
    (hg.mul ((hf.smul 2).add hg) fun w => ((w.1 - w.2.2, w.2.1 - w.2.2), w.1, w.2.2))).smul 2)).cg (by simp [j2, k2, kG, cen])
include hs
lemma j1_dec : Dec (j1 f g d s) :=
  (((hd.mul (hd.add (hs.smul 2)) fun w : Space × Space => (w.1, w.1 - w.2)).sub
  (hf.mul (hf.add (hg.smul 2)) (fun w : Space × Space => ((w.1 - w.2, -w.2), w)) (l := by simp [add_sub_add_comm, add_comm]) |>.add
    (hg.mul ((hf.smul 2).add hg) (fun w => ((w.1 - w.2, -w.2), w)) (l := by simp [add_sub_add_comm, add_comm])))).sub
    (((hf.add (hg.smul 2)).mul hs (fun w => ((w.1 - w.2, -w.2), w.1 - w.2)) (l := by simp [add_sub_add_comm, add_comm])).smul 2)).cg (by simp [j1, k1, kG, cen])
end
lemma g1_le (μ : Measure Space) [IsFiniteMeasure μ] [CS μ] {n} {ψ : VV (n + 1)} (h : AS ψ) (y y') :
    |g1 μ ψ y y'| ≤ g1 μ ψ y y + g1 μ ψ y' y' := by
  have := h.1
  --> this : Continuous ψ
  simp only [g1, ← sum_add_distrib]
  --> ⊢ |∑ σ, ip μ (an y σ ψ) (an y' σ ψ)| ≤ ∑ x, (ip μ (an y x ψ) (an y x ψ) + ip μ (an y' x ψ) (an y' x ψ))
  refine (abs_sum_le_sum_abs ..).trans (sum_le_sum fun σ _ => ?_)
  --> σ : Fin 2;  x✝ : σ ∈ univ
  --> ⊢ |ip μ (an y σ ψ) (an y' σ ψ)| ≤ ip μ (an y σ ψ) (an y σ ψ) + ip μ (an y' σ ψ) (an y' σ ψ)
  unfold ip an
  --> ⊢ |∫ (X : Fin n → XS), ψ (Fin.cons (y, σ) X) * ψ (Fin.cons (y', σ) X) ∂mu μ n| ≤ ∫ (X : Fin n → XS), ψ (Fin.cons (y, σ) X) * ψ (Fin.cons (y, σ) X) ∂mu μ n + ∫ (X : Fin n → XS), ψ (Fin.cons (y', σ) X) * ψ (Fin.cons (y', σ) X) ∂mu μ n
  rw [← I_add (by fun_prop) (by fun_prop), ← norm_eq_abs]
  --> ⊢ ‖…‖ ≤ ∫ (x : Fin n → XS), ψ (Fin.cons (y, σ) x) * ψ (Fin.cons (y, σ) x) + ψ (Fin.cons (y', σ) x) * ψ (Fin.cons (y', σ) x) ∂mu μ n
  refine norm_integral_le_of_norm_le (ci (by fun_prop)) (ae_of_all _ fun X => ?_)
  --> X : Fin n → XS
  --> ⊢ ‖…‖ ≤ ψ (Fin.cons (y, σ) X) * ψ (Fin.cons (y, σ) X) + ψ (Fin.cons (y', σ) X) * ψ (Fin.cons (y', σ) X)
  generalize ψ _ = a; generalize ψ _ = b
  --> a b : ℝ  ⊢ ‖a * b‖ ≤ a * a + b * b
  exact abs_le.2 ⟨by nlinarith [sq_nonneg (a + b)], by nlinarith [sq_nonneg (a - b)]⟩
def er (u : Space → ℝ) (L : ℝ) (z : Space) := (∫ y, u y) - pot u L z
def KL (f g e z) := ∫ w, jL f g e (w, z) ∂volume.prod volume
def K2 (f g d e p) := ∫ w, j2 f g d e (w, p)
def K1 (f g d s z) := ∫ w, j1 f g d s (w, z)
def K0 (f g s) := KL f g 2 0 + ∫ w, j0 f g s w ∂volume.prod volume
def two (μ : Measure Space) (Γ : Space → Space → Space → ℝ) (u : Space → ℝ) (K : Space × Space → ℝ) :=
  ∫ p, u (p.1 - p.2) * Γ p.1 p.1 p.2 ∂μ.prod μ + ∫ p, K (p.1.1 - p.2, p.1.2 - p.2) * Γ p.1.1 p.1.2 p.2 ∂(μ.prod μ).prod μ
include hf hg hd hs
set_option maxHeartbeats 2000000 in
theorem center : ∃ C ≥ 0, ∀ (μ : Measure Space) [IsFiniteMeasure μ] [CS μ], μ ≤ volume → ∀ n (ψ : VV (n + 3)), AS ψ → ∀ L ≥ 0,
    0 ≤ L ^ 3 * (2 * ip μ ψ ψ * ∫ x, s x ^ 2) + C * ∫ z, er dk L z * g1 μ ψ z z ∂μ + K0 f g s * ∫ z, g1 μ ψ z z ∂μ
    + ∫ p, K1 f g d s (p.2 - p.1) * g1 μ ψ p.1 p.2 ∂μ.prod μ
    + two μ (g2 μ ψ 1) (KL f g 1) (K2 f g d 1) + two μ (g2 μ ψ (-1)) (KL f g (-1)) (K2 f g d (-1)) := by
  obtain ⟨C0, c0, b0⟩ := (j0_dec hf hg hs).bd
  --> C0 : ℝ;  c0 : C0 ≥ 0;  b0 : ∀ (w q : Space), |j0 f g s (w, q)| ≤ C0 * dk w * dk q
  obtain ⟨C1, c1, b1, b2⟩ := ((j1_dec hf hg hd .zero).sub (j1_dec hf hg hd hs)).bd2
  --> C1 : ℝ;  c1 : C1 ≥ 0
  --> b1 : ∀ (w q : Space), |j1 f g d (fun x => 0) (w, q) - j1 f g d s (w, q)| ≤ C1 * dk w * dk q
  --> b2 : ∀ (w q : Space), |j1 f g d (fun x => 0) (w - q, -q) - j1 f g d s (w - q, -q)| ≤ C1 * dk w * dk q
  have dI : Integrable (dk (W := Space)) := dk_I _
  refine ⟨(C0 + 2 * C1) * ∫ x : Space, dk x, by unfold dk; positivity, fun μ _ _ hμ n ψ h L hL => ?_⟩
  --> μ : Measure Space;  x✝¹ : IsFiniteMeasure μ;  x✝ : CS μ;  hμ : μ ≤ volume;  n : ℕ
  --> ψ : (Fin (n + 3) → XS) → ℝ;  h : AS ψ;  L : ℝ;  hL : L ≥ 0
  --> ⊢ 0 ≤ … + ((C0 + 2 * C1) * ∫ (x : Space), dk x) * … + … + … + … + …
  have cf := hf.1; have cg := hg.1; have cd := hd.1; have cs := hs.1
  --> cf : Continuous f;  cg : Continuous g;  cd : Continuous d;  cs : Continuous s
  have T (x) {s : Space → ℝ} (cs : Continuous s) := T2 μ (F := cen f x) (G := cen g x) (d := fun y => d (x - y)) (s := fun y => s (x - y)) h
    (by unfold cen; fun_prop) (by unfold cen; fun_prop) (by fun_prop) (by fun_prop)
  have cγ := g1_cont μ h; have cp := g2_cont μ h 1; have cm := g2_cont μ h (-1); have gl := g1_le μ h
  --> cγ : Continuous fun p => g1 μ ψ p.1 p.2;  cp : Continuous fun p => g2 μ ψ 1 p.1 p.2.1 p.2.2
  --> cm : Continuous fun p => g2 μ ψ (-1) p.1 p.2.1 p.2.2
  --> gl : ∀ (y y' : Space), |g1 μ ψ y y'| ≤ g1 μ ψ y y + g1 μ ψ y' y'
  have g0 (z) : 0 ≤ g1 μ ψ z z := sum_nonneg fun _ _ => ip_nn ..
  have Ta (x y) (s : Space → ℝ) := (sum_nonneg fun _ _ => sum_nonneg fun _ _ => ip_nn ..).trans_eq (T2a μ (F := cen f x) (G := cen g x) (fun y => s (x - y)) h
    (by unfold cen; fun_prop) (by unfold cen; fun_prop) y)
  --> Ta : ∀ (x y : Space) (s : Space → ℝ), 0 ≤ 2 * s (x - y) ^ 2 * ip μ ψ ψ + ∫ (z : Space), k0 (cen f x) (cen g x) (fun y => s (x - y)) y z * g1 μ ψ z z ∂μ + ∫ (z : Space), ∫ (z' : Space), kL (cen f x) (cen g x) 1 y z z' * g2 μ ψ 1 z z z' + kL (cen f x) (cen g x) (-1) y z z' * g2 μ ψ (-1) z z z' ∂μ ∂μ
  generalize g1 μ ψ = γ at *; generalize g2 μ ψ 1 = Gp at *; generalize g2 μ ψ (-1) = Gm at *; generalize ip μ ψ ψ = n0 at *
  --> γ : Space → Space → ℝ;  cγ : Continuous fun p => γ p.1 p.2
  --> gl : ∀ (y y' : Space), |γ y y'| ≤ γ y y + γ y' y';  g0 : ∀ (z : Space), 0 ≤ γ z z
  --> Gp : Space → Space → Space → ℝ;  cp : Continuous fun p => Gp p.1 p.2.1 p.2.2
  --> Gm : Space → Space → Space → ℝ;  cm : Continuous fun p => Gm p.1 p.2.1 p.2.2;  n0 : ℝ
  --> Ta : ∀ (x y : Space) (s : Space → ℝ), 0 ≤ 2 * s (x - y) ^ 2 * n0 + ∫ (z : Space), … * γ z z ∂μ + ∫ (z : Space), ∫ (z' : Space), kL (cen f x) (cen g x) 1 y z z' * Gp z z z' + kL (cen f x) (cen g x) (-1) y z z' * Gm z z z' ∂μ ∂μ
  --> ⊢ 0 ≤ L ^ 3 * (2 * n0 * ∫ (x : Space), s x ^ 2) + … * ∫ (z : Space), er dk L z * γ z z ∂μ + K0 f g s * ∫ (z : Space), γ z z ∂μ + ∫ (p : Space × Space), K1 f g d s (p.2 - p.1) * γ p.1 p.2 ∂μ.prod μ + two μ Gp (KL f g 1) (K2 f g d 1) + two μ Gm (KL f g (-1)) (K2 f g d (-1))
  let A (s : Space → ℝ) (w : Space × Space) := ∫ z, j0 f g s (w - (z, z)) * γ z z ∂μ
  have D2 {k : Space × Space → ℝ} (hk : Integrable k (volume.prod volume)) (ck : Continuous k) :
      HI (volume.prod volume) (fun w => ∫ z, k (w - (z, z)) * γ z z ∂μ) ((∫ w, k w ∂volume.prod volume) * ∫ z, γ z z ∂μ) := by
    have I : Integrable (fun z : (Space × Space) × Space => k (z.1 - (z.2, z.2)) * γ z.2 z.2) ((volume.prod volume).prod μ) := by
      refine (integrable_prod_iff' (by fun_prop)).2 ⟨ae_of_all _ fun p => (hk.comp_sub_right (p, p)).mul_const (γ p p), ci ?_⟩
      --> ⊢ Continuous fun y => ∫ (x : Space × Space), ‖k ((x, y).1 - ((x, y).2, (x, y).2)) * γ (x, y).2 (x, y).2‖ ∂volume.prod volume
      simp only [norm_mul, integral_mul_const, integral_sub_right_eq_self (‖k ·‖)]; /-> ⊢ Continuous fun y => (∫ (x : Space × Space), ‖k x‖ ∂volume.prod volume) * ‖γ y y‖ -/ fun_prop
    refine ⟨I.integral_prod_left, (integral_integral_swap I).trans ?_⟩
    --> ⊢ ∫ (y : Space), ∫ (x : Space × Space), k (x - (y, y)) * γ y y ∂volume.prod volume ∂μ = … * ∫ (z : Space), γ z z ∂μ
    simp only [integral_mul_const, integral_sub_right_eq_self, integral_const_mul]
  have hA {s} (hs : Dec s) : HI _ (A s) _ := D2 (by
    --> hs✝ : Dec s✝;  b0 : ∀ (w q : Space), |j0 f g s✝ (w, q)| ≤ C0 * dk w * dk q
    --> b1 : ∀ (w q : Space), |j1 f g d (fun x => 0) (w, q) - j1 f g d s✝ (w, q)| ≤ C1 * dk w * dk q
    --> b2 : ∀ (w q : Space), |j1 f g d (fun x => 0) (w - q, -q) - j1 f g d s✝ (w - q, -q)| ≤ C1 * dk w * dk q
    --> cs : Continuous s✝  ⊢ Integrable (j0 f g s) (volume.prod volume)
    obtain ⟨C, -, b⟩ := (j0_dec hf hg hs).bd
    --> C : ℝ;  b : ∀ (w q : Space), |j0 f g s (w, q)| ≤ C * dk w * dk q
    exact ((dI.const_mul C).mul_prod dI).mono' (j0_dec hf hg hs).1.aestronglyMeasurable (ae_of_all _ fun p => b ..)) (j0_dec hf hg hs).1
  --> hA : ∀ {s : Space → ℝ}, Dec s → HI (volume.prod volume) (A s) ((∫ (w : Space × Space), j0 f g s w ∂volume.prod volume) * ∫ (z : Space), γ z z ∂μ)
  have cL := fun e => (jL_dec e hf hg).1
  --> cL : ∀ (e : ℝ), Continuous (jL f g e)
  have c2 := fun e => (j2_dec e hf hg hd).1
  --> c2 : ∀ (e : ℝ), Continuous (j2 f g d e)
  have hB := (D2 (((jL_dec 2 hf hg).int _).1 0) (by fun_prop)).add
    (((jL_dec 1 hf hg).fub _ (μ.prod μ) (fun p => (p.2, p.2)) (fun p => p.1 - p.2) fun p => Gp p.1 p.1 p.2).add
    ((jL_dec (-1) hf hg).fub _ (μ.prod μ) (fun p => (p.2, p.2)) (fun p => p.1 - p.2) fun p => Gm p.1 p.1 p.2))
  have hC := ((j2_dec 1 hf hg hd).fub volume ((μ.prod μ).prod μ) (·.2) (fun p => (p.1.1 - p.2, p.1.2 - p.2)) fun p => Gp p.1.1 p.1.2 p.2).add
    ((j2_dec (-1) hf hg hd).fub volume ((μ.prod μ).prod μ) (·.2) (fun p => (p.1.1 - p.2, p.1.2 - p.2)) fun p => Gm p.1.1 p.1.2 p.2)
  obtain ⟨B, hB, eB⟩ := (fun {f a} (h : HI _ f a) => (⟨f, h, fun _ => rfl⟩ : ∃ B, HI (volume.prod volume) B a ∧ ∀ x : Space × Space, B x = f x)) hB
  --> B : Space × Space → ℝ
  --> hB : HI (volume.prod volume) B ((∫ (w : Space × Space), jL f g 2 (w, 0) ∂volume.prod volume) * ∫ (z : Space), γ z z ∂μ + (∫ (p : Space × Space), (∫ (w : Space × Space), jL f g 1 (w, p.1 - p.2) ∂volume.prod volume) * Gp p.1 p.1 p.2 ∂μ.prod μ + ∫ (p : Space × Space), (∫ (w : Space × Space), jL f g (-1) (w, p.1 - p.2) ∂volume.prod volume) * Gm p.1 p.1 p.2 ∂μ.prod μ))
  --> eB : ∀ (x : Space × Space), B x = ∫ (z : Space), jL f g 2 (x - (z, z), 0) * γ z z ∂μ + (∫ (p : Space × Space), jL f g 1 (x - (p.2, p.2), p.1 - p.2) * Gp p.1 p.1 p.2 ∂μ.prod μ + ∫ (p : Space × Space), jL f g (-1) (x - (p.2, p.2), p.1 - p.2) * Gm p.1 p.1 p.2 ∂μ.prod μ)
  obtain ⟨C, hC, eC⟩ := (fun {f a} (h : HI _ f a) => (⟨f, h, fun _ => rfl⟩ : ∃ B, HI volume B a ∧ ∀ x : Space, B x = f x)) hC
  --> C : Space → ℝ
  --> hC : HI volume C (∫ (p : (Space × Space) × Space), (∫ (w : Space), j2 f g d 1 (w, p.1.1 - p.2, p.1.2 - p.2)) * Gp p.1.1 p.1.2 p.2 ∂(μ.prod μ).prod μ + ∫ (p : (Space × Space) × Space), (∫ (w : Space), j2 f g d (-1) (w, p.1.1 - p.2, p.1.2 - p.2)) * Gm p.1.1 p.1.2 p.2 ∂(μ.prod μ).prod μ)
  --> eC : ∀ (x : Space), C x = ∫ (p : (Space × Space) × Space), j2 f g d 1 (x - p.2, p.1.1 - p.2, p.1.2 - p.2) * Gp p.1.1 p.1.2 p.2 ∂(μ.prod μ).prod μ + ∫ (p : (Space × Space) × Space), j2 f g d (-1) (x - p.2, p.1.1 - p.2, p.1.2 - p.2) * Gm p.1.1 p.1.2 p.2 ∂(μ.prod μ).prod μ
  let D (s) (x) := ∫ p, j1 f g d s (x - p.1, p.2 - p.1) * γ p.1 p.2 ∂μ.prod μ
  have hD : HI _ (D s) _ := (j1_dec hf hg hd hs).fub volume (μ.prod μ) (·.1) (fun p => p.2 - p.1) fun p => γ p.1 p.2
  --> hD : HI volume (D s) (∫ (p : Space × Space), (∫ (w : Space), j1 f g d s (w, p.2 - p.1)) * γ p.1 p.2 ∂μ.prod μ)
  have P {s} (hs : Dec s) : ∀ᵐ x, 0 ≤ 2 * n0 * (∫ x, s x ^ 2) + (∫ y, A s (x, y)) + (∫ y, B (x, y)) + (D s x + C x) := by
    filter_upwards [(hA hs).1.prod_right_ae, hB.1.prod_right_ae] with x i1 i2
    --> x : Space;  i1 : Integrable (fun y => A s (x, y)) volume;  i2 : Integrable (fun y => B (x, y)) volume
    have cs := hs.1
    --> cs : Continuous s
    have c1 := (j1_dec hf hg hd hs).1
    --> c1 : Continuous (j1 f g d s)
    have i0 : Integrable (s · ^ 2) := by
      obtain ⟨C, c, b⟩ := (hs.mul hs fun w : Space × Space => w).bd
      --> hC : HI volume C✝ …;  eC : ∀ (x : Space), C✝ x = …;  C : ℝ;  c : C ≥ 0
      --> b : ∀ (w q : Space), |s (w, q).1 * s (w, q).2| ≤ C * dk w * dk q
      exact (dI.const_mul C).mono' (by fun_prop) (ae_of_all _ fun w => by
        --> w : Space  ⊢ ‖s w ^ 2‖ ≤ C * dk w
        rw [sq]; /-> ⊢ ‖s w * s w‖ ≤ C * dk w -/ exact (b w w).trans (mul_le_of_le_one_right (mul_nonneg c (dk_pos _).le) (dk_le _)))
    have H := ((HI.smul ⟨i0.comp_sub_left x, integral_sub_left_eq_self (s · ^ 2) _ x⟩ (2 * n0)).add (hi i1)).add (hi i2)
    --> H : HI volume (fun x_1 => 2 * n0 * s (x - x_1) ^ 2 + A s (x, x_1) + B (x, x_1)) ((2 * n0 * ∫ (x : Space), s x ^ 2 ∂volume + ∫ (x_1 : Space), A s (x, x_1)) + ∫ (x_1 : Space), B (x, x_1))
    refine (T x cs).trans (add_le_add ?_ (le_of_eq ?_))
    --> ⊢ ∫ (y : Space), 2 * s (x - y) ^ 2 * n0 + ∫ (z : Space), k0 (cen f x) (cen g x) (fun y => s (x - y)) y z * γ z z ∂μ + ∫ (z : Space), ∫ (z' : Space), kL (cen f x) (cen g x) 1 y z z' * Gp z z z' + kL (cen f x) (cen g x) (-1) y z z' * Gm z z z' ∂μ ∂μ ∂μ ≤ … + ∫ (y : Space), B (x, y)
    · refine (fun {f a} (h : HI volume f a) (p : ∀ y, 0 ≤ f y) => (integral_mono_measure hμ (ae_of_all _ p) h.1).trans_eq h.2) (H.cg (fun y => ?_) rfl) (Ta x · s)
      --> y : Space  ⊢ 2 * n0 * s (x - y) ^ 2 + A s (x, y) + B (x, y) = …
      simp only [eB, A]
      --> ⊢ 2 * n0 * s (x - y) ^ 2 + ∫ (z : Space), j0 f g s ((x, y) - (z, z)) * γ z z ∂μ + (∫ (z : Space), jL f g 2 ((x, y) - (z, z), 0) * γ z z ∂μ + (∫ (p : Space × Space), jL f g 1 ((x, y) - (p.2, p.2), p.1 - p.2) * Gp p.1 p.1 p.2 ∂μ.prod μ + ∫ (p : Space × Space), jL f g (-1) ((x, y) - (p.2, p.2), p.1 - p.2) * Gm p.1 p.1 p.2 ∂μ.prod μ)) = …
      rw [← I_add (μ := μ.prod μ) (by fun_prop) (by fun_prop), I_prod (by fun_prop), ← add_assoc, add_assoc (2 * n0 * _), ← I_add (by unfold j0; fun_prop) (by fun_prop)]
      --> ⊢ 2 * n0 * s (x - y) ^ 2 + ∫ (x_1 : Space), j0 f g s ((x, y) - (x_1, x_1)) * γ x_1 x_1 + jL f g 2 ((x, y) - (x_1, x_1), 0) * γ x_1 x_1 ∂μ + ∫ (a : Space), ∫ (b : Space), jL f g 1 ((x, y) - ((a, b).2, (a, b).2), (a, b).1 - (a, b).2) * Gp (a, b).1 (a, b).1 (a, b).2 + jL f g (-1) ((x, y) - ((a, b).2, (a, b).2), (a, b).1 - (a, b).2) * Gm (a, b).1 (a, b).1 (a, b).2 ∂μ ∂μ = …
      refine congrArg₂ _ (congrArg₂ _ (by ring) (Icg fun z => ?_)) (by simp [jL, kL, cen])
      --> z : Space  ⊢ j0 f g s ((x, y) - (z, z)) * γ z z + jL f g 2 ((x, y) - (z, z), 0) * γ z z = …
      simp [j0, jL, k0, kL, cen]; /-> ⊢ 2 * ((2 * f (x - z, y - z) + g (x - z, y - z)) * s (x - y)) * γ z z + (f (x - z, y - z) * (2 * f (x - z, y - z) + g (x - z, y - z)) + g (x - z, y - z) * (f (x - z, y - z) + 2 * g (x - z, y - z))) * γ z z = (f (x - z, y - z) * (2 * f (x - z, y - z) + g (x - z, y - z)) + g (x - z, y - z) * (f (x - z, y - z) + 2 * g (x - z, y - z)) + 2 * ((2 * f (x - z, y - z) + g (x - z, y - z)) * s (x - y))) * γ z z -/ ring
    --> ⊢ ∫ (y : Space), ∫ (y' : Space), k1 (cen f x) (cen g x) (fun y => d (x - y)) (fun y => s (x - y)) y y' * γ y y' + ∫ (z : Space), k2 (cen f x) (cen g x) (fun y => d (x - y)) 1 y y' z * Gp y y' z + k2 (cen f x) (cen g x) (fun y => d (x - y)) (-1) y y' z * Gm y y' z ∂μ ∂μ ∂μ = D s x + C x
    · simp only [eC, D]
      --> ⊢ … = ∫ (p : Space × Space), j1 f g d s (x - p.1, p.2 - p.1) * γ p.1 p.2 ∂μ.prod μ + (∫ (p : (Space × Space) × Space), j2 f g d 1 (x - p.2, p.1.1 - p.2, p.1.2 - p.2) * Gp p.1.1 p.1.2 p.2 ∂(μ.prod μ).prod μ + ∫ (p : (Space × Space) × Space), j2 f g d (-1) (x - p.2, p.1.1 - p.2, p.1.2 - p.2) * Gm p.1.1 p.1.2 p.2 ∂(μ.prod μ).prod μ)
      rw [← I_add (μ := (μ.prod μ).prod μ) (by fun_prop) (by fun_prop), I_prod (μ := μ.prod μ) (by fun_prop), ← I_add (by fun_prop) (by fun_prop), I_prod (by fun_prop)]
      simp [j1, j2, k1, k2, kG, cen]
  let E (x) := ∫ z, dk (x - z) * γ z z ∂μ
  have IE : Integrable (fun z : Space × Space => dk (z.1 - z.2) * γ z.2 z.2) (volume.prod μ) → HI volume ((cube 0 L)ᶜ.indicator E) (∫ z, er dk L z * γ z z ∂μ) := fun I => by
    --> I : Integrable (fun z => dk (z.1 - z.2) * γ z.2 z.2) (volume.prod μ)
    --> ⊢ HI volume ((cube 0 L)ᶜ.indicator E) (∫ (z : Space), er dk L z * γ z z ∂μ)
    refine ⟨I.integral_prod_left.indicator (cube_meas ..).compl, ?_⟩
    --> ⊢ ∫ (x : Space), (cube 0 L)ᶜ.indicator E x = ∫ (z : Space), er dk L z * γ z z ∂μ
    rw [integral_indicator (cube_meas ..).compl, integral_integral_swap (I.mono_measure (Measure.prod_mono Measure.restrict_le_self le_rfl))]
    --> ⊢ ∫ (y : Space), ∫ (x : Space) in (cube 0 L)ᶜ, dk (x - y) * γ y y ∂volume ∂μ = ∫ (z : Space), er dk L z * γ z z ∂μ
    exact Icg fun z => by simp only [integral_mul_const, er, pot_compl dI, dk_comm z]
  have I {c : Space → ℝ} (hc : Continuous c) : Integrable (fun z : Space × Space => dk (z.1 - z.2) * c z.2) (volume.prod μ) :=
    (measurePreserving_sub_prod volume μ).integrable_comp_of_integrable (dI.mul_prod (ci hc))
  have e1 (x) : ‖∫ y, A s (x, y)‖ ≤ (∫ x : Space, dk x) * (C0 * E x) := by
    have := I (c := fun z => C0 * (dk (x - z) * γ z z)) (by fun_prop)
    --> this : Integrable (fun z => dk (z.1 - z.2) * (C0 * (dk (x - z.2) * γ z.2 z.2))) (volume.prod μ)
    refine (norm_integral_le_of_norm_le this.integral_prod_left (ae_of_all _ fun y => norm_integral_le_of_norm_le (ci (by fun_prop)) (ae_of_all _ fun z => ?_))).trans_eq ((integral_integral_swap this).trans ?_)
    --> y z : Space
    --> ⊢ ‖j0 f g s ((x, y) - (z, z)) * γ z z‖ ≤ dk ((y, z).1 - (y, z).2) * (C0 * (dk (x - (y, z).2) * γ (y, z).2 (y, z).2))
    · simp [abs_of_nonneg (g0 z)]; /-> ⊢ |j0 f g s (x - z, y - z)| * γ z z ≤ dk (y - z) * (C0 * (dk (x - z) * γ z z)) -/ linear_combination mul_le_mul_of_nonneg_right (b0 (x - z) (y - z)) (g0 z)
    --> ⊢ ∫ (y : Space), ∫ (x_1 : Space), dk ((x_1, y).1 - (x_1, y).2) * (C0 * (dk (x - (x_1, y).2) * γ (x_1, y).2 (x_1, y).2)) ∂μ = (∫ (x : Space), dk x) * (C0 * E x)
    · simp only [integral_mul_const, integral_sub_right_eq_self dk, integral_const_mul, E]
  have e2 (x) : D (fun _ => 0) x - D s x ≤ 2 * C1 * ((∫ x : Space, dk x) * E x) := by
    have := (j1_dec hf hg hd hs).1; have := (j1_dec hf hg hd .zero).1
    --> this✝ : Continuous (j1 f g d s);  this : Continuous (j1 f g d fun x => 0)
    let k (p : Space × Space) := dk (p.2 - p.1) * (dk (x - p.1) * γ p.1 p.1)
    have ck : Continuous k := by fun_prop
    simp only [D]
    --> ⊢ ∫ (p : Space × Space), j1 f g d (fun x => 0) (x - p.1, p.2 - p.1) * γ p.1 p.2 ∂μ.prod μ - ∫ (p : Space × Space), j1 f g d s (x - p.1, p.2 - p.1) * γ p.1 p.2 ∂μ.prod μ ≤ …
    rw [← I_sub (by fun_prop) (by fun_prop)]
    --> ⊢ ∫ (x_1 : Space × Space), j1 f g d (fun x => 0) (x - x_1.1, x_1.2 - x_1.1) * γ x_1.1 x_1.2 - j1 f g d s (x - x_1.1, x_1.2 - x_1.1) * γ x_1.1 x_1.2 ∂μ.prod μ ≤ …
    refine (integral_mono (g := fun p => C1 * (k p + k p.swap)) (ci (by fun_prop)) (ci (by fun_prop)) fun p => ?_).trans ?_
    --> p : Space × Space
    --> ⊢ j1 f g d (fun x => 0) (x - p.1, p.2 - p.1) * γ p.1 p.2 - j1 f g d s (x - p.1, p.2 - p.1) * γ p.1 p.2 ≤ (fun p => C1 * (k p + k p.swap)) p
    · simp only [k, ← sub_mul, Prod.swap]
      --> ⊢ (… - j1 f g d s (x - p.1, p.2 - p.1)) * γ p.1 p.2 ≤ C1 * (dk (p.2 - p.1) * (dk (x - p.1) * γ p.1 p.1) + dk (p.1 - p.2) * (dk (x - p.2) * γ p.2 p.2))
      grw [le_abs_self (_ * γ p.1 p.2), abs_mul, gl]
      --> ⊢ |… - j1 f g d s (x - p.1, p.2 - p.1)| * (γ p.1 p.1 + γ p.2 p.2) ≤ …
      have := b2 (x - p.2) (p.1 - p.2)
      --> this : |j1 f g d (fun x => 0) (x - p.2 - (p.1 - p.2), -(p.1 - p.2)) - j1 f g d s (x - p.2 - (p.1 - p.2), -(p.1 - p.2))| ≤ C1 * dk (x - p.2) * dk (p.1 - p.2)
      simp only [sub_sub_sub_cancel_right, neg_sub] at this
      --> this : |j1 f g d (fun x => 0) (x - p.1, p.2 - p.1) - j1 f g d s (x - p.1, p.2 - p.1)| ≤ C1 * dk (x - p.2) * dk (p.1 - p.2)
      linear_combination mul_le_mul_of_nonneg_right (b1 (x - p.1) (p.2 - p.1)) (g0 p.1) + mul_le_mul_of_nonneg_right this (g0 p.2)
    --> ⊢ ∫ (x : Space × Space), C1 * (k x + k x.swap) ∂μ.prod μ ≤ 2 * C1 * ((∫ (x : Space), dk x) * E x)
    rw [integral_const_mul, I_add ck (by fun_prop), integral_prod_swap, ← two_mul, ← mul_assoc, mul_comm C1, I_prod ck]
    --> ⊢ 2 * C1 * ∫ (a : Space), ∫ (b : Space), k (a, b) ∂μ ∂μ ≤ 2 * C1 * ((∫ (x : Space), dk x) * E x)
    gcongr
    --> ⊢ ∫ (a : Space), ∫ (b : Space), k (a, b) ∂μ ∂μ ≤ (∫ (x : Space), dk x) * E x
    simp only [E, k, integral_mul_const]
    --> ⊢ ∫ (a : Space), (∫ (a_1 : Space), dk (a_1 - a) ∂μ) * (dk (x - a) * γ a a) ∂μ ≤ (∫ (x : Space), dk x) * ∫ (z : Space), dk (x - z) * γ z z ∂μ
    rw [← integral_const_mul]
    --> ⊢ … ≤ ∫ (a : Space), (∫ (x : Space), dk x) * (dk (x - a) * γ a a) ∂μ
    refine integral_mono (ci (by fun_prop)) (ci (by fun_prop)) fun z => mul_le_mul_of_nonneg_right ?_ (mul_nonneg (dk_pos _).le (g0 _))
    --> z : Space  ⊢ ∫ (a : Space), dk (a - z) ∂μ ≤ ∫ (x : Space), dk x
    exact (integral_mono_measure hμ (ae_of_all _ fun _ => (dk_pos _).le) (dI.comp_sub_right z)).trans_eq (integral_sub_right_eq_self ..)
  --> e2 : ∀ (x : Space), D (fun x => 0) x - D s x ≤ 2 * C1 * ((∫ (x : Space), dk x) * E x)
  have H0 : HI volume ((cube 0 L).indicator fun _ => 2 * n0 * ∫ x, s x ^ 2) _ :=
    ⟨IntegrableOn.integrable_indicator (integrable_const _) (cube_meas ..), integral_indicator_const _ (cube_meas ..)⟩
  --> H0 : HI volume ((cube 0 L).indicator fun x => 2 * n0 * ∫ (x : Space), s x ^ 2) (volume.real (cube 0 L) • (2 * n0 * ∫ (x : Space), s x ^ 2))
  have H := ((((H0.add ((IE (I (c := fun z => γ z z) (by fun_prop))).smul ((C0 + 2 * C1) * ∫ x : Space, dk x))).add (hA hs).left).add hB.left).add hD).add hC
  refine (integral_nonneg_of_ae ?_).trans_eq (H.2.trans ?_)
  --> ⊢ 0 ≤ᵐ[volume] fun x => (((cube 0 L).indicator (fun x => 2 * n0 * ∫ (x : Space), s x ^ 2) x + … * (cube 0 L)ᶜ.indicator E x + ∫ (y : Space), A s (x, y)) + ∫ (y : Space), B (x, y)) + D s x + C x
  · filter_upwards [P hs, P .zero] with x p1 p0
    --> x : Space
    --> p1 : 0 ≤ (((2 * n0 * ∫ (x : Space), s x ^ 2) + ∫ (y : Space), A s (x, y)) + ∫ (y : Space), B (x, y)) + (D s x + C x)
    --> p0 : 0 ≤ (((2 * n0 * ∫ (x : Space), 0 ^ 2) + ∫ (y : Space), A (fun x => 0) (x, y)) + ∫ (y : Space), B (x, y)) + (D (fun x => 0) x + C x)
    --> ⊢ 0 x ≤ (((cube 0 L).indicator (fun x => 2 * n0 * ∫ (x : Space), s x ^ 2) x + ((C0 + 2 * C1) * ∫ (x : Space), dk x) * (cube 0 L)ᶜ.indicator E x + ∫ (y : Space), A s (x, y)) + ∫ (y : Space), B (x, y)) + D s x + C x
    by_cases hx : x ∈ cube 0 L
    --> hx : x ∈ cube 0 L
    · simp [hx]; /-> ⊢ 0 ≤ (((2 * n0 * ∫ (x : Space), s x ^ 2) + ∫ (y : Space), A s (x, y)) + ∫ (y : Space), B (x, y)) + D s x + C x -/ linarith
    --> hx : x ∉ cube 0 L
    · have : A (fun _ => 0) = 0 := by ext; /-> x✝ : Space × Space  ⊢ A (fun x => 0) x✝ = 0 x✝ -/ simp [A, j0]
      --> this : (A fun x => 0) = 0
      simp [hx, this] at p0 ⊢; /-> p0 : 0 ≤ (∫ (y : Space), B (x, y)) + (D (fun x => 0) x + C x)  ⊢ 0 ≤ ((… * E x + ∫ (y : Space), A s (x, y)) + ∫ (y : Space), B (x, y)) + D s x + C x -/ linarith [(abs_le.1 (e1 x)).1, e2 x]
  · simp only [cube_vol hL, smul_eq_mul, two, K0, K1, K2, KL]; ring
end Jel
end

/-! Part L4 -/
noncomputable section
set_option maxRecDepth 512
namespace Jel
open MeasureTheory Filter Topology Real Finset
open scoped RealInnerProductSpace
abbrev ee (k : Fin 3) : Space := EuclideanSpace.single k 1
lemma planch_eq {φ : Space → ℝ} (h : ContDiff ℝ (⊤ : ℕ∞) φ) (hs : HasCompactSupport φ) :
    Integrable (‖FT (φ ·) ·‖ ^ 2) ∧ ∫ k, ‖FT (φ ·) k‖ ^ 2 = (2 * π) ^ 3 * ∫ x, φ x ^ 2 := by
  have i := h.continuous.integrable_of_hasCompactSupport (μ := volume) hs
  --> i : Integrable φ volume
  refine ⟨(planch i.ofReal (by simpa using (h.continuous.memLp_of_hasCompactSupport hs).integrable_sq)).1, ?_⟩
  --> ⊢ ∫ (k : Space), ‖FT (fun x => ↑(φ x)) k‖ ^ 2 = (2 * π) ^ 3 * ∫ (x : Space), φ x ^ 2
  have := SchwartzMap.integral_norm_sq_fourier ((hs.comp_left Complex.ofReal_zero).toSchwartzMap (Complex.ofRealCLM.contDiff.comp h))
  --> this : ∫ (ξ : Space), ‖(FourierTransform.fourier (⋯.toSchwartzMap ⋯)) ξ‖ ^ 2 = ∫ (x : Space), ‖(⋯.toSchwartzMap ⋯) x‖ ^ 2
  have e := Measure.integral_comp_smul volume (‖FT (φ ·) ·‖ ^ 2) (-(2 * π))
  --> e : ∫ (x : Space), ‖FT (fun x => ↑(φ x)) (-(2 * π) • x)‖ ^ 2 = |((-(2 * π)) ^ Module.finrank ℝ Space)⁻¹| • ∫ (x : Space), ‖FT (fun x => ↑(φ x)) x‖ ^ 2
  rw [finrank_euclideanSpace_fin, abs_inv, abs_pow, abs_neg, abs_of_pos two_pi_pos, eq_inv_smul_iff₀ (by positivity)] at e
  --> e : (2 * π) ^ 3 • … = …
  rw [← e, smul_eq_mul]; congr 1
  --> ⊢ ∫ (x : Space), ‖FT (fun x => ↑(φ x)) (-(2 * π) • x)‖ ^ 2 = ∫ (x : Space), φ x ^ 2
  refine (Icg fun k => ?_).trans (this.trans (Icg fun x => ?_))
  --> k : Space
  --> ⊢ ‖FT (fun x => ↑(φ x)) (-(2 * π) • k)‖ ^ 2 = ‖(FourierTransform.fourier (⋯.toSchwartzMap ⋯)) k‖ ^ 2
  · rw [SchwartzMap.fourier_coe, Real.fourier_eq']
    --> ⊢ … = ‖∫ (v : Space), Complex.exp (↑(-2 * π * ⟪v, k⟫) * Complex.I) • (⋯.toSchwartzMap ⋯) v‖ ^ 2
    congr 2; refine Icg fun x => ?_
    --> x : Space
    --> ⊢ ex ⟪-(2 * π) • k, x⟫ * (fun x => ↑(φ x)) x = Complex.exp (↑(-2 * π * ⟪x, k⟫) * Complex.I) • (⋯.toSchwartzMap ⋯) x
    simp [ex, inner_smul_right, real_inner_comm x]; /-> ⊢ ↑(φ x) = (⋯.toSchwartzMap ⋯) x -/ rfl
  --> x : Space  ⊢ ‖(⋯.toSchwartzMap ⋯) x‖ ^ 2 = φ x ^ 2
  · change ‖(φ x : ℂ)‖ ^ 2 = _; /-> ⊢ ‖↑(φ x)‖ ^ 2 = φ x ^ 2 -/ simp
lemma FT_der {φ : Space → ℝ} (h : ContDiff ℝ (⊤ : ℕ∞) φ) (hs : HasCompactSupport φ) (v k) :
    FT (fderiv ℝ φ · v) k = -(⟪k, v⟫ * Complex.I * FT (φ ·) k) := by
  have i : Integrable fun x => ex ⟪k, x⟫ * φ x := int_ex (h.continuous.integrable_of_hasCompactSupport hs).ofReal (by fun_prop)
  have c := h.continuous_fderiv (by simp)
  --> c : Continuous (fderiv ℝ φ)
  have := integral_bilinear_hasLineDerivAt_right_eq_neg_left_of_integrable (μ := volume) (B := ContinuousLinearMap.mul ℝ ℂ) (v := v)
    (f := fun x => ex ⟪k, x⟫) (f' := fun x => ⟪k, v⟫ * Complex.I * ex ⟪k, x⟫) (g := fun x => (φ x : ℂ)) (g' := fun x => (fderiv ℝ φ x v : ℂ))
    (by simpa [mul_assoc] using i.const_mul (⟪k, v⟫ * Complex.I))
    (int_ex (Continuous.integrable_of_hasCompactSupport (by fun_prop) (hs.fderiv_apply ℝ v)).ofReal (by fun_prop)) i (fun x _ => by
      --> x : Space;  x✝ : x ∈ tsupport fun x => ↑(φ x)
      --> ⊢ HasLineDerivAt ℝ (fun x => ex ⟪k, x⟫) (↑⟪k, v⟫ * Complex.I * ex ⟪k, x⟫) x v
      simp only [HasLineDerivAt, inner_add_right, inner_smul_right, ex]
      --> ⊢ HasDerivAt (fun t => Complex.exp (↑(⟪k, x⟫ + t * ⟪k, v⟫) * Complex.I)) (↑⟪k, v⟫ * Complex.I * Complex.exp (↑⟪k, x⟫ * Complex.I)) 0
      exact ((((hasDerivAt_id' (0 : ℝ)).mul_const _).const_add _).ofReal_comp.mul_const _).cexp.congr_deriv (by simp; /-> ⊢ Complex.exp (↑⟪k, x⟫ * Complex.I) * (↑⟪k, v⟫ * Complex.I) = ↑⟪k, v⟫ * Complex.I * Complex.exp (↑⟪k, x⟫ * Complex.I) -/ ring))
    (fun x _ => HasDerivAt.ofReal_comp ((h.differentiable (by simp) x).hasFDerivAt.hasLineDerivAt v))
  --> this : ∫ (x : Space), ((ContinuousLinearMap.mul ℝ ℂ) (ex ⟪k, x⟫)) ↑((fderiv ℝ φ x) v) = -∫ (x : Space), ((ContinuousLinearMap.mul ℝ ℂ) (↑⟪k, v⟫ * Complex.I * ex ⟪k, x⟫)) ↑(φ x)
  simpa [FM, mul_assoc, integral_const_mul] using this
lemma Spec.qr {w m} (h : Spec w m) {φ : Space → ℝ} (i : Integrable φ) :
    ∫ p : Space × Space, w (p.1 - p.2) * (φ p.1 * φ p.2) = ∫ k, m k * ‖FT (φ ·) k‖ ^ 2 := by
  apply Complex.ofReal_injective
  --> ⊢ ↑(∫ (p : Space × Space), w (p.1 - p.2) * (φ p.1 * φ p.2)) = ↑(∫ (k : Space), m k * ‖FT (fun x => ↑(φ x)) k‖ ^ 2)
  rw [← h.quad (f := (φ ·)) i.ofReal, ← integral_complex_ofReal]; /-> ⊢ ∫ (x : Space × Space), ↑(w (x.1 - x.2) * (φ x.1 * φ x.2)) = ∫ (p : Space × Space), ↑(w (p.1 - p.2)) * (↑(φ p.1) * (starRingEnd ℂ) ↑(φ p.2)) -/ simp
def Ck (m : Space → ℝ) (x : Space) := ∫ k, cos ⟪x, k⟫ * m k
lemma spec_Ck {m : Space → ℝ} (h : Integrable m) (e : ∀ k, m (-k) = m k) : Spec (Ck m) m := by
  refine ⟨h, fun x => Eq.trans ?_ (Complex.conj_eq_iff_re.1 ?_)⟩
  --> x : Space  ⊢ ↑(Ck m x) = ↑(FT (fun x => ↑(m x)) x).re
  · simpa [Ck, FM] using integral_re (int_ex (f := (m ·)) h.ofReal (g := (⟪x, ·⟫)) (by fun_prop))
  --> x : Space  ⊢ (starRingEnd ℂ) (FT (fun x => ↑(m x)) x) = FT (fun x => ↑(m x)) x
  · rw [← FM_neg, FM, ← integral_neg_eq_self]; /-> ⊢ ∫ (x_1 : Space), ex ⟪-x, -x_1⟫ * ↑(m (-x_1)) ∂volume = FT (fun x => ↑(m x)) x -/ simp [e, FM]
def grad2 (φ : Space → ℝ) (x : Space) := ∑ k, fderiv ℝ φ x (ee k) ^ 2
structure Bath (w m : Space → ℝ) (lam M : ℝ) : Prop where
  sp : ∃ kh, Spec w kh ∧ ∀ k, lam + (2 * π) ^ 3 * (kh k - m k) ≤ ‖k‖ ^ 2 / 2
  int : Integrable m
  ev : ∀ k, m (-k) = m k
  nn : ∀ k, 0 ≤ m k
  le : ∀ k, m k ≤ M
variable {w m χ : Space → ℝ} {lam M η : ℝ}
lemma one0 (B : Bath w m lam M) (hη : 0 < η) (cχ : Continuous χ) {φ : Space → ℝ} (h : ContDiff ℝ (⊤ : ℕ∞) φ) (hs : HasCompactSupport φ) :
    lam * (∫ x, 1 * φ x ^ 2) + (∫ p : Space × Space, w (p.1 - p.2) * (φ p.1 * φ p.2)) ≤ 2⁻¹ * (∫ x, grad2 φ x)
    + (1 + η) * (∫ p : Space × Space, Ck m (p.1 - p.2) * (χ p.1 * χ p.2) * (φ p.1 * φ p.2))
    + (1 + η⁻¹) * M * (2 * π) ^ 3 * ∫ x, (1 - χ x) ^ 2 * φ x ^ 2 := by
  obtain ⟨kh, sp, H⟩ := B.sp
  --> kh : Space → ℝ;  sp : Spec w kh;  H : ∀ (k : Space), lam + (2 * π) ^ 3 * (kh k - m k) ≤ ‖k‖ ^ 2 / 2
  have c := h.continuous
  --> c : Continuous φ
  have i0 : Integrable φ := c.integrable_of_hasCompactSupport hs
  have i1 : Integrable fun x => χ x * φ x := (cχ.mul c).integrable_of_hasCompactSupport hs.mul_left
  have c2 : Continuous fun x => (1 - χ x) * φ x := by fun_prop
  have i2 := c2.integrable_of_hasCompactSupport (μ := volume) hs.mul_left
  --> i2 : Integrable (fun x => (1 - χ x) * φ x) volume
  obtain ⟨a, a'⟩ := planch (f := fun x => ((1 - χ x) * φ x : ℝ)) i2.ofReal (by simpa only [Complex.norm_real] using (c2.memLp_of_hasCompactSupport hs.mul_left).norm.integrable_sq)
  --> a : Integrable (fun x => ‖FT (fun x => ↑((1 - χ x) * φ x)) x‖ ^ 2) volume
  --> a' : ∫ (k : Space), ‖FT (fun x => ↑((1 - χ x) * φ x)) k‖ ^ 2 ≤ (2 * π) ^ 3 * ∫ (x : Space), ‖↑((1 - χ x) * φ x)‖ ^ 2
  obtain ⟨b, b'⟩ := planch_eq h hs
  --> b : Integrable (fun x => ‖FT (fun x => ↑(φ x)) x‖ ^ 2) volume
  --> b' : ∫ (k : Space), ‖FT (fun x => ↑(φ x)) k‖ ^ 2 = (2 * π) ^ 3 * ∫ (x : Space), φ x ^ 2
  have sd (k) : ContDiff ℝ (⊤ : ℕ∞) (fderiv ℝ φ · (ee k)) := (h.fderiv_right (by simp)).clm_apply contDiff_const
  have d (k) := planch_eq (sd k) (hs.fderiv_apply ℝ _)
  --> d : ∀ (k : Fin 3), Integrable (fun x => ‖FT (fun x => ↑((fderiv ℝ φ x) (ee k))) x‖ ^ 2) volume ∧ ∫ (k_1 : Space), ‖FT (fun x => ↑((fderiv ℝ φ x) (ee k))) k_1‖ ^ 2 = (2 * π) ^ 3 * ∫ (x : Space), (fderiv ℝ φ x) (ee k) ^ 2
  have d1 := integrable_finset_sum univ fun k _ => (d k).1
  --> d1 : Integrable (fun a => ∑ i, ‖FT (fun x => ↑((fderiv ℝ φ x) (ee i))) a‖ ^ 2) volume
  have j0 := int_FM2 sp.1 (f := (φ ·)) i0.ofReal
  --> j0 : Integrable (fun k => kh k * ‖FM volume (fun x => ↑(φ x)) k‖ ^ 2) volume
  have j1 := int_FM2 B.int (f := fun x => (χ x * φ x : ℝ)) i1.ofReal
  --> j1 : Integrable (fun k => m k * ‖FM volume (fun x => ↑(χ x * φ x)) k‖ ^ 2) volume
  have M0 := (B.nn 0).trans (B.le 0)
  --> M0 : 0 ≤ M
  have := integral_mono ((b.const_mul lam).add (j0.const_mul ((2 * π) ^ 3)))
    (((d1.const_mul 2⁻¹).add (j1.const_mul ((2 * π) ^ 3 * (1 + η)))).add (a.const_mul ((2 * π) ^ 3 * (1 + η⁻¹) * M))) fun k => by
      --> k : Space
      --> ⊢ ((fun x => lam * ‖FT (fun x => ↑(φ x)) x‖ ^ 2) + fun x => (2 * π) ^ 3 * (kh x * ‖FM volume (fun x => ↑(φ x)) x‖ ^ 2)) k ≤ (((fun x => 2⁻¹ * ∑ i, ‖FT (fun x => ↑((fderiv ℝ φ x) (ee i))) x‖ ^ 2) + fun x => (2 * π) ^ 3 * (1 + η) * (m x * ‖FM volume (fun x => ↑(χ x * φ x)) x‖ ^ 2)) + fun x => (2 * π) ^ 3 * (1 + η⁻¹) * M * ‖FT (fun x => ↑((1 - χ x) * φ x)) x‖ ^ 2) k
      have e : ‖FT (φ ·) k‖ ≤ ‖FT (fun x => (χ x * φ x : ℝ)) k‖ + ‖FT (fun x => ((1 - χ x) * φ x : ℝ)) k‖ := by
        refine le_trans (congrArg _ (Eq.trans (Icg fun x => ?_) (integral_add (int_ex i1.ofReal (by fun_prop)) (int_ex i2.ofReal (by fun_prop))))).le (norm_add_le ..)
        --> x : Space
        --> ⊢ ex ⟪k, x⟫ * (fun x => ↑(φ x)) x = ex ⟪k, x⟫ * ↑(χ x * φ x) + ex ⟪k, x⟫ * ↑((1 - χ x) * φ x)
        simp; /-> ⊢ ex ⟪k, x⟫ * ↑(φ x) = ex ⟪k, x⟫ * (↑(χ x) * ↑(φ x)) + ex ⟪k, x⟫ * ((1 - ↑(χ x)) * ↑(φ x)) -/ ring
      have n : ∑ i, ‖⟪k, ee i⟫‖ ^ 2 = ‖k‖ ^ 2 := by simp [EuclideanSpace.norm_sq_eq, EuclideanSpace.inner_single_right]
      simp only [Pi.add_apply, FT_der h hs, norm_neg, norm_mul, Complex.norm_I, mul_one, mul_pow ‖_‖, ← sum_mul, Complex.norm_real, n]
      --> ⊢ lam * ‖FT (fun x => ↑(φ x)) k‖ ^ 2 + (2 * π) ^ 3 * (kh k * ‖FM volume (fun x => ↑(φ x)) k‖ ^ 2) ≤ 2⁻¹ * (‖k‖ ^ 2 * ‖FT (fun x => ↑(φ x)) k‖ ^ 2) + (2 * π) ^ 3 * (1 + η) * (m k * ‖FM volume (fun x => ↑(χ x * φ x)) k‖ ^ 2) + (2 * π) ^ 3 * (1 + η⁻¹) * M * ‖FT (fun x => ↑((1 - χ x) * φ x)) k‖ ^ 2
      have q (x y : ℝ) : (x + y) ^ 2 ≤ (1 + η) * x ^ 2 + (1 + η⁻¹) * y ^ 2 := by field_simp; /-> ⊢ (x + y) ^ 2 * η ≤ x ^ 2 * η * (1 + η) + y ^ 2 * (η + 1) -/ nlinarith [sq_nonneg (η * x - y)]
      have := B.nn k
      --> this : 0 ≤ m k
      linear_combination ‖FT (φ ·) k‖ ^ 2 * H k + (2 * π) ^ 3 * m k * (pow_le_pow_left₀ (norm_nonneg _) e 2).trans (q ..)
        + (2 * π) ^ 3 * (1 + η⁻¹) * ‖FT (fun x => ((1 - χ x) * φ x : ℝ)) k‖ ^ 2 * B.le k
  --> this : ∫ (x : Space), ((fun x => lam * ‖FT (fun x => ↑(φ x)) x‖ ^ 2) + fun x => (2 * π) ^ 3 * (kh x * ‖FM volume (fun x => ↑(φ x)) x‖ ^ 2)) x ≤ ∫ (x : Space), (((fun x => 2⁻¹ * ∑ i, ‖FT (fun x => ↑((fderiv ℝ φ x) (ee i))) x‖ ^ 2) + fun x => (2 * π) ^ 3 * (1 + η) * (m x * ‖FM volume (fun x => ↑(χ x * φ x)) x‖ ^ 2)) + fun x => (2 * π) ^ 3 * (1 + η⁻¹) * M * ‖FT (fun x => ↑((1 - χ x) * φ x)) x‖ ^ 2) x
  rw [integral_add' (b.const_mul _) (j0.const_mul _), integral_add' ((d1.const_mul _).add (j1.const_mul _)) (a.const_mul _), integral_add' (d1.const_mul _) (j1.const_mul _)] at this
  --> this : (∫ (a : Space), lam * ‖FT (fun x => ↑(φ x)) a‖ ^ 2) + ∫ (a : Space), (2 * π) ^ 3 * (kh a * ‖FM volume (fun x => ↑(φ x)) a‖ ^ 2) ≤ ((∫ (a : Space), 2⁻¹ * ∑ i, ‖FT (fun x => ↑((fderiv ℝ φ x) (ee i))) a‖ ^ 2) + ∫ (a : Space), (2 * π) ^ 3 * (1 + η) * (m a * ‖FM volume (fun x => ↑(χ x * φ x)) a‖ ^ 2)) + ∫ (a : Space), (2 * π) ^ 3 * (1 + η⁻¹) * M * ‖FT (fun x => ↑((1 - χ x) * φ x)) a‖ ^ 2
  simp only [integral_const_mul] at this
  --> this : (lam * ∫ (a : Space), ‖FT (fun x => ↑(φ x)) a‖ ^ 2) + (2 * π) ^ 3 * ∫ (a : Space), kh a * ‖FM volume (fun x => ↑(φ x)) a‖ ^ 2 ≤ ((2⁻¹ * ∫ (a : Space), …) + (2 * π) ^ 3 * (1 + η) * ∫ (a : Space), m a * …) + (2 * π) ^ 3 * (1 + η⁻¹) * M * ∫ (a : Space), …
  rw [integral_finset_sum _ fun k _ => (d k).1, ← sp.qr i0, ← (spec_Ck B.int B.ev).qr i1, b'] at this
  --> this : lam * ((2 * π) ^ 3 * ∫ (x : Space), φ x ^ 2) + (2 * π) ^ 3 * ∫ (p : Space × Space), w (p.1 - p.2) * (φ p.1 * φ p.2) ≤ ((2⁻¹ * ∑ i, ∫ (a : Space), …) + (2 * π) ^ 3 * (1 + η) * ∫ (p : Space × Space), Ck m (p.1 - p.2) * (χ p.1 * φ p.1 * (χ p.2 * φ p.2))) + …
  grw [a'] at this
  --> this : … ≤ … + (2 * π) ^ 3 * (1 + η⁻¹) * M * ((2 * π) ^ 3 * ∫ (x : Space), ‖↑((1 - χ x) * φ x)‖ ^ 2)
  simp only [fun k => (d k).2, ← mul_sum, Complex.norm_real, norm_eq_abs, sq_abs, mul_pow _ (φ _), mul_mul_mul_comm (χ _) (φ _), ← mul_assoc (Ck _ _) _ (_ * _)] at this
  --> this : … ≤ (2⁻¹ * ((2 * π) ^ 3 * ∑ i, ∫ (x : Space), (fderiv ℝ φ x) (ee i) ^ 2) + (2 * π) ^ 3 * (1 + η) * ∫ (p : Space × Space), Ck m (p.1 - p.2) * (χ p.1 * χ p.2) * (φ p.1 * φ p.2)) + (2 * π) ^ 3 * (1 + η⁻¹) * M * ((2 * π) ^ 3 * ∫ (x : Space), (1 - χ x) ^ 2 * φ x ^ 2)
  unfold grad2
  --> ⊢ … ≤ ((2⁻¹ * ∫ (x : Space), ∑ k, (fderiv ℝ φ x) (ee k) ^ 2) + …) + …
  rw [integral_finset_sum _ fun k _ => ((sd k).continuous.memLp_of_hasCompactSupport (hs.fderiv_apply ℝ _)).integrable_sq]
  --> ⊢ … ≤ (2⁻¹ * ∑ i, ∫ (a : Space), (fderiv ℝ φ a) (ee i) ^ 2 ∂volume + …) + …
  exact le_of_mul_le_mul_left (a := (2 * π) ^ 3) (by simp only [one_mul]; linear_combination this) (by positivity)
variable (μ : Measure Space) [IsFiniteMeasure μ] [CS μ] {n : ℕ}
section
variable {ψ : VV (n + 1)} (h : AS ψ)
include h
lemma g1_k {k : Space × Space → ℝ} (hk : Continuous k) : ∫ p, k p * g1 μ ψ p.1 p.2 ∂μ.prod μ =
    ∑ σ, ∫ X, ∫ p, k p * (an p.1 σ ψ X * an p.2 σ ψ X) ∂μ.prod μ ∂mu μ n := by
  have := h.1
  --> this : Continuous ψ
  simp only [g1, ip, an, mul_sum, ← integral_const_mul]
  --> ⊢ ∫ (p : Space × Space), ∑ x, ∫ (a : Fin n → XS), k p * (ψ (Fin.cons (p.1, x) a) * ψ (Fin.cons (p.2, x) a)) ∂mu μ n ∂μ.prod μ = ∑ σ, ∫ (X : Fin n → XS), ∫ (p : Space × Space), k p * (ψ (Fin.cons (p.1, σ) X) * ψ (Fin.cons (p.2, σ) X)) ∂μ.prod μ ∂mu μ n
  rw [I_sum (by intro; fun_prop)]; /-> ⊢ ∑ i, ∫ (x : Space × Space), ∫ (a : Fin n → XS), k x * (ψ (Fin.cons (x.1, i) a) * ψ (Fin.cons (x.2, i) a)) ∂mu μ n ∂μ.prod μ = … -/ exact sum_congr rfl fun _ _ => I_swap (by fun_prop)
lemma g1_d {k : Space → ℝ} (hk : Continuous k) : ∫ p, k p * g1 μ ψ p p ∂μ = ∑ σ, ∫ X, ∫ p, k p * an p σ ψ X ^ 2 ∂μ ∂mu μ n := by
  have := h.1
  --> this : Continuous ψ
  simp only [g1, ip, an, mul_sum, ← integral_const_mul, sq]
  --> ⊢ ∫ (p : Space), ∑ x, ∫ (a : Fin n → XS), k p * (ψ (Fin.cons (p, x) a) * ψ (Fin.cons (p, x) a)) ∂mu μ n ∂μ = ∑ x, ∫ (X : Fin n → XS), ∫ (p : Space), k p * (ψ (Fin.cons (p, x) X) * ψ (Fin.cons (p, x) X)) ∂μ ∂mu μ n
  rw [I_sum (by intro; fun_prop)]; /-> ⊢ ∑ i, ∫ (x : Space), ∫ (a : Fin n → XS), k x * (ψ (Fin.cons (x, i) a) * ψ (Fin.cons (x, i) a)) ∂mu μ n ∂μ = … -/ exact sum_congr rfl fun _ _ => I_swap (by fun_prop)
lemma dens1 {k : Space → ℝ} (hk : Continuous k) : ∫ X, (∑ i, k (X i).1) * ψ X ^ 2 ∂mu μ _ = ∫ p, k p * g1 μ ψ p p ∂μ := by
  have := ip_Bs μ h h (b := fun z a b => k z * kd a b) (by unfold CM; fun_prop) 0
  --> this : ip μ ψ (Bs (fun z a b => k z * kd a b) 0 ψ) = 0 * ip μ ψ ψ + ∫ (z : Space), ∑ α, ∑ β, k z * kd α β * ip μ (an z α ψ) (an z β ψ) ∂μ
  simp only [zero_mul, zero_add] at this
  --> this : ip μ ψ (Bs (fun z a b => k z * kd a b) 0 ψ) = ∫ (z : Space), ∑ α, ∑ β, k z * kd α β * ip μ (an z α ψ) (an z β ψ) ∂μ
  refine (Icg fun X => ?_).trans (this.trans (Icg fun z => ?_))
  --> X : Fin (n + 1) → XS  ⊢ (∑ i, k (X i).1) * ψ X ^ 2 = ψ X * Bs (fun z a b => k z * kd a b) 0 ψ X
  · simp [Bs, kd, ← sum_mul]; /-> ⊢ (∑ i, k (X i).1) * ψ X ^ 2 = ψ X * ((∑ i, k (X i).1) * ψ X) -/ ring
  --> z : Space  ⊢ ∑ α, ∑ β, k z * kd α β * ip μ (an z α ψ) (an z β ψ) = k z * g1 μ ψ z z
  · simp [g1, kd, mul_add]
lemma pauli1 (cχ : Continuous χ) : ∫ p, χ p.1 * χ p.2 * g1 μ ψ p.1 p.2 ∂μ.prod μ ≤ 2 * ip μ ψ ψ * ∫ x, χ x ^ 2 ∂μ := by
  have := h.1
  --> this : Continuous ψ
  have a := sum_le_sum (s := univ) fun κ _ => pauli μ (Ψ := fun y σ X => χ y * kd σ κ * ψ X) (by fun_prop) fun y σ => ⟨by fun_prop, fun i j e X => by simp [h.2 i j e]⟩
  --> a : ∑ i, ∫ (y : Space), ∫ (y' : Space), ∑ σ, ∑ σ', ip μ (an y' σ' fun X => χ y * kd σ i * ψ X) (an y σ fun X => χ y' * kd σ' i * ψ X) ∂μ ∂μ ≤ ∑ i, ∫ (y : Space), ∑ σ, ip μ (fun X => χ y * kd σ i * ψ X) fun X => χ y * kd σ i * ψ X ∂μ
  rw [← I_sum (by intro; unfold ip an; fun_prop), ← I_sum (by intro; unfold ip; fun_prop)] at a
  --> a : ∫ (x : Space), ∑ i, ∫ (y' : Space), ∑ σ, ∑ σ', ip μ (an y' σ' fun X => χ x * kd σ i * ψ X) (an x σ fun X => χ y' * kd σ' i * ψ X) ∂μ ∂μ ≤ ∫ (x : Space), ∑ i, ∑ σ, ip μ (fun X => χ x * kd σ i * ψ X) fun X => χ x * kd σ i * ψ X ∂μ
  rw [I_prod (by unfold g1 ip an; fun_prop), ← integral_const_mul]
  --> ⊢ ∫ (a : Space), ∫ (b : Space), χ (a, b).1 * χ (a, b).2 * g1 μ ψ (a, b).1 (a, b).2 ∂μ ∂μ ≤ ∫ (a : Space), 2 * ip μ ψ ψ * χ a ^ 2 ∂μ
  refine (Icg fun y => ?_).trans_le (a.trans_eq (Icg fun y => ?_))
  --> y : Space
  --> ⊢ ∫ (b : Space), χ (y, b).1 * χ (y, b).2 * g1 μ ψ (y, b).1 (y, b).2 ∂μ = ∑ i, ∫ (y' : Space), ∑ σ, ∑ σ', ip μ (an y' σ' fun X => χ y * kd σ i * ψ X) (an y σ fun X => χ y' * kd σ' i * ψ X) ∂μ
  · rw [← I_sum (by intro; unfold ip an; /-> i✝ : Fin 2  ⊢ Continuous fun y' => ∑ σ, ∑ σ', ∫ (X : Fin n → XS), (fun X => χ y * kd σ i✝ * ψ X) (Fin.cons (y', σ') X) * (fun X => χ y' * kd σ' i✝ * ψ X) (Fin.cons (y, σ) X) ∂mu μ n -/ fun_prop)]
    --> ⊢ … = ∫ (x : Space), ∑ i, ∑ σ, ∑ σ', ip μ (an x σ' fun X => χ y * kd σ i * ψ X) (an y σ fun X => χ x * kd σ' i * ψ X) ∂μ
    refine Icg fun z => ?_
    --> z : Space
    --> ⊢ χ (y, z).1 * χ (y, z).2 * g1 μ ψ (y, z).1 (y, z).2 = ∑ i, ∑ σ, ∑ σ', ip μ (an z σ' fun X => χ y * kd σ i * ψ X) (an y σ fun X => χ z * kd σ' i * ψ X)
    simp only [g1, ip_comm μ (an y _ ψ)]
    --> ⊢ χ y * χ z * ∑ x, ip μ (an z x ψ) (an y x ψ) = …
    simp only [ip, an, mul_mul_mul_comm _ (ψ _), integral_const_mul]; /-> ⊢ χ y * χ z * ∑ x, ∫ (X : Fin n → XS), ψ (Fin.cons (z, x) X) * ψ (Fin.cons (y, x) X) ∂mu μ n = ∑ x, ∑ x_1, ∑ σ', χ y * kd x_1 x * (χ z * kd σ' x) * ∫ (a : Fin n → XS), ψ (Fin.cons (z, σ') a) * ψ (Fin.cons (y, x_1) a) ∂mu μ n -/ simp [kd, mul_add]
  --> y : Space
  --> ⊢ (∑ i, ∑ σ, ip μ (fun X => χ y * kd σ i * ψ X) fun X => χ y * kd σ i * ψ X) = 2 * ip μ ψ ψ * χ y ^ 2
  · simp only [ip, mul_mul_mul_comm _ (ψ _), integral_const_mul]; simp [kd]; /-> ⊢ 2 * (χ y * χ y * ∫ (a : Fin (n + 1) → XS), ψ a * ψ a ∂mu μ (n + 1)) = (2 * ∫ (X : Fin (n + 1) → XS), ψ X * ψ X ∂mu μ (n + 1)) * χ y ^ 2 -/ ring
lemma pauli2 (cχ : Continuous χ) (hm : Integrable m) (m0 : ∀ k, 0 ≤ m k) :
    ∫ p, Ck m (p.1 - p.2) * (χ p.1 * χ p.2) * g1 μ ψ p.1 p.2 ∂μ.prod μ ≤ (∫ k, m k) * (2 * ip μ ψ ψ * ∫ x, χ x ^ 2 ∂μ) := by
  have c := g1_cont μ h
  --> c : Continuous fun p => g1 μ ψ p.1 p.2
  have P {χ : Space → ℝ} := pauli1 (χ := χ) μ h
  --> P : ∀ {χ : Space → ℝ}, Continuous χ → ∫ (p : Space × Space), χ p.1 * χ p.2 * g1 μ ψ p.1 p.2 ∂μ.prod μ ≤ 2 * ip μ ψ ψ * ∫ (x : Space), χ x ^ 2 ∂μ
  generalize g1 μ ψ = γ at *
  --> γ : Space → Space → ℝ;  c : Continuous fun p => γ p.1 p.2
  --> P : ∀ {χ : Space → ℝ}, Continuous χ → ∫ (p : Space × Space), χ p.1 * χ p.2 * γ p.1 p.2 ∂μ.prod μ ≤ …
  --> ⊢ ∫ (p : Space × Space), Ck m (p.1 - p.2) * (χ p.1 * χ p.2) * γ p.1 p.2 ∂μ.prod μ ≤ …
  have I := (hm.mul_prod (ci (μ := μ.prod μ) (f := fun p => χ p.1 * χ p.2 * γ p.1 p.2) (by fun_prop))).bdd_mul
    (f := fun p => cos ⟪p.2.1 - p.2.2, p.1⟫) (by fun_prop) (ae_of_all _ fun _ => abs_cos_le_one _)
  --> I : Integrable (fun x => cos ⟪x.2.1 - x.2.2, x.1⟫ * (m x.1 * (χ x.2.1 * χ x.2.2 * γ x.2.1 x.2.2))) (volume.prod (μ.prod μ))
  rw [← integral_mul_const]
  --> ⊢ … ≤ ∫ (a : Space), m a * …
  refine Eq.trans_le (Eq.trans ?_ ((integral_prod_symm _ I).symm.trans (integral_prod _ I))) (integral_mono I.integral_prod_left (hm.mul_const _) fun k => ?_)
  --> ⊢ … = ∫ (y : Space × Space), ∫ (x : Space), cos ⟪(x, y).2.1 - (x, y).2.2, (x, y).1⟫ * (m (x, y).1 * (χ (x, y).2.1 * χ (x, y).2.2 * γ (x, y).2.1 (x, y).2.2)) ∂μ.prod μ
  · simp only [Ck, ← integral_mul_const, mul_assoc]
  --> k : Space
  --> ⊢ ∫ (y : Space × Space), cos ⟪(k, y).2.1 - (k, y).2.2, (k, y).1⟫ * (m (k, y).1 * (χ (k, y).2.1 * χ (k, y).2.2 * γ (k, y).2.1 (k, y).2.2)) ∂μ.prod μ ≤ m k * …
  simp only [mul_left_comm _ (m k), integral_const_mul]
  --> ⊢ m k * ∫ (a : Space × Space), cos ⟪a.1 - a.2, k⟫ * (χ a.1 * χ a.2 * γ a.1 a.2) ∂μ.prod μ ≤ …
  refine mul_le_mul_of_nonneg_left ?_ (m0 k)
  --> ⊢ … ≤ 2 * ip μ ψ ψ * ∫ (x : Space), χ x ^ 2 ∂μ
  have := add_le_add (@P (fun x => cos ⟪x, k⟫ * χ x) (by fun_prop)) (@P (fun x => sin ⟪x, k⟫ * χ x) (by fun_prop))
  --> this : ∫ (p : Space × Space), cos ⟪p.1, k⟫ * χ p.1 * (cos ⟪p.2, k⟫ * χ p.2) * γ p.1 p.2 ∂μ.prod μ + ∫ (p : Space × Space), sin ⟪p.1, k⟫ * χ p.1 * (sin ⟪p.2, k⟫ * χ p.2) * γ p.1 p.2 ∂μ.prod μ ≤ 2 * ip μ ψ ψ * ∫ (x : Space), (cos ⟪x, k⟫ * χ x) ^ 2 ∂μ + 2 * ip μ ψ ψ * ∫ (x : Space), (sin ⟪x, k⟫ * χ x) ^ 2 ∂μ
  rw [← mul_add, ← I_add (by fun_prop) (by fun_prop), ← I_add (by fun_prop) (by fun_prop)] at this
  --> this : ∫ (x : Space × Space), cos ⟪x.1, k⟫ * χ x.1 * (cos ⟪x.2, k⟫ * χ x.2) * γ x.1 x.2 + sin ⟪x.1, k⟫ * χ x.1 * (sin ⟪x.2, k⟫ * χ x.2) * γ x.1 x.2 ∂μ.prod μ ≤ 2 * ip μ ψ ψ * ∫ (x : Space), (cos ⟪x, k⟫ * χ x) ^ 2 + (sin ⟪x, k⟫ * χ x) ^ 2 ∂μ
  simp only [mul_pow, ← add_mul, cos_sq_add_sin_sq, one_mul] at this
  --> this : ∫ (x : Space × Space), (… + …) * γ x.1 x.2 ∂μ.prod μ ≤ 2 * ip μ ψ ψ * ∫ (x : Space), χ x ^ 2 ∂μ
  exact (Icg fun p => by rw [inner_sub_left, cos_sub]; ring).trans_le this
end
def Carry (μ : Measure Space) (φ : Space → ℝ) := ∃ K, IsCompact K ∧ μ = volume.restrict K ∧ ∀ x ∉ K, φ x = 0
lemma Carry.out {μ φ} (h : Carry μ φ) : HasCompactSupport φ ∧ (∀ k : Space → ℝ, ∫ x, k x * φ x ^ 2 = ∫ x, k x * φ x ^ 2 ∂μ) ∧
    (∀ k : Space × Space → ℝ, ∫ p, k p * (φ p.1 * φ p.2) = ∫ p, k p * (φ p.1 * φ p.2) ∂μ.prod μ) ∧ ∫ x, grad2 φ x = ∫ x, grad2 φ x ∂μ := by
  obtain ⟨K, c, rfl, h⟩ := h
  --> K : Set Space;  c : IsCompact K;  h : ∀ x ∉ K, φ x = 0
  --> ⊢ HasCompactSupport φ ∧ (∀ (k : Space → ℝ), ∫ (x : Space), k x * φ x ^ 2 = ∫ (x : Space) in K, k x * φ x ^ 2 ∂volume) ∧ (∀ (k : Space × Space → ℝ), … = ∫ (p : Space × Space), k p * (φ p.1 * φ p.2) ∂(volume.restrict K).prod (volume.restrict K)) ∧ ∫ (x : Space), grad2 φ x = ∫ (x : Space) in K, grad2 φ x ∂volume
  rw [Measure.prod_restrict]
  --> ⊢ HasCompactSupport φ ∧ … ∧ (∀ (k : Space × Space → ℝ), … = ∫ (p : Space × Space) in K ×ˢ K, k p * (φ p.1 * φ p.2) ∂volume.prod volume) ∧ …
  refine ⟨.intro c h, fun k => ?_, fun k => ?_, ?_⟩ <;> refine (setIntegral_eq_integral_of_forall_compl_eq_zero fun x hx => ?_).symm
  --> k : Space → ℝ;  x : Space;  hx : x ∉ K  ⊢ k x * φ x ^ 2 = 0
  · simp [h x hx]
  --> k : Space × Space → ℝ;  x : Space × Space;  hx : x ∉ K ×ˢ K  ⊢ k x * (φ x.1 * φ x.2) = 0
  · rcases not_and_or.1 hx with e | e <;> simp [h _ e]
  --> x : Space;  hx : x ∉ K  ⊢ grad2 φ x = 0
  · simp [grad2, fderiv_of_notMem_tsupport ℝ fun e => hx (closure_minimal (Function.support_subset_iff'.2 h) c.isClosed e)]
lemma one (B : Bath w m lam M) (hη : 0 < η) (cχ : Continuous χ) {ψ T : VV (n + 1)} (h : AS ψ) (cT : Continuous T)
    (hs : ∀ σ X, ContDiff ℝ (⊤ : ℕ∞) (an · σ ψ X)) (hc : ∀ σ X, Carry μ (an · σ ψ X)) (i)
    (hT : ∀ σ X y, grad2 (an · σ ψ X) y = T (Fin.insertNth i (y, σ) X)) :
    lam * ∫ x, g1 μ ψ x x ∂μ + ∫ p, w (p.1 - p.2) * g1 μ ψ p.1 p.2 ∂μ.prod μ ≤ 2⁻¹ * ((n + 1) * ∫ X, T X ∂mu μ _)
    + (1 + η) * ((∫ k, m k) * (2 * ip μ ψ ψ * ∫ x, χ x ^ 2 ∂μ)) + (1 + η⁻¹) * M * (2 * π) ^ 3 * ∫ x, (1 - χ x) ^ 2 * g1 μ ψ x x ∂μ := by
  have := h.1; have := B.sp.choose_spec.1.cont; have := (spec_Ck B.int B.ev).cont
  --> this✝¹ : Continuous ψ;  this✝ : Continuous w;  this : Continuous (Ck m)
  grw [← pauli2 μ h cχ B.int B.nn]
  --> ⊢ … ≤ … + (1 + η) * ∫ (p : Space × Space), Ck m (p.1 - p.2) * (χ p.1 * χ p.2) * g1 μ ψ p.1 p.2 ∂μ.prod μ + …
  have O (σ X) := one0 B hη cχ (hs σ X) (hc σ X).out.1
  --> O : ∀ (σ : Fin 2) (X : Fin n → XS), (lam * ∫ (x : Space), 1 * an x σ ψ X ^ 2) + ∫ (p : Space × Space), w (p.1 - p.2) * (an p.1 σ ψ X * an p.2 σ ψ X) ≤ ((2⁻¹ * ∫ (x : Space), grad2 (fun x => an x σ ψ X) x) + (1 + η) * ∫ (p : Space × Space), Ck m (p.1 - p.2) * (χ p.1 * χ p.2) * (an p.1 σ ψ X * an p.2 σ ψ X)) + (1 + η⁻¹) * M * (2 * π) ^ 3 * ∫ (x : Space), (1 - χ x) ^ 2 * an x σ ψ X ^ 2
  generalize Ck m = cm at *
  --> cm : Space → ℝ;  this : Continuous cm
  --> O : ∀ (σ : Fin 2) (X : Fin n → XS), … ≤ (… + (1 + η) * ∫ (p : Space × Space), cm (p.1 - p.2) * (χ p.1 * χ p.2) * (an p.1 σ ψ X * an p.2 σ ψ X)) + …
  --> ⊢ … ≤ … + (1 + η) * ∫ (p : Space × Space), cm (p.1 - p.2) * (χ p.1 * χ p.2) * g1 μ ψ p.1 p.2 ∂μ.prod μ + …
  rw [I_ins μ i cT, mul_div_cancel₀ _ (by positivity), I_sum (by intro; fun_prop), ← Icg fun x => one_mul (g1 μ ψ x x),
    g1_k μ h (by fun_prop), g1_k μ h (by fun_prop), g1_d μ h (by fun_prop), g1_d μ h (by fun_prop)]
  simp only [mul_sum, ← sum_add_distrib]
  refine sum_le_sum fun σ _ => ?_
  --> σ : Fin 2;  x✝ : σ ∈ univ  ⊢ (long)
  rw [I_swap (μ := μ) (by fun_prop)]
  simp only [← integral_const_mul (μ := mu μ n)]
  rw [← I_add, ← I_add, ← I_add]
  refine integral_mono (ci ?_) (ci ?_) fun X => by
    --> X : Fin n → XS
    --> ⊢ lam * ∫ (p : Space), 1 * an p σ ψ X ^ 2 ∂μ + ∫ (p : Space × Space), w (p.1 - p.2) * (an p.1 σ ψ X * an p.2 σ ψ X) ∂μ.prod μ ≤ 2⁻¹ * ∫ (a : Space), T (i.insertNth (a, σ) X) ∂μ + (1 + η) * ∫ (p : Space × Space), cm (p.1 - p.2) * (χ p.1 * χ p.2) * (an p.1 σ ψ X * an p.2 σ ψ X) ∂μ.prod μ + (1 + η⁻¹) * M * (2 * π) ^ 3 * ∫ (p : Space), (1 - χ p) ^ 2 * an p σ ψ X ^ 2 ∂μ
    obtain ⟨-, a, b, c⟩ := (hc σ X).out
    --> a : ∀ (k : Space → ℝ), ∫ (x : Space), k x * an x σ ψ X ^ 2 = ∫ (x : Space), k x * an x σ ψ X ^ 2 ∂μ
    --> b : ∀ (k : Space × Space → ℝ), ∫ (p : Space × Space), k p * (an p.1 σ ψ X * an p.2 σ ψ X) = ∫ (p : Space × Space), k p * (an p.1 σ ψ X * an p.2 σ ψ X) ∂μ.prod μ
    --> c : ∫ (x : Space), grad2 (fun x => an x σ ψ X) x = ∫ (x : Space), grad2 (fun x => an x σ ψ X) x ∂μ
    have := O σ X
    --> this : (lam * ∫ (x : Space), 1 * an x σ ψ X ^ 2) + ∫ (p : Space × Space), w (p.1 - p.2) * (an p.1 σ ψ X * an p.2 σ ψ X) ≤ ((2⁻¹ * ∫ (x : Space), grad2 (fun x => an x σ ψ X) x) + (1 + η) * ∫ (p : Space × Space), cm (p.1 - p.2) * (χ p.1 * χ p.2) * (an p.1 σ ψ X * an p.2 σ ψ X)) + (1 + η⁻¹) * M * (2 * π) ^ 3 * ∫ (x : Space), (1 - χ x) ^ 2 * an x σ ψ X ^ 2
    rw [c] at this
    --> this : … ≤ (2⁻¹ * ∫ (x : Space), grad2 (fun x => an x σ ψ X) x ∂μ + …) + …
    simpa only [a, b, hT] using this
  --> ⊢ Continuous fun x => lam * ∫ (p : Space), 1 * an p σ ψ x ^ 2 ∂μ + ∫ (p : Space × Space), w (p.1 - p.2) * (an p.1 σ ψ x * an p.2 σ ψ x) ∂μ.prod μ
  all_goals (try unfold an); fun_prop
variable {ψ : VV (n + 2)} (h : AS ψ) {u : Space → ℝ} (cu : Continuous u)
include h cu
lemma dens2 : ∫ X, (∑ i, ∑ j ∈ univ.erase i, u ((X i).1 - (X j).1)) * ψ X ^ 2 ∂mu μ _ =
    ∫ p, u (p.1 - p.2) * g2 μ ψ 1 p.1 p.1 p.2 ∂μ.prod μ + ∫ p, u (p.1 - p.2) * g2 μ ψ (-1) p.1 p.1 p.2 ∂μ.prod μ := by
  have := h.1
  --> this : Continuous ψ
  have e (i : Fin (n + 2)) (f : Fin (n + 2) → ℝ) : ∑ j ∈ univ.erase i, f j = ∑ j, f (i.succAbove j) := by
    simp [Fin.sum_univ_succAbove f i]
  rw [← I_add (by unfold g2 ip an; fun_prop) (by unfold g2 ip an; fun_prop), I_prod (by unfold g2 ip an; fun_prop),
    Icg fun X => sum_mul .., I_sum (by intro; fun_prop), sum_congr rfl fun j _ => I_ins μ j (by fun_prop)]
  --> ⊢ ∑ j, (∫ (y : Space), ∑ σ, ∫ (X : Fin (n + 1) → XS), (∑ j_1 ∈ univ.erase j, u ((j.insertNth (y, σ) X j).1 - (j.insertNth (y, σ) X j_1).1)) * ψ (j.insertNth (y, σ) X) ^ 2 ∂mu μ (n + 1) ∂μ) / (↑(n + 1) + 1) = ∫ (a : Space), ∫ (b : Space), u ((a, b).1 - (a, b).2) * g2 μ ψ 1 (a, b).1 (a, b).1 (a, b).2 + u ((a, b).1 - (a, b).2) * g2 μ ψ (-1) (a, b).1 (a, b).1 (a, b).2 ∂μ ∂μ
  simp only [e, sq, Fin.insertNth_apply_same, Fin.insertNth_apply_succAbove, h.ins2 h, sum_const, card_univ, Fintype.card_fin, nsmul_eq_mul, Nat.cast_succ]
  --> ⊢ (↑n + 1 + 1) * ((∫ (y : Space), ∑ x, ∫ (X : Fin (n + 1) → XS), (∑ x, u (y - (X x).1)) * (ψ (Fin.cons (y, x) X) * ψ (Fin.cons (y, x) X)) ∂mu μ (n + 1) ∂μ) / (↑n + 1 + 1)) = ∫ (a : Space), ∫ (b : Space), u (a - b) * g2 μ ψ 1 a a b + u (a - b) * g2 μ ψ (-1) a a b ∂μ ∂μ
  rw [mul_div_cancel₀ _ (by positivity)]
  --> ⊢ ∫ (y : Space), … ∂μ = …
  refine Icg fun y => ?_
  --> y : Space  ⊢ … = ∫ (b : Space), u (y - b) * g2 μ ψ 1 y y b + u (y - b) * g2 μ ψ (-1) y y b ∂μ
  simp only [← sq]
  --> ⊢ ∑ x, ∫ (X : Fin (n + 1) → XS), (∑ x, u (y - (X x).1)) * ψ (Fin.cons (y, x) X) ^ 2 ∂mu μ (n + 1) = …
  refine (sum_congr rfl fun σ _ => dens1 μ (h.an y σ) (k := fun z => u (y - z)) (by fun_prop)).trans ?_
  --> ⊢ ∑ σ, ∫ (p : Space), u (y - p) * g1 μ (an y σ ψ) p p ∂μ = …
  rw [← I_sum (by intro; unfold g1 ip an; /-> i✝ : Fin 2  ⊢ Continuous fun p => u (y - p) * ∑ σ, ∫ (X : Fin n → XS), ψ (Fin.cons (y, i✝) (Fin.cons (p, σ) X)) * ψ (Fin.cons (y, i✝) (Fin.cons (p, σ) X)) ∂mu μ n -/ fun_prop)]
  --> ⊢ ∫ (x : Space), ∑ i, u (y - x) * g1 μ (an y i ψ) x x ∂μ = …
  exact Icg fun z => by simp only [g1, g2, Fin.sum_univ_two]; /-> z : Space  ⊢ (long) -/ ring
def OpLe (K : Space × Space → ℝ) (u : Space → ℝ) := ∀ φ : Space → ℝ, Continuous φ → HasCompactSupport φ → ∫ p, K p * (φ p.1 * φ p.2) ≤ ∫ x, u x * φ x ^ 2
lemma two_le {v : Space → ℝ} {K : Space × Space → ℝ} (cv : Continuous v) (cK : Continuous K) (H : OpLe K fun x => u x - v x) {e} (he : e = 1 ∨ e = -1)
    {S} (cS : IsCompact S) (eμ : μ = volume.restrict S) (hS : ∀ X, (X 0).1 ∉ S → ψ X = 0) :
    ∫ p, v (p.1 - p.2) * g2 μ ψ e p.1 p.1 p.2 ∂μ.prod μ + ∫ p, K (p.1.1 - p.2, p.1.2 - p.2) * g2 μ ψ e p.1.1 p.1.2 p.2 ∂(μ.prod μ).prod μ
      ≤ ∫ p, u (p.1 - p.2) * g2 μ ψ e p.1 p.1 p.2 ∂μ.prod μ := by
  have := h.1
  --> this : Continuous ψ
  let ν := ((Measure.count : Measure (Fin 2)).prod (.count : Measure (Fin 2))).prod (mu μ n)
  obtain ⟨φ, c, z0, E⟩ : ∃ φ : Space × Space × _ → ℝ, Continuous φ ∧ (∀ z, ∀ y ∉ S, φ (y, z) = 0) ∧ ∀ y y' z, g2 μ ψ e y y' z = ∫ X, φ (y, z, X) * φ (y', z, X) ∂ν := by
    refine ⟨fun p => (an p.2.1 p.2.2.1.2 (an p.1 p.2.2.1.1 ψ) p.2.2.2 + e * an p.2.1 p.2.2.1.1 (an p.1 p.2.2.1.2 ψ) p.2.2.2) / 2, by unfold an; /-> ⊢ Continuous fun p => (ψ (Fin.cons (p.1, p.2.2.1.1) (Fin.cons (p.2.1, p.2.2.1.2) p.2.2.2)) + e * ψ (Fin.cons (p.1, p.2.2.1.2) (Fin.cons (p.2.1, p.2.2.1.1) p.2.2.2))) / 2 -/ fun_prop,
      fun z y hy => by simp only [an]; rw [hS _ hy, hS _ hy]; simp, fun y y' z => ?_⟩
    --> y y' z : Space
    --> ⊢ g2 μ ψ e y y' z = ∫ (X : (Fin 2 × Fin 2) × (Fin n → XS)), (fun p => (an p.2.1 p.2.2.1.2 (an p.1 p.2.2.1.1 ψ) p.2.2.2 + e * an p.2.1 p.2.2.1.1 (an p.1 p.2.2.1.2 ψ) p.2.2.2) / 2) (y, z, X) * (fun p => (an p.2.1 p.2.2.1.2 (an p.1 p.2.2.1.1 ψ) p.2.2.2 + e * an p.2.1 p.2.2.1.1 (an p.1 p.2.2.1.2 ψ) p.2.2.2) / 2) (y', z, X) ∂ν
    simp only [g2, ip, an, ν]
    rw [I_prod (by fun_prop), I_swap (by fun_prop)]
    simp (disch := fun_prop) only [Fin.sum_univ_two, ← integral_const_mul, ← I_add, ← integral_div]
    refine Icg fun X => ?_
    --> X : Fin n → XS  ⊢ (long)
    rw [I_prod (by fun_prop)]
    rcases he with rfl | rfl <;> simp <;> ring
  --> φ : Space × Space × (Fin 2 × Fin 2) × (Fin n → XS) → ℝ;  c : Continuous φ
  --> z0 : ∀ (z : Space × (Fin 2 × Fin 2) × (Fin n → XS)), ∀ y ∉ S, φ (y, z) = 0
  --> E : ∀ (y y' z : Space), g2 μ ψ e y y' z = ∫ (X : (Fin 2 × Fin 2) × (Fin n → XS)), φ (y, z, X) * φ (y', z, X) ∂ν
  simp only [E, ← integral_const_mul]
  rw [integral_prod_symm _ (ci (by fun_prop)), integral_prod_symm _ (ci (by fun_prop)), integral_prod_symm _ (ci (by fun_prop)), ← I_add (by fun_prop) (by fun_prop)]
  refine integral_mono (ci (by fun_prop)) (ci (by fun_prop)) fun z => ?_
  --> z : Space  ⊢ (long)
  simp only
  --> ⊢ ∫ (x : Space), ∫ (a : (Fin 2 × Fin 2) × (Fin n → XS)), v (x - z) * (φ (x, z, a) * φ (x, z, a)) ∂ν ∂μ + ∫ (x : Space × Space), ∫ (a : (Fin 2 × Fin 2) × (Fin n → XS)), K (x.1 - z, x.2 - z) * (φ (x.1, z, a) * φ (x.2, z, a)) ∂ν ∂μ.prod μ ≤ ∫ (x : Space), ∫ (a : (Fin 2 × Fin 2) × (Fin n → XS)), u (x - z) * (φ (x, z, a) * φ (x, z, a)) ∂ν ∂μ
  rw [I_swap (ν := ν) (by fun_prop), I_swap (ν := ν) (by fun_prop), I_swap (ν := ν) (by fun_prop), ← I_add (by fun_prop) (by fun_prop)]
  --> ⊢ ∫ (x : (Fin 2 × Fin 2) × (Fin n → XS)), ∫ (a : Space), v (a - z) * (φ (a, z, x) * φ (a, z, x)) ∂μ + ∫ (a : Space × Space), K (a.1 - z, a.2 - z) * (φ (a.1, z, x) * φ (a.2, z, x)) ∂μ.prod μ ∂ν ≤ ∫ (b : (Fin 2 × Fin 2) × (Fin n → XS)), ∫ (a : Space), u (a - z) * (φ (a, z, b) * φ (a, z, b)) ∂μ ∂ν
  refine integral_mono (ci (by fun_prop)) (ci (by fun_prop)) fun X => ?_
  --> X : (Fin 2 × Fin 2) × (Fin n → XS)
  --> ⊢ ∫ (a : Space), v (a - z) * (φ (a, z, X) * φ (a, z, X)) ∂μ + ∫ (a : Space × Space), K (a.1 - z, a.2 - z) * (φ (a.1, z, X) * φ (a.2, z, X)) ∂μ.prod μ ≤ ∫ (a : Space), u (a - z) * (φ (a, z, X) * φ (a, z, X)) ∂μ
  obtain ⟨s, a, b, -⟩ := Carry.out (φ := fun y => φ (y, z, X)) ⟨S, cS, eμ, z0 _⟩
  --> s : HasCompactSupport fun y => φ (y, z, X)
  --> a : ∀ (k : Space → ℝ), ∫ (x : Space), k x * φ (x, z, X) ^ 2 = ∫ (x : Space), k x * φ (x, z, X) ^ 2 ∂μ
  --> b : ∀ (k : Space × Space → ℝ), ∫ (p : Space × Space), k p * (φ (p.1, z, X) * φ (p.2, z, X)) = ∫ (p : Space × Space), k p * (φ (p.1, z, X) * φ (p.2, z, X)) ∂μ.prod μ
  simp only
  rw [← le_sub_iff_add_le', ← I_sub (by fun_prop) (by fun_prop)]
  --> ⊢ … ≤ ∫ (x : Space), u (x - z) * (φ (x, z, X) * φ (x, z, X)) - v (x - z) * (φ (x, z, X) * φ (x, z, X)) ∂μ
  simp only [← sub_mul, ← sq, ← a, ← b]
  --> ⊢ ∫ (p : Space × Space), K (p.1 - z, p.2 - z) * (φ (p.1, z, X) * φ (p.2, z, X)) ≤ ∫ (x : Space), (u (x - z) - v (x - z)) * φ (x, z, X) ^ 2
  rw [← integral_add_right_eq_self _ z, Measure.volume_eq_prod, ← integral_add_right_eq_self _ (z, z)]
  --> ⊢ ∫ (x : Space × Space), K ((x + (z, z)).1 - z, (x + (z, z)).2 - z) * (φ ((x + (z, z)).1, z, X) * φ ((x + (z, z)).2, z, X)) ∂volume.prod volume ≤ ∫ (x : Space), (u (x + z - z) - v (x + z - z)) * φ (x + z, z, X) ^ 2 ∂volume
  simpa [Measure.volume_eq_prod] using H (fun y => φ (y + z, z, X)) (by fun_prop) (s.comp_homeomorph (.addRight z))
end Jel
end

/-! Part L5 -/
noncomputable section
set_option maxRecDepth 512
namespace Jel
open MeasureTheory Filter Topology Real Finset
open scoped RealInnerProductSpace
variable {N up : ℕ} {ψ : (Fin N → Space) → ℝ}
def s0 (up : ℕ) (i : Fin N) : Fin 2 := if i.1 < up then 0 else 1
lemma young (h : IsState N up ψ) (p : Equiv.Perm (Fin N)) (hp : ∀ i, s0 up (p i) = s0 up i) (x) :
    ψ (x ∘ p) = (p.sign : ℤ) * ψ x := by
  induction hk : p.support.card using Nat.strong_induction_on generalizing p x with
  | _ k ih =>
  --> k : ℕ
  --> ih : ∀ m < k, ∀ (p : Equiv.Perm (Fin N)), (∀ (i : Fin N), s0 up (p i) = s0 up i) → ∀ (x : Fin N → Space), #p.support = m → ψ (x ∘ ⇑p) = ↑↑(Equiv.Perm.sign p) * ψ x
  --> hk : #p.support = k
  by_cases e : ∀ i, p i = i
  --> e : ∀ (i : Fin N), p i = i
  · obtain rfl : p = 1 := Equiv.ext e
    --> ⊢ ψ (x ∘ ⇑1) = ↑↑(Equiv.Perm.sign 1) * ψ x
    simp
  --> e : ¬∀ (i : Fin N), p i = i
  obtain ⟨i, e⟩ := not_forall.1 e
  --> i : Fin N;  e : ¬p i = i
  have := ih _ (hk ▸ Equiv.Perm.card_support_swap_mul e) (Equiv.swap i (p i) * p) (fun j => by
    --> j : Fin N  ⊢ s0 up ((Equiv.swap i (p i) * p) j) = s0 up j
    rw [Equiv.Perm.mul_apply, Equiv.apply_swap_eq_self (hp i).symm, hp]) (x ∘ Equiv.swap i (p i)) rfl
  --> this : ψ ((x ∘ ⇑(Equiv.swap i (p i))) ∘ ⇑(Equiv.swap i (p i) * p)) = ↑↑(Equiv.Perm.sign (Equiv.swap i (p i) * p)) * ψ (x ∘ ⇑(Equiv.swap i (p i)))
  rw [h.2.2.1 _ _ (Ne.symm e) (by have := hp i; unfold s0 at this; split_ifs at this <;> omega)] at this
  --> this : ψ ((x ∘ ⇑(Equiv.swap i (p i))) ∘ ⇑(Equiv.swap i (p i) * p)) = ↑↑(Equiv.Perm.sign (Equiv.swap i (p i) * p)) * -ψ x
  simpa [Function.comp_def, Ne.symm e] using this
def lift (up : ℕ) (ψ : (Fin N → Space) → ℝ) (X : Fin N → XS) : ℝ :=
  ∑ p : Equiv.Perm (Fin N), (p.sign : ℤ) * ((∏ i, kd (X (p i)).2 (s0 up i)) * ψ fun i => (X (p i)).1)
lemma lift_AS (h : IsState N up ψ) : AS (lift up ψ) := by
  refine ⟨by have := h.1.continuous; unfold lift; fun_prop, fun i j e X => ?_⟩
  --> i j : Fin N;  e : i ≠ j;  X : Fin N → XS  ⊢ lift up ψ (X ∘ ⇑(Equiv.swap i j)) = -lift up ψ X
  unfold lift
  --> ⊢ ∑ p, ↑↑(Equiv.Perm.sign p) * ((∏ i_1, kd ((X ∘ ⇑(Equiv.swap i j)) (p i_1)).2 (s0 up i_1)) * ψ fun i_1 => ((X ∘ ⇑(Equiv.swap i j)) (p i_1)).1) = -∑ p, ↑↑(Equiv.Perm.sign p) * ((∏ i, kd (X (p i)).2 (s0 up i)) * ψ fun i => (X (p i)).1)
  conv_rhs => rw [← Equiv.sum_comp (Equiv.mulLeft (Equiv.swap i j))]
  --> ⊢ … = -∑ i_1, ↑↑(Equiv.Perm.sign ((Equiv.mulLeft (Equiv.swap i j)) i_1)) * ((∏ i_2, kd (X (((Equiv.mulLeft (Equiv.swap i j)) i_1) i_2)).2 (s0 up i_2)) * ψ fun i_2 => (X (((Equiv.mulLeft (Equiv.swap i j)) i_1) i_2)).1)
  simp [e]
lemma lift_eq (h : IsState N up ψ) (s : Fin N → Fin 2) : ∃ (c : ℝ) (p : Equiv.Perm (Fin N)), (s = s0 up → c ≠ 0) ∧
    ∀ X : Fin N → XS, (∀ i, (X i).2 = s i) → lift up ψ X = c * ψ fun i => (X (p i)).1 := by
  by_cases e : ∃ p : Equiv.Perm (Fin N), ∀ i, s (p i) = s0 up i
  --> e : ∃ p, ∀ (i : Fin N), s (p i) = s0 up i
  · obtain ⟨p, e⟩ := e
    --> p : Equiv.Perm (Fin N);  e : ∀ (i : Fin N), s (p i) = s0 up i
    refine ⟨(∑ q : Equiv.Perm (Fin N), if ∀ i, s (q i) = s0 up i then 1 else 0) * (p.sign : ℤ), p, fun _ => by simpa using ⟨p, e⟩, fun X hX => ?_⟩
    --> X : Fin N → XS;  hX : ∀ (i : Fin N), (X i).2 = s i
    --> ⊢ lift up ψ X = (∑ q, if ∀ (i : Fin N), s (q i) = s0 up i then 1 else 0) * ↑↑(Equiv.Perm.sign p) * ψ fun i => (X (p i)).1
    simp only [sum_mul, lift, hX, kd, prod_boole, mem_univ, true_implies]
    --> ⊢ ∑ x, ↑↑(Equiv.Perm.sign x) * ((if ∀ (i : Fin N), s (x i) = s0 up i then 1 else 0) * ψ fun i => (X (x i)).1) = ∑ i, (if ∀ (i_1 : Fin N), s (i i_1) = s0 up i_1 then 1 else 0) * ↑↑(Equiv.Perm.sign p) * ψ fun i => (X (p i)).1
    refine sum_congr rfl fun q _ => ?_
    --> q : Equiv.Perm (Fin N);  x✝ : q ∈ univ
    --> ⊢ ↑↑(Equiv.Perm.sign q) * ((if ∀ (i : Fin N), s (q i) = s0 up i then 1 else 0) * ψ fun i => (X (q i)).1) = (if ∀ (i : Fin N), s (q i) = s0 up i then 1 else 0) * ↑↑(Equiv.Perm.sign p) * ψ fun i => (X (p i)).1
    split_ifs with hq
    --> hq : ∀ (i : Fin N), s (q i) = s0 up i
    --> ⊢ ↑↑(Equiv.Perm.sign q) * (1 * ψ fun i => (X (q i)).1) = 1 * ↑↑(Equiv.Perm.sign p) * ψ fun i => (X (p i)).1
    · have := young h (p⁻¹ * q) (fun i => by rw [← e, ← hq]; simp) fun i => (X (p i)).1
      --> this : ψ ((fun i => (X (p i)).1) ∘ ⇑(p⁻¹ * q)) = ↑↑(Equiv.Perm.sign (p⁻¹ * q)) * ψ fun i => (X (p i)).1
      simp [Function.comp_def] at this
      --> this : (ψ fun x => (X (q x)).1) = ↑↑(Equiv.Perm.sign p) * ↑↑(Equiv.Perm.sign q) * ψ fun i => (X (p i)).1
      rw [this]; /-> ⊢ ↑↑(Equiv.Perm.sign q) * (1 * (↑↑(Equiv.Perm.sign p) * ↑↑(Equiv.Perm.sign q) * ψ fun i => (X (p i)).1)) = … -/ rcases Int.units_eq_one_or q.sign with e | e <;> simp [e]
    --> hq : ¬∀ (i : Fin N), s (q i) = s0 up i
    --> ⊢ ↑↑(Equiv.Perm.sign q) * (0 * ψ fun i => (X (q i)).1) = 0 * ↑↑(Equiv.Perm.sign p) * ψ fun i => (X (p i)).1
    · simp
  --> e : ¬∃ p, ∀ (i : Fin N), s (p i) = s0 up i
  · refine ⟨0, 1, fun a _ => e ⟨1, by simp [a]⟩, fun X hX => ?_⟩
    --> X : Fin N → XS;  hX : ∀ (i : Fin N), (X i).2 = s i  ⊢ lift up ψ X = 0 * ψ fun i => (X (1 i)).1
    simp [lift, hX, kd, prod_boole, not_exists.1 e]
lemma mu_split (μ : Measure Space) [IsFiniteMeasure μ] [CS μ] {F : VV N} (h : Continuous F) :
    ∫ X, F X ∂mu μ N = (N.factorial : ℝ)⁻¹ * ∑ s : Fin N → Fin 2, ∫ x, F (fun i => (x i, s i)) ∂.pi fun _ => μ := by
  rw [mu, integral_smul_nnreal_measure, ← (measurePreserving_arrowProdEquivProdArrow _ _ _ _ _).symm.integral_comp']
  --> ⊢ (↑N.factorial)⁻¹ • ∫ (x : (Fin N → Space) × (Fin N → Fin 2)), F ((MeasurableEquiv.arrowProdEquivProdArrow Space (Fin 2) (Fin N)).symm x) ∂(Measure.pi fun i => μ).prod (Measure.pi fun i => Measure.count) = …
  change _ * ∫ p : (Fin N → Space) × (Fin N → Fin 2), F (fun i => (p.1 i, p.2 i)) ∂_ = _
  --> ⊢ ↑(↑N.factorial)⁻¹ * ∫ (p : (Fin N → Space) × (Fin N → Fin 2)), F fun i => (p.1 i, p.2 i) ∂… = …
  rw [integral_prod_symm _ (ci (by fun_prop)), integral_fintype (by simp)]
  --> ⊢ (↑(↑N.factorial)⁻¹ * ∑ x, (Measure.pi fun i => Measure.count).real {x} • ∫ (x_1 : Fin N → Space), F fun i => ((x_1, x).1 i, (x_1, x).2 i) ∂Measure.pi fun i => μ) = …
  simp [Measure.real]
lemma lift_ex {n} {ψ : (Fin (n + 1) → Space) → ℝ} (h : IsState _ up ψ) : ∃ (S : Set Space) (Ψ : VV (n + 1)), IsCompact S ∧ AS Ψ ∧
    (∀ X, (X 0).1 ∉ S → Ψ X = 0) ∧ (∀ σ X, ContDiff ℝ (⊤ : ℕ∞) (an · σ Ψ X)) ∧ ∃ n0 > 0,
    (∀ f : (Fin (n + 1) → Space) → ℝ, Continuous f → (∀ x (p : Equiv.Perm _), f (fun i => x (p i)) = f x) →
      ∫ X, f (fun i => (X i).1) * Ψ X ^ 2 ∂mu (volume.restrict S) _ = n0 * ∫ x, f x * ψ x ^ 2) ∧
    ∃ i, ∃ T : VV (n + 1), Continuous T ∧ (∀ σ X y, grad2 (an · σ Ψ X) y = T (Fin.insertNth i (y, σ) X)) ∧
      2⁻¹ * ((n + 1) * ∫ X, T X ∂mu (volume.restrict S) _) ≤ n0 * kinetic ψ := by
  choose c p c0 hc using lift_eq h
  --> c : (Fin (n + 1) → Fin 2) → ℝ;  p : (Fin (n + 1) → Fin 2) → Equiv.Perm (Fin (n + 1))
  --> c0 : ∀ (s : Fin (n + 1) → Fin 2), s = s0 up → c s ≠ 0
  --> hc : ∀ (s : Fin (n + 1) → Fin 2) (X : Fin (n + 1) → XS), (∀ (i : Fin (n + 1)), (X i).2 = s i) → lift up ψ X = c s * ψ fun i => (X ((p s) i)).1
  obtain ⟨S, cS, hS⟩ : ∃ S : Set Space, IsCompact S ∧ ∀ x ∈ tsupport ψ, ∀ i, x i ∈ S :=
    ⟨_, isCompact_iUnion fun i => h.2.1.image (continuous_apply i), fun x hx i => Set.mem_iUnion.2 ⟨i, x, hx, rfl⟩⟩
  have := Fact.mk (cS.measure_lt_top (μ := volume))
  --> this : Fact (volume S < ⊤)
  have : CS (volume.restrict S) := ⟨S, cS, ae_restrict_mem cS.measurableSet⟩
  have cψ := h.1.continuous
  --> cψ : Continuous ψ
  have cD := h.1.continuous_fderiv (by simp)
  --> cD : Continuous (fderiv ℝ ψ)
  have A := lift_AS h
  --> A : AS (lift up ψ)
  let Λ (f : Equiv.Perm (Fin (n + 1)) → (Fin (n + 1) → Space) → ℝ) : VV (n + 1) := fun X =>
    c (fun i => (X i).2) ^ 2 * f (p fun i => (X i).2) fun j => (X (p (fun i => (X i).2) j)).1
  have cΛ {f} (hf : ∀ p, Continuous (f p)) : Continuous (Λ f) :=
    Continuous.comp (g := fun z : _ × (Fin (n + 1) → Space) => c z.1 ^ 2 * f (p z.1) fun j => z.2 (p z.1 j))
      (f := fun X : Fin (n + 1) → XS => (fun i => (X i).2, fun i => (X i).1))
      (continuous_prod_of_discrete_left.2 fun s => by simp only; fun_prop) (by fun_prop)
  let n0 := ((n + 1).factorial : ℝ)⁻¹ * ∑ s, c s ^ 2
  have IΛ {f} (hf : Continuous f) (z : ∀ x ∉ tsupport ψ, f x = 0) : ∫ X, Λ (fun _ => f) X ∂mu (volume.restrict S) _ = n0 * ∫ x, f x := by
    rw [mu_split _ (cΛ fun _ => hf), mul_assoc, sum_mul]
    --> ⊢ ((↑(n + 1).factorial)⁻¹ * ∑ s, ∫ (x : Fin (n + 1) → Space), Λ (fun x => f) fun i => (x i, s i) ∂Measure.pi fun x => volume.restrict S) = (↑(n + 1).factorial)⁻¹ * ∑ i, c i ^ 2 * ∫ (x : Fin (n + 1) → Space), f x
    refine congrArg _ (sum_congr rfl fun s _ => (integral_const_mul (c s ^ 2) _).trans (congrArg _ ((pi_perm _ (p s) f).trans ?_)))
    --> s : Fin (n + 1) → Fin 2;  x✝ : s ∈ univ
    --> ⊢ (∫ (X : Fin (n + 1) → Space), f X ∂Measure.pi fun x => volume.restrict S) = ∫ (x : Fin (n + 1) → Space), f x
    rw [← Measure.restrict_pi_pi]
    --> ⊢ (∫ (X : Fin (n + 1) → Space) in Set.univ.pi fun i => S, f X ∂Measure.pi fun x => volume) = ∫ (x : Fin (n + 1) → Space), f x
    exact setIntegral_eq_integral_of_forall_compl_eq_zero fun x hx => z x fun e => hx fun i _ => hS x e i
  --> IΛ : ∀ {f : (Fin (n + 1) → Space) → ℝ}, Continuous f → (∀ x ∉ tsupport ψ, f x = 0) → ∫ (X : Fin (n + 1) → XS), Λ (fun x => f) X ∂mu (volume.restrict S) (n + 1) = n0 * ∫ (x : Fin (n + 1) → Space), f x
  have sl (i σ X) : ∃ s x, (∀ y, (fun j => ((Fin.insertNth i (y, σ) X : _ → XS) j).2) = s) ∧
      (∀ y, (fun j => ((Fin.insertNth i (y, σ) X : _ → XS) (p s j)).1) = Function.update x ((p s).symm i) y) ∧
      ∀ y, an y σ (lift up ψ) X = (-1) ^ i.1 * c s * ψ (Function.update x ((p s).symm i) y) := by
    obtain ⟨Y, e⟩ : ∃ Y, ∀ y, (Fin.insertNth i (y, σ) X : _ → XS) = Function.update Y i (y, σ) := ⟨Fin.insertNth i 0 X, by simp⟩
    --> Y : Fin (n + 1) → XS;  e : ∀ (y : Space), i.insertNth (y, σ) X = Function.update Y i (y, σ)
    let s := Function.update (fun j => (Y j).2) i σ
    have a (y) : (fun j => ((Fin.insertNth i (y, σ) X : _ → XS) j).2) = s := by
      funext j; simp only [e, s, Function.update_apply]; /-> j : Fin (n + 1)  ⊢ (if j = i then (y, σ) else Y j).2 = if j = i then σ else (Y j).2 -/ split_ifs <;> rfl
    --> a : ∀ (y : Space), (fun j => (i.insertNth (y, σ) X j).2) = s
    have b (y) : (fun j => ((Fin.insertNth i (y, σ) X : _ → XS) (p s j)).1) = Function.update (fun j => (Y (p s j)).1) ((p s).symm i) y := by
      funext j; simp only [e, Function.update_apply, Equiv.eq_symm_apply]; /-> j : Fin (n + 1)  ⊢ (if (p s) j = i then (y, σ) else Y ((p s) j)).1 = if (p s) j = i then y else (Y ((p s) j)).1 -/ split_ifs <;> rfl
    --> b : ∀ (y : Space), (fun j => (i.insertNth (y, σ) X ((p s) j)).1) = Function.update (fun j => (Y ((p s) j)).1) ((Equiv.symm (p s)) i) y
    refine ⟨s, _, a, b, fun y => ?_⟩
    --> y : Space
    --> ⊢ an y σ (lift up ψ) X = (-1) ^ ↑i * c s * ψ (Function.update (fun j => (Y ((p s) j)).1) ((Equiv.symm (p s)) i) y)
    rw [← b, mul_assoc, ← hc s _ (congrFun (a y)), A.ins, ← mul_assoc, ← mul_pow]; /-> ⊢ an y σ (lift up ψ) X = (-1 * -1) ^ ↑i * lift up ψ (Fin.cons (y, σ) X) -/ simp [an]
  --> sl : ∀ (i : Fin (n + 1)) (σ : Fin 2) (X : Fin n → XS), ∃ s x, (∀ (y : Space), (fun j => (i.insertNth (y, σ) X j).2) = s) ∧ (∀ (y : Space), (fun j => (i.insertNth (y, σ) X ((p s) j)).1) = Function.update x ((Equiv.symm (p s)) i) y) ∧ ∀ (y : Space), an y σ (lift up ψ) X = (-1) ^ ↑i * c s * ψ (Function.update x ((Equiv.symm (p s)) i) y)
  refine ⟨S, _, cS, A, fun X hX => ?_, fun σ X => ?_, n0, mul_pos (by positivity) (sum_pos' (fun _ _ => sq_nonneg _) ⟨_, mem_univ _, pow_two_pos_of_ne_zero (c0 _ rfl)⟩), fun f cf e => ?_, ?_⟩
  --> X : Fin (n + 1) → XS;  hX : (X 0).1 ∉ S  ⊢ lift up ψ X = 0
  · rw [hc _ X fun _ => rfl, image_eq_zero_of_notMem_tsupport (f := ψ) fun e => hX (by simpa using hS _ e ((p fun i => (X i).2).symm 0)), mul_zero]
  --> σ : Fin 2;  X : Fin n → XS  ⊢ ContDiff ℝ ↑⊤ fun x => an x σ (lift up ψ) X
  · obtain ⟨s, x, -, -, e⟩ := sl 0 σ X
    --> s : Fin (n + 1) → Fin 2;  x : Fin (n + 1) → Space
    --> e : ∀ (y : Space), an y σ (lift up ψ) X = (-1) ^ ↑0 * c s * ψ (Function.update x ((Equiv.symm (p s)) 0) y)
    simp only [e]; /-> ⊢ ContDiff ℝ ↑⊤ fun x_1 => (-1) ^ ↑0 * c s * ψ (Function.update x ((Equiv.symm (p s)) 0) x_1) -/ exact contDiff_const.mul (h.1.comp (contDiff_update ..))
  --> f : (Fin (n + 1) → Space) → ℝ;  cf : Continuous f
  --> e : ∀ (x : Fin (n + 1) → Space) (p : Equiv.Perm (Fin (n + 1))), (f fun i => x (p i)) = f x
  --> ⊢ ∫ (X : Fin (n + 1) → XS), (f fun i => (X i).1) * lift up ψ X ^ 2 ∂mu (volume.restrict S) (n + 1) = …
  · rw [← IΛ (by fun_prop) fun x hx => by simp [image_eq_zero_of_notMem_tsupport hx]]
    --> ⊢ … = ∫ (X : Fin (n + 1) → XS), Λ (fun x x_1 => f x_1 * ψ x_1 ^ 2) X ∂mu (volume.restrict S) (n + 1)
    refine Icg fun X => ?_
    --> X : Fin (n + 1) → XS  ⊢ (f fun i => (X i).1) * lift up ψ X ^ 2 = Λ (fun x x_1 => f x_1 * ψ x_1 ^ 2) X
    simp only [Λ, hc _ X fun _ => rfl, e fun i => (X i).1]; /-> ⊢ (f fun i => (X i).1) * ((c fun x => (X x).2) * ψ fun i => (X ((p fun x => (X x).2) i)).1) ^ 2 = (c fun i => (X i).2) ^ 2 * ((f fun i => (X i).1) * (ψ fun j => (X ((p fun i => (X i).2) j)).1) ^ 2) -/ ring
  --> ⊢ ∃ i T, Continuous T ∧ (∀ (σ : Fin 2) (X : Fin n → XS) (y : Space), grad2 (fun x => an x σ (lift up ψ) X) y = T (i.insertNth (y, σ) X)) ∧ …
  let T (i) := Λ fun p x => ∑ k, fderiv ℝ ψ x (Pi.single (p.symm i) (ee k)) ^ 2
  have cT (i) : Continuous (T i) := @cΛ (fun p x => ∑ k, fderiv ℝ ψ x (Pi.single (p.symm i) (ee k)) ^ 2) fun _ => by fun_prop
  have : ∑ i, 2⁻¹ * ((n + 1) * ∫ X, T i X ∂mu (volume.restrict S) _) ≤ ∑ i : Fin (n + 1), n0 * kinetic ψ := by
    have e (X) : ∑ i, T i X = Λ (fun _ x => ∑ i, ∑ k, fderiv ℝ ψ x (Pi.single i (ee k)) ^ 2) X := by
      simp only [T, Λ, ← mul_sum]; /-> ⊢ (c fun i => (X i).2) ^ 2 * ∑ i, ∑ k, (fderiv ℝ ψ fun j => (X ((p fun i => (X i).2) j)).1) (Pi.single ((Equiv.symm (p fun i => (X i).2)) i) (ee k)) ^ 2 = (c fun i => (X i).2) ^ 2 * ∑ i, ∑ k, (fderiv ℝ ψ fun j => (X ((p fun i => (X i).2) j)).1) (Pi.single i (ee k)) ^ 2 -/ exact congrArg _ (Fintype.sum_equiv (Equiv.symm _) _ _ fun _ => rfl)
    --> e : ∀ (X : Fin (n + 1) → XS), ∑ i, T i X = Λ (fun x x_1 => ∑ i, ∑ k, (fderiv ℝ ψ x_1) (Pi.single i (ee k)) ^ 2) X
    rw [← mul_sum, ← mul_sum, ← I_sum cT, Icg e, @IΛ (fun x => ∑ i, ∑ k, fderiv ℝ ψ x (Pi.single i (ee k)) ^ 2) (by fun_prop) fun x hx => by simp [fderiv_of_notMem_tsupport ℝ hx]]
    --> ⊢ 2⁻¹ * ((↑n + 1) * (n0 * ∫ (x : Fin (n + 1) → Space), ∑ i, ∑ k, (fderiv ℝ ψ x) (Pi.single i (ee k)) ^ 2)) ≤ ∑ i, n0 * kinetic ψ
    simp [kinetic]; /-> ⊢ … ≤ (↑n + 1) * (n0 * (2⁻¹ * ∫ (x : Fin (n + 1) → Space), ∑ i, ∑ k, (fderiv ℝ ψ x) (Pi.single i (EuclideanSpace.single k 1)) ^ 2)) -/ linarith
  --> this : ∑ i, 2⁻¹ * ((↑n + 1) * ∫ (X : Fin (n + 1) → XS), T i X ∂mu (volume.restrict S) (n + 1)) ≤ ∑ i, n0 * kinetic ψ
  obtain ⟨i, -, hi⟩ := exists_le_of_sum_le univ_nonempty this
  --> i : Fin (n + 1)
  --> hi : 2⁻¹ * ((↑n + 1) * ∫ (X : Fin (n + 1) → XS), T i X ∂mu (volume.restrict S) (n + 1)) ≤ n0 * kinetic ψ
  refine ⟨i, T i, cT i, fun σ X y => ?_, hi⟩
  --> σ : Fin 2;  X : Fin n → XS;  y : Space
  --> ⊢ grad2 (fun x => an x σ (lift up ψ) X) y = T i (i.insertNth (y, σ) X)
  obtain ⟨s, x, a, b, e⟩ := sl i σ X
  --> s : Fin (n + 1) → Fin 2;  x : Fin (n + 1) → Space
  --> a : ∀ (y : Space), (fun j => (i.insertNth (y, σ) X j).2) = s
  --> b : ∀ (y : Space), (fun j => (i.insertNth (y, σ) X ((p s) j)).1) = Function.update x ((Equiv.symm (p s)) i) y
  --> e : ∀ (y : Space), an y σ (lift up ψ) X = (-1) ^ ↑i * c s * ψ (Function.update x ((Equiv.symm (p s)) i) y)
  simp only [T, Λ, a, b, e, grad2, mul_sum]
  --> ⊢ ∑ x_1, (fderiv ℝ (fun x_2 => (-1) ^ ↑i * c s * ψ (Function.update x ((Equiv.symm (p s)) i) x_2)) y) (ee x_1) ^ 2 = ∑ x_1, c s ^ 2 * (fderiv ℝ ψ (Function.update x ((Equiv.symm (p s)) i) y)) (Pi.single ((Equiv.symm (p s)) i) (ee x_1)) ^ 2
  have := ((h.1.differentiable (by simp) _).hasFDerivAt.comp y (hasFDerivAt_update (𝕜 := ℝ) x (i := (p s).symm i) y)).const_mul ((-1) ^ i.1 * c s)
  --> this : HasFDerivAt (fun y => (-1) ^ ↑i * c s * (ψ ∘ Function.update x ((Equiv.symm (p s)) i)) y) (((-1) ^ ↑i * c s) • fderiv ℝ ψ (Function.update x ((Equiv.symm (p s)) i) y) ∘SL ContinuousLinearMap.pi (Pi.single ((Equiv.symm (p s)) i) (ContinuousLinearMap.id ℝ Space))) y
  erw [this.fderiv]
  --> ⊢ ∑ x_1, (((-1) ^ ↑i * c s) • fderiv ℝ ψ … ∘SL ContinuousLinearMap.pi (Pi.single ((Equiv.symm (p s)) i) (ContinuousLinearMap.id ℝ Space))) (ee x_1) ^ 2 = ∑ x_1, c s ^ 2 * (fderiv ℝ ψ (Function.update x ((Equiv.symm (p s)) i) y)) … ^ 2
  refine sum_congr rfl fun k _ => ?_
  --> k : Fin 3;  x✝ : k ∈ univ  ⊢ … (ee k) ^ 2 = c s ^ 2 * … (Pi.single ((Equiv.symm (p s)) i) (ee k)) ^ 2
  simp only [ContinuousLinearMap.smul_apply, smul_eq_mul, mul_pow, pow_right_comm _ i.1, neg_one_sq, one_pow, one_mul, ContinuousLinearMap.comp_apply]
  --> ⊢ c s ^ 2 * … ((ContinuousLinearMap.pi (Pi.single ((Equiv.symm (p s)) i) (ContinuousLinearMap.id ℝ Space))) (ee k)) ^ 2 = c s ^ 2 * (fderiv ℝ ψ (Function.update x ((Equiv.symm (p s)) i) y)) … ^ 2
  congr 3; funext j
  --> j : Fin (n + 1)  ⊢ … (ee k) j = Pi.single ((Equiv.symm (p s)) i) (ee k) j
  by_cases e : j = (p s).symm i <;> simp [Pi.single_apply, e]

end Jel
end

/-! Part L5b -/
noncomputable section
set_option maxRecDepth 512
namespace Jel
open MeasureTheory Filter Topology Real Finset
open scoped RealInnerProductSpace
lemma cs_sq {α} [TopologicalSpace α] [MeasurableSpace α] [BorelSpace α] {μ : Measure α} [IsFiniteMeasureOnCompacts μ] {f ψ : α → ℝ}
    (c : Continuous f) (d : Continuous ψ) (s : HasCompactSupport ψ) : Integrable (fun x => f x * ψ x ^ 2) μ :=
  Continuous.integrable_of_hasCompactSupport (by fun_prop) (s.mono fun x h e => h (by simp [e]))
lemma two_add (μ : Measure Space) [IsFiniteMeasure μ] [CS μ] {Γ : Space → Space → Space → ℝ} {u v K K'}
    (h : Continuous fun p : Space × Space × Space => Γ p.1 p.2.1 p.2.2) (a : Continuous u) (b : Continuous v) (c : Continuous K) (d : Continuous K') :
    two μ Γ u K + two μ Γ v K' = two μ Γ (fun x => u x + v x) fun x => K x + K' x := by
  simp only [two, add_mul]; rw [I_add, I_add]; ring
  --> ⊢ Continuous fun p => K (p.1.1 - p.2, p.1.2 - p.2) * Γ p.1.1 p.1.2 p.2
  all_goals fun_prop
set_option maxHeartbeats 2000000 in
theorem lower {f g : ℕ → Space × Space → ℝ} {d s : ℕ → Space → ℝ} {p ph m : Space → ℝ} (hf : ∀ r, Dec (f r)) (hg : ∀ r, Dec (g r)) (hd : ∀ r, Dec (d r)) (hs : ∀ r, Dec (s r))
    (hp : Spec p ph) (ipp : Integrable p) {t0 t1 t2 lam M b : ℝ} (h0 : 0 < t0) (h1 : t0 ≤ t1) (h2 : t1 ≤ t2)
    (H : ∀ k, 0 ≤ vh t0 t1 k + ph k) (B : Bath (fun x => K1 (f 0) (g 0) (d 0) (s 0) (-x) + K1 (f 1) (g 1) (d 1) (s 1) (-x)) m lam M)
    (O : ∀ e, e = 1 ∨ e = -1 → OpLe (fun x => K2 (f 0) (g 0) (d 0) e x + K2 (f 1) (g 1) (d 1) e x) fun x => (vr t1 t2 x - p x) / 2 - (KL (f 0) (g 0) e x + KL (f 1) (g 1) e x))
    (hb : b < lam - K0 (f 0) (g 0) (s 0) - K0 (f 1) (g 1) (s 1) - 2 / rho * ((∫ x, s 0 x ^ 2) + (∫ x, s 1 x ^ 2) + ∫ k, m k) - (t1 / √π + p 0 / 2 + rho / 2 * (π / t1 ^ 2 - ∫ y, p y))) :
    Claim b := by
  choose Cs Cs0 hC using fun r => center (hf r) (hg r) (hd r) (hs r)
  --> Cs : ℕ → ℝ;  Cs0 : ∀ (r : ℕ), Cs r ≥ 0
  let C := Cs 0 + Cs 1
  have C0 : 0 ≤ C := add_nonneg (Cs0 _) (Cs0 _)
  have m0 : 0 ≤ ∫ k, m k := integral_nonneg B.nn
  have M0 := (B.nn 0).trans (B.le 0)
  --> M0 : 0 ≤ M
  have r0 := rho_pos
  --> r0 : 0 < rho
  obtain ⟨η, η0, hη⟩ := exists_pos_mul_lt (sub_pos.2 hb) (2 / rho * (∫ k, m k) + 2)
  --> η : ℝ;  η0 : 0 < η
  --> hη : ((2 / rho * ∫ (k : Space), m k) + 2) * η < lam - K0 (f 0) (g 0) (s 0) - K0 (f 1) (g 1) (s 1) - 2 / rho * (((∫ (x : Space), s 0 x ^ 2) + ∫ (x : Space), s 1 x ^ 2) + ∫ (k : Space), m k) - (t1 / √π + p 0 / 2 + rho / 2 * (π / t1 ^ 2 - ∫ (y : Space), p y)) - b
  obtain ⟨D, D0, eD⟩ : ∃ D ≥ 0, (1 + η⁻¹) * M * (2 * π) ^ 3 = D := ⟨_, by positivity, rfl⟩
  obtain ⟨ε, ε0, hε⟩ := exists_pos_mul_lt η0 (C + D)
  --> ε : ℝ;  ε0 : 0 < ε;  hε : (C + D) * ε < η
  have sp : 0 < √π := by positivity
  have ig : ∫ x, gs √π x = 1 := by simp [int_gs sp, sp.ne']
  obtain ⟨R, R1, R2⟩ := ((pot_tail (dk_I _) ε0).and (pot_tail (gs_int sp) ε0)).exists
  --> R : ℝ
  --> R1 : ∀ (L : ℝ) (x : Space), |(∫ (y : Space), dk y) - pot dk L x| ≤ ε + (∫ (y : Space), |dk y|) * out R L x
  --> R2 : ∀ (L : ℝ) (x : Space), |(∫ (y : Space), gs (√π) y) - pot (gs √π) L x| ≤ ε + (∫ (y : Space), |gs (√π) y|) * out R L x
  filter_upwards [classical hp ipp h0 h1 H (M := C * (∫ y : Space, |dk y|) + D * ∫ y, |gs √π y|) (by positivity) η0 R, eventually_ge_atTop 2] with n cl n2
  --> n : ℕ
  --> cl : ∀ (x : Fin (n ^ 3) → Space), (∀ (i j : Fin (n ^ 3)), i ≠ j → x i - x j ≠ 0) → (∑ i, ∑ j ∈ univ.erase i, (vs t1 (x i - x j) - p (x i - x j))) / 2 + ((C * ∫ (y : Space), |dk y|) + D * ∫ (y : Space), |gs (√π) y|) * ∑ i, out R (6.448 * ↑n) (x i) - ↑n ^ 3 * (t1 / √π + p 0 / 2 + rho / 2 * (π / t1 ^ 2 - ∫ (y : Space), p y) + η) ≤ coulomb n x
  --> n2 : 2 ≤ n
  --> ⊢ ∀ (ψ : (Fin (n ^ 3) → Space) → ℝ), IsState (n ^ 3) (n ^ 3 / 2) ψ → ↑n ^ 3 * b ≤ energy (coulomb n) ψ
  have L0 : 0 ≤ (6.448 * n : ℝ) := by positivity
  have L3 : (6.448 * n : ℝ) ^ 3 = n ^ 3 / rho := by simp [rho]; /-> ⊢ (6.448 * ↑n) ^ 3 = ↑n ^ 3 * 6.448 ^ 3 -/ ring
  generalize (6.448 * n : ℝ) = L at *
  --> L : ℝ;  cl : ∀ (x : Fin (n ^ 3) → Space), … → … + … * ∑ i, out R L (x i) - … ≤ coulomb n x
  --> L0 : 0 ≤ L;  L3 : L ^ 3 = ↑n ^ 3 / rho
  generalize t1 / √π + p 0 / 2 + _ = c0 at *
  --> c0 : ℝ
  --> hb : b < lam - K0 (f 0) (g 0) (s 0) - K0 (f 1) (g 1) (s 1) - 2 / rho * (((∫ (x : Space), s 0 x ^ 2) + ∫ (x : Space), s 1 x ^ 2) + ∫ (k : Space), m k) - c0
  --> hη : … < … - c0 - b;  cl : ∀ (x : Fin (n ^ 3) → Space), … → … - ↑n ^ 3 * (c0 + η) ≤ coulomb n x
  obtain ⟨N, hN⟩ : ∃ N, n ^ 3 = N + 3 := Nat.exists_eq_add_of_le' (by grw [← n2]; /-> ⊢ 3 ≤ 2 ^ 3 -/ simp)
  rw [← Nat.cast_pow, hN] at cl L3 ⊢
  --> L3 : L ^ 3 = ↑(N + 3) / rho
  --> cl : ∀ (x : Fin (N + 3) → Space), (∀ (i j : Fin (N + 3)), i ≠ j → x i - x j ≠ 0) → … - ↑(N + 3) * (c0 + η) ≤ coulomb n x
  --> ⊢ ∀ (ψ : (Fin (N + 3) → Space) → ℝ), IsState (N + 3) ((N + 3) / 2) ψ → ↑(N + 3) * b ≤ energy (coulomb n) ψ
  intro ψ h
  --> ψ : (Fin (N + 3) → Space) → ℝ;  h : IsState (N + 3) ((N + 3) / 2) ψ
  obtain ⟨S, Ψ, cS, A, hS, sm, n0, p0, tr, i, T, cT, hT, kin⟩ := lift_ex h
  --> S : Set Space;  Ψ : (Fin (N + 2 + 1) → XS) → ℝ;  cS : IsCompact S;  A : AS Ψ
  --> hS : ∀ (X : Fin (N + 2 + 1) → XS), (X 0).1 ∉ S → Ψ X = 0
  --> sm : ∀ (σ : Fin 2) (X : Fin (N + 2) → XS), ContDiff ℝ ↑⊤ fun x => an x σ Ψ X;  n0 : ℝ;  p0 : n0 > 0
  --> tr : ∀ (f : (Fin (N + 2 + 1) → Space) → ℝ), Continuous f → (∀ (x : Fin (N + 2 + 1) → Space) (p : Equiv.Perm (Fin (N + 2 + 1))), (f fun i => x (p i)) = f x) → ∫ (X : Fin (N + 2 + 1) → XS), (f fun i => (X i).1) * Ψ X ^ 2 ∂mu (volume.restrict S) (N + 2 + 1) = n0 * ∫ (x : Fin (N + 2 + 1) → Space), f x * ψ x ^ 2
  --> i : Fin (N + 2 + 1);  T : (Fin (N + 2 + 1) → XS) → ℝ;  cT : Continuous T
  --> hT : ∀ (σ : Fin 2) (X : Fin (N + 2) → XS) (y : Space), grad2 (fun x => an x σ Ψ X) y = T (i.insertNth (y, σ) X)
  --> kin : 2⁻¹ * ((↑(N + 2) + 1) * ∫ (X : Fin (N + 2 + 1) → XS), T X ∂mu (volume.restrict S) (N + 2 + 1)) ≤ n0 * kinetic ψ
  have := Fact.mk (cS.measure_lt_top (μ := volume))
  --> this : Fact (volume S < ⊤)
  have : CS (volume.restrict S) := ⟨S, cS, ae_restrict_mem cS.measurableSet⟩
  have : IsFiniteMeasure (volume.restrict S) := inferInstance
  generalize eμ : volume.restrict S = μ at *
  --> μ : Measure Space;  eμ : volume.restrict S = μ
  --> tr : ∀ (f : (Fin (N + 2 + 1) → Space) → ℝ), Continuous f → … → ∫ (X : Fin (N + 2 + 1) → XS), (f fun i => (X i).1) * Ψ X ^ 2 ∂mu μ (N + 2 + 1) = …
  --> kin : 2⁻¹ * ((↑(N + 2) + 1) * ∫ (X : Fin (N + 2 + 1) → XS), T X ∂mu μ (N + 2 + 1)) ≤ n0 * kinetic ψ
  --> this✝ : CS μ;  this : IsFiniteMeasure μ
  have cχ := pot_cont (spec_gs sp).cont L
  --> cχ : Continuous (pot (gs √π) L)
  have χ0 (x) : 0 ≤ pot (gs √π) L x := integral_nonneg fun _ => (gs_pos ..).le
  have χ1 (x) : 0 ≤ 1 - pot (gs √π) L x := by rw [← ig, pot_compl (gs_int sp)]; /-> ⊢ 0 ≤ ∫ (y : Space) in (cube 0 L)ᶜ, gs (√π) (x - y) -/ exact integral_nonneg fun _ => (gs_pos ..).le
  have χ2 : ∫ x, pot (gs √π) L x ^ 2 ∂μ ≤ L ^ 3 := by
    refine (integral_mono (μ := μ) (f := (pot (gs √π) L · ^ 2)) (ci (cχ.pow 2)) (ci cχ) fun x => by nlinarith only [χ0 x, χ1 x]).trans
      ((integral_mono_measure (eμ.ge.trans Measure.restrict_le_self) (ae_of_all _ χ0) (pot_int (gs_int sp) L)).trans_eq ?_)
    --> ⊢ ∫ (a : Space), pot (gs √π) L a = L ^ 3
    unfold pot
    --> ⊢ ∫ (a : Space), ∫ (y : Space) in cube 0 L, gs (√π) (a - y) = L ^ 3
    rw [integral_integral_swap]
    --> ⊢ ∫ (y : Space) in cube 0 L, ∫ (x : Space), gs (√π) (x - y) = L ^ 3
    · simp [integral_sub_right_eq_self, ig, cube_vol L0]
    --> ⊢ Integrable (Function.uncurry fun a y => gs (√π) (a - y)) (volume.prod (volume.restrict (cube 0 L)))
    · exact (measurePreserving_sub_prod _ _).integrable_comp_of_integrable ((gs_int sp).comp_fst _)
  specialize R2 L; rw [ig] at R2
  --> R2 : ∀ (x : Space), |1 - pot (gs √π) L x| ≤ ε + (∫ (y : Space), |gs (√π) y|) * out R L x
  generalize pot (gs √π) L = χ at *
  --> χ : Space → ℝ;  R2 : ∀ (x : Space), |1 - χ x| ≤ ε + (∫ (y : Space), |gs (√π) y|) * out R L x
  --> cχ : Continuous χ;  χ0 : ∀ (x : Space), 0 ≤ χ x;  χ1 : ∀ (x : Space), 0 ≤ 1 - χ x
  --> χ2 : ∫ (x : Space), χ x ^ 2 ∂μ ≤ L ^ 3
  let u (x) := (vr t1 t2 x - p x) / 2
  have cu : Continuous u := ((spec_vr (by linarith) _).cont.sub hp.cont).div_const 2
  have cL (r e) : Continuous (KL (f r) (g r) e) := ((jL_dec e (hf r) (hg r)).int _).2
  have cK (r e) : Continuous (K2 (f r) (g r) (d r) e) := ((j2_dec e (hf r) (hg r) (hd r)).int _).2
  have ce : Continuous (er dk L) := continuous_const.sub (pot_cont dk_cont L)
  have P1 := hC 0 μ (eμ.ge.trans Measure.restrict_le_self) N Ψ A L L0
  --> P1 : 0 ≤ L ^ 3 * (2 * ip μ Ψ Ψ * ∫ (x : Space), s 0 x ^ 2) + Cs 0 * ∫ (z : Space), er dk L z * g1 μ Ψ z z ∂μ + K0 (f 0) (g 0) (s 0) * ∫ (z : Space), g1 μ Ψ z z ∂μ + ∫ (p : Space × Space), K1 (f 0) (g 0) (d 0) (s 0) (p.2 - p.1) * g1 μ Ψ p.1 p.2 ∂μ.prod μ + two μ (g2 μ Ψ 1) (KL (f 0) (g 0) 1) (K2 (f 0) (g 0) (d 0) 1) + two μ (g2 μ Ψ (-1)) (KL (f 0) (g 0) (-1)) (K2 (f 0) (g 0) (d 0) (-1))
  have P0 := hC 1 μ (eμ.ge.trans Measure.restrict_le_self) N Ψ A L L0
  --> P0 : 0 ≤ L ^ 3 * (2 * ip μ Ψ Ψ * ∫ (x : Space), s 1 x ^ 2) + Cs 1 * ∫ (z : Space), er dk L z * g1 μ Ψ z z ∂μ + K0 (f 1) (g 1) (s 1) * ∫ (z : Space), g1 μ Ψ z z ∂μ + ∫ (p : Space × Space), K1 (f 1) (g 1) (d 1) (s 1) (p.2 - p.1) * g1 μ Ψ p.1 p.2 ∂μ.prod μ + two μ (g2 μ Ψ 1) (KL (f 1) (g 1) 1) (K2 (f 1) (g 1) (d 1) 1) + two μ (g2 μ Ψ (-1)) (KL (f 1) (g 1) (-1)) (K2 (f 1) (g 1) (d 1) (-1))
  have P2 := one μ B η0 cχ A cT sm (fun σ X => ⟨S, cS, eμ.symm, fun x hx => hS _ hx⟩) i hT
  --> P2 : lam * ∫ (x : Space), g1 μ Ψ x x ∂μ + ∫ (p : Space × Space), (K1 (f 0) (g 0) (d 0) (s 0) (-(p.1 - p.2)) + K1 (f 1) (g 1) (d 1) (s 1) (-(p.1 - p.2))) * g1 μ Ψ p.1 p.2 ∂μ.prod μ ≤ 2⁻¹ * ((↑(N + 2) + 1) * ∫ (X : Fin (N + 2 + 1) → XS), T X ∂mu μ (N + 2 + 1)) + (1 + η) * ((∫ (k : Space), m k) * (2 * ip μ Ψ Ψ * ∫ (x : Space), χ x ^ 2 ∂μ)) + (1 + η⁻¹) * M * (2 * π) ^ 3 * ∫ (x : Space), (1 - χ x) ^ 2 * g1 μ Ψ x x ∂μ
  have P3 (e) (he : e = 1 ∨ e = -1) : two μ (g2 μ Ψ e) (KL (f 0) (g 0) e) (K2 (f 0) (g 0) (d 0) e) + two μ (g2 μ Ψ e) (KL (f 1) (g 1) e) (K2 (f 1) (g 1) (d 1) e)
      ≤ ∫ p, u (p.1 - p.2) * g2 μ Ψ e p.1 p.1 p.2 ∂μ.prod μ :=
    (two_add μ (g2_cont μ A e) (cL 0 e) (cL 1 e) (cK 0 e) (cK 1 e)).trans_le (two_le μ A cu ((cL 0 e).fun_add (cL 1 e)) ((cK 0 e).fun_add (cK 1 e)) (O e he) he cS eμ.symm hS)
  have P4 := (dens2 μ A cu).symm.trans (tr (fun x => ∑ i, ∑ j ∈ univ.erase i, u (x i - x j)) (by fun_prop) fun x p =>
    Fintype.sum_equiv p _ _ fun i => sum_equiv p (by simp) (by simp))
  --> P4 : ∫ (p : Space × Space), u (p.1 - p.2) * g2 μ Ψ 1 p.1 p.1 p.2 ∂μ.prod μ + ∫ (p : Space × Space), u (p.1 - p.2) * g2 μ Ψ (-1) p.1 p.1 p.2 ∂μ.prod μ = n0 * ∫ (x : Fin (N + 2 + 1) → Space), (∑ i, ∑ j ∈ univ.erase i, u (x i - x j)) * ψ x ^ 2
  have P5 {k} (hk : Continuous k) := (dens1 μ A hk).symm.trans (tr (fun x => ∑ i, k (x i)) (by fun_prop) fun x p => Fintype.sum_equiv p _ _ (by simp))
  --> P5 : ∀ {k : Space → ℝ}, Continuous k → ∫ (p : Space), k p * g1 μ Ψ p p ∂μ = n0 * ∫ (x : Fin (N + 2 + 1) → Space), (∑ i, k (x i)) * ψ x ^ 2
  have P6 : ip μ Ψ Ψ = n0 := by simpa [h.2.2.2, ip, ← sq] using tr (fun _ => 1) (by fun_prop) (by simp)
  have P7 := P5 (continuous_const (y := 1))
  --> P7 : ∫ (p : Space), 1 * g1 μ Ψ p p ∂μ = n0 * ∫ (x : Fin (N + 2 + 1) → Space), (∑ i, 1) * ψ x ^ 2
  simp only [one_mul, integral_const_mul, h.2.2.2, sum_const, card_univ, Fintype.card_fin, nsmul_eq_mul] at P7
  --> P7 : ∫ (p : Space), g1 μ Ψ p p ∂μ = n0 * (↑(N + 2 + 1) * 1 * 1)
  have cψ := h.1.continuous
  --> cψ : Continuous ψ
  have sψ : HasCompactSupport (ψ · ^ 2) := h.2.1.comp_left (g := (· ^ 2)) (by simp)
  have I (f : (Fin (N + 3) → Space) → ℝ) (c : Continuous f) := hi (cs_sq (μ := volume) c cψ h.2.1)
  --> I : ∀ (f : (Fin (N + 3) → Space) → ℝ), Continuous f → HI volume (fun x => f x * ψ x ^ 2) (∫ (x : Fin (N + 3) → Space), f x * ψ x ^ 2)
  have P8 := ((((hi (coul_int n (by fun_prop) sψ)).sub (I (fun x => ∑ i, ∑ j ∈ univ.erase i, u (x i - x j)) (by fun_prop))).sub
    ((I (fun x => ∑ i, er dk L (x i)) (by fun_prop)).smul C)).sub ((I (fun x => ∑ i, (1 - χ (x i)) ^ 2) (by fun_prop)).smul D)).add
    (I (fun _ => (N + 3) * (c0 + 2 * η)) (by fun_prop))
  have P9 := (integral_nonneg_of_ae ?_).trans_eq P8.2
  --> P9 : 0 ≤ ((((∫ (x : Fin (N + 3) → Space), coulomb n x * ψ x ^ 2) - ∫ (x : Fin (N + 3) → Space), (∑ i, ∑ j ∈ univ.erase i, u (x i - x j)) * ψ x ^ 2) - C * ∫ (x : Fin (N + 3) → Space), (∑ i, er dk L (x i)) * ψ x ^ 2) - D * ∫ (x : Fin (N + 3) → Space), (∑ i, (1 - χ (x i)) ^ 2) * ψ x ^ 2) + ∫ (x : Fin (N + 3) → Space), (↑N + 3) * (c0 + 2 * η) * ψ x ^ 2
  · have c1 (r) : Continuous (K1 (f r) (g r) (d r) (s r)) := ((j1_dec (hf r) (hg r) (hd r) (hs r)).int _).2
    have c2 (r) : Continuous fun p : Space × Space => K1 (f r) (g r) (d r) (s r) (-(p.1 - p.2)) * g1 μ Ψ p.1 p.2 :=
      ((c1 r).comp (by fun_prop)).mul (g1_cont μ A)
    rw [Icg fun p : Space × Space => add_mul (K1 (f 0) (g 0) (d 0) (s 0) (-(p.1 - p.2))) .., I_add (c2 0) (c2 1)] at P2
    --> P2 : lam * ∫ (x : Space), g1 μ Ψ x x ∂μ + (∫ (x : Space × Space), K1 (f 0) (g 0) (d 0) (s 0) (-(x.1 - x.2)) * g1 μ Ψ x.1 x.2 ∂μ.prod μ + ∫ (x : Space × Space), K1 (f 1) (g 1) (d 1) (s 1) (-(x.1 - x.2)) * g1 μ Ψ x.1 x.2 ∂μ.prod μ) ≤ …
    rw [integral_const_mul, h.2.2.2] at P9
    --> P9 : 0 ≤ … + (↑N + 3) * (c0 + 2 * η) * 1
    rw [P5 (by fun_prop), P6, P7] at P0 P1 P2
    --> P1 : 0 ≤ L ^ 3 * (2 * n0 * ∫ (x : Space), s 0 x ^ 2) + Cs 0 * (n0 * ∫ (x : Fin (N + 2 + 1) → Space), (∑ i, er dk L (x i)) * ψ x ^ 2) + K0 (f 0) (g 0) (s 0) * (n0 * (↑(N + 2 + 1) * 1 * 1)) + … + … + …
    --> P0 : 0 ≤ L ^ 3 * (2 * n0 * ∫ (x : Space), s 1 x ^ 2) + Cs 1 * (n0 * ∫ (x : Fin (N + 2 + 1) → Space), (∑ i, er dk L (x i)) * ψ x ^ 2) + K0 (f 1) (g 1) (s 1) * (n0 * (↑(N + 2 + 1) * 1 * 1)) + … + … + …
    --> P2 : lam * (n0 * (↑(N + 2 + 1) * 1 * 1)) + … ≤ … + (1 + η) * ((∫ (k : Space), m k) * (2 * n0 * ∫ (x : Space), χ x ^ 2 ∂μ)) + (1 + η⁻¹) * M * (2 * π) ^ 3 * (n0 * ∫ (x : Fin (N + 2 + 1) → Space), (∑ i, (1 - χ (x i)) ^ 2) * ψ x ^ 2)
    rw [eD] at P2
    grw [χ2] at P2
    --> P2 : … ≤ … + (1 + η) * ((∫ (k : Space), m k) * (2 * n0 * L ^ 3)) + D * …
    simp only [neg_sub, two, L3] at P0 P1 P2 P3
    --> P2 : lam * (n0 * (↑(N + 2 + 1) * 1 * 1)) + (∫ (x : Space × Space), K1 (f 0) (g 0) (d 0) (s 0) (x.2 - x.1) * g1 μ Ψ x.1 x.2 ∂μ.prod μ + ∫ (x : Space × Space), K1 (f 1) (g 1) (d 1) (s 1) (x.2 - x.1) * g1 μ Ψ x.1 x.2 ∂μ.prod μ) ≤ … + (1 + η) * ((∫ (k : Space), m k) * (2 * n0 * (↑(N + 3) / rho))) + …
    push_cast at P0 P1 P2 kin ⊢
    --> P2 : lam * (n0 * ((↑N + 2 + 1) * 1 * 1)) + … ≤ 2⁻¹ * ((↑N + 2 + 1) * …) + (1 + η) * ((∫ (k : Space), m k) * (2 * n0 * ((↑N + 3) / rho))) + …
    --> kin : 2⁻¹ * ((↑N + 2 + 1) * ∫ (X : Fin (N + 2 + 1) → XS), T X ∂mu μ (N + 2 + 1)) ≤ n0 * kinetic ψ
    --> ⊢ (↑N + 3) * b ≤ energy (coulomb n) ψ
    refine le_of_mul_le_mul_left ?_ p0
    --> ⊢ n0 * ((↑N + 3) * b) ≤ n0 * energy (coulomb n) ψ
    unfold energy
    --> ⊢ n0 * ((↑N + 3) * b) ≤ n0 * (kinetic ψ + ∫ (x : Fin (N + 3) → Space), coulomb n x * ψ x ^ 2)
    simp only [C] at P9
    --> P9 : 0 ≤ ((… - (Cs 0 + Cs 1) * …) - …) + (↑N + 3) * (c0 + 2 * η) * 1
    linear_combination P0 + P1 + P2 + P3 1 (by simp) + P3 (-1) (by simp) + P4 + n0 * P9 + kin + n0 * (N + 3) * hη
  --> ⊢ 0 ≤ᵐ[volume] fun x => coulomb n x * ψ x ^ 2 - (∑ i, ∑ j ∈ univ.erase i, u (x i - x j)) * ψ x ^ 2 - C * ((∑ i, er dk L (x i)) * ψ x ^ 2) - D * ((∑ i, (1 - χ (x i)) ^ 2) * ψ x ^ 2) + (↑N + 3) * (c0 + 2 * η) * ψ x ^ 2
  filter_upwards [eventually_all.2 fun i : Fin (N + 3) => eventually_all.2 fun j => eventually_imp_distrib_left.2 (ae_neN (i := i) (j := j))] with x hx
  --> x : Fin (N + 3) → Space;  hx : ∀ (i i_1 : Fin (N + 3)), i ≠ i_1 → x i - x i_1 ≠ 0
  --> ⊢ 0 x ≤ coulomb n x * ψ x ^ 2 - (∑ i, ∑ j ∈ univ.erase i, u (x i - x j)) * ψ x ^ 2 - C * ((∑ i, er dk L (x i)) * ψ x ^ 2) - D * ((∑ i, (1 - χ (x i)) ^ 2) * ψ x ^ 2) + (↑N + 3) * (c0 + 2 * η) * ψ x ^ 2
  have a : ∑ i, ∑ j ∈ univ.erase i, u (x i - x j) ≤ (∑ i, ∑ j ∈ univ.erase i, (vs t1 (x i - x j) - p (x i - x j))) / 2 := by
    simp only [sum_div, u]; gcongr with i _ j hj
    --> hT : ∀ (σ : Fin 2) (X : Fin (N + 2) → XS) (y : Space), grad2 (fun x => an x σ Ψ X) y = T (i✝.insertNth (y, σ) X)
    --> i : Fin (N + 3);  a✝ : i ∈ univ;  j : Fin (N + 3);  hj : j ∈ univ.erase i
    --> ⊢ vr t1 t2 (x i - x j) ≤ vs t1 (x i - x j)
    simp [vs_split h2 (hx i j (ne_of_mem_erase hj).symm), vs_nn]
  have b : ∑ i, er dk L (x i) ≤ _ := sum_le_sum fun i _ => (abs_le.1 (R1 L (x i))).2
  --> hb : b✝ < lam - K0 (f 0) (g 0) (s 0) - K0 (f 1) (g 1) (s 1) - 2 / rho * (((∫ (x : Space), s 0 x ^ 2) + ∫ (x : Space), s 1 x ^ 2) + ∫ (k : Space), m k) - c0
  --> hη : ((2 / rho * ∫ (k : Space), m k) + 2) * η < lam - K0 (f 0) (g 0) (s 0) - K0 (f 1) (g 1) (s 1) - 2 / rho * (((∫ (x : Space), s 0 x ^ 2) + ∫ (x : Space), s 1 x ^ 2) + ∫ (k : Space), m k) - c0 - b✝
  --> b : ∑ i, er dk L (x i) ≤ ∑ i, (ε + (∫ (y : Space), |dk y|) * out R L (x i))
  have c : ∑ i, (1 - χ (x i)) ^ 2 ≤ _ := sum_le_sum fun i _ => le_trans (by nlinarith only [χ0 (x i), χ1 (x i)]) (abs_le.1 (R2 (x i))).2
  --> c : ∑ i, (1 - χ (x i)) ^ 2 ≤ ∑ i, (ε + (∫ (y : Space), |gs (√π) y|) * out R L (x i))
  have e := cl x hx
  --> e : (∑ i, ∑ j ∈ univ.erase i, (vs t1 (x i - x j) - p (x i - x j))) / 2 + ((C * ∫ (y : Space), |dk y|) + D * ∫ (y : Space), |gs (√π) y|) * ∑ i, out R L (x i) - ↑(N + 3) * (c0 + η) ≤ coulomb n x
  simp only [sum_add_distrib, ← mul_sum, sum_const, card_univ, Fintype.card_fin, nsmul_eq_mul, Pi.zero_apply] at b c ⊢
  --> b : ∑ i, er dk L (x i) ≤ ↑(N + 3) * ε + (∫ (y : Space), |dk y|) * ∑ i, out R L (x i)
  --> c : ∑ i, (1 - χ (x i)) ^ 2 ≤ ↑(N + 3) * ε + (∫ (y : Space), |gs (√π) y|) * ∑ i, out R L (x i)
  --> ⊢ 0 ≤ coulomb n x * ψ x ^ 2 - (∑ i, ∑ j ∈ univ.erase i, u (x i - x j)) * ψ x ^ 2 - C * ((∑ i, er dk L (x i)) * ψ x ^ 2) - D * ((∑ i, (1 - χ (x i)) ^ 2) * ψ x ^ 2) + (↑N + 3) * (c0 + 2 * η) * ψ x ^ 2
  push_cast at b c e
  --> b : ∑ i, er dk L (x i) ≤ (↑N + 3) * ε + (∫ (y : Space), |dk y|) * ∑ i, out R L (x i)
  --> c : ∑ i, (1 - χ (x i)) ^ 2 ≤ (↑N + 3) * ε + (∫ (y : Space), |gs (√π) y|) * ∑ i, out R L (x i)
  --> e : … - (↑N + 3) * (c0 + η) ≤ coulomb n x
  linear_combination ψ x ^ 2 * (a + C * b + D * c + e + (N + 3) * hε.le)
end Jel
end

/-! Part L6 -/
noncomputable section
set_option maxRecDepth 512
namespace Jel
open MeasureTheory Filter Topology Real Finset
open scoped RealInnerProductSpace
scoped macro "Σ3 " d:term:max i:ident j:ident l:ident ", " b:term:67 : term =>
  `(∑ $i:ident ∈ range $d, ∑ $j:ident ∈ range ($d - $i), ∑ $l:ident ∈ range ($d - $i - $j), $b)
scoped macro "rix " f:term:max g:term:max : tactic => `(tactic| (simp only [sum_sigma']; refine sum_nbij' $f $g ?_ ?_ ?_ ?_ ?_; (iterate 4 focus (simp [Sigma.forall] <;> (intros; omega))); simp only [Sigma.forall, mem_sigma, mem_range]))
abbrev P3 := ℕ → ℕ → ℕ → ℝ
def ev (d : ℕ) (p : P3) (A B C : ℝ) := Σ3 d i j l, p i j l * (A ^ i * B ^ j * C ^ l)
def GP (d p) (α β γ : ℝ) (w : Space × Space) := ev d p (‖w.1‖ ^ 2) (‖w.2‖ ^ 2) ⟪w.1, w.2⟫ * exp (-(α * ‖w.1‖ ^ 2 + β * ‖w.2‖ ^ 2 + γ * ⟪w.1, w.2⟫))
def RP (d) (p : ℕ → ℝ) (α : ℝ) (x : Space) := (∑ i ∈ range d, p i * (‖x‖ ^ 2) ^ i) * exp (-(α * ‖x‖ ^ 2))
lemma Scg {M} [AddCommMonoid M] {n} {f g : ℕ → M} (h : ∀ i < n, f i = g i) : ∑ i ∈ range n, f i = ∑ i ∈ range n, g i :=
  sum_congr rfl fun i hi => h i (mem_range.1 hi)
lemma S3cg {d} {f g : P3} (h : ∀ i j l, i + j + l < d → f i j l = g i j l) : (Σ3 d i j l, f i j l) = Σ3 d i j l, g i j l :=
  Scg fun _ _ => Scg fun _ _ => Scg fun _ _ => h _ _ _ (by omega)
def Tab (d : ℕ) (q p : P3) := ∀ i j l, q i j l = if i + j + l < d then p i j l else 0
variable {d d1 d2 : ℕ} {p q f g : P3} {α β γ α' β' γ' α1 β1 γ1 α2 β2 γ2 : ℝ} {r r' : ℕ → ℝ}
lemma Tab.ev (h : Tab d q p) (A B C) : ev d q A B C = ev d p A B C := S3cg fun i j l e => by rw [h, if_pos e]
lemma ev_sw (A B C) : ev d (fun i j l => p j i l) A B C = ev d p B A C := by
  unfold ev; rix (fun ⟨i, j, l⟩ => ⟨j, i, l⟩) (fun ⟨i, j, l⟩ => ⟨j, i, l⟩); intros; ring
lemma ev_sw2 (A B C) : ev d (fun i j l => p i l j) A B C = ev d p A C B := by
  unfold ev; rix (fun ⟨i, j, l⟩ => ⟨i, l, j⟩) (fun ⟨i, j, l⟩ => ⟨i, l, j⟩); intros; ring
def shr (t : ℝ) (p : P3) : P3 := fun i j l => ∑ m ∈ range (j + 1), (i + m).choose i * t ^ m * p (i + m) (j - m) l
lemma ev_sh (t A B C) : ev d (shr t p) A B C = ev d p (A + t * B) B C := by
  simp only [ev, shr, add_pow, sum_mul, mul_sum]
  --> ⊢ ∑ x ∈ range d, ∑ x_1 ∈ range (d - x), ∑ l ∈ range (d - x - x_1), ∑ i ∈ range (x_1 + 1), ↑((x + i).choose x) * t ^ i * p (x + i) (x_1 - i) l * (A ^ x * B ^ x_1 * C ^ l) = ∑ x ∈ range d, ∑ x_1 ∈ range (d - x), ∑ x_2 ∈ range (d - x - x_1), ∑ i ∈ range (x + 1), p x x_1 x_2 * (A ^ i * (t * B) ^ (x - i) * ↑(x.choose i) * B ^ x_1 * C ^ x_2)
  rix (fun ⟨i, j, l, m⟩ => ⟨i + m, j - m, l, i⟩) (fun ⟨i, j, l, m⟩ => ⟨m, j + (i - m), l, i - m⟩)
  --> ⊢ ∀ (a a_1 a_2 b : ℕ), a < d ∧ a_1 < d - a ∧ a_2 < d - a - a_1 ∧ b < a_1 + 1 → ↑((a + b).choose a) * t ^ b * p (a + b) (a_1 - b) a_2 * (A ^ a * B ^ a_1 * C ^ a_2) = p (a + b) (a_1 - b) a_2 * (A ^ a * (t * B) ^ (a + b - a) * ↑((a + b).choose a) * B ^ (a_1 - b) * C ^ a_2)
  intro i j l m h
  --> i j l m : ℕ;  h : i < d ∧ j < d - i ∧ l < d - i - j ∧ m < j + 1
  --> ⊢ ↑((i + m).choose i) * t ^ m * p (i + m) (j - m) l * (A ^ i * B ^ j * C ^ l) = p (i + m) (j - m) l * (A ^ i * (t * B) ^ (i + m - i) * ↑((i + m).choose i) * B ^ (j - m) * C ^ l)
  obtain ⟨j, rfl⟩ := Nat.exists_eq_add_of_le (show m ≤ j by omega)
  --> h : i < d ∧ m + j < d - i ∧ l < d - i - (m + j) ∧ m < m + j + 1
  --> ⊢ ↑((i + m).choose i) * t ^ m * p (i + m) (m + j - m) l * (A ^ i * B ^ (m + j) * C ^ l) = p (i + m) (m + j - m) l * (… * B ^ (m + j - m) * C ^ l)
  simp only [Nat.add_sub_cancel_left]; /-> ⊢ ↑((i + m).choose i) * t ^ m * p (i + m) j l * (A ^ i * B ^ (m + j) * C ^ l) = p (i + m) j l * (A ^ i * (t * B) ^ m * ↑((i + m).choose i) * B ^ j * C ^ l) -/ ring
lemma GP_sh (t : ℝ) (h1 : Tab d f fun i j l => shr t (fun i j l => p l j i) l j i)
    (h2 : Tab d g fun i j l => shr (2 * t) (fun i j l => f i l j) i l j) (h3 : Tab d q (shr (t * t) g))
    (e : β' = β + t * γ + t ^ 2 * α ∧ γ' = γ + 2 * t * α) (x y) : GP d q α β' γ' (x, y) = GP d p α β γ (x + t • y, y) := by
  have s (p : P3) (A B C) : ev d (fun i j l => p l j i) A B C = ev d p C B A := by rw [ev_sw, ev_sw2, ev_sw]
  simp only [GP, norm_add_sq_real, inner_add_left, inner_smul_right, real_inner_smul_left, norm_smul, mul_pow, norm_eq_abs, sq_abs, real_inner_self_eq_norm_sq, e]
  --> ⊢ ev d q (‖x‖ ^ 2) (‖y‖ ^ 2) ⟪x, y⟫ * rexp (-(α * ‖x‖ ^ 2 + (β + t * γ + t ^ 2 * α) * ‖y‖ ^ 2 + (γ + 2 * t * α) * ⟪x, y⟫)) = ev d p (‖x‖ ^ 2 + 2 * (t * ⟪x, y⟫) + t ^ 2 * ‖y‖ ^ 2) (‖y‖ ^ 2) (⟪x, y⟫ + t * ‖y‖ ^ 2) * rexp (-(α * (‖x‖ ^ 2 + 2 * (t * ⟪x, y⟫) + t ^ 2 * ‖y‖ ^ 2) + β * ‖y‖ ^ 2 + γ * (⟪x, y⟫ + t * ‖y‖ ^ 2)))
  rw [h3.ev, ev_sh, h2.ev, ev_sw2, ev_sh, ev_sw2, h1.ev, s, ev_sh, s]; /-> ⊢ ev d p (‖x‖ ^ 2 + t * t * ‖y‖ ^ 2 + 2 * t * ⟪x, y⟫) (‖y‖ ^ 2) (⟪x, y⟫ + t * ‖y‖ ^ 2) * … = … -/ ring_nf
lemma GP_sw (h : Tab d q fun i j l => p j i l) (x y) : GP d q β α γ (x, y) = GP d p α β γ (y, x) := by
  simp only [GP]; rw [h.ev, ev_sw, real_inner_comm]; /-> ⊢ ev d p (‖y‖ ^ 2) (‖x‖ ^ 2) ⟪y, x⟫ * rexp (-(β * ‖x‖ ^ 2 + α * ‖y‖ ^ 2 + γ * ⟪y, x⟫)) = ev d p (‖y‖ ^ 2) (‖x‖ ^ 2) ⟪y, x⟫ * rexp (-(α * ‖y‖ ^ 2 + β * ‖x‖ ^ 2 + γ * ⟪y, x⟫)) -/ ring_nf
lemma GP_tr (hd : d ≤ d1) (h : ∀ i < d1, ∀ j < d1 - i, ∀ l < d1 - i - j, i + j + l < d ∨ p i j l = 0) (w) : GP d p α β γ w = GP d1 p α β γ w := by
  simp only [GP, ev, sum_sigma']; congr 1
  --> ⊢ ∑ x ∈ (range d).sigma fun a => (range (d - a)).sigma fun a_1 => range (d - a - a_1), p x.fst x.snd.fst x.snd.snd * ((‖w.1‖ ^ 2) ^ x.fst * (‖w.2‖ ^ 2) ^ x.snd.fst * ⟪w.1, w.2⟫ ^ x.snd.snd) = ∑ x ∈ (range d1).sigma fun a => (range (d1 - a)).sigma fun a_1 => range (d1 - a - a_1), p x.fst x.snd.fst x.snd.snd * ((‖w.1‖ ^ 2) ^ x.fst * (‖w.2‖ ^ 2) ^ x.snd.fst * ⟪w.1, w.2⟫ ^ x.snd.snd)
  refine sum_subset (fun x => by simp; omega) fun x a b => ?_
  --> x : (_ : ℕ) × (_ : ℕ) × ℕ
  --> a : x ∈ (range d1).sigma fun a => (range (d1 - a)).sigma fun a_1 => range (d1 - a - a_1)
  --> b : x ∉ (range d).sigma fun a => (range (d - a)).sigma fun a_1 => range (d - a - a_1)
  --> ⊢ p x.fst x.snd.fst x.snd.snd * ((‖w.1‖ ^ 2) ^ x.fst * (‖w.2‖ ^ 2) ^ x.snd.fst * ⟪w.1, w.2⟫ ^ x.snd.snd) = 0
  simp at a b
  --> a : x.fst < d1 ∧ x.snd.fst < d1 - x.fst ∧ x.snd.snd < d1 - x.fst - x.snd.fst
  --> b : x.fst < d → x.snd.fst < d - x.fst → d ≤ x.snd.snd + x.snd.fst + x.fst
  rw [(h _ a.1 _ a.2.1 _ a.2.2).resolve_left (by omega), zero_mul]
lemma GP_rs (t u : ℝ) (h : ∀ n, r n = ∑ i ∈ range (n + 1), ∑ j ∈ range (n + 1 - i), p i j (n - i - j) * ((t * t) ^ i * (u * u) ^ j * (t * u) ^ (n - i - j)))
    (e : α' = α * t ^ 2 + β * u ^ 2 + γ * t * u) (x) : RP d r α' x = GP d p α β γ (t • x, u • x) := by
  simp only [GP, RP, inner_smul_right, real_inner_smul_left, norm_smul, mul_pow, norm_eq_abs, sq_abs, real_inner_self_eq_norm_sq, e]
  --> ⊢ (∑ i ∈ range d, r i * (‖x‖ ^ 2) ^ i) * rexp (-((α * t ^ 2 + β * u ^ 2 + γ * t * u) * ‖x‖ ^ 2)) = ev d p (t ^ 2 * ‖x‖ ^ 2) (u ^ 2 * ‖x‖ ^ 2) (u * (t * ‖x‖ ^ 2)) * rexp (-(α * (t ^ 2 * ‖x‖ ^ 2) + β * (u ^ 2 * ‖x‖ ^ 2) + γ * (u * (t * ‖x‖ ^ 2))))
  refine congrArg₂ _ ?_ (by ring_nf)
  --> ⊢ ∑ i ∈ range d, r i * (‖x‖ ^ 2) ^ i = ev d p (t ^ 2 * ‖x‖ ^ 2) (u ^ 2 * ‖x‖ ^ 2) (u * (t * ‖x‖ ^ 2))
  simp only [h, ev, sum_mul]; symm
  --> ⊢ ∑ i ∈ range d, ∑ j ∈ range (d - i), ∑ l ∈ range (d - i - j), p i j l * ((t ^ 2 * ‖x‖ ^ 2) ^ i * (u ^ 2 * ‖x‖ ^ 2) ^ j * (u * (t * ‖x‖ ^ 2)) ^ l) = ∑ x_1 ∈ range d, ∑ x_2 ∈ range (x_1 + 1), ∑ i ∈ range (x_1 + 1 - x_2), p x_2 i (x_1 - x_2 - i) * ((t * t) ^ x_2 * (u * u) ^ i * (t * u) ^ (x_1 - x_2 - i)) * (‖x‖ ^ 2) ^ x_1
  rix (fun ⟨i, j, l⟩ => ⟨i + (j + l), i, j⟩) (fun ⟨n, i, j⟩ => ⟨i, j, n - i - j⟩)
  --> ⊢ ∀ (a a_1 b : ℕ), a < d ∧ a_1 < d - a ∧ b < d - a - a_1 → p a a_1 b * ((t ^ 2 * ‖x‖ ^ 2) ^ a * (u ^ 2 * ‖x‖ ^ 2) ^ a_1 * (u * (t * ‖x‖ ^ 2)) ^ b) = p a a_1 (a + (a_1 + b) - a - a_1) * ((t * t) ^ a * (u * u) ^ a_1 * (t * u) ^ (a + (a_1 + b) - a - a_1)) * (‖x‖ ^ 2) ^ (a + (a_1 + b))
  intros; simp only [Nat.add_sub_cancel_left]; /-> a✝ : a✝² < d ∧ a✝¹ < d - a✝² ∧ b✝ < d - a✝² - a✝¹  ⊢ p a✝² a✝¹ b✝ * ((t ^ 2 * ‖x‖ ^ 2) ^ a✝² * (u ^ 2 * ‖x‖ ^ 2) ^ a✝¹ * (u * (t * ‖x‖ ^ 2)) ^ b✝) = p a✝² a✝¹ b✝ * ((t * t) ^ a✝² * (u * u) ^ a✝¹ * (t * u) ^ b✝) * (‖x‖ ^ 2) ^ (a✝² + (a✝¹ + b✝)) -/ ring
lemma GP_mul (h : Tab d q fun i j l => ∑ a ∈ range (i + 1), ∑ b ∈ range (j + 1), ∑ c ∈ range (l + 1),
      if a + b + c < d1 ∧ i + j + l < d2 + a + b + c then f a b c * g (i - a) (j - b) (l - c) else 0)
    (hd : d + 1 = d1 + d2) (e : α = α1 + α2 ∧ β = β1 + β2 ∧ γ = γ1 + γ2) (w) : GP d q α β γ w = GP d1 f α1 β1 γ1 w * GP d2 g α2 β2 γ2 w := by
  simp only [GP, h.ev, e]; rw [mul_mul_mul_comm, ← exp_add]
  refine congrArg₂ _ ?_ (by ring_nf)
  --> ⊢ ev d (fun i j l => ∑ a ∈ range (i + 1), ∑ b ∈ range (j + 1), ∑ c ∈ range (l + 1), if a + b + c < d1 ∧ i + j + l < d2 + a + b + c then f a b c * g (i - a) (j - b) (l - c) else 0) (‖w.1‖ ^ 2) (‖w.2‖ ^ 2) ⟪w.1, w.2⟫ = ev d1 f (‖w.1‖ ^ 2) (‖w.2‖ ^ 2) ⟪w.1, w.2⟫ * ev d2 g (‖w.1‖ ^ 2) (‖w.2‖ ^ 2) ⟪w.1, w.2⟫
  simp only [ev, ← sum_filter, sum_mul]; simp only [mul_sum]; symm
  rix (fun ⟨a, b, c, i, j, l⟩ => ⟨a + i, b + j, c + l, a, b, c⟩) (fun ⟨i, j, l, a, b, c⟩ => ⟨a, b, c, i - a, j - b, l - c⟩)
  --> ⊢ ∀ (a a_1 a_2 a_3 a_4 b : ℕ), a < d1 ∧ a_1 < d1 - a ∧ a_2 < d1 - a - a_1 ∧ a_3 < d2 ∧ a_4 < d2 - a_3 ∧ b < d2 - a_3 - a_4 → f a a_1 a_2 * ((‖w.1‖ ^ 2) ^ a * (‖w.2‖ ^ 2) ^ a_1 * ⟪w.1, w.2⟫ ^ a_2) * (g a_3 a_4 b * ((‖w.1‖ ^ 2) ^ a_3 * (‖w.2‖ ^ 2) ^ a_4 * ⟪w.1, w.2⟫ ^ b)) = f a a_1 a_2 * g (a + a_3 - a) (a_1 + a_4 - a_1) (a_2 + b - a_2) * ((‖w.1‖ ^ 2) ^ (a + a_3) * (‖w.2‖ ^ 2) ^ (a_1 + a_4) * ⟪w.1, w.2⟫ ^ (a_2 + b))
  intros; simp only [Nat.add_sub_cancel_left]; /-> a✝ : a✝⁵ < d1 ∧ a✝⁴ < d1 - a✝⁵ ∧ a✝³ < d1 - a✝⁵ - a✝⁴ ∧ a✝² < d2 ∧ a✝¹ < d2 - a✝² ∧ b✝ < d2 - a✝² - a✝¹  ⊢ f a✝⁵ a✝⁴ a✝³ * ((‖w.1‖ ^ 2) ^ a✝⁵ * (‖w.2‖ ^ 2) ^ a✝⁴ * ⟪w.1, w.2⟫ ^ a✝³) * (g a✝² a✝¹ b✝ * ((‖w.1‖ ^ 2) ^ a✝² * (‖w.2‖ ^ 2) ^ a✝¹ * ⟪w.1, w.2⟫ ^ b✝)) = f a✝⁵ a✝⁴ a✝³ * g a✝² a✝¹ b✝ * ((‖w.1‖ ^ 2) ^ (a✝⁵ + a✝²) * (‖w.2‖ ^ 2) ^ (a✝⁴ + a✝¹) * ⟪w.1, w.2⟫ ^ (a✝³ + b✝)) -/ ring
lemma GP_rad (h : ∀ i j l, p i j l = if l = 0 then if j = 0 then r i else 0 else 0) (x y) : GP d p α 0 0 (x, y) = RP d r α x := by
  refine congrArg₂ _ (Scg fun i hi => ?_) (by simp)
  --> i : ℕ;  hi : i < d
  --> ⊢ ∑ j ∈ range (d - i), ∑ l ∈ range (d - i - j), p i j l * ((‖(x, y).1‖ ^ 2) ^ i * (‖(x, y).2‖ ^ 2) ^ j * ⟪(x, y).1, (x, y).2⟫ ^ l) = r i * (‖x‖ ^ 2) ^ i
  rw [sum_eq_single 0] <;> simp +contextual [h, hi]
lemma GP_add (w) : GP d (fun i j l => f i j l + g i j l) α β γ w = GP d f α β γ w + GP d g α β γ w := by
  simp only [GP, ev, add_mul, sum_add_distrib]
lemma GP_smul (c w) : GP d (fun i j l => c * f i j l) α β γ w = c * GP d f α β γ w := by
  simp only [GP, ev, mul_assoc, ← mul_sum]
lemma Tab.GP (h : Tab d q p) (w) : GP d q α β γ w = GP d p α β γ w := by simp only [Jel.GP, h.ev]
lemma RP_add (w) : RP d (fun i => r i + r' i) α w = RP d r α w + RP d r' α w := by
  simp only [RP, add_mul, sum_add_distrib]
lemma RP_smul (c w) : RP d (fun i => c * r i) α w = c * RP d r α w := by
  simp only [RP, mul_assoc, ← mul_sum]

section
variable {W : Type} [NormedAddCommGroup W] {u v : W → ℝ}
def PB (u : W → ℝ) := ∃ (n : ℕ) (C : ℝ), 0 ≤ C ∧ ∀ w, |u w| ≤ C * (1 + ‖w‖) ^ n
lemma PB.c (c : ℝ) : PB fun _ : W => c := ⟨0, |c|, by simp⟩
lemma PB.mul (h : PB u) (h' : PB v) : PB fun w => u w * v w := by
  obtain ⟨n, C, _, h⟩ := h; obtain ⟨m, D, _, h'⟩ := h'
  --> n : ℕ;  C : ℝ;  left✝¹ : 0 ≤ C;  h : ∀ (w : W), |u w| ≤ C * (1 + ‖w‖) ^ n;  m : ℕ;  D : ℝ
  --> left✝ : 0 ≤ D;  h' : ∀ (w : W), |v w| ≤ D * (1 + ‖w‖) ^ m
  exact ⟨n + m, C * D, by positivity, fun w => by grw [abs_mul, h, h', pow_add]; /-> w : W  ⊢ C * (1 + ‖w‖) ^ n * (D * (1 + ‖w‖) ^ m) ≤ C * D * ((1 + ‖w‖) ^ n * (1 + ‖w‖) ^ m) -/ linarith⟩
lemma PB.pow (h : PB u) (n : ℕ) : PB fun w => u w ^ n := by
  induction n with | zero => simpa using .c 1 | succ n ih => exact ih.mul h
lemma PB.sum {u : ℕ → W → ℝ} {n} (h : ∀ i, PB (u i)) : PB fun w => ∑ i ∈ range n, u i w := by
  induction n with | zero => exact .c 0 | succ k ih => ?_
  --> k : ℕ;  ih : PB fun w => ∑ i ∈ range k, u i w  ⊢ PB fun w => ∑ i ∈ range (k + 1), u i w
  obtain ⟨n, C, _, h⟩ := h k; obtain ⟨m, D, _, h'⟩ := ih
  --> C : ℝ;  left✝¹ : 0 ≤ C;  h : ∀ (w : W), |u k w| ≤ C * (1 + ‖w‖) ^ n;  m : ℕ;  D : ℝ;  left✝ : 0 ≤ D
  --> h' : ∀ (w : W), |(fun w => ∑ i ∈ range k, u i w) w| ≤ D * (1 + ‖w‖) ^ m
  refine ⟨n + m, D + C, by positivity, fun w => ?_⟩
  --> w : W  ⊢ |(fun w => ∑ i ∈ range (k + 1), u i w) w| ≤ (D + C) * (1 + ‖w‖) ^ (n + m)
  simp only [sum_range_succ]; grw [abs_add_le, h, h', add_mul]; /-> ⊢ D * (1 + ‖w‖) ^ m + C * (1 + ‖w‖) ^ n ≤ D * (1 + ‖w‖) ^ (n + m) + C * (1 + ‖w‖) ^ (n + m) -/ gcongr <;> simp
lemma PB.inner {a b : W → Space} {c e : ℝ} (c0 : 0 ≤ c) (e0 : 0 ≤ e) (h : ∀ w, ‖a w‖ ≤ c * (1 + ‖w‖)) (h' : ∀ w, ‖b w‖ ≤ e * (1 + ‖w‖)) : PB fun w => ⟪a w, b w⟫ :=
  ⟨2, c * e, by positivity, fun w => by grw [abs_real_inner_le_norm, h, h']; /-> ⊢ c * (1 + ‖w‖) * (e * (1 + ‖w‖)) ≤ c * e * (1 + ‖w‖) ^ 2 -/ linarith⟩
lemma PB.bd (h : PB u) {ε c : ℝ} (e : 0 < ε) (hv : ∀ w, v w ≤ c * ‖w‖ - ε * ‖w‖ ^ 2) : ∃ C ≥ 0, ∀ w, |u w * exp (v w)| * (1 + ‖w‖) ^ 20 ≤ C := by
  obtain ⟨n, C, _, h⟩ := h
  --> n : ℕ;  C : ℝ;  left✝ : 0 ≤ C;  h : ∀ (w : W), |u w| ≤ C * (1 + ‖w‖) ^ n
  refine ⟨C * exp ((n + c + 20) ^ 2 / (4 * ε)), by positivity, fun w => ?_⟩
  --> w : W  ⊢ |u w * rexp (v w)| * (1 + ‖w‖) ^ 20 ≤ C * rexp ((↑n + c + 20) ^ 2 / (4 * ε))
  grw [abs_mul, h, abs_exp, hv, add_comm 1 ‖w‖, add_one_le_exp, add_one_le_exp]
  --> ⊢ C * rexp ‖w‖ ^ n * rexp (c * ‖w‖ - ε * ‖w‖ ^ 2) * rexp ‖w‖ ^ 20 ≤ C * rexp ((↑n + c + 20) ^ 2 / (4 * ε))
  simp only [← exp_nat_mul, mul_assoc, ← exp_add]; gcongr
  --> ⊢ ↑n * ‖w‖ + (c * ‖w‖ - ε * ‖w‖ ^ 2) + ↑20 * ‖w‖ ≤ (↑n + c + 20) ^ 2 / (4 * ε)
  rw [le_div_iff₀ (by positivity)]; push_cast; /-> ⊢ (↑n * ‖w‖ + (c * ‖w‖ - ε * ‖w‖ ^ 2) + 20 * ‖w‖) * (4 * ε) ≤ (↑n + c + 20) ^ 2 -/ nlinarith [sq_nonneg (n + c + 20 - 2 * ε * ‖w‖)]
lemma Dec.I [NormedSpace ℝ W] [FiniteDimensional ℝ W] [MeasurableSpace W] [BorelSpace W] (h : Dec u) (ν : Measure W) [ν.IsAddHaarMeasure]
    (hW : Module.finrank ℝ W < 10 := by simp) : Integrable u ν := by
  obtain ⟨c, C, _, h⟩ := h
  --> c : Continuous[PseudoMetricSpace.toUniformSpace.toTopologicalSpace, _] u;  C : ℝ;  left✝ : C ≥ 0
  --> h : ∀ (w : W), |u w| * (1 + ‖w‖) ^ 20 ≤ C
  refine ((dk_I ν hW).const_mul C).mono' (by fun_prop) (ae_of_all _ fun w => ?_)
  --> w : W  ⊢ ‖u w‖ ≤ C * dk w
  rw [dk, le_mul_inv_iff₀ (by positivity), norm_eq_abs]; grw [← h w]; /-> ⊢ |u w| * (1 + ‖w‖) ^ 10 ≤ |u w| * (1 + ‖w‖) ^ 20 -/ gcongr <;> simp
end
lemma pb_s : PB fun x : Space => ‖x‖ ^ 2 := PB.pow ⟨1, 1, by simp⟩ 2
lemma pb_i (y : Space) : PB fun x : Space => ⟪x, y⟫ := .inner zero_le_one (norm_nonneg y) (by simp) fun w => by nlinarith [norm_nonneg y, norm_nonneg w]
lemma RP_dec (h : 0 < α) : Dec (RP d r α) :=
  ⟨by unfold RP; fun_prop, PB.bd (c := 0) (.sum fun _ => (PB.c _).mul (pb_s.pow _)) h (by simp)⟩
lemma GP_dec (h : 0 < α - 0.0001 ∧ γ ^ 2 ≤ 4 * (α - 0.0001) * (β - 0.0001)) : Dec (GP d p α β γ) := by
  have a (w : Space × Space) : ‖w.1‖ ≤ 1 * (1 + ‖w‖) := by linarith [norm_fst_le w]
  have b (w : Space × Space) : ‖w.2‖ ≤ 1 * (1 + ‖w‖) := by linarith [norm_snd_le w]
  have z := zero_le_one' ℝ
  --> z : 0 ≤ 1
  refine ⟨by unfold GP ev; fun_prop, PB.bd (c := 0) (ε := 0.0001) ?_ (by norm_num) fun w => le_of_mul_le_mul_left ?_ h.1⟩
  --> ⊢ PB fun w => ev d p (‖w.1‖ ^ 2) (‖w.2‖ ^ 2) ⟪w.1, w.2⟫
  · simp only [← real_inner_self_eq_norm_sq]
    --> ⊢ PB fun w => ev d p ⟪w.1, w.1⟫ ⟪w.2, w.2⟫ ⟪w.1, w.2⟫
    exact .sum fun _ => .sum fun _ => .sum fun _ => .mul (.c _) (.mul (.mul (.pow (.inner z z a a) _) (.pow (.inner z z b b) _)) (.pow (.inner z z a b) _))
  --> w : Space × Space
  --> ⊢ (α - 1e-4) * -(α * ‖w.1‖ ^ 2 + β * ‖w.2‖ ^ 2 + γ * ⟪w.1, w.2⟫) ≤ (α - 1e-4) * (0 * ‖w‖ - 1e-4 * ‖w‖ ^ 2)
  have := sq_nonneg ‖(α - 0.0001) • w.1 + (γ / 2) • w.2‖
  --> this : 0 ≤ ‖(α - 1e-4) • w.1 + (γ / 2) • w.2‖ ^ 2
  simp only [norm_add_sq_real, inner_smul_right, real_inner_smul_left, norm_smul, mul_pow, norm_eq_abs, sq_abs] at this
  --> this : 0 ≤ (α - 1e-4) ^ 2 * ‖w.1‖ ^ 2 + 2 * (γ / 2 * ((α - 1e-4) * ⟪w.1, w.2⟫)) + (γ / 2) ^ 2 * ‖w.2‖ ^ 2
  have n : ‖w‖ ^ 2 ≤ ‖w.1‖ ^ 2 + ‖w.2‖ ^ 2 := by rcases max_choice ‖w.1‖ ‖w.2‖ with e | e <;> simp [Prod.norm_def, e]
  have p := h.1
  --> p : 0 < α - 1e-4
  linear_combination this + ‖w.2‖ ^ 2 / 4 * h.2 + (α - 0.0001) * n / 10000

def mon (y z : Space) (i j k : ℕ) (x : Space) := (‖x‖ ^ 2) ^ i * ⟪x, y⟫ ^ j * ⟪x, z⟫ ^ k
def mf (c : ℂ) (y z : Space) (i j k : ℕ) (x : Space) : ℂ := mon y z i j k x * Complex.exp (-(2⁻¹ : ℝ) * ‖x‖ ^ 2 + c * ⟪x, z⟫)
def Mo (c y z i j k) := ∫ x, mf c y z i j k x
lemma pb_mon (y z i j k) : PB (mon y z i j k) := ((pb_s.pow _).mul ((pb_i _).pow _)).mul ((pb_i _).pow _)
lemma mon_int (h : 0 < α) (c : ℝ) (y z i j k) : Integrable fun x => mon y z i j k x * exp (-α * ‖x‖ ^ 2 + c * ⟪x, z⟫) :=
  Dec.I ⟨by unfold mon; fun_prop, (pb_mon ..).bd h (c := |c| * ‖z‖) fun w => by grw [le_abs_self (c * _), abs_mul, abs_real_inner_le_norm]; linarith⟩ _
lemma mf_int (c y z i j k) : Integrable (mf c y z i j k) :=
  (mon_int (α := 2⁻¹) (by simp) c.re y z i j k).mono (by unfold mf mon; fun_prop) (ae_of_all _ fun x => by simp [mf, Complex.norm_exp, ← Complex.ofReal_pow])
lemma Mo_j (c y z i j k) : Mo c y z i (j + 1) k = c * ⟪y, z⟫ * Mo c y z i j k + 2 * i * Mo c y z (i - 1) (j + 1) k
    + j * ‖y‖ ^ 2 * Mo c y z i (j - 1) k + k * ⟪y, z⟫ * Mo c y z i j (k - 1) := by
  have I := mf_int c y z
  --> I : ∀ (i j k : ℕ), Integrable (mf c y z i j k) volume
  have J (a i j k) := (I i j k).const_mul a
  --> J : ∀ (a : ℂ) (i j k : ℕ), Integrable (fun x => a * mf c y z i j k x) volume
  simp only [Mo, ← integral_const_mul]
  --> ⊢ ∫ (x : Space), mf c y z i (j + 1) k x = (((∫ (a : Space), c * ↑⟪y, z⟫ * mf c y z i j k a) + ∫ (a : Space), 2 * ↑i * mf c y z (i - 1) (j + 1) k a) + ∫ (a : Space), ↑j * ↑‖y‖ ^ 2 * mf c y z i (j - 1) k a) + ∫ (a : Space), ↑k * ↑⟪y, z⟫ * mf c y z i j (k - 1) a
  rw [← integral_add' (J ..) (J ..), ← integral_add' ((J ..).add (J ..)) (J ..), ← integral_add' (((J ..).add (J ..)).add (J ..)) (J ..),
    ← sub_eq_zero, ← integral_sub' (I ..) ((((J ..).add (J ..)).add (J ..)).add (J ..))]
  --> ⊢ ∫ (a : Space), (mf c y z i (j + 1) k - ((((fun x => c * ↑⟪y, z⟫ * mf c y z i j k x) + fun x => 2 * ↑i * mf c y z (i - 1) (j + 1) k x) + fun x => ↑j * ↑‖y‖ ^ 2 * mf c y z i (j - 1) k x) + fun x => ↑k * ↑⟪y, z⟫ * mf c y z i j (k - 1) x)) a = 0
  have K {f f' : Space → ℂ} (a : Integrable f) (b : Integrable f') (h : ∀ x, HasLineDerivAt ℝ f (f' x) x y) : ∫ x, f' x = 0 := by
    simpa using integral_bilinear_hasLineDerivAt_right_eq_neg_left_of_integrable (μ := volume) (B := ContinuousLinearMap.mul ℝ ℂ) (v := y)
      (f := fun _ => (1 : ℂ)) (f' := fun _ => (0 : ℂ)) (g := f) (g' := f') (by simp) (by simpa) (by simpa) (fun _ _ => hasDerivAt_const ..) fun x _ => h x
  refine K (I i j k).neg ((I ..).sub ((((J ..).add (J ..)).add (J ..)).add (J ..))) fun x => ?_
  --> x : Space  ⊢ HasLineDerivAt ℝ (-mf c y z i j k) (… x) x y
  have a := ((hasDerivAt_id' (0 : ℝ)).smul_const y).const_add x
  --> a : HasDerivAt (fun x_1 => x + x_1 • y) (1 • y) 0
  have b (z) := a.inner ℝ (hasDerivAt_const _ z)
  --> b : ∀ (z : Space), HasDerivAt (fun t => ⟪x + t • y, z⟫) (⟪x + 0 • y, 0⟫ + ⟪1 • y, z⟫) 0
  simp only [HasLineDerivAt, Pi.neg_apply, mf, ← Complex.ofReal_pow]
  refine ((((a.norm_sq.fun_pow i).fun_mul ((b y).fun_pow j)).fun_mul ((b z).fun_pow k)).ofReal_comp.fun_mul
    ((a.norm_sq.ofReal_comp.const_mul _).fun_add ((b z).ofReal_comp.const_mul c)).cexp).fun_neg.congr_deriv ?_
  simp [mf, mon]; ring
lemma Mo_k (c y z i k) : Mo c y z i 0 (k + 1) = c * ‖z‖ ^ 2 * Mo c y z i 0 k + 2 * i * Mo c y z (i - 1) 0 (k + 1) + k * ‖z‖ ^ 2 * Mo c y z i 0 (k - 1) := by
  simpa [Mo, mf, mon] using Mo_j c z z i k 0
lemma Mo_i (c y z i) : Mo c y z (i + 1) 0 0 = c * Mo c y z i 0 1 + (2 * i + 3) * Mo c y z i 0 0 := by
  have a (i) : ∑ k, Mo c (ee k) z i 2 0 = Mo c y z (i + 1) 0 0 := by
    refine (integral_finset_sum _ fun _ _ => mf_int ..).symm.trans (Icg fun x => ?_)
    --> x : Space  ⊢ ∑ i_1, mf c (ee i_1) z i 2 0 x = mf c y z (i + 1) 0 0 x
    simp [mf, mon, EuclideanSpace.inner_single_right, EuclideanSpace.norm_sq_eq, Fin.sum_univ_three]; ring
  have b : ∑ k, ⟪ee k, z⟫ * Mo c (ee k) z i 1 0 = Mo c y z i 0 1 := by
    simp only [Mo, ← integral_const_mul]
    --> ⊢ ∑ k, ∫ (a : Space), ↑⟪ee k, z⟫ * mf c (ee k) z i 1 0 a = ∫ (x : Space), mf c y z i 0 1 x
    refine (integral_finset_sum _ fun _ _ => (mf_int ..).const_mul _).symm.trans (Icg fun x => ?_)
    --> x : Space  ⊢ ∑ i_1, ↑⟪ee i_1, z⟫ * mf c (ee i_1) z i 1 0 x = mf c y z i 0 1 x
    simp [mf, mon, PiLp.inner_apply, Fin.sum_univ_three]; ring
  have e (k) : Mo c (ee k) z i 0 0 = Mo c y z i 0 0 := rfl
  rw [← a, sum_congr rfl fun k _ => Mo_j ..]
  --> ⊢ ∑ k, (c * ↑⟪ee k, z⟫ * Mo c (ee k) z i 1 0 + 2 * ↑i * Mo c (ee k) z (i - 1) (1 + 1) 0 + ↑1 * ↑‖ee k‖ ^ 2 * Mo c (ee k) z i (1 - 1) 0 + ↑0 * ↑⟪ee k, z⟫ * Mo c (ee k) z i 1 (0 - 1)) = …
  simp [sum_add_distrib, mul_assoc, ← mul_sum, a, b, e]
  --> ⊢ c * Mo c y z i 0 1 + 2 * (↑i * Mo c y z (i - 1 + 1) 0 0) + 3 * Mo c y z i 0 0 = …
  cases i <;> simp <;> ring
def TT (c : ℝ) (i j k m n : ℕ) : ℝ :=
  if j = 0 then
    if k = 0 then if i = 0 then if m + n = 0 then 1 else 0 else c * TT c (i - 1) 0 1 m n + (2 * i + 1) * TT c (i - 1) 0 0 m n
    else (if i = 0 then 0 else 2 * i * TT c (i - 1) 0 k m n) + if n = 0 then 0 else c * TT c i 0 (k - 1) m (n - 1) + (k - 1) * TT c i 0 (k - 2) m (n - 1)
  else (if i = 0 then 0 else 2 * i * TT c (i - 1) j k m n) + (c * TT c i (j - 1) k m n + k * TT c i (j - 1) (k - 1) m n)
    + if m = 0 then 0 else (j - 1) * TT c i (j - 2) k (m - 1) n
termination_by 2 * i + j + k
lemma TT_z (c i j k m n) (h : j < 2 * m ∨ i + k < n ∨ (c = 0 ∧ k + 2 * m ≠ j + 2 * n)) : TT c i j k m n = 0 := by
  induction e : 2 * i + j + k using Nat.strong_induction_on generalizing i j k m n with
  | _ N ih =>
  --> N : ℕ
  --> ih : ∀ m < N, ∀ (i j k m_1 n : ℕ), j < 2 * m_1 ∨ i + k < n ∨ c = 0 ∧ k + 2 * m_1 ≠ j + 2 * n → 2 * i + j + k = m → TT c i j k m_1 n = 0
  --> e : 2 * i + j + k = N
  replace ih := fun i j k m n (h : 2 * i + j + k < N ∧ _) => ih _ h.1 i j k m n h.2 rfl
  --> ih : ∀ (i j k m n : ℕ), 2 * i + j + k < N ∧ (j < 2 * m ∨ i + k < n ∨ c = 0 ∧ k + 2 * m ≠ j + 2 * n) → TT c i j k m n = 0
  have a {x y : ℝ} (h : x = 0) (h' : y = 0) : x + y = 0 := by simp [h, h']
  have b {x y : ℝ} (h : x ≠ 0 → y = 0) : x * y = 0 := by rw [mul_eq_zero]; /-> ⊢ x = 0 ∨ y = 0 -/ tauto
  rw [TT]
  repeat' split
  all_goals repeat' apply a
  --> h✝³ : j = 0;  h✝² : k = 0;  h✝¹ : i = 0;  h✝ : m + n = 0  ⊢ 1 = 0
  all_goals first | rfl | (exfalso; rcases h with h | h | ⟨_, h⟩ <;> omega) | skip
  --> h✝² : j = 0;  h✝¹ : k = 0;  h✝ : ¬i = 0  ⊢ c * TT c (i - 1) 0 1 m n = 0
  all_goals
    refine b fun z => ih _ _ _ _ _ ⟨by omega, ?_⟩
    try simp [sub_eq_zero] at z
    rcases h with h | h | ⟨c0, h⟩
    exacts [.inl (by omega), .inr (.inl (by omega)), .inr (.inr ⟨c0, by first | contradiction | omega⟩)]
lemma sum_shift {R} [CommRing R] (D) (f : ℕ → R) (h : f D = 0) : ∑ n ∈ range (D + 1), (if n = 0 then 0 else f (n - 1)) = ∑ n ∈ range (D + 1), f n := by
  rw [sum_range_succ', sum_range_succ]; /-> ⊢ ((∑ k ∈ range D, if k + 1 = 0 then 0 else f (k + 1 - 1)) + if 0 = 0 then 0 else f (0 - 1)) = ∑ x ∈ range D, f x + f D -/ simp [h]
def Zg (c : ℂ) (z : Space) : ℂ := (√(π / 2⁻¹) ^ 3 : ℝ) * Complex.exp (c ^ 2 * ‖z‖ ^ 2 / (4 * (2⁻¹ : ℝ)))
lemma Mo_0 (c : ℝ) (u : ℂ) (y z D i k) (h : i + k ≤ D) :
    u ^ k * Mo (c * u) y z i 0 k = Zg (c * u) z * ∑ n ∈ range (D + 1), TT c i 0 k 0 n * (u ^ 2 * ‖z‖ ^ 2) ^ n := by
  induction e : 2 * i + k using Nat.strong_induction_on generalizing i k with
  | _ N ih =>
  --> N : ℕ
  --> ih : ∀ m < N, ∀ (i k : ℕ), i + k ≤ D → 2 * i + k = m → u ^ k * Mo (↑c * u) y z i 0 k = Zg (↑c * u) z * ∑ n ∈ range (D + 1), ↑(TT c i 0 k 0 n) * (u ^ 2 * ↑‖z‖ ^ 2) ^ n
  --> e : 2 * i + k = N
  replace ih := fun i k (h : 2 * i + k < N ∧ _) => ih _ h.1 i k h.2 rfl
  --> ih : ∀ (i k : ℕ), 2 * i + k < N ∧ i + k ≤ D → …
  generalize hB : u ^ 2 * ‖z‖ ^ 2 = B at *
  --> B : ℂ;  hB : u ^ 2 * ↑‖z‖ ^ 2 = B
  --> ih : ∀ (i k : ℕ), 2 * i + k < N ∧ i + k ≤ D → u ^ k * Mo (↑c * u) y z i 0 k = Zg (↑c * u) z * ∑ n ∈ range (D + 1), ↑(TT c i 0 k 0 n) * B ^ n
  --> ⊢ u ^ k * Mo (↑c * u) y z i 0 k = Zg (↑c * u) z * ∑ n ∈ range (D + 1), ↑(TT c i 0 k 0 n) * B ^ n
  conv_rhs => enter [2, 2, n]; rw [TT]
  rcases k with _ | k
  --> h : i + 0 ≤ D;  e : 2 * i + 0 = N  ⊢ (long)
  · rcases i with _ | i
    --> h : 0 + 0 ≤ D;  e : 2 * 0 + 0 = N  ⊢ (long)
    · simpa [Mo, mf, mon, Zg, real_inner_comm z, apply_ite Complex.ofReal] using cgauss (b := 2⁻¹) (by simp) (c * u) z
    --> h : i + 1 + 0 ≤ D;  e : 2 * (i + 1) + 0 = N  ⊢ (long)
    · simp [add_mul _ _ (B ^ _), sum_add_distrib, mul_assoc, ← mul_sum]
      --> ⊢ Mo (↑c * u) y z (i + 1) 0 0 = Zg (↑c * u) z * (↑c * ∑ i_1 ∈ range (D + 1), ↑(TT c i 0 1 0 i_1) * B ^ i_1 + (2 * (↑i + 1) + 1) * ∑ i_1 ∈ range (D + 1), ↑(TT c i 0 0 0 i_1) * B ^ i_1)
      linear_combination Mo_i (c * u) y z i + c * ih i 1 (by omega) + (2 * i + 3) * ih i 0 (by omega)
  --> h : i + (k + 1) ≤ D;  e : 2 * i + (k + 1) = N  ⊢ (long)
  have s := sum_shift D (fun n => B * ((c * TT c i 0 k 0 n + k * TT c i 0 (k - 1) 0 n) * B ^ n)) (by rw [TT_z, TT_z] <;> first | exact .inr (.inl (by omega)) | simp)
  --> s : (∑ n ∈ range (D + 1), if n = 0 then 0 else B * ((↑c * ↑(TT c i 0 k 0 (n - 1)) + ↑k * ↑(TT c i 0 (k - 1) 0 (n - 1))) * B ^ (n - 1))) = ∑ n ∈ range (D + 1), B * ((↑c * ↑(TT c i 0 k 0 n) + ↑k * ↑(TT c i 0 (k - 1) 0 n)) * B ^ n)
  --> ⊢ (long)
  have t : i * (u ^ (k + 1) * Mo (c * u) y z (i - 1) 0 (k + 1)) = i * _ := mul_eq_mul_left_iff.2 (or_iff_not_imp_right.2 fun a => ih _ _ (by simp at a; /-> a : ¬i = 0  ⊢ 2 * (i - 1) + (k + 1) < N ∧ i - 1 + (k + 1) ≤ D -/ omega))
  --> t : ↑i * (u ^ (k + 1) * Mo (↑c * u) y z (i - 1) 0 (k + 1)) = ↑i * (Zg (↑c * u) z * ∑ n ∈ range (D + 1), ↑(TT c (i - 1) 0 (k + 1) 0 n) * B ^ n)
  --> ⊢ (long)
  simp only [Nat.add_one_ne_zero, if_true, if_false, Complex.ofReal_add, add_mul, sum_add_distrib]
  --> ⊢ u ^ (k + 1) * Mo (↑c * u) y z i 0 (k + 1) = Zg (↑c * u) z * (∑ x ∈ range (D + 1), ↑(if i = 0 then 0 else 2 * ↑i * TT c (i - 1) 0 (k + 1) 0 x) * B ^ x + ∑ x ∈ range (D + 1), ↑(if x = 0 then 0 else c * TT c i 0 (k + 1 - 1) 0 (x - 1) + (↑(k + 1) - 1) * TT c i 0 (k + 1 - 2) 0 (x - 1)) * B ^ x)
  conv_rhs => enter [2, 2]; /-> | ∑ x ∈ range (D + 1), ↑(if x = 0 then 0 else c * TT c i 0 (k + 1 - 1) 0 (x - 1) + (↑(k + 1) - 1) * TT c i 0 (k + 1 - 2) 0 (x - 1)) * B ^ x -/ tactic => exact (Scg fun n _ => by cases n <;> simp; ring).trans s
  --> ⊢ … = Zg (↑c * u) z * (… + ∑ n ∈ range (D + 1), B * ((↑c * ↑(TT c i 0 k 0 n) + ↑k * ↑(TT c i 0 (k - 1) 0 n)) * B ^ n))
  conv_rhs => enter [2, 1, 2, n]; rw [ite_eq_right_iff.2 fun e => by simp [e]]
  --> ⊢ … = Zg (↑c * u) z * (∑ n ∈ range (D + 1), ↑(2 * ↑i * TT c (i - 1) 0 (k + 1) 0 n) * B ^ n + …)
  simp [add_mul _ _ (B ^ _), sum_add_distrib, mul_assoc, ← mul_sum]
  --> ⊢ … = Zg (↑c * u) z * (2 * (↑i * ∑ i_1 ∈ range (D + 1), ↑(TT c (i - 1) 0 (k + 1) 0 i_1) * B ^ i_1) + B * (↑c * ∑ i_1 ∈ range (D + 1), ↑(TT c i 0 k 0 i_1) * B ^ i_1 + ↑k * ∑ i_1 ∈ range (D + 1), ↑(TT c i 0 (k - 1) 0 i_1) * B ^ i_1))
  subst hB
  --> ih : ∀ (i k : ℕ), 2 * i + k < N ∧ i + k ≤ D → u ^ k * Mo (↑c * u) y z i 0 k = Zg (↑c * u) z * ∑ n ∈ range (D + 1), ↑(TT c i 0 k 0 n) * (u ^ 2 * ↑‖z‖ ^ 2) ^ n
  --> s : (∑ n ∈ range (D + 1), if n = 0 then 0 else u ^ 2 * ↑‖z‖ ^ 2 * (… * (u ^ 2 * ↑‖z‖ ^ 2) ^ (n - 1))) = ∑ n ∈ range (D + 1), u ^ 2 * ↑‖z‖ ^ 2 * (… * (u ^ 2 * ↑‖z‖ ^ 2) ^ n)
  --> t : … = ↑i * (Zg (↑c * u) z * ∑ n ∈ range (D + 1), ↑(TT c (i - 1) 0 (k + 1) 0 n) * (u ^ 2 * ↑‖z‖ ^ 2) ^ n)
  --> ⊢ … = Zg (↑c * u) z * (2 * (↑i * ∑ i_1 ∈ range (D + 1), ↑(TT c (i - 1) 0 (k + 1) 0 i_1) * (u ^ 2 * ↑‖z‖ ^ 2) ^ i_1) + u ^ 2 * ↑‖z‖ ^ 2 * (↑c * ∑ i_1 ∈ range (D + 1), ↑(TT c i 0 k 0 i_1) * (u ^ 2 * ↑‖z‖ ^ 2) ^ i_1 + ↑k * ∑ i_1 ∈ range (D + 1), ↑(TT c i 0 (k - 1) 0 i_1) * (u ^ 2 * ↑‖z‖ ^ 2) ^ i_1))
  have hk : k * u ^ (k + 1) = k * u ^ 2 * u ^ (k - 1) := by cases k; simp; rw [Nat.add_sub_cancel]; ring
  linear_combination u ^ (k + 1) * Mo_k (c * u) y z i k + 2 * t + u ^ 2 * ‖z‖ ^ 2 * (c * ih i k (by omega) + k * ih i (k - 1) (by omega))
    + ‖z‖ ^ 2 * Mo (c * u) y z i 0 (k - 1) * hk
def tv (D : ℕ) (T : ℕ → ℕ → ℝ) (j : ℕ) (y z : Space) := ∑ m ∈ range (D + 1), ∑ n ∈ range (D + 1), T m n * ((‖y‖ ^ 2) ^ m * (‖z‖ ^ 2) ^ n * ⟪y, z⟫ ^ (j - 2 * m))
lemma tv_j (c y z D i j k) (h : j < D) : tv D (TT c i (j + 1) k) (j + 1) y z = 2 * i * tv D (TT c (i - 1) (j + 1) k) (j + 1) y z +
    (c * ⟪y, z⟫ * tv D (TT c i j k) j y z + k * ⟪y, z⟫ * tv D (TT c i j (k - 1)) j y z) + j * ‖y‖ ^ 2 * tv D (TT c i (j - 1) k) (j - 1) y z := by
  simp only [tv, mul_sum]
  conv_rhs => enter [2]; rw [← sum_shift _ _ (by simp [TT_z c i (j - 1) k D _ (.inl (by omega))])]
  conv_lhs => enter [2, m, 2, n]; rw [TT, if_neg j.succ_ne_zero, add_mul, add_mul, add_mul]
  simp only [sum_add_distrib]
  refine congrArg₂ _ (congrArg₂ _ ?_ (congrArg₂ _ ?_ ?_)) ?_ <;> refine Scg fun m _ => ?_
  --> m : ℕ;  x✝ : m < D + 1
  --> ⊢ ∑ x ∈ range (D + 1), (if i = 0 then 0 else 2 * ↑i * TT c (i - 1) (j + 1) k m x) * ((‖y‖ ^ 2) ^ m * (‖z‖ ^ 2) ^ x * ⟪y, z⟫ ^ (j + 1 - 2 * m)) = ∑ i_1 ∈ range (D + 1), 2 * ↑i * (TT c (i - 1) (j + 1) k m i_1 * ((‖y‖ ^ 2) ^ m * (‖z‖ ^ 2) ^ i_1 * ⟪y, z⟫ ^ (j + 1 - 2 * m)))
  · cases i <;> simp [mul_assoc]
  --> m : ℕ;  x✝ : m < D + 1
  --> ⊢ ∑ x ∈ range (D + 1), c * TT c i (j + 1 - 1) k m x * ((‖y‖ ^ 2) ^ m * (‖z‖ ^ 2) ^ x * ⟪y, z⟫ ^ (j + 1 - 2 * m)) = ∑ i_1 ∈ range (D + 1), c * ⟪y, z⟫ * (TT c i j k m i_1 * ((‖y‖ ^ 2) ^ m * (‖z‖ ^ 2) ^ i_1 * ⟪y, z⟫ ^ (j - 2 * m)))
  iterate 2
    refine Scg fun n _ => ?_
    by_cases e : j < 2 * m
    · simp [TT_z _ _ _ _ _ _ (.inl e)]
    · rw [Nat.add_sub_cancel, show j + 1 - 2 * m = j - 2 * m + 1 by omega]; ring
  --> m : ℕ;  x✝ : m < D + 1
  --> ⊢ ∑ x ∈ range (D + 1), (if m = 0 then 0 else (↑(j + 1) - 1) * TT c i (j + 1 - 2) k (m - 1) x) * ((‖y‖ ^ 2) ^ m * (‖z‖ ^ 2) ^ x * ⟪y, z⟫ ^ (j + 1 - 2 * m)) = if m = 0 then 0 else ∑ i_1 ∈ range (D + 1), ↑j * ‖y‖ ^ 2 * (TT c i (j - 1) k (m - 1) i_1 * ((‖y‖ ^ 2) ^ (m - 1) * (‖z‖ ^ 2) ^ i_1 * ⟪y, z⟫ ^ (j - 1 - 2 * (m - 1))))
  rcases m with _ | m <;> simp
  --> x✝ : m + 1 < D + 1
  --> ⊢ ∑ x ∈ range (D + 1), ↑j * TT c i (j - 1) k m x * ((‖y‖ ^ 2) ^ (m + 1) * (‖z‖ ^ 2) ^ x * ⟪y, z⟫ ^ (j + 1 - 2 * (m + 1))) = ∑ x ∈ range (D + 1), ↑j * ‖y‖ ^ 2 * (TT c i (j - 1) k m x * ((‖y‖ ^ 2) ^ m * (‖z‖ ^ 2) ^ x * ⟪y, z⟫ ^ (j - 1 - 2 * m)))
  exact Scg fun n _ => by rw [show j + 1 - 2 * (m + 1) = j - 1 - 2 * m by omega]; /-> n : ℕ;  x✝ : n < D + 1  ⊢ ↑j * TT c i (j - 1) k m n * ((‖y‖ ^ 2) ^ (m + 1) * (‖z‖ ^ 2) ^ n * ⟪y, z⟫ ^ (j - 1 - 2 * m)) = ↑j * ‖y‖ ^ 2 * (TT c i (j - 1) k m n * ((‖y‖ ^ 2) ^ m * (‖z‖ ^ 2) ^ n * ⟪y, z⟫ ^ (j - 1 - 2 * m))) -/ ring
lemma Mo_eq (c : ℝ) (y z D i j k) (h : i + j + k ≤ D) : Mo c y z i j k = Zg c z * tv D (TT c i j k) j y z := by
  induction e : i + j + k using Nat.strong_induction_on generalizing i j k with
  | _ N ih =>
  --> N : ℕ
  --> ih : ∀ m < N, ∀ (i j k : ℕ), i + j + k ≤ D → i + j + k = m → Mo (↑c) y z i j k = Zg (↑c) z * ↑(tv D (TT c i j k) j y z)
  --> e : i + j + k = N
  replace ih := fun i j k (h : i + j + k < N) => ih _ h i j k (by omega) rfl
  --> ih : ∀ (i j k : ℕ), i + j + k < N → Mo (↑c) y z i j k = Zg (↑c) z * ↑(tv D (TT c i j k) j y z)
  rcases j with _ | j
  --> h : i + 0 + k ≤ D;  e : i + 0 + k = N  ⊢ Mo (↑c) y z i 0 k = Zg (↑c) z * ↑(tv D (TT c i 0 k) 0 y z)
  · rw [tv, sum_range_succ']
    --> ⊢ Mo (↑c) y z i 0 k = Zg (↑c) z * ↑(∑ k_1 ∈ range D, ∑ n ∈ range (D + 1), TT c i 0 k (k_1 + 1) n * ((‖y‖ ^ 2) ^ (k_1 + 1) * (‖z‖ ^ 2) ^ n * ⟪y, z⟫ ^ (0 - 2 * (k_1 + 1))) + ∑ n ∈ range (D + 1), TT c i 0 k 0 n * ((‖y‖ ^ 2) ^ 0 * (‖z‖ ^ 2) ^ n * ⟪y, z⟫ ^ (0 - 2 * 0)))
    simpa [fun m n => TT_z c i 0 k (m + 1) n (by simp)] using Mo_0 c 1 y z D i k h
  --> h : i + (j + 1) + k ≤ D;  e : i + (j + 1) + k = N
  --> ⊢ Mo (↑c) y z i (j + 1) k = Zg (↑c) z * ↑(tv D (TT c i (j + 1) k) (j + 1) y z)
  rw [Mo_j, tv_j _ _ _ _ _ _ _ (by omega), ih i j k (by omega), ih i (j - 1) k (by omega), ih i j (k - 1) (by omega)]
  rcases i with _ | i
  --> h : 0 + (j + 1) + k ≤ D;  e : 0 + (j + 1) + k = N  ⊢ (long)
  · push_cast; ring
  --> h : i + 1 + (j + 1) + k ≤ D;  e : i + 1 + (j + 1) + k = N  ⊢ (long)
  · rw [ih _ _ _ (by omega)]; push_cast; ring
lemma Mo_re (c : ℝ) (y z D i j k) (h : i + j + k ≤ D) : ∫ x, mon y z i j k x * exp (-2⁻¹ * ‖x‖ ^ 2 + c * ⟪x, z⟫) =
    √(π / 2⁻¹) ^ 3 * exp (c ^ 2 * ‖z‖ ^ 2 / (4 * 2⁻¹)) * tv D (TT c i j k) j y z := by
  apply Complex.ofReal_injective
  --> ⊢ ↑(∫ (x : Space), …) = ↑(… * tv D (TT c i j k) j y z)
  rw [← integral_complex_ofReal]
  --> ⊢ ∫ (x : Space), ↑(mon y z i j k x * rexp (-2⁻¹ * ‖x‖ ^ 2 + c * ⟪x, z⟫)) = …
  simpa [Mo, mf, Zg] using Mo_eq c y z D i j k h
lemma ex_sig (h : 0 < α) : ∃ σ > 0, α = 1 / (2 * σ ^ 2) ∧ √(π / α) = σ * √(π / 2⁻¹) :=
  ⟨√(1 / (2 * α)), by positivity, by rw [sq_sqrt (by positivity)]; field_simp, by rw [← sqrt_mul (by positivity)]; congr 1; /-> ⊢ π / α = 1 / (2 * α) * (π / 2⁻¹) -/ field_simp⟩
lemma I_scale {E} [NormedAddCommGroup E] [NormedSpace ℝ E] {σ : ℝ} (h : 0 < σ) (f : Space → E) : ∫ x, f x = σ ^ 3 • ∫ x, f (σ • x) := by
  simp [Measure.integral_comp_smul_of_nonneg volume f σ (hR := h.le), h.ne']
def F1 (α γ : ℝ) (i k n : ℕ) := √(π / α) ^ 3 * (γ * γ / (2 * α)) ^ n / (2 * α) ^ i / (-γ) ^ k
def F2 (α γ : ℝ) (j m : ℕ) := (-γ / (2 * α)) ^ (j - 2 * m) / (2 * α) ^ m
lemma mom1 (h : 0 < α) (hγ : γ ≠ 0) (y z D i j k) (hD : i + j + k ≤ D) : HI volume (fun x => mon y z i j k x * exp (-α * ‖x‖ ^ 2 + -γ * ⟪x, z⟫))
    (exp (γ ^ 2 / (4 * α) * ‖z‖ ^ 2) * tv D (fun m n => F1 α γ i k n * F2 α γ j m * TT 1 i j k m n) j y z) := by
  refine ⟨mon_int h .., ?_⟩
  --> ⊢ ∫ (x : Space), … x = rexp (γ ^ 2 / (4 * α) * ‖z‖ ^ 2) * …
  obtain ⟨σ, s0, rfl, e⟩ := ex_sig h
  --> σ : ℝ;  s0 : σ > 0;  h : 0 < 1 / (2 * σ ^ 2);  e : √(π / (1 / (2 * σ ^ 2))) = σ * √(π / 2⁻¹)
  --> ⊢ ∫ (x : Space), (fun x => mon y z i j k x * rexp (-(1 / (2 * σ ^ 2)) * ‖x‖ ^ 2 + -γ * ⟪x, z⟫)) x = rexp (γ ^ 2 / (4 * (1 / (2 * σ ^ 2))) * ‖z‖ ^ 2) * tv D (fun m n => F1 (1 / (2 * σ ^ 2)) γ i k n * F2 (1 / (2 * σ ^ 2)) γ j m * TT 1 i j k m n) j y z
  obtain ⟨γ, rfl⟩ := neg_surjective γ
  --> hγ : -γ ≠ 0
  --> ⊢ ∫ (x : Space), (fun x => mon y z i j k x * rexp (-(1 / (2 * σ ^ 2)) * ‖x‖ ^ 2 + - -γ * ⟪x, z⟫)) x = rexp ((-γ) ^ 2 / (4 * (1 / (2 * σ ^ 2))) * ‖z‖ ^ 2) * tv D (fun m n => F1 (1 / (2 * σ ^ 2)) (-γ) i k n * F2 (1 / (2 * σ ^ 2)) (-γ) j m * TT 1 i j k m n) j y z
  have : γ ≠ 0 := by simpa using hγ
  rw [I_scale s0, Icg (g := fun x => (σ ^ 2) ^ i / γ ^ k * (mon (σ • y) ((σ * γ) • z) i j k x * exp (-2⁻¹ * ‖x‖ ^ 2 + 1 * ⟪x, (σ * γ) • z⟫))), integral_const_mul, Mo_re _ _ _ D _ _ _ hD]
  --> ⊢ σ ^ 3 • ((σ ^ 2) ^ i / γ ^ k * (√(π / 2⁻¹) ^ 3 * rexp (1 ^ 2 * ‖(σ * γ) • z‖ ^ 2 / (4 * 2⁻¹)) * tv D (TT 1 i j k) j (σ • y) ((σ * γ) • z))) = …
  all_goals simp only [tv, mon, F1, F2, e, inner_smul_right, real_inner_smul_left, norm_smul, mul_pow _ _ 2, norm_eq_abs, sq_abs, mul_sum, smul_eq_mul, neg_neg, neg_mul_neg, neg_sq]
  · refine Scg fun m _ => Scg fun n _ => ?_
    --> m : ℕ;  x✝¹ : m < D + 1;  n : ℕ;  x✝ : n < D + 1  ⊢ (long)
    rw [show 2 * (1 / (2 * σ ^ 2)) = (σ ^ 2)⁻¹ by ring, show 4 * (1 / (2 * σ ^ 2)) = (σ ^ 2 / 2)⁻¹ by ring]
    simp only [inv_pow, div_inv_eq_mul]; ring_nf
  --> ⊢ ∀ (x : Space), (σ ^ 2 * ‖x‖ ^ 2) ^ i * (σ * ⟪x, y⟫) ^ j * (σ * ⟪x, z⟫) ^ k * rexp (-(1 / (2 * σ ^ 2)) * (σ ^ 2 * ‖x‖ ^ 2) + γ * (σ * ⟪x, z⟫)) = (σ ^ 2) ^ i / γ ^ k * ((‖x‖ ^ 2) ^ i * (σ * ⟪x, y⟫) ^ j * (σ * γ * ⟪x, z⟫) ^ k * rexp (-2⁻¹ * ‖x‖ ^ 2 + 1 * (σ * γ * ⟪x, z⟫)))
  · intro x; simp only [mul_pow]; /-> x : Space  ⊢ (σ ^ 2) ^ i * (‖x‖ ^ 2) ^ i * (σ ^ j * ⟪x, y⟫ ^ j) * (σ ^ k * ⟪x, z⟫ ^ k) * … = (σ ^ 2) ^ i / γ ^ k * ((‖x‖ ^ 2) ^ i * (σ ^ j * ⟪x, y⟫ ^ j) * (σ ^ k * γ ^ k * ⟪x, z⟫ ^ k) * …) -/ field_simp
lemma polar {H : Space → ℝ} {n : ℕ} (h : ∀ (t : ℝ) x, H (t • x) = t ^ n * H x) :
    ∃ c, ∀ U : ℝ → ℝ, ∫ x, H x * U ‖x‖ = c * ∫ r in Set.Ioi 0, r ^ (n + 2) * U r := …  -- left out, as it's proved elsewhere
def gm (t : ℕ) : ℝ := √(π / 2⁻¹) / 2 * ∏ i ∈ range t, (2 * i + 3 : ℝ)
lemma int_gm (h : 0 < α) (t) : HI (volume.restrict (Set.Ioi 0)) (fun r => r ^ (2 * t + 2) * exp (-α * r ^ 2)) (√(π / α) / 2 * ∏ i ∈ range (t + 1), (2 * i + 1) / (2 * α)) := by
  rw [show 2 * t + 2 = 2 * (t + 1) by ring]
  --> ⊢ HI (volume.restrict (Set.Ioi 0)) (fun r => r ^ (2 * (t + 1)) * rexp (-α * r ^ 2)) …
  have I (n : ℕ) : IntegrableOn (fun r => r ^ n * exp (-α * r ^ 2)) (Set.Ioi 0) := by
    simpa using integrableOn_rpow_mul_exp_neg_mul_sq h (s := n) (neg_one_lt_zero.trans_le n.cast_nonneg)
  refine ⟨I _, ?_⟩
  --> ⊢ ∫ (x : ℝ) in Set.Ioi 0, … x = √(π / α) / 2 * …
  induction t + 1 with
  --> ⊢ ∫ (x : ℝ) in Set.Ioi 0, (fun r => r ^ (2 * 0) * rexp (-α * r ^ 2)) x = √(π / α) / 2 * ∏ i ∈ range 0, (2 * ↑i + 1) / (2 * α)
  | zero => simpa using integral_gaussian_Ioi α
  | succ n ih =>
  --> n : ℕ
  --> ih : ∫ (x : ℝ) in Set.Ioi 0, (fun r => r ^ (2 * n) * rexp (-α * r ^ 2)) x = √(π / α) / 2 * ∏ i ∈ range n, (2 * ↑i + 1) / (2 * α)
  --> ⊢ ∫ (x : ℝ) in Set.Ioi 0, (fun r => r ^ (2 * (n + 1)) * rexp (-α * r ^ 2)) x = √(π / α) / 2 * ∏ i ∈ range (n + 1), (2 * ↑i + 1) / (2 * α)
  have E (n : ℕ) := integral_rpow_mul_exp_neg_mul_rpow (q := n) two_pos (neg_one_lt_zero.trans_le n.cast_nonneg) h
  --> E : ∀ (n : ℕ), ∫ (x : ℝ) in Set.Ioi 0, x ^ ↑n * rexp (-α * x ^ 2) = α ^ (-(↑n + 1) / 2) * (1 / 2) * Gamma ((↑n + 1) / 2)
  simp only [rpow_natCast, rpow_two] at E
  --> E : ∀ (n : ℕ), ∫ (x : ℝ) in Set.Ioi 0, x ^ n * rexp (-α * x ^ 2) = …
  rw [prod_range_succ, ← mul_assoc, ← ih, E, E]; push_cast
  --> ⊢ α ^ (-(2 * (↑n + 1) + 1) / 2) * (1 / 2) * Gamma ((2 * (↑n + 1) + 1) / 2) = α ^ (-(2 * ↑n + 1) / 2) * (1 / 2) * Gamma ((2 * ↑n + 1) / 2) * ((2 * ↑n + 1) / (2 * α))
  rw [neg_div, neg_div, show (2 * (n + 1) + 1 : ℝ) / 2 = (2 * n + 1) / 2 + 1 by ring, Gamma_add_one (by positivity), neg_add, rpow_add h, rpow_neg_one]; /-> ⊢ α ^ (-((2 * ↑n + 1) / 2)) * α⁻¹ * (1 / 2) * ((2 * ↑n + 1) / 2 * Gamma ((2 * ↑n + 1) / 2)) = α ^ (-((2 * ↑n + 1) / 2)) * (1 / 2) * Gamma ((2 * ↑n + 1) / 2) * ((2 * ↑n + 1) / (2 * α)) -/ ring
def F0 (t : ℕ) := √(π / 2⁻¹) ^ 3 / (√(π / 2⁻¹) / 2 * ∏ i ∈ range (t + 1), (2 * i + 1 : ℝ) / (2 * 2⁻¹))
lemma F0_eq (t) : F0 t = 4 * π / ∏ i ∈ range (t + 1), (2 * i + 1 : ℝ) := by
  rw [F0, pow_succ, sq_sqrt (by positivity), mul_inv_cancel₀ two_ne_zero]; simp only [div_one]; field_simp; /-> ⊢ 2 ^ 2 = 4 -/ ring
def Wgt (U : ℝ → ℝ) (α : ℝ) (mo : ℕ → ℝ) := Measurable U ∧ (∃ C, ∀ r ≥ 0, |U r| ≤ C) ∧ ∀ t, mo t = ∫ r in Set.Ioi 0, r ^ (2 * t + 2) * (U r * exp (-α * r ^ 2))
lemma mom0 (h : 0 < α) {U mo} (hU : Wgt U α mo) (y z D i j k) (hD : i + j + k ≤ D) : HI volume (fun x => mon y z i j k x * (U ‖x‖ * exp (-α * ‖x‖ ^ 2)))
    (1 * tv D (fun m n => F0 ((j + k) / 2) * mo (i + (j + k) / 2) * TT 0 0 j k m n) j y z) := by
  obtain ⟨a, ⟨C, b⟩, e⟩ := hU
  --> a : Measurable U
  --> e : ∀ (t : ℕ), mo t = ∫ (r : ℝ) in Set.Ioi 0, r ^ (2 * t + 2) * (U r * rexp (-α * r ^ 2));  C : ℝ
  --> b : ∀ r ≥ 0, |U r| ≤ C
  refine ⟨by simpa [mul_left_comm] using (mon_int h 0 y z i j k).bdd_mul (f := (U ‖·‖)) (Measurable.aestronglyMeasurable (by fun_prop)) (ae_of_all _ fun _ => b _ (norm_nonneg _)), ?_⟩
  --> ⊢ ∫ (x : Space), … x = 1 * …
  obtain ⟨c, hc⟩ := polar (H := mon y z 0 j k) (n := j + k) fun t x => by simp only [mon, real_inner_smul_left]; /-> t : ℝ;  x : Space  ⊢ (‖t • x‖ ^ 2) ^ 0 * (t * ⟪x, y⟫) ^ j * (t * ⟪x, z⟫) ^ k = t ^ (j + k) * ((‖x‖ ^ 2) ^ 0 * ⟪x, y⟫ ^ j * ⟪x, z⟫ ^ k) -/ ring
  --> c : ℝ
  --> hc : ∀ (U : ℝ → ℝ), ∫ (x : Space), mon y z 0 j k x * U ‖x‖ = c * ∫ (r : ℝ) in Set.Ioi 0, r ^ (j + k + 2) * U r
  have A := Mo_re 0 y z D 0 j k (by omega)
  --> A : ∫ (x : Space), mon y z 0 j k x * rexp (-2⁻¹ * ‖x‖ ^ 2 + 0 * ⟪x, z⟫) = √(π / 2⁻¹) ^ 3 * rexp (0 ^ 2 * ‖z‖ ^ 2 / (4 * 2⁻¹)) * tv D (TT 0 0 j k) j y z
  simp only [zero_mul, add_zero, zero_pow two_ne_zero, zero_div, exp_zero, mul_one] at A
  --> A : ∫ (x : Space), mon y z 0 j k x * rexp (-2⁻¹ * ‖x‖ ^ 2) = √(π / 2⁻¹) ^ 3 * tv D (TT 0 0 j k) j y z
  rw [hc fun r => exp (-2⁻¹ * r ^ 2)] at A
  --> A : c * ∫ (r : ℝ) in Set.Ioi 0, r ^ (j + k + 2) * rexp (-2⁻¹ * r ^ 2) = √(π / 2⁻¹) ^ 3 * tv D (TT 0 0 j k) j y z
  refine (Icg fun x => by simp only [mon]; ring).trans ((hc fun r => (r ^ 2) ^ i * (U r * exp (-α * r ^ 2))).trans ?_)
  --> ⊢ c * ∫ (r : ℝ) in Set.Ioi 0, r ^ (j + k + 2) * ((r ^ 2) ^ i * (U r * rexp (-α * r ^ 2))) = …
  simp only [tv, mul_assoc (_ * mo _), ← mul_sum]; rw [← tv]
  --> ⊢ … = 1 * (… * tv D (TT 0 0 j k) j y z)
  obtain ⟨t, ht | ht⟩ := (j + k).even_or_odd'
  --> t : ℕ;  ht : j + k = 2 * t
  · rw [ht, (int_gm (by simp) t).2, ← eq_div_iff (by positivity), mul_div_right_comm, ← F0] at A
    --> A : c = F0 t * tv D (TT 0 0 j k) j y z
    rw [ht, Nat.mul_div_cancel_left _ two_pos, e, A, Icg (g := fun r => r ^ (2 * (i + t) + 2) * (U r * exp (-α * r ^ 2))) fun r => by ring]; /-> ⊢ F0 t * tv D (TT 0 0 j k) j y z * ∫ (x : ℝ) in Set.Ioi 0, x ^ (2 * (i + t) + 2) * (U x * rexp (-α * x ^ 2)) ∂volume = 1 * ((F0 t * ∫ (r : ℝ) in Set.Ioi 0, r ^ (2 * (i + t) + 2) * (U r * rexp (-α * r ^ 2))) * tv D (TT 0 0 j k) j y z) -/ ring
  --> t : ℕ;  ht : j + k = 2 * t + 1
  · have z : tv D (TT 0 0 j k) j y z = 0 := by simp [tv, fun m n => TT_z 0 0 j k m n (.inr (.inr ⟨rfl, by omega⟩))]
    --> ⊢ … = 1 * (… * tv D (TT 0 0 j k) j y z✝)
    have E := integral_rpow_mul_exp_neg_mul_rpow (q := (j + k + 2 : ℕ)) (b := 2⁻¹) two_pos (neg_one_lt_zero.trans_le (by positivity)) (by simp)
    --> E : ∫ (x : ℝ) in Set.Ioi 0, x ^ ↑(j + k + 2) * rexp (-2⁻¹ * x ^ 2) = 2⁻¹ ^ (-(↑(j + k + 2) + 1) / 2) * (1 / 2) * Gamma ((↑(j + k + 2) + 1) / 2)
    simp only [rpow_natCast, rpow_two] at E
    --> E : ∫ (x : ℝ) in Set.Ioi 0, x ^ (j + k + 2) * rexp (-2⁻¹ * x ^ 2) = …
    rw [z, E, mul_zero] at A
    --> A : c * (2⁻¹ ^ (-(↑(j + k + 2) + 1) / 2) * (1 / 2) * Gamma ((↑(j + k + 2) + 1) / 2)) = 0
    simp [z, (mul_eq_zero.1 A).resolve_right (by positivity)]
end Jel
end

/-! Part L7 -/
noncomputable section
set_option maxRecDepth 512
namespace Jel
open MeasureTheory Filter Topology Real Finset
open scoped RealInnerProductSpace
variable {d d1 d2 : ℕ} {p q f g : P3} {α β γ α' β' γ' α1 β1 γ1 α2 β2 γ2 : ℝ} {r r' : ℕ → ℝ} {Y : ℕ → P3}
lemma HI.S3 {F : ℕ → ℕ → ℕ → Space → ℝ} (h : ∀ i j l, i + j + l < d → HI volume (F i j l) (p i j l)) :
    HI volume (fun x => Σ3 d i j l, F i j l x) (Σ3 d i j l, p i j l) :=
  .sum _ fun _ _ => .sum _ fun _ _ => .sum _ fun _ e => h _ _ _ (by simp at e; /-> e : x✝ < d - x✝⁴ - x✝²  ⊢ x✝⁴ + x✝² + x✝ < d -/ omega)
lemma sum_sh (D b) (t : ℕ → ℝ) (B : ℝ) {E} (hE : E ≤ D + 1) (h : ∀ n, E ≤ n + b → t n = 0) :
    ∑ n ∈ range E, (if b ≤ n then t (n - b) else 0) * B ^ n = ∑ n ∈ range (D + 1), t n * B ^ (n + b) := by
  rw [← sum_subset (f := fun n => t n * B ^ (n + b)) (range_mono ((Nat.sub_le E b).trans hE)) fun n _ e => by rw [h n (by simp at e; omega), zero_mul]]
  --> ⊢ ∑ n ∈ range E, (if b ≤ n then t (n - b) else 0) * B ^ n = ∑ x ∈ range (E - b), t x * B ^ (x + b)
  simp only [ite_mul, zero_mul, ← sum_filter]; symm
  --> ⊢ ∑ x ∈ range (E - b), t x * B ^ (x + b) = ∑ a ∈ range E with b ≤ a, t (a - b) * B ^ a
  refine sum_nbij' (· + b) (· - b) ?_ ?_ ?_ ?_ ?_ <;> simp <;> omega
def Yt (d1 d2 : ℕ) (Y : ℕ → P3) (g : P3) (T : ℕ → ℕ → P3) := ∀ i j m n, i + j < d1 ∧ 2 * m ≤ j →
  Y i j m n = Σ3 d2 a b k, if b ≤ n then g a b k * T (i + a) j k m (n - b) else 0
def prd (d1 : ℕ) (f : P3) (Y : ℕ → P3) : P3 := fun i j l =>
  ∑ m ∈ range (i + 1), ∑ a ∈ range (d1 - i - m - l), f a (i - m) (l + 2 * m) * Y a (l + 2 * m) m j
set_option maxHeartbeats 1000000 in
lemma prodG {T : ℕ → ℕ → P3} {w : Space → ℝ} {Z y z} (hY : Yt d1 d2 Y g T) (hq : Tab (d + 1) q (prd d1 f Y)) (hd : d + 2 = d1 + d2 ∧ 0 < d2)
    (T0 : ∀ i j k m n, j < 2 * m ∨ i + k < n → T i j k m n = 0)
    (H : ∀ i j k, i + j + k ≤ d → HI volume (fun x => mon y z i j k x * w x) (Z * tv d (T i j k) j y z)) :
    ∫ x, ev d1 f (‖x‖ ^ 2) (‖y‖ ^ 2) ⟪x, y⟫ * (ev d2 g (‖x‖ ^ 2) (‖z‖ ^ 2) ⟪x, z⟫ * w x) = Z * ev (d + 1) q (‖y‖ ^ 2) (‖z‖ ^ 2) ⟪y, z⟫ := by
  refine ((HI.S3 (d := d1) fun i a j _ => HI.S3 (d := d2) fun i' b k _ => (H (i + i') j k (by omega)).smul (f i a j * (‖y‖ ^ 2) ^ a * g i' b k * (‖z‖ ^ 2) ^ b)).cg (fun x => ?_) ?_).2
  --> x : Space
  --> ⊢ ∑ i ∈ range d1, ∑ j ∈ range (d1 - i), ∑ l ∈ range (d1 - i - j), ∑ i_1 ∈ range d2, ∑ j_1 ∈ range (d2 - i_1), ∑ l_1 ∈ range (d2 - i_1 - j_1), f i j l * (‖y‖ ^ 2) ^ j * g i_1 j_1 l_1 * (‖z‖ ^ 2) ^ j_1 * (mon y z (i + i_1) l l_1 x * w x) = …
  · simp only [ev, sum_mul]; simp only [mul_sum, mon]
    exact S3cg fun _ _ _ _ => S3cg fun _ _ _ _ => by ring
  --> ⊢ ∑ i ∈ range d1, ∑ j ∈ range (d1 - i), ∑ l ∈ range (d1 - i - j), ∑ i_1 ∈ range d2, ∑ j_1 ∈ range (d2 - i_1), ∑ l_1 ∈ range (d2 - i_1 - j_1), f i j l * (‖y‖ ^ 2) ^ j * g i_1 j_1 l_1 * (‖z‖ ^ 2) ^ j_1 * (Z * tv d (T (i + i_1) l l_1) l y z) = …
  simp only [hq.ev, tv]
  --> ⊢ ∑ i ∈ range d1, ∑ j ∈ range (d1 - i), ∑ l ∈ range (d1 - i - j), ∑ i_1 ∈ range d2, ∑ j_1 ∈ range (d2 - i_1), ∑ l_1 ∈ range (d2 - i_1 - j_1), … * (Z * ∑ m ∈ range (d + 1), ∑ n ∈ range (d + 1), T (i + i_1) l l_1 m n * ((‖y‖ ^ 2) ^ m * (‖z‖ ^ 2) ^ n * ⟪y, z⟫ ^ (l - 2 * m))) = Z * ev (d + 1) (prd d1 f Y) (‖y‖ ^ 2) (‖z‖ ^ 2) ⟪y, z⟫
  generalize ‖y‖ ^ 2 = A; generalize ‖z‖ ^ 2 = B; generalize ⟪y, z⟫ = C
  --> A B C : ℝ
  --> ⊢ ∑ i ∈ range d1, ∑ j ∈ range (d1 - i), ∑ l ∈ range (d1 - i - j), ∑ i_1 ∈ range d2, ∑ j_1 ∈ range (d2 - i_1), ∑ l_1 ∈ range (d2 - i_1 - j_1), f i j l * A ^ j * g i_1 j_1 l_1 * B ^ j_1 * (Z * ∑ m ∈ range (d + 1), ∑ n ∈ range (d + 1), T (i + i_1) l l_1 m n * (A ^ m * B ^ n * C ^ (l - 2 * m))) = Z * ev (d + 1) (prd d1 f Y) A B C
  trans Σ3 d1 i a j, ∑ m ∈ range (j / 2 + 1), Z * f i a j * A ^ (a + m) * C ^ (j - 2 * m) * ∑ n ∈ range (d + 1 + m - a - j), Y i j m n * B ^ n
  --> ⊢ … = ∑ i ∈ range d1, ∑ a ∈ range (d1 - i), ∑ j ∈ range (d1 - i - a), ∑ m ∈ range (j / 2 + 1), Z * f i a j * A ^ (a + m) * C ^ (j - 2 * m) * ∑ n ∈ range (d + 1 + m - a - j), Y i j m n * B ^ n
  · refine S3cg fun i a j h => ?_
    --> i a j : ℕ;  h : i + a + j < d1
    --> ⊢ ∑ i_1 ∈ range d2, ∑ j_1 ∈ range (d2 - i_1), ∑ l ∈ range (d2 - i_1 - j_1), f i a j * A ^ a * g i_1 j_1 l * B ^ j_1 * (Z * ∑ m ∈ range (d + 1), ∑ n ∈ range (d + 1), T (i + i_1) j l m n * (A ^ m * B ^ n * C ^ (j - 2 * m))) = …
    conv_rhs => tactic => exact Scg fun m hm => congrArg _ (Scg fun n _ => congrArg (· * _) (hY i j m n (by omega)))
    --> ⊢ … = ∑ i_1 ∈ range (j / 2 + 1), Z * f i a j * A ^ (a + i_1) * C ^ (j - 2 * i_1) * ∑ i_2 ∈ range (d + 1 + i_1 - a - j), (∑ a ∈ range d2, ∑ b ∈ range (d2 - a), ∑ k ∈ range (d2 - a - b), if b ≤ i_2 then g a b k * T (i + a) j k i_1 (i_2 - b) else 0) * B ^ i_2
    have sc (E) (F : ℕ → P3) : ∑ n ∈ range E, (Σ3 d2 a b k, F n a b k) * B ^ n = Σ3 d2 a b k, ∑ n ∈ range E, F n a b k * B ^ n := by
      simp only [sum_mul]; /-> ⊢ ∑ x ∈ range E, ∑ x_1 ∈ range d2, ∑ x_2 ∈ range (d2 - x_1), ∑ i ∈ range (d2 - x_1 - x_2), F x x_1 x_2 i * B ^ x = … -/ exact sum_comm.trans (Scg fun _ _ => sum_comm.trans (Scg fun _ _ => sum_comm))
    simp only [sc]
    --> ⊢ … = ∑ x ∈ range (j / 2 + 1), Z * f i a j * A ^ (a + x) * C ^ (j - 2 * x) * ∑ a_1 ∈ range d2, ∑ b ∈ range (d2 - a_1), ∑ k ∈ range (d2 - a_1 - b), ∑ n ∈ range (d + 1 + x - a - j), (if b ≤ n then g a_1 b k * T (i + a_1) j k x (n - b) else 0) * B ^ n
    simp only [mul_sum (range d2), mul_sum (range (d2 - _)), mul_sum (range (d2 - _ - _))]
    --> ⊢ … = ∑ x ∈ range (j / 2 + 1), ∑ x_1 ∈ range d2, ∑ x_2 ∈ range (d2 - x_1), ∑ i_1 ∈ range (d2 - x_1 - x_2), … * ∑ n ∈ range (d + 1 + x - a - j), (if x_2 ≤ n then g x_1 x_2 i_1 * T (i + x_1) j i_1 x (n - x_2) else 0) * B ^ n
    rw [sum_comm]; refine Scg fun i' _ => ?_
    --> i' : ℕ;  x✝ : i' < d2
    --> ⊢ ∑ j_1 ∈ range (d2 - i'), ∑ l ∈ range (d2 - i' - j_1), f i a j * A ^ a * g i' j_1 l * B ^ j_1 * (Z * ∑ m ∈ range (d + 1), ∑ n ∈ range (d + 1), T (i + i') j l m n * (A ^ m * B ^ n * C ^ (j - 2 * m))) = ∑ x ∈ range (j / 2 + 1), ∑ x_1 ∈ range (d2 - i'), ∑ i_1 ∈ range (d2 - i' - x_1), … * ∑ n ∈ range (d + 1 + x - a - j), (if x_1 ≤ n then g i' x_1 i_1 * T (i + i') j i_1 x (n - x_1) else 0) * B ^ n
    rw [sum_comm]; refine Scg fun b _ => ?_
    --> b : ℕ;  x✝ : b < d2 - i'
    --> ⊢ ∑ l ∈ range (d2 - i' - b), f i a j * A ^ a * g i' b l * B ^ b * … = ∑ x ∈ range (j / 2 + 1), ∑ i_1 ∈ range (d2 - i' - b), … * ∑ n ∈ range (d + 1 + x - a - j), (if b ≤ n then g i' b i_1 * T (i + i') j i_1 x (n - b) else 0) * B ^ n
    rw [sum_comm]; refine Scg fun k _ => ?_
    --> k : ℕ;  x✝ : k < d2 - i' - b
    --> ⊢ f i a j * A ^ a * g i' b k * B ^ b * (Z * ∑ m ∈ range (d + 1), ∑ n ∈ range (d + 1), T (i + i') j k m n * (A ^ m * B ^ n * C ^ (j - 2 * m))) = ∑ x ∈ range (j / 2 + 1), … * ∑ n ∈ range (d + 1 + x - a - j), (if b ≤ n then g i' b k * T (i + i') j k x (n - b) else 0) * B ^ n
    rw [← sum_subset (f := fun m => ∑ n ∈ range (d + 1), T (i + i') j k m n * (A ^ m * B ^ n * C ^ (j - 2 * m))) (range_mono (show j / 2 + 1 ≤ d + 1 by omega))
      fun m _ e => sum_eq_zero fun n _ => by rw [T0 _ _ _ _ _ (by simp at e; omega), zero_mul], mul_sum, mul_sum]
    --> ⊢ ∑ i_1 ∈ range (j / 2 + 1), f i a j * A ^ a * g i' b k * B ^ b * (Z * ∑ n ∈ range (d + 1), T (i + i') j k i_1 n * (A ^ i_1 * B ^ n * C ^ (j - 2 * i_1))) = …
    refine Scg fun m _ => ?_
    --> m : ℕ;  x✝ : m < j / 2 + 1
    --> ⊢ f i a j * A ^ a * g i' b k * B ^ b * (Z * ∑ n ∈ range (d + 1), T (i + i') j k m n * (A ^ m * B ^ n * C ^ (j - 2 * m))) = Z * f i a j * A ^ (a + m) * C ^ (j - 2 * m) * ∑ n ∈ range (d + 1 + m - a - j), (if b ≤ n then g i' b k * T (i + i') j k m (n - b) else 0) * B ^ n
    rw [sum_sh d b (fun n => g i' b k * T (i + i') j k m n) B (E := d + 1 + m - a - j) (by omega) fun n _ => by rw [T0 _ _ _ _ _ (by omega), mul_zero], mul_sum, mul_sum, mul_sum]
    --> ⊢ ∑ i_1 ∈ range (d + 1), f i a j * A ^ a * g i' b k * B ^ b * (Z * (T (i + i') j k m i_1 * (A ^ m * B ^ i_1 * C ^ (j - 2 * m)))) = ∑ i_1 ∈ range (d + 1), … * (g i' b k * T (i + i') j k m i_1 * B ^ (i_1 + b))
    exact Scg fun _ _ => by ring
  --> ⊢ ∑ i ∈ range d1, ∑ a ∈ range (d1 - i), ∑ j ∈ range (d1 - i - a), ∑ m ∈ range (j / 2 + 1), Z * f i a j * A ^ (a + m) * C ^ (j - 2 * m) * ∑ n ∈ range (d + 1 + m - a - j), Y i j m n * B ^ n = Z * ev (d + 1) (prd d1 f Y) A B C
  simp only [ev, prd, mul_sum, sum_mul]
  rix (fun ⟨i, a, j, m, n⟩ => ⟨a + m, n, j - 2 * m, m, i⟩) (fun ⟨a, n, l, m, i⟩ => ⟨i, a - m, l + 2 * m, m, n⟩)
  --> ⊢ ∀ (a a_1 a_2 a_3 b : ℕ), a < d1 ∧ a_1 < d1 - a ∧ a_2 < d1 - a - a_1 ∧ a_3 < a_2 / 2 + 1 ∧ b < d + 1 + a_3 - a_1 - a_2 → Z * f a a_1 a_2 * A ^ (a_1 + a_3) * C ^ (a_2 - 2 * a_3) * (Y a a_2 a_3 b * B ^ b) = Z * (f a (a_1 + a_3 - a_3) (a_2 - 2 * a_3 + 2 * a_3) * Y a (a_2 - 2 * a_3 + 2 * a_3) a_3 b * (A ^ (a_1 + a_3) * B ^ b * C ^ (a_2 - 2 * a_3)))
  intros; rw [Nat.add_sub_cancel, Nat.sub_add_cancel (by omega)]; /-> a✝ : a✝⁴ < d1 ∧ a✝³ < d1 - a✝⁴ ∧ a✝² < d1 - a✝⁴ - a✝³ ∧ a✝¹ < a✝² / 2 + 1 ∧ b✝ < d + 1 + a✝¹ - a✝³ - a✝²  ⊢ Z * f a✝⁴ a✝³ a✝² * A ^ (a✝³ + a✝¹) * C ^ (a✝² - 2 * a✝¹) * (Y a✝⁴ a✝² a✝¹ b✝ * B ^ b✝) = Z * (f a✝⁴ a✝³ a✝² * Y a✝⁴ a✝² a✝¹ b✝ * (A ^ (a✝³ + a✝¹) * B ^ b✝ * C ^ (a✝² - 2 * a✝¹))) -/ ring
lemma prod1 {T : ℕ → ℕ → P3} (eT : T = TT 1) (a : ℝ) (hY : ∀ i j m n, Y i j m n = if i + j < d1 ∧ 2 * m ≤ j then
      Σ3 d2 e b k, if b ≤ n then g e b k * (F1 a γ2 (i + e) k (n - b) * F2 a γ2 j m * T (i + e) j k m (n - b)) else 0 else 0)
    (hq : Tab (d + 1) q (prd d1 f Y)) (e : (d + 2 = d1 + d2 ∧ 0 < d2) ∧ 0 < a ∧ γ2 ≠ 0 ∧ a = α1 + α2 ∧ β = β2 - γ2 ^ 2 / (4 * a)) (y z) :
    GP (d + 1) q β1 β 0 (y, z) = ∫ x, GP d1 f α1 β1 0 (x, y) * GP d2 g α2 β2 γ2 (x, z) := by
  obtain ⟨hd, a0, g0, ea, rfl⟩ := e
  --> hd : d + 2 = d1 + d2 ∧ 0 < d2;  a0 : 0 < a;  g0 : γ2 ≠ 0;  ea : a = α1 + α2
  --> ⊢ GP (d + 1) q β1 (β2 - γ2 ^ 2 / (4 * a)) 0 (y, z) = …
  subst eT
  --> hY : ∀ (i j m n : ℕ), Y i j m n = if i + j < d1 ∧ 2 * m ≤ j then ∑ e ∈ range d2, ∑ b ∈ range (d2 - e), ∑ k ∈ range (d2 - e - b), if b ≤ n then g e b k * (… * TT 1 (i + e) j k m (n - b)) else 0 else 0
  have := congrArg (exp (-(β1 * ‖y‖ ^ 2 + β2 * ‖z‖ ^ 2)) * ·) (prodG (T := fun i j k m n => F1 a γ2 i k n * F2 a γ2 j m * TT 1 i j k m n)
    (fun i j m n h => (hY ..).trans (if_pos h)) hq hd (fun _ _ _ _ _ h => by rw [TT_z _ _ _ _ _ _ (by tauto), mul_zero]) (mom1 a0 g0 y z d))
  --> this : rexp (-(β1 * ‖y‖ ^ 2 + β2 * ‖z‖ ^ 2)) * ∫ (x : Space), ev d1 f (‖x‖ ^ 2) (‖y‖ ^ 2) ⟪x, y⟫ * (ev d2 g (‖x‖ ^ 2) (‖z‖ ^ 2) ⟪x, z⟫ * rexp (-a * ‖x‖ ^ 2 + -γ2 * ⟪x, z⟫)) = rexp (-(β1 * ‖y‖ ^ 2 + β2 * ‖z‖ ^ 2)) * (rexp (γ2 ^ 2 / (4 * a) * ‖z‖ ^ 2) * ev (d + 1) q (‖y‖ ^ 2) (‖z‖ ^ 2) ⟪y, z⟫)
  simp only [← integral_const_mul] at this
  --> this : ∫ (a_1 : Space), … * (ev d1 f (‖a_1‖ ^ 2) (‖y‖ ^ 2) ⟪a_1, y⟫ * (ev d2 g (‖a_1‖ ^ 2) (‖z‖ ^ 2) ⟪a_1, z⟫ * rexp (-a * ‖a_1‖ ^ 2 + -γ2 * ⟪a_1, z⟫))) = …
  refine Eq.trans ?_ (this.symm.trans (Icg fun x => ?_)) <;> simp [GP, ea, add_mul, sub_mul, exp_add, exp_neg, exp_sub] <;> ring
lemma prod0 {T : ℕ → P3} (eT : T = TT 0 0) {F} (eF : F = F0) {a U mo} (hU : Wgt U a mo) (hY : ∀ i j m n, Y i j m n = if i + j < d1 ∧ 2 * m ≤ j then
      Σ3 d2 e b k, if b ≤ n ∧ k + 2 * m = j + 2 * (n - b) then g e b k * (F ((j + k) / 2) * mo (i + e + (j + k) / 2) * T j k m (n - b)) else 0 else 0)
    (hq : Tab (d + 1) q (prd d1 f Y)) (e : (d + 2 = d1 + d2 ∧ 0 < d2) ∧ 0 < a ∧ a = α1 + α2) (y z) :
    GP (d + 1) q β1 β2 0 (y, z) = ∫ x, U ‖x‖ * (GP d1 f α1 β1 0 (x, y) * GP d2 g α2 β2 0 (x, z)) := by
  obtain ⟨hd, a0, ea⟩ := e
  --> hd : d + 2 = d1 + d2 ∧ 0 < d2;  a0 : 0 < a;  ea : a = α1 + α2
  subst eT eF
  --> hY : ∀ (i j m n : ℕ), Y i j m n = if i + j < d1 ∧ 2 * m ≤ j then ∑ e ∈ range d2, ∑ b ∈ range (d2 - e), ∑ k ∈ range (d2 - e - b), if b ≤ n ∧ k + 2 * m = j + 2 * (n - b) then g e b k * (F0 ((j + k) / 2) * mo (i + e + (j + k) / 2) * TT 0 0 j k m (n - b)) else 0 else 0
  have := congrArg (exp (-(β1 * ‖y‖ ^ 2 + β2 * ‖z‖ ^ 2)) * ·) (prodG (g := g) (T := fun i j k m n => F0 ((j + k) / 2) * mo (i + (j + k) / 2) * TT 0 0 j k m n)
    (fun i j m n h => (hY ..).trans ((if_pos h).trans (S3cg fun e b k _ => by
      --> i j m n : ℕ;  h : i + j < d1 ∧ 2 * m ≤ j;  e b k : ℕ;  x✝ : e + b + k < d2
      --> ⊢ (if b ≤ n ∧ k + 2 * m = j + 2 * (n - b) then g e b k * (F0 ((j + k) / 2) * mo (i + e + (j + k) / 2) * TT 0 0 j k m (n - b)) else 0) = if b ≤ n then g e b k * (fun i j k m n => F0 ((j + k) / 2) * mo (i + (j + k) / 2) * TT 0 0 j k m n) (i + e) j k m (n - b) else 0
      by_cases c : k + 2 * m = j + 2 * (n - b); simp [c]; /-> c : ¬k + 2 * m = j + 2 * (n - b) -/ simp [TT_z 0 _ _ _ _ _ (.inr (.inr ⟨rfl, c⟩))])))
    hq hd (fun _ _ _ _ _ h => by rw [TT_z _ _ _ _ _ _ (h.imp id fun _ => .inl (by omega)), mul_zero]) (mom0 a0 hU y z d))
  --> this : rexp (-(β1 * ‖y‖ ^ 2 + β2 * ‖z‖ ^ 2)) * ∫ (x : Space), ev d1 f (‖x‖ ^ 2) (‖y‖ ^ 2) ⟪x, y⟫ * (ev d2 g (‖x‖ ^ 2) (‖z‖ ^ 2) ⟪x, z⟫ * (U ‖x‖ * rexp (-a * ‖x‖ ^ 2))) = rexp (-(β1 * ‖y‖ ^ 2 + β2 * ‖z‖ ^ 2)) * (1 * ev (d + 1) q (‖y‖ ^ 2) (‖z‖ ^ 2) ⟪y, z⟫)
  simp only [← integral_const_mul] at this
  --> this : ∫ (a_1 : Space), … * (ev d1 f (‖a_1‖ ^ 2) (‖y‖ ^ 2) ⟪a_1, y⟫ * (ev d2 g (‖a_1‖ ^ 2) (‖z‖ ^ 2) ⟪a_1, z⟫ * (U ‖a_1‖ * rexp (-a * ‖a_1‖ ^ 2)))) = …
  refine Eq.trans ?_ (this.symm.trans (Icg fun x => ?_)) <;> simp [GP, ea, add_mul, sub_mul, exp_add, exp_neg, exp_sub] <;> ring
def gmo (α : ℝ) (t : ℕ) := √(π / α) / 2 * ∏ i ∈ range (t + 1), (2 * i + 1) / (2 * α)
lemma wgt1 (h : 0 < α) : Wgt (fun _ => 1) α (gmo α) := ⟨by fun_prop, ⟨1, by simp⟩, fun t => by simpa only [one_mul, gmo] using (int_gm h t).2.symm⟩
lemma marg {T : P3} (eT : T = fun i k => TT 1 i 0 k 0) (h : ∀ n, r n = Σ3 (d + 1) i b k, if b ≤ n then p i b k * (F1 α γ i k (n - b) * T i k (n - b)) else 0)
    (e : 0 < α ∧ γ ≠ 0 ∧ α' = β - γ ^ 2 / (4 * α)) (z) : RP (d + 1) r α' z = ∫ x, GP (d + 1) p α β γ (x, z) := by
  obtain ⟨a, b, rfl⟩ := e
  --> a : 0 < α;  b : γ ≠ 0
  --> ⊢ RP (d + 1) r (β - γ ^ 2 / (4 * α)) z = ∫ (x : Space), GP (d + 1) p α β γ (x, z)
  subst eT
  --> h : ∀ (n : ℕ), r n = ∑ i ∈ range (d + 1), ∑ b ∈ range (d + 1 - i), ∑ k ∈ range (d + 1 - i - b), if b ≤ n then p i b k * (F1 α γ i k (n - b) * (fun i k => TT 1 i 0 k 0) i k (n - b)) else 0
  refine ((HI.S3 (d := d + 1) fun i j k _ => (mom1 a b 0 z d i 0 k (by omega)).smul (p i j k * (‖z‖ ^ 2) ^ j * exp (-(β * ‖z‖ ^ 2)))).cg (fun x => ?_) ?_).2.symm
  --> x : Space
  --> ⊢ ∑ i ∈ range (d + 1), ∑ j ∈ range (d + 1 - i), ∑ l ∈ range (d + 1 - i - j), p i j l * (‖z‖ ^ 2) ^ j * rexp (-(β * ‖z‖ ^ 2)) * (mon 0 z i 0 l x * rexp (-α * ‖x‖ ^ 2 + -γ * ⟪x, z⟫)) = GP (d + 1) p α β γ (x, z)
  · simp only [GP, ev, sum_mul, mon, neg_add, exp_add, neg_mul]
    exact S3cg fun _ _ _ _ => by ring
  --> ⊢ ∑ i ∈ range (d + 1), ∑ j ∈ range (d + 1 - i), ∑ l ∈ range (d + 1 - i - j), p i j l * (‖z‖ ^ 2) ^ j * rexp (-(β * ‖z‖ ^ 2)) * (rexp (γ ^ 2 / (4 * α) * ‖z‖ ^ 2) * tv d (fun m n => F1 α γ i l n * F2 α γ 0 m * TT 1 i 0 l m n) 0 0 z) = …
  simp only [RP, h, sum_mul]
  --> ⊢ … = ∑ x ∈ range (d + 1), ∑ x_1 ∈ range (d + 1), ∑ x_2 ∈ range (d + 1 - x_1), ∑ i ∈ range (d + 1 - x_1 - x_2), (if x_2 ≤ x then p x_1 x_2 i * (F1 α γ x_1 i (x - x_2) * TT 1 x_1 0 i 0 (x - x_2)) else 0) * (‖z‖ ^ 2) ^ x * rexp (-((β - γ ^ 2 / (4 * α)) * ‖z‖ ^ 2))
  rw [sum_comm]; refine Scg fun i _ => ?_
  --> i : ℕ;  x✝ : i < d + 1
  --> ⊢ … = ∑ x ∈ range (d + 1), ∑ x_1 ∈ range (d + 1 - i), ∑ i_1 ∈ range (d + 1 - i - x_1), (if x_1 ≤ x then p i x_1 i_1 * (F1 α γ i i_1 (x - x_1) * TT 1 i 0 i_1 0 (x - x_1)) else 0) * (‖z‖ ^ 2) ^ x * …
  rw [sum_comm]; refine Scg fun b _ => ?_
  --> b : ℕ;  x✝ : b < d + 1 - i
  --> ⊢ ∑ l ∈ range (d + 1 - i - b), p i b l * (‖z‖ ^ 2) ^ b * rexp (-(β * ‖z‖ ^ 2)) * … = ∑ x ∈ range (d + 1), ∑ i_1 ∈ range (d + 1 - i - b), (if b ≤ x then p i b i_1 * (F1 α γ i i_1 (x - b) * TT 1 i 0 i_1 0 (x - b)) else 0) * (‖z‖ ^ 2) ^ x * …
  rw [sum_comm]; refine Scg fun k _ => ?_
  --> k : ℕ;  x✝ : k < d + 1 - i - b
  --> ⊢ p i b k * (‖z‖ ^ 2) ^ b * rexp (-(β * ‖z‖ ^ 2)) * (rexp (γ ^ 2 / (4 * α) * ‖z‖ ^ 2) * tv d (fun m n => F1 α γ i k n * F2 α γ 0 m * TT 1 i 0 k m n) 0 0 z) = ∑ x ∈ range (d + 1), (if b ≤ x then p i b k * (F1 α γ i k (x - b) * TT 1 i 0 k 0 (x - b)) else 0) * (‖z‖ ^ 2) ^ x * …
  rw [← sum_mul, sum_sh d b (fun n => p i b k * (F1 α γ i k n * TT 1 i 0 k 0 n)) _ le_rfl fun n _ => by rw [TT_z _ _ _ _ _ _ (.inr (.inl (by omega)))]; simp, tv, sum_range_succ']
  simp [fun m n => TT_z 1 i 0 k (m + 1) n (by simp), F2, mul_sum, sum_mul, sub_mul, exp_sub, exp_neg]
  --> ⊢ ∑ i_1 ∈ range (d + 1), p i b k * (‖z‖ ^ 2) ^ b * (rexp (β * ‖z‖ ^ 2))⁻¹ * (rexp (γ ^ 2 / (4 * α) * ‖z‖ ^ 2) * (F1 α γ i k i_1 * TT 1 i 0 k 0 i_1 * (‖z‖ ^ 2) ^ i_1)) = ∑ i_1 ∈ range (d + 1), p i b k * (F1 α γ i k i_1 * TT 1 i 0 k 0 i_1) * (‖z‖ ^ 2) ^ (i_1 + b) * (rexp (γ ^ 2 / (4 * α) * ‖z‖ ^ 2) / rexp (β * ‖z‖ ^ 2))
  exact Scg fun _ _ => by ring
lemma four {T : P3} (eT : T = fun i k => TT 1 i 0 k 0) (h : ∀ n, r' n = ∑ i ∈ range (d + 1), r i * (√(π / α) / (2 * π)) ^ 3 / (2 * α) ^ i * (-1 / (2 * α)) ^ n * T i 0 n)
    (e : 0 < α ∧ α' = 1 / (4 * α)) : Spec (RP (d + 1) r α) (RP (d + 1) r' α') ∧ ∫ x, RP (d + 1) r α x = (2 * π) ^ 3 * r' 0 := by
  obtain ⟨a, b⟩ := e
  --> a : 0 < α;  b : α' = 1 / (4 * α)
  have D := RP_dec (d := d + 1) (r := r) a
  --> D : Dec (RP (d + 1) r α)
  have D' := (RP_dec (d := d + 1) (r := r') (α := α') (by rw [b]; positivity)).I volume
  --> D' : Integrable (RP (d + 1) r' α') volume
  have E (k) : FT (RP (d + 1) r α ·) k = ((2 * π) ^ 3 * RP (d + 1) r' α' k : ℝ) := by
    obtain ⟨σ, s0, rfl, e⟩ := ex_sig a
    --> σ : ℝ;  s0 : σ > 0
    --> h : ∀ (n : ℕ), r' n = ∑ i ∈ range (d + 1), r i * (√(π / (1 / (2 * σ ^ 2))) / (2 * π)) ^ 3 / (2 * (1 / (2 * σ ^ 2))) ^ i * (-1 / (2 * (1 / (2 * σ ^ 2)))) ^ n * T i 0 n
    --> a : 0 < 1 / (2 * σ ^ 2);  b : α' = 1 / (4 * (1 / (2 * σ ^ 2)))
    --> D : Dec (RP (d + 1) r (1 / (2 * σ ^ 2)));  e : √(π / (1 / (2 * σ ^ 2))) = σ * √(π / 2⁻¹)
    --> ⊢ FT (fun x => ↑(RP (d + 1) r (1 / (2 * σ ^ 2)) x)) k = ↑((2 * π) ^ 3 * RP (d + 1) r' α' k)
    have : (σ : ℂ) ≠ 0 := mod_cast s0.ne'
    rw [FT, FM, I_scale s0, Icg (g := fun x => ∑ i ∈ range (d + 1), r i * (σ ^ 2) ^ i * mf Complex.I 0 (σ • k) i 0 0 x), integral_finset_sum _ fun _ _ => (mf_int ..).const_mul _]
    --> ⊢ σ ^ 3 • ∑ i ∈ range (d + 1), ∫ (a : Space), ↑(r i) * (↑σ ^ 2) ^ i * mf Complex.I 0 (σ • k) i 0 0 a = ↑((2 * π) ^ 3 * RP (d + 1) r' α' k)
    · simp only [RP, h, e, sum_mul]; rw [sum_comm, mul_sum, smul_sum, Complex.ofReal_sum]
      --> ⊢ ∑ x ∈ range (d + 1), σ ^ 3 • ∫ (a : Space), ↑(r x) * (↑σ ^ 2) ^ x * mf Complex.I 0 (σ • k) x 0 0 a = ∑ i ∈ range (d + 1), ↑((2 * π) ^ 3 * ∑ x ∈ range (d + 1), r i * (σ * √(π / 2⁻¹) / (2 * π)) ^ 3 / (2 * (1 / (2 * σ ^ 2))) ^ i * (-1 / (2 * (1 / (2 * σ ^ 2)))) ^ x * T i 0 x * (‖k‖ ^ 2) ^ x * rexp (-(α' * ‖k‖ ^ 2)))
      refine Scg fun i _ => ?_
      --> i : ℕ;  x✝ : i < d + 1
      --> ⊢ σ ^ 3 • ∫ (a : Space), ↑(r i) * (↑σ ^ 2) ^ i * mf Complex.I 0 (σ • k) i 0 0 a = …
      have := Mo_0 1 .I 0 (σ • k) d i 0 (by omega)
      --> this : Complex.I ^ 0 * Mo (↑1 * Complex.I) 0 (σ • k) i 0 0 = Zg (↑1 * Complex.I) (σ • k) * ∑ n ∈ range (d + 1), ↑(TT 1 i 0 0 0 n) * (Complex.I ^ 2 * ↑‖σ • k‖ ^ 2) ^ n
      simp only [pow_zero, one_mul, Complex.ofReal_one, Mo] at this
      --> this : ∫ (x : Space), mf Complex.I 0 (σ • k) i 0 0 x = Zg Complex.I (σ • k) * …
      rw [integral_const_mul, this, b, show 2 * (1 / (2 * σ ^ 2)) = (σ ^ 2)⁻¹ by ring, show 4 * (1 / (2 * σ ^ 2)) = (σ ^ 2 / 2)⁻¹ by ring]
      --> ⊢ σ ^ 3 • (↑(r i) * (↑σ ^ 2) ^ i * (Zg Complex.I (σ • k) * ∑ n ∈ range (d + 1), ↑(TT 1 i 0 0 0 n) * (Complex.I ^ 2 * ↑‖σ • k‖ ^ 2) ^ n)) = ↑((2 * π) ^ 3 * ∑ x ∈ range (d + 1), … / (σ ^ 2)⁻¹ ^ i * (-1 / (σ ^ 2)⁻¹) ^ x * T i 0 x * (‖k‖ ^ 2) ^ x * rexp (-(1 / (σ ^ 2 / 2)⁻¹ * ‖k‖ ^ 2)))
      simp only [inv_pow, div_inv_eq_mul, mul_sum, Complex.real_smul, Complex.ofReal_sum, Zg, Complex.I_sq, norm_smul, norm_of_nonneg s0.le, eT]
      --> ⊢ ∑ i_1 ∈ range (d + 1), ↑(σ ^ 3) * (↑(r i) * (↑σ ^ 2) ^ i * (↑(√(π * 2) ^ 3) * Complex.exp (-1 * ↑(σ * ‖k‖) ^ 2 / (4 * ↑2⁻¹)) * (↑(TT 1 i 0 0 0 i_1) * (-1 * ↑(σ * ‖k‖) ^ 2) ^ i_1))) = ∑ i_1 ∈ range (d + 1), ↑((2 * π) ^ 3 * (r i * (σ * √(π * 2) / (2 * π)) ^ 3 * (σ ^ 2) ^ i * (-1 * σ ^ 2) ^ i_1 * TT 1 i 0 0 0 i_1 * (‖k‖ ^ 2) ^ i_1 * rexp (-(1 * (σ ^ 2 / 2) * ‖k‖ ^ 2))))
      refine Scg fun n _ => ?_
      --> n : ℕ;  x✝ : n < d + 1
      --> ⊢ ↑(σ ^ 3) * (↑(r i) * (↑σ ^ 2) ^ i * (… * (↑(TT 1 i 0 0 0 n) * (-1 * ↑(σ * ‖k‖) ^ 2) ^ n))) = ↑((2 * π) ^ 3 * (… * (-1 * σ ^ 2) ^ n * TT 1 i 0 0 0 n * (‖k‖ ^ 2) ^ n * rexp (-(1 * (σ ^ 2 / 2) * ‖k‖ ^ 2))))
      push_cast; field_simp; /-> ⊢ ↑(r i) * Complex.exp (-(↑σ ^ 2 * ↑‖k‖ ^ 2 * 2 / 4)) * ↑(TT 1 i 0 0 0 n) * (-(↑σ ^ 2 * ↑‖k‖ ^ 2)) ^ n = ↑(r i) * ↑(TT 1 i 0 0 0 n) * (-↑σ ^ 2) ^ n * (↑‖k‖ ^ 2) ^ n * Complex.exp (-(↑σ ^ 2 * ↑‖k‖ ^ 2 / 2)) -/ ring_nf
    --> ⊢ ∀ (x : Space), ex ⟪k, σ • x⟫ * ↑(RP (d + 1) r (1 / (2 * σ ^ 2)) (σ • x)) = ∑ i ∈ range (d + 1), ↑(r i) * (↑σ ^ 2) ^ i * mf Complex.I 0 (σ • k) i 0 0 x
    · intro x
      --> x : Space
      simp only [RP, mf, mon, ex, Complex.exp_add, inner_smul_right, norm_smul, norm_of_nonneg s0.le, real_inner_comm k]
      --> ⊢ Complex.exp (↑(σ * ⟪k, x⟫) * Complex.I) * ↑((∑ x_1 ∈ range (d + 1), r x_1 * ((σ * ‖x‖) ^ 2) ^ x_1) * rexp (-(1 / (2 * σ ^ 2) * (σ * ‖x‖) ^ 2))) = ∑ x_1 ∈ range (d + 1), ↑(r x_1) * (↑σ ^ 2) ^ x_1 * (↑((‖x‖ ^ 2) ^ x_1 * ⟪x, 0⟫ ^ 0 * (σ * ⟪k, x⟫) ^ 0) * (Complex.exp (-↑2⁻¹ * ↑‖x‖ ^ 2) * Complex.exp (Complex.I * ↑(σ * ⟪k, x⟫))))
      push_cast; simp only [sum_mul, mul_sum, mul_pow]
      --> ⊢ ∑ i ∈ range (d + 1), Complex.exp (↑σ * ↑⟪k, x⟫ * Complex.I) * (↑(r i) * ((↑σ ^ 2) ^ i * (↑‖x‖ ^ 2) ^ i) * Complex.exp (-(1 / (2 * ↑σ ^ 2) * (↑σ ^ 2 * ↑‖x‖ ^ 2)))) = ∑ x_1 ∈ range (d + 1), ↑(r x_1) * (↑σ ^ 2) ^ x_1 * ((↑‖x‖ ^ 2) ^ x_1 * ↑⟪x, 0⟫ ^ 0 * (↑σ ^ 0 * ↑⟪k, x⟫ ^ 0) * (Complex.exp (-2⁻¹ * ↑‖x‖ ^ 2) * Complex.exp (Complex.I * (↑σ * ↑⟪k, x⟫))))
      exact Scg fun n _ => by field_simp
  have F : FourierTransform.fourier (fun x => (RP (d + 1) r α x : ℂ)) = fun k => (((2 * π) ^ 3 * RP (d + 1) r' α' ((2 * π) • k) : ℝ) : ℂ) := by
    ext k
    --> k : Space
    --> ⊢ FourierTransform.fourier (fun x => ↑(RP (d + 1) r α x)) k = ↑((2 * π) ^ 3 * RP (d + 1) r' α' ((2 * π) • k))
    rw [Real.fourier_eq']
    --> ⊢ ∫ (v : Space), Complex.exp (↑(-2 * π * ⟪v, k⟫) * Complex.I) • ↑(RP (d + 1) r α v) = …
    refine (Icg fun x => ?_).trans ((E (-((2 * π) • k))).trans (by simp only [RP, norm_neg]))
    --> x : Space
    --> ⊢ Complex.exp (↑(-2 * π * ⟪x, k⟫) * Complex.I) • ↑(RP (d + 1) r α x) = ex ⟪-((2 * π) • k), x⟫ * (fun x => ↑(RP (d + 1) r α x)) x
    simp [ex, inner_smul_right, real_inner_comm x]
  refine ⟨⟨D', fun x => ?_⟩, ?_⟩
  --> x : Space  ⊢ ↑(RP (d + 1) r α x) = FT (fun x => ↑(RP (d + 1) r' α' x)) x
  · have := congrFun (Continuous.fourierInv_fourier_eq (f := fun x => (RP (d + 1) r α x : ℂ)) (Complex.continuous_ofReal.comp D.1) (D.I _).ofReal (by
      --> ⊢ Integrable (FourierTransform.fourier fun x => ↑(RP (d + 1) r α x)) volume
      rw [F]; exact ((D'.comp_smul two_pi_pos.ne').const_mul _).ofReal)) x
    --> this : FourierTransformInv.fourierInv (FourierTransform.fourier fun x => ↑(RP (d + 1) r α x)) x = ↑(RP (d + 1) r α x)
    rw [← this, F, Real.fourierInv_eq', FT, FM, eq_comm, I_scale two_pi_pos, ← integral_smul]
    --> ⊢ ∫ (a : Space), (2 * π) ^ 3 • (ex ⟪x, (2 * π) • a⟫ * ↑(RP (d + 1) r' α' ((2 * π) • a))) = ∫ (v : Space), Complex.exp (↑(2 * π * ⟪v, x⟫) * Complex.I) • ↑((2 * π) ^ 3 * RP (d + 1) r' α' ((2 * π) • v))
    refine Icg fun k => ?_
    --> k : Space
    --> ⊢ (2 * π) ^ 3 • (ex ⟪x, (2 * π) • k⟫ * ↑(RP (d + 1) r' α' ((2 * π) • k))) = Complex.exp (↑(2 * π * ⟪k, x⟫) * Complex.I) • ↑((2 * π) ^ 3 * RP (d + 1) r' α' ((2 * π) • k))
    simp [ex, inner_smul_right, real_inner_comm x]; /-> ⊢ (2 * ↑π) ^ 3 * (Complex.exp (2 * ↑π * ↑⟪x, k⟫ * Complex.I) * ↑(RP (d + 1) r' α' ((2 * π) • k))) = Complex.exp (2 * ↑π * ↑⟪x, k⟫ * Complex.I) * ((2 * ↑π) ^ 3 * ↑(RP (d + 1) r' α' ((2 * π) • k))) -/ ring
  --> ⊢ ∫ (x : Space), RP (d + 1) r α x = (2 * π) ^ 3 * r' 0
  · apply Complex.ofReal_injective
    --> ⊢ ↑(∫ (x : Space), RP (d + 1) r α x) = ↑((2 * π) ^ 3 * r' 0)
    have z : RP (d + 1) r' α' 0 = r' 0 := by simp [RP, sum_range_succ']
    simpa [FM, z, integral_complex_ofReal] using E 0

def upc (d : ℕ) (r : ℕ → ℝ) (α σ a b : ℝ) :=
  let c := fun j => σ * ∑ i ∈ range (d - j), r (i + j) * (i + j).choose j * a ^ i
  let P := ∑ j ∈ range d, if j = 0 then c j else |c j| * (b - a) ^ j
  max (P * exp (-(α * a))) (P * exp (-(α * b)))
lemma upc_le (d r) (h : 0 ≤ α) (σ) {a b x} (e : a ≤ ‖x‖ ^ 2 ∧ ‖x‖ ^ 2 ≤ b) : σ * RP d r α x ≤ upc d r α σ a b := by
  obtain ⟨e1, e2⟩ := e
  --> e1 : a ≤ ‖x‖ ^ 2;  e2 : ‖x‖ ^ 2 ≤ b
  unfold upc RP; generalize ‖x‖ ^ 2 = s at *
  --> s : ℝ;  e1 : a ≤ s;  e2 : s ≤ b
  --> ⊢ σ * ((∑ i ∈ range d, r i * s ^ i) * rexp (-(α * s))) ≤ have c := fun j => σ * ∑ i ∈ range (d - j), r (i + j) * ↑((i + j).choose j) * a ^ i; have P := ∑ j ∈ range d, if j = 0 then c j else |c j| * (b - a) ^ j; max (P * rexp (-(α * a))) (P * rexp (-(α * b)))
  extract_lets c P
  --> c : ℕ → ℝ;  P : ℝ
  --> ⊢ σ * ((∑ i ∈ range d, r i * s ^ i) * rexp (-(α * s))) ≤ max (P * rexp (-(α * a))) (P * rexp (-(α * b)))
  have : σ * ∑ i ∈ range d, r i * (s - a + a) ^ i ≤ P := by
    refine Eq.trans_le (b := ∑ j ∈ range d, c j * (s - a) ^ j) (Eq.symm ?_) (sum_le_sum fun j _ => ?_)
    --> ⊢ ∑ j ∈ range d, c j * (s - a) ^ j = σ * ∑ i ∈ range d, r i * (s - a + a) ^ i
    · simp only [c, add_pow, mul_sum, sum_mul]
      --> ⊢ ∑ x ∈ range d, ∑ i ∈ range (d - x), σ * (r (i + x) * ↑((i + x).choose x) * a ^ i) * (s - a) ^ x = ∑ x ∈ range d, ∑ i ∈ range (x + 1), σ * (r x * ((s - a) ^ i * a ^ (x - i) * ↑(x.choose i)))
      rix (fun ⟨j, i⟩ => ⟨i + j, j⟩) (fun ⟨i, j⟩ => ⟨j, i - j⟩)
      --> ⊢ ∀ (a_1 b : ℕ), a_1 < d ∧ b < d - a_1 → σ * (r (b + a_1) * ↑((b + a_1).choose a_1) * a ^ b) * (s - a) ^ a_1 = σ * (r (b + a_1) * ((s - a) ^ a_1 * a ^ (b + a_1 - a_1) * ↑((b + a_1).choose a_1)))
      intros; rw [Nat.add_sub_cancel]; /-> a✝ : a✝¹ < d ∧ b✝ < d - a✝¹  ⊢ σ * (r (b✝ + a✝¹) * ↑((b✝ + a✝¹).choose a✝¹) * a ^ b✝) * (s - a) ^ a✝¹ = σ * (r (b✝ + a✝¹) * ((s - a) ^ a✝¹ * a ^ b✝ * ↑((b✝ + a✝¹).choose a✝¹))) -/ ring
    --> j : ℕ;  x✝ : j ∈ range d  ⊢ c j * (s - a) ^ j ≤ if j = 0 then c j else |c j| * (b - a) ^ j
    · split_ifs with e; /-> e : j = 0  ⊢ c j * (s - a) ^ j ≤ c j -/ simp [e]
      --> e : ¬j = 0  ⊢ c j * (s - a) ^ j ≤ |c j| * (b - a) ^ j
      have := sub_nonneg.2 e1
      --> this : 0 ≤ s - a
      gcongr; /-> ⊢ c j ≤ |c j| -/ exact le_abs_self _
  rw [sub_add_cancel] at this
  --> this : σ * ∑ i ∈ range d, r i * s ^ i ≤ P
  grw [← mul_assoc, this]
  --> ⊢ P * rexp (-(α * s)) ≤ max (P * rexp (-(α * a))) (P * rexp (-(α * b)))
  rcases le_total 0 P with p | p
  --> p : 0 ≤ P
  · exact le_max_of_le_left (by gcongr)
  --> p : P ≤ 0
  · exact le_max_of_le_right (mul_le_mul_of_nonpos_left (by gcongr) p)
def farc (d : ℕ) (r : ℕ → ℝ) (α ε S : ℝ) := ∑ i ∈ range d, |r i| * S ^ i * exp ((ε - α) * S)
lemma farc_le (d : ℕ) (r α ε) {S x} (e : S ≤ ‖x‖ ^ 2) (h : 0 < S ∧ d ≤ (α - ε) * S + 1) : |RP d r α x| ≤ farc d r α ε S * exp (-(ε * ‖x‖ ^ 2)) := by
  obtain ⟨S0, h⟩ := h
  --> S0 : 0 < S;  h : ↑d ≤ (α - ε) * S + 1
  obtain ⟨t, t0, ht⟩ : ∃ t ≥ 0, ‖x‖ ^ 2 = S * (t + 1) := ⟨‖x‖ ^ 2 / S - 1, by simpa [one_le_div S0], by field_simp; /-> ⊢ ‖x‖ ^ 2 = ‖x‖ ^ 2 - S + S -/ ring⟩
  simp only [RP, farc, sum_mul, ht]
  --> ⊢ |∑ i ∈ range d, r i * (S * (t + 1)) ^ i * rexp (-(α * (S * (t + 1))))| ≤ ∑ i ∈ range d, |r i| * S ^ i * rexp ((ε - α) * S) * rexp (-(ε * (S * (t + 1))))
  refine (abs_sum_le_sum_abs ..).trans (sum_le_sum fun i hi => ?_)
  --> i : ℕ;  hi : i ∈ range d
  --> ⊢ |r i * (S * (t + 1)) ^ i * rexp (-(α * (S * (t + 1))))| ≤ |r i| * S ^ i * rexp ((ε - α) * S) * rexp (-(ε * (S * (t + 1))))
  have : (i + 1 : ℝ) ≤ d := mod_cast mem_range.1 hi
  rw [mul_assoc, abs_mul, abs_of_nonneg (a := _ * _) (by positivity), mul_pow]
  --> ⊢ |r i| * (S ^ i * (t + 1) ^ i * rexp (-(α * (S * (t + 1))))) ≤ …
  simp only [mul_assoc]; gcongr _ * (_ * ?_)
  --> ⊢ (t + 1) ^ i * rexp (-(α * (S * (t + 1)))) ≤ rexp ((ε - α) * S) * rexp (-(ε * (S * (t + 1))))
  grw [pow_le_pow_left₀ (by positivity) (add_one_le_exp t)]
  --> ⊢ rexp t ^ i * rexp (-(α * (S * (t + 1)))) ≤ rexp ((ε - α) * S) * rexp (-(ε * (S * (t + 1))))
  simp only [← exp_nat_mul, ← exp_add, exp_le_exp]
  --> ⊢ ↑i * t + -(α * (S * (t + 1))) ≤ (ε - α) * S + -(ε * (S * (t + 1)))
  linear_combination t * (this + h)
def cel (h : ℝ) (c : ℕ) (r : ℝ) := c * h ≤ r ∧ r < (c + 1) * h
def stp (n : ℕ) (h : ℝ) (m : ℕ → ℝ) (r : ℝ) := ∑ c ∈ range n, m c * (Set.Ico (c * h) ((c + 1) * h)).indicator 1 r
variable {n : ℕ} {h : ℝ} {m : ℕ → ℝ}
lemma stp_meas : Measurable (stp n h m) := Finset.measurable_sum _ fun _ _ => (measurable_const.indicator measurableSet_Ico).const_mul _
lemma stp_nn (m0 : ∀ c < n, 0 ≤ m c) (r) : 0 ≤ stp n h m r :=
  sum_nonneg fun c hc => mul_nonneg (m0 c (mem_range.1 hc)) (Set.indicator_nonneg (by simp) _)
lemma stp_bd (n h m) (a : 0 ≤ α) : ∃ C, ∀ r ≥ 0, |stp n h m r * exp (α * r ^ 2)| ≤ C := by
  refine ⟨∑ c ∈ range n, |m c| * exp (α * ((c + 1) * h) ^ 2), fun r r0 => ?_⟩
  --> r : ℝ;  r0 : r ≥ 0
  --> ⊢ |stp n h m r * rexp (α * r ^ 2)| ≤ ∑ c ∈ range n, |m c| * rexp (α * ((↑c + 1) * h) ^ 2)
  rw [stp, sum_mul]; refine (abs_sum_le_sum_abs ..).trans (sum_le_sum fun i hi => ?_)
  --> i : ℕ;  hi : i ∈ range n
  --> ⊢ |m i * (Set.Ico (↑i * h) ((↑i + 1) * h)).indicator 1 r * rexp (α * r ^ 2)| ≤ |m i| * rexp (α * ((↑i + 1) * h) ^ 2)
  unfold Set.indicator; split_ifs with e <;> simp
  --> e : r ∈ Set.Ico (↑i * h) ((↑i + 1) * h)
  --> ⊢ |m i| * rexp (α * r ^ 2) ≤ |m i| * rexp (α * ((↑i + 1) * h) ^ 2)
  · gcongr; /-> ⊢ r ≤ (↑i + 1) * h -/ exact e.2.le
  --> e : r ∉ Set.Ico (↑i * h) ((↑i + 1) * h)  ⊢ 0 ≤ |m i| * rexp (α * ((↑i + 1) * h) ^ 2)
  · positivity
lemma stp_cases (h0 : 0 < h) (m0 : ∀ c < n, 0 ≤ m c) (x : Space) : (n * h) ^ 2 ≤ ‖x‖ ^ 2 ∨
    ∃ c < n, ((c * h) ^ 2 ≤ ‖x‖ ^ 2 ∧ ‖x‖ ^ 2 ≤ ((c + 1) * h) ^ 2) ∧ m c ≤ stp n h m ‖x‖ := by
  refine (le_or_gt (n * h) ‖x‖).imp (fun _ => by gcongr) fun e => ?_
  --> e : ‖x‖ < ↑n * h
  --> ⊢ ∃ c < n, ((↑c * h) ^ 2 ≤ ‖x‖ ^ 2 ∧ ‖x‖ ^ 2 ≤ ((↑c + 1) * h) ^ 2) ∧ m c ≤ stp n h m ‖x‖
  have a := (le_div_iff₀ h0).1 (Nat.floor_le (a := ‖x‖ / h) (by positivity))
  --> a : ↑⌊‖x‖ / h⌋₊ * h ≤ ‖x‖
  have b := (div_lt_iff₀ h0).1 (Nat.lt_floor_add_one (‖x‖ / h))
  --> b : ‖x‖ < (↑⌊‖x‖ / h⌋₊ + 1) * h
  generalize ⌊‖x‖ / h⌋₊ = c at *
  --> c : ℕ;  a : ↑c * h ≤ ‖x‖;  b : ‖x‖ < (↑c + 1) * h
  have : c < n := Nat.cast_lt.1 (lt_of_mul_lt_mul_right (a.trans_lt e) h0.le)
  refine ⟨c, this, ⟨by gcongr, by gcongr⟩, le_trans ?_ (single_le_sum (f := fun c => m c * _) (fun c hc => mul_nonneg (m0 c (mem_range.1 hc)) (Set.indicator_nonneg (by simp) _)) (mem_range.2 this))⟩
  --> ⊢ m c ≤ m c * (Set.Ico (↑c * h) ((↑c + 1) * h)).indicator 1 ‖x‖
  simp [a, b]
def smo (n : ℕ) (h : ℝ) (m : ℕ → ℝ) (k : ℕ) := ∑ c ∈ range n, m c * ((((c + 1) * h) ^ (k + 1) - (c * h) ^ (k + 1)) / (k + 1))
lemma stp_int (n m) (h0 : 0 < h) (k) : HI (volume.restrict (Set.Ioi 0)) (fun r => r ^ k * stp n h m r) (smo n h m k) := by
  simp only [stp, mul_sum, mul_left_comm _ (m _), ← Set.indicator_mul_right _ (· ^ k : ℝ → ℝ), Pi.one_apply, mul_one, restrict_Ioi_eq_restrict_Ici]
  --> ⊢ HI (volume.restrict (Set.Ici 0)) (fun r => ∑ x ∈ range n, m x * (Set.Ico (↑x * h) ((↑x + 1) * h)).indicator (fun j => j ^ k) r) (smo n h m k)
  refine .sum _ fun c _ => .smul ?_ _
  --> c : ℕ;  x✝ : c ∈ range n
  --> ⊢ HI (volume.restrict (Set.Ici 0)) ((Set.Ico (↑c * h) ((↑c + 1) * h)).indicator fun j => j ^ k) ((((↑c + 1) * h) ^ (k + 1) - (↑c * h) ^ (k + 1)) / (↑k + 1))
  rw [HI, integrable_indicator_iff measurableSet_Ico, integral_indicator measurableSet_Ico, IntegrableOn,
    Measure.restrict_restrict_of_subset (Set.Ico_subset_Ici_self.trans (Set.Ici_subset_Ici.2 (by positivity))), restrict_Ico_eq_restrict_Ioc,
    ← intervalIntegral.integral_of_le (by linarith)]
  --> ⊢ Integrable (fun j => j ^ k) (volume.restrict (Set.Ioc (↑c * h) ((↑c + 1) * h))) ∧ ∫ (x : ℝ) in ↑c * h..(↑c + 1) * h, x ^ k = … / (↑k + 1)
  exact ⟨(continuous_pow k).integrableOn_Ioc, integral_pow _⟩
lemma stp_I (n m) (h0 : 0 < h) : HI volume (fun x : Space => stp n h m ‖x‖) (4 * π * smo n h m 2) := by
  rw [HI, integrable_fun_norm_addHaar, integral_fun_norm_addHaar]
  --> ⊢ IntegrableOn (fun y => y ^ (Module.finrank ℝ Space - 1) • stp n h m y) (Set.Ioi 0) volume ∧ Module.finrank ℝ Space • volume.real (Metric.ball 0 1) • ∫ (y : ℝ) in Set.Ioi 0, y ^ (Module.finrank ℝ Space - 1) • stp n h m y = 4 * π * smo n h m 2
  have := stp_int n m h0 2
  --> this : HI (volume.restrict (Set.Ioi 0)) (fun r => r ^ 2 * stp n h m r) (smo n h m 2)
  simp [IntegrableOn, this.1, this.2, Measure.real]; rw [ENNReal.toReal_ofReal (by positivity)]; /-> ⊢ 3 * (π * 4 / 3 * smo n h m 2) = 4 * π * smo n h m 2 -/ ring
lemma vh_cell {a b s : ℝ} {k : Space} (a0 : 0 < a) (ab : a ≤ b) (s0 : 0 < s) (e : ‖k‖ ^ 2 ≤ s ^ 2) :
    (exp (-(1 / (2 * b)) ^ 2 * s ^ 2) - exp (-(1 / (2 * a)) ^ 2 * s ^ 2)) / (2 * π ^ 2 * s ^ 2) ≤ vh a b k := by
  obtain ⟨y, rfl⟩ := exists_norm_eq Space s0.le
  --> y : Space;  s0 : 0 < ‖y‖;  e : ‖k‖ ^ 2 ≤ ‖y‖ ^ 2
  --> ⊢ (rexp (-(1 / (2 * b)) ^ 2 * ‖y‖ ^ 2) - rexp (-(1 / (2 * a)) ^ 2 * ‖y‖ ^ 2)) / (2 * π ^ 2 * ‖y‖ ^ 2) ≤ vh a b k
  simp only [one_div]
  --> ⊢ (rexp (-(2 * b)⁻¹ ^ 2 * ‖y‖ ^ 2) - rexp (-(2 * a)⁻¹ ^ 2 * ‖y‖ ^ 2)) / (2 * π ^ 2 * ‖y‖ ^ 2) ≤ vh a b k
  have I (k) : IntegrableOn (gh · k) (Set.Ioc a b) := by
    refine (ContinuousOn.integrableOn_Icc fun s hs => ContinuousAt.continuousWithinAt ?_).mono_set Set.Ioc_subset_Icc_self
    --> hs : s ∈ Set.Icc a b  ⊢ ContinuousAt (fun x => gh x k) s
    have := a0.trans_le hs.1
    --> this : 0 < s
    unfold gh gs; fun_prop (disch := positivity)
  refine (vh_eq a0 ab (norm_pos_iff.1 s0)).ge.trans (mul_le_mul_of_nonneg_left (setIntegral_mono_on (I _) (I _) measurableSet_Ioc fun t ht => ?_) (by positivity))
  --> t : ℝ;  ht : t ∈ Set.Ioc a b  ⊢ gh t y ≤ gh t k
  have := a0.trans ht.1
  --> this : 0 < t
  simp only [gh, gs, neg_mul]; /-> ⊢ (2 * √π * t)⁻¹ ^ 3 * rexp (-((2 * t)⁻¹ ^ 2 * ‖y‖ ^ 2)) ≤ (2 * √π * t)⁻¹ ^ 3 * rexp (-((2 * t)⁻¹ ^ 2 * ‖k‖ ^ 2)) -/ gcongr _ * exp (-(_ * ?_))
def erf (x : ℝ) : ℝ := … (left out)
lemma erf_der (x) : HasDerivAt erf (2 / √π * exp (-x ^ 2)) x :=
  (Continuous.integral_hasStrictDerivAt (by fun_prop) 0 x).hasDerivAt.const_mul _
lemma vr_cell {a b s : ℝ} {k : Space} (ab : a ≤ b) (s0 : 0 < s) (e : ‖k‖ ^ 2 ≤ s ^ 2) : erf (b * s) / s - erf (a * s) / s ≤ vr a b k := by
  rw [vr_eq ab, ← intervalIntegral.integral_const_mul]
  --> ⊢ erf (b * s) / s - erf (a * s) / s ≤ ∫ (x : ℝ) in a..b, 2 / √π * gs x k
  refine (intervalIntegral.integral_eq_sub_of_hasDerivAt (fun t _ => ((erf_der _).comp t (hasDerivAt_mul_const s)).div_const s) ?_).ge.trans
    (intervalIntegral.integral_mono ab ?_ ?_ fun t => ?_)
  --> ⊢ IntervalIntegrable (fun t => 2 / √π * rexp (-(t * s) ^ 2) * s / s) volume a b
  iterate 3 exact Continuous.intervalIntegrable (by (try unfold gs); fun_prop) _ _
  --> t : ℝ  ⊢ 2 / √π * rexp (-(t * s) ^ 2) * s / s ≤ 2 / √π * gs t k
  simp only [gs, mul_div_cancel_right₀ _ s0.ne', mul_pow, neg_mul]; /-> ⊢ 2 / √π * rexp (-(t ^ 2 * s ^ 2)) ≤ 2 / √π * rexp (-(t ^ 2 * ‖k‖ ^ 2)) -/ gcongr _ * exp (-(_ * ?_))

lemma cs_sq' {f ψ : Space → ℝ} (c : Continuous f) (d : Continuous ψ) (s : HasCompactSupport ψ) : Integrable fun x => f x * ψ x ^ 2 :=
  Continuous.integrable_of_hasCompactSupport (by fun_prop) (s.mono fun x h e => h (by simp [e]))
lemma cs_int2 {K : Space × Space → ℝ} {φ : Space → ℝ} (h : Continuous K) (c : Continuous φ) (s : HasCompactSupport φ) : Integrable fun p => K p * (φ p.1 * φ p.2) :=
  Continuous.integrable_of_hasCompactSupport (by fun_prop) (.intro (IsCompact.prod s s) fun p hp => by
    --> ⊢ K p * (φ p.1 * φ p.2) = 0
    rcases not_and_or.1 hp with e | e <;> simp [image_eq_zero_of_notMem_tsupport e])
set_option maxHeartbeats 600000 in
lemma ople {K M Z R : Space × Space → ℝ} {u U v w : Space → ℝ} {δ C : ℝ} (cK : Continuous K) (cZ : Continuous Z) (hM : Dec M)
    (cu : Continuous u) (cv : Continuous v) (cw : Continuous w) (mU : Measurable U) (bU : ∀ x, |U x| ≤ C) (δ0 : 0 < δ)
    {c} (hR : HI volume (R · ^ 2) c) (hc : c ≤ δ ^ 2) (hU : ∀ x, 0 < U x ∧ v x ^ 2 ≤ U x * (u x - δ * w x ^ 2))
    (E : ∀ y z, K (y, z) = 2 * v y * M (y, z) - (∫ x, U x * (M (x, y) * M (x, z))) + Z (y, z) - Z (z, y) + R (y, z) * w y * w z) : OpLe K u := by
  intro φ cφ s
  --> φ : Space → ℝ;  cφ : Continuous φ;  s : HasCompactSupport φ
  --> ⊢ ∫ (p : Space × Space), K p * (φ p.1 * φ p.2) ≤ ∫ (x : Space), u x * φ x ^ 2
  have cM := hM.1
  --> cM : Continuous M
  have : ((volume : Measure Space).prod (volume : Measure Space)).IsAddHaarMeasure := inferInstance
  have := Measure.prod.instIsAddHaarMeasure (volume : Measure Space) ((volume : Measure Space).prod (volume : Measure Space))
  --> this : (volume.prod (volume.prod volume)).IsAddHaarMeasure
  obtain ⟨B, hB⟩ := s.exists_bound_of_continuous cφ
  --> B : ℝ;  hB : ∀ (x : Space), ‖φ x‖ ≤ B
  have I1 : Integrable (fun p : Space × Space × Space => U p.1 * (M (p.1, p.2.1) * M (p.1, p.2.2)) * (φ p.2.1 * φ p.2.2)) (volume.prod (volume.prod volume)) := by
    refine (((hM.mul hM fun w : Space × Space × Space => ((w.1, w.2.1), w.1, w.2.2)).I (volume.prod (volume.prod volume))).bdd_mul
    (mU.comp measurable_fst).aestronglyMeasurable (ae_of_all _ fun _ => bU _)).mul_bdd (g := fun p => φ p.2.1 * φ p.2.2) (by fun_prop) (c := B * B) (ae_of_all _ fun p => ?_)
    --> p : Space × Space × Space  ⊢ ‖φ p.2.1 * φ p.2.2‖ ≤ B * B
    exact norm_mul_le_of_le (hB p.2.1) (hB p.2.2)
  obtain ⟨W, ⟨w1, w2⟩, w3⟩ : ∃ W, HI volume (fun x => ∫ p : Space × Space, U x * (M (x, p.1) * M (x, p.2)) * (φ p.1 * φ p.2) ∂volume.prod volume) W ∧
      HI (volume.prod volume) (fun p : Space × Space => ∫ x, U x * (M (x, p.1) * M (x, p.2)) * (φ p.1 * φ p.2)) W := by
    have a := integral_prod _ I1; have b := integral_prod_symm _ I1; have c := I1.integral_prod_left; have d := I1.integral_prod_right
    --> hR : HI volume (fun x => R x ^ 2) c✝;  hc : c✝ ≤ δ ^ 2
    --> a : ∫ (z : Space × Space × Space), U z.1 * (M (z.1, z.2.1) * M (z.1, z.2.2)) * (φ z.2.1 * φ z.2.2) ∂volume.prod (volume.prod volume) = ∫ (x : Space), ∫ (y : Space × Space), U (x, y).1 * (M ((x, y).1, (x, y).2.1) * M ((x, y).1, (x, y).2.2)) * (φ (x, y).2.1 * φ (x, y).2.2) ∂volume.prod volume
    --> b : ∫ (z : Space × Space × Space), U z.1 * (M (z.1, z.2.1) * M (z.1, z.2.2)) * (φ z.2.1 * φ z.2.2) ∂volume.prod (volume.prod volume) = ∫ (y : Space × Space), ∫ (x : Space), U (x, y).1 * (M ((x, y).1, (x, y).2.1) * M ((x, y).1, (x, y).2.2)) * (φ (x, y).2.1 * φ (x, y).2.2) ∂volume.prod volume
    --> c : Integrable (fun x => ∫ (y : Space × Space), U (x, y).1 * (M ((x, y).1, (x, y).2.1) * M ((x, y).1, (x, y).2.2)) * (φ (x, y).2.1 * φ (x, y).2.2) ∂volume.prod volume) volume
    --> d : Integrable (fun y => ∫ (x : Space), U (x, y).1 * (M ((x, y).1, (x, y).2.1) * M ((x, y).1, (x, y).2.2)) * (φ (x, y).2.1 * φ (x, y).2.2)) (volume.prod volume)
    simp only at a b c d
    --> a : … = ∫ (x : Space), ∫ (y : Space × Space), U x * (M (x, y.1) * M (x, y.2)) * (φ y.1 * φ y.2) ∂volume.prod volume
    --> b : … = ∫ (y : Space × Space), ∫ (x : Space), U x * (M (x, y.1) * M (x, y.2)) * (φ y.1 * φ y.2) ∂volume.prod volume
    --> c : Integrable (fun x => ∫ (y : Space × Space), U x * (M (x, y.1) * M (x, y.2)) * (φ y.1 * φ y.2) ∂volume.prod volume) volume
    --> d : Integrable (fun y => ∫ (x : Space), U x * (M (x, y.1) * M (x, y.2)) * (φ y.1 * φ y.2)) (volume.prod volume)
    exact ⟨_, ⟨c, a.symm⟩, d, b.symm⟩
  have I2 := hi (cs_int2 (K := fun p => 2 * v p.1 * M p) (by fun_prop) cφ s)
  --> I2 : HI volume (fun p => 2 * v p.1 * M p * (φ p.1 * φ p.2)) (∫ (x : Space × Space), 2 * v x.1 * M x * (φ x.1 * φ x.2))
  have J (f : Space → ℝ) (c : Continuous f) := hi (cs_sq' c cφ s)
  --> J : ∀ (f : Space → ℝ), Continuous f → HI volume (fun x => f x * φ x ^ 2) (∫ (x : Space), f x * φ x ^ 2)
  have I3 := J (w · ^ 2) (by fun_prop)
  --> I3 : HI volume (fun x => w x ^ 2 * φ x ^ 2) (∫ (x : Space), w x ^ 2 * φ x ^ 2)
  have A := ((((J u cu).sub (I3.smul δ)).sub I2.left).add ⟨w1, w2⟩).nn fun x => by
    --> x : Space
    --> ⊢ 0 ≤ (u x * φ x ^ 2 - δ * (w x ^ 2 * φ x ^ 2) - ∫ (y : Space), 2 * v (x, y).1 * M (x, y) * (φ (x, y).1 * φ (x, y).2)) + ∫ (p : Space × Space), U x * (M (x, p.1) * M (x, p.2)) * (φ p.1 * φ p.2) ∂volume.prod volume
    have a (y) : 2 * v x * M (x, y) * (φ x * φ y) = 2 * v x * φ x * (M (x, y) * φ y) := by ring
    simp only [a, Function.comp, mul_assoc (U x), integral_const_mul, mul_mul_mul_comm (M _) (M _), integral_prod_mul (fun y => M (x, y) * φ y) fun y => M (x, y) * φ y]
    --> ⊢ 0 ≤ (… - 2 * v x * φ x * ∫ (a : Space), M (x, a) * φ a) + U x * ((∫ (a : Space), M (x, a) * φ a ∂volume) * ∫ (a : Space), M (x, a) * φ a ∂volume)
    generalize ∫ y, M (x, y) * φ y = m
    --> m : ℝ  ⊢ 0 ≤ u x * φ x ^ 2 - δ * (w x ^ 2 * φ x ^ 2) - 2 * v x * φ x * m + U x * (m * m)
    exact le_of_mul_le_mul_left (by linear_combination φ x ^ 2 * (hU x).2 + sq_nonneg (U x * m - v x * φ x)) (hU x).1
  --> A : 0 ≤ (((∫ (x : Space), u x * φ x ^ 2) - δ * ∫ (x : Space), w x ^ 2 * φ x ^ 2) - ∫ (x : Space × Space), 2 * v x.1 * M x * (φ x.1 * φ x.2)) + W
  have I4 := cs_int2 cZ cφ s
  --> I4 : Integrable (fun p => Z p * (φ p.1 * φ p.2)) volume
  have I5 : HI volume _ _ := w3
  --> I5 : HI volume (fun p => ∫ (x : Space), U x * (M (x, p.1) * M (x, p.2)) * (φ p.1 * φ p.2)) W
  have I6 : HI volume _ (∫ p, Z p * (φ p.1 * φ p.2)) := ⟨I4.swap, integral_prod_swap fun p => Z p * (φ p.1 * φ p.2)⟩
  --> I6 : HI volume ((fun p => Z p * (φ p.1 * φ p.2)) ∘ Prod.swap) (∫ (p : Space × Space), Z p * (φ p.1 * φ p.2))
  have I7 := (((((hi (cs_int2 cK cφ s)).sub I2).add I5).sub (hi I4)).add I6).cg (g := fun p => R p * (w p.1 * φ p.1) * (w p.2 * φ p.2))
    (fun ⟨y, z⟩ => by simp only [E, Function.comp, Prod.swap, integral_mul_const]; ring) (sub_add_cancel ..)
  --> I7 : HI volume (fun p => R p * (w p.1 * φ p.1) * (w p.2 * φ p.2)) (((∫ (x : Space × Space), K x * (φ x.1 * φ x.2)) - ∫ (x : Space × Space), 2 * v x.1 * M x * (φ x.1 * φ x.2)) + W)
  have I8 : HI volume (fun p : Space × Space => w p.1 ^ 2 * φ p.1 ^ 2 * (w p.2 ^ 2 * φ p.2 ^ 2)) _ := ⟨I3.1.mul_prod I3.1, integral_prod_mul (fun x => w x ^ 2 * φ x ^ 2) fun x => w x ^ 2 * φ x ^ 2⟩
  --> I8 : HI volume (fun p => w p.1 ^ 2 * φ p.1 ^ 2 * (w p.2 ^ 2 * φ p.2 ^ 2)) ((∫ (x : Space), w x ^ 2 * φ x ^ 2 ∂volume) * ∫ (y : Space), w y ^ 2 * φ y ^ 2 ∂volume)
  have n0 := I3.nn fun _ => by positivity

  --> n0 : 0 ≤ ∫ (x : Space), w x ^ 2 * φ x ^ 2
  generalize ∫ x, w x ^ 2 * φ x ^ 2 = n at *
  --> n : ℝ;  I3 : HI volume (fun x => w x ^ 2 * φ x ^ 2) n
  --> A : 0 ≤ ((∫ (x : Space), u x * φ x ^ 2) - δ * n - ∫ (x : Space × Space), 2 * v x.1 * M x * (φ x.1 * φ x.2)) + W
  --> I8 : HI volume (fun p => w p.1 ^ 2 * φ p.1 ^ 2 * (w p.2 ^ 2 * φ p.2 ^ 2)) (n * n);  n0 : 0 ≤ n
  have k {a} (h : HI volume (fun p => R p * (w p.1 * φ p.1) * (w p.2 * φ p.2)) a) : a ≤ δ * n := by
    have := (((hR.smul (a ^ 2)).add (I8.smul (δ ^ 4))).sub (h.smul (2 * a * δ ^ 2))).nn fun p => by
      --> p : Space × Space
      --> ⊢ 0 ≤ a ^ 2 * R p ^ 2 + δ ^ 4 * (w p.1 ^ 2 * φ p.1 ^ 2 * (w p.2 ^ 2 * φ p.2 ^ 2)) - 2 * a * δ ^ 2 * (R p * (w p.1 * φ p.1) * (w p.2 * φ p.2))
      linear_combination sq_nonneg (a * R p - δ ^ 2 * (w p.1 * φ p.1) * (w p.2 * φ p.2))
    --> this : 0 ≤ a ^ 2 * c + δ ^ 4 * (n * n) - 2 * a * δ ^ 2 * a
    exact le_of_sq_le_sq (le_of_mul_le_mul_left (by linear_combination this + a ^ 2 * hc) (pow_pos δ0 2)) (by positivity)
  linarith [k I7]
end Jel
end

/-! Part L8 -/
noncomputable section
set_option maxRecDepth 512
namespace Jel
open MeasureTheory Filter Topology Real Finset
open scoped RealInnerProductSpace
lemma HI.mk' {f : Space → ℝ} {a} (h : Integrable f) (e : ∫ x, f x = a) : HI volume f a := ⟨h, e⟩
lemma RP_one (r α x) : RP 1 r α x = r 0 * exp (-(α * ‖x‖ ^ 2)) := by simp [RP]
lemma RP_zero {d r α} (h : d ≠ 0) : RP d r α 0 = r 0 := by
  obtain ⟨d, rfl⟩ := Nat.exists_eq_succ_of_ne_zero h; /-> h : d.succ ≠ 0  ⊢ RP d.succ r α 0 = r 0 -/ simp [RP, sum_range_succ']
lemma exp_sq' {a b s : ℝ} (h : b = 2 * a) : exp (-(a * s)) ^ 2 = exp (-(b * s)) := by rw [sq, ← exp_add, h]; /-> ⊢ rexp (-(a * s) + -(a * s)) = rexp (-(2 * a * s)) -/ ring_nf
lemma wgtU (n m c) {h α} (h0 : 0 < h) (a : 0 < α) : Wgt (fun r => stp n h m r * exp (α * r ^ 2) + c) α fun t => smo n h m (2 * t + 2) + c * gmo α t := by
  obtain ⟨C, b⟩ := stp_bd n h m a.le
  --> C : ℝ;  b : ∀ r ≥ 0, |stp n h m r * rexp (α * r ^ 2)| ≤ C
  refine ⟨(stp_meas.mul (by fun_prop)).add_const _, ⟨C + |c|, fun r r0 => by grw [abs_add_le, b r r0]⟩, fun t =>
    (((stp_int n m h0 _).add ((int_gm a t).smul c)).cg (fun r => ?_) rfl).2.symm⟩
  --> t : ℕ;  r : ℝ
  --> ⊢ r ^ (2 * t + 2) * stp n h m r + c * (r ^ (2 * t + 2) * rexp (-α * r ^ 2)) = r ^ (2 * t + 2) * (… r * rexp (-α * r ^ 2))
  simp only [neg_mul, exp_neg]; /-> ⊢ r ^ (2 * t + 2) * stp n h m r + c * (r ^ (2 * t + 2) * (rexp (α * r ^ 2))⁻¹) = r ^ (2 * t + 2) * ((stp n h m r * rexp (α * r ^ 2) + c) * (rexp (α * r ^ 2))⁻¹) -/ field_simp
lemma U_far {s p a b c e u v : ℝ} (s0 : 0 ≤ s) (p0 : 0 < p) (h : exp a ≤ p * v) (k : c ≤ a + b) (l : v * exp b ≤ u) : exp c ≤ (s * exp e + p) * u := by
  have := pos_of_mul_pos_right ((exp_pos _).trans_le h) p0.le
  --> this : 0 < v
  grw [← l, k, exp_add, h, ← s0]; /-> ⊢ p * v * rexp b ≤ (0 * rexp e + p) * (v * rexp b) -/ linarith
lemma U_near {s p a c e u v : ℝ} (v0 : 0 < v) (p0 : 0 < p) (h : exp a / v ≤ s) (k : c ≤ a + e) (l : v ≤ u) : exp c ≤ (s * exp e + p) * u := by
  have := v0.trans_le l
  --> this : 0 < u
  grw [← h, ← l, k, exp_add, ← p0.le]; field_simp; /-> ⊢ rexp a * rexp e ≤ rexp a * rexp e + v * 0 -/ simp
def LL (f g : Space × Space → ℝ) (z : Space) := ∫ w, f (w.1 - z, w.2 - z) * g w ∂volume.prod volume
def TL (f : Space × Space → ℝ) (s : Space → ℝ) := ∫ w, f w * s (w.1 - w.2) ∂volume.prod volume
variable {f g : Space × Space → ℝ} {d s : Space → ℝ} (hf : Dec f) (hg : Dec g) (hd : Dec d) (hs : Dec s)
include hd hs in
lemma hi_ds (z) : HI volume (fun x => d x * s (x - z)) (∫ x, d x * s (x - z)) :=
  hi (((hd.mul hs fun w : Space × Space => (w.1, w.1 - w.2)).int _).1 z)
include hf
include hs in
lemma hi_T : HI (volume.prod volume) (fun w => f w * s (w.1 - w.2)) (TL f s) := hi ((hf.mul hs fun w : Space × Space => (w, w.1 - w.2)).I _)
include hs in
lemma TL_eq : TL f s = ∫ y, ∫ x, f (x, y) * s (x - y) := integral_prod_symm _ (hi_T hf hs).1
include hd in
lemma hi_D (y z) : HI volume (fun x => f (x, y) * d (x - z)) (∫ x, f (x, y) * d (x - z)) :=
  hi (((hf.mul hd fun w : Space × Space × Space => ((w.1, w.2.1), w.1 - w.2.2)).int _).1 (y, z))
include hg
lemma hi_L (z) : HI (volume.prod volume) (fun w => f (w.1 - z, w.2 - z) * g w) (LL f g z) :=
  hi (((hf.mul hg fun w : (Space × Space) × Space => ((w.1.1 - w.2, w.1.2 - w.2), w.1)).int _).1 z)
lemma hi_G (y z) : HI volume (fun x => f (x - z, y - z) * g (x, z)) (∫ x, f (x, y - z) * g (x + z, z)) :=
  ⟨((hf.mul hg fun w : Space × Space × Space => ((w.1 - w.2.2, w.2.1 - w.2.2), w.1, w.2.2)).int _).1 (y, z), by
    --> ⊢ ∫ (x : Space), (fun x => f (x - z, y - z) * g (x, z)) x = ∫ (x : Space), f (x, y - z) * g (x + z, z)
    rw [← integral_add_right_eq_self _ z]; /-> ⊢ ∫ (x : Space), f (x + z - z, y - z) * g (x + z, z) ∂volume = ∫ (x : Space), f (x, y - z) * g (x + z, z) -/ simp⟩
lemma LL_eq (z) : LL f g z = ∫ X, ∫ x, f (x + (1 : ℝ) • ((-1 : ℝ) • z + (1 : ℝ) • (X + (0 : ℝ) • (-1 : ℝ) • z) + (-(1 / 2) : ℝ) • x), (-1 : ℝ) • z + (1 : ℝ) • (X + (0 : ℝ) • (-1 : ℝ) • z) + (-(1 / 2) : ℝ) • x)
    * g (x + (1 : ℝ) • (X + (0 : ℝ) • (-1 : ℝ) • z + (-(1 / 2) : ℝ) • x), X + (0 : ℝ) • (-1 : ℝ) • z + (-(1 / 2) : ℝ) • x) := by
  have m := measurePreserving_add_prod (volume : Measure Space) volume
  --> m : MeasurePreserving (fun z => (z.1 + z.2, z.2)) (volume.prod volume) (volume.prod volume)
  have I := m.integrable_comp_of_integrable (hi_L hf hg z).1
  --> I : Integrable ((fun w => f (w.1 - z, w.2 - z) * g w) ∘ fun z => (z.1 + z.2, z.2)) (volume.prod volume)
  have := hf.1; have := hg.1
  --> this✝ : Continuous f;  this : Continuous g
  rw [LL, ← m.map_eq, integral_map m.aemeasurable (by fun_prop)]
  --> ⊢ ∫ (x : Space × Space), f ((x.1 + x.2, x.2).1 - z, (x.1 + x.2, x.2).2 - z) * g (x.1 + x.2, x.2) ∂volume.prod volume = …
  refine (integral_prod _ I).trans (Eq.trans (Icg fun x => ?_) (integral_integral_swap ?_))
  --> x : Space
  --> ⊢ ∫ (y : Space), ((fun w => f (w.1 - z, w.2 - z) * g w) ∘ fun z => (z.1 + z.2, z.2)) (x, y) = ∫ (y : Space), f (x + 1 • (-1 • z + 1 • (y + 0 • -1 • z) + -(1 / 2) • x), -1 • z + 1 • (y + 0 • -1 • z) + -(1 / 2) • x) * g (x + 1 • (y + 0 • -1 • z + -(1 / 2) • x), y + 0 • -1 • z + -(1 / 2) • x)
  · rw [← integral_add_right_eq_self _ ((-(1 / 2) : ℝ) • x)]
    --> ⊢ ∫ (x_1 : Space), … (x, x_1 + -(1 / 2) • x) ∂volume = …
    refine Icg fun X => ?_
    --> X : Space
    --> ⊢ … (x, X + -(1 / 2) • x) = f (x + 1 • (-1 • z + 1 • (X + 0 • -1 • z) + -(1 / 2) • x), -1 • z + 1 • (X + 0 • -1 • z) + -(1 / 2) • x) * g (x + 1 • (X + 0 • -1 • z + -(1 / 2) • x), X + 0 • -1 • z + -(1 / 2) • x)
    simp only [Function.comp]; /-> ⊢ f (x + (X + -(1 / 2) • x) - z, X + -(1 / 2) • x - z) * g (x + (X + -(1 / 2) • x), X + -(1 / 2) • x) = … -/ congr 3 <;> module
  --> ⊢ Integrable (Function.uncurry fun x X => …) (volume.prod volume)
  · have m' := (MeasurePreserving.id (volume : Measure Space)).skew_product (g := fun x X => X + (-(1 / 2) : ℝ) • x) (by fun_prop) (ae_of_all _ fun _ => map_add_right_eq_self volume _)
    --> m' : MeasurePreserving (fun p => (id p.1, p.2 + -(1 / 2) • p.1)) (volume.prod volume) (volume.prod volume)
    refine (m'.integrable_comp_of_integrable I).congr (ae_of_all _ fun p => ?_)
    --> p : Space × Space
    --> ⊢ (((fun w => f (w.1 - z, w.2 - z) * g w) ∘ fun z => (z.1 + z.2, z.2)) ∘ fun p => (id p.1, p.2 + -(1 / 2) • p.1)) p = Function.uncurry (fun x X => …) p
    simp only [Function.comp, Function.uncurry, id]; /-> ⊢ f (p.1 + (p.2 + -(1 / 2) • p.1) - z, p.2 + -(1 / 2) • p.1 - z) * g (p.1 + (p.2 + -(1 / 2) • p.1), p.2 + -(1 / 2) • p.1) = f (p.1 + 1 • (-1 • z + 1 • (p.2 + 0 • -1 • z) + -(1 / 2) • p.1), -1 • z + 1 • (p.2 + 0 • -1 • z) + -(1 / 2) • p.1) * g (p.1 + 1 • (p.2 + 0 • -1 • z + -(1 / 2) • p.1), p.2 + 0 • -1 • z + -(1 / 2) • p.1) -/ congr 3 <;> module
lemma KL_eq (e z) : KL f g e z = 2 * LL f f z + LL f g z + LL g f z + e * LL g g z :=
  ((((((hi_L hf hf z).smul 2).add (hi_L hf hg z)).add (hi_L hg hf z)).add ((hi_L hg hg z).smul e)).cg (fun w => by simp [jL, kL, cen]; ring) rfl).2
include hs in
lemma K0_eq : K0 f g s = KL f g 2 0 + (4 * TL f s + 2 * TL g s) :=
  congrArg _ ((((hi_T hf hs).smul 4).add ((hi_T hg hs).smul 2)).cg (fun w => by simp [j0]; ring) rfl).2
include hd
lemma K2_eq (e y z) : K2 f g d e (y, z) = (1 - 2 * e) * (∫ x, g (x, y) * g (x, z)) + 2 * ((∫ x, f (x, y) * d (x - z)) + e * (∫ x, g (x, y) * d (x - z))
    - (∫ x, f (x, y - z) * f (x + z, z)) - e * (∫ x, f (x, y - z) * g (x + z, z)) - 2 * (∫ x, g (x, y - z) * f (x + z, z)) - (∫ x, g (x, y - z) * g (x + z, z))) :=
  ((((hi (((hg.mul hg fun w : Space × Space × Space => ((w.1, w.2.1), w.1, w.2.2)).int volume).1 (y, z))).smul (1 - 2 * e)).add
    (((((((hi_D hf hd y z).add ((hi_D hg hd y z).smul e)).sub (hi_G hf hf y z)).sub ((hi_G hf hg y z).smul e)).sub ((hi_G hg hf y z).smul 2)).sub (hi_G hg hg y z)).smul 2)).cg
    (fun w => by simp [j2, k2, kG, cen]; ring) rfl).2
include hs
lemma K1_eq (z) : K1 f g d s z = (∫ x, d x * d (x - z)) - (∫ x, f (x, 0 - z) * f (x + z, z)) - (∫ x, g (x, 0 - z) * g (x + z, z)) +
    2 * ((∫ x, d x * s (x - z)) - (∫ x, f (x, 0 - z) * g (x + z, z)) - (∫ x, g (x, 0 - z) * f (x + z, z)) - (∫ x, f (x, -z) * s x) - 2 * ∫ x, g (x, -z) * s x) := by
  have O {f} (hf : Dec f) : HI volume (fun x => f (x - z, -z) * s (x - z)) (∫ x, f (x, -z) * s x) :=
    ⟨by simpa using (hi_D hf hs (-z) 0).1.comp_sub_right z, integral_sub_right_eq_self (fun x => f (x, -z) * s x) z⟩
  exact (((((hi_ds hd hd z).sub (hi_G hf hf 0 z)).sub (hi_G hg hg 0 z)).add
    ((((((hi_ds hd hs z).sub (hi_G hf hg 0 z)).sub (hi_G hg hf 0 z)).sub (O hf)).sub ((O hg).smul 2)).smul 2)).cg (fun w => by simp [j1, k1, kG, cen]; ring) rfl).2
end Jel
end

/-! Part L9 -/
noncomputable section
set_option maxRecDepth 512
namespace Jel.Low
open MeasureTheory Filter Topology Real Finset
set_option maxRecDepth 10000

lemma Ta_eq : Numerics.Ta = fun i k => TT 1 i 0 k 0 := by
  ext i k n
  --> i k n : ℕ  ⊢ Numerics.Ta i k n = TT 1 i 0 k 0 n
  induction e : 2 * i + k using Nat.strong_induction_on generalizing i k n with
  | _ N ih =>
  --> N : ℕ;  ih : ∀ m < N, ∀ (i k n : ℕ), 2 * i + k = m → Numerics.Ta i k n = TT 1 i 0 k 0 n
  --> e : 2 * i + k = N
  replace ih := fun i k n h => ih _ h i k n rfl
  --> ih : ∀ (i k n : ℕ), 2 * i + k < N → Numerics.Ta i k n = TT 1 i 0 k 0 n
  rw [Numerics.Ta, TT]; simp only [if_true, zero_add]
  split_ifs <;> simp (disch := omega) only [ih, one_mul]
lemma Tb_eq : Numerics.Tb = TT 1 := by
  ext i j k m n
  --> i j k m n : ℕ  ⊢ Numerics.Tb i j k m n = TT 1 i j k m n
  induction e : i + j using Nat.strong_induction_on generalizing i j k m n with
  | _ N ih =>
  --> N : ℕ;  ih : ∀ m < N, ∀ (i j k m_1 n : ℕ), i + j = m → Numerics.Tb i j k m_1 n = TT 1 i j k m_1 n
  --> e : i + j = N
  replace ih := fun i j k m n h => ih _ h i j k m n rfl
  --> ih : ∀ (i j k m n : ℕ), i + j < N → Numerics.Tb i j k m n = TT 1 i j k m n
  rw [Numerics.Tb]
  --> ⊢ (if j = 0 then if m = 0 then Numerics.Ta i k n else 0 else (if i = 0 then 0 else 2 * ↑i * Numerics.Tb (i - 1) j k m n) + (Numerics.Tb i (j - 1) k m n + ↑k * Numerics.Tb i (j - 1) (k - 1) m n) + if m = 0 then 0 else (↑j - 1) * Numerics.Tb i (j - 2) k (m - 1) n) = TT 1 i j k m n
  by_cases h : j = 0
  --> h : j = 0
  · subst h; rcases m with _ | m
    --> e : i + 0 = N
    --> ⊢ (if 0 = 0 then if 0 = 0 then Numerics.Ta i k n else 0 else (if i = 0 then 0 else 2 * ↑i * Numerics.Tb (i - 1) 0 k 0 n) + (Numerics.Tb i (0 - 1) k 0 n + ↑k * Numerics.Tb i (0 - 1) (k - 1) 0 n) + if 0 = 0 then 0 else (↑0 - 1) * Numerics.Tb i (0 - 2) k (0 - 1) n) = TT 1 i 0 k 0 n
    · simp [Ta_eq]
    --> e : i + 0 = N
    --> ⊢ (if 0 = 0 then if m + 1 = 0 then Numerics.Ta i k n else 0 else (if i = 0 then 0 else 2 * ↑i * Numerics.Tb (i - 1) 0 k (m + 1) n) + (Numerics.Tb i (0 - 1) k (m + 1) n + ↑k * Numerics.Tb i (0 - 1) (k - 1) (m + 1) n) + if m + 1 = 0 then 0 else (↑0 - 1) * Numerics.Tb i (0 - 2) k (m + 1 - 1) n) = TT 1 i 0 k (m + 1) n
    · simp [TT_z 1 i 0 k (m + 1) n (by simp)]
  --> h : ¬j = 0
  rw [TT, if_neg h, if_neg h]
  --> ⊢ (… + …) = (if i = 0 then 0 else 2 * ↑i * TT 1 (i - 1) j k m n) + (1 * TT 1 i (j - 1) k m n + ↑k * TT 1 i (j - 1) (k - 1) m n) + if m = 0 then 0 else (↑j - 1) * TT 1 i (j - 2) k (m - 1) n
  split_ifs <;> simp (disch := omega) only [ih, one_mul]
lemma Tw_eq : Numerics.Tw = TT 0 0 := by
  ext j k m n
  --> j k m n : ℕ  ⊢ Numerics.Tw j k m n = TT 0 0 j k m n
  induction e : j + k using Nat.strong_induction_on generalizing j k m n with
  | _ N ih =>
  --> N : ℕ;  ih : ∀ m < N, ∀ (j k m_1 n : ℕ), j + k = m → Numerics.Tw j k m_1 n = TT 0 0 j k m_1 n
  --> e : j + k = N
  replace ih := fun j k m n h => ih _ h j k m n rfl
  --> ih : ∀ (j k m n : ℕ), j + k < N → Numerics.Tw j k m n = TT 0 0 j k m n
  rw [Numerics.Tw, TT]; simp only [if_true, zero_mul, zero_add]
  split_ifs <;> simp (disch := omega) only [ih] <;> subst j <;> rfl
lemma F0_e : Numerics.F0 = F0 := funext fun t => (F0_eq t).symm
lemma RP_cg {d α} {r r' : ℕ → ℝ} (h : ∀ n, r' n = r n) (x) : RP d r' α x = RP d r α x := by rw [funext h]
lemma total {p q : Space × Space → ℝ} {r : Space → ℝ} {a t : ℝ} (h : Dec p) (e : ∀ y z, q (y, z) = p (y + t • z, z))
    (e' : ∀ z, r z = ∫ x, q (x, z)) (i : ∫ z, r z = a) : HI (volume.prod volume) p a :=
  ⟨h.I _, (integral_prod_symm _ (h.I _)).trans ((Icg fun z => by simp only [e', e, integral_add_right_eq_self fun x => p (x, z)]).trans i)⟩
lemma GP_env {d q p α β γ α' β'} (h : Tab d q p) (s t : ℝ) (e : α = α' + s ∧ β = β' + t) (y z) :
    GP d p α β γ (y, z) = GP d q α' β' γ (y, z) * exp (-(s * ‖y‖ ^ 2)) * exp (-(t * ‖z‖ ^ 2)) := by
  rw [h.GP]; simp only [GP, e, mul_assoc, ← exp_add]; congr 2; /-> ⊢ -((α' + s) * ‖y‖ ^ 2 + (β' + t) * ‖z‖ ^ 2 + γ * inner ℝ y z) = -(α' * ‖y‖ ^ 2 + β' * ‖z‖ ^ 2 + γ * inner ℝ y z) + -(s * ‖y‖ ^ 2) + -(t * ‖z‖ ^ 2) -/ ring
lemma sum_one_k (K a c : ℕ) (p : Prop) [Decidable p] (f : ℕ → ℝ) : ∑ k ∈ range K, (if p ∧ k + a = c then f k else 0) = if p ∧ a ≤ c ∧ c - a < K then f (c - a) else 0 := by
  split_ifs with h
  --> h : p ∧ a ≤ c ∧ c - a < K  ⊢ (∑ k ∈ range K, if p ∧ k + a = c then f k else 0) = f (c - a)
  · rw [sum_eq_single_of_mem _ (mem_range.2 h.2.2) fun k _ e => if_neg (by omega), if_pos ⟨h.1, by omega⟩]
  --> h : ¬(p ∧ a ≤ c ∧ c - a < K)  ⊢ (∑ k ∈ range K, if p ∧ k + a = c then f k else 0) = 0
  · exact sum_eq_zero fun k hk => if_neg fun e => h ⟨e.1, by rw [mem_range] at hk; /-> k : ℕ;  hk : k < K;  e : p ∧ k + a = c  ⊢ a ≤ c ∧ c - a < K -/ omega⟩
lemma sg0 : Numerics.sg 0 = 1 ∧ Numerics.sg 1 = -1 := by simp [Numerics.sg]

def x1 (c : ℕ) := GP 15 (Numerics.x1 c) ((25/722) : ℝ) ((25/722) : ℝ) ((0) : ℝ)
lemma x1_d (c) : Dec (x1 c) := GP_dec (by norm_num)
def x2 (c : ℕ) := RP 15 (Numerics.x2 c) ((1/18) : ℝ)
lemma x2_d (c) : Dec (x2 c) := RP_dec (by norm_num)
def x3 (c : ℕ) := RP 33 (Numerics.x3 c) ((25/1444) : ℝ)
lemma x3_d (c) : Dec (x3 c) := RP_dec (by norm_num)
def x4 (c : ℕ) := RP 29 (Numerics.x4 c) ((25/722) : ℝ)
lemma x4_d (c) : Dec (x4 c) := RP_dec (by norm_num)
def x5 (c : ℕ) := RP 1 (Numerics.x5 c) ((1/250) : ℝ)
lemma x5_d (c) : Dec (x5 c) := RP_dec (by norm_num)
def x6 (c : ℕ) := RP 1 (Numerics.x6 c) ((1) : ℝ)
lemma x6_d (c) : Dec (x6 c) := RP_dec (by norm_num)
def x7 (c : ℕ) := GP 49 (Numerics.x7 c) ((25/1444) : ℝ) ((25/722) : ℝ) ((0) : ℝ)
lemma x7_d (c) : Dec (x7 c) := GP_dec (by norm_num)
def x8 (c : ℕ) := GP 49 (Numerics.x8 c) ((25/722) : ℝ) ((25/722) : ℝ) ((0) : ℝ)
lemma x8_d (c) : Dec (x8 c) := GP_dec (by norm_num)
def x9 (c : ℕ) := GP 15 (Numerics.x9 c) ((1/18) : ℝ) ((0) : ℝ) ((0) : ℝ)
lemma x9_e (c : ℕ) (y z : Space) : x9 c (y, z) = x2 c y :=
  GP_rad (fun _ _ _ => rfl) y z
def x10 (c : ℕ) := GP 33 (Numerics.x10 c) ((25/1444) : ℝ) ((0) : ℝ) ((0) : ℝ)
lemma x10_e (c : ℕ) (y z : Space) : x10 c (y, z) = x3 c y :=
  GP_rad (fun _ _ _ => rfl) y z
def x11 (c : ℕ) := GP 15 (Numerics.x11 c) ((0) : ℝ) ((0) : ℝ) ((0) : ℝ)
def x12 (c : ℕ) := GP 15 (Numerics.x12 c) ((0) : ℝ) ((0) : ℝ) ((0) : ℝ)
def x13 (c : ℕ) := GP 15 (Numerics.x13 c) ((1/18) : ℝ) ((1/18) : ℝ) ((-(1/9)) : ℝ)
lemma x13_e (c : ℕ) (y z : Space) : x13 c (y, z) = x9 c (y + ((-(1)) : ℝ) • z, z) :=
  GP_sh (p := Numerics.x9 c) (f := Numerics.x11 c) (g := Numerics.x12 c) ((-(1)) : ℝ) (fun _ _ _ => rfl) (fun _ _ _ => rfl) (fun _ _ _ => rfl) (by norm_num) y z
def x14 (c : ℕ) := GP 33 (Numerics.x14 c) ((0) : ℝ) ((0) : ℝ) ((0) : ℝ)
def x15 (c : ℕ) := GP 33 (Numerics.x15 c) ((0) : ℝ) ((0) : ℝ) ((0) : ℝ)
def x16 (c : ℕ) := GP 33 (Numerics.x16 c) ((25/1444) : ℝ) ((25/1444) : ℝ) ((-(25/722)) : ℝ)
lemma x16_e (c : ℕ) (y z : Space) : x16 c (y, z) = x10 c (y + ((-(1)) : ℝ) • z, z) := …  -- left out, as it's much like another proof
def x17 (c : ℕ) := GP 15 (Numerics.x17 c) ((0) : ℝ) ((0) : ℝ) ((0) : ℝ)
def x18 (c : ℕ) := GP 15 (Numerics.x18 c) ((0) : ℝ) ((0) : ℝ) ((0) : ℝ)
def x19 (c : ℕ) := GP 15 (Numerics.x19 c) ((25/722) : ℝ) ((25/361) : ℝ) ((25/361) : ℝ)
lemma x19_d (c) : Dec (x19 c) := GP_dec (by norm_num)
lemma x19_e (c : ℕ) (y z : Space) : x19 c (y, z) = x1 c (y + ((1) : ℝ) • z, z) :=
  GP_sh (p := Numerics.x1 c) (f := Numerics.x17 c) (g := Numerics.x18 c) ((1) : ℝ) (fun _ _ _ => rfl) (fun _ _ _ => rfl) (fun _ _ _ => rfl) (by norm_num) y z
def x20 (c : ℕ) := GP 29 (Numerics.x20 c) ((25/722) : ℝ) ((75/1444) : ℝ) ((0) : ℝ)
lemma x20_d (c) : Dec (x20 c) := GP_dec (by norm_num)
lemma x20_e (c : ℕ) (y z : Space) : x20 c (y, z) = ∫ x, x1 (c/4) (x, y) * x19 (c%4) (x, z) :=
  prod1 (d := 28) (d1 := 15) (d2 := 15) (f := Numerics.x1 (c/4)) (g := Numerics.x19 (c%4)) (Y := Numerics.y19 c) Tb_eq ((25/361) : ℝ) (fun _ _ _ _ => rfl) (fun _ _ _ => rfl) (by norm_num) y z
def x21 (c : ℕ) := GP 29 (Numerics.x21 c) ((0) : ℝ) ((0) : ℝ) ((0) : ℝ)
def x22 (c : ℕ) := GP 29 (Numerics.x22 c) ((0) : ℝ) ((0) : ℝ) ((0) : ℝ)
def x23 (c : ℕ) := GP 29 (Numerics.x23 c) ((25/722) : ℝ) ((125/1444) : ℝ) ((-(25/361)) : ℝ)
lemma x23_d (c) : Dec (x23 c) := GP_dec (by norm_num)
lemma x23_e (c : ℕ) (y z : Space) : x23 c (y, z) = x20 c (y + ((-(1)) : ℝ) • z, z) := …  -- left out, as it's much like another proof
def x24 (c : ℕ) := GP 29 (Numerics.x24 c) ((25/722) : ℝ) ((25/722) : ℝ) ((0) : ℝ)
lemma x24_d (c) : Dec (x24 c) := GP_dec (by norm_num)
lemma x24_e (c : ℕ) (y z : Space) : x24 c (y, z) = ∫ x, x1 (c/4) (x, y) * x1 (c%4) (x, z) :=
  Eq.trans (b := ∫ x, 1 * (x1 (c/4) (x, y) * x1 (c%4) (x, z))) (prod0 (d := 28) (d1 := 15) (d2 := 15) (f := Numerics.x1 (c/4)) (g := Numerics.x1 (c%4)) (Y := Numerics.y23 c) Tw_eq F0_e (wgt1 (α := ((25/361) : ℝ)) (by norm_num)) (fun _ _ _ _ => by simp only [sum_one_k]; rfl) (fun _ _ _ => rfl) (by norm_num) y z) (Icg fun _ => one_mul _)
def x25 (c : ℕ) := GP 29 (Numerics.x25 c) ((25/722) : ℝ) ((25/1172) : ℝ) ((0) : ℝ)
lemma x25_d (c) : Dec (x25 c) := GP_dec (by norm_num)
lemma x25_e (c : ℕ) (y z : Space) : x25 c (y, z) = ∫ x, x1 (c/2) (x, y) * x13 (c%2) (x, z) := …  -- left out, as it's much like another proof
def x26 (c : ℕ) := GP 47 (Numerics.x26 c) ((25/722) : ℝ) ((25/2166) : ℝ) ((0) : ℝ)
lemma x26_d (c) : Dec (x26 c) := GP_dec (by norm_num)
lemma x26_e (c : ℕ) (y z : Space) : x26 c (y, z) = ∫ x, x1 (c/2) (x, y) * x16 (c%2) (x, z) := …  -- left out, as it's much like another proof
def x27 (c : ℕ) := GP 15 (Numerics.x27 c) ((25/361) : ℝ) ((25/722) : ℝ) ((25/361) : ℝ)
lemma x27_d (c) : Dec (x27 c) := GP_dec (by norm_num)
lemma x27_e (c : ℕ) (y z : Space) : x27 c (y, z) = x19 c (z, y) :=
  GP_sw (p := Numerics.x19 c) (fun _ _ _ => rfl) y z
def x28 (c : ℕ) := GP 15 (Numerics.x28 c) ((0) : ℝ) ((0) : ℝ) ((0) : ℝ)
def x29 (c : ℕ) := GP 15 (Numerics.x29 c) ((0) : ℝ) ((0) : ℝ) ((0) : ℝ)
def x30 (c : ℕ) := GP 15 (Numerics.x30 c) ((25/361) : ℝ) ((25/1444) : ℝ) ((0) : ℝ)
lemma x30_d (c) : Dec (x30 c) := GP_dec (by norm_num)
lemma x30_e (c : ℕ) (y z : Space) : x30 c (y, z) = x27 c (y + ((-(1/2)) : ℝ) • z, z) :=
  GP_sh (p := Numerics.x27 c) (f := Numerics.x28 c) (g := Numerics.x29 c) ((-(1/2)) : ℝ) (fun _ _ _ => rfl) (fun _ _ _ => rfl) (fun _ _ _ => rfl) (by norm_num) y z

-- Left out here: 21 repetitive declarations (x31, x31_d, x31_e, …, x40_d).
lemma x40_e (c : ℕ) (z : Space) : x40 c z = ∫ x, x39 c (x, z) :=
  marg (d := 28) (p := Numerics.x39 c) (α := ((50/361) : ℝ)) (γ := ((50/361) : ℝ)) Ta_eq (fun _ => rfl) (by norm_num) z
def x41 (c : ℕ) := GP 29 (Numerics.x41 c) ((25/722) : ℝ) ((0) : ℝ) ((0) : ℝ)
lemma x41_e (c : ℕ) (y z : Space) : x41 c (y, z) = x40 c y :=
  GP_rad (fun _ _ _ => rfl) y z
def x42 (c : ℕ) := RP 29 (Numerics.x42 c) ((25/722) : ℝ)
lemma x42_d (c) : Dec (x42 c) := RP_dec (by norm_num)
lemma x42_e (c : ℕ) (z : Space) : x42 c z = x41 c (((-(1)) : ℝ) • z, ((0) : ℝ) • z) :=
  GP_rs (p := Numerics.x41 c) ((-(1)) : ℝ) ((0) : ℝ) (fun _ => rfl) (by norm_num) z
def x43 (c : ℕ) := RP 29 (Numerics.x43 c) ((125/1444) : ℝ)
lemma x43_d (c) : Dec (x43 c) := RP_dec (by norm_num)
lemma x43_e (c : ℕ) (z : Space) : x43 c z = x23 c (((0) : ℝ) • z, ((1) : ℝ) • z) :=
  GP_rs (p := Numerics.x23 c) ((0) : ℝ) ((1) : ℝ) (fun _ => rfl) (by norm_num) z
def x44 (c : ℕ) := GP 29 (Numerics.x44 c) ((0) : ℝ) ((1/36) : ℝ) ((0) : ℝ)

-- Left out here: 16 repetitive declarations (x44_e, x45, x45_d, …, x50).
lemma x50_e (c : ℕ) (y z : Space) : x50 c (y, z) = x10 c (y, z) * x10 c (y, z) :=
  GP_mul (d1 := 33) (d2 := 33) (f := Numerics.x10 c) (g := Numerics.x10 c) (fun _ _ _ => rfl) rfl (by norm_num) _
def x51 (c : ℕ) := RP 65 (Numerics.x51 c) ((25/722) : ℝ)
lemma x51_d (c) : Dec (x51 c) := RP_dec (by norm_num)
lemma x51_e (c : ℕ) (z : Space) : x51 c z = x50 c (((1) : ℝ) • z, ((0) : ℝ) • z) :=
  GP_rs (p := Numerics.x50 c) ((1) : ℝ) ((0) : ℝ) (fun _ => rfl) (by norm_num) z
def x52 (c : ℕ) := RP 29 (Numerics.x52 c) ((1/36) : ℝ)
lemma x52_d (c) : Dec (x52 c) := RP_dec (by norm_num)
lemma x52_e (c : ℕ) (z : Space) : x52 c z = (1 : ℝ) * x45 (0) z + (1 : ℝ) * x45 (3) z :=
  (RP_cg (r := fun n => (1 : ℝ) * Numerics.x45 (0) n + (1 : ℝ) * Numerics.x45 (3) n) (fun _ => rfl) _).trans (by simp only [RP_add, RP_smul, x45])
def x53 (c : ℕ) := RP 47 (Numerics.x53 c) ((25/1894) : ℝ)
lemma x53_d (c) : Dec (x53 c) := RP_dec (by norm_num)
lemma x53_e (c : ℕ) (z : Space) : x53 c z = (2 : ℝ) * x47 (0) z + (2 : ℝ) * x47 (3) z := …  -- left out, as it's much like another proof
def x54 (c : ℕ) := RP 29 (Numerics.x54 c) ((125/1444) : ℝ)
lemma x54_d (c) : Dec (x54 c) := RP_dec (by norm_num)
lemma x54_e (c : ℕ) (z : Space) : x54 c z = (-1 : ℝ) * x43 (0) z + (-2 : ℝ) * x43 (1) z + (-2 : ℝ) * x43 (4) z + (-1 : ℝ) * x43 (5) z + (-1 : ℝ) * x43 (10) z + (-2 : ℝ) * x43 (11) z + (-2 : ℝ) * x43 (14) z + (-1 : ℝ) * x43 (15) z :=
  (RP_cg (r := fun n => (-1 : ℝ) * Numerics.x43 (0) n + (-2 : ℝ) * Numerics.x43 (1) n + (-2 : ℝ) * Numerics.x43 (4) n + (-1 : ℝ) * Numerics.x43 (5) n + (-1 : ℝ) * Numerics.x43 (10) n + (-2 : ℝ) * Numerics.x43 (11) n + (-2 : ℝ) * Numerics.x43 (14) n + (-1 : ℝ) * Numerics.x43 (15) n) (fun _ => rfl) _).trans (by simp only [RP_add, RP_smul, x43])
def x55 (c : ℕ) := RP 47 (Numerics.x55 c) ((25/722) : ℝ)
lemma x55_d (c) : Dec (x55 c) := RP_dec (by norm_num)
lemma x55_e (c : ℕ) (z : Space) : x55 c z = (-2 : ℝ) * x48 (0) z + (-4 : ℝ) * x48 (2) z + (-2 : ℝ) * x48 (5) z + (-4 : ℝ) * x48 (7) z := …  -- left out, as it's much like another proof
def x56 (c : ℕ) := RP 29 (Numerics.x56 c) ((25/722) : ℝ)
lemma x56_d (c) : Dec (x56 c) := RP_dec (by norm_num)
lemma x56_e (c : ℕ) (z : Space) : x56 c z = (1/2 : ℝ) * x4 (0) z + (2 : ℝ) * x42 (0) z + (1 : ℝ) * x42 (1) z + (1 : ℝ) * x42 (4) z + (Numerics.sg c : ℝ) * x42 (5) z + (2 : ℝ) * x42 (10) z + (1 : ℝ) * x42 (11) z + (1 : ℝ) * x42 (14) z + (Numerics.sg c : ℝ) * x42 (15) z :=
  (RP_cg (r := fun n => (1/2 : ℝ) * Numerics.x4 (0) n + (2 : ℝ) * Numerics.x42 (0) n + (1 : ℝ) * Numerics.x42 (1) n + (1 : ℝ) * Numerics.x42 (4) n + (Numerics.sg c : ℝ) * Numerics.x42 (5) n + (2 : ℝ) * Numerics.x42 (10) n + (1 : ℝ) * Numerics.x42 (11) n + (1 : ℝ) * Numerics.x42 (14) n + (Numerics.sg c : ℝ) * Numerics.x42 (15) n) (fun _ => rfl) _).trans (by simp only [RP_add, RP_smul, x4, x42])
def x57 (c : ℕ) := GP 29 (Numerics.x57 c) ((25/722) : ℝ) ((25/722) : ℝ) ((0) : ℝ)
lemma x57_d (c) : Dec (x57 c) := GP_dec (by norm_num)
lemma x57_e (c : ℕ) (y z : Space) : x57 c (y, z) = (1-2*Numerics.sg c : ℝ) * x24 (5) (y, z) + (1-2*Numerics.sg c : ℝ) * x24 (15) (y, z) :=
  (Tab.GP (p := fun i j l => (1-2*Numerics.sg c : ℝ) * Numerics.x24 (5) i j l + (1-2*Numerics.sg c : ℝ) * Numerics.x24 (15) i j l) (fun _ _ _ => rfl) _).trans (by simp only [GP_add, GP_smul, x24])
def x58 (c : ℕ) := GP 29 (Numerics.x58 c) ((25/722) : ℝ) ((25/1172) : ℝ) ((0) : ℝ)
lemma x58_d (c) : Dec (x58 c) := GP_dec (by norm_num)
lemma x58_e (c : ℕ) (y z : Space) : x58 c (y, z) = (2 : ℝ) * x25 (0) (y, z) + (2*Numerics.sg c : ℝ) * x25 (2) (y, z) + (2 : ℝ) * x25 (5) (y, z) + (2*Numerics.sg c : ℝ) * x25 (7) (y, z) :=
  (Tab.GP (p := fun i j l => (2 : ℝ) * Numerics.x25 (0) i j l + (2*Numerics.sg c : ℝ) * Numerics.x25 (2) i j l + (2 : ℝ) * Numerics.x25 (5) i j l + (2*Numerics.sg c : ℝ) * Numerics.x25 (7) i j l) (fun _ _ _ => rfl) _).trans (by simp only [GP_add, GP_smul, x25])
def x59 (c : ℕ) := GP 29 (Numerics.x59 c) ((25/722) : ℝ) ((125/1444) : ℝ) ((-(25/361)) : ℝ)
lemma x59_d (c) : Dec (x59 c) := GP_dec (by norm_num)
lemma x59_e (c : ℕ) (y z : Space) : x59 c (y, z) = (-2 : ℝ) * x23 (0) (y, z) + (-2*Numerics.sg c : ℝ) * x23 (1) (y, z) + (-4 : ℝ) * x23 (4) (y, z) + (-2 : ℝ) * x23 (5) (y, z) + (-2 : ℝ) * x23 (10) (y, z) + (-2*Numerics.sg c : ℝ) * x23 (11) (y, z) + (-4 : ℝ) * x23 (14) (y, z) + (-2 : ℝ) * x23 (15) (y, z) :=
  (Tab.GP (p := fun i j l => (-2 : ℝ) * Numerics.x23 (0) i j l + (-2*Numerics.sg c : ℝ) * Numerics.x23 (1) i j l + (-4 : ℝ) * Numerics.x23 (4) i j l + (-2 : ℝ) * Numerics.x23 (5) i j l + (-2 : ℝ) * Numerics.x23 (10) i j l + (-2*Numerics.sg c : ℝ) * Numerics.x23 (11) i j l + (-4 : ℝ) * Numerics.x23 (14) i j l + (-2 : ℝ) * Numerics.x23 (15) i j l) (fun _ _ _ => rfl) _).trans (by simp only [GP_add, GP_smul, x23])
def x60 (c : ℕ) := RP 29 (Numerics.x60 c) ((9) : ℝ)
lemma x60_d (c) : Dec (x60 c) := RP_dec (by norm_num)
lemma x52_s (c) : Spec (x52 c) (x60 c) ∧ ∫ x, x52 c x = (2 * π) ^ 3 * Numerics.x60 c 0 := four (d := 28) (r := Numerics.x52 c) (α := ((1/36) : ℝ)) Ta_eq (fun _ => rfl) (by norm_num)

-- Left out here: 17 repetitive declarations (x61, x61_d, x53_s, …, x66_d).
lemma x6_s (c) : Spec (x6 c) (x66 c) ∧ ∫ x, x6 c x = (2 * π) ^ 3 * Numerics.x66 c 0 := four (d := 0) (r := Numerics.x6 c) (α := ((1) : ℝ)) Ta_eq (fun _ => rfl) (by norm_num)
def x67 (c : ℕ) := RP 47 (Numerics.x67 c) ((1083/200) : ℝ)
lemma x67_d (c) : Dec (x67 c) := RP_dec (by norm_num)
lemma x49_s (c) : Spec (x49 c) (x67 c) ∧ ∫ x, x49 c x = (2 * π) ^ 3 * Numerics.x67 c 0 := four (d := 46) (r := Numerics.x49 c) (α := ((50/1083) : ℝ)) Ta_eq (fun _ => rfl) (by norm_num)
def x68 (c : ℕ) := RP 65 (Numerics.x68 c) ((361/50) : ℝ)
lemma x68_d (c) : Dec (x68 c) := RP_dec (by norm_num)
lemma x51_s (c) : Spec (x51 c) (x68 c) ∧ ∫ x, x51 c x = (2 * π) ^ 3 * Numerics.x68 c 0 := four (d := 64) (r := Numerics.x51 c) (α := ((25/722) : ℝ)) Ta_eq (fun _ => rfl) (by norm_num)
lemma upx64 (c s) {a b x} (e : a ≤ ‖x‖ ^ 2 ∧ ‖x‖ ^ 2 ≤ b) : s * x64 c x ≤ Numerics.upx64 c s a b := upc_le 29 (Numerics.x64 c) (α := ((361/50) : ℝ)) (by norm_num) s e
lemma upx65 (c s) {a b x} (e : a ≤ ‖x‖ ^ 2 ∧ ‖x‖ ^ 2 ≤ b) : s * x65 c x ≤ Numerics.upx65 c s a b := upc_le 1 (Numerics.x65 c) (α := ((125/2) : ℝ)) (by norm_num) s e
lemma upx66 (c s) {a b x} (e : a ≤ ‖x‖ ^ 2 ∧ ‖x‖ ^ 2 ≤ b) : s * x66 c x ≤ Numerics.upx66 c s a b := upc_le 1 (Numerics.x66 c) (α := ((1/4) : ℝ)) (by norm_num) s e
lemma farx64 (c) {x} (e : ((36) : ℝ) ≤ ‖x‖ ^ 2) : |x64 c x| ≤ Numerics.farx64 c * exp (-(((1/4) : ℝ) * ‖x‖ ^ 2)) := farc_le 29 (Numerics.x64 c) ((361/50) : ℝ) ((1/4) : ℝ) e (by norm_num)
lemma farx65 (c) {x} (e : ((36) : ℝ) ≤ ‖x‖ ^ 2) : |x65 c x| ≤ Numerics.farx65 c * exp (-(((1/4) : ℝ) * ‖x‖ ^ 2)) := farc_le 1 (Numerics.x65 c) ((125/2) : ℝ) ((1/4) : ℝ) e (by norm_num)
lemma upx60 (c s) {a b x} (e : a ≤ ‖x‖ ^ 2 ∧ ‖x‖ ^ 2 ≤ b) : s * x60 c x ≤ Numerics.upx60 c s a b := upc_le 29 (Numerics.x60 c) (α := ((9) : ℝ)) (by norm_num) s e
lemma upx61 (c s) {a b x} (e : a ≤ ‖x‖ ^ 2 ∧ ‖x‖ ^ 2 ≤ b) : s * x61 c x ≤ Numerics.upx61 c s a b := upc_le 47 (Numerics.x61 c) (α := ((947/50) : ℝ)) (by norm_num) s e
lemma upx62 (c s) {a b x} (e : a ≤ ‖x‖ ^ 2 ∧ ‖x‖ ^ 2 ≤ b) : s * x62 c x ≤ Numerics.upx62 c s a b := upc_le 29 (Numerics.x62 c) (α := ((361/125) : ℝ)) (by norm_num) s e
lemma upx63 (c s) {a b x} (e : a ≤ ‖x‖ ^ 2 ∧ ‖x‖ ^ 2 ≤ b) : s * x63 c x ≤ Numerics.upx63 c s a b := upc_le 47 (Numerics.x63 c) (α := ((361/50) : ℝ)) (by norm_num) s e
lemma farx60 (c) {x} (e : ((36) : ℝ) ≤ ‖x‖ ^ 2) : |x60 c x| ≤ Numerics.farx60 c * exp (-(((0) : ℝ) * ‖x‖ ^ 2)) := farc_le 29 (Numerics.x60 c) ((9) : ℝ) ((0) : ℝ) e (by norm_num)
lemma farx61 (c) {x} (e : ((36) : ℝ) ≤ ‖x‖ ^ 2) : |x61 c x| ≤ Numerics.farx61 c * exp (-(((0) : ℝ) * ‖x‖ ^ 2)) := farc_le 47 (Numerics.x61 c) ((947/50) : ℝ) ((0) : ℝ) e (by norm_num)
lemma farx62 (c) {x} (e : ((36) : ℝ) ≤ ‖x‖ ^ 2) : |x62 c x| ≤ Numerics.farx62 c * exp (-(((0) : ℝ) * ‖x‖ ^ 2)) := farc_le 29 (Numerics.x62 c) ((361/125) : ℝ) ((0) : ℝ) e (by norm_num)
lemma farx63 (c) {x} (e : ((36) : ℝ) ≤ ‖x‖ ^ 2) : |x63 c x| ≤ Numerics.farx63 c * exp (-(((0) : ℝ) * ‖x‖ ^ 2)) := farc_le 47 (Numerics.x63 c) ((361/50) : ℝ) ((0) : ℝ) e (by norm_num)
lemma upx56 (c s) {a b x} (e : a ≤ ‖x‖ ^ 2 ∧ ‖x‖ ^ 2 ≤ b) : s * x56 c x ≤ Numerics.upx56 c s a b := upc_le 29 (Numerics.x56 c) (α := ((25/722) : ℝ)) (by norm_num) s e
lemma upx5 (c s) {a b x} (e : a ≤ ‖x‖ ^ 2 ∧ ‖x‖ ^ 2 ≤ b) : s * x5 c x ≤ Numerics.upx5 c s a b := upc_le 1 (Numerics.x5 c) (α := ((1/250) : ℝ)) (by norm_num) s e
lemma upx6 (c s) {a b x} (e : a ≤ ‖x‖ ^ 2 ∧ ‖x‖ ^ 2 ≤ b) : s * x6 c x ≤ Numerics.upx6 c s a b := upc_le 1 (Numerics.x6 c) (α := ((1) : ℝ)) (by norm_num) s e
lemma farx56 (c) {x} (e : ((4900) : ℝ) ≤ ‖x‖ ^ 2) : |x56 c x| ≤ Numerics.farx56 c * exp (-(((1/250) : ℝ) * ‖x‖ ^ 2)) := farc_le 29 (Numerics.x56 c) ((25/722) : ℝ) ((1/250) : ℝ) e (by norm_num)
lemma farx6 (c) {x} (e : ((4900) : ℝ) ≤ ‖x‖ ^ 2) : |x6 c x| ≤ Numerics.farx6 c * exp (-(((1/250) : ℝ) * ‖x‖ ^ 2)) := farc_le 1 (Numerics.x6 c) ((1) : ℝ) ((1/250) : ℝ) e (by norm_num)
def UU (c r) := stp 700000 ((1/10000) : ℝ) (Numerics.mU c) r * exp (((25/722) : ℝ) * r ^ 2) + Numerics.par 2
lemma UU_w (c) : Wgt (UU c) ((25/722) : ℝ) (Numerics.moU c) := wgtU 700000 (Numerics.mU c) (Numerics.par 2) (h := ((1/10000) : ℝ)) (by norm_num) (by norm_num)
def x69 (c : ℕ) := GP 97 (Numerics.x69 c) ((25/722) : ℝ) ((25/722) : ℝ) ((0) : ℝ)
lemma x69_d (c) : Dec (x69 c) := GP_dec (by norm_num)
lemma x69_e (c : ℕ) (y z : Space) : x69 c (y, z) = ∫ x, UU c ‖x‖ * (x7 c (x, y) * x7 c (x, z)) :=
  prod0 (d := 96) (d1 := 49) (d2 := 49) (f := Numerics.x7 c) (g := Numerics.x7 c) (Y := Numerics.y68 c) Tw_eq F0_e (UU_w c) (fun _ _ _ _ => by simp only [sum_one_k]; rfl) (fun _ _ _ => rfl) (by norm_num) y z
def x70 (c : ℕ) := GP 49 (Numerics.x70 c) ((25/722) : ℝ) ((25/722) : ℝ) ((0) : ℝ)
lemma x70_d (c) : Dec (x70 c) := GP_dec (by norm_num)
def x71 (c : ℕ) := GP 49 (Numerics.x71 c) ((25/722) : ℝ) ((25/722) : ℝ) ((0) : ℝ)
lemma x71_d (c) : Dec (x71 c) := GP_dec (by norm_num)
def x72 (c : ℕ) := GP 49 (Numerics.x72 c) ((25/722) : ℝ) ((25/722) : ℝ) ((0) : ℝ)
lemma x72_d (c) : Dec (x72 c) := GP_dec (by norm_num)
lemma x72_e (c : ℕ) (y z : Space) : x72 c (y, z) = x8 c (z, y) :=
  GP_sw (p := Numerics.x8 c) (fun _ _ _ => rfl) y z
def x73 (c : ℕ) := GP 49 (Numerics.x73 c) ((25/722) : ℝ) ((25/722) : ℝ) ((0) : ℝ)
lemma x73_d (c) : Dec (x73 c) := GP_dec (by norm_num)
lemma x73_e (c : ℕ) (y z : Space) : x73 c (y, z) = (-2 : ℝ) * x71 (c) (y, z) + (1 : ℝ) * x70 (c) (y, z) + (-1 : ℝ) * x8 (c) (y, z) + (1 : ℝ) * x72 (c) (y, z) :=
  (Tab.GP (p := fun i j l => (-2 : ℝ) * Numerics.x71 (c) i j l + (1 : ℝ) * Numerics.x70 (c) i j l + (-1 : ℝ) * Numerics.x8 (c) i j l + (1 : ℝ) * Numerics.x72 (c) i j l) (fun _ _ _ => rfl) _).trans (by simp only [GP_add, GP_smul, x70, x71, x72, x8])
def x74 (c : ℕ) := GP 29 (Numerics.x74 c) ((5889/180500) : ℝ) ((5889/180500) : ℝ) ((0) : ℝ)
lemma x74_d (c) : Dec (x74 c) := GP_dec (by norm_num)
def x75 (c : ℕ) := GP 29 (Numerics.x75 c) ((5889/180500) : ℝ) ((708/36625) : ℝ) ((0) : ℝ)
lemma x75_d (c) : Dec (x75 c) := GP_dec (by norm_num)
def x76 (c : ℕ) := GP 29 (Numerics.x76 c) ((5889/180500) : ℝ) ((3816/45125) : ℝ) ((-(25/361)) : ℝ)
lemma x76_d (c) : Dec (x76 c) := GP_dec (by norm_num)
def x77 (c : ℕ) := GP 49 (Numerics.x77 c) ((5889/180500) : ℝ) ((5889/180500) : ℝ) ((0) : ℝ)
lemma x77_d (c) : Dec (x77 c) := GP_dec (by norm_num)
lemma x74_v (c y z) : x57 c (y, z) = x74 c (y, z) * exp (-(((1/500) : ℝ) * ‖y‖ ^ 2)) * exp (-(((1/500) : ℝ) * ‖z‖ ^ 2)) := GP_env (fun _ _ _ => rfl) _ _ (by norm_num) y z

-- Left out here: 40 repetitive declarations (x75_v, x76_v, x77_v, …, x91_d).
lemma x91_e (c : ℕ) (z : Space) : x91 c z = ∫ x, x90 c (x, z) :=
  marg (d := 56) (p := Numerics.x90 c) (α := ((5889/90250) : ℝ)) (γ := ((-(5889/46208000)) : ℝ)) Ta_eq (fun _ => rfl) (by norm_num) z
def x92 (c : ℕ) := RP 57 (Numerics.x92 c) ((45125/11778) : ℝ)
lemma x92_d (c) : Dec (x92 c) := RP_dec (by norm_num)
lemma x91_s (c) : Spec (x91 c) (x92 c) ∧ ∫ x, x91 c x = (2 * π) ^ 3 * Numerics.x92 c 0 := …  -- left out, as it's much like another proof
lemma x78_t (c) : HI (volume.prod volume) (x78 c) ((2 * π) ^ 3 * Numerics.x92 c 0) := total (x78_d c) (x90_e c) (x91_e c) (x91_s c).2

-- Left out here: 30 repetitive declarations (x93, x94, x95, …, x103_s).
lemma x81_t (c) : HI (volume.prod volume) (x81 c) ((2 * π) ^ 3 * Numerics.x104 c 0) := total (x81_d c) (t := 0) (q := x81 c) (by simp) (x103_e c) (x103_s c).2

-- Left out here: 57 repetitive declarations (x105, x105_d, x105_e, …, x87_t).

lemma K1_num (x) : K1 (x1 (2 * 0)) (x1 (2 * 0 + 1)) (x2 0) (x3 0) x + K1 (x1 (2 * 1)) (x1 (2 * 1 + 1)) (x2 1) (x3 1) x = x52 0 x + x53 0 x + x54 0 x + x55 0 x := by
  simp only [K1_eq (x1_d _) (x1_d _) (x2_d _) (x3_d _), x52_e, x45_e, x44_e, x9_e, x13_e, x53_e, x47_e, x46_e, x9_e, x16_e, x10_e, x54_e, x43_e, x23_e, x20_e, x19_e, x55_e, x48_e, x26_e, x16_e, x10_e, Nat.reduceDiv, Nat.reduceMod, Nat.reduceMul, Nat.reduceAdd, one_smul, zero_smul, neg_one_smul, ← sub_eq_add_neg, sub_zero, zero_sub]; ring
lemma K2_num (c y z) : K2 (x1 (2 * 0)) (x1 (2 * 0 + 1)) (x2 0) (Numerics.sg c) (y, z) + K2 (x1 (2 * 1)) (x1 (2 * 1 + 1)) (x2 1) (Numerics.sg c) (y, z) = x57 c (y, z) + x58 c (y, z) + x59 c (y, z) := by
  simp only [K2_eq (x1_d _) (x1_d _) (x2_d _), x57_e, x24_e, x58_e, x25_e, x13_e, x9_e, x59_e, x23_e, x20_e, x19_e, Nat.reduceDiv, Nat.reduceMod, Nat.reduceMul, Nat.reduceAdd, one_smul, zero_smul, neg_one_smul, ← sub_eq_add_neg]; ring
lemma LL_num (c z) : x42 c z = LL (x1 (c / 4)) (x1 (c % 4)) z := by
  simp only [LL_eq (x1_d _) (x1_d _), x42_e, x41_e, x40_e, x39_e, x36_e, x35_e, x32_e, x31_e, x30_e, x27_e, x19_e]
lemma K0_num (c) : TL (x1 (c / 2)) (x3 (c % 2)) = (2 * π) ^ 3 * Numerics.x67 c 0 := by
  simp only [← (x49_s c).2, TL_eq (x1_d _) (x3_d _), x49_e, x26_e, x16_e, x10_e, Nat.reduceDiv, Nat.reduceMod, Nat.reduceMul, Nat.reduceAdd, one_smul, zero_smul, neg_one_smul, ← sub_eq_add_neg]
lemma pd_num (F : FactsL) (k) : 0 ≤ vh ((1/1000) : ℝ) ((3/25) : ℝ) k + (x64 0 k + x65 0 k + x66 0 k) := by
  obtain ⟨q1, q2, b1, u1, u2, u3, m1, m2, -, -⟩ := F
  --> q2 : Numerics.farx64 0 + Numerics.farx65 0 ≤ Numerics.x66 0 0
  --> b1 : Numerics.par 0 + (2 * π) ^ 3 * (Numerics.farx60 0 + Numerics.farx61 0 + Numerics.farx62 0 + Numerics.farx63 0) ≤ 18
  --> u1 : ∀ c < 2, ∀ n < 700000, 0 < Numerics.uU c n;  u2 : 0 < Numerics.par 1 ∧ 0 < Numerics.par 2
  --> u3 : ∀ c < 2, rexp (-(270872 / 1805)) ≤ Numerics.par 2 * (-Numerics.x5 0 0 / 2 - Numerics.par 1 - Numerics.farx56 c - Numerics.farx6 0 / 2)
  --> m1 : ∀ c < 2, ∀ i < 97, ∀ j < 97 - i, ∀ l < 97 - i - j, i + j + l < 49 ∨ Numerics.x69 c i j l = 0
  obtain e | ⟨n, hn, e, -⟩ := stp_cases (n := 1200000) (h := ((1/200000) : ℝ)) (m := 0) (by norm_num) (by simp) k
  --> e : (↑1200000 * (1 / 200000)) ^ 2 ≤ ‖k‖ ^ 2
  · replace e : ((36) : ℝ) ≤ _ := le_trans (by norm_num) e
    --> e : 36 ≤ ‖k‖ ^ 2
    have : x66 0 k = _ := RP_one ..
    --> this : x66 0 k = Numerics.x66 0 0 * rexp (-(1 / 4 * ‖k‖ ^ 2))
    linear_combination (abs_le.1 (farx64 0 e)).1 + (abs_le.1 (farx65 0 e)).1 + vh_nn (a := ((1/1000) : ℝ)) (by norm_num) ((3/25) : ℝ) k + exp (-(1 / 4 * ‖k‖ ^ 2)) * q2 - this
  --> n : ℕ;  hn : n < 1200000
  --> e : (↑n * (1 / 200000)) ^ 2 ≤ ‖k‖ ^ 2 ∧ ‖k‖ ^ 2 ≤ ((↑n + 1) * (1 / 200000)) ^ 2
  · linear_combination upx64 0 ((-(1)) : ℝ) e + upx65 0 ((-(1)) : ℝ) e + upx66 0 ((-(1)) : ℝ) e + (q1 n hn).trans (vh_cell (by norm_num) (by norm_num) (mul_pos n.cast_add_one_pos (by norm_num)) e.2)
lemma bath_num (F : FactsL) : ∃ M, Bath (fun x => x52 0 (-x) + x53 0 (-x) + x54 0 (-x) + x55 0 (-x)) (fun k => stp 1500000 ((1/250000) : ℝ) Numerics.mB ‖k‖) (Numerics.par 0) M := by
  obtain ⟨q1, q2, b1, u1, u2, u3, m1, m2, -, -⟩ := F
  --> q2 : Numerics.farx64 0 + Numerics.farx65 0 ≤ Numerics.x66 0 0
  --> b1 : Numerics.par 0 + (2 * π) ^ 3 * (Numerics.farx60 0 + Numerics.farx61 0 + Numerics.farx62 0 + Numerics.farx63 0) ≤ 18
  --> u1 : ∀ c < 2, ∀ n < 700000, 0 < Numerics.uU c n;  u2 : 0 < Numerics.par 1 ∧ 0 < Numerics.par 2
  --> u3 : ∀ c < 2, rexp (-(270872 / 1805)) ≤ Numerics.par 2 * (-Numerics.x5 0 0 / 2 - Numerics.par 1 - Numerics.farx56 c - Numerics.farx6 0 / 2)
  --> m1 : ∀ c < 2, ∀ i < 97, ∀ j < 97 - i, ∀ l < 97 - i - j, i + j + l < 49 ∨ Numerics.x69 c i j l = 0
  obtain ⟨M, hM⟩ := stp_bd 1500000 ((1/250000) : ℝ) Numerics.mB le_rfl
  --> M : ℝ;  hM : ∀ r ≥ 0, |stp 1500000 (1 / 250000) Numerics.mB r * rexp (0 * r ^ 2)| ≤ M
  have m0 : ∀ n < 1500000, 0 ≤ Numerics.mB n := fun _ _ => le_max_left ..
  have S := ((((x52_s 0).1.add (x53_s 0).1).add (x54_s 0).1).add (x55_s 0).1)
  --> S : Spec (fun x => x52 0 x + x53 0 x + x54 0 x + x55 0 x) fun x => x60 0 x + x61 0 x + x62 0 x + x63 0 x
  refine ⟨M, ⟨_, ⟨S.1, fun x => (congrArg _ (S.even x)).trans (S.2 x)⟩, fun k => ?_⟩, (stp_I _ _ (by norm_num)).1, by simp, fun _ => stp_nn m0 _,
    fun k => (le_abs_self _).trans (by simpa using hM _ (norm_nonneg k))⟩
  --> k : Space  ⊢ Numerics.par 0 + (2 * π) ^ 3 * (x60 0 k + x61 0 k + x62 0 k + x63 0 k - …) ≤ ‖k‖ ^ 2 / 2
  obtain e | ⟨n, hn, e, m⟩ := stp_cases (h := ((1/250000) : ℝ)) (by norm_num) m0 k
  --> e : (↑1500000 * (1 / 250000)) ^ 2 ≤ ‖k‖ ^ 2
  · replace e : ((36) : ℝ) ≤ _ := le_trans (by norm_num) e
    --> e : 36 ≤ ‖k‖ ^ 2
    linear_combination (norm := (simp only [zero_mul, neg_zero, exp_zero]; linarith)) (2 * π) ^ 3 * ((abs_le.1 (farx60 0 e)).2 + (abs_le.1 (farx61 0 e)).2 + (abs_le.1 (farx62 0 e)).2 + (abs_le.1 (farx63 0 e)).2 + stp_nn (h := ((1/250000) : ℝ)) m0 ‖k‖) + b1 + e / 2
  --> n : ℕ;  hn : n < 1500000
  --> e : (↑n * (1 / 250000)) ^ 2 ≤ ‖k‖ ^ 2 ∧ ‖k‖ ^ 2 ≤ ((↑n + 1) * (1 / 250000)) ^ 2
  --> m : Numerics.mB n ≤ stp 1500000 (1 / 250000) Numerics.mB ‖k‖
  · have := (div_le_iff₀ (by positivity)).1 (le_sub_iff_add_le.2 (le_of_max_le_right m))
    linear_combination (2 * π) ^ 3 * (upx60 0 ((1) : ℝ) e + upx61 0 ((1) : ℝ) e + upx62 0 ((1) : ℝ) e + upx63 0 ((1) : ℝ) e) + this + e.1 / 2
lemma op_num (F : FactsL) (c) (hc : c < 2) : OpLe (fun x => K2 (x1 (2 * 0)) (x1 (2 * 0 + 1)) (x2 0) (Numerics.sg c) x + K2 (x1 (2 * 1)) (x1 (2 * 1 + 1)) (x2 1) (Numerics.sg c) x)
    fun x => (vr ((3/25) : ℝ) ((1000) : ℝ) x - (x4 0 x + x5 0 x + x6 0 x)) / 2 - (KL (x1 (2 * 0)) (x1 (2 * 0 + 1)) (Numerics.sg c) x + KL (x1 (2 * 1)) (x1 (2 * 1 + 1)) (Numerics.sg c) x) := by
  obtain ⟨q1, q2, b1, u1, u2, u3, m1, m2, -, -⟩ := F
  --> q2 : Numerics.farx64 0 + Numerics.farx65 0 ≤ Numerics.x66 0 0
  --> b1 : Numerics.par 0 + (2 * π) ^ 3 * (Numerics.farx60 0 + Numerics.farx61 0 + Numerics.farx62 0 + Numerics.farx63 0) ≤ 18
  --> u1 : ∀ c < 2, ∀ n < 700000, 0 < Numerics.uU c n;  u2 : 0 < Numerics.par 1 ∧ 0 < Numerics.par 2
  --> u3 : ∀ c < 2, rexp (-(270872 / 1805)) ≤ Numerics.par 2 * (-Numerics.x5 0 0 / 2 - Numerics.par 1 - Numerics.farx56 c - Numerics.farx6 0 / 2)
  --> m1 : ∀ c < 2, ∀ i < 97, ∀ j < 97 - i, ∀ l < 97 - i - j, i + j + l < 49 ∨ Numerics.x69 c i j l = 0
  have eL (x) : KL (x1 (2 * 0)) (x1 (2 * 0 + 1)) (Numerics.sg c) x + KL (x1 (2 * 1)) (x1 (2 * 1 + 1)) (Numerics.sg c) x = x56 c x - x4 0 x / 2 := by
    simp only [KL_eq (x1_d _) (x1_d _), x56_e, LL_num, Nat.reduceDiv, Nat.reduceMod, Nat.reduceMul, Nat.reduceAdd, one_smul, zero_smul, neg_one_smul, ← sub_eq_add_neg]; ring
  have cK (i j k e) : Continuous (K2 (x1 i) (x1 j) (x2 k) e) := ((j2_dec e (x1_d _) (x1_d _) (x2_d _)).int _).2
  obtain ⟨mU, ⟨C, hC⟩, -⟩ := UU_w c
  --> mU : Measurable (UU c);  C : ℝ;  hC : ∀ r ≥ 0, |UU c r| ≤ C
  have m0 : ∀ n < 700000, 0 ≤ Numerics.mU c n := fun n hn => div_nonneg (exp_pos _).le (u1 c hc n hn).le
  simp only [eL]
  --> ⊢ OpLe … fun x => … - (x56 c x - x4 0 x / 2)
  refine ople (R := fun p => x74 c p + x75 c p + x76 c p + x77 c p) (U := fun x => UU c ‖x‖) (v := fun x => exp (-(((25/1444) : ℝ) * ‖x‖ ^ 2))) (w := fun x => exp (-(((1/500) : ℝ) * ‖x‖ ^ 2)))
    ((cK ..).add (cK ..)) (x8_d c).1 (x7_d c) ((((spec_vr (by norm_num) _).cont.sub (((x4_d 0).1.add (x5_d 0).1).add (x6_d 0).1)).div_const _).sub ((x56_d c).1.sub ((x4_d 0).1.div_const _)))
    (by fun_prop) (by fun_prop) (mU.comp measurable_norm) (fun x => hC _ (norm_nonneg x)) u2.1
    ((((((((((((x78_t c).smul 1).add ((x79_t c).smul 2)).add ((x80_t c).smul 1)).add ((x81_t c).smul 2)).add ((x82_t c).smul 2)).add ((x83_t c).smul 1)).add ((x84_t c).smul 2)).add ((x85_t c).smul 2)).add ((x86_t c).smul 2)).add ((x87_t c).smul 1)).cg (fun ⟨y, z⟩ => ?_) rfl) (m2 c hc) (fun x => ?_) fun y z => ?_
  --> x✝ : Space × Space;  y z : Space
  --> ⊢ 1 * x78 c (y, z) + 2 * x79 c (y, z) + 1 * x80 c (y, z) + 2 * x81 c (y, z) + 2 * x82 c (y, z) + 1 * x83 c (y, z) + 2 * x84 c (y, z) + 2 * x85 c (y, z) + 2 * x86 c (y, z) + 1 * x87 c (y, z) = (x74 c (y, z) + x75 c (y, z) + x76 c (y, z) + x77 c (y, z)) ^ 2
  · simp only [x78_e, x79_e, x80_e, x81_e, x82_e, x83_e, x84_e, x85_e, x86_e, x87_e]; /-> ⊢ 1 * (x74 c (y, z) * x74 c (y, z)) + 2 * (x75 c (y, z) * x74 c (y, z)) + 1 * (x75 c (y, z) * x75 c (y, z)) + 2 * (x76 c (y, z) * x74 c (y, z)) + 2 * (x76 c (y, z) * x75 c (y, z)) + 1 * (x76 c (y, z) * x76 c (y, z)) + 2 * (x77 c (y, z) * x74 c (y, z)) + 2 * (x77 c (y, z) * x75 c (y, z)) + 2 * (x77 c (y, z) * x76 c (y, z)) + 1 * (x77 c (y, z) * x77 c (y, z)) = … -/ ring
  --> x : Space
  --> ⊢ 0 < UU c ‖x‖ ∧ rexp (-(25 / 1444 * ‖x‖ ^ 2)) ^ 2 ≤ UU c ‖x‖ * (… - Numerics.par 1 * rexp (-(1 / 500 * ‖x‖ ^ 2)) ^ 2)
  · have s0 := stp_nn (h := ((1/10000) : ℝ)) m0 ‖x‖
    --> s0 : 0 ≤ stp 700000 (1 / 10000) (Numerics.mU c) ‖x‖
    have p2 := u2.2
    --> p2 : 0 < Numerics.par 2
    refine ⟨add_pos_of_nonneg_of_pos (mul_nonneg s0 (exp_pos _).le) p2, ?_⟩
    --> ⊢ rexp (-(25 / 1444 * ‖x‖ ^ 2)) ^ 2 ≤ UU c ‖x‖ * ((vr (3 / 25) 1000 x - (x4 0 x + x5 0 x + x6 0 x)) / 2 - (x56 c x - x4 0 x / 2) - Numerics.par 1 * rexp (-(1 / 500 * ‖x‖ ^ 2)) ^ 2)
    rw [exp_sq' (b := ((25/722) : ℝ)) (by norm_num), exp_sq' (b := ((1/250) : ℝ)) (by norm_num)]
    --> ⊢ rexp (-(25 / 722 * ‖x‖ ^ 2)) ≤ UU c ‖x‖ * (… - Numerics.par 1 * rexp (-(1 / 250 * ‖x‖ ^ 2)))
    obtain e | ⟨n, hn, e, m⟩ := stp_cases (h := ((1/10000) : ℝ)) (by norm_num) m0 x
    --> e : (↑700000 * (1 / 10000)) ^ 2 ≤ ‖x‖ ^ 2
    · replace e : ((4900) : ℝ) ≤ _ := le_trans (by norm_num) e
      --> e : 4900 ≤ ‖x‖ ^ 2
      have : x5 0 x = _ := RP_one ..
      --> this : x5 0 x = Numerics.x5 0 0 * rexp (-(1 / 250 * ‖x‖ ^ 2))
      refine U_far (b := -(((1/250) : ℝ) * ‖x‖ ^ 2)) s0 p2 (u3 c hc) (by linarith only [e]) ?_
      --> ⊢ (-Numerics.x5 0 0 / 2 - Numerics.par 1 - Numerics.farx56 c - Numerics.farx6 0 / 2) * rexp (-(1 / 250 * ‖x‖ ^ 2)) ≤ … - …
      linear_combination (abs_le.1 (farx56 c e)).2 + (abs_le.1 (farx6 0 e)).2 / 2 + this / 2 + vr_nn ((3/25) : ℝ) ((1000) : ℝ) x / 2
    --> n : ℕ;  hn : n < 700000
    --> e : (↑n * (1 / 10000)) ^ 2 ≤ ‖x‖ ^ 2 ∧ ‖x‖ ^ 2 ≤ ((↑n + 1) * (1 / 10000)) ^ 2
    --> m : Numerics.mU c n ≤ stp 700000 (1 / 10000) (Numerics.mU c) ‖x‖
    · refine U_near (u1 c hc n hn) p2 m (by linarith only [e.1]) ?_
      --> ⊢ Numerics.uU c n ≤ … - …
      have p1 := u2.1
      --> p1 : 0 < Numerics.par 1
      have v := vr_cell (a := ((3/25) : ℝ)) (b := ((1000) : ℝ)) (by norm_num) (mul_pos n.cast_add_one_pos (by norm_num)) e.2
      --> v : erf (1000 * ((↑n + 1) * (1 / 10000))) / ((↑n + 1) * (1 / 10000)) - erf (3 / 25 * ((↑n + 1) * (1 / 10000))) / ((↑n + 1) * (1 / 10000)) ≤ vr (3 / 25) 1000 x
      have z := exp_le_exp.2 (neg_le_neg (mul_le_mul_of_nonneg_left e.1 (by norm_num : 0 ≤ ((1/250) : ℝ))))
      --> z : rexp (-(1 / 250 * ‖x‖ ^ 2)) ≤ rexp (-(1 / 250 * (↑n * (1 / 10000)) ^ 2))
      rw [Numerics.uU, show Numerics.erf = erf from rfl]
      linear_combination upx56 c ((1) : ℝ) e + upx5 0 ((1/2) : ℝ) e + upx6 0 ((1/2) : ℝ) e + v / 2 + mul_le_mul_of_nonneg_left z p1.le
  --> y z : Space
  --> ⊢ K2 (x1 (2 * 0)) (x1 (2 * 0 + 1)) (x2 0) (Numerics.sg c) (y, z) + K2 (x1 (2 * 1)) (x1 (2 * 1 + 1)) (x2 1) (Numerics.sg c) (y, z) = (2 * rexp (-(25 / 1444 * ‖y‖ ^ 2)) * x7 c (y, z) - ∫ (x : Space), UU c ‖x‖ * (x7 c (x, y) * x7 c (x, z))) + x8 c (y, z) - x8 c (z, y) + (x74 c (y, z) + x75 c (y, z) + x76 c (y, z) + x77 c (y, z)) * rexp (-(1 / 500 * ‖y‖ ^ 2)) * rexp (-(1 / 500 * ‖z‖ ^ 2))
  · have a : x70 c (y, z) = _ := (Tab.GP (p := Numerics.x69 c) (fun _ _ _ => rfl) _).trans ((GP_tr (d1 := 97) (by norm_num) (m1 c hc) _).trans (x69_e c y z))
    --> a : x70 c (y, z) = ∫ (x : Space), UU c ‖x‖ * (x7 c (x, y) * x7 c (x, z))
    have b : x71 c (y, z) = x7 c (y, z) * _ * _ := (Tab.GP (p := Numerics.x7 c) (fun _ _ _ => rfl) _).trans (GP_env (fun i j l => by unfold Numerics.x7; split_ifs <;> rfl) ((25/1444) : ℝ) 0 (by norm_num) y z)
    --> b : x71 c (y, z) = x7 c (y, z) * rexp (-(25 / 1444 * ‖y‖ ^ 2)) * rexp (-(0 * ‖z‖ ^ 2))
    have e := x73_e c y z
    --> e : x73 c (y, z) = -2 * x71 c (y, z) + 1 * x70 c (y, z) + -1 * x8 c (y, z) + 1 * x72 c (y, z)
    simp only [x72_e, a, b, zero_mul, neg_zero, exp_zero] at e
    --> e : x73 c (y, z) = (-2 * (x7 c (y, z) * rexp (-(25 / 1444 * ‖y‖ ^ 2)) * 1) + 1 * ∫ (x : Space), UU c ‖x‖ * (x7 c (x, y) * x7 c (x, z))) + -1 * x8 c (y, z) + 1 * x8 c (z, y)
    linear_combination K2_num c y z + x74_v c y z + x75_v c y z + x76_v c y z + x77_v c y z - e
theorem low_num (F : FactsL) {b} (hb : b < Numerics.lowb) : Claim b := by
  obtain ⟨M, B⟩ := bath_num F
  --> M : ℝ
  --> B : Bath (fun x => x52 0 (-x) + x53 0 (-x) + x54 0 (-x) + x55 0 (-x)) (fun k => stp 1500000 (1 / 250000) Numerics.mB ‖k‖) (Numerics.par 0) M
  simp only [← K1_num] at B
  --> B : Bath (fun x => K1 (x1 (2 * 0)) (x1 (2 * 0 + 1)) (x2 0) (x3 0) (-x) + K1 (x1 (2 * 1)) (x1 (2 * 1 + 1)) (x2 1) (x3 1) (-x)) … (Numerics.par 0) M
  have I := (((HI.mk' ((x4_d 0).I _) (x4_s 0).2).add (HI.mk' ((x5_d 0).I _) (x5_s 0).2)).add (HI.mk' ((x6_d 0).I _) (x6_s 0).2))
  --> I : HI volume (fun x => x4 0 x + x5 0 x + x6 0 x) ((2 * π) ^ 3 * Numerics.x64 0 0 + (2 * π) ^ 3 * Numerics.x65 0 0 + (2 * π) ^ 3 * Numerics.x66 0 0)
  refine lower (f := fun r => x1 (2 * r)) (g := fun r => x1 (2 * r + 1)) (t2 := ((1000) : ℝ)) (fun _ => x1_d _) (fun _ => x1_d _) x2_d x3_d
    (((x4_s 0).1.add (x5_s 0).1).add (x6_s 0).1) I.1 (by norm_num) (by norm_num) (by norm_num) (pd_num F) B ?_ (hb.trans_eq ?_)
  --> ⊢ ∀ (e : ℝ), e = 1 ∨ e = -1 → OpLe (fun x => K2 (x1 (2 * 0)) (x1 (2 * 0 + 1)) (x2 0) e x + K2 (x1 (2 * 1)) (x1 (2 * 1 + 1)) (x2 1) e x) fun x => (vr (3 / 25) 1000 x - (x4 0 x + x5 0 x + x6 0 x)) / 2 - (KL (x1 (2 * 0)) (x1 (2 * 0 + 1)) e x + KL (x1 (2 * 1)) (x1 (2 * 1 + 1)) e x)
  · rintro e (h | h)
    --> e : ℝ;  h : e = 1
    · rw [h.trans sg0.1.symm]; /-> ⊢ OpLe (fun x => K2 (x1 (2 * 0)) (x1 (2 * 0 + 1)) (x2 0) (Numerics.sg 0) x + K2 (x1 (2 * 1)) (x1 (2 * 1 + 1)) (x2 1) (Numerics.sg 0) x) fun x => … - (KL (x1 (2 * 0)) (x1 (2 * 0 + 1)) (Numerics.sg 0) x + KL (x1 (2 * 1)) (x1 (2 * 1 + 1)) (Numerics.sg 0) x) -/ exact op_num F 0 (by norm_num)
    --> e : ℝ;  h : e = -1
    · rw [h.trans sg0.2.symm]; /-> ⊢ OpLe (fun x => K2 (x1 (2 * 0)) (x1 (2 * 0 + 1)) (x2 0) (Numerics.sg 1) x + K2 (x1 (2 * 1)) (x1 (2 * 1 + 1)) (x2 1) (Numerics.sg 1) x) fun x => … - (KL (x1 (2 * 0)) (x1 (2 * 0 + 1)) (Numerics.sg 1) x + KL (x1 (2 * 1)) (x1 (2 * 1 + 1)) (Numerics.sg 1) x) -/ exact op_num F 1 (by norm_num)
  --> ⊢ Numerics.lowb = Numerics.par 0 - K0 (x1 (2 * 0)) (x1 (2 * 0 + 1)) (x3 0) - K0 (x1 (2 * 1)) (x1 (2 * 1 + 1)) (x3 1) - 2 / rho * (((∫ (x : Space), x3 0 x ^ 2) + ∫ (x : Space), x3 1 x ^ 2) + ∫ (k : Space), stp 1500000 (1 / 250000) Numerics.mB ‖k‖) - (3 / 25 / √π + (x4 0 0 + x5 0 0 + x6 0 0) / 2 + rho / 2 * (π / (3 / 25) ^ 2 - ∫ (y : Space), x4 0 y + x5 0 y + x6 0 y))
  have s (c) : ∫ x, x3 c x ^ 2 = _ := (Icg fun x => by simp only [x51_e, x50_e, x10_e, one_smul, sq]).trans (x51_s c).2
  --> s : ∀ (c : ℕ), ∫ (x : Space), x3 c x ^ 2 = (2 * π) ^ 3 * Numerics.x68 c 0
  have l (c) : Numerics.x42 c 0 = _ := (RP_zero (by norm_num)).symm.trans (LL_num c 0)
  --> l : ∀ (c : ℕ), Numerics.x42 c 0 = LL (x1 (c / 4)) (x1 (c % 4)) 0
  have z0 : x4 0 0 = _ := RP_zero (by norm_num); have z1 : x5 0 0 = _ := RP_zero (by norm_num); have z2 : x6 0 0 = _ := RP_zero (by norm_num)
  --> z0 : x4 0 0 = Numerics.x4 0 0;  z1 : x5 0 0 = Numerics.x5 0 0;  z2 : x6 0 0 = Numerics.x6 0 0
  have k0 := K0_num 0; have k2 := K0_num 2; have k5 := K0_num 5; have k7 := K0_num 7
  --> k0 : TL (x1 (0 / 2)) (x3 (0 % 2)) = (2 * π) ^ 3 * Numerics.x67 0 0
  --> k2 : TL (x1 (2 / 2)) (x3 (2 % 2)) = (2 * π) ^ 3 * Numerics.x67 2 0
  --> k5 : TL (x1 (5 / 2)) (x3 (5 % 2)) = (2 * π) ^ 3 * Numerics.x67 5 0
  --> k7 : TL (x1 (7 / 2)) (x3 (7 % 2)) = (2 * π) ^ 3 * Numerics.x67 7 0
  rw [I.2, (stp_I _ _ (by norm_num)).2, s, s, z0, z1, z2, Numerics.lowb, smo, Nat.cast_ofNat]
  generalize Finset.sum (M := ℝ) (range 1500000) _ = S
  --> S : ℝ  ⊢ (long)
  simp only [K0_eq (x1_d _) (x1_d _) (x3_d _), KL_eq (x1_d _) (x1_d _), l, rho, Nat.reduceDiv, Nat.reduceMod, Nat.reduceMul, Nat.reduceAdd, one_smul, zero_smul, neg_one_smul, ← sub_eq_add_neg] at k0 k2 k5 k7 ⊢
  --> k0 : TL (x1 0) (x3 0) = (2 * π) ^ 3 * Numerics.x67 0 0
  --> k2 : TL (x1 1) (x3 0) = (2 * π) ^ 3 * Numerics.x67 2 0
  --> k5 : TL (x1 2) (x3 1) = (2 * π) ^ 3 * Numerics.x67 5 0
  --> k7 : TL (x1 3) (x3 1) = (2 * π) ^ 3 * Numerics.x67 7 0  ⊢ (long)
  rw [k0, k2, k5, k7]; ring
end Jel.Low
end

/-! Part U1 -/
noncomputable section
set_option maxRecDepth 512
namespace Jel
open MeasureTheory Filter Topology Real Finset
open scoped RealInnerProductSpace
open Matrix
variable {ι : Type} [Fintype ι] [DecidableEq ι]
lemma logd0 (A B : Matrix ι ι ℂ) (u : ∀ s ∈ Set.Icc (0 : ℝ) 1, IsUnit (A + (s : ℂ) • B).det) :
    IntervalIntegrable (fun s : ℝ => ((A + (s : ℂ) • B)⁻¹ * B).trace) volume 0 1 ∧
    (A + B).det = A.det * Complex.exp (∫ s in (0 : ℝ)..1, ((A + (s : ℂ) • B)⁻¹ * B).trace) := by
  set l := fun s : ℝ => ((A + (s : ℂ) • B)⁻¹ * B).trace
  --> ⊢ IntervalIntegrable l volume 0 1 ∧ (A + B).det = A.det * Complex.exp (intervalIntegral l 0 1 volume)
  have c : ContinuousOn l (Set.Icc 0 1) := by
    simp only [l, Matrix.inv_def, Ring.inverse_eq_inv, Matrix.smul_mul, trace_smul]
    --> ⊢ ContinuousOn (fun s => (A + ↑s • B).det⁻¹ • ((A + ↑s • B).adjugate * B).trace) (Set.Icc 0 1)
    exact .mul (.inv₀ (Continuous.continuousOn (by fun_prop)) fun s hs => (u s hs).ne_zero) (Continuous.continuousOn (by fun_prop))
  have d (s) (hs : s ∈ Set.Icc (0 : ℝ) 1) : HasDerivAt (fun t : ℂ => (A + t • B).det) ((A + (s : ℂ) • B).det * l s) s := by
    have e (t : ℂ) : A + t • B = (A + (s : ℂ) • B) * (1 + (t - s) • ((A + (s : ℂ) • B)⁻¹ * B)) := by
      rw [mul_add, Matrix.mul_smul, mul_nonsing_inv_cancel_left _ _ (u s hs), mul_one]; /-> ⊢ A + t • B = A + ↑s • B + (t - ↑s) • B -/ module
    conv => enter [1, t]; rw [e, det_mul, det_one_add_smul]
    --> ⊢ HasDerivAt (fun t => (A + ↑s • B).det * (1 + ((A + ↑s • B)⁻¹ * B).trace * (t - ↑s) + Polynomial.eval (t - ↑s) (1 + Polynomial.X • ((A + ↑s • B)⁻¹ * B).map ⇑Polynomial.C).det.divX.divX * (t - ↑s) ^ 2)) ((A + ↑s • B).det * l s) ↑s
    have i := (hasDerivAt_id' (s : ℂ)).sub_const (s : ℂ)
    --> i : HasDerivAt (fun x => x - ↑s) 1 ↑s
    exact ((((i.const_mul _).const_add 1).fun_add (((Polynomial.hasDerivAt _ _).comp _ i).fun_mul (i.fun_pow 2))).const_mul _).congr_deriv (by simp [l])
  refine ⟨c.intervalIntegrable_of_Icc zero_le_one, ?_⟩
  --> ⊢ (A + B).det = A.det * Complex.exp (intervalIntegral l 0 1 volume)
  obtain ⟨m, cm, e⟩ : ∃ m, Continuous m ∧ Set.EqOn m l (Set.Icc 0 1) := ⟨Set.IccExtend zero_le_one _, c.restrict.Icc_extend', fun s hs => Set.IccExtend_of_mem _ _ hs⟩
  rw [← intervalIntegral.integral_congr (f := m) (by simpa)]
  --> ⊢ (A + B).det = A.det * Complex.exp (∫ (x : ℝ) in 0..1, m x)
  have := intervalIntegral.integral_eq_sub_of_hasDerivAt (a := 0) (b := 1) (f' := fun _ => 0) fun s hs =>
    ((d s (by simpa using hs)).comp_ofReal.fun_div (cm.integral_hasStrictDerivAt 0 s).hasDerivAt.cexp (by simp)).congr_deriv (by rw [e (by simpa using hs)]; /-> s : ℝ;  hs : s ∈ Set.uIcc 0 1  ⊢ ((A + ↑s • B).det * l s * Complex.exp (∫ (x : ℝ) in 0..s, m x) - (A + ↑s • B).det * (Complex.exp (∫ (x : ℝ) in 0..s, m x) * l s)) / Complex.exp (∫ (x : ℝ) in 0..s, m x) ^ 2 = 0 -/ ring)
  --> this : IntervalIntegrable (fun x => 0) volume 0 1 → ∫ (y : ℝ) in 0..1, 0 = (A + ↑1 • B).det / Complex.exp (∫ (x : ℝ) in 0..1, m x) - (A + ↑0 • B).det / Complex.exp (∫ (x : ℝ) in 0..0, m x)
  simpa [sub_eq_zero, div_eq_iff] using (this (by simp)).symm
open scoped Matrix.Norms.Frobenius
lemma fro_sq (X : Matrix ι ι ℂ) : ‖X‖ ^ 2 = ∑ i, ∑ j, ‖X i j‖ ^ 2 := by
  rw [frobenius_norm_def, ← sqrt_eq_rpow, sq_sqrt (by positivity)]; /-> ⊢ ∑ i, ∑ j, ‖X i j‖ ^ 2 = ∑ i, ∑ j, ‖X i j‖ ^ 2 -/ simp
lemma fro_tr (X : Matrix ι ι ℂ) : (Xᴴ * X).trace = (‖X‖ ^ 2 : ℝ) := by
  rw [fro_sq, sum_comm]; /-> ⊢ (Xᴴ * X).trace = ↑(∑ y, ∑ x, ‖X x y‖ ^ 2) -/ simp [trace, Matrix.mul_apply, Complex.conj_mul']
lemma fro_tr' (X : Matrix ι ι ℂ) : ‖X‖ ^ 2 = ‖(Xᴴ * X).trace‖ := by simp [fro_tr]
lemma tr_le (X Y : Matrix ι ι ℂ) : ‖(X * Y).trace‖ ≤ ‖X‖ * ‖Y‖ := by
  simp only [trace, diag_apply, Matrix.mul_apply, ← sum_product']
  --> ⊢ ‖∑ x ∈ univ ×ˢ univ, X x.1 x.2 * Y x.2 x.1‖ ≤ ‖X‖ * ‖Y‖
  refine (norm_sum_le ..).trans (le_of_sq_le_sq ?_ (by positivity))
  --> ⊢ (∑ i ∈ univ ×ˢ univ, ‖X i.1 i.2 * Y i.2 i.1‖) ^ 2 ≤ (‖X‖ * ‖Y‖) ^ 2
  rw [← frobenius_norm_transpose Y]
  --> ⊢ (∑ i ∈ univ ×ˢ univ, ‖X i.1 i.2 * Y i.2 i.1‖) ^ 2 ≤ (‖X‖ * ‖Yᵀ‖) ^ 2
  simp only [mul_pow, fro_sq, ← sum_product', norm_mul]
  --> ⊢ (∑ x ∈ univ ×ˢ univ, ‖X x.1 x.2‖ * ‖Y x.2 x.1‖) ^ 2 ≤ (∑ x ∈ univ ×ˢ univ, ‖X x.1 x.2‖ ^ 2) * ∑ x ∈ univ ×ˢ univ, ‖Yᵀ x.1 x.2‖ ^ 2
  apply sum_mul_sq_le_sq_mul_sq
lemma fro_mul (X Y : Matrix ι ι ℂ) {u} (u0 : 0 ≤ u) (h : ‖Xᴴ * X‖ ≤ u ^ 2) : ‖X * Y‖ ≤ u * ‖Y‖ := by
  refine le_of_sq_le_sq ?_ (by positivity)
  --> ⊢ ‖X * Y‖ ^ 2 ≤ (u * ‖Y‖) ^ 2
  grw [fro_tr', conjTranspose_mul, mul_assoc, ← mul_assoc _ X, tr_le, norm_mul_le, h, frobenius_norm_conjTranspose]; /-> ⊢ ‖Y‖ * (u ^ 2 * ‖Y‖) ≤ (u * ‖Y‖) ^ 2 -/ linarith
lemma fro_sq_le (X : Matrix ι ι ℂ) : ‖X ^ 2‖ ≤ ‖Xᴴ * X‖ := by
  have : ‖X * Xᴴ‖ = ‖Xᴴ * X‖ := by
    rw [← sq_eq_sq₀ (norm_nonneg _) (norm_nonneg _), fro_tr', fro_tr']; /-> ⊢ ‖((X * Xᴴ)ᴴ * (X * Xᴴ)).trace‖ = ‖((Xᴴ * X)ᴴ * (Xᴴ * X)).trace‖ -/ simp [mul_assoc, trace_mul_comm X]
  refine le_of_sq_le_sq (le_trans ?_ ((tr_le (Xᴴ * X) (X * Xᴴ)).trans_eq (by rw [this, sq]))) (by positivity)
  --> ⊢ ‖X ^ 2‖ ^ 2 ≤ ‖(Xᴴ * X * (X * Xᴴ)).trace‖
  rw [fro_tr', sq, conjTranspose_mul, mul_assoc, trace_mul_comm]; /-> ⊢ ‖(Xᴴ * (X * X) * Xᴴ).trace‖ ≤ ‖(Xᴴ * X * (X * Xᴴ)).trace‖ -/ simp [mul_assoc]
structure Proj (γ : ι → ι → ℝ) (g : ℝ) : Prop where
  sy : ∀ i j, γ i j = γ j i
  id : ∀ i j, ∑ k, γ i k * γ k j = γ i j
  dg : ∀ i, γ i i = g ^ 2
  nn : 0 ≤ g
variable (γ : ι → ι → ℝ)
def PP : Matrix ι ι ℂ := .of fun i j => γ i j
def Mm (D : ι → ℂ) := PP γ * diagonal D * PP γ
def ZZ (D : ι → ℂ) := (1 + Mm γ D).det
def RR (D : ι → ℂ) := (1 + Mm γ D)⁻¹
def GG (D : ι → ℂ) := RR γ D * PP γ
def Good (c : ℝ) (D : ι → ℂ) := 0 < c ∧ (∀ i, ‖1 + D i‖ ≤ 1) ∧ ‖Mm γ (D + star D)‖ ≤ 2 * (1 - c)
def Sz (w : ι → ℝ) (u : ℝ) := (∀ i, 0 ≤ w i) ∧ 0 ≤ u ∧ ‖Mm γ (w ·)‖ ≤ u ^ 2
variable {γ} {g c u v u1 : ℝ} {D E : ι → ℂ} {w w' w1 : ι → ℝ}
lemma mdm (X Y : Matrix ι ι ℂ) (D : ι → ℂ) (i j : ι) : (X * diagonal D * Y) i j = ∑ k, D k * (X i k * Y k j) := by
  rw [Matrix.mul_apply]; /-> ⊢ ∑ j_1, (X * diagonal D) i j_1 * Y j_1 j = ∑ k, D k * (X i k * Y k j) -/ exact sum_congr rfl fun _ _ => by rw [mul_diagonal]; /-> x✝ : x✝¹ ∈ univ  ⊢ X i x✝¹ * D x✝¹ * Y x✝¹ j = D x✝¹ * (X i x✝¹ * Y x✝¹ j) -/ ring
lemma Mm_ap (i j : ι) : Mm γ D i j = ∑ k, D k * (γ i k * γ k j) := mdm ..
lemma Mm_add : Mm γ (D + E) = Mm γ D + Mm γ E := by ext; /-> i✝ j✝ : ι  ⊢ Mm γ (D + E) i✝ j✝ = (Mm γ D + Mm γ E) i✝ j✝ -/ simp [Mm_ap, add_mul, sum_add_distrib]
lemma Mm_smul (s : ℂ) : Mm γ (s • D) = s • Mm γ D := by simp [Mm]
@[simp] lemma Mm_zero : Mm γ 0 = 0 := by ext; /-> i✝ j✝ : ι  ⊢ Mm γ 0 i✝ j✝ = 0 i✝ j✝ -/ simp [Mm_ap]
def Nn (w : ι → ℝ) (X : Matrix ι ι ℂ) (w' : ι → ℝ) := ‖diagonal (fun i => (√(w i) : ℂ)) * X * diagonal fun i => (√(w' i) : ℂ)‖
lemma Nn_nn (w X w') : 0 ≤ Nn (ι := ι) w X w' := norm_nonneg _
lemma Nn_sq (a : ∀ i, 0 ≤ w i) (b : ∀ i, 0 ≤ w' i) (X) : Nn w X w' ^ 2 = ∑ i, ∑ j, w i * (w' j * ‖X i j‖ ^ 2) := by
  simp [Nn, fro_sq, mul_pow, a, b, mul_assoc, mul_comm (w' _)]
lemma Nn_tp (X) : Nn w Xᵀ w' = Nn w' X w := by rw [Nn, ← frobenius_norm_transpose]; /-> ⊢ ‖((diagonal fun i => ↑√(w i)) * Xᵀ * diagonal fun i => ↑√(w' i))ᵀ‖ = Nn w' X w -/ simp [Nn, mul_assoc]
lemma fro_dg (h : ∀ i, ‖D i‖ ≤ 1) (X : Matrix ι ι ℂ) : ‖diagonal D * X‖ ≤ ‖X‖ := by
  refine le_of_sq_le_sq ?_ (by positivity)
  --> ⊢ ‖diagonal D * X‖ ^ 2 ≤ ‖X‖ ^ 2
  simp only [fro_sq, diagonal_mul, norm_mul]; gcongr; /-> x✝ : ι;  a✝¹ : x✝ ∈ univ;  x : ι;  a✝ : x ∈ univ  ⊢ ‖D x✝‖ * ‖X x✝ x‖ ≤ ‖X x✝ x‖ -/ grw [h, one_mul]
lemma dg_fac (h : ∀ i, ‖D i‖ ≤ w i) : ∃ E : ι → ℂ, (∀ i, ‖E i‖ ≤ 1) ∧ diagonal D = diagonal (fun i => (√(w i) : ℂ)) * diagonal E * diagonal fun i => (√(w i) : ℂ) := by
  refine ⟨fun i => D i / w i, fun i => by simpa using div_le_one_of_le₀ ((h i).trans (le_abs_self _)) (abs_nonneg _), ?_⟩
  --> ⊢ diagonal D = ((diagonal fun i => ↑√(w i)) * diagonal fun i => D i / ↑(w i)) * diagonal fun i => ↑√(w i)
  simp only [diagonal_mul_diagonal]; congr; ext i
  --> i : ι  ⊢ D i = ↑√(w i) * (D i / ↑(w i)) * ↑√(w i)
  rw [mul_right_comm, ← Complex.ofReal_mul, mul_self_sqrt ((norm_nonneg _).trans (h i)), mul_div_cancel_of_imp']
  --> ⊢ ↑(w i) = 0 → D i = 0
  intro e; /-> e : ↑(w i) = 0 -/ simpa [show w i = 0 by simpa using e] using h i
lemma Nn_mul (h : ∀ i, ‖D i‖ ≤ w1 i) (X Y) : Nn w (X * diagonal D * Y) w' ≤ Nn w X w1 * Nn w1 Y w' := by
  obtain ⟨E, a, e⟩ := dg_fac h
  --> E : ι → ℂ;  a : ∀ (i : ι), ‖E i‖ ≤ 1
  --> e : diagonal D = (diagonal fun i => ↑√(w1 i)) * diagonal E * diagonal fun i => ↑√(w1 i)
  refine le_trans ?_ (norm_mul_le_of_le le_rfl (fro_dg a _))
  --> ⊢ Nn w (X * diagonal D * Y) w' ≤ ‖((diagonal fun i => ↑√(w i)) * X * diagonal fun i => ↑√(w1 i)) * (diagonal E * ((diagonal fun i => ↑√(w1 i)) * Y * diagonal fun i => ↑√(w' i)))‖
  simp only [Nn, e, mul_assoc, le_rfl]
lemma Nn_tr (h : ∀ i, ‖D i‖ ≤ w1 i) (h' : ∀ i, ‖E i‖ ≤ w i) (X Y) : ‖(X * diagonal D * Y * diagonal E).trace‖ ≤ Nn w X w1 * Nn w1 Y w := by
  obtain ⟨_, a, e⟩ := dg_fac h
  --> a : ∀ (i : ι), ‖w✝ i‖ ≤ 1
  --> e : diagonal D = (diagonal fun i => ↑√(w1 i)) * diagonal w✝ * diagonal fun i => ↑√(w1 i)
  obtain ⟨_, a', e'⟩ := dg_fac h'
  --> a : ∀ (i : ι), ‖w✝¹ i‖ ≤ 1
  --> e : diagonal D = (diagonal fun i => ↑√(w1 i)) * diagonal w✝¹ * diagonal fun i => ↑√(w1 i)
  --> a' : ∀ (i : ι), ‖w✝ i‖ ≤ 1
  --> e' : diagonal E = (diagonal fun i => ↑√(w i)) * diagonal w✝ * diagonal fun i => ↑√(w i)
  refine le_trans ?_ ((tr_le ..).trans (mul_le_mul (fro_dg a' _) (fro_dg a _) (norm_nonneg _) (norm_nonneg _)))
  --> ⊢ … ≤ ‖(diagonal w✝ * ((diagonal fun i => ↑√(w i)) * X * diagonal fun i => ↑√(w1 i)) * (diagonal w✝¹ * ((diagonal fun i => ↑√(w1 i)) * Y * diagonal fun i => ↑√(w i)))).trace‖
  rw [e', mul_assoc (diagonal _), ← mul_assoc, trace_mul_comm]
  --> ⊢ ‖((diagonal w✝ * diagonal fun i => ↑√(w i)) * (X * diagonal D * Y * diagonal fun i => ↑√(w i))).trace‖ ≤ …
  simp only [e, mul_assoc, le_rfl]
def pin (x : ι) (i : ι) : ℝ := if i = x then 1 else 0
lemma pin_nn (x i : ι) : 0 ≤ pin x i := by unfold pin; /-> ⊢ 0 ≤ if i = x then 1 else 0 -/ positivity
lemma Nn_pin (x y : ι) (X) : Nn (pin x) X (pin y) = ‖X x y‖ := by
  rw [← sq_eq_sq₀ (Nn_nn ..) (norm_nonneg _), Nn_sq (pin_nn _) (pin_nn _)]; /-> ⊢ ∑ i, ∑ j, pin x i * (pin y j * ‖X i j‖ ^ 2) = ‖X x y‖ ^ 2 -/ simp [pin]
lemma Good.cvx (h : Good γ c D) (h' : Good γ c (D + E)) {s : ℝ} (hs : s ∈ Set.Icc 0 1) : Good γ c (D + (s : ℂ) • E) := by
  obtain ⟨a, b⟩ := hs
  --> a : 0 ≤ s;  b : s ≤ 1
  replace b := sub_nonneg.2 b
  --> b : 0 ≤ 1 - s
  refine ⟨h.1, fun i => ?_, ?_⟩
  --> i : ι  ⊢ ‖1 + (D + ↑s • E) i‖ ≤ 1
  · rw [show 1 + (D + (s : ℂ) • E) i = (1 - s) • (1 + D i) + s • (1 + (D + E) i) by simp; /-> ⊢ 1 + (D i + ↑s * E i) = 1 - ↑s + (1 - ↑s) * D i + (↑s + (↑s * D i + ↑s * E i)) -/ ring]
    --> ⊢ ‖(1 - s) • (1 + D i) + s • (1 + (D + E) i)‖ ≤ 1
    grw [norm_add_le, norm_smul, norm_smul, h.2.1, h'.2.1, norm_of_nonneg a, norm_of_nonneg b]; /-> ⊢ (1 - s) * 1 + s * 1 ≤ 1 -/ linarith
  --> ⊢ ‖Mm γ (D + ↑s • E + star (D + ↑s • E))‖ ≤ 2 * (1 - c)
  · rw [show D + (s : ℂ) • E + star (D + (s : ℂ) • E) = ((1 - s : ℝ) : ℂ) • (D + star D) + (s : ℂ) • (D + E + star (D + E)) by ext; simp; /-> x✝ : ι  ⊢ D x✝ + ↑s * E x✝ + ((starRingEnd ℂ) (D x✝) + ↑s * (starRingEnd ℂ) (E x✝)) = (1 - ↑s) * D x✝ + (1 - ↑s) * (starRingEnd ℂ) (D x✝) + (↑s * D x✝ + ↑s * E x✝ + (↑s * (starRingEnd ℂ) (D x✝) + ↑s * (starRingEnd ℂ) (E x✝))) -/ ring]
    --> ⊢ ‖Mm γ (↑(1 - s) • (D + star D) + ↑s • (D + E + star (D + E)))‖ ≤ 2 * (1 - c)
    grw [Mm_add, Mm_smul, Mm_smul, norm_add_le, norm_smul, norm_smul, h.2.2, h'.2.2, Complex.norm_of_nonneg a, Complex.norm_of_nonneg b]; /-> ⊢ (1 - s) * (2 * (1 - c)) + s * (2 * (1 - c)) ≤ 2 * (1 - c) -/ linarith
lemma exp_sub_le (a b : ℂ) : ‖a.exp - b.exp‖ ≤ max ‖a.exp‖ ‖b.exp‖ * ‖a - b‖ :=
  (convex_halfSpace_re_le (max a.re b.re)).norm_image_sub_le_of_norm_deriv_le (f := Complex.exp) (by simp) (by simp [Complex.norm_exp]) (by simp) (by simp)
lemma sq_sub_le {a b : ℂ} (h : ‖a‖ ≤ u) (h' : ‖b‖ ≤ u) : ‖a ^ 2 - b ^ 2‖ ≤ 2 * u * ‖a - b‖ := by
  grw [sq_sub_sq, norm_mul, norm_add_le, h, h', two_mul]
variable (P : Proj γ g)
include P
lemma Proj.pp : PP γ * PP γ = PP γ := by ext i j; simp only [PP, Matrix.mul_apply, of_apply]; /-> i j : ι  ⊢ ∑ j_1, ↑(γ i j_1) * ↑(γ j_1 j) = ↑(γ i j) -/ exact mod_cast P.id i j
lemma Proj.pp' (X : Matrix ι ι ℂ) : PP γ * (PP γ * X) = PP γ * X := by rw [← mul_assoc, P.pp]
lemma Proj.ph : (PP γ)ᴴ = PP γ := by ext i j; /-> i j : ι  ⊢ (PP γ)ᴴ i j = PP γ i j -/ simp [PP, P.sy i]
lemma Proj.pt : (PP γ)ᵀ = PP γ := by ext i j; /-> i j : ι  ⊢ (PP γ)ᵀ i j = PP γ i j -/ simp [PP, P.sy i]
lemma Proj.mh : (Mm γ D)ᴴ = Mm γ (star D) := by simp [Mm, P.ph, mul_assoc]
lemma Proj.mt : (Mm γ D)ᵀ = Mm γ D := by simp [Mm, P.pt, mul_assoc]
lemma Proj.mp : Mm γ D * PP γ = Mm γ D := by simp [Mm, P.pp, mul_assoc]
lemma Proj.pm : PP γ * Mm γ D = Mm γ D := by simp [Mm, P.pp', mul_assoc]
lemma Proj.tr2 {X Y : Matrix ι ι ℂ} (a : PP γ * X * PP γ = X) (b : PP γ * Y * PP γ = Y) (t : Yᵀ = Y) :
    (Mm γ D * X * Mm γ E * Y).trace = ∑ i, D i * ∑ j, E j * (X i j * Y i j) := by
  trans (diagonal D * (X * diagonal E * Yᵀ)).trace
  --> ⊢ (Mm γ D * X * Mm γ E * Y).trace = (diagonal D * (X * diagonal E * Yᵀ)).trace
  · conv_rhs => rw [t, ← a, ← b]; simp only [← mul_assoc]; rw [trace_mul_comm]
    --> ⊢ (Mm γ D * X * Mm γ E * Y).trace = (PP γ * (diagonal D * PP γ * X * PP γ * diagonal E * PP γ * Y)).trace
    simp only [Mm, mul_assoc]
  --> ⊢ (diagonal D * (X * diagonal E * Yᵀ)).trace = ∑ i, D i * ∑ j, E j * (X i j * Y i j)
  · simp [trace, mdm]
lemma Proj.t2 : (Mm γ D * Mm γ E).trace = ∑ i, D i * ∑ j, E j * (γ i j * γ i j) := by
  refine Eq.trans (b := (Mm γ D * PP γ * Mm γ E * PP γ).trace) ?_ (P.tr2 (X := PP γ) (Y := PP γ) (by simp [P.pp]) (by simp [P.pp]) P.pt)
  --> ⊢ (Mm γ D * Mm γ E).trace = (Mm γ D * PP γ * Mm γ E * PP γ).trace
  rw [P.mp, mul_assoc, P.mp]
lemma Proj.msq : ‖Mm γ (w ·)‖ ^ 2 = ∑ i, w i * ∑ j, w j * γ i j ^ 2 := by
  apply Complex.ofReal_injective; rw [← fro_tr, P.mh, P.t2]; /-> ⊢ ∑ i, star (fun x => ↑(w x)) i * ∑ j, ↑(w j) * (↑(γ i j) * ↑(γ i j)) = ↑(∑ i, w i * ∑ j, w j * γ i j ^ 2) -/ simp [sq]
lemma Proj.mono (h : ∀ i, ‖D i‖ ≤ w i) : ‖Mm γ D‖ ≤ ‖Mm γ (w ·)‖ := by
  refine le_of_sq_le_sq ?_ (by positivity)
  --> ⊢ ‖Mm γ D‖ ^ 2 ≤ ‖Mm γ fun x => ↑(w x)‖ ^ 2
  rw [P.msq, fro_tr', P.mh, P.t2]
  --> ⊢ ‖∑ i, star D i * ∑ j, D j * (↑(γ i j) * ↑(γ i j))‖ ≤ ∑ i, w i * ∑ j, w j * γ i j ^ 2
  exact norm_sum_le_of_le _ fun i _ => norm_mul_le_of_le (by simp [h]) (norm_sum_le_of_le _ fun j _ => norm_mul_le_of_le (h j) (by simp [sq]))
lemma Proj.pin (x) : Sz γ (pin x) g := ⟨pin_nn x, P.nn, le_of_sq_le_sq (by rw [P.msq]; simp [Jel.pin, P.dg]) (by positivity)⟩
lemma Proj.coer (h : Good γ c D) (Y : Matrix ι ι ℂ) : c * ‖Y‖ ≤ ‖(1 + Mm γ D) * Y‖ := by
  have e : 2 * (Yᴴ * Y).trace = (Yᴴ * ((1 + Mm γ D) * Y)).trace + (((1 + Mm γ D) * Y)ᴴ * Y).trace - (Yᴴ * (Mm γ (D + star D) * Y)).trace := by
    simp [add_mul, mul_add, Mm_add, P.mh, mul_assoc]; /-> ⊢ 2 * (Yᴴ * Y).trace = (Yᴴ * Y).trace + (Yᴴ * (Mm γ D * Y)).trace + ((Yᴴ * Y).trace + (Yᴴ * (Mm γ (star D) * Y)).trace) - ((Yᴴ * (Mm γ D * Y)).trace + (Yᴴ * (Mm γ (star D) * Y)).trace) -/ ring
  have := (congrArg norm e).le
  --> this : ‖2 * (Yᴴ * Y).trace‖ ≤ ‖(Yᴴ * ((1 + Mm γ D) * Y)).trace + (((1 + Mm γ D) * Y)ᴴ * Y).trace - (Yᴴ * (Mm γ (D + star D) * Y)).trace‖
  rw [norm_mul, ← fro_tr', Complex.norm_two] at this
  --> this : 2 * ‖Y‖ ^ 2 ≤ …
  grw [norm_sub_le, norm_add_le, tr_le, tr_le, tr_le, norm_mul_le (Mm _ _), h.2.2] at this
  --> this : 2 * ‖Y‖ ^ 2 ≤ ‖Yᴴ‖ * ‖(1 + Mm γ D) * Y‖ + ‖((1 + Mm γ D) * Y)ᴴ‖ * ‖Y‖ + ‖Yᴴ‖ * (2 * (1 - c) * ‖Y‖)
  simp only [frobenius_norm_conjTranspose] at this
  --> this : 2 * ‖Y‖ ^ 2 ≤ ‖Y‖ * ‖(1 + Mm γ D) * Y‖ + ‖(1 + Mm γ D) * Y‖ * ‖Y‖ + ‖Y‖ * (2 * (1 - c) * ‖Y‖)
  rcases (norm_nonneg Y).eq_or_lt with e | e
  --> e : 0 = ‖Y‖
  · simp [← e]
  --> e : 0 < ‖Y‖
  · exact le_of_mul_le_mul_left (by linarith) e
lemma Proj.unit (h : Good γ c D) : IsUnit (1 + Mm γ D).det := by
  refine isUnit_iff_ne_zero.2 fun e => ?_
  --> e : (1 + Mm γ D).det = 0  ⊢ False
  obtain ⟨v, a, b⟩ := exists_mulVec_eq_zero_iff.2 e
  --> v : ι → ℂ;  a : v ≠ 0;  b : (1 + Mm γ D) *ᵥ v = 0
  have := P.coer h (vecMulVec v v)
  --> this : c * ‖vecMulVec v v‖ ≤ ‖(1 + Mm γ D) * vecMulVec v v‖
  simp [mul_vecMulVec, b, mul_nonpos_iff, h.1.not_ge, a] at this
lemma Proj.res (h : Good γ c D) (Y : Matrix ι ι ℂ) : ‖RR γ D * Y‖ ≤ ‖Y‖ / c := by
  rw [le_div_iff₀' h.1]; /-> ⊢ c * ‖RR γ D * Y‖ ≤ ‖Y‖ -/ simpa only [RR, mul_nonsing_inv_cancel_left _ _ (P.unit h)] using P.coer h (RR γ D * Y)
lemma Proj.rt : (RR γ D)ᵀ = RR γ D := by simp [RR, transpose_nonsing_inv, P.mt]
lemma Proj.pr (h : Good γ c D) : PP γ * RR γ D = GG γ D := by
  have : RR γ D * ((1 + Mm γ D) * PP γ) * RR γ D = RR γ D * (PP γ * (1 + Mm γ D)) * RR γ D := by rw [add_mul, mul_add (PP γ), P.mp, P.pm]; /-> ⊢ RR γ D * (1 * PP γ + Mm γ D) * RR γ D = RR γ D * (PP γ * 1 + Mm γ D) * RR γ D -/ simp
  simpa only [GG, RR, mul_assoc, mul_nonsing_inv _ (P.unit h), nonsing_inv_mul_cancel_left _ _ (P.unit h), mul_one] using this
lemma Proj.gt (h : Good γ c D) : (GG γ D)ᵀ = GG γ D := by rw [GG, transpose_mul, P.rt, P.pt, P.pr h, GG]
lemma Proj.prp (h : Good γ c D) : PP γ * GG γ D = GG γ D := by rw [← P.pr h, P.pp']
lemma Proj.rid (h : Good γ c D) (h' : Good γ c E) : GG γ D = GG γ E - GG γ D * diagonal (D - E) * GG γ E := by
  have : RR γ D * (1 + Mm γ (D - E + E)) * GG γ E = GG γ E := by rw [sub_add_cancel, RR, nonsing_inv_mul _ (P.unit h), one_mul]
  rw [Mm_add, add_left_comm, mul_add, add_mul] at this
  --> this : RR γ D * Mm γ (D - E) * GG γ E + RR γ D * (1 + Mm γ E) * GG γ E = GG γ E
  rw [eq_sub_iff_add_eq']; refine Eq.trans (congrArg₂ _ ?_ ?_) this
  --> ⊢ GG γ D * diagonal (D - E) * GG γ E = RR γ D * Mm γ (D - E) * GG γ E
  · simp only [Mm, mul_assoc, P.prp h']; /-> ⊢ GG γ D * (diagonal (D - E) * GG γ E) = RR γ D * (PP γ * (diagonal (D - E) * GG γ E)) -/ rw [GG, mul_assoc]
  --> ⊢ GG γ D = RR γ D * (1 + Mm γ E) * GG γ E
  · simp only [GG, RR, mul_assoc, mul_nonsing_inv_cancel_left _ _ (P.unit h')]
lemma Proj.zle (h : Good γ c D) : ‖ZZ γ D‖ ≤ 1 := by
  rw [ZZ, det_eq_prod_roots_charpoly]
  --> ⊢ ‖(1 + Mm γ D).charpoly.roots.prod‖ ≤ 1
  refine Multiset.prod_induction (‖·‖ ≤ 1) _ (fun a b p q => (norm_mul_le_of_le p q).trans (by simp)) (by simp) fun l hl => ?_
  --> l : ℂ;  hl : l ∈ (1 + Mm γ D).charpoly.roots  ⊢ ‖l‖ ≤ 1
  obtain ⟨v, a, b⟩ := exists_mulVec_eq_zero_iff.2 ((eval_charpoly ..).symm.trans (Polynomial.isRoot_of_mem_roots hl))
  --> v : ι → ℂ;  a : v ≠ 0;  b : ((scalar ι) l - (1 + Mm γ D)) *ᵥ v = 0
  obtain ⟨Y, a, b⟩ : ∃ Y : Matrix ι ι ℂ, 0 < ‖Y‖ ∧ Mm γ D * Y = (l - 1) • Y := ⟨vecMulVec v v, by simpa, by
    --> ⊢ Mm γ D * vecMulVec v v = (l - 1) • vecMulVec v v
    rw [mul_vecMulVec, ← smul_vecMulVec]; congr; ext i
    --> i : ι  ⊢ (Mm γ D *ᵥ v) i = ((l - 1) • v) i
    have := congrFun b i; simp [sub_mulVec, add_mulVec] at this ⊢; /-> this : l * v i - (v i + (Mm γ D *ᵥ v) i) = 0  ⊢ (Mm γ D *ᵥ v) i = (l - 1) * v i -/ linear_combination -this⟩
  by_cases e : l = 1; /-> e : l = 1 -/ simp [e]
  --> e : ¬l = 1
  have p : PP γ * Y = Y := smul_right_injective _ (sub_ne_zero.2 e) (by simp only [← Matrix.mul_smul, ← b, ← mul_assoc, P.pm])
  have : l • Y = PP γ * (diagonal (1 + D ·) * Y) := by
    simp only [Mm, mul_assoc, p] at b
    --> b : PP γ * (diagonal D * Y) = (l - 1) • Y
    simp [← diagonal_add, add_mul, mul_add, p, b, sub_smul]
  have q (X : Matrix ι ι ℂ) : ‖PP γ * X‖ ≤ ‖X‖ := by
    have := (fro_tr' (PP γ * X)).le
    --> this : ‖PP γ * X‖ ^ 2 ≤ ‖((PP γ * X)ᴴ * (PP γ * X)).trace‖
    grw [conjTranspose_mul, mul_assoc, P.ph, P.pp', tr_le, frobenius_norm_conjTranspose] at this
    --> this : ‖PP γ * X‖ ^ 2 ≤ ‖X‖ * ‖PP γ * X‖
    by_contra!; /-> this : ‖X‖ < ‖PP γ * X‖  ⊢ False -/ nlinarith [norm_nonneg X]
  rw [← mul_le_iff_le_one_left a, ← norm_smul, this]
  --> ⊢ ‖PP γ * ((diagonal fun x => 1 + D x) * Y)‖ ≤ ‖Y‖
  exact (q _).trans (fro_dg h.2.1 _)
lemma Proj.base (h : Good γ c D) (a : Sz γ w u) (b : Sz γ w' v) : Nn w (GG γ D) w' ≤ u * v / c := by
  have := h.1; have := a.2.1; have := b.2.1
  --> this✝¹ : 0 < c;  this✝ : 0 ≤ u;  this : 0 ≤ v
  refine le_of_sq_le_sq ?_ (by positivity)
  --> ⊢ Nn w (GG γ D) w' ^ 2 ≤ (u * v / c) ^ 2
  have s {w : ι → ℝ} (a : ∀ i, 0 ≤ w i) : diagonal (fun i => (w i : ℂ)) = diagonal (fun i => (√(w i) : ℂ)) * diagonal fun i => (√(w i) : ℂ) := by simp [← Complex.ofReal_mul, a]
  have t (w : ι → ℝ) : (diagonal fun i => (w i : ℂ))ᴴ = diagonal fun i => (w i : ℂ) := by simp
  have : Nn w (GG γ D) w' ^ 2 = ‖((RR γ D * Mm γ (w' ·))ᴴ * (RR γ D * Mm γ (w ·))ᵀ).trace‖ := by
    rw [Nn, fro_tr', ← P.prp h, GG, transpose_mul, P.mt, P.rt]
    --> ⊢ ‖(((diagonal fun i => ↑√(w i)) * (PP γ * (RR γ D * PP γ)) * diagonal fun i => ↑√(w' i))ᴴ * ((diagonal fun i => ↑√(w i)) * (PP γ * (RR γ D * PP γ)) * diagonal fun i => ↑√(w' i))).trace‖ = ‖((RR γ D * Mm γ fun x => ↑(w' x))ᴴ * ((Mm γ fun x => ↑(w x)) * RR γ D)).trace‖
    simp only [Mm, s a.1, s b.1, conjTranspose_mul, P.ph, t, mul_assoc]
    --> ⊢ ‖((diagonal fun i => ↑√(w' i)) * (PP γ * ((RR γ D)ᴴ * (PP γ * ((diagonal fun i => ↑√(w i)) * ((diagonal fun i => ↑√(w i)) * (PP γ * (RR γ D * (PP γ * diagonal fun i => ↑√(w' i)))))))))).trace‖ = ‖(PP γ * ((diagonal fun i => ↑√(w' i)) * ((diagonal fun i => ↑√(w' i)) * (PP γ * ((RR γ D)ᴴ * (PP γ * ((diagonal fun i => ↑√(w i)) * ((diagonal fun i => ↑√(w i)) * (PP γ * RR γ D))))))))).trace‖
    conv_rhs => rw [← mul_assoc, trace_mul_comm]
    --> ⊢ … = ‖((diagonal fun i => ↑√(w' i)) * … * (PP γ * diagonal fun i => ↑√(w' i))).trace‖
    simp only [mul_assoc]
  grw [this, tr_le, frobenius_norm_conjTranspose, frobenius_norm_transpose, P.res h, P.res h, a.2.2, b.2.2]; apply le_of_eq; /-> ⊢ v ^ 2 / c * (u ^ 2 / c) = (u * v / c) ^ 2 -/ ring
lemma Proj.gle (h : Good γ c D) (x y) : ‖GG γ D x y‖ ≤ g * g / c := by simpa only [Nn_pin] using P.base h (P.pin x) (P.pin y)
lemma Proj.step (h : Good γ c D) (h' : Good γ c E) (e : ∀ i, ‖(D - E) i‖ ≤ w1 i) (b : Sz γ w1 u) (a : Sz γ w v) (w') :
    Nn w (GG γ D) w' ≤ Nn w' (GG γ E) w + v * u / c * Nn w' (GG γ E) w1 := by
  simp only [← Nn_tp (w' := w') (GG γ E), P.gt h']
  --> ⊢ Nn w (GG γ D) w' ≤ Nn w (GG γ E) w' + v * u / c * Nn w1 (GG γ E) w'
  have := Nn_nn w1 (GG γ E) w'
  --> this : 0 ≤ Nn w1 (GG γ E) w'
  grw [← P.base h a b, ← Nn_mul e]
  --> ⊢ Nn w (GG γ D) w' ≤ Nn w (GG γ E) w' + Nn w (GG γ D * diagonal (D - E) * GG γ E) w'
  conv_lhs => rw [P.rid h h', Nn, mul_sub, sub_mul]
  --> ⊢ ‖((diagonal fun i => ↑√(w i)) * GG γ E * diagonal fun i => ↑√(w' i)) - (diagonal fun i => ↑√(w i)) * … * diagonal fun i => ↑√(w' i)‖ ≤ Nn w (GG γ E) w' + Nn w (GG γ D * diagonal (D - E) * GG γ E) w'
  apply norm_sub_le
lemma Proj.logd (h : Good γ c D) (h' : Good γ c (D + E)) : IntervalIntegrable (fun s : ℝ => (RR γ (D + (s : ℂ) • E) * Mm γ E).trace) volume 0 1 ∧
    ZZ γ (D + E) = ZZ γ D * Complex.exp (∫ s in (0 : ℝ)..1, (RR γ (D + (s : ℂ) • E) * Mm γ E).trace) := by
  have u (s) (hs : s ∈ Set.Icc (0 : ℝ) 1) := P.unit (h.cvx h' hs)
  --> u : ∀ s ∈ Set.Icc 0 1, IsUnit (1 + Mm γ (D + ↑s • E)).det
  simp only [ZZ, RR, Mm_add, Mm_smul, ← add_assoc] at u ⊢
  --> u : ∀ s ∈ Set.Icc 0 1, IsUnit (1 + Mm γ D + ↑s • Mm γ E).det
  --> ⊢ IntervalIntegrable (fun s => ((1 + Mm γ D + ↑s • Mm γ E)⁻¹ * Mm γ E).trace) volume 0 1 ∧ (1 + Mm γ D + Mm γ E).det = (1 + Mm γ D).det * Complex.exp (∫ (s : ℝ) in 0..1, ((1 + Mm γ D + ↑s • Mm γ E)⁻¹ * Mm γ E).trace)
  exact logd0 _ _ u
lemma Proj.trg (h : Good γ c D) : (RR γ D * Mm γ E).trace = (GG γ D * diagonal E).trace := by
  rw [← P.prp h, Mm, ← mul_assoc, trace_mul_comm]; /-> ⊢ (PP γ * (RR γ D * (PP γ * diagonal E))).trace = (PP γ * GG γ D * diagonal E).trace -/ simp only [GG, mul_assoc]
omit P in
lemma Good.zero (h : Good γ c D) : Good γ c 0 := ⟨h.1, by simp, by simpa using (norm_nonneg _).trans h.2.2⟩
lemma Proj.series (h : Good γ c D) (u0 : 0 ≤ u) (hu : ‖(Mm γ D)ᴴ * Mm γ D‖ ≤ u ^ 2) (n : ℕ)
    (hn : ‖Mm γ D ^ (n + 1)‖ ≤ u ^ (n + 1)) : ∃ l, ZZ γ D = Complex.exp l ∧
    ‖l - ∑ k ∈ range (n + 2), (-1) ^ k * (Mm γ D ^ (k + 1)).trace / (k + 1)‖ ≤ u ^ (n + 3) / c / (n + 3) := by
  obtain ⟨i, e⟩ := P.logd (E := D) h.zero (by simpa)
  --> i : IntervalIntegrable (fun s => (RR γ (0 + ↑s • D) * Mm γ D).trace) volume 0 1
  --> e : ZZ γ (0 + D) = ZZ γ 0 * Complex.exp (∫ (s : ℝ) in 0..1, (RR γ (0 + ↑s • D) * Mm γ D).trace)
  simp only [zero_add, show ZZ γ 0 = 1 by simp [ZZ], one_mul] at i e
  --> i : IntervalIntegrable (fun s => (RR γ (↑s • D) * Mm γ D).trace) volume 0 1
  --> e : ZZ γ D = Complex.exp (∫ (s : ℝ) in 0..1, (RR γ (↑s • D) * Mm γ D).trace)
  refine ⟨_, e, ?_⟩
  --> ⊢ ‖(∫ (s : ℝ) in 0..1, (RR γ (↑s • D) * Mm γ D).trace) - …‖ ≤ u ^ (n + 3) / c / (↑n + 3)
  have c0 := h.1
  --> c0 : 0 < c
  have := intervalIntegral.norm_integral_le_of_norm_le (μ := volume) zero_le_one (g := fun s => s ^ (n + 2) * (u ^ (n + 3) / c))
    (f := fun s : ℝ => (RR γ ((s : ℂ) • D) * Mm γ D).trace - ∑ k ∈ range (n + 2), s ^ k • ((-1) ^ k * (Mm γ D ^ (k + 1)).trace))
    (ae_of_all _ fun s hs => ?_) (Continuous.intervalIntegrable (by fun_prop) _ _)
  --> this : ‖∫ (t : ℝ) in 0..1, (RR γ (↑t • D) * Mm γ D).trace - ∑ k ∈ range (n + 2), t ^ k • ((-1) ^ k * (Mm γ D ^ (k + 1)).trace)‖ ≤ ∫ (t : ℝ) in 0..1, t ^ (n + 2) * (u ^ (n + 3) / c)
  · rw [intervalIntegral.integral_sub i (Continuous.intervalIntegrable (by fun_prop) _ _), intervalIntegral.integral_finset_sum fun _ _ => Continuous.intervalIntegrable (by fun_prop) _ _] at this
    --> this : ‖(∫ (x : ℝ) in 0..1, (RR γ (↑x • D) * Mm γ D).trace) - ∑ i ∈ range (n + 2), ∫ (x : ℝ) in 0..1, x ^ i • ((-1) ^ i * (Mm γ D ^ (i + 1)).trace)‖ ≤ …
    simp only [intervalIntegral.integral_smul_const] at this
    --> this : ‖… - ∑ x ∈ range (n + 2), (∫ (x_1 : ℝ) in 0..1, x_1 ^ x) • ((-1) ^ x * (Mm γ D ^ (x + 1)).trace)‖ ≤ …
    convert this using 1
    --> ⊢ … = ‖(∫ (x : ℝ) in 0..1, (RR γ (↑x • D) * Mm γ D).trace) - ∑ x ∈ range (n + 2), (∫ (x_1 : ℝ) in 0..1, x_1 ^ x) • ((-1) ^ x * (Mm γ D ^ (x + 1)).trace)‖
    · simp [div_eq_inv_mul]
    --> ⊢ u ^ (n + 3) / c / (↑n + 3) = ∫ (t : ℝ) in 0..1, t ^ (n + 2) * (u ^ (n + 3) / c)
    · simp; /-> ⊢ u ^ (n + 3) / c / (↑n + 3) = (↑n + 2 + 1)⁻¹ * (u ^ (n + 3) / c) -/ ring
  --> s : ℝ;  hs : s ∈ Set.Ioc 0 1
  --> ⊢ ‖(RR γ (↑s • D) * Mm γ D).trace - ∑ k ∈ range (n + 2), s ^ k • ((-1) ^ k * (Mm γ D ^ (k + 1)).trace)‖ ≤ s ^ (n + 2) * (u ^ (n + 3) / c)
  have gs := h.zero.cvx (E := D) (by simpa) ⟨hs.1.le, hs.2⟩
  --> gs : Good γ c (0 + ↑s • D)
  rw [zero_add] at gs
  --> gs : Good γ c (↑s • D)
  have s0 := hs.1
  --> s0 : 0 < s
  have key (n) : (RR γ ((s : ℂ) • D) * Mm γ D).trace - ∑ k ∈ range n, s ^ k • ((-1) ^ k * (Mm γ D ^ (k + 1)).trace) = (-s) ^ n * (RR γ ((s : ℂ) • D) * Mm γ D ^ (n + 1)).trace := by
    induction n with | zero => simp | succ n ih => ?_
    --> ih : (RR γ (↑s • D) * Mm γ D).trace - ∑ k ∈ range n, s ^ k • ((-1) ^ k * (Mm γ D ^ (k + 1)).trace) = (-↑s) ^ n * (RR γ (↑s • D) * Mm γ D ^ (n + 1)).trace
    --> ⊢ (RR γ (↑s • D) * Mm γ D).trace - ∑ k ∈ range (n + 1), … = (-↑s) ^ (n + 1) * (RR γ (↑s • D) * Mm γ D ^ (n + 1 + 1)).trace
    have := congrArg (fun X => (X * Mm γ D ^ (n + 1)).trace) (nonsing_inv_mul _ (P.unit gs))
    --> this : ((1 + Mm γ (↑s • D))⁻¹ * (1 + Mm γ (↑s • D)) * Mm γ D ^ (n + 1)).trace = (1 * Mm γ D ^ (n + 1)).trace
    rw [← RR, Mm_smul] at this
    --> this : (RR γ (↑s • D) * (1 + ↑s • Mm γ D) * Mm γ D ^ (n + 1)).trace = (1 * Mm γ D ^ (n + 1)).trace
    simp [Mm_smul, mul_add, add_mul, mul_assoc, ← pow_succ'] at this
    --> this : (RR γ (s • D) * Mm γ D ^ (n + 1)).trace + ↑s * (RR γ (s • D) * Mm γ D ^ (n + 1 + 1)).trace = (Mm γ D ^ (n + 1)).trace
    rw [sum_range_succ, ← sub_sub, ih, ← this]; simp; /-> ⊢ (-↑s) ^ n * (RR γ (s • D) * Mm γ D ^ (n + 1)).trace - ↑s ^ n * ((-1) ^ n * ((RR γ (s • D) * Mm γ D ^ (n + 1)).trace + ↑s * (RR γ (s • D) * Mm γ D ^ (n + 1 + 1)).trace)) = (-↑s) ^ (n + 1) * (RR γ (s • D) * Mm γ D ^ (n + 1 + 1)).trace -/ ring
  grw [key, norm_mul, show n + 2 + 1 = n + 1 + 2 from rfl, pow_add (Mm γ D), ← mul_assoc, tr_le, P.res gs, hn, fro_sq_le, hu]
  --> ⊢ ‖(-↑s) ^ (n + 2)‖ * (u ^ (n + 1) / c * u ^ 2) ≤ s ^ (n + 2) * (u ^ (n + 1 + 2) / c)
  simp [abs_of_pos s0]; apply le_of_eq; /-> ⊢ s ^ (n + 2) * (u ^ (n + 1) / c * u ^ 2) = s ^ (n + 2) * (u ^ (n + 1 + 2) / c) -/ ring
lemma Proj.zsq (h : Good γ c D) {l T : ℂ} (e : ZZ γ D = l.exp) (a : ‖l - T‖ ≤ u) : ‖ZZ γ D ^ 2 - (2 * T).exp‖ ≤ max 1 (rexp (2 * T.re)) * (2 * u) := by
  have b : ZZ γ D ^ 2 = (2 * l).exp := by rw [e, two_mul, Complex.exp_add, sq]
  grw [b, exp_sub_le, ← b, ← mul_sub, norm_mul, norm_pow, P.zle h, a]; /-> ⊢ max (1 ^ 2) ‖Complex.exp (2 * T)‖ * (‖2‖ * u) ≤ max 1 (rexp (2 * T.re)) * (2 * u) -/ simp [Complex.norm_exp]
lemma Proj.pins (h : Good γ c D) {n} {p : ℕ → ι} {d : ℕ → ℂ} (r : ∀ f : ι → ℂ, ∑ i, D i * f i = ∑ k ∈ range n, d k * f (p k)) (y : ℕ → ℂ) (x x') :
    ‖GG γ D x x' - (γ x x' - ∑ k ∈ range n, γ (p k) x * y k)‖ ≤ g * g / c * ∑ k ∈ range n, ‖y k - d k * (γ (p k) x' - ∑ l ∈ range n, γ (p k) (p l) * y l)‖ := by
  have e (j) : (γ x j : ℂ) = GG γ D x j + ∑ k ∈ range n, d k * (GG γ D x (p k) * γ (p k) j) := by
    have := congrFun₂ (P.rid h h.zero) x j
    --> this : GG γ D x j = (GG γ 0 - GG γ D * diagonal (D - 0) * GG γ 0) x j
    rw [show GG γ 0 = PP γ by simp [GG, RR], sub_zero, Matrix.sub_apply, mdm, r] at this
    --> this : GG γ D x j = PP γ x j - ∑ k ∈ range n, d k * (GG γ D x (p k) * PP γ (p k) j)
    exact eq_add_of_sub_eq this.symm
  rw [mul_sum]
  --> ⊢ … ≤ ∑ i ∈ range n, g * g / c * ‖y i - d i * (↑(γ (p i) x') - ∑ l ∈ range n, ↑(γ (p i) (p l)) * y l)‖
  refine le_trans (congrArg _ ?_).le (norm_sum_le_of_le _ fun k _ => norm_mul_le_of_le (P.gle h x (p k)) le_rfl)
  --> ⊢ … = ∑ b ∈ range n, GG γ D x (p b) * (y b - d b * (↑(γ (p b) x') - ∑ l ∈ range n, ↑(γ (p b) (p l)) * y l))
  simp only [fun k => P.sy (p k) x, e, add_mul, mul_sub, sum_add_distrib, sum_sub_distrib, sum_mul, mul_sum, mul_left_comm (d _), mul_assoc]
  rw [sum_comm]; ring
omit P
def De (α : ι → ℝ) (i : ι) := ex (α i) - 1
lemma ex_le (x) : ‖ex x - 1‖ ≤ |x| := by simpa [ex, mul_comm] using norm_exp_I_mul_ofReal_sub_one_le (x := x)
variable (γ) (J : ι → ι → ℝ)
def al (x x' i : ι) := J x i - J x' i
def M1 (x x') := ZZ γ (De (al J x x')) ^ 2 * (2 * GG γ (De (al J x x')) x x')
def HH (G : Matrix ι ι ℂ) (x x' y y') := 4 * (G x x' * G y y') - 2 * (G x y' * G y x')
def M2 (x x' y y') := ex (J x y - J x' y') * (ZZ γ (De (al J x x' + al J y y')) ^ 2 * HH (GG γ (De (al J x x' + al J y y'))) x x' y y')
def conn (x x' y y') := M2 γ J x x' y y' - M1 γ J x x' * M1 γ J y y'
def bco (g c u : ℝ) (j jj g2 jg jjg : ℝ) := let q := g * g / c; let e := 1 + u * u / c; let t := 3 / 2 * (g * u / c) ^ 2
  4 * q ^ 2 * j + 8 * q ^ 3 * jj + 25 / 9 * g2 + (10 / 3 * q * e + 25 / 9 * t) * jg + (8 * q ^ 2 * e ^ 3 + 40 / 3 * q * e * t + 50 / 9 * t ^ 2) * jjg
def benv (g c u x y) := bco g c u (J x y) (∑ i, J x i * J y i) (γ x y ^ 2) (∑ i, J y i * γ x i ^ 2 + ∑ i, J x i * γ y i ^ 2) (∑ i, J x i * ∑ j, J y j * γ i j ^ 2)
structure JOK (c u : ℝ) : Prop where
  c0 : 0 < c
  u0 : 0 ≤ u
  nn : ∀ x y, 0 ≤ J x y
  n1 : ∀ x, ‖Mm γ (J x ·)‖ ≤ u ^ 2 / 2
  n2 : ∀ x, ‖Mm γ fun i => (J x i ^ 2 : ℝ)‖ ≤ (1 - c) / 4
variable {γ J} (K : JOK γ J c u)
include P K
lemma benv_nn (x y) : 0 ≤ benv γ J g c u x y := by
  have := K.c0
  --> this : 0 < c
  obtain ⟨J, rfl⟩ : ∃ J' : ι → ι → ℝ, J = fun x y => |J' x y| := ⟨J, by simp [abs_of_nonneg, K.nn]⟩
  --> ⊢ 0 ≤ benv γ (fun x y => |J x y|) g c u x y
  simp only [benv, bco, ← sq]; positivity
lemma good2 (x x' y y') : Good γ c (De (al J x x' + al J y y')) := by
  refine ⟨K.c0, by simp [De], (P.mono (w := fun i => 2 * (J x i ^ 2 + J x' i ^ 2 + J y i ^ 2 + J y' i ^ 2)) fun i => ?_).trans ?_⟩
  --> i : ι
  --> ⊢ ‖(De (al J x x' + al J y y') + star (De (al J x x' + al J y y'))) i‖ ≤ 2 * (J x i ^ 2 + J x' i ^ 2 + J y i ^ 2 + J y' i ^ 2)
  · change ‖_ + starRingEnd ℂ _‖ ≤ _
    --> ⊢ ‖De (al J x x' + al J y y') i + (starRingEnd ℂ) (De (al J x x' + al J y y') i)‖ ≤ …
    rw [Complex.add_conj, Complex.norm_real, norm_of_nonpos] <;> simp only [De, Complex.sub_re, ex_re, Complex.one_re, Pi.add_apply, al]
    --> ⊢ -(2 * (cos (J x i - J x' i + (J y i - J y' i)) - 1)) ≤ 2 * (J x i ^ 2 + J x' i ^ 2 + J y i ^ 2 + J y' i ^ 2)
    · grw [← one_sub_sq_div_two_le_cos]
      --> ⊢ -(2 * (1 - (J x i - J x' i + (J y i - J y' i)) ^ 2 / 2 - 1)) ≤ …
      linarith [sq_nonneg (J x i - J y i), sq_nonneg (J x' i - J y' i), mul_nonneg (add_nonneg (K.nn x i) (K.nn y i)) (add_nonneg (K.nn x' i) (K.nn y' i))]
    --> ⊢ 2 * (cos (J x i - J x' i + (J y i - J y' i)) - 1) ≤ 0
    · grw [cos_le_one]; /-> ⊢ 2 * (1 - 1) ≤ 0 -/ simp
  --> ⊢ ‖Mm γ fun x_1 => ↑(2 * (J x x_1 ^ 2 + J x' x_1 ^ 2 + J y x_1 ^ 2 + J y' x_1 ^ 2))‖ ≤ 2 * (1 - c)
  · let f (x i) : ℂ := (J x i ^ 2 : ℝ)
    have k (x) : ‖Mm γ (f x)‖ ≤ _ := K.n2 x
    --> k : ∀ (x : ι), ‖Mm γ (f x)‖ ≤ (1 - c) / 4
    simp only [Complex.ofReal_mul, Complex.ofReal_add]
    --> ⊢ ‖Mm γ fun x_1 => ↑2 * (↑(J x x_1 ^ 2) + ↑(J x' x_1 ^ 2) + ↑(J y x_1 ^ 2) + ↑(J y' x_1 ^ 2))‖ ≤ 2 * (1 - c)
    change ‖Mm γ ((2 : ℂ) • (f x + f x' + f y + f y'))‖ ≤ _
    --> ⊢ ‖Mm γ (2 • (f x + f x' + f y + f y'))‖ ≤ 2 * (1 - c)
    grw [Mm_smul, norm_smul, Mm_add, Mm_add, Mm_add, norm_add_le, norm_add₃_le, k, k, k, k, Complex.norm_two]; /-> ⊢ 2 * ((1 - c) / 4 + (1 - c) / 4 + (1 - c) / 4 + (1 - c) / 4) ≤ 2 * (1 - c) -/ linarith
attribute [local irreducible] Nn GG ZZ
lemma good1 (x x') : Good γ c (De (al J x x')) := by
  convert good2 P K x x' x x; ext; /-> ⊢ al J x x' x✝ = (al J x x' + al J x x) x✝ -/ simp [al]
set_option maxHeartbeats 600000 in
theorem conn_le (x x' y y') : ‖conn γ J x x' y y'‖ ≤ benv γ J g c u x y + benv γ J g c u x y' + benv γ J g c u x' y + benv γ J g c u x' y' := by
  have c0 := K.c0; have u0 := K.u0; have g0 := P.nn
  --> c0 : 0 < c;  u0 : 0 ≤ u;  g0 : 0 ≤ g
  have S (x x') : Sz γ (fun i => J x i + J x' i) u := ⟨fun i => add_nonneg (K.nn ..) (K.nn ..), u0, by
    --> ⊢ ‖Mm γ fun x_1 => ↑((fun i => J x i + J x' i) x_1)‖ ≤ u ^ 2
    push_cast; /-> ⊢ ‖Mm γ fun x_1 => ↑(J x x_1) + ↑(J x' x_1)‖ ≤ u ^ 2 -/ exact (congrArg _ Mm_add).le.trans ((norm_add_le_of_le (K.n1 x) (K.n1 x')).trans (by simp))⟩
  have B (x x' i) : ‖De (al J x x') i‖ ≤ J x i + J x' i := (ex_le _).trans ((abs_sub ..).trans (by simp [abs_of_nonneg, K.nn]))
  have ga := good1 P K x x'; have gb := good1 P K y y'; have gd := good2 P K x x' y y'
  --> ga : Good γ c (De (al J x x'));  gb : Good γ c (De (al J y y'))
  --> gd : Good γ c (De (al J x x' + al J y y'))
  have sa := S x x'; have sb := S y y'; have ba := B x x'; have bb := B y y'
  --> sa : Sz γ (fun i => J x i + J x' i) u;  sb : Sz γ (fun i => J y i + J y' i) u
  --> ba : ∀ (i : ι), ‖De (al J x x') i‖ ≤ J x i + J x' i
  --> bb : ∀ (i : ι), ‖De (al J y y') i‖ ≤ J y i + J y' i
  unfold conn M2 M1
  --> ⊢ ‖ex (J x y - J x' y') * (ZZ γ (De (al J x x' + al J y y')) ^ 2 * HH (GG γ (De (al J x x' + al J y y'))) x x' y y') - ZZ γ (De (al J x x')) ^ 2 * (2 * GG γ (De (al J x x')) x x') * (ZZ γ (De (al J y y')) ^ 2 * (2 * GG γ (De (al J y y')) y y'))‖ ≤ …
  rw [show De (al J x x' + al J y y') = De (al J x x') + (1 + De (al J x x')) * De (al J y y') by ext; simp [De, ex_add]; ring] at gd ⊢
  --> gd : Good γ c (De (al J x x') + (1 + De (al J x x')) * De (al J y y'))
  --> ⊢ ‖ex (J x y - J x' y') * (ZZ γ (De (al J x x') + (1 + De (al J x x')) * De (al J y y')) ^ 2 * HH (GG γ (De (al J x x') + (1 + De (al J x x')) * De (al J y y'))) x x' y y') - …‖ ≤ …
  clear S B
  generalize De (al J x x') = A at *; generalize De (al J y y') = B at *
  --> A : ι → ℂ;  ga : Good γ c A;  ba : ∀ (i : ι), ‖A i‖ ≤ J x i + J x' i;  B : ι → ℂ;  gb : Good γ c B
  --> bb : ∀ (i : ι), ‖B i‖ ≤ J y i + J y' i;  gd : Good γ c (A + (1 + A) * B)
  --> ⊢ ‖ex (J x y - J x' y') * (ZZ γ (A + (1 + A) * B) ^ 2 * HH (GG γ (A + (1 + A) * B)) x x' y y') - ZZ γ A ^ 2 * (2 * GG γ A x x') * (ZZ γ B ^ 2 * (2 * GG γ B y y'))‖ ≤ …
  set wa := fun i => J x i + J x' i; set wb := fun i => J y i + J y' i
  have G0 : GG γ 0 = PP γ := by simp [GG, RR]
  have sy (w w') : Nn w (PP γ) w' = Nn w' (PP γ) w := by rw [← Nn_tp, P.pt]
  have s1 {A wa w v} (ga : Good γ c A) (ba : ∀ i, ‖A i‖ ≤ wa i) (sa : Sz γ wa u) (s : Sz γ w v) (w') := G0 ▸ P.step ga ga.zero (by simpa) sa s w'
  --> s1 : ∀ {A : ι → ℂ} {wa w : ι → ℝ} {v : ℝ}, Good γ c A → (∀ (i : ι), ‖A i‖ ≤ wa i) → Sz γ wa u → Sz γ w v → ∀ (w' : ι → ℝ), Nn w (GG γ A) w' ≤ Nn w' (PP γ) w + v * u / c * Nn w' (PP γ) wa
  have m {A B : ι → ℂ} {w : ι → ℝ} (ga : Good γ c A) (bb : ∀ i, ‖B i‖ ≤ w i) (i) : ‖(A + (1 + A) * B - A) i‖ ≤ w i := by
    simp; /-> ⊢ ‖1 + A i‖ * ‖B i‖ ≤ w i -/ grw [ga.2.1, bb, one_mul]
  have s2 {A B wa wb w v w' v'} (ga : Good γ c A) (gd : Good γ c (A + (1 + A) * B)) (ba : ∀ i, ‖A i‖ ≤ wa i) (bb : ∀ i, ‖B i‖ ≤ wb i)
      (sa : Sz γ wa u) (sb : Sz γ wb u) (s : Sz γ w v) (s' : Sz γ w' v') : Nn w' (GG γ (A + (1 + A) * B)) w ≤
      Nn w (PP γ) w' + v' * u / c * Nn w (PP γ) wa + v * u / c * (Nn w' (PP γ) wb + v' * u / c * Nn wa (PP γ) wb) := by
    have := s.2.1
    --> this : 0 ≤ v
    grw [← Nn_tp, P.gt gd, P.step gd ga (m ga bb) sb s, s1 ga ba sa s', s1 ga ba sa s', sy wb, sy wb]
  have s3 {A B wa wb} (ga : Good γ c A) (gd : Good γ c (A + (1 + A) * B)) (ba : ∀ i, ‖A i‖ ≤ wa i) (bb : ∀ i, ‖B i‖ ≤ wb i)
      (sa : Sz γ wa u) (sb : Sz γ wb u) (x x') : ‖GG γ (A + (1 + A) * B) x x' - GG γ A x x'‖ ≤ (1 + u * u / c) *
      ((Nn (pin x) (PP γ) wb + g * u / c * Nn wa (PP γ) wb) * (Nn (pin x') (PP γ) wb + g * u / c * Nn wa (PP γ) wb)) := by
    rw [P.rid gd ga, Matrix.sub_apply, sub_sub_cancel_left, norm_neg, ← Nn_pin]
    --> ⊢ Nn (pin x) (GG γ (A + (1 + A) * B) * diagonal (A + (1 + A) * B - A) * GG γ A) (pin x') ≤ …
    have a := s2 ga gd ba bb sa sb sb (P.pin x)
    --> a : Nn (pin x) (GG γ (A + (1 + A) * B)) wb ≤ Nn wb (PP γ) (pin x) + g * u / c * Nn wb (PP γ) wa + u * u / c * (Nn (pin x) (PP γ) wb + g * u / c * Nn wa (PP γ) wb)
    refine (Nn_mul (m ga bb) ..).trans ((mul_le_mul a ((P.gt ga ▸ Nn_tp _).trans_le (s1 ga ba sa (P.pin x') wb)) (Nn_nn ..) ((Nn_nn ..).trans a)).trans_eq ?_)
    --> ⊢ (Nn wb (PP γ) (pin x) + g * u / c * Nn wb (PP γ) wa + u * u / c * …) * (Nn wb (PP γ) (pin x') + g * u / c * Nn wb (PP γ) wa) = (1 + u * u / c) * ((Nn (pin x) (PP γ) wb + g * u / c * Nn wa (PP γ) wb) * …)
    rw [sy wb, sy wb, sy wb]; /-> ⊢ (Nn (pin x) (PP γ) wb + g * u / c * Nn wa (PP γ) wb + …) * … = (1 + u * u / c) * ((Nn (pin x) (PP γ) wb + g * u / c * Nn wa (PP γ) wb) * (Nn (pin x') (PP γ) wb + g * u / c * Nn wa (PP γ) wb)) -/ ring
  have cm (A B : ι → ℂ) : A + (1 + A) * B = B + (1 + B) * A := by ring
  have z : ‖ZZ γ (A + (1 + A) * B) - ZZ γ A * ZZ γ B‖ ≤ g * g / c * ∑ i, wa i * wb i + (1 + u * u / c) ^ 3 * Nn wa (PP γ) wb ^ 2 := by
    obtain ⟨i1, e1⟩ := P.logd ga gd
    --> i1 : IntervalIntegrable (fun s => (RR γ (A + ↑s • ((1 + A) * B)) * Mm γ ((1 + A) * B)).trace) volume 0 1
    --> e1 : ZZ γ (A + (1 + A) * B) = ZZ γ A * Complex.exp (∫ (s : ℝ) in 0..1, (RR γ (A + ↑s • ((1 + A) * B)) * Mm γ ((1 + A) * B)).trace)
    obtain ⟨i2, e2⟩ := P.logd (E := B) ga.zero (by simpa)
    --> i2 : IntervalIntegrable (fun s => (RR γ (0 + ↑s • B) * Mm γ B).trace) volume 0 1
    --> e2 : ZZ γ (0 + B) = ZZ γ 0 * Complex.exp (∫ (s : ℝ) in 0..1, (RR γ (0 + ↑s • B) * Mm γ B).trace)
    simp only [zero_add, show ZZ γ 0 = 1 by simp [ZZ], one_mul] at i2 e2
    --> i2 : IntervalIntegrable (fun s => (RR γ (↑s • B) * Mm γ B).trace) volume 0 1
    --> e2 : ZZ γ B = Complex.exp (∫ (s : ℝ) in 0..1, (RR γ (↑s • B) * Mm γ B).trace)
    grw [e1, e2, ← mul_sub, norm_mul, exp_sub_le, ← mul_assoc, mul_max_of_nonneg _ _ (norm_nonneg _), ← norm_mul, ← e1, ← e2, P.zle ga, P.zle gb, P.zle gd]
    --> ⊢ max 1 (1 * 1) * ‖(∫ (s : ℝ) in 0..1, (RR γ (A + ↑s • ((1 + A) * B)) * Mm γ ((1 + A) * B)).trace) - ∫ (s : ℝ) in 0..1, (RR γ (↑s • B) * Mm γ B).trace‖ ≤ …
    simp only [one_mul, max_self, ← intervalIntegral.integral_sub i1 i2]
    --> ⊢ ‖∫ (x : ℝ) in 0..1, (RR γ (A + ↑x • ((1 + A) * B)) * Mm γ ((1 + A) * B)).trace - (RR γ (↑x • B) * Mm γ B).trace‖ ≤ …
    refine (intervalIntegral.norm_integral_le_of_norm_le_const fun s hs => ?_).trans_eq (by rw [sub_zero, abs_one, mul_one])
    --> s : ℝ;  hs : s ∈ Set.uIoc 0 1
    --> ⊢ ‖(RR γ (A + ↑s • ((1 + A) * B)) * Mm γ ((1 + A) * B)).trace - (RR γ (↑s • B) * Mm γ B).trace‖ ≤ …
    rw [Set.uIoc_of_le zero_le_one] at hs
    --> hs : s ∈ Set.Ioc 0 1
    have g1 := ga.cvx gd ⟨hs.1.le, hs.2⟩
    --> g1 : Good γ c (A + ↑s • ((1 + A) * B))
    have g2 := ga.zero.cvx (E := B) (by simpa) ⟨hs.1.le, hs.2⟩
    --> g2 : Good γ c (0 + ↑s • B)
    have b2 (i) : ‖((s : ℂ) • B) i‖ ≤ wb i := by simp [abs_of_pos hs.1]; /-> ⊢ s * ‖B i‖ ≤ wb i -/ grw [hs.2, bb, one_mul]
    rw [zero_add] at g2; rw [← mul_smul_comm] at g1 ⊢
    --> g1 : Good γ c (A + (1 + A) * ↑s • B);  g2 : Good γ c (↑s • B)
    --> ⊢ ‖(RR γ (A + (1 + A) * ↑s • B) * Mm γ ((1 + A) * B)).trace - (RR γ (↑s • B) * Mm γ B).trace‖ ≤ …
    generalize (s : ℂ) • B = C at *
    --> C : ι → ℂ;  g1 : Good γ c (A + (1 + A) * C);  g2 : Good γ c C;  b2 : ∀ (i : ι), ‖C i‖ ≤ wb i
    --> ⊢ ‖(RR γ (A + (1 + A) * C) * Mm γ ((1 + A) * B)).trace - (RR γ C * Mm γ B).trace‖ ≤ …
    rw [P.trg g1, P.trg g2, eq_add_of_sub_eq (P.rid g1 g2).symm, add_mul (GG _ _), trace_add, ← sub_sub]
    --> ⊢ ‖(GG γ (A + (1 + A) * C) * diagonal ((1 + A) * B)).trace - (GG γ (A + (1 + A) * C) * diagonal B).trace - (GG γ (A + (1 + A) * C) * diagonal (A + (1 + A) * C - C) * GG γ C * diagonal B).trace‖ ≤ …
    refine norm_sub_le_of_le ?_ ?_
    --> ⊢ ‖…‖ ≤ g * g / c * ∑ i, wa i * wb i
    · rw [trace, trace, ← sum_sub_distrib, mul_sum]
      --> ⊢ ‖∑ x, (….diag x - ….diag x)‖ ≤ ∑ i, g * g / c * (wa i * wb i)
      exact norm_sum_le_of_le _ fun i _ => le_trans (congrArg _ (by simp; ring)).le (norm_mul_le_of_le (P.gle g1 i i) (norm_mul_le_of_le (ba i) (bb i)))
    --> ⊢ ‖(GG γ (A + (1 + A) * C) * diagonal (A + (1 + A) * C - C) * GG γ C * diagonal B).trace‖ ≤ (1 + u * u / c) ^ 3 * Nn wa (PP γ) wb ^ 2
    rw [cm] at g1 ⊢
    --> g1 : Good γ c (C + (1 + C) * A)
    --> ⊢ ‖(GG γ (C + (1 + C) * A) * diagonal (C + (1 + C) * A - C) * GG γ C * diagonal B).trace‖ ≤ …
    have a := s2 g2 g1 b2 ba sb sa sa sb
    --> a : Nn wb (GG γ (C + (1 + C) * A)) wa ≤ Nn wa (PP γ) wb + u * u / c * Nn wa (PP γ) wb + u * u / c * ((Nn wb (PP γ) fun i => J x i + J x' i) + u * u / c * Nn wb (PP γ) fun i => J x i + J x' i)
    refine (Nn_tr (w1 := wa) (w := wb) (m g2 ba) bb ..).trans ((mul_le_mul a ((P.gt g2 ▸ Nn_tp _).trans_le (s1 g2 b2 sb sb wa)) (Nn_nn ..) ((Nn_nn ..).trans a)).trans_eq ?_)
    --> ⊢ (Nn wa (PP γ) wb + u * u / c * Nn wa (PP γ) wb + u * u / c * ((Nn wb (PP γ) fun i => J x i + J x' i) + u * u / c * Nn wb (PP γ) fun i => J x i + J x' i)) * (Nn wa (PP γ) wb + u * u / c * Nn wa (PP γ) wb) = …
    rw [sy wb]; /-> ⊢ (… + u * u / c * (Nn (fun i => J x i + J x' i) (PP γ) wb + u * u / c * Nn (fun i => J x i + J x' i) (PP γ) wb)) * … = … -/ ring
  have d1 := s3 ga gd ba bb sa sb x x'
  --> d1 : ‖GG γ (A + (1 + A) * B) x x' - GG γ A x x'‖ ≤ (1 + u * u / c) * (((Nn (pin x) (PP γ) fun i => J y i + J y' i) + g * u / c * Nn (fun i => J x i + J x' i) (PP γ) fun i => J y i + J y' i) * ((Nn (pin x') (PP γ) fun i => J y i + J y' i) + g * u / c * Nn (fun i => J x i + J x' i) (PP γ) fun i => J y i + J y' i))
  have d2 := s3 gb (cm A B ▸ gd) bb ba sb sa y y'
  --> d2 : ‖GG γ (B + (1 + B) * A) y y' - GG γ B y y'‖ ≤ (1 + u * u / c) * (((Nn (pin y) (PP γ) fun i => J x i + J x' i) + g * u / c * Nn (fun i => J y i + J y' i) (PP γ) fun i => J x i + J x' i) * ((Nn (pin y') (PP γ) fun i => J x i + J x' i) + g * u / c * Nn (fun i => J y i + J y' i) (PP γ) fun i => J x i + J x' i))
  rw [cm, sy wb] at d2
  --> d2 : ‖GG γ (A + (1 + A) * B) y y' - GG γ B y y'‖ ≤ (1 + u * u / c) * ((… + g * u / c * Nn (fun i => J x i + J x' i) (PP γ) wb) * (… + g * u / c * Nn (fun i => J x i + J x' i) (PP γ) wb))
  have x1 (x y) := s2 ga gd ba bb sa sb (P.pin y) (P.pin x)
  --> x1 : ∀ (x_1 y_1 : ι), Nn (pin x_1) (GG γ (A + (1 + A) * B)) (pin y_1) ≤ (Nn (pin y_1) (PP γ) (pin x_1) + g * u / c * Nn (pin y_1) (PP γ) fun i => J x i + J x' i) + g * u / c * ((Nn (pin x_1) (PP γ) fun i => J y i + J y' i) + g * u / c * Nn (fun i => J x i + J x' i) (PP γ) fun i => J y i + J y' i)
  generalize A + (1 + A) * B = D at *
  --> D : ι → ℂ;  gd : Good γ c D
  --> z : ‖ZZ γ D - ZZ γ A * ZZ γ B‖ ≤ g * g / c * ∑ i, wa i * wb i + (1 + u * u / c) ^ 3 * Nn wa (PP γ) wb ^ 2
  --> d1 : ‖GG γ D x x' - GG γ A x x'‖ ≤ …;  d2 : ‖GG γ D y y' - GG γ B y y'‖ ≤ …
  --> x1 : ∀ (x_1 y_1 : ι), Nn (pin x_1) (GG γ D) (pin y_1) ≤ …
  --> ⊢ ‖ex (J x y - J x' y') * (ZZ γ D ^ 2 * HH (GG γ D) x x' y y') - …‖ ≤ …
  have q (a b : ℝ) : (a + g * u / c * b) ^ 2 ≤ 5 / 3 * (a ^ 2 + 3 / 2 * (g * u / c) ^ 2 * b ^ 2) := by linear_combination 2 / 3 * sq_nonneg (a - 3 / 2 * (g * u / c) * b)
  have am (a b : ℝ) : a * b ≤ (a ^ 2 + b ^ 2) / 2 := by linarith [sq_nonneg (a - b)]
  have x2 (x y) := ((pow_le_pow_left₀ (Nn_nn ..) (x1 x y) 2).trans (q ..)).trans
    (mul_le_mul_of_nonneg_left (add_le_add (q ..) (mul_le_mul_of_nonneg_left (q ..) (by positivity))) (by norm_num))
  --> x2 : ∀ (x_1 y_1 : ι), Nn (pin x_1) (GG γ D) (pin y_1) ^ 2 ≤ 5 / 3 * (5 / 3 * (Nn (pin y_1) (PP γ) (pin x_1) ^ 2 + 3 / 2 * (g * u / c) ^ 2 * (Nn (pin y_1) (PP γ) fun i => J x i + J x' i) ^ 2) + 3 / 2 * (g * u / c) ^ 2 * (5 / 3 * ((Nn (pin x_1) (PP γ) fun i => J y i + J y' i) ^ 2 + 3 / 2 * (g * u / c) ^ 2 * (Nn (fun i => J x i + J x' i) (PP γ) fun i => J y i + J y' i) ^ 2)))
  simp only [Nn_pin, fun x y => show ‖PP γ y x‖ ^ 2 = γ x y ^ 2 by simp [PP, P.sy y]] at x2
  --> x2 : ∀ (x_1 y_1 : ι), ‖GG γ D x_1 y_1‖ ^ 2 ≤ 5 / 3 * (5 / 3 * (γ x_1 y_1 ^ 2 + …) + …)
  grw [am (Nn _ _ _ + _), q, q] at d1 d2
  --> d1 : ‖GG γ D x x' - GG γ A x x'‖ ≤ (1 + u * u / c) * ((5 / 3 * (… ^ 2 + 3 / 2 * (g * u / c) ^ 2 * (Nn (fun i => J x i + J x' i) (PP γ) fun i => J y i + J y' i) ^ 2) + 5 / 3 * (… ^ 2 + 3 / 2 * (g * u / c) ^ 2 * (Nn (fun i => J x i + J x' i) (PP γ) fun i => J y i + J y' i) ^ 2)) / 2)
  --> d2 : ‖GG γ D y y' - GG γ B y y'‖ ≤ (1 + u * u / c) * ((5 / 3 * (… ^ 2 + 3 / 2 * (g * u / c) ^ 2 * … ^ 2) + 5 / 3 * (… ^ 2 + 3 / 2 * (g * u / c) ^ 2 * … ^ 2)) / 2)
  have id (e Z Za Zb a b a' b' X : ℂ) : e * (Z ^ 2 * (4 * (a * b) - 2 * X)) - Za ^ 2 * (2 * a') * (Zb ^ 2 * (2 * b')) =
    4 * (((e - 1) * Z ^ 2 + (Z ^ 2 - (Za * Zb) ^ 2)) * a * b + (Za * Zb) ^ 2 * (b * (a - a') + a' * (b - b'))) - 2 * e * Z ^ 2 * X := by ring
  have := fun D (h : Good γ c D) => P.zle h
  --> this : ∀ (D : ι → ℂ), Good γ c D → ‖ZZ γ D‖ ≤ 1
  have zz := (norm_mul_le_of_le (P.zle ga) (P.zle gb)).trans_eq (one_mul _)
  --> zz : ‖ZZ γ A * ZZ γ B‖ ≤ 1
  have p2 {z : ℂ} (h : ‖z‖ ≤ 1) : ‖z ^ 2‖ ≤ 1 := by simpa
  have mu := @norm_mul_le_of_le ℂ _
  --> mu : ∀ {a₁ a₂ : ℂ} {r₁ r₂ : ℝ}, ‖a₁‖ ≤ r₁ → ‖a₂‖ ≤ r₂ → ‖a₁ * a₂‖ ≤ r₁ * r₂
  have ad := @norm_add_le_of_le ℂ _
  --> ad : ∀ {a₁ a₂ : ℂ} {r₁ r₂ : ℝ}, ‖a₁‖ ≤ r₁ → ‖a₂‖ ≤ r₂ → ‖a₁ + a₂‖ ≤ r₁ + r₂
  rw [HH, id, show GG γ D y x' = GG γ D x' y from congrFun₂ (P.gt gd) x' y]
  --> ⊢ ‖4 * (((ex (J x y - J x' y') - 1) * ZZ γ D ^ 2 + (ZZ γ D ^ 2 - (ZZ γ A * ZZ γ B) ^ 2)) * GG γ D x x' * GG γ D y y' + (ZZ γ A * ZZ γ B) ^ 2 * (GG γ D y y' * (GG γ D x x' - GG γ A x x') + GG γ A x x' * (GG γ D y y' - GG γ B y y'))) - 2 * ex (J x y - J x' y') * ZZ γ D ^ 2 * (GG γ D x y' * GG γ D x' y)‖ ≤ …
  refine (norm_sub_le_of_le (mu le_rfl (ad (mu (mu (ad (mu ((ex_le _).trans (abs_sub ..)) (p2 (P.zle gd))) ((sq_sub_le (P.zle gd) zz).trans (mul_le_mul_of_nonneg_left z (by simp))))
    (P.gle gd ..)) (P.gle gd ..)) (mu (p2 zz) (ad (mu (P.gle gd ..) d1) (mu (P.gle ga ..) d2)))))
    (mu (mu le_rfl (p2 (P.zle gd))) (((norm_mul_le ..).trans (am ..)).trans (div_le_div_of_nonneg_right (add_le_add (x2 ..) (x2 ..)) two_pos.le)))).trans ?_
  simp only [wa, wb, Nn_sq sa.1 sb.1, Nn_sq (pin_nn _) sb.1, Nn_sq (pin_nn _) sa.1, benv, bco, ← mul_sum]
  simp only [pin, PP, of_apply, Complex.norm_real, norm_eq_abs, sq_abs, boole_mul, sum_ite_eq', mem_univ, if_true, abs_of_nonneg (K.nn ..), norm_mul, norm_ex, Complex.norm_ofNat,
    add_mul (J _ _), mul_add (J _ _), sum_add_distrib]
  linear_combination 4 * (g * g / c) ^ 2 * (K.nn x y' + K.nn x' y) + 25 / 9 * (sq_nonneg (γ x y) + sq_nonneg (γ x' y'))
end Jel
end

/-! Part U2 -/
noncomputable section
set_option maxRecDepth 512
namespace Jel
open MeasureTheory Filter Topology Real Finset
open scoped RealInnerProductSpace
open Matrix
variable {ι κ : Type} [Fintype ι] [DecidableEq ι] [Fintype κ] [DecidableEq κ] {N : ℕ}
lemma coef {α} [Fintype α] (c : α → ℂ) (T : α → Finset (Fin N)) (E H : α → Fin N → ℂ) (u v u' v' : ℂ)
    (h : ∀ s, ∑ a, c a * ∏ k ∈ T a, (E a k + s * H a k) = (u + s * v) * (u' + s * v')) :
    ∑ a, c a * ∑ i ∈ T a, (∏ k ∈ (T a).erase i, E a k) * H a i = v * u' + u * v' := by
  have d (u v : ℂ) := (hasDerivAt_mul_const (x := 0) v).const_add u
  --> d : ∀ (u v : ℂ), HasDerivAt (fun x => u + x * v) v 0
  have := HasDerivAt.fun_sum (u := univ) fun a _ => (HasDerivAt.fun_finset_prod (u := T a) fun k _ => d (E a k) (H a k)).const_mul (c a)
  --> this : HasDerivAt (fun y => ∑ i, c i * ∏ i_1 ∈ T i, (E i i_1 + y * H i i_1)) (∑ i, c i * ∑ i_1 ∈ T i, (∏ j ∈ (T i).erase i_1, (E i j + 0 * H i j)) • H i i_1) 0
  simp only [h] at this
  --> this : HasDerivAt (fun y => (u + y * v) * (u' + y * v')) … 0
  simpa using this.unique ((d u v).fun_mul (d u' v'))
lemma det_lin (F : Fin N → ι → Fin N → ℂ) (f : Fin N → ι → ℂ) :
    ∑ X : Fin N → ι, (∏ i, f i (X i)) * det (.of fun i j => F i (X i) j) = det (.of fun i j => ∑ x, f i x * F i x j) := by
  have := (detRowAlternating (n := Fin N) (R := ℂ)).toMultilinearMap.map_sum fun i x => f i x • F i x
  --> this : (↑detRowAlternating fun i => ∑ j, f i j • F i j) = ∑ r, ↑detRowAlternating fun i => f i (r i) • F i (r i)
  simp only [MultilinearMap.map_smul_univ] at this
  --> this : … = ∑ x, (∏ i, f i (x i)) • ↑detRowAlternating fun i => F i (x i)
  refine this.symm.trans (congrArg det ?_)
  --> ⊢ (fun i => ∑ j, f i j • F i j) = of fun i j => ∑ x, f i x * F i x j
  ext; /-> i✝ j✝ : Fin N  ⊢ (∑ j, f i✝ j • F i✝ j) j✝ = of (fun i j => ∑ x, f i x * F i x j) i✝ j✝ -/ simp
def sla (e : Fin N ≃ κ × Fin 2) (Φ : Matrix ι κ ℂ) (X : Fin N → ι) := det (.of fun i j => (if (e i).2 = (e j).2 then 1 else 0) * Φ (X i) (e j).1)
lemma sla_gen (e : Fin N ≃ κ × Fin 2) (Φ : Matrix ι κ ℂ) : ∃ c : ℕ, 0 < c ∧ ∀ B : Matrix ι ι ℂ,
    ∑ X : (Fin N → ι) × (Fin N → ι), sla e Φ X.1 * star (sla e Φ X.2) * ∏ i, B (X.2 i) (X.1 i) = c * (Φᴴ * B * Φ).det ^ 2 := by
  refine ⟨∑ p : Equiv.Perm (Fin N), if ∀ i, (e i).2 = (e (p i)).2 then 1 else 0, sum_pos' (by simp) ⟨1, by simp⟩, fun B => ?_⟩
  --> B : Matrix ι ι ℂ
  --> ⊢ … = ↑(∑ p, if ∀ (i : Fin N), (e i).2 = (e (p i)).2 then 1 else 0) * (Φᴴ * B * Φ).det ^ 2
  have a (Y : Fin N → ι) : ∑ X, sla e Φ X * star (sla e Φ Y) * ∏ i, B (Y i) (X i) = star (sla e Φ Y) * sla e (B * Φ) Y := by
    simp only [mul_rotate (sla _ _ _), mul_assoc (star _), ← mul_sum]
    --> ⊢ star (sla e Φ Y) * ∑ i, (∏ i_1, B (Y i_1) (i i_1)) * sla e Φ i = star (sla e Φ Y) * sla e (B * Φ) Y
    congr 1; simp only [sla]
    --> ⊢ ∑ i, (∏ i_1, B (Y i_1) (i i_1)) * (of fun i_1 j => (if (e i_1).2 = (e j).2 then 1 else 0) * Φ (i i_1) (e j).1).det = (of fun i j => (if (e i).2 = (e j).2 then 1 else 0) * (B * Φ) (Y i) (e j).1).det
    rw [det_lin (fun i x j => (if (e i).2 = (e j).2 then 1 else 0) * Φ x (e j).1) fun i => B (Y i)]
    --> ⊢ (of fun i j => ∑ x, B (Y i) x * (… * Φ x (e j).1)).det = (of fun i j => (if (e i).2 = (e j).2 then 1 else 0) * (B * Φ) (Y i) (e j).1).det
    simp [sla, Matrix.mul_apply]
  simp only [Fintype.sum_prod_type_right, a]
  --> ⊢ ∑ x, star (sla e Φ x) * sla e (B * Φ) x = …
  conv_lhs => enter [2, Y]; rw [sla, ← det_conjTranspose, det_apply', sum_mul]
  --> ⊢ ∑ Y, ∑ i, (↑↑(Equiv.Perm.sign i) * ∏ i_1, (of fun i j => (if (e i).2 = (e j).2 then 1 else 0) * Φ (Y i) (e j).1)ᴴ (i i_1) i_1) * sla e (B * Φ) Y = …
  rw [sum_comm, Nat.cast_sum, sum_mul]
  --> ⊢ ∑ y, ∑ x, (↑↑(Equiv.Perm.sign y) * ∏ i, (of fun i j => … * Φ (x i) (e j).1)ᴴ (y i) i) * sla e (B * Φ) x = ∑ i, ↑(if ∀ (i_1 : Fin N), (e i_1).2 = (e (i i_1)).2 then 1 else 0) * (Φᴴ * B * Φ).det ^ 2
  refine sum_congr rfl fun p _ => ?_
  --> p : Equiv.Perm (Fin N);  x✝ : p ∈ univ
  --> ⊢ ∑ x, (↑↑(Equiv.Perm.sign p) * ∏ i, … (p i) i) * sla e (B * Φ) x = ↑(if ∀ (i : Fin N), (e i).2 = (e (p i)).2 then 1 else 0) * (Φᴴ * B * Φ).det ^ 2
  simp only [conjTranspose_apply, of_apply, star_mul', prod_mul_distrib, apply_ite star, star_one, star_zero, prod_boole, mem_univ, true_implies]
  --> ⊢ ∑ x, ↑↑(Equiv.Perm.sign p) * (… * ∏ x_1, star (Φ (x x_1) (e (p x_1)).1)) * sla e (B * Φ) x = ↑(if ∀ (i : Fin N), (e i).2 = (e (p i)).2 then 1 else 0) * (Φᴴ * B * Φ).det ^ 2
  split_ifs with h; swap; /-> h : ¬∀ (i : Fin N), (e i).2 = (e (p i)).2  ⊢ ∑ x, ↑↑(Equiv.Perm.sign p) * (0 * …) * sla e (B * Φ) x = ↑0 * (Φᴴ * B * Φ).det ^ 2 -/ simp
  --> h : ∀ (i : Fin N), (e i).2 = (e (p i)).2
  --> ⊢ ∑ x, ↑↑(Equiv.Perm.sign p) * (1 * …) * sla e (B * Φ) x = ↑1 * (Φᴴ * B * Φ).det ^ 2
  simp only [one_mul, mul_assoc, ← mul_sum, sla]
  --> ⊢ ↑↑(Equiv.Perm.sign p) * ∑ i, (∏ x, star (Φ (i x) (e (p x)).1)) * (of fun i_1 j => (if (e i_1).2 = (e j).2 then 1 else 0) * (B * Φ) (i i_1) (e j).1).det = ↑1 * (Φᴴ * B * Φ).det ^ 2
  rw [det_lin (fun i x j => (if (e i).2 = (e j).2 then 1 else 0) * (B * Φ) x (e j).1) fun i x => star (Φ x (e (p i)).1)]
  --> ⊢ ↑↑(Equiv.Perm.sign p) * (of fun i j => ∑ x, star (Φ x (e (p i)).1) * ((if (e i).2 = (e j).2 then 1 else 0) * (B * Φ) x (e j).1)).det = ↑1 * (Φᴴ * B * Φ).det ^ 2
  trans p.sign * det (((blockDiagonal fun _ => Φᴴ * B * Φ).submatrix e e).submatrix p id)
  --> ⊢ … = ↑↑(Equiv.Perm.sign p) * (((blockDiagonal fun x => Φᴴ * B * Φ).submatrix ⇑e ⇑e).submatrix (⇑p) id).det
  · congr 2; ext i j; rw [Matrix.mul_assoc]; /-> i j : Fin N  ⊢ of (fun i j => …) i j = ((blockDiagonal fun x => Φᴴ * (B * Φ)).submatrix ⇑e ⇑e).submatrix (⇑p) id i j -/ simp [-blockDiagonal_mul, blockDiagonal_apply, ← h, Matrix.mul_apply]
  --> ⊢ ↑↑(Equiv.Perm.sign p) * (((blockDiagonal fun x => Φᴴ * B * Φ).submatrix ⇑e ⇑e).submatrix (⇑p) id).det = ↑1 * (Φᴴ * B * Φ).det ^ 2
  rw [det_permute, det_submatrix_equiv_self]
  --> ⊢ ↑↑(Equiv.Perm.sign p) * (↑↑(Equiv.Perm.sign p) * (blockDiagonal fun x => Φᴴ * B * Φ).det) = ↑1 * (Φᴴ * B * Φ).det ^ 2
  rcases Int.units_eq_one_or p.sign with e | e <;> simp [e, -blockDiagonal_mul]
def dl (x y : ι) : ℂ := if x = y then 1 else 0
variable {γ J : ι → ι → ℝ} {g c u : ℝ} {Φ : Matrix ι κ ℂ} (P : Proj γ g) (h1 : Φᴴ * Φ = 1) (h2 : Φ * Φᴴ = PP γ)
include P h1 h2
lemma det_pins {D} (h : Good γ c D) (x x' y y') (s t : ℂ) :
    (Φᴴ * (of fun b a => (1 + D a) * dl a b + t * (dl a y * dl b y') + s * (dl a x * dl b x')) * Φ).det =
    ZZ γ D * ((1 + s * GG γ D x x') * (1 + t * GG γ D y y') - s * t * GG γ D x y' * GG γ D y x') := by
  let U : Matrix ι (Fin 2) ℂ := of fun b => ![s * dl b x', t * dl b y']
  let V : Matrix (Fin 2) ι ℂ := of ![(dl · x), (dl · y)]
  have a : (of fun b a => (1 + D a) * dl a b + t * (dl a y * dl b y') + s * (dl a x * dl b x')) = 1 + (diagonal D + U * V) := by
    ext b a; by_cases e : a = b
    --> b a : ι;  e : a = b  ⊢ of (fun b a => …) b a = (1 + (diagonal D + U * V)) b a
    · simp [e, U, V, Matrix.mul_apply, show dl b b = 1 from if_pos rfl]; /-> ⊢ 1 + D b + t * (dl b y * dl b y') + s * (dl b x * dl b x') = 1 + (D b + (s * dl b x' * dl b x + t * dl b y' * dl b y)) -/ ring
    --> b a : ι;  e : ¬a = b  ⊢ of (fun b a => …) b a = (1 + (diagonal D + U * V)) b a
    · simp [Ne.symm e, U, V, Matrix.mul_apply, show dl a b = 0 from if_neg e]; /-> ⊢ t * (dl a y * dl b y') + s * (dl a x * dl b x') = s * dl b x' * dl a x + t * dl b y' * dl a y -/ ring
  have b : 1 + PP γ * (diagonal D + U * V) * PP γ = (1 + Mm γ D) * (1 + GG γ D * U * V * PP γ) := by
    simp only [mul_add (1 + Mm γ D), GG, RR, Matrix.mul_assoc, mul_nonsing_inv_cancel_left _ _ (P.unit h)]
    --> ⊢ 1 + PP γ * ((diagonal D + U * V) * PP γ) = (1 + Mm γ D) * 1 + PP γ * (U * (V * PP γ))
    simp [mul_add, add_mul, Mm, Matrix.mul_assoc, add_assoc]
  rw [a, Matrix.mul_add, Matrix.add_mul, Matrix.mul_one, h1, det_one_add_mul_comm, ← Matrix.mul_assoc, h2, ← P.pp', det_one_add_mul_comm, b, det_mul, ← ZZ, det_one_add_mul_comm]
  --> ⊢ ZZ γ D * (1 + PP γ * (GG γ D * U * V)).det = …
  simp only [← Matrix.mul_assoc, P.prp h]
  --> ⊢ ZZ γ D * (1 + GG γ D * U * V).det = …
  rw [det_one_add_mul_comm, det_fin_two]; congr 1
  --> ⊢ (1 + V * (GG γ D * U)) 0 0 * (1 + V * (GG γ D * U)) 1 1 - (1 + V * (GG γ D * U)) 0 1 * (1 + V * (GG γ D * U)) 1 0 = … - s * t * GG γ D x y' * GG γ D y x'
  simp [Matrix.mul_apply, U, V, dl, vecMul, dotProduct]; /-> ⊢ (1 + GG γ D x x' * s) * (1 + GG γ D y y' * t) - GG γ D x y' * t * (GG γ D y x' * s) = … -/ ring
omit P h1 h2
structure RDM (C : (Fin N → ι) → ℂ) (c : ℝ) (m1 : ι → ι → ℂ) (m2 : ι → ι → ι → ι → ℂ) : Prop where
  c0 : 0 < c
  r0 : ∑ X : (Fin N → ι) × (Fin N → ι), C X.1 * star (C X.2) * ∏ k, dl (X.1 k) (X.2 k) = c
  r1 (f : ι → ι → ℂ) : ∑ X : (Fin N → ι) × (Fin N → ι), C X.1 * star (C X.2) * ∑ i, (∏ k ∈ univ.erase i, dl (X.1 k) (X.2 k)) * f (X.1 i) (X.2 i) = c * ∑ x, ∑ x', m1 x x' * f x x'
  r2 (f : ι → ι → ι → ι → ℂ) : ∑ X : (Fin N → ι) × (Fin N → ι), C X.1 * star (C X.2) * ∑ i, ∑ j ∈ univ.erase i, (∏ k ∈ (univ.erase i).erase j, dl (X.1 k) (X.2 k)) * f (X.1 i) (X.2 i) (X.1 j) (X.2 j)
    = c * ∑ x, ∑ x', ∑ y, ∑ y', m2 x x' y y' * f x x' y y'
def pha (J : ι → ι → ℝ) (T : Finset (Fin N)) (X : Fin N → ι) := (∑ i ∈ T, ∑ j ∈ T, J (X i) (X j)) / 2
lemma pha_er (sy : ∀ x y, J x y = J y x) {T : Finset (Fin N)} {i} (h : i ∈ T) (X) :
    pha J T X = pha J (T.erase i) X + ∑ k ∈ T.erase i, J (X i) (X k) + J (X i) (X i) / 2 := by
  simp only [pha, ← add_sum_erase T _ h, sum_add_distrib]
  --> ⊢ (J (X i) (X i) + ∑ j ∈ T.erase i, J (X i) (X j) + (∑ x ∈ T.erase i, J (X x) (X i) + ∑ x ∈ T.erase i, ∑ j ∈ T.erase i, J (X x) (X j))) / 2 = (∑ x ∈ T.erase i, ∑ j ∈ T.erase i, J (X x) (X j)) / 2 + ∑ j ∈ T.erase i, J (X i) (X j) + J (X i) (X i) / 2
  rw [sum_congr rfl fun k _ => sy (X k) (X i)]; /-> ⊢ (… + (∑ k ∈ T.erase i, J (X i) (X k) + …)) / 2 = … -/ ring
lemma pha_mul (T : Finset (Fin N)) (X Y : Fin N → ι) (α : ι → ℝ) (a b θ : ℝ) (h : (∀ k ∈ T, X k = Y k) → pha J T X = pha J T Y → a - b = θ + ∑ k ∈ T, α (X k)) :
    ex a * ex (-b) * ∏ k ∈ T, dl (X k) (Y k) = ex θ * ∏ k ∈ T, (1 + De α (X k)) * dl (X k) (Y k) := by
  simp only [prod_mul_distrib, dl, prod_boole]
  --> ⊢ (ex a * ex (-b) * if ∀ i ∈ T, X i = Y i then 1 else 0) = ex θ * ((∏ x ∈ T, (1 + De α (X x))) * if ∀ i ∈ T, X i = Y i then 1 else 0)
  split_ifs with e; swap; /-> e : ¬∀ i ∈ T, X i = Y i  ⊢ ex a * ex (-b) * 0 = ex θ * ((∏ x ∈ T, (1 + De α (X x))) * 0) -/ simp
  --> e : ∀ i ∈ T, X i = Y i  ⊢ ex a * ex (-b) * 1 = ex θ * ((∏ x ∈ T, (1 + De α (X x))) * 1)
  rw [← ex_add, ← sub_eq_add_neg, h e (by simp +contextual only [pha, e]), ex_add]
  --> ⊢ ex θ * ex (∑ k ∈ T, α (X k)) * 1 = ex θ * ((∏ x ∈ T, (1 + De α (X x))) * 1)
  simp [De, ex, sum_mul, Complex.exp_sum]
lemma lin_ext {A : (ι → ι → ℂ) → ℂ} {m : ι → ι → ℂ} (l : ∀ f g (c : ℂ), A (fun x y => f x y * c + g x y) = A f * c + A g) (h : ∀ x x', A (fun a b => dl a x * dl b x') = m x x') (f) :
    A f = ∑ x, ∑ x', m x x' * f x x' := by
  have k (s : Finset (ι × ι)) : A (fun a b => ∑ p ∈ s, dl a p.1 * dl b p.2 * f p.1 p.2) = ∑ p ∈ s, m p.1 p.2 * f p.1 p.2 := by
    induction s using Finset.induction with
    --> ⊢ (A fun a b => ∑ p ∈ ∅, dl a p.1 * dl b p.2 * f p.1 p.2) = ∑ p ∈ ∅, m p.1 p.2 * f p.1 p.2
    | empty => simpa using l (fun _ _ => 0) (fun _ _ => 0) 1
    --> p : ι × ι;  hp : p ∉ s
    --> ih : (A fun a b => ∑ p ∈ s, dl a p.1 * dl b p.2 * f p.1 p.2) = ∑ p ∈ s, m p.1 p.2 * f p.1 p.2
    --> ⊢ (A fun a b => ∑ p ∈ insert p s, dl a p.1 * dl b p.2 * f p.1 p.2) = ∑ p ∈ insert p s, m p.1 p.2 * f p.1 p.2
    | insert p s hp ih => simp only [sum_insert hp, l, h, ih]
  simpa [Fintype.sum_prod_type, dl] using k univ
include P h1 h2
set_option maxHeartbeats 600000 in
theorem state_ex (e : Fin N ≃ κ × Fin 2) (K : JOK γ J c u) (sy : ∀ x y, J x y = J y x) {j0} (dg : ∀ x, J x x = j0) : ∃ C c, RDM C c (M1 γ J) (M2 γ J) ∧
    ∀ i j, i ≠ j → (e i).2 = (e j).2 → ∀ X : Fin N → ι, C (X ∘ Equiv.swap i j) = -C X := by
  obtain ⟨n, n0, H⟩ := sla_gen e Φ
  --> n : ℕ;  n0 : 0 < n
  --> H : ∀ (B : Matrix ι ι ℂ), ∑ X, sla e Φ X.1 * star (sla e Φ X.2) * ∏ i, B (X.2 i) (X.1 i) = ↑n * (Φᴴ * B * Φ).det ^ 2
  have H2 {D} (h : Good γ c D) (x x' y y' s t) := det_pins P h1 h2 h x x' y y' s t ▸ H _
  --> H2 : ∀ {D : ι → ℂ}, Good γ c D → ∀ (x x' y y' : ι) (s t : ℂ), ∑ X, sla e Φ X.1 * star (sla e Φ X.2) * ∏ i, of (fun b a => (1 + D a) * dl a b + t * (dl a y * dl b y') + s * (dl a x * dl b x')) (X.2 i) (X.1 i) = ↑n * (ZZ γ D * ((1 + s * GG γ D x x') * (1 + t * GG γ D y y') - s * t * GG γ D x y' * GG γ D y x')) ^ 2
  simp only [of_apply] at H2
  --> H2 : ∀ {D : ι → ℂ}, Good γ c D → ∀ (x x' y y' : ι) (s t : ℂ), ∑ X, sla e Φ X.1 * star (sla e Φ X.2) * ∏ i, ((1 + D (X.1 i)) * dl (X.1 i) (X.2 i) + t * (dl (X.1 i) y * dl (X.2 i) y') + s * (dl (X.1 i) x * dl (X.2 i) x')) = …
  have H1 {D} (h : Good γ c D) (x x' y y' t) := coef (fun X : (Fin N → ι) × (Fin N → ι) => sla e Φ X.1 * star (sla e Φ X.2)) (fun _ => univ)
    (fun X k => (1 + D (X.1 k)) * dl (X.1 k) (X.2 k) + t * (dl (X.1 k) y * dl (X.2 k) y')) (fun X k => dl (X.1 k) x * dl (X.2 k) x')
    (1 + t * GG γ D y y') (GG γ D x x' * (1 + t * GG γ D y y') - t * GG γ D x y' * GG γ D y x')
    (n * ZZ γ D ^ 2 * (1 + t * GG γ D y y')) (n * ZZ γ D ^ 2 * (GG γ D x x' * (1 + t * GG γ D y y') - t * GG γ D x y' * GG γ D y x')) fun s => (H2 h ..).trans (by ring)
  have st (a z) : star (ex a * z) = ex (-a) * star z := by simp [conj_ex]
  refine ⟨fun X => ex (pha J univ X) * sla e Φ X, n, ⟨by positivity, ?_, fun f => ?_, fun f => ?_⟩, fun i j ne s X => ?_⟩
  --> ⊢ ∑ X, ex (pha J univ X.1) * sla e Φ X.1 * star (ex (pha J univ X.2) * sla e Φ X.2) * ∏ k, dl (X.1 k) (X.2 k) = ↑↑n
  · refine (sum_congr rfl fun X _ => ?_).trans ((H 1).trans (by simp [h1]))
    --> X : (Fin N → ι) × (Fin N → ι);  x✝ : X ∈ univ
    --> ⊢ … = sla e Φ X.1 * star (sla e Φ X.2) * ∏ i, 1 (X.2 i) (X.1 i)
    have := pha_mul (J := J) univ X.1 X.2 0 (pha J univ X.1) (pha J univ X.2) 0 (by simp +contextual)
    --> this : ex (pha J univ X.1) * ex (-pha J univ X.2) * ∏ k, dl (X.1 k) (X.2 k) = ex 0 * ∏ k, (1 + De 0 (X.1 k)) * dl (X.1 k) (X.2 k)
    simp [De] at this
    --> this : ex (pha J univ X.1) * ex (-pha J univ X.2) * ∏ k, dl (X.1 k) (X.2 k) = ∏ k, dl (X.1 k) (X.2 k)
    rw [st, mul_mul_mul_comm, mul_right_comm, this, mul_comm]; /-> ⊢ sla e Φ X.1 * star (sla e Φ X.2) * ∏ k, dl (X.1 k) (X.2 k) = … -/ simp only [dl, Matrix.one_apply, eq_comm]
  --> f : ι → ι → ℂ
  --> ⊢ ∑ X, ex (pha J univ X.1) * sla e Φ X.1 * star (ex (pha J univ X.2) * sla e Φ X.2) * ∑ i, (∏ k ∈ univ.erase i, dl (X.1 k) (X.2 k)) * f (X.1 i) (X.2 i) = ↑↑n * ∑ x, ∑ x', M1 γ J x x' * f x x'
  · conv_rhs => simp only [mul_sum, ← mul_assoc]
    --> ⊢ … = ∑ x, ∑ x_1, ↑↑n * M1 γ J x x_1 * f x x_1
    revert f
    --> ⊢ ∀ (f : ι → ι → ℂ), …
    refine lin_ext (fun f g c => by simp only [mul_add, sum_add_distrib, sum_mul, mul_sum, mul_assoc]) fun x x' => ?_
    --> x x' : ι  ⊢ ∑ X, … * ∑ i, … * (fun a b => dl a x * dl b x') (X.1 i) (X.2 i) = ↑↑n * M1 γ J x x'
    refine (sum_congr rfl fun X _ => ?_).trans ((H1 (good1 P K x x') x x' x x 0).trans (by simp [M1]; /-> ⊢ GG γ (De (al J x x')) x x' * (↑n * ZZ γ (De (al J x x')) ^ 2) + ↑n * ZZ γ (De (al J x x')) ^ 2 * GG γ (De (al J x x')) x x' = ↑n * (ZZ γ (De (al J x x')) ^ 2 * (2 * GG γ (De (al J x x')) x x')) -/ ring))
    --> X : (Fin N → ι) × (Fin N → ι);  x✝ : X ∈ univ
    --> ⊢ … = sla e Φ X.1 * star (sla e Φ X.2) * ∑ i, (∏ k ∈ univ.erase i, ((1 + De (al J x x') (X.1 k)) * dl (X.1 k) (X.2 k) + 0 * (dl (X.1 k) x * dl (X.2 k) x))) * (dl (X.1 i) x * dl (X.2 i) x')
    simp only [mul_sum, st, zero_mul, add_zero]; refine sum_congr rfl fun i hi => ?_
    --> i : Fin N;  hi : i ∈ univ
    --> ⊢ ex (pha J univ X.1) * sla e Φ X.1 * (ex (-pha J univ X.2) * star (sla e Φ X.2)) * (… * (dl (X.1 i) x * dl (X.2 i) x')) = sla e Φ X.1 * star (sla e Φ X.2) * ((∏ x_1 ∈ univ.erase i, (1 + De (al J x x') (X.1 x_1)) * dl (X.1 x_1) (X.2 x_1)) * (dl (X.1 i) x * dl (X.2 i) x'))
    by_cases a : X.1 i = x; swap; /-> a : ¬X.1 i = x -/ simp [dl, a]
    --> a : X.1 i = x
    by_cases b : X.2 i = x'; swap; /-> b : ¬X.2 i = x' -/ simp [dl, b]
    --> b : X.2 i = x'
    rw [← one_mul (∏ k ∈ _, _ * _), ← ex_zero]
    --> ⊢ … = sla e Φ X.1 * star (sla e Φ X.2) * ((ex 0 * ∏ k ∈ univ.erase i, (ex 0 + De (al J x x') (X.1 k)) * dl (X.1 k) (X.2 k)) * (dl (X.1 i) x * dl (X.2 i) x'))
    conv_rhs => enter [2, 1, 2]; rw [ex_zero]
    --> ⊢ … = sla e Φ X.1 * star (sla e Φ X.2) * ((ex 0 * ∏ k ∈ univ.erase i, (1 + De (al J x x') (X.1 k)) * dl (X.1 k) (X.2 k)) * (dl (X.1 i) x * dl (X.2 i) x'))
    rw [← pha_mul (J := J) _ _ _ _ (pha J univ X.1) (pha J univ X.2)]; /-> ⊢ … = sla e Φ X.1 * star (sla e Φ X.2) * ((ex (pha J univ X.1) * ex (-pha J univ X.2) * ∏ k ∈ univ.erase i, dl (X.1 k) (X.2 k)) * (dl (X.1 i) x * dl (X.2 i) x')) -/ ring
    --> ⊢ (∀ k ∈ univ.erase i, X.1 k = X.2 k) → pha J (univ.erase i) X.1 = pha J (univ.erase i) X.2 → pha J univ X.1 - pha J univ X.2 = 0 + ∑ k ∈ univ.erase i, al J x x' (X.1 k)
    intro p q
    --> p : ∀ k ∈ univ.erase i, X.1 k = X.2 k;  q : pha J (univ.erase i) X.1 = pha J (univ.erase i) X.2
    simp +contextual only [pha_er sy hi, q, a, b, dg, al, sum_sub_distrib, p]; /-> ⊢ pha J (univ.erase i) X.2 + ∑ x_1 ∈ univ.erase i, J x (X.2 x_1) + j0 / 2 - (pha J (univ.erase i) X.2 + ∑ x ∈ univ.erase i, J x' (X.2 x) + j0 / 2) = 0 + (∑ x_1 ∈ univ.erase i, J x (X.2 x_1) - ∑ x ∈ univ.erase i, J x' (X.2 x)) -/ ring
  --> f : ι → ι → ι → ι → ℂ
  --> ⊢ ∑ X, ex (pha J univ X.1) * sla e Φ X.1 * star (ex (pha J univ X.2) * sla e Φ X.2) * ∑ i, ∑ j ∈ univ.erase i, (∏ k ∈ (univ.erase i).erase j, dl (X.1 k) (X.2 k)) * f (X.1 i) (X.2 i) (X.1 j) (X.2 j) = ↑↑n * ∑ x, ∑ x', ∑ y, ∑ y', M2 γ J x x' y y' * f x x' y y'
  · let A (x x') (f : ι → ι → ℂ) := ∑ X : ((Fin N → ι) × (Fin N → ι)) × Fin N, ex (pha J univ X.1.1) * sla e Φ X.1.1 * star (ex (pha J univ X.1.2) * sla e Φ X.1.2) *
      (dl (X.1.1 X.2) x * dl (X.1.2 X.2) x') * ∑ j ∈ univ.erase X.2, (∏ k ∈ (univ.erase X.2).erase j, dl (X.1.1 k) (X.1.2 k)) * f (X.1.1 j) (X.1.2 j)
    trans ∑ x, ∑ x', A x x' (f x x')
    --> ⊢ … = ∑ x, ∑ x', A x x' (f x x')
    · rw [← sum_product']; simp only [A]; symm; rw [sum_comm, Fintype.sum_prod_type]
      --> ⊢ ∑ x, ∑ y, ∑ x_1 ∈ univ ×ˢ univ, ex (pha J univ (x, y).1.1) * sla e Φ (x, y).1.1 * star (ex (pha J univ (x, y).1.2) * sla e Φ (x, y).1.2) * (dl ((x, y).1.1 (x, y).2) x_1.1 * dl ((x, y).1.2 (x, y).2) x_1.2) * ∑ j ∈ univ.erase (x, y).2, (∏ k ∈ (univ.erase (x, y).2).erase j, dl ((x, y).1.1 k) ((x, y).1.2 k)) * f x_1.1 x_1.2 ((x, y).1.1 j) ((x, y).1.2 j) = …
      refine sum_congr rfl fun X _ => ?_
      --> X : (Fin N → ι) × (Fin N → ι);  x✝ : X ∈ univ
      --> ⊢ ∑ y, ∑ x ∈ univ ×ˢ univ, ex (pha J univ (X, y).1.1) * sla e Φ (X, y).1.1 * star (ex (pha J univ (X, y).1.2) * sla e Φ (X, y).1.2) * (dl ((X, y).1.1 (X, y).2) x.1 * dl ((X, y).1.2 (X, y).2) x.2) * ∑ j ∈ univ.erase (X, y).2, (∏ k ∈ (univ.erase (X, y).2).erase j, dl ((X, y).1.1 k) ((X, y).1.2 k)) * f x.1 x.2 ((X, y).1.1 j) ((X, y).1.2 j) = …
      rw [mul_sum]; refine sum_congr rfl fun i _ => ?_
      --> i : Fin N;  x✝ : i ∈ univ
      --> ⊢ ∑ x ∈ univ ×ˢ univ, ex (pha J univ (X, i).1.1) * sla e Φ (X, i).1.1 * star (ex (pha J univ (X, i).1.2) * sla e Φ (X, i).1.2) * (dl ((X, i).1.1 (X, i).2) x.1 * dl ((X, i).1.2 (X, i).2) x.2) * ∑ j ∈ univ.erase (X, i).2, (∏ k ∈ (univ.erase (X, i).2).erase j, dl ((X, i).1.1 k) ((X, i).1.2 k)) * f x.1 x.2 ((X, i).1.1 j) ((X, i).1.2 j) = … * …
      simp [Fintype.sum_prod_type, dl, -sum_erase_eq_sub]
    --> ⊢ ∑ x, ∑ x', A x x' (f x x') = ↑↑n * ∑ x, ∑ x', ∑ y, ∑ y', M2 γ J x x' y y' * f x x' y y'
    rw [mul_sum]; refine sum_congr rfl fun x _ => ?_
    --> x : ι;  x✝ : x ∈ univ
    --> ⊢ ∑ x', A x x' (f x x') = ↑↑n * ∑ x', ∑ y, ∑ y', M2 γ J x x' y y' * f x x' y y'
    rw [mul_sum]; refine sum_congr rfl fun x' _ => ?_
    --> x' : ι;  x✝ : x' ∈ univ  ⊢ A x x' (f x x') = ↑↑n * ∑ y, ∑ y', M2 γ J x x' y y' * f x x' y y'
    simp only [mul_sum, ← mul_assoc]
    --> ⊢ A x x' (f x x') = ∑ x_1, ∑ x_2, ↑↑n * M2 γ J x x' x_1 x_2 * f x x' x_1 x_2
    refine lin_ext (fun f g c => by simp only [A, mul_add, sum_add_distrib, sum_mul, mul_sum, mul_assoc]) (fun y y' => ?_) _
    --> y y' : ι  ⊢ (A x x' fun a b => dl a y * dl b y') = ↑↑n * M2 γ J x x' y y'
    let D := De (al J x x' + al J y y')
    have := coef (fun X : ((Fin N → ι) × (Fin N → ι)) × Fin N => sla e Φ X.1.1 * star (sla e Φ X.1.2) * (dl (X.1.1 X.2) x * dl (X.1.2 X.2) x')) (fun X => univ.erase X.2)
      (fun X k => (1 + D (X.1.1 k)) * dl (X.1.1 k) (X.1.2 k)) (fun X k => dl (X.1.1 k) y * dl (X.1.2 k) y')
      (GG γ D x x') (GG γ D x x' * GG γ D y y' - GG γ D x y' * GG γ D y x') (2 * n * ZZ γ D ^ 2) (2 * n * ZZ γ D ^ 2 * GG γ D y y') fun t =>
        Eq.trans (by rw [Fintype.sum_prod_type]; simp only [mul_sum]; exact sum_congr rfl fun _ _ => sum_congr rfl fun _ _ => by ring) ((@H1 D (good2 P K ..) x x' y y' t).trans (by ring))
    --> this : ∑ a, sla e Φ a.1.1 * star (sla e Φ a.1.2) * (dl (a.1.1 a.2) x * dl (a.1.2 a.2) x') * ∑ i ∈ univ.erase a.2, (∏ k ∈ (univ.erase a.2).erase i, (1 + D (a.1.1 k)) * dl (a.1.1 k) (a.1.2 k)) * (dl (a.1.1 i) y * dl (a.1.2 i) y') = (GG γ D x x' * GG γ D y y' - GG γ D x y' * GG γ D y x') * (2 * ↑n * ZZ γ D ^ 2) + GG γ D x x' * (2 * ↑n * ZZ γ D ^ 2 * GG γ D y y')
    refine Eq.trans ?_ ((congrArg (ex (J x y - J x' y') * ·) this).trans (by simp only [M2, HH, D]; push_cast; ring))
    --> ⊢ … = ex (J x y - J x' y') * ∑ a, sla e Φ a.1.1 * star (sla e Φ a.1.2) * (dl (a.1.1 a.2) x * dl (a.1.2 a.2) x') * ∑ i ∈ univ.erase a.2, (∏ k ∈ (univ.erase a.2).erase i, (1 + D (a.1.1 k)) * dl (a.1.1 k) (a.1.2 k)) * (dl (a.1.1 i) y * dl (a.1.2 i) y')
    simp only [A, mul_sum, st]
    refine sum_congr rfl fun ⟨⟨X, Y⟩, i⟩ _ => sum_congr rfl fun j hj => ?_
    --> x✝¹ : ((Fin N → ι) × (Fin N → ι)) × Fin N;  X Y : Fin N → ι;  i : Fin N;  x✝ : ((X, Y), i) ∈ univ
    --> j : Fin N;  hj : j ∈ univ.erase ((X, Y), i).2  ⊢ (long)
    simp only at hj ⊢
    --> hj : j ∈ univ.erase i
    --> ⊢ ex (pha J univ X) * sla e Φ X * (ex (-pha J univ Y) * star (sla e Φ Y)) * (dl (X i) x * dl (Y i) x') * ((∏ x ∈ (univ.erase i).erase j, dl (X x) (Y x)) * (dl (X j) y * dl (Y j) y')) = ex (J x y - J x' y') * (sla e Φ X * star (sla e Φ Y) * (dl (X i) x * dl (Y i) x') * ((∏ x ∈ (univ.erase i).erase j, (1 + D (X x)) * dl (X x) (Y x)) * (dl (X j) y * dl (Y j) y')))
    by_cases a : X i = x; swap; /-> a : ¬X i = x -/ simp [dl, a]
    --> a : X i = x
    by_cases b : Y i = x'; swap; /-> b : ¬Y i = x' -/ simp [dl, b]
    --> b : Y i = x'
    by_cases a' : X j = y; swap; /-> a' : ¬X j = y -/ simp [dl, a']
    --> a' : X j = y
    by_cases b' : Y j = y'; swap; /-> b' : ¬Y j = y' -/ simp [dl, b']
    --> b' : Y j = y'
    have := pha_mul (J := J) ((univ.erase i).erase j) X Y (al J x x' + al J y y') (pha J univ X) (pha J univ Y) (J x y - J x' y') fun p q => by
      --> p : ∀ k ∈ (univ.erase i).erase j, X k = Y k
      --> q : pha J ((univ.erase i).erase j) X = pha J ((univ.erase i).erase j) Y
      --> ⊢ pha J univ X - pha J univ Y = J x y - J x' y' + ∑ k ∈ (univ.erase i).erase j, (al J x x' + al J y y') (X k)
      simp +contextual only [pha_er sy (mem_univ i), pha_er sy hj, ← add_sum_erase _ _ hj, q, a, b, a', b', dg, al, sum_sub_distrib, p, Pi.add_apply, sum_add_distrib]; ring
    --> this : ex (pha J univ X) * ex (-pha J univ Y) * ∏ k ∈ (univ.erase i).erase j, dl (X k) (Y k) = ex (J x y - J x' y') * ∏ k ∈ (univ.erase i).erase j, (1 + De (al J x x' + al J y y') (X k)) * dl (X k) (Y k)
    linear_combination sla e Φ X * star (sla e Φ Y) * dl (X i) x * dl (Y i) x' * dl (X j) y * dl (Y j) y' * this
  --> i j : Fin N;  ne : i ≠ j;  s : (e i).2 = (e j).2;  X : Fin N → ι
  --> ⊢ (fun X => ex (pha J univ X) * sla e Φ X) (X ∘ ⇑(Equiv.swap i j)) = -(fun X => ex (pha J univ X) * sla e Φ X) X
  · rw [← mul_neg]; refine congrArg₂ _ (congrArg ex (congrArg (· / 2) ?_)) ?_
    --> ⊢ ∑ i_1, ∑ j_1, J ((X ∘ ⇑(Equiv.swap i j)) i_1) ((X ∘ ⇑(Equiv.swap i j)) j_1) = ∑ i, ∑ j, J (X i) (X j)
    · exact Fintype.sum_equiv (Equiv.swap i j) _ _ fun _ => Fintype.sum_equiv (Equiv.swap i j) _ _ fun _ => rfl
    --> ⊢ sla e Φ (X ∘ ⇑(Equiv.swap i j)) = -sla e Φ X
    · have := fun M : Matrix _ _ ℂ => det_permute (Equiv.swap i j) M
      --> this : ∀ (M : Matrix (Fin N) (Fin N) ℂ), (M.submatrix (⇑(Equiv.swap i j)) id).det = ↑↑(Equiv.Perm.sign (Equiv.swap i j)) * M.det
      simp [ne] at this
      --> this : ∀ (M : Matrix (Fin N) (Fin N) ℂ), (M.submatrix (⇑(Equiv.swap i j)) id).det = -M.det
      rw [sla, sla, ← this]; congr 1; ext a b
      --> a b : Fin N
      --> ⊢ of (fun i_1 j_1 => (if (e i_1).2 = (e j_1).2 then 1 else 0) * Φ ((X ∘ ⇑(Equiv.swap i j)) i_1) (e j_1).1) a b = (of fun i j => (if (e i).2 = (e j).2 then 1 else 0) * Φ (X i) (e j).1).submatrix (⇑(Equiv.swap i j)) id a b
      simp [Equiv.apply_swap_eq_self (v := fun i => (e i).2) s]
end Jel
end

/-! Part U3 -/
noncomputable section
set_option maxRecDepth 512
namespace Jel
open MeasureTheory Filter Topology Real Finset
open scoped RealInnerProductSpace
section
variable {α β : Type} [TopologicalSpace α] [MeasurableSpace α] [BorelSpace α] [T2Space α] {f g : α → ℂ} {F G : ℕ → α → ℂ} {μ : Measure α}
structure Bf (f : α → ℂ) : Prop where
  m : Measurable f
  b : ∃ C, ∀ x, ‖f x‖ ≤ C
  s : HasCompactSupport f
lemma Bf.zero : Bf fun _ : α => 0 := ⟨by fun_prop, ⟨0, by simp⟩, .zero⟩
lemma Bf.add (h : Bf f) (h' : Bf g) : Bf fun x => f x + g x :=
  ⟨h.m.add h'.m, ⟨_, fun x => norm_add_le_of_le (h.b.choose_spec x) (h'.b.choose_spec x)⟩, h.s.add h'.s⟩
lemma Bf.smul (h : Bf f) (c) : Bf fun x => c * f x := ⟨h.m.const_mul c, ⟨_, fun x => norm_mul_le_of_le le_rfl (h.b.choose_spec x)⟩, h.s.mul_left⟩
lemma Bf.mul (h : Bf f) (h' : Bf g) : Bf fun x => f x * star (g x) :=
  ⟨h.m.mul (continuous_star.measurable.comp h'.m), ⟨_, fun x => norm_mul_le_of_le (h.b.choose_spec x) ((norm_star _).trans_le (h'.b.choose_spec x))⟩, h.s.mul_right⟩
lemma Bf.sum {ι} (s : Finset ι) {f : ι → α → ℂ} (h : ∀ i, Bf (f i)) : Bf fun x => ∑ i ∈ s, f i x := by
  induction s using Finset.cons_induction with | empty => exact .zero | cons a s _ ih => simpa using (h a).add ih
lemma Bf.pi {N} {f : Fin N → α → ℂ} (h : ∀ i, Bf (f i)) : Bf fun x : Fin N → α => ∏ i, f i (x i) :=
  ⟨Finset.measurable_prod _ fun i _ => (h i).m.comp (measurable_pi_apply i),
    ⟨_, fun x => (norm_prod ..).trans_le (prod_le_prod (by simp) fun i _ => (h i).b.choose_spec _)⟩,
    .intro (isCompact_pi_infinite fun i => (h i).s) fun x hx => have ⟨i, e⟩ := not_forall.1 hx; prod_eq_zero (mem_univ i) (image_eq_zero_of_notMem_tsupport e)⟩
lemma Bf.two (h : Bf f) (h' : Bf g) : Bf fun x : α × α => f x.1 * g x.2 :=
  ⟨(h.m.comp measurable_fst).mul (h'.m.comp measurable_snd), ⟨_, fun x => norm_mul_le_of_le (h.b.choose_spec _) (h'.b.choose_spec _)⟩,
    .intro (IsCompact.prod h.s h'.s) fun p hp => by rcases not_and_or.1 hp with e | e <;> simp [image_eq_zero_of_notMem_tsupport e]⟩
variable [TopologicalSpace β] [MeasurableSpace β] [BorelSpace β] [T2Space β]
lemma Bf.comp (h : Bf f) (e : β ≃ₜ α) : Bf fun x => f (e x) := ⟨h.m.comp e.measurable, ⟨_, fun _ => h.b.choose_spec _⟩, h.s.comp_homeomorph e⟩
lemma Bf.loc (h : Bf f) {V : α → ℝ} (hV : LocallyIntegrable V μ) : Integrable (fun x => V x * f x) μ :=
  IntegrableOn.integrable_of_forall_notMem_eq_zero (Integrable.mul_bdd (Integrable.ofReal (hV.integrableOn_isCompact h.s)) h.m.aestronglyMeasurable (ae_of_all _ h.b.choose_spec))
    fun x e => by simp [image_eq_zero_of_notMem_tsupport e]
lemma Bf.int [IsLocallyFiniteMeasure μ] (h : Bf f) : Integrable f μ := by simpa using h.loc (locallyIntegrable_const 1)
structure Apx (μ : Measure α) (F : ℕ → α → ℂ) (f : α → ℂ) : Prop where
  c : ∀ n, Continuous (F n)
  b : ∃ C, ∀ n x, ‖F n x‖ ≤ C
  s : ∃ K, IsCompact K ∧ ∀ n, ∀ x ∉ K, F n x = 0
  t : ∀ᵐ x ∂μ, Tendsto (F · x) atTop (𝓝 (f x))
lemma Apx.add (h : Apx μ F f) (h' : Apx μ G g) : Apx μ (fun n x => F n x + G n x) fun x => f x + g x :=
  have ⟨K, a, b⟩ := h.s; have ⟨K', a', b'⟩ := h'.s
  ⟨fun n => (h.c n).add (h'.c n), ⟨_, fun n x => norm_add_le_of_le (h.b.choose_spec ..) (h'.b.choose_spec ..)⟩, ⟨_, a.union a', by simp +contextual [b, b']⟩, h'.t.mp (h.t.mono fun _ => .add)⟩
lemma Apx.smul (h : Apx μ F f) (c) : Apx μ (fun n x => c * F n x) fun x => c * f x :=
  have ⟨K, a, b⟩ := h.s
  ⟨fun n => (h.c n).const_mul c, ⟨_, fun n x => norm_mul_le_of_le le_rfl (h.b.choose_spec ..)⟩, ⟨_, a, by simp +contextual [b]⟩, h.t.mono fun _ => .const_mul c⟩
lemma Apx.mul (h : Apx μ F f) : Apx μ (fun n x => F n x * star (F n x)) fun x => f x * star (f x) :=
  have ⟨K, a, b⟩ := h.s
  ⟨fun n => (h.c n).mul (h.c n).star, ⟨_, fun n x => norm_mul_le_of_le (h.b.choose_spec ..) ((norm_star _).trans_le (h.b.choose_spec ..))⟩, ⟨_, a, by simp +contextual [b]⟩, h.t.mono fun _ a => a.mul a.star⟩
lemma Apx.sum {ι} (s : Finset ι) {F : ι → ℕ → α → ℂ} {f : ι → α → ℂ} (h : ∀ i, Apx μ (F i) (f i)) : Apx μ (fun n x => ∑ i ∈ s, F i n x) fun x => ∑ i ∈ s, f i x := by
  induction s using Finset.cons_induction with
  --> ⊢ Apx μ (fun n x => ∑ i ∈ ∅, F i n x) fun x => ∑ i ∈ ∅, f i x
  | empty => exact ⟨fun _ => continuous_const (y := 0), ⟨0, by simp⟩, ⟨∅, by simp⟩, by simp⟩
  --> a : ι;  h✝ : a ∉ s;  ih : Apx μ (fun n x => ∑ i ∈ s, F i n x) fun x => ∑ i ∈ s, f i x
  --> ⊢ Apx μ (fun n x => ∑ i ∈ cons a s h✝, F i n x) fun x => ∑ i ∈ cons a s h✝, f i x
  | cons a s _ ih => simpa using (h a).add ih
lemma Apx.pi [SigmaFinite μ] {N} {F : Fin N → ℕ → α → ℂ} {f : Fin N → α → ℂ} (h : ∀ i, Apx μ (F i) (f i)) :
    Apx (.pi fun _ => μ) (fun n x => ∏ i, F i n (x i)) fun x : Fin N → α => ∏ i, f i (x i) :=
  ⟨fun n => continuous_finset_prod _ fun i _ => ((h i).c n).comp (continuous_apply i),
    ⟨_, fun n x => (norm_prod ..).trans_le (prod_le_prod (by simp) fun i _ => (h i).b.choose_spec ..)⟩,
    ⟨_, isCompact_pi_infinite fun i => (h i).s.choose_spec.1, fun n x hx => have ⟨i, e⟩ := not_forall.1 hx; prod_eq_zero (mem_univ i) ((h i).s.choose_spec.2 _ _ e)⟩,
    (eventually_all.2 fun i => (Measure.tendsto_eval_ae_ae (i := i)).eventually (h i).t).mono fun x hx => tendsto_finset_prod _ fun i _ => hx i⟩
lemma Apx.comp (h : Apx μ F f) (e : β ≃ₜ α) {ν} (q : Measure.QuasiMeasurePreserving e ν μ) : Apx ν (fun n x => F n (e x)) fun x => f (e x) :=
  have ⟨K, a, b⟩ := h.s
  ⟨fun n => (h.c n).comp e.continuous, ⟨_, fun _ _ => h.b.choose_spec ..⟩, ⟨_, e.isCompact_preimage.2 a, fun n _ => b n _⟩, q.ae h.t⟩
lemma Apx.cs (h : Apx μ F f) (n) : HasCompactSupport (F n) := have ⟨_, a, b⟩ := h.s; .intro a (b n)
lemma Apx.bf (h : Apx μ F f) (n) : Bf (F n) := ⟨(h.c n).measurable, ⟨_, h.b.choose_spec n⟩, h.cs n⟩
lemma Apx.lim (h : Apx μ F f) {V : α → ℝ} (hV : LocallyIntegrable V μ) : Tendsto (fun n => ∫ x, V x * F n x ∂μ) atTop (𝓝 (∫ x, V x * f x ∂μ)) := by
  obtain ⟨K, a, b⟩ := h.s
  --> K : Set α;  a : IsCompact K;  b : ∀ (n : ℕ), ∀ x ∉ K, F n x = 0
  obtain ⟨C, c⟩ := h.b
  --> C : ℝ;  c : ∀ (n : ℕ) (x : α), ‖F n x‖ ≤ C
  refine tendsto_integral_of_dominated_convergence _ (fun n => ((h.bf n).loc hV).1)
    (IntegrableOn.integrable_indicator ((hV.integrableOn_isCompact a).norm.mul_const C) a.measurableSet) (fun n => ae_of_all _ fun x => ?_) (h.t.mono fun _ => .const_mul _)
  --> n : ℕ;  x : α  ⊢ ‖↑(V x) * F n x‖ ≤ K.indicator (fun x => ‖V x‖ * C) x
  by_cases e : x ∈ K <;> simp [e, b]; /-> e : x ∈ K  ⊢ |V x| * ‖F n x‖ ≤ |V x| * C -/ grw [c]
def HC (μ : Measure α) (f : α → ℂ) (c : ℂ) : Prop := Integrable f μ ∧ ∫ x, f x ∂μ = c
variable {a b : ℂ}
lemma HC.add (h : HC μ f a) (h' : HC μ g b) : HC μ (fun x => f x + g x) (a + b) := ⟨h.1.add h'.1, by rw [integral_add h.1 h'.1, h.2, h'.2]⟩
lemma HC.sub (h : HC μ f a) (h' : HC μ g b) : HC μ (fun x => f x - g x) (a - b) := ⟨h.1.sub h'.1, by rw [integral_sub h.1 h'.1, h.2, h'.2]⟩
lemma HC.smul (h : HC μ f a) (c) : HC μ (fun x => c * f x) (c * a) := ⟨h.1.const_mul c, by rw [integral_const_mul, h.2]⟩
lemma HC.eq (h : HC μ f a) (e : ∀ x, g x = f x) : ∫ x, g x ∂μ = a := (Icg e).trans h.2
lemma HC.sum {ι} (s : Finset ι) {f : ι → α → ℂ} {a : ι → ℂ} (h : ∀ i ∈ s, HC μ (f i) (a i)) : HC μ (fun x => ∑ i ∈ s, f i x) (∑ i ∈ s, a i) :=
  ⟨integrable_finset_sum _ fun i hi => (h i hi).1, (integral_finset_sum _ fun i hi => (h i hi).1).trans (sum_congr rfl fun i hi => (h i hi).2)⟩
end
variable {N : ℕ}
lemma coul_loc (n) : LocallyIntegrable (coulomb (N := N) n) := locallyIntegrable_iff.2 fun K hK => by
  --> ⊢ IntegrableOn (coulomb n) K volume
  obtain ⟨f, a, -, b, -⟩ := exists_continuous_one_zero_of_isCompact hK isClosed_empty (by simp)
  --> f : C(Fin N → Space, ℝ);  a : Set.EqOn (⇑f) 1 K;  b : HasCompactSupport ⇑f
  exact (coul_int n f.continuous b).integrableOn.congr_fun (fun x hx => by simp [a hx]) hK.measurableSet
def DD (f g : Space → ℂ) := ∫ p : Space × Space, (1 / ‖p.1 - p.2‖ : ℝ) * (f p.1 * g p.2)
lemma DD_int {f g} (h : Bf f) (h' : Bf g) : HC volume (fun p : Space × Space => (1 / ‖p.1 - p.2‖ : ℝ) * (f p.1 * g p.2)) (DD f g) :=
  ⟨((volume_preserving_finTwoArrow Space).integrable_comp_emb (MeasurableEquiv.measurableEmbedding _)).1
    (((h.two h').comp .finTwoArrow).loc (v_locN (i := 0) (j := 1) (by simp))), rfl⟩
lemma marg1 (f : Fin N → Space → ℂ) (g : Space → ℂ) (i) : ∫ x : Fin N → Space, g (x i) * ∏ k, f k (x k) = (∏ k ∈ univ.erase i, ∫ x, f k x) * ∫ x, g x * f i x := by
  refine (Icg fun x => ?_).trans ((integral_fintype_prod_volume_eq_prod fun k x => (if k = i then g x else 1) * f k x).trans ?_)
  --> x : Fin N → Space
  --> ⊢ g (x i) * ∏ k, f k (x k) = ∏ i_1, (if i_1 = i then g (x i_1) else 1) * f i_1 (x i_1)
  · rw [prod_mul_distrib]; /-> ⊢ g (x i) * ∏ k, f k (x k) = (∏ x_1, if x_1 = i then g (x x_1) else 1) * ∏ x_1, f x_1 (x x_1) -/ simp
  --> ⊢ ∏ i_1, ∫ (x : Space), (if i_1 = i then g x else 1) * f i_1 x = …
  · rw [← prod_erase_mul _ _ (mem_univ i)]; /-> ⊢ (∏ x ∈ univ.erase i, ∫ (x_1 : Space), (if x = i then g x_1 else 1) * f x x_1) * ∫ (x : Space), (if i = i then g x else 1) * f i x = … -/ exact congrArg₂ _ (prod_congr rfl (by simp +contextual)) (by simp)
lemma marg2 {f : Fin N → Space → ℂ} (h : ∀ i, Bf (f i)) {i j} (e : j ≠ i) : HC volume (fun x : Fin N → Space => (1 / ‖x i - x j‖ : ℝ) * ∏ k, f k (x k))
    ((∏ k ∈ (univ.erase i).erase j, ∫ x, f k x) * DD (f i) (f j)) := by
  have I := (Bf.pi h).loc (v_locN e.symm)
  --> I : Integrable (fun x => ↑(1 / ‖x i - x j‖) * ∏ i, f i (x i)) volume
  refine ⟨I, ?_⟩
  --> ⊢ ∫ (x : Fin N → Space), … x = … * DD (f i) (f j)
  obtain _ | N := N
  --> f : Fin 0 → Space → ℂ;  h : ∀ (i : Fin 0), Bf (f i);  i j : Fin 0  ⊢ ∫ (x : Fin 0 → Space), … = …
  · exact i.elim0
  --> f : Fin (N + 1) → Space → ℂ;  h : ∀ (i : Fin (N + 1)), Bf (f i);  i j : Fin (N + 1)
  --> ⊢ ∫ (x : Fin (N + 1) → Space), … = …
  obtain ⟨j, rfl⟩ := Fin.exists_succAbove_eq e
  --> j : Fin N;  e : i.succAbove j ≠ i
  --> I : Integrable (fun x => ↑(1 / ‖x i - x (i.succAbove j)‖) * ∏ i, f i (x i)) volume
  --> ⊢ ∫ (x : Fin (N + 1) → Space), (fun x => ↑(1 / ‖x i - x (i.succAbove j)‖) * ∏ k, f k (x k)) x = (∏ k ∈ (univ.erase i).erase (i.succAbove j), ∫ (x : Space), f k x) * DD (f i) (f (i.succAbove j))
  have m := (volume_preserving_piFinSuccAbove (fun _ => Space) i).symm
  --> m : MeasurePreserving (⇑(MeasurableEquiv.piFinSuccAbove (fun x => Space) i).symm) volume volume
  rw [← m.integral_comp', DD, Measure.volume_eq_prod Space Space, integral_prod _ (DD_int (h _) (h _)).1, ← integral_const_mul]
  --> ⊢ ∫ (x : Space × (Fin N → Space)), ↑(1 / ‖(MeasurableEquiv.piFinSuccAbove (fun x => Space) i).symm x i - (MeasurableEquiv.piFinSuccAbove (fun x => Space) i).symm x (i.succAbove j)‖) * ∏ k, f k ((MeasurableEquiv.piFinSuccAbove (fun x => Space) i).symm x k) ∂volume = ∫ (a : Space), … * ∫ (y : Space), ↑(1 / ‖(a, y).1 - (a, y).2‖) * (f i (a, y).1 * f (i.succAbove j) (a, y).2)
  refine (integral_prod _ (m.integrable_comp_of_integrable I)).trans (Icg fun y => ?_)
  --> y : Space
  --> ⊢ ∫ (y_1 : Fin N → Space), ((fun x => ↑(1 / ‖x i - x (i.succAbove j)‖) * ∏ i, f i (x i)) ∘ ⇑…) (y, y_1) = … * ∫ (y_1 : Space), ↑(1 / ‖(y, y_1).1 - (y, y_1).2‖) * (f i (y, y_1).1 * f (i.succAbove j) (y, y_1).2)
  refine (Icg fun x => ?_).trans ((marg1 (fun k => f (i.succAbove k)) (fun z => (1 / ‖y - z‖ : ℝ) * f i y) j).trans (congrArg₂ _ ?_ (Icg fun _ => mul_assoc ..)))
  --> x : Fin N → Space  ⊢ … (y, x) = ↑(1 / ‖y - x j‖) * f i y * ∏ k, f (i.succAbove k) (x k)
  · simp [Fin.prod_univ_succAbove _ i, mul_assoc]
  --> ⊢ ∏ k ∈ univ.erase j, ∫ (x : Space), f (i.succAbove k) x = ∏ k ∈ …, ∫ (x : Space), f k x
  · refine prod_bij (fun k _ => i.succAbove k) (by simp) (by simp) (fun k hk => ?_) (by simp)
    --> k : Fin (N + 1);  hk : k ∈ (univ.erase i).erase (i.succAbove j)
    --> ⊢ ∃ a, ∃ (_ : a ∈ univ.erase j), i.succAbove a = k
    obtain ⟨k, rfl⟩ := Fin.exists_succAbove_eq (ne_of_mem_erase (mem_of_mem_erase hk))
    --> k : Fin N;  hk : i.succAbove k ∈ (univ.erase i).erase (i.succAbove j)
    --> ⊢ ∃ a, ∃ (_ : a ∈ univ.erase j), i.succAbove a = i.succAbove k
    simpa using hk
lemma marg3 {f : Fin N → Space → ℂ} (h : ∀ i, Bf (f i)) (n i) : HC volume (fun x : Fin N → Space => background n (x i) * ∏ k, f k (x k))
    ((∏ k ∈ univ.erase i, ∫ x, f k x) * ∫ x, background n x * f i x) := by
  refine ⟨?_, marg1 f (background n ·) i⟩
  --> ⊢ Integrable (fun x => ↑(background n (x i)) * ∏ k, f k (x k)) volume
  obtain ⟨C, b⟩ := bg_bdd n
  --> C : ℝ;  b : ∀ (r : Space), ‖background n r‖ ≤ C
  have m : Measurable fun x : Fin N → Space => (background n (x i) : ℂ) := by fun_prop
  have I := (Bf.pi h).int (μ := volume)
  --> I : Integrable (fun x => ∏ i, f i (x i)) volume
  exact I.bdd_mul (c := C) m.aestronglyMeasurable (ae_of_all _ fun x => by rw [Complex.norm_real]; /-> x : Fin N → Space  ⊢ ‖background n (x i)‖ ≤ C -/ apply b)
def QQ (V : (Fin N → Space) → ℝ) (ψ : (Fin N → Space) → ℂ) := (∫ x, V x * (ψ x * star (ψ x))).re
def Cl (N up n : ℕ) (b : ℝ) := ∀ ψ, IsState N up ψ → b ≤ energy (coulomb n) ψ
variable {up n : ℕ} {b : ℝ} (H : Cl N up n b)
include H
lemma Cl.real {ψ : (Fin N → Space) → ℝ} (c : ContDiff ℝ (⊤ : ℕ∞) ψ) (s : HasCompactSupport ψ)
    (a : ∀ i j : Fin N, i ≠ j → (i.1 < up ↔ j.1 < up) → ∀ x, ψ (x ∘ Equiv.swap i j) = -ψ x) : b * ∫ x, ψ x ^ 2 ≤ energy (coulomb n) ψ := by
  have cc := c.continuous
  --> cc : Continuous ψ
  by_cases e : ψ = fun _ => 0
  --> e : ψ = fun x => 0
  · simp [e, energy, kinetic]
  --> e : ¬ψ = fun x => 0
  obtain ⟨x, hx⟩ := Function.ne_iff.1 e
  --> x : Fin N → Space;  hx : ψ x ≠ 0
  have p : 0 < ∫ x, ψ x ^ 2 := Continuous.integral_pos_of_hasCompactSupport_nonneg_nonzero (x := x) (by fun_prop) (s.comp_left (g := (· ^ 2)) (by simp)) (fun _ => sq_nonneg _) (by simpa)
  obtain ⟨t, ht⟩ : ∃ t : ℝ, t ^ 2 = (∫ x, ψ x ^ 2)⁻¹ := ⟨_, sq_sqrt (by positivity)⟩
  have := H (fun x => t * ψ x) ⟨by fun_prop, s.mul_left, by simp +contextual [a], by simp [mul_pow, integral_const_mul, ht, p.ne']⟩
  --> this : b ≤ energy (coulomb n) fun x => t * ψ x
  rw [← le_div_iff₀ p]; refine this.trans_eq ?_
  --> ⊢ (energy (coulomb n) fun x => t * ψ x) = energy (coulomb n) ψ / ∫ (x : Fin N → Space), ψ x ^ 2
  simp only [energy, kinetic, fderiv_const_mul (c.differentiable (by simp) _), ContinuousLinearMap.smul_apply, smul_eq_mul, mul_pow, ← mul_sum, mul_left_comm (coulomb _ _), integral_const_mul, ht]; /-> ⊢ 1 / 2 * ((∫ (x : Fin N → Space), ψ x ^ 2)⁻¹ * ∫ (a : Fin N → Space), ∑ i, ∑ i_1, (fderiv ℝ ψ a) (Pi.single i (EuclideanSpace.single i_1 1)) ^ 2) + (∫ (x : Fin N → Space), ψ x ^ 2)⁻¹ * ∫ (a : Fin N → Space), coulomb n a * ψ a ^ 2 = ((1 / 2 * ∫ (x : Fin N → Space), ∑ i, ∑ k, (fderiv ℝ ψ x) (Pi.single i (EuclideanSpace.single k 1)) ^ 2) + ∫ (x : Fin N → Space), coulomb n x * ψ x ^ 2) / ∫ (x : Fin N → Space), ψ x ^ 2 -/ ring
lemma Cl.cx {ψ : (Fin N → Space) → ℂ} (c : ContDiff ℝ (⊤ : ℕ∞) ψ) (s : HasCompactSupport ψ)
    (a : ∀ i j : Fin N, i ≠ j → (i.1 < up ↔ j.1 < up) → ∀ x, ψ (x ∘ Equiv.swap i j) = -ψ x) :
    b * QQ 1 ψ ≤ (∑ i, ∑ k, QQ 1 (fderiv ℝ ψ · (Pi.single i (EuclideanSpace.single k 1)))) / 2 + QQ (coulomb n) ψ := by
  have I {V : (Fin N → Space) → ℝ} (h : LocallyIntegrable V) {ψ : (Fin N → Space) → ℂ} (c : Continuous ψ) (s : HasCompactSupport ψ) (L : ℂ →L[ℝ] ℝ) : Integrable fun x => V x * L (ψ x) ^ 2 :=
    h.integrable_smul_right_of_hasCompactSupport (g := fun x => L (ψ x) ^ 2) (by fun_prop) (s.comp_left (g := (L · ^ 2)) (by simp))
  have E {V : (Fin N → Space) → ℝ} (h : LocallyIntegrable V) {ψ : _ → ℂ} (c : Continuous ψ) (s : HasCompactSupport ψ) :
      QQ V ψ = (∫ x, V x * Complex.reCLM (ψ x) ^ 2) + ∫ x, V x * Complex.imCLM (ψ x) ^ 2 := by
    rw [← integral_add (I h c s _) (I h c s _), ← Complex.ofReal_re (∫ _, _), ← integral_complex_ofReal]
    --> ⊢ QQ V ψ = (∫ (x : Fin N → Space), ↑(V x * Complex.reCLM (ψ x) ^ 2 + V x * Complex.imCLM (ψ x) ^ 2)).re
    exact congrArg _ (Icg fun x => by simp [Complex.mul_conj, Complex.normSq]; /-> x : Fin N → Space  ⊢ ↑(V x) * (↑(ψ x).re * ↑(ψ x).re + ↑(ψ x).im * ↑(ψ x).im) = ↑(V x) * ↑(ψ x).re ^ 2 + ↑(V x) * ↑(ψ x).im ^ 2 -/ ring)
  have o : LocallyIntegrable (1 : (Fin N → Space) → ℝ) := locallyIntegrable_const 1
  have cd (v) : Continuous (fderiv ℝ ψ · v) := (c.continuous_fderiv (by simp)).clm_apply continuous_const
  have K (L : ℂ →L[ℝ] ℝ) := H.real (ψ := fun x => L (ψ x)) (by fun_prop) (s.comp_left L.map_zero) (by simp +contextual [a])
  --> K : ∀ (L : ℂ →L[ℝ] ℝ), b * ∫ (x : Fin N → Space), L (ψ x) ^ 2 ≤ energy (coulomb n) fun x => L (ψ x)
  have D (L : ℂ →L[ℝ] ℝ) (x v) : fderiv ℝ (fun x => L (ψ x)) x v = L (fderiv ℝ ψ x v) :=
    congrArg (· v) (L.hasFDerivAt.comp x (c.differentiable (by simp) x).hasFDerivAt).fderiv
  have J (v L) := I o (cd v) (s.fderiv_apply ℝ v) L
  --> J : ∀ (v : Fin N → Space) (L : ℂ →L[ℝ] ℝ), Integrable (fun x => 1 x * L ((fderiv ℝ ψ x) v) ^ 2) volume
  simp only [E o (cd _) (s.fderiv_apply ℝ _), E o c.continuous s, E (coul_loc n) c.continuous s, sum_add_distrib, Pi.one_apply, one_mul] at J ⊢
  --> J : ∀ (v : Fin N → Space) (L : ℂ →L[ℝ] ℝ), Integrable (fun x => L ((fderiv ℝ ψ x) v) ^ 2) volume
  --> ⊢ (long)
  simp only [energy, kinetic, D] at K
  --> K : ∀ (L : ℂ →L[ℝ] ℝ), … ≤ (1 / 2 * ∫ (x : Fin N → Space), ∑ x_1, ∑ x_2, L ((fderiv ℝ ψ x) (Pi.single x_1 (EuclideanSpace.single x_2 1))) ^ 2) + ∫ (x : Fin N → Space), coulomb n x * L (ψ x) ^ 2
  --> ⊢ (long)
  have S (L : ℂ →L[ℝ] ℝ) : ∫ x, ∑ i, ∑ k, L (fderiv ℝ ψ x (Pi.single i (EuclideanSpace.single k 1))) ^ 2 = _ :=
    (integral_finset_sum _ fun _ _ => integrable_finset_sum _ fun _ _ => J _ _).trans (sum_congr rfl fun _ _ => integral_finset_sum _ fun _ _ => J _ _)
  --> S : ∀ (L : ℂ →L[ℝ] ℝ), ∫ (x : Fin N → Space), ∑ i, ∑ k, L ((fderiv ℝ ψ x) (Pi.single i (EuclideanSpace.single k 1))) ^ 2 = ∑ x, ∑ i, ∫ (a : Fin N → Space), L ((fderiv ℝ ψ a) (Pi.single x (EuclideanSpace.single i 1))) ^ 2
  --> ⊢ (long)
  simp only [S] at K
  --> K : ∀ (L : ℂ →L[ℝ] ℝ), … ≤ (1 / 2 * ∑ x, ∑ i, ∫ (a : Fin N → Space), L ((fderiv ℝ ψ a) (Pi.single x (EuclideanSpace.single i 1))) ^ 2) + …
  --> ⊢ (long)
  linarith [K Complex.reCLM, K Complex.imCLM]
omit H
lemma prod_der {E : Type} [NormedAddCommGroup E] [NormedSpace ℝ E] {f f' : Fin N → E → ℂ} (i v) (x : Fin N → E) (h : HasLineDerivAt ℝ (f i) (f' i (x i)) (x i) v)
    (e : ∀ j ≠ i, f' j = f j) : HasLineDerivAt ℝ (fun x : Fin N → E => ∏ j, f j (x j)) (∏ j, f' j (x j)) x (Pi.single i v) := by
  simp only [HasLineDerivAt, ← mul_prod_erase _ _ (mem_univ i)]
  --> ⊢ HasDerivAt (fun t => f i ((x + t • Pi.single i v) i) * ∏ j ∈ univ.erase i, f j ((x + t • Pi.single i v) j)) (f' i (x i) * ∏ j ∈ univ.erase i, f' j (x j)) 0
  exact (HasDerivAt.mul_const h (∏ j ∈ univ.erase i, f' j (x j))).congr_of_eventuallyEq (.of_forall fun t => congrArg₂ _ (by simp) (prod_congr rfl fun j hj => by simp [ne_of_mem_erase hj, e]))
variable {ι : Type} [Fintype ι] [DecidableEq ι]
def sig (φ : ι → Space → ℂ) (x x' r) := φ x r * star (φ x' r)
set_option maxHeartbeats 600000 in
theorem Cl.rdm (H : Cl N up n b) {C : (Fin N → ι) → ℂ} {c m1 m2} (R : RDM C c m1 m2) (a : ∀ i j : Fin N, i ≠ j → (i.1 < up ↔ j.1 < up) → ∀ x, C (x ∘ Equiv.swap i j) = -C x)
    {F : Option (Fin 3) → ι → ℕ → Space → ℂ} {φ : Option (Fin 3) → ι → Space → ℂ} (A : ∀ o x, Apx volume (F o x) (φ o x)) (B : ∀ o x, Bf (φ o x))
    (sm : ∀ x m, ContDiff ℝ (⊤ : ℕ∞) (F none x m)) (de : ∀ k x m r, HasLineDerivAt ℝ (F none x m) (F (some k) x m r) r (EuclideanSpace.single k 1))
    (O : ∀ x x', ∫ r, sig (φ none) x x' r = dl x x') :
    b ≤ (∑ k, (∑ x, ∑ x', m1 x x' * ∫ r, sig (φ (some k)) x x' r).re) / 2 + (∑ x, ∑ x', ∑ y, ∑ y', m2 x x' y y' * DD (sig (φ none) x x') (sig (φ none) y y')).re / 2
      - (∑ x, ∑ x', m1 x x' * ∫ r, background n r * sig (φ none) x x' r).re + (rho * ∫ y in cube 0 (6.448 * n), background n y) / 2 := by
  have AA (o : Fin N → Option (Fin 3)) := Apx.sum univ fun X : Fin N → ι => (Apx.pi fun i => A (o i) (X i)).smul (C X)
  --> AA : ∀ (o : Fin N → Option (Fin 3)), Apx (Measure.pi fun x => volume) (fun n x => ∑ i, C i * ∏ i_1, F (o i_1) (i i_1) n (x i_1)) fun x => ∑ i, C i * ∏ i_1, φ (o i_1) (i i_1) (x i_1)
  have L (o : Fin N → Option (Fin 3)) {V} (h : LocallyIntegrable V volume) : Tendsto (fun m => QQ V fun r => ∑ X, C X * ∏ i, F (o i) (X i) m (r i)) atTop
    (𝓝 (QQ V fun r => ∑ X, C X * ∏ i, φ (o i) (X i) (r i))) := (Complex.continuous_re.tendsto _).comp ((AA o).mul.lim h)
  have o : LocallyIntegrable (1 : (Fin N → Space) → ℝ) := locallyIntegrable_const 1
  let ψ (o : Fin N → Option (Fin 3)) (r : Fin N → Space) := ∑ X, C X * ∏ i, φ (o i) (X i) (r i)
  let oo (i : Fin N) (k : Fin 3) (j) := if j = i then some k else none
  have K : b * QQ 1 (ψ fun _ => none) ≤ (∑ i, ∑ k, QQ 1 (ψ (oo i k))) / 2 + QQ (coulomb n) (ψ fun _ => none) := by
    refine le_of_tendsto_of_tendsto' ((L (fun _ => none) o).const_mul b) (((tendsto_finset_sum _ fun i _ => tendsto_finset_sum _ fun k _ => L (oo i k) o).div_const 2).add (L (fun _ => none) (coul_loc n))) fun m => ?_
    --> m : ℕ
    --> ⊢ (b * QQ 1 fun r => ∑ X, C X * ∏ i, F none (X i) m (r i)) ≤ (∑ c, ∑ c_1, QQ 1 fun r => ∑ X, C X * ∏ i, F (oo c c_1 i) (X i) m (r i)) / 2 + QQ (coulomb n) fun r => ∑ X, C X * ∏ i, F none (X i) m (r i)
    have s : ContDiff ℝ (⊤ : ℕ∞) fun r : Fin N → Space => ∑ X, C X * ∏ i, F none (X i) m (r i) :=
      .sum fun X _ => contDiff_const.mul (contDiff_prod fun i _ => by fun_prop)
    refine (H.cx s ((AA fun _ => none).cs m) fun i j e u r => ?_).trans_eq (congrArg (· / 2 + _) (sum_congr rfl fun i _ => sum_congr rfl fun k _ => congrArg (QQ 1) (funext fun r => ?_)))
    --> i j : Fin N;  e : i ≠ j;  u : ↑i < up ↔ ↑j < up;  r : Fin N → Space
    --> ⊢ ∑ X, C X * ∏ i_1, F none (X i_1) m ((r ∘ ⇑(Equiv.swap i j)) i_1) = -∑ X, C X * ∏ i, F none (X i) m (r i)
    · rw [← sum_neg_distrib]; symm
      --> ⊢ ∑ x, -(C x * ∏ i, F none (x i) m (r i)) = ∑ X, C X * ∏ i_1, F none (X i_1) m ((r ∘ ⇑(Equiv.swap i j)) i_1)
      refine Fintype.sum_equiv ((Equiv.swap i j).arrowCongr (.refl _)) _ _ fun X => ?_
      --> X : Fin N → ι
      --> ⊢ -(C X * ∏ i, F none (X i) m (r i)) = C ((Equiv.arrowCongr (Equiv.swap i j) (Equiv.refl ι)) X) * ∏ i_1, F none ((Equiv.arrowCongr (Equiv.swap i j) (Equiv.refl ι)) X i_1) m ((r ∘ ⇑(Equiv.swap i j)) i_1)
      rw [← neg_mul, ← a i j e u, ← Equiv.prod_comp (Equiv.swap i j)]; /-> ⊢ C (X ∘ ⇑(Equiv.swap i j)) * ∏ i_1, F none (X ((Equiv.swap i j) i_1)) m (r ((Equiv.swap i j) i_1)) = … -/ rfl
    --> i : Fin N;  x✝¹ : i ∈ univ;  k : Fin 3;  x✝ : k ∈ univ;  r : Fin N → Space
    --> ⊢ (fderiv ℝ (fun r => …) r) (Pi.single i (EuclideanSpace.single k 1)) = ∑ X, C X * ∏ i_1, F (oo i k i_1) (X i_1) m (r i_1)
    · refine ((s.differentiable (by simp) r).hasFDerivAt.hasLineDerivAt _).unique (HasDerivAt.fun_sum fun X _ => .const_mul _ ?_)
      --> X : Fin N → ι;  x✝ : X ∈ univ
      --> ⊢ HasDerivAt (fun t => ∏ i_1, F none (X i_1) m ((r + t • Pi.single i (EuclideanSpace.single k 1)) i_1)) (∏ i_1, F (oo i k i_1) (X i_1) m (r i_1)) 0
      exact prod_der (f := fun j => F none (X j) m) (f' := fun j => F (oo i k j) (X j) m) i _ r (by simp [oo, de]) (by simp +contextual [oo])
  --> K : b * QQ 1 (ψ fun x => none) ≤ (∑ i, ∑ k, QQ 1 (ψ (oo i k))) / 2 + QQ (coulomb n) (ψ fun x => none)
  have E (o r) : ψ o r * star (ψ o r) = ∑ X : (Fin N → ι) × (Fin N → ι), C X.1 * star (C X.2) * ∏ i, sig (φ (o i)) (X.1 i) (X.2 i) (r i) := by
    simp only [ψ, star_sum, sum_mul_sum, Fintype.sum_prod_type, sig, prod_mul_distrib, star_mul', star_prod, mul_mul_mul_comm (C _) (∏ _, _)]
  have BB (o : Fin N → Option (Fin 3)) (X : (Fin N → ι) × (Fin N → ι)) (i) : Bf (sig (φ (o i)) (X.1 i) (X.2 i)) := (B ..).mul (B ..)
  have I0 (o : Fin N → Option (Fin 3)) (X : (Fin N → ι) × (Fin N → ι)) : HC volume (fun r : Fin N → Space => ∏ i, sig (φ (o i)) (X.1 i) (X.2 i) (r i)) (∏ i, ∫ r, sig (φ (o i)) (X.1 i) (X.2 i) r) := ⟨(Bf.pi (BB o X)).int, integral_fintype_prod_volume_eq_prod _⟩
  have Q1 (o) : QQ 1 (ψ o) = _ := congrArg Complex.re ((HC.sum univ fun X _ => (I0 o X).smul (C X.1 * star (C X.2))).eq fun r => by rw [E]; /-> o : Fin N → Option (Fin 3);  r : Fin N → Space  ⊢ ↑(1 r) * ∑ X, C X.1 * star (C X.2) * ∏ i, sig (φ (o i)) (X.1 i) (X.2 i) (r i) = ∑ i, C i.1 * star (C i.2) * ∏ i_1, sig (φ (o i_1)) (i.1 i_1) (i.2 i_1) (r i_1) -/ simp)
  --> Q1 : ∀ (o : Fin N → Option (Fin 3)), QQ 1 (ψ o) = (∑ i, C i.1 * star (C i.2) * ∏ i_1, ∫ (r : Space), sig (φ (o i_1)) (i.1 i_1) (i.2 i_1) r).re
  have I1 (X : (Fin N → ι) × (Fin N → ι)) (i) := marg3 (f := fun i => sig (φ none) (X.1 i) (X.2 i)) (BB (fun _ => none) X) n i
  --> I1 : ∀ (X : (Fin N → ι) × (Fin N → ι)) (i : Fin N), HC volume (fun x => ↑(background n (x i)) * ∏ k, sig (φ none) (X.1 k) (X.2 k) (x k)) ((∏ k ∈ univ.erase i, ∫ (x : Space), sig (φ none) (X.1 k) (X.2 k) x) * ∫ (x : Space), ↑(background n x) * sig (φ none) (X.1 i) (X.2 i) x)
  have ce := @coul_eq N n
  --> ce : ∀ (x : Fin N → Space), coulomb n x = (∑ i, ∑ j ∈ univ.erase i, 1 / ‖x i - x j‖) / 2 - ∑ i, background n (x i) + (rho * ∫ (y : Space) in cube 0 (6.448 * ↑n), background n y) / 2
  generalize (rho * ∫ y in cube 0 (6.448 * n), background n y) / 2 = e0 at *
  --> e0 : ℝ;  ce : ∀ (x : Fin N → Space), coulomb n x = … + e0
  --> ⊢ b ≤ (∑ k, (∑ x, ∑ x', m1 x x' * ∫ (r : Space), sig (φ (some k)) x x' r).re) / 2 + (∑ x, ∑ x', ∑ y, ∑ y', m2 x x' y y' * DD (sig (φ none) x x') (sig (φ none) y y')).re / 2 - (∑ x, ∑ x', m1 x x' * ∫ (r : Space), ↑(background n r) * sig (φ none) x x' r).re + e0
  have Q2 : QQ (coulomb n) (ψ fun _ => none) = _ := congrArg Complex.re ((HC.sum univ fun X _ => ((((HC.sum univ fun i _ => .sum (univ.erase i) fun j hj =>
    marg2 (BB (fun _ => none) X) (ne_of_mem_erase hj)).smul 2⁻¹).sub (.sum univ fun i _ => I1 X i)).add ((I0 (fun _ => none) X).smul e0)).smul (C X.1 * star (C X.2))).eq fun r => by
      --> r : Fin N → Space
      --> ⊢ ↑(coulomb n r) * (ψ (fun x => none) r * star (ψ (fun x => none) r)) = ∑ i, C i.1 * star (C i.2) * (2⁻¹ * ∑ i_1, ∑ i_2 ∈ univ.erase i_1, ↑(1 / ‖r i_1 - r i_2‖) * ∏ k, sig (φ none) (i.1 k) (i.2 k) (r k) - ∑ i_1, ↑(background n (r i_1)) * ∏ k, sig (φ none) (i.1 k) (i.2 k) (r k) + ↑e0 * ∏ i_1, sig (φ none) (i.1 i_1) (i.2 i_1) (r i_1))
      rw [E, mul_sum]; refine sum_congr rfl fun X _ => ?_
      --> X : (Fin N → ι) × (Fin N → ι);  x✝ : X ∈ univ
      --> ⊢ ↑(coulomb n r) * (C X.1 * star (C X.2) * ∏ i, sig (φ none) (X.1 i) (X.2 i) (r i)) = C X.1 * star (C X.2) * (2⁻¹ * ∑ i, ∑ i_1 ∈ univ.erase i, ↑(1 / ‖r i - r i_1‖) * ∏ k, sig (φ none) (X.1 k) (X.2 k) (r k) - ∑ i, ↑(background n (r i)) * ∏ k, sig (φ none) (X.1 k) (X.2 k) (r k) + ↑e0 * ∏ i, sig (φ none) (X.1 i) (X.2 i) (r i))
      simp only [← sum_mul, ce]; push_cast; /-> ⊢ ((∑ x, ∑ x_1 ∈ univ.erase x, 1 / ↑‖r x - r x_1‖) / 2 - ∑ i, ↑(background n (r i)) + ↑e0) * … = C X.1 * star (C X.2) * (2⁻¹ * ((∑ x, ∑ x_1 ∈ univ.erase x, 1 / ↑‖r x - r x_1‖) * …) - (∑ i, ↑(background n (r i))) * ∏ i, sig (φ none) (X.1 i) (X.2 i) (r i) + ↑e0 * ∏ i, sig (φ none) (X.1 i) (X.2 i) (r i)) -/ ring)
  have Q3 (k) : ∑ i, QQ 1 (ψ (oo i k)) = (c * ∑ x, ∑ x', m1 x x' * ∫ r, sig (φ (some k)) x x' r).re := by
    simp only [Q1, ← Complex.re_sum]
    --> ⊢ (∑ i, ∑ i_1, C i_1.1 * star (C i_1.2) * ∏ i_2, ∫ (r : Space), sig (φ (oo i k i_2)) (i_1.1 i_2) (i_1.2 i_2) r).re = …
    rw [← R.r1, sum_comm]; simp only [mul_sum]; congr! 4 with X _ i hi
    --> X : (Fin N → ι) × (Fin N → ι);  a✝ : X ∈ univ;  i : Fin N;  hi : i ∈ univ
    --> ⊢ ∏ i_1, ∫ (r : Space), sig (φ (oo i k i_1)) (X.1 i_1) (X.2 i_1) r = (∏ k ∈ univ.erase i, dl (X.1 k) (X.2 k)) * ∫ (r : Space), sig (φ (some k)) (X.1 i) (X.2 i) r
    rw [← prod_erase_mul _ _ hi]; /-> ⊢ (∏ x ∈ univ.erase i, ∫ (r : Space), sig (φ (oo i k x)) (X.1 x) (X.2 x) r) * ∫ (r : Space), sig (φ (oo i k i)) (X.1 i) (X.2 i) r = … -/ exact congrArg₂ _ (prod_congr rfl (by simp +contextual [oo, O])) (by simp [oo])
  rw [sum_comm, Q2, Q1] at K
  simp only [Q3, O, mul_add, mul_sub, sum_add_distrib, sum_sub_distrib, mul_left_comm (C _ * _) 2⁻¹, mul_left_comm (C _ * _) e0, ← mul_sum, R.r0] at K
  rw [R.r1 fun x x' => ∫ r, background n r * sig (φ none) x x' r, R.r2 fun x x' y y' => DD (sig (φ none) x x') (sig (φ none) y y')] at K
  --> K : b * (↑c).re ≤ (∑ x, (↑c * ∑ x_1, ∑ x', m1 x_1 x' * ∫ (r : Space), sig (φ (some x)) x_1 x' r).re) / 2 + ((2⁻¹ * (↑c * ∑ x, ∑ x', ∑ y, ∑ y', m2 x x' y y' * DD (sig (φ none) x x') (sig (φ none) y y')) - ↑c * ∑ x, ∑ x', m1 x x' * ∫ (r : Space), ↑(background n r) * sig (φ none) x x' r) + ↑e0 * ↑c).re
  simp only [Complex.add_re, Complex.sub_re, Complex.re_ofReal_mul, Complex.ofReal_re, inv_mul_eq_div, Complex.div_ofNat_re, ← mul_sum] at K
  --> K : b * c ≤ (c * ∑ i, (∑ x, ∑ x', m1 x x' * ∫ (r : Space), sig (φ (some i)) x x' r).re) / 2 + (c * (∑ x, …).re / 2 - c * (∑ x, …).re + e0 * c)
  exact le_of_mul_le_mul_left (by linarith) R.c0

def bgf (n : ℕ) : Space → ℂ := (cube 0 (6.448 * n)).indicator fun _ => rho
lemma bgf_bf (n) : Bf (bgf n) := ⟨measurable_const.indicator (cube_meas ..), ⟨_, fun _ => norm_indicator_le_norm_self ..⟩, .intro (cube_cpt ..) fun _ h => Set.indicator_of_notMem h _⟩
lemma DD_comm (f g) : DD f g = DD g f := (integral_prod_swap _).symm.trans (Icg fun p => by simp [norm_sub_rev, mul_comm])
lemma DD_bg (n) {f} (h : Bf f) : DD f (bgf n) = ∫ r, background n r * f r := by
  refine (integral_prod _ (DD_int h (bgf_bf n)).1).trans (Icg fun r => ?_)
  --> r : Space
  --> ⊢ ∫ (y : Space), ↑(1 / ‖(r, y).1 - (r, y).2‖) * (f (r, y).1 * bgf n (r, y).2) = ↑(background n r) * f r
  rw [bg_eq, ← integral_const_mul, ← integral_complex_ofReal, ← integral_mul_const, ← integral_indicator (cube_meas ..)]
  --> ⊢ … = ∫ (x : Space), (cube 0 (6.448 * ↑n)).indicator (fun a => ↑(rho * (1 / ‖r - a‖)) * f r) x ∂volume
  refine Icg fun y => ?_
  --> y : Space  ⊢ … = (cube 0 (6.448 * ↑n)).indicator … y
  simp only [bgf, Set.indicator]; split_ifs <;> simp; /-> h✝ : y ∈ cube 0 (6.448 * ↑n)  ⊢ (↑‖r - y‖)⁻¹ * (f r * ↑rho) = ↑rho * (↑‖r - y‖)⁻¹ * f r -/ ring
lemma DD_expand (n) {f : ι → ι → Space → ℂ} (h : ∀ x x', Bf (f x x')) (m : ι → ι → ℂ) :
    DD (fun r => ∑ x, ∑ x', m x x' * f x x' r + -1 * bgf n r) (fun r => ∑ x, ∑ x', m x x' * f x x' r + -1 * bgf n r) =
    ∑ x, ∑ x', ∑ y, ∑ y', m x x' * m y y' * DD (f x x') (f y y') - 2 * (∑ x, ∑ x', m x x' * ∫ r, background n r * f x x' r) + (rho * ∫ y in cube 0 (6.448 * n), background n y : ℝ) := by
  have L {g} (b : Bf g) : DD g (fun r => ∑ x, ∑ x', m x x' * f x x' r + -1 * bgf n r) = _ :=
    ((HC.sum univ fun x _ => .sum univ fun x' _ => (DD_int b (h x x')).smul (m x x')).sub (DD_int b (bgf_bf n))).eq fun p => by
      --> g : Space → ℂ;  b : Bf g;  p : Space × Space
      --> ⊢ ↑(1 / ‖p.1 - p.2‖) * (g p.1 * … p.2) = ∑ i, ∑ i_1, m i i_1 * (↑(1 / ‖p.1 - p.2‖) * (g p.1 * f i i_1 p.2)) - ↑(1 / ‖p.1 - p.2‖) * (g p.1 * bgf n p.2)
      simp only [mul_add, mul_sum, mul_left_comm (m _ _)]; /-> ⊢ ∑ x, ∑ i, ↑(1 / ‖p.1 - p.2‖) * (g p.1 * (m x i * f x i p.2)) + ↑(1 / ‖p.1 - p.2‖) * (g p.1 * (-1 * bgf n p.2)) = ∑ x, ∑ x_1, ↑(1 / ‖p.1 - p.2‖) * (g p.1 * (m x x_1 * f x x_1 p.2)) - … -/ ring
  --> L : ∀ {g : Space → ℂ}, Bf g → (DD g fun r => ∑ x, ∑ x', m x x' * f x x' r + -1 * bgf n r) = ∑ i, ∑ i_1, m i i_1 * DD g (f i i_1) - DD g (bgf n)
  have : ∫ r, background n r * bgf n r = (rho * ∫ y in cube 0 (6.448 * n), background n y : ℝ) := by
    rw [← integral_const_mul, ← integral_complex_ofReal, ← integral_indicator (cube_meas ..)]
    --> ⊢ … = ∫ (x : Space), (cube 0 (6.448 * ↑n)).indicator (fun x => ↑(rho * background n x)) x ∂volume
    simp [bgf, Set.indicator, mul_comm]
  rw [L (.add (.sum _ fun _ => .sum _ fun _ => (h ..).smul _) ((bgf_bf n).smul _))]
  --> ⊢ ∑ i, ∑ i_1, m i i_1 * DD (fun x => ∑ i, ∑ i_2, m i i_2 * f i i_2 x + -1 * bgf n x) (f i i_1) - DD (fun x => ∑ i, ∑ i_1, m i i_1 * f i i_1 x + -1 * bgf n x) (bgf n) = …
  simp only [DD_comm (fun _ => _ + _), L (h ..), L (bgf_bf n), DD_comm (bgf n) (f _ _), DD_bg n (h ..), DD_bg n (bgf_bf n), this, mul_sub, sum_sub_distrib, two_mul]
  simp only [mul_sum, mul_assoc]; ring
lemma DD_le {f} (h : Bf f) {P : Fin 3 → Space → ℂ} (hP : ∀ j, Bf (P j)) (e : ∀ k, FT f k = ∑ j, -(k j * Complex.I) * FT (P j) k) :
    ‖DD f f‖ ≤ 4 * π * ∑ j, ∫ x, ‖P j x‖ ^ 2 := by
  have pl (j) := planch (hP j).int (by simpa [sq] using (((hP j).mul (hP j)).int (μ := volume)).norm)
  --> pl : ∀ (j : Fin 3), Integrable (fun x => ‖FT (P j) x‖ ^ 2) volume ∧ ∫ (k : Space), ‖FT (P j) k‖ ^ 2 ≤ (2 * π) ^ 3 * ∫ (x : Space), ‖P j x‖ ^ 2
  let H (k) := ∑ j, ‖FT (P j) k‖ ^ 2
  have iH : Integrable H := integrable_finset_sum _ fun j _ => (pl j).1
  have b (k) : ‖FT f k‖ ^ 2 ≤ ‖k‖ ^ 2 * H k := by
    grw [e, norm_sum_le, EuclideanSpace.norm_sq_eq, ← sum_mul_sq_le_sq_mul_sq]; /-> ⊢ (∑ i, ‖-(↑(k.ofLp i) * Complex.I) * FT (P i) k‖) ^ 2 ≤ (∑ i, ‖k.ofLp i‖ * ‖FT (P i) k‖) ^ 2 -/ simp
  have I := (DD_int h h).1
  --> I : Integrable (fun p => ↑(1 / ‖p.1 - p.2‖) * (f p.1 * f p.2)) volume
  have T : Tendsto (fun t : ℝ => ∫ p : Space × Space, vr t⁻¹ t (p.1 - p.2) * (f p.1 * f p.2)) atTop (𝓝 (DD f f)) := by
    have ne : ∀ᵐ p : Space × Space, p.1 - p.2 ≠ 0 := (quasiMeasurePreserving_sub volume volume).ae (Measure.ae_ne _ 0)
    refine tendsto_integral_filter_of_dominated_convergence _ ((eventually_ge_atTop 1).mono fun t ht => ((h.two h).loc ((spec_vr (by positivity) t).cont.comp continuous_sub).locallyIntegrable).1)
      ((eventually_ge_atTop 1).mono fun t ht => ne.mono fun p hp => ?_) I.norm (ne.mono fun p hp => .mul_const _ (.ofReal ?_))
    --> t : ℝ;  ht : 1 ≤ t;  p : Space × Space;  hp : p.1 - p.2 ≠ 0
    --> ⊢ ‖↑(vr t⁻¹ t (p.1 - p.2)) * (f p.1 * f p.2)‖ ≤ ‖↑(1 / ‖p.1 - p.2‖) * (f p.1 * f p.2)‖
    · simp only [norm_mul]; gcongr ?_ * _
      --> ⊢ ‖↑(vr t⁻¹ t (p.1 - p.2))‖ ≤ ‖↑(1 / ‖p.1 - p.2‖)‖
      rw [Complex.norm_of_nonneg (vr_nn ..), Complex.norm_of_nonneg (by positivity), v_split (b := t⁻¹) (by positivity) hp, vs_split ((inv_le_one_of_one_le₀ ht).trans ht) hp]
      --> ⊢ vr t⁻¹ t (p.1 - p.2) ≤ vr 0 t⁻¹ (p.1 - p.2) + (vr t⁻¹ t (p.1 - p.2) + vs t (p.1 - p.2))
      linarith [vr_nn 0 t⁻¹ (p.1 - p.2), vs_nn t (p.1 - p.2)]
    --> p : Space × Space;  hp : p.1 - p.2 ≠ 0
    --> ⊢ Tendsto (fun n => vr n⁻¹ n (p.1 - p.2)) atTop (𝓝 (1 / ‖p.1 - p.2‖))
    · rw [inv_norm]; refine .const_mul _ ?_
      --> ⊢ Tendsto (fun n => ∫ (t : ℝ) in Set.Ioc n⁻¹ n, gs t (p.1 - p.2)) atTop (𝓝 (∫ (t : ℝ) in Set.Ioi 0, gs t (p.1 - p.2)))
      generalize p.1 - p.2 = x at *
      --> x : Space;  hp : x ≠ 0
      --> ⊢ Tendsto (fun n => ∫ (t : ℝ) in Set.Ioc n⁻¹ n, gs t x) atTop (𝓝 (∫ (t : ℝ) in Set.Ioi 0, gs t x))
      have : Integrable (gs · x) := by simpa only [gs_comm] using integrable_exp_neg_mul_sq (b := ‖x‖ ^ 2) (by positivity)
      refine (((aecover_Ioi_of_Ioi tendsto_inv_atTop_zero).inter (aecover_Iic tendsto_id)).integral_tendsto_of_countably_generated this.restrict).congr' ((eventually_gt_atTop 0).mono fun t ht => ?_)
      --> t : ℝ;  ht : 0 < t
      --> ⊢ ∫ (x_1 : ℝ) in Set.Ioi t⁻¹ ∩ Set.Iic (id t), gs x_1 x ∂volume.restrict (Set.Ioi 0) = … t
      exact congrArg (integral · _) (Measure.restrict_restrict_of_subset fun s hs => (inv_pos.2 ht).trans hs.1)
  refine le_of_tendsto T.norm ((eventually_ge_atTop 1).mono fun t ht => ?_)
  --> t : ℝ;  ht : 1 ≤ t
  --> ⊢ ‖∫ (p : Space × Space), ↑(vr t⁻¹ t (p.1 - p.2)) * (f p.1 * f p.2)‖ ≤ 4 * π * ∑ j, ∫ (x : Space), ‖P j x‖ ^ 2
  have t0 : 0 < t⁻¹ := by positivity
  erw [(spec_vr t0.le t).bil h.int h.int]
  --> ⊢ ‖∫ (k : Space), ↑(vh t⁻¹ t k) * (FM volume f k * FM volume f (-k))‖ ≤ 4 * π * ∑ j, ∫ (x : Space), ‖P j x‖ ^ 2
  refine (norm_integral_le_of_norm_le ((iH.add iH.comp_neg).div_const (4 * π ^ 2)) ((Measure.ae_ne _ 0).mono fun k hk => ?_)).trans ?_
  --> k : Space;  hk : k ≠ 0
  --> ⊢ ‖↑(vh t⁻¹ t k) * (FM volume f k * FM volume f (-k))‖ ≤ (H + fun t => H (-t)) k / (4 * π ^ 2)
  · have := b (-k); rw [norm_neg] at this
    --> this : ‖FT f (-k)‖ ^ 2 ≤ ‖k‖ ^ 2 * H (-k)
    have q : ‖FT f k‖ * ‖FT f (-k)‖ ≤ ‖k‖ ^ 2 * (H k + H (-k)) / 2 := by linarith [b k, sq_nonneg (‖FT f k‖ - ‖FT f (-k)‖)]
    rw [norm_mul, norm_mul, Complex.norm_of_nonneg (vh_nn t0.le ..), vh_eq t0 ((inv_le_one_of_one_le₀ ht).trans ht) hk]
    --> ⊢ (gs (2 * t)⁻¹ k - gs (2 * t⁻¹)⁻¹ k) / (2 * π ^ 2 * ‖k‖ ^ 2) * (‖FM volume f k‖ * ‖FM volume f (-k)‖) ≤ …
    grw [sub_le_self _ (gs_pos ..).le, gs_le, q]; apply le_of_eq; simp only [Pi.add_apply]; field_simp; /-> ⊢ (H k + H (-k)) * 4 = 2 ^ 2 * (H k + H (-k)) -/ ring
  --> ⊢ ∫ (x : Space), (H + fun t => H (-t)) x / (4 * π ^ 2) ≤ 4 * π * ∑ j, ∫ (x : Space), ‖P j x‖ ^ 2
  rw [integral_div, integral_add' iH iH.comp_neg, integral_neg_eq_self, ← two_mul, integral_finset_sum _ fun j _ => (pl j).1]
  --> ⊢ (2 * ∑ i, ∫ (a : Space), ‖FT (P i) a‖ ^ 2) / (4 * π ^ 2) ≤ 4 * π * ∑ j, ∫ (x : Space), ‖P j x‖ ^ 2
  grw [sum_le_sum fun j _ => (pl j).2, ← mul_sum]; apply le_of_eq; field_simp; /-> ⊢ 2 ^ 4 * ∑ x, ∫ (x_1 : Space), ‖P x x_1‖ ^ 2 = (∑ x, ∫ (x_1 : Space), ‖P x x_1‖ ^ 2) * 4 ^ 2 -/ ring
end Jel
end

/-! Part U4 -/
noncomputable section
set_option maxRecDepth 512
namespace Jel
open MeasureTheory Filter Topology Real Finset
open scoped RealInnerProductSpace
variable {η : ℝ} {N : ℕ} {c c' : ℤ → ℕ → ℂ}
def pw (η : ℝ) (c : ℤ → ℕ → ℂ) (s : ℝ) : ℂ := ∑ a ∈ range 4, c ⌊s / η⌋ a * (Int.fract (s / η) : ℝ) ^ a
def Sup (N : ℕ) (c : ℤ → ℕ → ℂ) := ∀ (n : ℤ) a, n < 0 ∨ N ≤ n → c n a = 0
lemma Sup.z (h : Sup N c) (e0 : 0 < η) {s} (e : s < 0 ∨ N * η ≤ s) : pw η c s = 0 :=
  sum_eq_zero fun a _ => by rw [h _ _ (by simpa [Int.floor_lt, Int.le_floor, div_lt_iff₀ e0, le_div_iff₀ e0] using e), zero_mul]
lemma pow01 {t : ℝ} (h : t ∈ Set.Ico 0 1) (a : ℕ) : ‖(t : ℂ) ^ a‖ ≤ 1 := by
  rw [norm_pow, Complex.norm_of_nonneg h.1]; /-> ⊢ t ^ a ≤ 1 -/ exact pow_le_one₀ h.1 h.2.le
lemma Sup.bf (h : Sup N c) (e0 : 0 < η) : Bf (pw η c) := by
  refine ⟨Finset.measurable_sum _ fun a _ => .mul ((measurable_of_countable (c · a)).comp (Measurable.floor (by fun_prop))) ((Measurable.fract (by fun_prop)).complex_ofReal.pow_const _),
    ⟨∑ a ∈ range 4, (∑ n ∈ Ico (0 : ℤ) N, ‖c n a‖) * 1, fun s => norm_sum_le_of_le _ fun a _ => norm_mul_le_of_le ?_ (pow01 ⟨Int.fract_nonneg _, Int.fract_lt_one _⟩ _)⟩,
    .intro (isCompact_Icc (a := 0) (b := N * η)) fun s hs => h.z e0 (by grind)⟩
  --> s : ℝ;  a : ℕ;  x✝ : a ∈ range 4  ⊢ ‖c ⌊s / η⌋ a‖ ≤ ∑ n ∈ Ico 0 ↑N, ‖c n a‖
  by_cases e : ⌊s / η⌋ ∈ Ico (0 : ℤ) N
  --> e : ⌊s / η⌋ ∈ Ico 0 ↑N
  · exact single_le_sum (f := (‖c · a‖)) (by simp) e
  --> e : ⌊s / η⌋ ∉ Ico 0 ↑N
  · rw [h _ _ (by grind), norm_zero]; /-> ⊢ 0 ≤ ∑ n ∈ Ico 0 ↑N, ‖c n a‖ -/ positivity
lemma cell_ex (e0 : 0 < η) (s : ℝ) : ∃ n : ℤ, ∃ t ∈ Set.Ico 0 1, s = (n + t) * η :=
  ⟨⌊s / η⌋, Int.fract (s / η), ⟨Int.fract_nonneg _, Int.fract_lt_one _⟩, by simp [e0.ne']⟩
lemma pw_at (e0 : 0 < η) (n : ℤ) {t} (h : t ∈ Set.Ico 0 1) : pw η c ((n + t) * η) = ∑ a ∈ range 4, c n a * (t : ℂ) ^ a := by
  simp [pw, e0.ne', Int.fract_eq_self.2 h, Int.floor_eq_zero_iff.2 h]
lemma pw_atN (e0 : 0 < η) (n : ℕ) {t} (h : t ∈ Set.Ico 0 1) : pw η c ((n + t) * η) = ∑ a ∈ range 4, c n a * (t : ℂ) ^ a := pw_at e0 n h
lemma cellint {E} [NormedAddCommGroup E] [NormedSpace ℝ E] (e0 : 0 < η) {f : ℝ → E} (i : Integrable f) (z : ∀ s, s < 0 ∨ N * η ≤ s → f s = 0) :
    ∫ s, f s = η • ∑ n ∈ range N, ∫ t in Set.Ico 0 1, f ((n + t) * η) := by
  simp only [smul_sum, integral_Ico_eq_integral_Ioc, ← intervalIntegral.integral_of_le zero_le_one, intervalIntegral.integral_comp_add_left fun t => f (t * η), intervalIntegral.smul_integral_comp_mul_right]
  --> ⊢ ∫ (s : ℝ), f s = ∑ x ∈ range N, ∫ (s : ℝ) in (↑x + 0) * η..(↑x + 1) * η, f s
  rw [← setIntegral_eq_integral_of_forall_compl_eq_zero (s := Set.Ico 0 (N * η)) fun s _ => z s (by grind), integral_Ico_eq_integral_Ioc, ← intervalIntegral.integral_of_le (by positivity)]
  --> ⊢ ∫ (x : ℝ) in 0..↑N * η, f x = ∑ x ∈ range N, ∫ (s : ℝ) in (↑x + 0) * η..(↑x + 1) * η, f s
  simpa using (intervalIntegral.sum_integral_adjacent_intervals (a := fun n => n * η) (n := N) fun _ _ => i.intervalIntegrable).symm
lemma Bf.ci {f g : ℝ → ℂ} (h : Bf f) (c : Continuous g) : Integrable fun s => f s * g s :=
  IntegrableOn.integrable_of_forall_notMem_eq_zero (h.int.integrableOn.mul_continuousOn c.continuousOn h.s) fun x e => by simp [image_eq_zero_of_notMem_tsupport e]
lemma Sup.int0 (h : Sup N c) (e0 : 0 < η) {g : ℝ → ℂ} (cg : Continuous g) : ∫ s, pw η c s * g s = η * ∑ n ∈ range N, ∫ t in (0 : ℝ)..1, (∑ a ∈ range 4, c n a * t ^ a) * g ((n + t) * η) := by
  rw [cellint (N := N) e0 ((h.bf e0).ci cg) fun s e => by simp [h.z e0 e]]
  --> ⊢ η • ∑ n ∈ range N, ∫ (t : ℝ) in Set.Ico 0 1, pw η c ((↑n + t) * η) * g ((↑n + t) * η) = …
  refine congrArg (_ * ·) (Scg fun n _ => ?_)
  --> n : ℕ;  x✝ : n < N
  --> ⊢ ∫ (t : ℝ) in Set.Ico 0 1, pw η c ((↑n + t) * η) * g ((↑n + t) * η) = ∫ (t : ℝ) in 0..1, (∑ a ∈ range 4, c (↑n) a * ↑t ^ a) * g ((↑n + t) * η)
  rw [intervalIntegral.integral_of_le zero_le_one, ← integral_Ico_eq_integral_Ioc]
  --> ⊢ … = ∫ (t : ℝ) in Set.Ico 0 1, … ∂volume
  exact setIntegral_congr_fun measurableSet_Ico fun t ht => by simp only [pw_atN e0 n ht]
lemma Sup.int (h : Sup N c) (h3 : ∀ n, c n 3 = 0) (e0 : 0 < η) {g : ℝ → ℂ} (cg : Continuous g) :
    ∫ s, pw η c s * g s = η * ∑ n ∈ range N, ∑ a ∈ range 3, c n a * ∫ t in (0 : ℝ)..1, t ^ a * g ((n + t) * η) := by
  rw [h.int0 e0 cg]; refine congrArg _ (Scg fun n _ => ?_)
  --> n : ℕ;  x✝ : n < N  ⊢ ∫ (t : ℝ) in 0..1, (∑ a ∈ range 4, c (↑n) a * ↑t ^ a) * g ((↑n + t) * η) = …
  simp only [sum_range_succ _ 3, h3, zero_mul, add_zero, sum_mul, ← intervalIntegral.integral_const_mul, mul_assoc]
  --> ⊢ ∫ (t : ℝ) in 0..1, ∑ x ∈ range 3, c (↑n) x * (↑t ^ x * g ((↑n + t) * η)) = ∑ x ∈ range 3, ∫ (x_1 : ℝ) in 0..1, c (↑n) x * (↑x_1 ^ x * g ((↑n + x_1) * η))
  exact intervalIntegral.integral_finset_sum fun _ _ => Continuous.intervalIntegrable (by fun_prop) _ _
lemma Sup.tot (h : Sup N c) (h3 : ∀ n, c n 3 = 0) (e0 : 0 < η) : ∫ s, pw η c s = ∑ n ∈ range N, ∑ a ∈ range 3, η / (a + 1) * c n a := by
  refine (Icg (by simp)).trans ((h.int h3 e0 (continuous_const (y := 1))).trans ?_)
  --> ⊢ ↑η * ∑ n ∈ range N, ∑ a ∈ range 3, c (↑n) a * ∫ (t : ℝ) in 0..1, ↑t ^ a * 1 = …
  simp only [mul_one, ← Complex.ofReal_pow, intervalIntegral.integral_ofReal, mul_sum]
  --> ⊢ ∑ x ∈ range N, ∑ i ∈ range 3, ↑η * (c (↑x) i * ↑(∫ (x : ℝ) in 0..1, x ^ i)) = …
  exact Scg fun _ _ => Scg fun _ _ => by simp; /-> x✝² : x✝³ < N;  x✝ : x✝¹ < 3  ⊢ ↑η * (c (↑x✝³) x✝¹ * (↑x✝¹ + 1)⁻¹) = ↑η / (↑x✝¹ + 1) * c (↑x✝³) x✝¹ -/ ring
lemma Sup.nrm (h : Sup N c) (e0 : 0 < η) {g : ℝ → ℝ} (cg : Continuous g) {B : ℕ → ℝ} (b : ∀ n : ℕ, ∀ t ∈ Set.Ico 0 1, ‖pw η c ((n + t) * η)‖ * |g ((n + t) * η)| ≤ B n) :
    Integrable (fun s => ‖pw η c s‖ * |g s|) ∧ ∫ s, ‖pw η c s‖ * |g s| ≤ η * ∑ n ∈ range N, B n := by
  have i : Integrable fun s => ‖pw η c s‖ * |g s| := by simpa using ((h.bf e0).ci (g := (g ·)) (by fun_prop)).norm
  rw [cellint (N := N) e0 i fun s e => by simp [h.z e0 e], smul_eq_mul]
  --> ⊢ … ∧ η * ∑ n ∈ range N, ∫ (t : ℝ) in Set.Ico 0 1, ‖pw η c ((↑n + t) * η)‖ * |g ((↑n + t) * η)| ≤ η * ∑ n ∈ range N, B n
  refine ⟨i, ?_⟩; gcongr with n
  --> n : ℕ;  a✝ : n ∈ range N
  --> ⊢ ∫ (t : ℝ) in Set.Ico 0 1, ‖pw η c ((↑n + t) * η)‖ * |g ((↑n + t) * η)| ≤ B n
  exact (le_abs_self _).trans ((norm_setIntegral_le_of_norm_le_const (E := ℝ) (C := B n) (by simp) fun t ht => by simpa using b n t ht).trans (by simp))
def ft (f : ℝ → ℂ) (k : ℝ) := ∫ s, f s * ex (k * s)
def prim (η : ℝ) (c : ℤ → ℕ → ℂ) (n : ℤ) (a : ℕ) : ℂ := if a = 0 then ∑ k ∈ range n.toNat, ∑ b ∈ range 3, η / (b + 1) * c k b else η / a * c n (a - 1)
lemma Sup.prim (h : Sup N c) (h3 : ∀ n, c n 3 = 0) (e0 : 0 < η) (z : ∫ s, pw η c s = 0) :
    Sup N (prim η c) ∧ ∀ k, ft (pw η c) k = -(k * Complex.I) * ft (pw η (prim η c)) k := by
  rw [h.tot h3 e0] at z
  --> z : ∑ n ∈ range N, ∑ a ∈ range 3, ↑η / (↑a + 1) * c (↑n) a = 0
  have s : Sup N (Jel.prim η c) := fun n a e => by
    --> n : ℤ;  a : ℕ;  e : n < 0 ∨ ↑N ≤ n  ⊢ Jel.prim η c n a = 0
    simp only [Jel.prim, h n _ e, mul_zero, ite_eq_right_iff]; intro
    --> a✝ : a = 0  ⊢ ∑ k ∈ range n.toNat, ∑ b ∈ range 3, ↑η / (↑b + 1) * c (↑k) b = 0
    rcases e with e | e
    --> e : n < 0
    · simp [Int.toNat_of_nonpos e.le]
    --> e : ↑N ≤ n
    · exact (sum_subset (range_mono (by omega)) fun k _ hk => by simp [h k _ (.inr (by simpa using hk))]).symm.trans z
  refine ⟨s, fun k => ?_⟩
  --> k : ℝ
  rw [ft, ft, h.int0 e0 (by fun_prop), s.int0 e0 (by fun_prop), ← sub_eq_zero]
  --> ⊢ (↑η * ∑ n ∈ range N, ∫ (t : ℝ) in 0..1, (∑ a ∈ range 4, c (↑n) a * ↑t ^ a) * ex (k * ((↑n + t) * η))) - -(↑k * Complex.I) * (↑η * ∑ n ∈ range N, ∫ (t : ℝ) in 0..1, (∑ a ∈ range 4, Jel.prim η c (↑n) a * ↑t ^ a) * ex (k * ((↑n + t) * η))) = 0
  simp only [mul_sum, ← sum_sub_distrib, ← intervalIntegral.integral_const_mul]
  --> ⊢ ∑ x ∈ range N, ((∫ (x_1 : ℝ) in 0..1, ↑η * ((∑ a ∈ range 4, c (↑x) a * ↑x_1 ^ a) * ex (k * ((↑x + x_1) * η)))) - ∫ (x_1 : ℝ) in 0..1, -(↑k * Complex.I) * (↑η * ((∑ a ∈ range 4, Jel.prim η c (↑x) a * ↑x_1 ^ a) * ex (k * ((↑x + x_1) * η))))) = 0
  refine (Scg fun n _ => ?_).trans ((sum_range_sub (fun n => Jel.prim η c n 0 * ex (k * (n * η))) N).trans (by simp [Jel.prim, z]))
  --> n : ℕ;  x✝ : n < N
  --> ⊢ (∫ (x : ℝ) in 0..1, ↑η * ((∑ a ∈ range 4, c (↑n) a * ↑x ^ a) * ex (k * ((↑n + x) * η)))) - ∫ (x : ℝ) in 0..1, -(↑k * Complex.I) * (↑η * ((∑ a ∈ range 4, Jel.prim η c (↑n) a * ↑x ^ a) * ex (k * ((↑n + x) * η)))) = Jel.prim η c (↑(n + 1)) 0 * ex (k * (↑(n + 1) * η)) - Jel.prim η c (↑n) 0 * ex (k * (↑n * η))
  rw [← intervalIntegral.integral_sub, intervalIntegral.integral_eq_sub_of_hasDerivAt (f := fun t : ℝ => (∑ a ∈ range 4, Jel.prim η c n a * t ^ a) * ex (k * ((n + t) * η)))]
  --> ⊢ (∑ a ∈ range 4, Jel.prim η c (↑n) a * ↑1 ^ a) * ex (k * ((↑n + 1) * η)) - (∑ a ∈ range 4, Jel.prim η c (↑n) a * ↑0 ^ a) * ex (k * ((↑n + 0) * η)) = …
  · simp [Jel.prim, sum_range_succ]; /-> ⊢ ∑ x ∈ range n, (↑η * c (↑x) 0 + ↑η / (1 + 1) * c (↑x) 1 + ↑η / (2 + 1) * c (↑x) 2) + ↑η * c (↑n) 0 + ↑η / 2 * c (↑n) 1 + ↑η / 3 * c (↑n) 2 = ∑ x ∈ range n, (↑η * c (↑x) 0 + ↑η / (1 + 1) * c (↑x) 1 + ↑η / (2 + 1) * c (↑x) 2) + (↑η * c (↑n) 0 + ↑η / (1 + 1) * c (↑n) 1 + ↑η / (2 + 1) * c (↑n) 2) ∨ ex (k * ((↑n + 1) * η)) = 0 -/ norm_num [add_assoc]
  --> ⊢ ∀ x ∈ Set.uIcc 0 1, HasDerivAt (fun t => (∑ a ∈ range 4, Jel.prim η c (↑n) a * ↑t ^ a) * ex (k * ((↑n + t) * η))) (… - …) x
  · intro t _
    --> t : ℝ;  a✝ : t ∈ Set.uIcc 0 1
    --> ⊢ HasDerivAt … (↑η * ((∑ a ∈ range 4, c (↑n) a * ↑t ^ a) * ex (k * ((↑n + t) * η))) - -(↑k * Complex.I) * (↑η * ((∑ a ∈ range 4, Jel.prim η c (↑n) a * ↑t ^ a) * ex (k * ((↑n + t) * η))))) t
    refine ((HasDerivAt.fun_sum fun a _ => (hasDerivAt_pow a (t : ℂ)).comp_ofReal.const_mul _).fun_mul (((((hasDerivAt_id' t).const_add _).mul_const _).const_mul _).ofReal_comp.mul_const _).cexp).congr_deriv ?_
    --> ⊢ (∑ i ∈ range 4, Jel.prim η c (↑n) i * (↑i * ↑t ^ (i - 1))) * Complex.exp (↑(k * ((↑n + t) * η)) * Complex.I) + (∑ i ∈ range 4, Jel.prim η c (↑n) i * ↑t ^ i) * (Complex.exp (↑(k * ((↑n + t) * η)) * Complex.I) * (↑(k * (1 * η)) * Complex.I)) = … - …
    simp only [sum_range_succ]; generalize Jel.prim η c n 0 = p; simp [Jel.prim, ex, h3]; /-> p : ℂ  ⊢ (long) -/ ring
  --> ⊢ IntervalIntegrable (fun x => … - …) volume 0 1
  all_goals exact Continuous.intervalIntegrable (by fun_prop) _ _

def rl (u : ℝ) := u * smoothTransition u
lemma rl_sm : ContDiff ℝ (⊤ : ℕ∞) rl := contDiff_id.mul smoothTransition.contDiff
lemma rl_neg {u} (h : u < 0) : rl u = 0 ∧ deriv rl u = 0 := by
  have : rl =ᶠ[𝓝 u] 0 := (eventually_le_nhds h).mono fun v e => by simp [rl, e]
  exact ⟨this.eq_of_nhds, by simp [this.deriv_eq]⟩
lemma rl_pos {u} (h : 1 < u) : rl u = u ∧ deriv rl u = 1 := by
  have : rl =ᶠ[𝓝 u] id := (eventually_ge_nhds h).mono fun v e => by simp [rl, smoothTransition.one_of_one_le e]
  exact ⟨this.eq_of_nhds, by simp [this.deriv_eq]⟩
lemma rl_bd : ∃ C, ∀ u, ‖deriv rl u‖ ≤ C := by
  obtain ⟨C, h⟩ := (isCompact_Icc (a := 0) (b := 1)).exists_bound_of_continuousOn (rl_sm.continuous_deriv (by simp)).continuousOn
  --> C : ℝ;  h : ∀ x ∈ Set.Icc 0 1, ‖deriv rl x‖ ≤ C
  refine ⟨max C 1, fun u => ?_⟩
  --> u : ℝ  ⊢ ‖deriv rl u‖ ≤ max C 1
  rcases lt_or_ge u 0 with a | a; /-> a : u < 0 -/ simp [rl_neg a]
  --> a : 0 ≤ u
  rcases lt_or_ge 1 u with b | b; /-> b : 1 < u -/ simp [rl_pos b]
  --> b : u ≤ 1
  exact le_max_of_le_left (h u ⟨a, b⟩)
def ww (η : ℝ) (W : ℤ → ℂ) (s : ℝ) := W ⌊s / η⌋ + (W (⌊s / η⌋ + 1) - W ⌊s / η⌋) * (Int.fract (s / η) : ℝ)
def dw (η : ℝ) (W : ℤ → ℂ) (s : ℝ) := (W (⌊s / η⌋ + 1) - W ⌊s / η⌋) / η
variable {W : ℤ → ℂ}
lemma ww_at (e0 : 0 < η) (n : ℤ) {t} (h : t ∈ Set.Icc 0 1) : ww η W ((n + t) * η) = W n + (W (n + 1) - W n) * t := by
  rcases h.2.eq_or_lt with rfl | e
  --> h : 1 ∈ Set.Icc 0 1  ⊢ ww η W ((↑n + 1) * η) = W n + (W (n + 1) - W n) * ↑1
  · simp [ww, e0.ne']
  --> e : t < 1
  · simp [ww, e0.ne', Int.fract_eq_self.2 ⟨h.1, e⟩, Int.floor_eq_zero_iff.2 ⟨h.1, e⟩]
lemma dw_at (e0 : 0 < η) (n : ℤ) {t} (h : t ∈ Set.Ico 0 1) : dw η W ((n + t) * η) = (W (n + 1) - W n) / η := by
  simp [dw, e0.ne', Int.floor_eq_zero_iff.2 h]
lemma ww_bf (e0 : 0 < η) (z : ∀ n : ℤ, n ≤ 0 ∨ N ≤ n → W n = 0) : Bf (ww η W) ∧ Bf (dw η W) := by
  have k (x y : ℕ → ℂ) := Sup.bf (N := N) (c := fun n a => W n * x a + (W (n + 1) - W n) * y a) (fun n a e => by simp [z n (by omega), z (n + 1) (by omega)]) e0
  --> k : ∀ (x y : ℕ → ℂ), Bf (pw η fun n a => W n * x a + (W (n + 1) - W n) * y a)
  constructor
  --> ⊢ Bf (ww η W)
  · convert k (Pi.single 0 1) (Pi.single 1 1); ext; /-> ⊢ ww η W x✝ = pw η (fun n a => W n * Pi.single 0 1 a + (W (n + 1) - W n) * Pi.single 1 1 a) x✝ -/ simp [ww, pw, sum_range_succ]
  --> ⊢ Bf (dw η W)
  · convert k 0 (Pi.single 0 η⁻¹); ext; /-> ⊢ dw η W x✝ = pw η (fun n a => W n * 0 a + (W (n + 1) - W n) * Pi.single 0 (↑η)⁻¹ a) x✝ -/ simp [dw, pw, sum_range_succ, div_eq_mul_inv]
lemma smooth_ex (e0 : 0 < η) (z : ∀ n : ℤ, n ≤ 0 ∨ N ≤ n → W n = 0) : ∃ F G : ℕ → ℝ → ℂ, Apx volume F (ww η W) ∧ Apx volume G (dw η W) ∧
    (∀ m, ContDiff ℝ (⊤ : ℕ∞) (F m)) ∧ ∀ m s, HasDerivAt (F m) (G m s) s := by
  let c (n : ℕ) := W (n + 1) - 2 * W n + W (n - 1)
  let F (m : ℕ) (s : ℝ) := ∑ n ∈ range (N + 1), (rl ((m + 1) * (s / η - n)) / (m + 1)) • c n
  let G (m : ℕ) (s : ℝ) := ∑ n ∈ range (N + 1), (deriv rl ((m + 1) * (s / η - n)) / η) • c n
  have := rl_sm
  --> this : ContDiff ℝ (↑⊤) rl
  have := rl_sm.continuous_deriv (by simp)
  --> this : Continuous (deriv rl)
  have sm (m) : ContDiff ℝ (⊤ : ℕ∞) (F m) := .sum fun _ _ => by fun_prop
  have d (m s) : HasDerivAt (F m) (G m s) s := .fun_sum fun n _ => .smul_const (((rl_sm.differentiable (by simp) _).hasDerivAt.comp s
    ((((hasDerivAt_id' s).div_const η).sub_const _).const_mul _)).div_const _ |>.congr_deriv (by field_simp)) _
  have tel (k : ℕ) (x y : ℂ) : ∑ n ∈ range k, (x - y * n) * c n = y * W (k - 1) + (W k - W (k - 1)) * (x - y * (k - 1)) := by
    induction k with | zero => simp [z] | succ k ih => simp [sum_range_succ, ih]; simp only [c]; /-> ih : ∑ n ∈ range k, (x - y * ↑n) * c n = y * W (↑k - 1) + (W ↑k - W (↑k - 1)) * (x - y * (↑k - 1))  ⊢ … + (x - y * ↑k) * (W (↑k + 1) - 2 * W ↑k + W (↑k - 1)) = y * W ↑k + (W (↑k + 1) - W ↑k) * (x - y * ↑k) -/ ring
  have tel' (k : ℤ) (x y : ℂ) : ∑ n ∈ range (N + 1), (if n ≤ k then (x - y * n) * c n else 0) = y * W k + (W (k + 1) - W k) * (x - y * k) := by
    rw [← sum_filter, show {n ∈ range (N + 1) | (n : ℕ) ≤ k} = range (min (N + 1) (k + 1).toNat) by ext; simp only [mem_filter, mem_range]; omega, tel]
    --> ⊢ y * W (↑(min (N + 1) (k + 1).toNat) - 1) + (W ↑(min (N + 1) (k + 1).toNat) - W (↑(min (N + 1) (k + 1).toNat) - 1)) * (x - y * (↑(min (N + 1) (k + 1).toNat) - 1)) = …
    by_cases e : 0 ≤ k ∧ k ≤ N
    --> e : 0 ≤ k ∧ k ≤ ↑N
    · lift k to ℕ using e.1
      --> k : ℕ;  e : 0 ≤ ↑k ∧ ↑k ≤ ↑N
      --> ⊢ y * W (↑(min (N + 1) (↑k + 1).toNat) - 1) + (W ↑(min (N + 1) (↑k + 1).toNat) - W (↑(min (N + 1) (↑k + 1).toNat) - 1)) * (x - y * (↑(min (N + 1) (↑k + 1).toNat) - 1)) = y * W ↑k + (W (↑k + 1) - W ↑k) * (x - y * ↑↑k)
      rw [show min _ _ = k + 1 by omega]; /-> ⊢ y * W (↑(k + 1) - 1) + (W ↑(k + 1) - W (↑(k + 1) - 1)) * (x - y * (↑(k + 1) - 1)) = … -/ simp
    --> e : ¬(0 ≤ k ∧ k ≤ ↑N)
    · simp (disch := omega) only [z]; /-> ⊢ y * 0 + (0 - 0) * (x - y * (↑(min (N + 1) (k + 1).toNat) - 1)) = y * 0 + (0 - 0) * (x - y * ↑k) -/ simp
  have key (m : ℕ) (s) (e : ∀ n ∈ range (N + 1), n ≤ s / η → 1 < (m + 1) * (s / η - n)) : F m s = ww η W s ∧ G m s = dw η W s := by
    refine ⟨(sum_congr rfl fun n hn => ?_).trans ((tel' ⌊s / η⌋ (s / η) 1).trans (by simp [ww, Int.fract, -Int.self_sub_floor])),
      (sum_congr rfl fun n hn => ?_).trans ((tel' ⌊s / η⌋ η⁻¹ 0).trans (by simp [dw, div_eq_mul_inv]))⟩ <;>
    (simp only [Int.le_floor]; split_ifs with h)
    --> n : ℕ;  hn : n ∈ range (N + 1);  h : ↑↑n ≤ s / η
    --> ⊢ (rl ((↑m + 1) * (s / η - ↑n)) / (↑m + 1)) • c n = (↑s / ↑η - 1 * ↑n) * c n
    · rw [(rl_pos (e n hn h)).1, mul_div_cancel_left₀ _ (by positivity)]; /-> ⊢ (s / η - ↑n) • c n = (↑s / ↑η - 1 * ↑n) * c n -/ simp
    --> n : ℕ;  hn : n ∈ range (N + 1);  h : ¬↑↑n ≤ s / η
    --> ⊢ (rl ((↑m + 1) * (s / η - ↑n)) / (↑m + 1)) • c n = 0
    · simp [rl_neg (mul_neg_of_pos_of_neg (b := s / η - n) m.cast_add_one_pos (sub_neg.2 (not_le.1 h)))]
    --> n : ℕ;  hn : n ∈ range (N + 1);  h : ↑↑n ≤ s / η
    --> ⊢ (deriv rl ((↑m + 1) * (s / η - ↑n)) / η) • c n = ((↑η)⁻¹ - 0 * ↑n) * c n
    · simp [rl_pos (e n hn h)]
    --> n : ℕ;  hn : n ∈ range (N + 1);  h : ¬↑↑n ≤ s / η
    --> ⊢ (deriv rl ((↑m + 1) * (s / η - ↑n)) / η) • c n = 0
    · simp [rl_neg (mul_neg_of_pos_of_neg (b := s / η - n) m.cast_add_one_pos (sub_neg.2 (not_le.1 h)))]
  obtain ⟨K, cK, hK⟩ : ∃ K, IsCompact K ∧ ∀ m, ∀ s ∉ K, F m s = 0 ∧ G m s = 0 := by
    refine ⟨_, (isCompact_Icc (a := 0) (b := (N + 1) * η)).union (IsCompact.union (ww_bf e0 z).1.s (ww_bf e0 z).2.s), fun m s hs => ?_⟩
    --> m : ℕ;  s : ℝ;  hs : s ∉ Set.Icc 0 ((↑N + 1) * η) ∪ (tsupport (ww η W) ∪ tsupport (dw η W))
    simp only [Set.mem_union, not_or, Set.mem_Icc, not_and, not_le, ← lt_div_iff₀ e0] at hs
    --> hs : (0 ≤ s → ↑N + 1 < s / η) ∧ s ∉ tsupport (ww η W) ∧ s ∉ tsupport (dw η W)
    refine (key m s fun n hn e => ?_).imp (·.trans (image_eq_zero_of_notMem_tsupport hs.2.1)) (·.trans (image_eq_zero_of_notMem_tsupport hs.2.2))
    --> n : ℕ;  hn : n ∈ range (N + 1);  e : ↑n ≤ s / η  ⊢ 1 < (↑m + 1) * (s / η - ↑n)
    have : (n : ℝ) ≤ N := mod_cast mem_range_succ_iff.1 hn
    exact one_lt_mul_of_le_of_lt (by simp) (by linarith [hs.1 (le_trans (by positivity) ((le_div_iff₀ e0).1 e))])
  have ae : ∀ᵐ s, ∀ᶠ m in atTop, F m s = ww η W s ∧ G m s = dw η W s := by
    filter_upwards [ae_all_iff.2 fun n : ℕ => Measure.ae_ne volume (n * η)] with s hs
    --> s : ℝ;  hs : ∀ (i : ℕ), s ≠ ↑i * η
    refine ((eventually_all_finset _).2 fun n _ => eventually_imp_distrib_left.2 fun e => ?_).mono fun m => key m s
    --> n : ℕ;  x✝ : n ∈ range (N + 1);  e : ↑n ≤ s / η  ⊢ ∀ᶠ (x : ℕ) in atTop, 1 < (↑x + 1) * (s / η - ↑n)
    exact ((tendsto_natCast_atTop_atTop.atTop_add tendsto_const_nhds).atTop_mul_const (sub_pos.2 (e.lt_of_ne fun e => hs n (by simp [e, e0.ne'])))).eventually_gt_atTop 1
  obtain ⟨C, hC⟩ : ∃ C, ∀ m s, ‖G m s‖ ≤ C := by
    obtain ⟨C, h⟩ := rl_bd
    --> C : ℝ;  h : ∀ (u : ℝ), ‖deriv rl u‖ ≤ C
    exact ⟨∑ n ∈ range (N + 1), C / ‖η‖ * ‖c n‖, fun m s => norm_sum_le_of_le _ fun n _ => by grw [norm_smul, norm_div, h]⟩
  refine ⟨F, G, ⟨fun m => (sm m).continuous, ?_, ⟨K, cK, fun m s e => (hK m s e).1⟩, ae.mono fun s e => tendsto_nhds_of_eventually_eq (e.mono fun _ => And.left)⟩,
    ⟨fun m => by simp only [G]; generalize deriv rl = r at this; fun_prop, ⟨C, hC⟩, ⟨K, cK, fun m s e => (hK m s e).2⟩, ae.mono fun s e => tendsto_nhds_of_eventually_eq (e.mono fun _ => And.right)⟩, sm, d⟩
  --> ⊢ ∃ C, ∀ (n : ℕ) (x : ℝ), ‖F n x‖ ≤ C
  obtain ⟨R, R0, hR⟩ := cK.isBounded.exists_pos_norm_lt
  --> R : ℝ;  R0 : R > 0;  hR : ∀ x ∈ K, ‖x‖ < R
  have C0 := (norm_nonneg _).trans (hC 0 0)
  --> C0 : 0 ≤ C
  refine ⟨C * (R + ‖R‖), fun m s => ?_⟩
  --> m : ℕ;  s : ℝ  ⊢ ‖F m s‖ ≤ C * (R + ‖R‖)
  by_cases e : s ∈ K
  --> e : s ∈ K
  · grw [← sub_zero (F m s), ← (hK m R fun e => (hR R e).not_ge (le_abs_self R)).1,
      convex_univ.norm_image_sub_le_of_norm_hasDerivWithin_le (fun s _ => (d m s).hasDerivWithinAt) (fun s _ => hC m s) (Set.mem_univ R) (Set.mem_univ s), norm_sub_le, hR s e]
  --> e : s ∉ K
  · rw [(hK m s e).1, norm_zero]; /-> ⊢ 0 ≤ C * (R + ‖R‖) -/ positivity

def gu (t x : ℝ) := exp (-(t * x) ^ 2)
lemma gu_le (t x) : |gu t x| ≤ 1 := by simp [gu, sq_nonneg]
lemma gu_der (t x) : HasDerivAt (gu t) (-2 * t ^ 2 * (x * gu t x)) x :=
  (((hasDerivAt_id' x).const_mul t).fun_pow 2).fun_neg.exp.congr_deriv (by simp [gu]; /-> ⊢ rexp (-(t * x) ^ 2) * (2 * (t * x) * t) = 2 * t ^ 2 * (x * rexp (-(t * x) ^ 2)) -/ ring)
lemma mvt {f g : ℝ → ℝ} {C} (h : ∀ x, HasDerivAt f (g x) x) (b : ∀ x, |g x| ≤ C) (x y) : |f x - f y| ≤ C * |x - y| :=
  convex_univ.norm_image_sub_le_of_norm_hasDerivWithin_le (fun s _ => (h s).hasDerivWithinAt) (fun s _ => b s) trivial trivial
lemma gu_lip {t} (t0 : 0 ≤ t) (p q : Prop) [Decidable p] [Decidable q] (s u m m' R : ℝ) :
    |gu t (R + u - s) - (if p then 0 else 1) * gu t (R + u - m) - (if q then 0 else 1) * (gu t (R + m' - s) - (if p then 0 else 1) * gu t (R + m' - m))|
    ≤ |if p then 1 else 3 / 2 * t * (s - m)| * |if q then 1 else 3 / 2 * t * (u - m')| := by
  have a (x) : |gu t x| ≤ 1 / ((t * |x|) ^ 2 + 1) := by grw [gu, abs_exp, exp_neg, ← add_one_le_exp]; /-> ⊢ ((t * x) ^ 2 + 1)⁻¹ ≤ 1 / ((t * |x|) ^ 2 + 1) -/ simp [mul_pow]
  have b := mvt (C := 3 / 2 * t) (gu_der t) fun x => by
    --> x : ℝ  ⊢ |-2 * t ^ 2 * (x * gu t x)| ≤ 3 / 2 * t
    simp [abs_mul]; grw [a]; field_simp; /-> ⊢ 2 ^ 2 * t ^ 2 * |x| ≤ t * (t ^ 2 * |x| ^ 2 + 1) * 3 -/ nlinarith [mul_nonneg t0 (sq_nonneg (t * |x| - 2 / 3))]
  --> b : ∀ (x y : ℝ), |gu t x - gu t y| ≤ 3 / 2 * t * |x - y|
  have c := mvt (C := 1) (fun x => (hasDerivAt_id' x).fun_mul (gu_der t x)) fun x => by
    --> x : ℝ  ⊢ |1 * gu t x + x * (-2 * t ^ 2 * (x * gu t x))| ≤ 1
    rw [show _ + _ = (1 - 2 * (t * x) ^ 2) * gu t x by ring, gu, abs_mul, abs_exp, exp_neg, mul_inv_le_iff₀ (exp_pos _), abs_le]
    --> ⊢ -(1 * rexp ((t * x) ^ 2)) ≤ 1 - 2 * (t * x) ^ 2 ∧ 1 - 2 * (t * x) ^ 2 ≤ 1 * rexp ((t * x) ^ 2)
    have := quadratic_le_exp_of_nonneg (sq_nonneg (t * x))
    --> this : 1 + (t * x) ^ 2 + ((t * x) ^ 2) ^ 2 / 2 ≤ rexp ((t * x) ^ 2)
    constructor <;> nlinarith [sq_nonneg (t * x), sq_nonneg ((t * x) ^ 2 - 1)]
  --> c : ∀ (x y : ℝ), |x * gu t x - y * gu t y| ≤ 1 * |x - y|
  split_ifs <;> simp [abs_of_nonneg t0, abs_div]
  --> h✝¹ : p;  h✝ : q  ⊢ |gu t (R + u - s)| ≤ 1
  · apply gu_le
  --> h✝¹ : p;  h✝ : ¬q  ⊢ |gu t (R + u - s) - gu t (R + m' - s)| ≤ 3 / 2 * t * |u - m'|
  · simpa using b (R + u - s) (R + m' - s)
  --> h✝¹ : ¬p;  h✝ : q  ⊢ |gu t (R + u - s) - gu t (R + u - m)| ≤ 3 / 2 * t * |s - m|
  · simpa [abs_sub_comm m] using b (R + u - s) (R + u - m)
  --> h✝¹ : ¬p;  h✝ : ¬q
  --> ⊢ |gu t (R + u - s) - gu t (R + u - m) - (gu t (R + m' - s) - gu t (R + m' - m))| ≤ 3 / 2 * t * |s - m| * (3 / 2 * t * |u - m'|)
  have d (s u) := (gu_der t _).comp u (((hasDerivAt_id' u).const_add R).sub_const s)
  --> d : ∀ (s u : ℝ), HasDerivAt (gu t ∘ fun x => R + x - s) (-2 * t ^ 2 * ((R + u - s) * gu t (R + u - s)) * 1) u
  rw [← mul_assoc]
  --> ⊢ … ≤ 3 / 2 * t * |s - m| * (3 / 2 * t) * |u - m'|
  refine mvt (fun u => (d s u).fun_sub (d m u)) (fun x => ?_) u m'
  --> x : ℝ
  --> ⊢ |-2 * t ^ 2 * ((R + x - s) * gu t (R + x - s)) * 1 - -2 * t ^ 2 * ((R + x - m) * gu t (R + x - m)) * 1| ≤ 3 / 2 * t * |s - m| * (3 / 2 * t)
  grw [mul_one, mul_one, ← mul_sub, abs_mul, c]
  --> ⊢ |-2 * t ^ 2| * (1 * |R + x - s - (R + x - m)|) ≤ 3 / 2 * t * |s - m| * (3 / 2 * t)
  simp [abs_sub_comm m]; /-> ⊢ 2 * t ^ 2 * |s - m| ≤ 3 / 2 * t * |s - m| * (3 / 2 * t) -/ nlinarith [mul_nonneg (sq_nonneg t) (abs_nonneg (s - m))]
def I1 (t R : ℝ) (f g : ℝ → ℂ) := ∫ p : ℝ × ℝ, gu t (R + p.2 - p.1) * (f p.1 * g p.2)
lemma I1_le {f g : ℝ → ℂ} {K : ℝ × ℝ → ℝ} {a b : ℝ → ℝ} {A B C : ℝ} (C0 : 0 ≤ C)
    (ha : Integrable (fun s => ‖f s‖ * |a s|) ∧ ∫ s, ‖f s‖ * |a s| ≤ A) (hb : Integrable (fun s => ‖g s‖ * |b s|) ∧ ∫ s, ‖g s‖ * |b s| ≤ B)
    (h : ∀ s u, f s ≠ 0 → g u ≠ 0 → |K (s, u)| ≤ C * (|a s| * |b u|)) : ‖∫ p, K p * (f p.1 * g p.2)‖ ≤ C * (A * B) := by
  refine (norm_integral_le_of_norm_le ((ha.1.mul_prod hb.1).const_mul C) (ae_of_all _ fun ⟨s, u⟩ => ?_)).trans ?_
  --> x✝ : ℝ × ℝ;  s u : ℝ
  --> ⊢ ‖↑(K (s, u)) * (f (s, u).1 * g (s, u).2)‖ ≤ C * (‖f (s, u).1‖ * |a (s, u).1| * (‖g (s, u).2‖ * |b (s, u).2|))
  · by_cases x : f s = 0; /-> x : f s = 0 -/ simp [x]
    --> x : ¬f s = 0
    by_cases y : g u = 0; /-> y : g u = 0 -/ simp [y]
    --> y : ¬g u = 0
    simp; grw [h s u x y]; /-> ⊢ C * (|a s| * |b u|) * (‖f s‖ * ‖g u‖) ≤ C * (‖f s‖ * |a s| * (‖g u‖ * |b u|)) -/ linarith
  --> ⊢ ∫ (x : ℝ × ℝ), C * (‖f x.1‖ * |a x.1| * (‖g x.2‖ * |b x.2|)) ∂volume.prod volume ≤ C * (A * B)
  · rw [integral_const_mul, integral_prod_mul (fun s => ‖f s‖ * |a s|) fun s => ‖g s‖ * |b s|]
    --> ⊢ C * ((∫ (x : ℝ), ‖f x‖ * |a x| ∂volume) * ∫ (y : ℝ), ‖g y‖ * |b y| ∂volume) ≤ C * (A * B)
    exact mul_le_mul_of_nonneg_left (mul_le_mul ha.2 hb.2 (by positivity) (le_trans (by positivity) ha.2)) C0
lemma I1_lip {f g : ℝ → ℂ} (hf : Bf f) (hg : Bf g) {t A B m m'} (t0 : 0 ≤ t) (p q : Prop) [Decidable p] [Decidable q] (zf : ¬p → ∫ s, f s = 0) (zg : ¬q → ∫ s, g s = 0)
    (ha : Integrable (fun s => ‖f s‖ * |if p then 1 else 3 / 2 * t * (s - m)|) ∧ ∫ s, ‖f s‖ * |if p then 1 else 3 / 2 * t * (s - m)| ≤ A)
    (hb : Integrable (fun s => ‖g s‖ * |if q then 1 else 3 / 2 * t * (s - m')|) ∧ ∫ s, ‖g s‖ * |if q then 1 else 3 / 2 * t * (s - m')| ≤ B) (R) : ‖I1 t R f g‖ ≤ 1 * (A * B) := by
  refine Eq.trans_le (congrArg _ ?_) (I1_le (K := fun x => gu t (R + x.2 - x.1) - (if p then 0 else 1) * gu t (R + x.2 - m) - (if q then 0 else 1) * (gu t (R + m' - x.1) - (if p then 0 else 1) * gu t (R + m' - m))) zero_le_one ha hb fun s u _ _ => (gu_lip t0 p q s u m m' R).trans_eq (one_mul _).symm)
  --> ⊢ I1 t R f g = ∫ (p_1 : ℝ × ℝ), ↑(gu t (R + p_1.2 - p_1.1) - (if p then 0 else 1) * gu t (R + p_1.2 - m) - (if q then 0 else 1) * (gu t (R + m' - p_1.1) - (if p then 0 else 1) * gu t (R + m' - m))) * (f p_1.1 * g p_1.2)
  have I (K : ℝ × ℝ → ℝ) (c : Continuous K) : HC volume _ _ := ⟨(hf.two hg).loc c.locallyIntegrable, rfl⟩
  --> I : ∀ (K : ℝ × ℝ → ℝ), Continuous K → HC volume (fun x => ↑(K x) * (f x.1 * g x.2)) (∫ (x : ℝ × ℝ), ↑(K x) * (f x.1 * g x.2))
  have J (a b : ℝ → ℝ) (c : Continuous a) (d : Continuous b) : HC volume _ _ :=
    ⟨(hf.ci (g := (a ·)) (by fun_prop)).mul_prod (hg.ci (g := (b ·)) (by fun_prop)), integral_prod_mul (fun s => f s * a s) fun s => g s * b s⟩
  --> J : ∀ (a b : ℝ → ℝ), Continuous a → Continuous b → HC volume (fun z => f z.1 * ↑(a z.1) * (g z.2 * ↑(b z.2))) ((∫ (x : ℝ), f x * ↑(a x) ∂volume) * ∫ (y : ℝ), g y * ↑(b y) ∂volume)
  refine (((((I (fun x => gu t (R + x.2 - x.1)) ?_).sub ((J 1 (fun u => gu t (R + u - m)) ?_ ?_).smul (if p then 0 else 1 : ℝ))).sub
    ((J (fun s => gu t (R + m' - s) - (if p then 0 else 1) * gu t (R + m' - m)) 1 ?_ ?_).smul (if q then 0 else 1 : ℝ))).eq fun x => by push_cast [Pi.one_apply]; ring).trans ?_).symm
  --> ⊢ Continuous fun x => gu t (R + x.2 - x.1)
  iterate 5 (try unfold gu); fun_prop
  --> ⊢ (∫ (x : ℝ × ℝ), ↑(gu t (R + x.2 - x.1)) * (f x.1 * g x.2)) - ↑(if p then 0 else 1) * ((∫ (x : ℝ), f x * ↑(1 x) ∂volume) * ∫ (y : ℝ), g y * ↑(gu t (R + y - m)) ∂volume) - ↑(if q then 0 else 1) * ((∫ (x : ℝ), f x * ↑(gu t (R + m' - x) - …) ∂volume) * ∫ (y : ℝ), g y * ↑(1 y) ∂volume) = I1 t R f g
  by_cases a : p <;> by_cases b : q <;> simp [I1, a, b, zf, zg]
def Tow (F : ℕ → ℝ → ℝ) := Continuous (F 0) ∧ ∀ k x, HasDerivAt (F (k + 1)) (F k x) x
def oT (F : ℕ → ℝ → ℝ) (b k : ℕ) (x : ℝ) := F (k + 1) (x + 1) - if b = 0 then F (k + 1) x else if b = 1 then F (k + 2) (x + 1) - F (k + 2) x else 2 * (F (k + 2) (x + 1) - F (k + 3) (x + 1) + F (k + 3) x)
def mT (F : ℕ → ℝ → ℝ) (a : ℕ) (x : ℝ) := (if a = 0 then F 1 (x + 1) else if a = 1 then F 2 (x + 1) - F 2 x else 2 * (F 3 (x + 1) - F 3 x - F 2 x)) - F 1 x
lemma Tow.o {F} (h : Tow F) {b} (hb : b < 3) : Tow (oT F b) ∧ (∀ x, ∫ u in (0 : ℝ)..1, u ^ b * F 0 (x + u) = oT F b 0 x) ∧ ∀ x, ∫ u in (0 : ℝ)..1, u ^ b * F 0 (x + 1 - u) = mT F b x := by
  obtain ⟨c, h⟩ := h
  --> c : Continuous (F 0);  h : ∀ (k : ℕ) (x : ℝ), HasDerivAt (F (k + 1)) (F k x) x
  have d (k x) := (h k (x + 1)).comp_add_const x 1
  --> d : ∀ (k : ℕ) (x : ℝ), HasDerivAt (fun x => F (k + 1) (x + 1)) (F k (x + 1)) x
  have D (k x) : ∃ y, HasDerivAt (oT F b k) y x ∧ ∀ j, k = j + 1 → y = oT F b j x := by
    interval_cases b
    --> hb : 0 < 3  ⊢ ∃ y, HasDerivAt (oT F 0 k) y x ∧ ∀ (j : ℕ), k = j + 1 → y = oT F 0 j x
    exacts [⟨_, (d ..).sub (h ..), by rintro j rfl; rfl⟩, ⟨_, (d ..).sub ((d ..).sub (h ..)), by rintro j rfl; rfl⟩, ⟨_, (d ..).sub ((((d ..).sub (d ..)).add (h ..)).const_mul 2), by rintro j rfl; /-> hb : 2 < 3;  j : ℕ  ⊢ F (j + 1) (x + 1) - 2 * (F (j + 1 + 1) (x + 1) - F (j + 1 + 2) (x + 1) + F (j + 1 + 2) x) = oT F 2 j x -/ rfl⟩]
  refine ⟨⟨continuous_iff_continuousAt.2 fun x => (D 0 x).choose_spec.1.continuousAt, fun k x => have ⟨_, a, b⟩ := D (k + 1) x; b k rfl ▸ a⟩, ?_⟩
  --> ⊢ (∀ (x : ℝ), ∫ (u : ℝ) in 0..1, u ^ b * F 0 (x + u) = oT F b 0 x) ∧ ∀ (x : ℝ), ∫ (u : ℝ) in 0..1, u ^ b * F 0 (x + 1 - u) = mT F b x
  have K (e x : ℝ) (he : e = 1 ∨ e = -1) := intervalIntegral.integral_eq_sub_of_hasDerivAt (a := 0) (b := 1) (f' := fun u => u ^ b * F 0 (x + e * u))
    (fun u _ => (HasDerivAt.fun_sum (u := range 3) fun k _ => ((hasDerivAt_pow (b - k) u).fun_mul ((h k _).comp u (((hasDerivAt_id' u).const_mul e).const_add x))).const_mul (e * (-e) ^ k * b.descFactorial k)).congr_deriv
      (by rcases he with rfl | rfl <;> interval_cases b <;> simp [sum_range_succ] <;> ring)) (Continuous.intervalIntegrable (by fun_prop) _ _)
  --> K : ∀ (e x : ℝ), e = 1 ∨ e = -1 → ∫ (y : ℝ) in 0..1, y ^ b * F 0 (x + e * y) = ∑ i ∈ range 3, e * (-e) ^ i * ↑(b.descFactorial i) * (1 ^ (b - i) * (F (i + 1) ∘ fun x_1 => x + e * x_1) 1) - ∑ i ∈ range 3, e * (-e) ^ i * ↑(b.descFactorial i) * (0 ^ (b - i) * (F (i + 1) ∘ fun x_1 => x + e * x_1) 0)
  refine ⟨fun x => Eq.trans (by simp) ((K 1 x (by simp)).trans ?_), fun x => Eq.trans (by simp [sub_eq_add_neg]) ((K (-1) (x + 1) (by simp)).trans ?_)⟩ <;>
    interval_cases b <;> simp [sum_range_succ, oT, mT] <;> ring
lemma I1_eq (h : Sup N c) (h3 : ∀ n, c n 3 = 0) (h' : Sup N c') (h3' : ∀ n, c' n 3 = 0) (e0 : 0 < η) {F t} (T : Tow F) (e : F 0 = gu (t * η)) (R : ℝ) :
    I1 t (R * η) (pw η c) (pw η c') = η * η * ∑ n ∈ range N, ∑ a ∈ range 3, ∑ k ∈ range N, ∑ b ∈ range 3, mT (oT F b) a (R + k - n - 1) * (c n a * c' k b) := by
  have cb (b) (hb : b ∈ range 3) := (T.o (mem_range.1 hb)).1.1
  --> cb : ∀ b ∈ range 3, Continuous (oT F b 0)
  refine (integral_prod _ (((h.bf e0).two (h'.bf e0)).loc (Continuous.locallyIntegrable (by unfold gu; fun_prop)))).trans ((Icg fun s => ?_).trans
    ((h.int h3 e0 (g := fun s => η * ∑ p ∈ range N ×ˢ range 3, c' p.1 p.2 * oT F p.2 0 (R + p.1 - s / η))
      (.const_mul (continuous_finset_sum _ fun p hp => by have := cb _ (mem_product.1 hp).2; fun_prop) _)).trans ?_))
  --> s : ℝ
  --> ⊢ ∫ (y : ℝ), ↑(gu t (R * η + (s, y).2 - (s, y).1)) * (pw η c (s, y).1 * pw η c' (s, y).2) ∂volume = pw η c s * (↑η * ∑ p ∈ range N ×ˢ range 3, c' (↑p.1) p.2 * ↑(oT F p.2 0 (R + ↑p.1 - s / η)))
  · simp only [mul_rotate' (gu _ _ : ℂ), integral_const_mul]
    --> ⊢ pw η c s * ∫ (a : ℝ), pw η c' a * ↑(gu t (R * η + a - s)) ∂volume = …
    rw [h'.int h3' e0 (by unfold gu; fun_prop), sum_product]
    --> ⊢ pw η c s * (↑η * ∑ n ∈ range N, ∑ a ∈ range 3, c' (↑n) a * ∫ (t_1 : ℝ) in 0..1, ↑t_1 ^ a * ↑(gu t (R * η + (↑n + t_1) * η - s))) = pw η c s * (↑η * ∑ x ∈ range N, ∑ y ∈ range 3, c' ↑(x, y).1 (x, y).2 * ↑(oT F (x, y).2 0 (R + ↑(x, y).1 - s / η)))
    refine congrArg _ (congrArg _ (Scg fun k _ => Scg fun b hb => congrArg _ ?_))
    --> k : ℕ;  x✝ : k < N;  b : ℕ;  hb : b < 3
    --> ⊢ ∫ (t_1 : ℝ) in 0..1, ↑t_1 ^ b * ↑(gu t (R * η + (↑k + t_1) * η - s)) = ↑(oT F (k, b).2 0 (R + ↑(k, b).1 - s / η))
    rw [← (T.o hb).2.1, ← intervalIntegral.integral_ofReal, e]
    --> ⊢ … = ∫ (x : ℝ) in 0..1, ↑(x ^ b * gu (t * η) (R + ↑(k, b).1 - s / η + x))
    congr 1; ext u; simp only [gu]; norm_cast; congr 4; field_simp; /-> u : ℝ  ⊢ t * (η * (R + (↑k + u)) - s) = t * (η * (R + ↑k) - s + η * u) -/ ring
  --> ⊢ ↑η * ∑ n ∈ range N, ∑ a ∈ range 3, c (↑n) a * ∫ (t : ℝ) in 0..1, ↑t ^ a * (↑η * ∑ p ∈ range N ×ˢ range 3, c' (↑p.1) p.2 * ↑(oT F p.2 0 (R + ↑p.1 - (↑n + t) * η / η))) = …
  simp only [mul_assoc, mul_sum (range N), mul_sum (range 3)]
  --> ⊢ ∑ x ∈ range N, ∑ i ∈ range 3, ↑η * (c (↑x) i * ∫ (t : ℝ) in 0..1, ↑t ^ i * (↑η * ∑ p ∈ range N ×ˢ range 3, c' (↑p.1) p.2 * ↑(oT F p.2 0 (R + ↑p.1 - (↑x + t) * η / η)))) = ∑ x ∈ range N, ∑ x_1 ∈ range 3, ∑ x_2 ∈ range N, ∑ x_3 ∈ range 3, ↑η * (↑η * (↑(mT (oT F x_3) x_1 (R + ↑x_2 - ↑x - 1)) * (c (↑x) x_1 * c' (↑x_2) x_3)))
  refine Scg fun n _ => Scg fun a ha => ?_
  --> n : ℕ;  x✝ : n < N;  a : ℕ;  ha : a < 3
  --> ⊢ ↑η * (c (↑n) a * ∫ (t : ℝ) in 0..1, ↑t ^ a * (↑η * ∑ p ∈ range N ×ˢ range 3, c' (↑p.1) p.2 * ↑(oT F p.2 0 (R + ↑p.1 - (↑n + t) * η / η)))) = ∑ x ∈ range N, ∑ x_1 ∈ range 3, ↑η * (↑η * (↑(mT (oT F x_1) a (R + ↑x - ↑n - 1)) * (c (↑n) a * c' (↑x) x_1)))
  simp only [mul_sum]
  --> ⊢ ↑η * (c (↑n) a * ∫ (t : ℝ) in 0..1, ∑ i ∈ range N ×ˢ range 3, ↑t ^ a * (↑η * (c' (↑i.1) i.2 * ↑(oT F i.2 0 (R + ↑i.1 - (↑n + t) * η / η))))) = …
  rw [intervalIntegral.integral_finset_sum fun p hp => Continuous.intervalIntegrable (by have := cb _ (mem_product.1 hp).2; fun_prop) _ _, sum_product]
  --> ⊢ ↑η * (c (↑n) a * ∑ x ∈ range N, ∑ y ∈ range 3, ∫ (x_1 : ℝ) in 0..1, ↑x_1 ^ a * (↑η * (c' ↑(x, y).1 (x, y).2 * ↑(oT F (x, y).2 0 (R + ↑(x, y).1 - (↑n + x_1) * η / η))))) = …
  simp only [mul_sum]
  --> ⊢ ∑ x ∈ range N, ∑ i ∈ range 3, ↑η * (c (↑n) a * ∫ (x_1 : ℝ) in 0..1, ↑x_1 ^ a * (↑η * (c' (↑x) i * ↑(oT F i 0 (R + ↑x - (↑n + x_1) * η / η))))) = …
  refine Scg fun k _ => Scg fun b hb => ?_
  --> k : ℕ;  x✝ : k < N;  b : ℕ;  hb : b < 3
  --> ⊢ ↑η * (c (↑n) a * ∫ (x : ℝ) in 0..1, ↑x ^ a * (↑η * (c' (↑k) b * ↑(oT F b 0 (R + ↑k - (↑n + x) * η / η))))) = ↑η * (↑η * (↑(mT (oT F b) a (R + ↑k - ↑n - 1)) * (c (↑n) a * c' (↑k) b)))
  simp only [← ((T.o hb).1.o ha).2.2, ← intervalIntegral.integral_ofReal, ← intervalIntegral.integral_const_mul, ← intervalIntegral.integral_mul_const, mul_div_cancel_right₀ _ e0.ne']
  --> ⊢ ∫ (x : ℝ) in 0..1, ↑η * (c (↑n) a * (↑x ^ a * (↑η * (c' (↑k) b * ↑(oT F b 0 (R + ↑k - (↑n + x))))))) = ∫ (x : ℝ) in 0..1, ↑η * (↑η * (↑(x ^ a * oT F b 0 (R + ↑k - ↑n - 1 + 1 - x)) * (c (↑n) a * c' (↑k) b)))
  congr 1; ext u; push_cast; /-> u : ℝ  ⊢ ↑η * (c (↑n) a * (↑u ^ a * (↑η * (c' (↑k) b * ↑(oT F b 0 (R + ↑k - (↑n + u))))))) = ↑η * (↑η * (↑u ^ a * ↑(oT F b 0 (R + ↑k - ↑n - 1 + 1 - u)) * (c (↑n) a * c' (↑k) b))) -/ ring_nf

def t3 (f : Fin 3 → ℝ → ℂ) (r : Space) := ∏ k, f k (r k)
lemma t3_bf {f : Fin 3 → ℝ → ℂ} (h : ∀ k : Fin 3, Bf (α := ℝ) (f k)) : Bf (t3 f) := (Bf.pi h).comp (PiLp.homeomorph 2 fun _ : Fin 3 => ℝ)
lemma t3_int (f) : ∫ r, t3 f r = ∏ k, ∫ s, f k s := by
  rw [← integral_fintype_prod_volume_eq_prod, ← (PiLp.volume_preserving_toLp _).integral_comp (MeasurableEquiv.toLp 2 _).measurableEmbedding]; /-> ⊢ ∫ (x : Fin 3 → ℝ), t3 f (WithLp.toLp 2 x) ∂volume = ∫ (x : Fin 3 → ℝ), ∏ i, f i (x i) -/ rfl
lemma t3_FT (f q) : FT (t3 f) q = ∏ k, ft (f k) (q k) :=
  (Icg fun r => by simp [t3, PiLp.inner_apply, Fin.prod_univ_three, Fin.sum_univ_three, ex_add]; ring_nf).trans (t3_int _)
def DG (K : Space → ℝ) (f g : Space → ℂ) := ∫ p : Space × Space, K (p.1 - p.2) * (f p.1 * g p.2)
lemma DG_int (t) {f g} (h : Bf f) (h' : Bf g) : HC volume (fun p : Space × Space => gs t (p.1 - p.2) * (f p.1 * g p.2)) (DG (gs t) f g) :=
  ⟨(h.two h').loc (Continuous.locallyIntegrable (by unfold gs; fun_prop)), rfl⟩
lemma t3_DG (t) {f g : Fin 3 → ℝ → ℂ} (h : ∀ k : Fin 3, Bf (α := ℝ) (f k)) (h' : ∀ k, Bf (g k)) : DG (gs t) (t3 f) (t3 g) = ∏ k, I1 t 0 (f k) (g k) := by
  refine (integral_prod _ (DG_int t (t3_bf h) (t3_bf h')).1).trans (Eq.trans ?_ (prod_congr rfl fun k _ =>
    (integral_prod _ (((h k).two (h' k)).loc (Continuous.locallyIntegrable (by unfold gu; fun_prop)))).symm))
  --> ⊢ ∫ (x : Space) (y : Space), ↑(gs t ((x, y).1 - (x, y).2)) * (t3 f (x, y).1 * t3 g (x, y).2) = ∏ k, ∫ (x : ℝ), ∫ (y : ℝ), ↑(gu t (0 + (x, y).2 - (x, y).1)) * (f k (x, y).1 * g k (x, y).2) ∂volume ∂volume
  refine (Icg fun x : Space => (Icg fun y => ?_).trans (t3_int fun k y => gu t (0 + y - x k) * (f k (x k) * g k y))).trans (t3_int fun k x => ∫ y, gu t (0 + y - x) * (f k x * g k y))
  --> x y : Space  ⊢ … = t3 (fun k y => ↑(gu t (0 + y - x.ofLp k)) * (f k (x.ofLp k) * g k y)) y
  simp only [t3, prod_mul_distrib, ← Complex.ofReal_prod, gu, gs, ← exp_sum, EuclideanSpace.norm_sq_eq, mul_sum]
  --> ⊢ ↑(rexp (∑ i, -t ^ 2 * ‖(x - y).ofLp i‖ ^ 2)) * ((∏ x_1, f x_1 (x.ofLp x_1)) * ∏ x, g x (y.ofLp x)) = ↑(rexp (∑ x_1, -(t * (0 + y.ofLp x_1 - x.ofLp x_1)) ^ 2)) * ((∏ x_1, f x_1 (x.ofLp x_1)) * ∏ x, g x (y.ofLp x))
  congr 4; ext k; simp; /-> k : Fin 3  ⊢ t ^ 2 * (x.ofLp k - y.ofLp k) ^ 2 = (t * (y.ofLp k - x.ofLp k)) ^ 2 -/ ring
lemma DD_near {f g} (h : Bf f) (h' : Bf g) {n} {w t : ℕ → ℝ} {u : Space → ℝ} {a b A B C} (hu : HI volume u b) (a0 : 0 ≤ a) (u0 : ∀ x, 0 ≤ u x)
    (e : ∀ x ≠ 0, |1 / ‖x‖ - ∑ j ∈ range n, w j * gs (t j) x| ≤ a + u x) (hA : ∫ x, ‖f x‖ ≤ A) (hB : ∫ x, ‖g x‖ ≤ B) (hC : ∀ x, ‖g x‖ ≤ C) :
    ‖DD f g - ∑ j ∈ range n, w j * DG (gs (t j)) f g‖ ≤ A * (a * B + b * C) := by
  rw [← ((DD_int h h').sub (.sum (range n) fun j _ => (DG_int (t j) h h').smul (w j))).2]
  --> ⊢ ‖∫ (x : Space × Space), (fun x => ↑(1 / ‖x.1 - x.2‖) * (f x.1 * g x.2) - ∑ i ∈ range n, ↑(w i) * (↑(gs (t i) (x.1 - x.2)) * (f x.1 * g x.2))) x‖ ≤ A * (a * B + b * C)
  have I := conv_l hu.1 h.int.norm
  --> I : Integrable (fun p => u (p.1 - p.2) * ‖f p.1‖) volume ∧ ∫ (p : Space × Space), u (p.1 - p.2) * ‖f p.1‖ = (∫ (x : Space), u x) * ∫ (x : Space), ‖f x‖
  have J := (HI.smul ⟨h.int.norm.mul_prod h'.int.norm, integral_prod_mul (μ := volume) (ν := volume) (‖f ·‖) (‖g ·‖)⟩ a).add (HI.smul I C)
  --> J : HI (volume.prod volume) (fun x => a * (‖f x.1‖ * ‖g x.2‖) + C * (u (x.1 - x.2) * ‖f x.1‖)) (a * ((∫ (x : Space), ‖f x‖) * ∫ (y : Space), ‖g y‖) + C * ((∫ (x : Space), u x) * ∫ (x : Space), ‖f x‖))
  refine (norm_integral_le_of_norm_le J.1 (((quasiMeasurePreserving_sub volume volume).ae (Measure.ae_ne _ 0)).mono fun p hp => ?_)).trans (J.2.trans_le ?_)
  --> p : Space × Space;  hp : p.1 - p.2 ≠ 0
  --> ⊢ ‖↑(1 / ‖p.1 - p.2‖) * (f p.1 * g p.2) - ∑ i ∈ range n, ↑(w i) * (↑(gs (t i) (p.1 - p.2)) * (f p.1 * g p.2))‖ ≤ a * (‖f p.1‖ * ‖g p.2‖) + C * (u (p.1 - p.2) * ‖f p.1‖)
  · simp only [← mul_assoc (w _ : ℂ) (gs _ _), ← sum_mul, ← sub_mul, norm_mul]; norm_cast
    --> ⊢ ‖1 / ‖p.1 - p.2‖ - ∑ i ∈ range n, w i * gs (t i) (p.1 - p.2)‖ * (‖f p.1‖ * ‖g p.2‖) ≤ …
    have := u0 (p.1 - p.2)
    --> this : 0 ≤ u (p.1 - p.2)
    rw [norm_eq_abs]; /-> ⊢ |…| * (‖f p.1‖ * ‖g p.2‖) ≤ … -/ linear_combination ‖f p.1‖ * ‖g p.2‖ * e _ hp + ‖f p.1‖ * u (p.1 - p.2) * hC p.2
  --> ⊢ a * ((∫ (x : Space), ‖f x‖) * ∫ (y : Space), ‖g y‖) + C * ((∫ (x : Space), u x) * ∫ (x : Space), ‖f x‖) ≤ A * (a * B + b * C)
  have := hu.nn u0; have := (norm_nonneg _).trans (hC 0); have : 0 ≤ A := le_trans (by positivity) hA
  grw [hu.2, ← hB, ← hA]; /-> ⊢ … + C * (b * ∫ (x : Space), ‖f x‖) ≤ (∫ (x : Space), ‖f x‖) * ((a * ∫ (x : Space), ‖g x‖) + b * C) -/ linarith
lemma quad {n : Finset ℕ} {w t M : ℕ → ℝ} {a δ : ℝ} (a0 : 0 < a) (M0 : M 0 = 3) (M1 : ∀ k, M (k + 1) = (2 * (k + 1) * M k - (15 / 16) ^ (k + 1)) / (2 * (k + 1) + 1))
    (hj : ∀ j ∈ n, 0 ≤ w j ∧ a ≤ t j ∧ t j ≤ 4 * a)
    (h1 : ∀ k < 1000, |a * M k - √π / 2 * ∑ j ∈ n, w j * (1 - (t j / a) ^ 2 / 16) ^ k| ≤ δ * (63 / 64) ^ k)
    (h2 : (a * 3 + √π / 2 * ∑ j ∈ n, w j) * (20 / 21) ^ 1000 ≤ δ) (x) : |vr a (4 * a) x - ∑ j ∈ n, w j * gs (t j) x| ≤ 2 / √π * (δ * gs (a / 2) x) := by
  generalize 1000 = K at *
  --> K : ℕ
  --> h1 : ∀ k < K, |a * M k - √π / 2 * ∑ j ∈ n, w j * (1 - (t j / a) ^ 2 / 16) ^ k| ≤ δ * (63 / 64) ^ k
  --> h2 : (a * 3 + √π / 2 * ∑ j ∈ n, w j) * (20 / 21) ^ K ≤ δ
  let r (t : ℝ) := 1 - (t / a) ^ 2 / 16
  have cr : Continuous r := by fun_prop
  have a4 : a ≤ 4 * a := by linarith
  have rb (t) (h : a ≤ t ∧ t ≤ 4 * a) (k : ℕ) : ‖r t ^ k‖ ≤ (15 / 16) ^ k := by
    rw [← one_le_div a0, ← div_le_iff₀ a0] at h
    --> h : 1 ≤ t / a ∧ t / a ≤ 4
    rw [norm_pow]; gcongr; /-> ⊢ ‖r t‖ ≤ 15 / 16 -/ refine abs_le.2 ⟨?_, ?_⟩ <;> simp only [r] <;> nlinarith
  have ra : r a = 15 / 16 ∧ r (4 * a) = 0 ∧ r (a / 2) = 63 / 64 := by simp only [r]; field_simp; /-> ⊢ 16 - 1 = 15 ∧ 16 - 4 ^ 2 = 16 * 0 ∧ (16 * 2 ^ 2 - 1) * 64 = 16 * 2 ^ 2 * 63 -/ norm_num
  have m (k) : a * M k = ∫ t in a..4 * a, r t ^ k := by
    induction k with | zero => simp [M0]; ring | succ k ih => ?_
    --> ih : a * M k = ∫ (t : ℝ) in a..4 * a, r t ^ k  ⊢ a * M (k + 1) = ∫ (t : ℝ) in a..4 * a, r t ^ (k + 1)
    have := intervalIntegral.integral_eq_sub_of_hasDerivAt (a := a) (b := 4 * a) (f := fun t => t * r t ^ (k + 1)) (f' := fun t => (2 * k + 3) * r t ^ (k + 1) - (2 * k + 2) * r t ^ k)
      (fun t _ => ((hasDerivAt_id' t).fun_mul ((((((hasDerivAt_id' t).div_const a).fun_pow 2).div_const 16).const_sub 1).fun_pow _)).congr_deriv (by simp [r]; ring)) ?_
    --> this : ∫ (y : ℝ) in a..4 * a, (2 * ↑k + 3) * r y ^ (k + 1) - (2 * ↑k + 2) * r y ^ k = 4 * a * r (4 * a) ^ (k + 1) - a * r a ^ (k + 1)
    rw [intervalIntegral.integral_sub] at this
    --> this : (∫ (x : ℝ) in a..4 * a, (2 * ↑k + 3) * r x ^ (k + 1)) - ∫ (x : ℝ) in a..4 * a, (2 * ↑k + 2) * r x ^ k = …
    simp [← ih, ra] at this
    --> this : ((2 * ↑k + 3) * ∫ (x : ℝ) in a..4 * a, r x ^ (k + 1)) - (2 * ↑k + 2) * (a * M k) = -(a * (15 / 16) ^ (k + 1))
    rw [M1, ← mul_div_assoc, div_eq_iff (by positivity)]; /-> ⊢ a * (2 * (↑k + 1) * M k - (15 / 16) ^ (k + 1)) = (∫ (t : ℝ) in a..4 * a, r t ^ (k + 1)) * (2 * (↑k + 1) + 1) -/ linarith
    --> ⊢ IntervalIntegrable (fun y => (2 * ↑k + 3) * r y ^ (k + 1)) volume a (4 * a)
    all_goals exact Continuous.intervalIntegrable (by fun_prop) _ _
  have ui (t) (h : t ∈ Set.uIoc a (4 * a)) := rb t (Set.Ioc_subset_Icc_self (Set.uIoc_of_le a4 ▸ h))
  --> ui : ∀ t ∈ Set.uIoc a (4 * a), ∀ (k : ℕ), ‖r t ^ k‖ ≤ (15 / 16) ^ k
  have all (k) : ‖a * M k - √π / 2 * ∑ j ∈ n, w j * r (t j) ^ k‖ ≤ δ * (63 / 64) ^ k := by
    refine (lt_or_ge k K).elim (h1 k) fun e => ?_
    --> e : K ≤ k
    have := sum_nonneg fun j h => (hj j h).1
    --> this : 0 ≤ ∑ i ∈ n, w i
    grw [← h2, ← pow_le_pow_of_le_one (by norm_num) (by norm_num) e, m, norm_sub_le, intervalIntegral.norm_integral_le_of_norm_le_const fun t h => ui t h k,
      norm_mul, norm_sum_le_of_le n fun j h => norm_mul_le_of_le (norm_of_nonneg (hj j h).1).le (rb _ (hj j h).2 k),
      ← sum_mul, abs_of_nonneg (by linarith), norm_of_nonneg (by positivity), mul_assoc _ (_ ^ k), ← mul_pow]
    --> ⊢ (15 / 16) ^ k * (4 * a - a) + √π / 2 * ((∑ i ∈ n, w i) * (15 / 16) ^ k) ≤ (a * 3 + √π / 2 * ∑ j ∈ n, w j) * (20 / 21 * (63 / 64)) ^ k
    norm_num; /-> ⊢ … ≤ (a * 3 + √π / 2 * ∑ i ∈ n, w i) * (15 / 16) ^ k -/ linarith
  let p (k : ℕ) := gs (4 * a) x * ((16 * a ^ 2 * ‖x‖ ^ 2) ^ k / k.factorial)
  have p0 (k) : ‖p k‖ ≤ p k := (norm_of_nonneg (by simp only [p, gs]; positivity)).le
  have S (t) : HasSum (fun k => r t ^ k * p k) (gs t x) := by
    convert! (NormedSpace.expSeries_div_hasSum_exp (r t * (16 * a ^ 2 * ‖x‖ ^ 2))).mul_left (gs (4 * a) x) using 1
    --> ⊢ (fun k => r t ^ k * p k) = fun i => gs (4 * a) x * ((r t * (16 * a ^ 2 * ‖x‖ ^ 2)) ^ i / ↑i.factorial)
    · ext k; rw [mul_pow]; simp only [p]; /-> k : ℕ  ⊢ r t ^ k * (gs (4 * a) x * ((16 * a ^ 2 * ‖x‖ ^ 2) ^ k / ↑k.factorial)) = gs (4 * a) x * (r t ^ k * (16 * a ^ 2 * ‖x‖ ^ 2) ^ k / ↑k.factorial) -/ ring
    --> ⊢ gs t x = gs (4 * a) x * NormedSpace.exp (r t * (16 * a ^ 2 * ‖x‖ ^ 2))
    · simp only [← exp_eq_exp_ℝ, gs, ← exp_add, r]; congr 1; field_simp; /-> ⊢ -(t ^ 2 * ‖x‖ ^ 2) = ‖x‖ ^ 2 * (-(4 ^ 2 * a ^ 2) + (a ^ 2 * 16 - t ^ 2)) -/ ring
  have S2 := intervalIntegral.hasSum_integral_of_dominated_convergence (μ := volume) (a := a) (b := 4 * a) (F := fun k t => r t ^ k * p k) (fun k _ => r a ^ k * p k)
    (fun _ => by fun_prop) (fun k => ae_of_all _ fun t h => norm_mul_le_of_le (ra.1 ▸ ui t h k) (p0 k)) (ae_of_all _ fun _ _ => (S a).summable) (by simp) (ae_of_all _ fun t _ => S t)
  --> S2 : HasSum (fun n => ∫ (t : ℝ) in a..4 * a, r t ^ n * p n) (∫ (t : ℝ) in a..4 * a, gs t x)
  have := (S2.sub ((hasSum_sum (s := n) fun j _ => (S (t j)).mul_left (w j)).mul_left (√π / 2))).norm_le_of_bounded ((S (a / 2)).mul_left δ) fun k => by
    --> k : ℕ
    --> ⊢ ‖(∫ (t : ℝ) in a..4 * a, r t ^ k * p k) - √π / 2 * ∑ i ∈ n, w i * (r (t i) ^ k * p k)‖ ≤ δ * (r (a / 2) ^ k * p k)
    simp only [intervalIntegral.integral_mul_const, ← m, ← mul_assoc, ← sum_mul, ← sub_mul, ra]
    --> ⊢ ‖(a * M k - √π / 2 * ∑ i ∈ n, w i * r (t i) ^ k) * p k‖ ≤ δ * (63 / 64) ^ k * p k
    exact norm_mul_le_of_le (all k) (p0 k)
  --> this : ‖(∫ (t : ℝ) in a..4 * a, gs t x) - √π / 2 * ∑ i ∈ n, w i * gs (t i) x‖ ≤ δ * gs (a / 2) x
  refine le_trans (congrArg abs ?_).le (norm_mul_le_of_le (norm_of_nonneg (by positivity)).le this)
  --> ⊢ … = 2 / √π * ((∫ (t : ℝ) in a..4 * a, gs t x) - √π / 2 * ∑ i ∈ n, w i * gs (t i) x)
  rw [vr_eq a4]; /-> ⊢ (2 / √π * ∫ (t : ℝ) in a..4 * a, gs t x) - ∑ j ∈ n, w j * gs (t j) x = … -/ field_simp
end Jel
end

/-! Part U5 -/
noncomputable section
set_option maxRecDepth 512
namespace Jel
open MeasureTheory Filter Topology Real
open Finset hiding val
open scoped RealInnerProductSpace
open Numerics
open scoped Matrix Matrix.Norms.Frobenius
section
variable {ι : Type} [Fintype ι] [DecidableEq ι] {γ J : ι → ι → ℝ} {g c u : ℝ}
lemma aut (e : ι ≃ ι) (h : ∀ x y, γ (e x) (e y) = γ x y) (k : ∀ x y, J (e x) (e y) = J x y) :
    (∀ x y, M1 γ J (e x) (e y) = M1 γ J x y) ∧ (∀ x x' y y', conn γ J (e x) (e x') (e y) (e y') = conn γ J x x' y y') ∧ ∀ g c u x y, benv γ J g c u (e x) (e y) = benv γ J g c u x y := by
  have K (α β : ι → ℝ) (a : ∀ i, α (e i) = β i) : ZZ γ (De α) = ZZ γ (De β) ∧ ∀ x y, GG γ (De α) (e x) (e y) = GG γ (De β) x y := by
    have : 1 + Mm γ (De β) = (1 + Mm γ (De α)).submatrix e e := by
      ext i j; simp [Mm_ap, Matrix.one_apply]; /-> i j : ι  ⊢ ∑ k, De β k * (↑(γ i k) * ↑(γ k j)) = ∑ k, De α k * (↑(γ (e i) k) * ↑(γ k (e j))) -/ exact Fintype.sum_equiv e _ _ (by simp [De, a, h])
    simp only [ZZ, GG, RR, this, Matrix.det_submatrix_equiv_self, Matrix.inv_submatrix_equiv, Matrix.mul_apply, true_and]
    --> ⊢ ∀ (x y : ι), ∑ j, (1 + Mm γ (De α))⁻¹ (e x) j * PP γ j (e y) = ∑ j, (1 + Mm γ (De α))⁻¹.submatrix (⇑e) (⇑e) x j * PP γ j y
    exact fun x y => (Fintype.sum_equiv e _ _ (by simp [PP, h])).symm
  have m (x y) : M1 γ J (e x) (e y) = M1 γ J x y := by simp only [M1, K (al J (e x) (e y)) (al J x y) (by simp [al, k])]
  refine ⟨m, fun x x' y y' => ?_, fun g c u x y => ?_⟩
  --> x x' y y' : ι  ⊢ conn γ J (e x) (e x') (e y) (e y') = conn γ J x x' y y'
  · simp only [conn, m, M2, HH, k, K (al J (e x) (e x') + al J (e y) (e y')) (al J x x' + al J y y') (by simp [al, k])]
  --> g c u : ℝ;  x y : ι
  · have s (x) (f : ι → ℝ) : ∑ i, J (e x) i * f i = ∑ i, J x i * f (e i) := by rw [← e.sum_comp]; /-> ⊢ ∑ i, J (e x) (e i) * f (e i) = ∑ i, J x i * f (e i) -/ simp [k]
    simp only [benv, s, h, k]
variable (P : Proj γ g) (K : JOK γ J c u)
lemma conn_swap (sy : ∀ x y, J x y = J y x) (x x' y y') : conn γ J y y' x x' = conn γ J x x' y y' := by
  simp only [conn, M2, HH, sy y x, sy y' x', add_comm (al J y y')]; ring
lemma conn_diag (x y) : conn γ J x x y y = (-2 * (γ x y * γ y x) : ℝ) := by
  have a (x) : al J x x = 0 := by ext; /-> ⊢ al J x x x✝ = 0 x✝ -/ simp [al]
  have b : De (0 : ι → ℝ) = 0 := by ext; /-> ⊢ De 0 x✝ = 0 x✝ -/ simp [De]
  simp [conn, M2, M1, HH, a, b, ZZ, GG, RR, PP]; /-> ⊢ 4 * (↑(γ x x) * ↑(γ y y)) - 2 * (↑(γ x y) * ↑(γ y x)) - 2 * ↑(γ x x) * (2 * ↑(γ y y)) = -(2 * (↑(γ x y) * ↑(γ y x))) -/ ring
include P K in
lemma conn_conj (x x' y y') : conn γ J x' x y' y = star (conn γ J x x' y y') := by
  have k {α β : ι → ℝ} (h : Good γ c (De α)) (a : β = -α) : ZZ γ (De β) = star (ZZ γ (De α)) ∧ GG γ (De β) = (GG γ (De α))ᴴ := by
    have : De β = star (De α) := by ext; /-> ⊢ De β x✝ = star (De α) x✝ -/ simp [De, a, conj_ex]
    rw [← P.pr h, ZZ, ZZ, ← Matrix.det_conjTranspose]
    --> ⊢ (1 + Mm γ (De β)).det = (1 + Mm γ (De α))ᴴ.det ∧ GG γ (De β) = (PP γ * RR γ (De α))ᴴ
    simp [GG, RR, Matrix.conjTranspose_nonsing_inv, P.mh, P.ph, this, -Matrix.det_conjTranspose]
  have a (x x') : al J x' x = -al J x x' := by ext; /-> ⊢ al J x' x x✝ = (-al J x x') x✝ -/ simp [al]
  simp [conn, M2, M1, HH, k (good1 P K x x') (a ..), k (good1 P K y y') (a ..), k (β := al J x' x + al J y' y) (good2 P K x x' y y') (by rw [a x, a y, neg_add]), conj_ex, mul_comm]
end
abbrev Z3 := Fin 3 → ℤ
def Bx (R : ℕ) : Finset Z3 := Fintype.piFinset fun _ => Icc (-R) R
lemma mem_Bx {R r} : r ∈ Bx R ↔ ∀ k, (r k).natAbs ≤ R := by simp only [Bx, Fintype.mem_piFinset, mem_Icc]; exact forall_congr' fun _ => by omega
def ab3 {α} (f : ℕ → ℕ → ℕ → α) (r : Z3) := f (r 0).natAbs (r 1).natAbs (r 2).natAbs
lemma sum_pi3 {M α} [AddCommMonoid M] (s : Finset α) (f : (Fin 3 → α) → M) : ∑ r ∈ Fintype.piFinset fun _ => s, f r = ∑ a ∈ s, ∑ b ∈ s, ∑ c ∈ s, f ![a, b, c] := by
  simp only [← sum_product']; symm
  --> ⊢ ∑ x ∈ s ×ˢ s ×ˢ s, f ![x.1, x.2.1, x.2.2] = ∑ r ∈ Fintype.piFinset fun x => s, f r
  refine sum_nbij' (fun p => ![p.1, p.2.1, p.2.2]) (fun r => (r 0, r 1, r 2)) ?_ ?_ ?_ ?_ ?_ <;> simp [Fin.forall_fin_succ, funext_iff]
lemma fold1 {M} [AddCommMonoid M] (R : ℕ) (f : ℤ → M) : ∑ a ∈ Icc (-R : ℤ) R, f a = ∑ n ∈ range (R + 1), (f n + if n = 0 then 0 else f (-n)) := by
  induction R with | zero => simp | succ R ih => ?_
  --> ih : ∑ a ∈ Icc (-↑R) ↑R, f a = ∑ n ∈ range (R + 1), (f ↑n + if n = 0 then 0 else f (-↑n))
  --> ⊢ ∑ a ∈ Icc (-↑(R + 1)) ↑(R + 1), f a = ∑ n ∈ range (R + 1 + 1), (f ↑n + if n = 0 then 0 else f (-↑n))
  rw [sum_range_succ, ← ih, show Icc (-(R + 1 : ℕ) : ℤ) (R + 1 : ℕ) = insert (R + 1 : ℤ) (insert (-(R + 1) : ℤ) (Icc (-R : ℤ) R)) by ext; simp only [mem_insert, mem_Icc]; /-> a✝ : ℤ  ⊢ -↑(R + 1) ≤ a✝ ∧ a✝ ≤ ↑(R + 1) ↔ a✝ = ↑R + 1 ∨ a✝ = -(↑R + 1) ∨ -↑R ≤ a✝ ∧ a✝ ≤ ↑R -/ omega,
    sum_insert (by simp; omega), sum_insert (by simp)]
  --> ⊢ f (↑R + 1) + (f (-(↑R + 1)) + ∑ x ∈ Icc (-↑R) ↑R, f x) = ∑ a ∈ Icc (-↑R) ↑R, f a + (f ↑(R + 1) + if R + 1 = 0 then 0 else f (-↑(R + 1)))
  simp; /-> ⊢ f (↑R + 1) + (f (-1 + -↑R) + ∑ x ∈ Icc (-↑R) ↑R, f x) = ∑ x ∈ Icc (-↑R) ↑R, f x + (f (↑R + 1) + f (-1 + -↑R)) -/ abel
lemma fold3 {M} [CommSemiring M] (R) (f : ℕ → ℕ → ℕ → M) (g : Fin 3 → ℤ → M) (G : Fin 3 → ℕ → M) (h : ∀ k (n : ℕ), (g k n + if n = 0 then 0 else g k (-n)) = G k n) :
    ∑ r ∈ Bx R, (∏ k, g k (r k)) * ab3 f r = ∑ a ∈ range (R + 1), G 0 a * ∑ b ∈ range (R + 1), G 1 b * ∑ c ∈ range (R + 1), G 2 c * f a b c := by
  have e (k) (f : ℕ → M) : ∑ a ∈ range (R + 1), G k a * f a = ∑ a ∈ Icc (-R : ℤ) R, g k a * f a.natAbs := by simp [fold1, ← h, add_mul]
  simp only [e]; /-> ⊢ … = ∑ a ∈ Icc (-↑R) ↑R, g 0 a * ∑ a_1 ∈ Icc (-↑R) ↑R, g 1 a_1 * ∑ a_2 ∈ Icc (-↑R) ↑R, g 2 a_2 * f a.natAbs a_1.natAbs a_2.natAbs -/ simp [Bx, sum_pi3, Fin.prod_univ_three, ab3, mul_sum, mul_assoc]
lemma ad_eq (a b : ℕ) : ad a b = (a - b : ℤ).natAbs := by unfold ad; omega
@[irreducible] def Lj (j : ℕ) := max 1 (pQ * (2 * j + 1))
instance LjNe (j) : NeZero (Lj j) := ⟨by unfold Lj; /-> ⊢ max 1 (pQ * (2 * j + 1)) ≠ 0 -/ omega⟩
abbrev TO (j) := Fin 3 → ZMod (Lj j)
variable {j : ℕ}
def cs (j) : Z3 →+ TO j := .mk' (fun r k => r k) fun _ _ => by ext; /-> x✝ : Fin 3  ⊢ ↑((x✝² + x✝¹) x✝) = ((fun k => ↑(x✝² k)) + fun k => ↑(x✝¹ k)) x✝ -/ simp
def vm (x : TO j) : Z3 := fun k => (x k).valMinAbs
lemma cs_ap (r k) : cs j r k = r k := rfl
@[simp] lemma cs_vm (x : TO j) : cs j (vm x) = x := by ext; /-> x✝ : Fin 3  ⊢ (cs j) (vm x) x✝ = x x✝ -/ simp [cs_ap, vm]
lemma vm_cs {r : Z3} (h : ∀ k, 2 * (r k).natAbs < Lj j) : vm (cs j r) = r :=
  funext fun k => (ZMod.valMinAbs_spec ..).2 ⟨rfl, by have := h k; /-> this : 2 * (r k).natAbs < Lj j  ⊢ r k * 2 ∈ Set.Ioc (-↑(Lj j)) ↑(Lj j) -/ constructor <;> omega⟩
def chi (x y : TO j) : ℂ := ∏ k, ZMod.stdAddChar (x k * y k)
lemma chi_sub (x y z : TO j) : chi x (y - z) = chi x y * star (chi x z) := by
  simp [chi, ← prod_mul_distrib, sub_eq_add_neg, mul_add, AddChar.map_add_eq_mul, AddChar.map_neg_eq_conj]
lemma chi_comm (x y : TO j) : chi x y = chi y x := by simp [chi, mul_comm]
lemma chi_sum (y : TO j) : ∑ x, chi x y = if y = 0 then (Lj j : ℂ) ^ 3 else 0 := by
  simp only [chi]; rw [← Fintype.prod_sum fun k x => ZMod.stdAddChar (x * y k)]
  --> ⊢ ∏ i, ∑ j_1, ZMod.stdAddChar (j_1 * y i) = if y = 0 then ↑(Lj j) ^ 3 else 0
  simp [AddChar.sum_mulShift _ (ZMod.isPrimitive_stdAddChar _), prod_ite_zero, funext_iff]
lemma chi_cs (r s : Z3) : chi (cs j r) (cs j s) = ∏ k, ex (2 * r k * (π * s k / Lj j)) :=
  prod_congr rfl fun k _ => by rw [cs_ap, cs_ap, ← Int.cast_mul, ZMod.stdAddChar_coe, ex]; push_cast; /-> ⊢ Complex.exp (2 * ↑π * Complex.I * (↑(r k) * ↑(s k)) / ↑(Lj j)) = Complex.exp (2 * ↑(r k) * (↑π * ↑(s k) / ↑(Lj j)) * Complex.I) -/ ring_nf
def FS (j) := {i ∈ Bx pF | ab3 occ i = 1} ×ˢ Bx j
def kk (j : ℕ) (p : Z3 × Z3) : Z3 := fun k => (2 * j + 1) * p.1 k + p.2 k
def dir (j : ℕ) (θ : ℝ) := (∑ n ∈ range (j + 1), mlt n * cos (2 * n * (θ / (2 * j + 1)))) / (2 * j + 1)
lemma mul_sinc (x) : x * sinc x = sin x := by unfold sinc; /-> ⊢ (x * if x = 0 then 1 else sin x / x) = sin x -/ split_ifs <;> simp [*, mul_div_cancel₀]
lemma dir_lim (θ) : Tendsto (dir · θ) atTop (𝓝 (sinc θ)) := by
  have a (j : ℕ) (x) : (∑ n ∈ range (j + 1), mlt n * cos (2 * n * x)) * sinc x = (2 * j + 1) * sinc ((2 * j + 1) * x) := by
    induction j with | zero => simp [mlt] | succ j ih => ?_
    --> ih : (∑ n ∈ range (j + 1), ↑(mlt n) * cos (2 * ↑n * x)) * sinc x = (2 * ↑j + 1) * sinc ((2 * ↑j + 1) * x)
    --> ⊢ (∑ n ∈ range (j + 1 + 1), ↑(mlt n) * cos (2 * ↑n * x)) * sinc x = (2 * ↑(j + 1) + 1) * sinc ((2 * ↑(j + 1) + 1) * x)
    rw [sum_range_succ, add_mul, ih, mlt, if_neg (by simp)]
    --> ⊢ (2 * ↑j + 1) * sinc ((2 * ↑j + 1) * x) + ↑2 * cos (2 * ↑(j + 1) * x) * sinc x = …
    by_cases e : x = 0; simp [e]; /-> e : x = 0  ⊢ 2 * ↑j + 1 + 2 = 2 * (↑j + 1) + 1 -/ ring
    --> e : ¬x = 0
    refine mul_left_cancel₀ e ?_; push_cast
    --> ⊢ x * (… + 2 * cos (2 * (↑j + 1) * x) * sinc x) = x * ((2 * (↑j + 1) + 1) * sinc ((2 * (↑j + 1) + 1) * x))
    linear_combination (norm := ring_nf) 2 * cos (2 * (j + 1) * x) * mul_sinc x + mul_sinc ((2 * j + 1) * x) - mul_sinc ((2 * j + 3) * x) - sin_sub_sin ((2 * j + 3) * x) ((2 * j + 1) * x)
  have t : Tendsto (fun j : ℕ => sinc (θ / (2 * j + 1))) atTop (𝓝 1) := (continuous_sinc.tendsto' 0 1 (by simp)).comp
    (tendsto_const_nhds.div_atTop ((tendsto_natCast_atTop_atTop.const_mul_atTop two_pos).atTop_add tendsto_const_nhds))
  rw [← div_one (sinc θ)]
  --> ⊢ Tendsto (fun x => dir x θ) atTop (𝓝 (sinc θ / 1))
  refine (tendsto_const_nhds.div t one_ne_zero).congr' ((t.eventually_ne one_ne_zero).mono fun j h => (div_eq_div_iff h (by positivity)).2 ?_)
  --> j : ℕ;  h : sinc (θ / (2 * ↑j + 1)) ≠ 0
  --> ⊢ sinc θ * (2 * ↑j + 1) = (∑ n ∈ range (j + 1), ↑(mlt n) * cos (2 * ↑n * (θ / (2 * ↑j + 1)))) * sinc (θ / (2 * ↑j + 1))
  rw [a, mul_div_cancel₀ _ (by positivity), mul_comm]
def gZ (D : ℝ → ℝ) (r : Z3) := ∑ i ∈ Bx pF, (∏ k, cos (2 * i k * (π * r k / pQ)) * D (π * r k / pQ) / pQ) * ab3 (fun a b c => (occ a b c : ℝ)) i
lemma gZ_eq (r) : gZ sinc r = ab3 gI r :=
  fold3 _ _ (fun k i => cos (2 * i * (π * r k / pQ)) * sinc (π * r k / pQ) / pQ) (fun k => gc (r k).natAbs) fun k n => by
    --> ⊢ (cos (2 * ↑↑n * (π * ↑(r k) / ↑pQ)) * sinc (π * ↑(r k) / ↑pQ) / ↑pQ + if n = 0 then 0 else cos (2 * ↑(-↑n) * (π * ↑(r k) / ↑pQ)) * sinc (π * ↑(r k) / ↑pQ) / ↑pQ) = gc (r k).natAbs n
    have e (x : ℕ) : gc x n = mlt n * cos (2 * n * (π * x / pQ)) * sinc (π * x / pQ) / pQ := by by_cases h : pQ = 0 <;> simp [gc, sinc, h]
    obtain ⟨m, h | h⟩ := (r k).eq_nat_or_neg <;> by_cases a : n = 0 <;> rw [e] <;> simp [h, a, mlt, neg_div] <;> ring
def gL (x : TO j) : ℝ := ((∑ p ∈ FS j, chi (cs j (kk j p)) x) / Lj j ^ 3).re
def JL (x : TO j) : ℝ := ab3 jv (vm x) / 1024
def gg (j) (x y : TO j) := gL (y - x)
def JJ (j) (x y : TO j) := JL (y - x)
def act {A} [AddCommGroup A] (e : Fin 3 → ℤˣ) (p : Equiv.Perm (Fin 3)) : (Fin 3 → A) ≃+ (Fin 3 → A) where
  toFun x k := e k • x (p k)
  invFun x k := (e (p.symm k))⁻¹ • x (p.symm k)
  left_inv _ := by simp [smul_smul]
  right_inv _ := by simp [smul_smul]
  map_add' _ _ := by ext; /-> x✝ : Fin 3  ⊢ e x✝ • (x✝² + x✝¹) (p x✝) = ((fun k => e k • x✝² (p k)) + fun k => e k • x✝¹ (p k)) x✝ -/ simp
lemma act_ap {A} [AddCommGroup A] (e p) (x : Fin 3 → A) (k) : act e p x k = (e k : ℤ) • x (p k) := rfl
lemma act_abs (e p) (x : Z3) (k) : (act e p x k).natAbs = (x (p k)).natAbs := by simp [act_ap, Int.natAbs_mul]
lemma cs_act (e p r) : cs j (act e p r) = act e p (cs j r) := by ext; /-> x✝ : Fin 3  ⊢ (cs j) ((act e p) r) x✝ = (act e p) ((cs j) r) x✝ -/ simp [cs_ap, act_ap]
lemma ab3_act (e p r) : ab3 jv (act e p r) = ab3 jv r ∧ ab3 occ (act e p r) = ab3 occ r := by
  have a := p.sum_comp univ (fun k => (r k).natAbs * (r k).natAbs) (by simp)
  --> a : ∑ x, (r (p x)).natAbs * (r (p x)).natAbs = ∑ x, (r x).natAbs * (r x).natAbs
  have b := p.sum_comp univ (fun k => (r k).natAbs) (by simp)
  --> b : ∑ x, (r (p x)).natAbs = ∑ x, (r x).natAbs
  simp only [Fin.sum_univ_three] at a b
  --> a : (r (p 0)).natAbs * (r (p 0)).natAbs + (r (p 1)).natAbs * (r (p 1)).natAbs + (r (p 2)).natAbs * (r (p 2)).natAbs = (r 0).natAbs * (r 0).natAbs + (r 1).natAbs * (r 1).natAbs + (r 2).natAbs * (r 2).natAbs
  --> b : (r (p 0)).natAbs + (r (p 1)).natAbs + (r (p 2)).natAbs = (r 0).natAbs + (r 1).natAbs + (r 2).natAbs
  simp only [ab3, act_abs, jv, occ, a, b, and_self]
lemma JL_act (e p) (x : TO j) : JL (act e p x) = JL x := by
  have a (k) : (vm (act e p x) k).natAbs = (act e p (vm x) k).natAbs := by
    rcases Int.units_eq_one_or (e k) with h | h <;> simp [vm, act_ap, h, ZMod.natAbs_valMinAbs_neg]
  rw [JL, JL, ← (ab3_act e p (vm x)).1]; /-> ⊢ ↑(ab3 jv (vm ((act e p) x))) / 1024 = ↑(ab3 jv ((act e p) (vm x))) / 1024 -/ simp only [ab3, a]
lemma act_neg (x : TO j) : act (-1) 1 x = -x := by ext; /-> x✝ : Fin 3  ⊢ (act (-1) 1) x x✝ = (-x) x✝ -/ simp [act_ap]
lemma JL_neg (x : TO j) : JL (-x) = JL x := by rw [← act_neg, JL_act]
lemma JJ_sy (x y) : JJ j x y = JJ j y x := by rw [JJ, ← JL_neg, neg_sub, JJ]
lemma occ_sum {M} [CommSemiring M] (f : Z3 × Z3 → M) : ∑ p ∈ FS j, f p = ∑ i ∈ Bx pF, (∑ s ∈ Bx j, f (i, s)) * ab3 (fun a b c => (occ a b c : M)) i := by
  rw [FS, sum_product, sum_filter]; refine sum_congr rfl fun i _ => ?_
  --> i : Z3;  x✝ : i ∈ Bx pF  ⊢ (if ab3 occ i = 1 then ∑ y ∈ Bx j, f (i, y) else 0) = …
  simp [ab3, occ]
lemma ex_fold (n : ℕ) (θ) : (ex (2 * (n : ℤ) * θ) + if n = 0 then 0 else ex (2 * (-n : ℤ) * θ)) = (mlt n * cos (2 * n * θ) : ℝ) := by
  unfold mlt; /-> ⊢ … = ↑(↑(if n = 0 then 1 else 2) * cos (2 * ↑n * θ)) -/ split_ifs with e <;> simp [e, ex, Complex.two_cos]
lemma jv_sup {r} (h : ab3 jv r ≠ 0) (k) : (r k).natAbs ≤ pJ := by
  refine Nat.le_of_lt_succ (Nat.mul_self_lt_mul_self_iff.1 (lt_of_le_of_lt ?_ (ite_ne_right_iff.1 h).1))
  --> ⊢ (r k).natAbs * (r k).natAbs ≤ (r 0).natAbs * (r 0).natAbs + (r 1).natAbs * (r 1).natAbs + (r 2).natAbs * (r 2).natAbs
  fin_cases k <;> simp <;> omega
def bz (t : ℕ) : Z3 := fun k => bo t k - pJ
lemma jo_bz (t) : jo (bo t 0) (bo t 1) (bo t 2) = ab3 jv (bz t) := by simp [jo, ab3, bz, ad_eq]
def cv (f : TO j → ℝ) (x : TO j) := ∑ i, JL i * f (x + i)
def bL (x : TO j) := benv (gg j) (JJ j) g0 pC pU 0 x
lemma aut_tr (z : TO j) : (∀ x y, M1 (gg j) (JJ j) (x - z) (y - z) = M1 (gg j) (JJ j) x y) ∧ (∀ x x' y y', conn (gg j) (JJ j) (x - z) (x' - z) (y - z) (y' - z) = conn (gg j) (JJ j) x x' y y') ∧
    ∀ g c u x y, benv (gg j) (JJ j) g c u (x - z) (y - z) = benv (gg j) (JJ j) g c u x y := aut (.subRight z) (by simp [gg]) (by simp [JJ])
variable (F : FactsU)
include F
lemma Q_pos : 0 < pQ := by have := F.1.2.2.1; /-> this : 2 * pF < pQ -/ omega
lemma Lj_eq (j) : Lj j = pQ * (2 * j + 1) := by unfold Lj; /-> ⊢ max 1 (pQ * (2 * j + 1)) = pQ * (2 * j + 1) -/ exact max_eq_right (Nat.mul_pos (Q_pos F) (by simp))
lemma Lj_ge (j) : 2 * j < Lj j := by rw [Lj_eq F]; /-> ⊢ 2 * j < pQ * (2 * j + 1) -/ nlinarith [Q_pos F]
lemma g_form (r) : (∑ p ∈ FS j, chi (cs j (kk j p)) (cs j r)) / Lj j ^ 3 = gZ (dir j) r := by
  have q := Q_pos F
  --> q : 0 < pQ
  rw [sum_div, occ_sum, gZ, fold3 _ _ (fun k i => cos (2 * i * (π * r k / pQ)) * dir j (π * r k / pQ) / pQ) (fun k n => mlt n * cos (2 * n * (π * r k / pQ)) * (dir j (π * r k / pQ) / pQ))
    fun k n => by unfold mlt; /-> k : Fin 3;  n : ℕ  ⊢ (cos (2 * ↑↑n * (π * ↑(r k) / ↑pQ)) * dir j (π * ↑(r k) / ↑pQ) / ↑pQ + if n = 0 then 0 else cos (2 * ↑(-↑n) * (π * ↑(r k) / ↑pQ)) * dir j (π * ↑(r k) / ↑pQ) / ↑pQ) = ↑(if n = 0 then 1 else 2) * cos (2 * ↑n * (π * ↑(r k) / ↑pQ)) * (dir j (π * ↑(r k) / ↑pQ) / ↑pQ) -/ split_ifs <;> simp <;> ring]
  refine (sum_congr rfl fun i _ => congrArg (· * _) ?_).trans ((fold3 _ _ (fun k i => ex (2 * i * (π * r k / pQ)) * (dir j (π * r k / pQ) / pQ))
    (fun k n => (mlt n * cos (2 * n * (π * r k / pQ)) : ℝ) * (dir j (π * r k / pQ) / pQ)) fun k n => by rw [← ex_fold]; simp [add_mul]).trans (by push_cast; rfl))
  --> i : Z3;  x✝ : i ∈ Bx pF
  --> ⊢ ∑ s ∈ Bx j, chi ((cs j) (kk j (i, s))) ((cs j) r) / ↑(Lj j) ^ 3 = ∏ k, ex (2 * ↑(i k) * (π * ↑(r k) / ↑pQ)) * (↑(dir j (π * ↑(r k) / ↑pQ)) / ↑pQ)
  have d (θ) : (dir j θ : ℂ) = (∑ s ∈ Icc (-j : ℤ) j, ex (2 * s * (θ / (2 * j + 1)))) / (2 * j + 1) := by simp only [fold1, ex_fold]; /-> ⊢ ↑(dir j θ) = (∑ x ∈ range (j + 1), ↑(↑(mlt x) * cos (2 * ↑x * (θ / (2 * ↑j + 1))))) / (2 * ↑j + 1) -/ simp [dir]
  simp only [d, sum_div, mul_sum, prod_univ_sum, chi_cs]
  --> ⊢ ∑ x ∈ Bx j, (∏ k, ex (2 * ↑(kk j (i, x) k) * (π * ↑(r k) / ↑(Lj j)))) / ↑(Lj j) ^ 3 = ∑ x ∈ Fintype.piFinset fun i => Icc (-↑j) ↑j, ∏ i_1, ex (2 * ↑(i i_1) * (π * ↑(r i_1) / ↑pQ)) * (ex (2 * ↑(x i_1) * (π * ↑(r i_1) / ↑pQ / (2 * ↑j + 1))) / (2 * ↑j + 1) / ↑pQ)
  refine sum_congr rfl fun s _ => ?_
  --> s : Z3;  x✝ : s ∈ Fintype.piFinset fun i => Icc (-↑j) ↑j
  --> ⊢ (∏ k, ex (2 * ↑(kk j (i, s) k) * (π * ↑(r k) / ↑(Lj j)))) / ↑(Lj j) ^ 3 = ∏ i_1, … * (ex (2 * ↑(s i_1) * (π * ↑(r i_1) / ↑pQ / (2 * ↑j + 1))) / (2 * ↑j + 1) / ↑pQ)
  simp only [div_div _ (2 * j + 1 : ℂ), ← mul_div_assoc (ex _), ← ex_add, prod_div_distrib, Lj_eq F]
  --> ⊢ (∏ x, ex (2 * ↑(kk j (i, s) x) * (π * ↑(r x) / ↑(pQ * (2 * j + 1))))) / ↑(pQ * (2 * j + 1)) ^ 3 = (∏ x, ex (2 * ↑(i x) * (π * ↑(r x) / ↑pQ) + 2 * ↑(s x) * (π * ↑(r x) / ↑pQ / (2 * ↑j + 1)))) / ∏ x, (2 * ↑j + 1) * ↑pQ
  refine congrArg₂ _ (prod_congr rfl fun k _ => congrArg ex ?_) (by simp [mul_comm])
  --> k : Fin 3;  x✝ : k ∈ univ
  --> ⊢ 2 * ↑(kk j (i, s) k) * (π * ↑(r k) / ↑(pQ * (2 * j + 1))) = 2 * ↑(i k) * (π * ↑(r k) / ↑pQ) + 2 * ↑(s k) * (π * ↑(r k) / ↑pQ / (2 * ↑j + 1))
  simp [kk]; /-> ⊢ 2 * ((2 * ↑j + 1) * ↑(i k) + ↑(s k)) * (π * ↑(r k) / (↑pQ * (2 * ↑j + 1))) = … -/ field_simp
lemma gL_cs (r) : gL (cs j r) = gZ (dir j) r := by rw [gL, g_form F]; /-> ⊢ (↑(gZ (dir j) r)).re = gZ (dir j) r -/ rfl
lemma gL_re (x : TO j) : (gL x : ℂ) = (∑ p ∈ FS j, chi (cs j (kk j p)) x) / Lj j ^ 3 := by rw [← cs_vm x, g_form F, gL_cs F]
lemma gL_lim (r) : Tendsto (fun j => gL (cs j r)) atTop (𝓝 (ab3 gI r)) := by
  simp only [gL_cs F, ← gZ_eq]
  --> ⊢ Tendsto (fun j => gZ (dir j) r) atTop (𝓝 (gZ sinc r))
  exact tendsto_finset_sum _ fun _ _ => (tendsto_finset_prod _ fun _ _ => ((dir_lim _).const_mul _).div_const _).mul_const _
lemma gL_act (e p) (x : TO j) : gL (act e p x) = gL x := by
  rw [← cs_vm x, ← cs_act, gL_cs F, gL_cs F]
  --> ⊢ gZ (dir j) ((act e p) (vm x)) = gZ (dir j) (vm x)
  refine (sum_equiv (act e p).toEquiv (fun i => by simp [mem_Bx, act_abs]; exact p.surjective.forall) fun i _ => congrArg₂ _ ?_ (congrArg Nat.cast (ab3_act e p i).2.symm)).symm
  --> i : Fin 3 → ℤ;  x✝ : i ∈ Bx pF
  --> ⊢ ∏ k, cos (2 * ↑(i k) * (π * ↑(vm x k) / ↑pQ)) * dir j (π * ↑(vm x k) / ↑pQ) / ↑pQ = ∏ k, cos (2 * ↑((act e p).toEquiv i k) * (π * ↑((act e p) (vm x) k) / ↑pQ)) * dir j (π * ↑((act e p) (vm x) k) / ↑pQ) / ↑pQ
  refine (Fintype.prod_equiv p _ _ fun k => ?_).symm
  --> k : Fin 3
  --> ⊢ … = cos (2 * ↑(i (p k)) * (π * ↑(vm x (p k)) / ↑pQ)) * dir j (π * ↑(vm x (p k)) / ↑pQ) / ↑pQ
  rcases Int.units_eq_one_or (e k) with h | h <;> simp [act_ap, h, dir, neg_div]
lemma gL_neg (x : TO j) : gL (-x) = gL x := by rw [← act_neg, gL_act F]
lemma FS_card : (FS j).card * 2 = (pP * (2 * j + 1)) ^ 3 := by
  rw [mul_pow, ← F.2.2.2.2.2.2.1, ← fold3 pF occ (fun _ _ => 1) (fun _ => mlt) fun _ n => by unfold mlt; split_ifs <;> rfl, card_eq_sum_ones, occ_sum]
  --> ⊢ (∑ i ∈ Bx pF, (∑ s ∈ Bx j, 1) * ab3 (fun a b c => ↑(occ a b c)) i) * 2 = (2 * ∑ r ∈ Bx pF, (∏ k, 1) * ab3 occ r) * (2 * j + 1) ^ 3
  have : (Bx j).card = (2 * j + 1) ^ 3 := by simp [Bx]; /-> ⊢ (↑j + 1 + ↑j).toNat = 2 * j + 1 -/ omega
  simp [← mul_sum, this]; /-> ⊢ ((2 * j + 1) ^ 3 * ∑ i ∈ Bx pF, ab3 (fun a b c => occ a b c) i) * 2 = (2 * ∑ x ∈ Bx pF, ab3 occ x) * (2 * j + 1) ^ 3 -/ ring
lemma g0_sq : g0 ^ 2 = (pP / pQ) ^ 3 / 2 := sq_sqrt (by positivity)
lemma phi_ex (j) : ∃ Φ : Matrix (TO j) (FS j) ℂ, Φᴴ * Φ = 1 ∧ Φ * Φᴴ = PP (gg j) := by
  obtain ⟨s, hs⟩ : ∃ s : ℝ, (s * s : ℂ) = Lj j ^ 3 := ⟨√(Lj j ^ 3), by rw [← Complex.ofReal_mul, mul_self_sqrt (by positivity)]; /-> ⊢ ↑(↑(Lj j) ^ 3) = ↑(Lj j) ^ 3 -/ simp⟩
  have st : star (s : ℂ) = s := by simp
  refine ⟨.of fun x p => star (chi (cs j (kk j p)) x) / s, ?_, ?_⟩ <;> ext a b <;>
    simp only [Matrix.mul_apply, Matrix.conjTranspose_apply, Matrix.of_apply, star_div₀, star_star, st, div_mul_div_comm, hs, ← sum_div]
  --> a b : ↥(FS j)
  --> ⊢ (∑ i, chi ((cs j) (kk j ↑a)) i * star (chi ((cs j) (kk j ↑b)) i)) / ↑(Lj j) ^ 3 = 1 a b
  · have B (a : FS j) := vm_cs (j := j) (r := kk j a) fun k => by
      --> k : Fin 3  ⊢ 2 * (kk j (↑a) k).natAbs < Lj j
      have := mem_product.1 a.2
      --> this : (↑a).1 ∈ {i ∈ Bx pF | ab3 occ i = 1} ∧ (↑a).2 ∈ Bx j
      grw [kk, Int.natAbs_add_le, Int.natAbs_mul, mem_Bx.1 this.2, mem_Bx.1 (mem_filter.1 this.1).1, Lj_eq F, ← Nat.add_one_le_of_lt F.1.2.2.1, show (2 * j + 1 : ℤ).natAbs = 2 * j + 1 from rfl]
      --> ⊢ 2 * ((2 * j + 1) * pF + j) < (2 * pF + 1) * (2 * j + 1)
      linarith
    --> B : ∀ (a : ↥(FS j)), vm ((cs j) (kk j ↑a)) = kk j ↑a
    have : cs j (kk j a) = cs j (kk j b) ↔ a = b := ⟨fun e => by
      --> e : (cs j) (kk j ↑a) = (cs j) (kk j ↑b)  ⊢ a = b
      have e (k) : a.1.1 k = b.1.1 k ∧ a.1.2 k = b.1.2 k := by
        have x := congrFun ((B a).symm.trans (e ▸ B b)) k
        --> x : kk j (↑a) k = kk j (↑b) k
        have y := mem_Icc.1 (Fintype.mem_piFinset.1 (mem_product.1 a.2).2 k); have z := mem_Icc.1 (Fintype.mem_piFinset.1 (mem_product.1 b.2).2 k)
        --> y : -↑j ≤ (↑a).2 k ∧ (↑a).2 k ≤ ↑j;  z : -↑j ≤ (↑b).2 k ∧ (↑b).2 k ≤ ↑j
        unfold kk at x
        --> x : (2 * ↑j + 1) * (↑a).1 k + (↑a).2 k = (2 * ↑j + 1) * (↑b).1 k + (↑b).2 k
        have : a.1.1 k = b.1.1 k := by apply le_antisymm <;> by_contra! <;> nlinarith
        simpa [this] using x
      ext k <;> simp [e], fun e => e ▸ rfl⟩
    simp only [chi_comm (cs _ _), ← chi_sub, chi_sum, sub_eq_zero, this]
    --> ⊢ (if a = b then ↑(Lj j) ^ 3 else 0) / ↑(Lj j) ^ 3 = 1 a b
    simp [Matrix.one_apply, ite_div, NeZero.ne]
  --> a b : TO j
  --> ⊢ (∑ i, star (chi ((cs j) (kk j ↑i)) a) * chi ((cs j) (kk j ↑i)) b) / ↑(Lj j) ^ 3 = PP (gg j) a b
  · simp only [PP, Matrix.of_apply, gg, gL_re F, chi_sub, mul_comm, ← sum_coe_sort (FS j)]
lemma gg_proj (j) : Proj (gg j) g0 := by
  obtain ⟨Φ, a, b⟩ := phi_ex F j
  --> Φ : Matrix (TO j) ↥(FS j) ℂ;  a : Φᴴ * Φ = 1;  b : Φ * Φᴴ = PP (gg j)
  refine ⟨fun x y => by rw [gg, ← gL_neg F, neg_sub, gg], fun x y => ?_, fun x => Complex.ofReal_injective ?_, sqrt_nonneg _⟩
  --> x y : TO j  ⊢ ∑ k, gg j x k * gg j k y = gg j x y
  · have : PP (gg j) * PP (gg j) = PP (gg j) := by rw [← b, Matrix.mul_assoc, ← Matrix.mul_assoc _ Φ, a, Matrix.one_mul]
    replace := congrFun₂ this x y
    --> this : (PP (gg j) * PP (gg j)) x y = PP (gg j) x y
    simp only [Matrix.mul_apply, PP, Matrix.of_apply] at this; /-> this : ∑ j_1, ↑(gg j x j_1) * ↑(gg j j_1 y) = ↑(gg j x y) -/ exact mod_cast this
  --> x : TO j  ⊢ ↑(gg j x x) = ↑(g0 ^ 2)
  · have : ((FS j).card : ℂ) = (pP * (2 * j + 1)) ^ 3 / 2 := eq_div_of_mul_eq two_ne_zero (mod_cast FS_card F)
    have z : (2 * j + 1 : ℂ) ≠ 0 := by norm_cast
    rw [g0_sq F]; simp [gg, gL_re F, chi, this, Lj_eq F]; /-> ⊢ (↑pP * (2 * ↑j + 1)) ^ 3 / 2 / (↑pQ * (2 * ↑j + 1)) ^ 3 = (↑pP / ↑pQ) ^ 3 / 2 -/ field_simp
lemma JL_cs {r : Z3} (h : ∀ k, (r k).natAbs ≤ j) : JL (cs j r) = ab3 jv r / 1024 := by
  rw [JL, vm_cs fun k => by have := h k; have := Lj_ge F j; /-> k : Fin 3;  this✝ : (r k).natAbs ≤ j;  this : 2 * j < Lj j  ⊢ 2 * (r k).natAbs < Lj j -/ omega]
lemma bz_ok {t} (h : t < nJ) : ab3 jv (bz t) ≠ 0 ∧ bi (bo t 0) (bo t 1) (bo t 2) = t := jo_bz t ▸ F.2.2.2.2.2.2.2.1 t h
lemma bz_inj : Set.InjOn bz (range nJ) := fun s a t b e => by
  --> ⊢ s = t
  simp at a b
  --> a : s < nJ;  b : t < nJ
  have e (k : Fin 3) : bo s k = bo t k := by simpa [bz] using congrFun e k
  rw [← (bz_ok F a).2]; erw [e 0, e 1, e 2]; /-> ⊢ bi (bo t ↑0) (bo t ↑1) (bo t ↑2) = t -/ exact (bz_ok F b).2
lemma bz_sur {r} (a : ab3 jv r ≠ 0) : ∃ t < nJ, bz t = r := by
  choose u b c using fun k => show ∃ u : ℕ, u < 2 * pJ + 1 ∧ u - pJ = r k from ⟨(r k + pJ).toNat, by have := jv_sup a k; /-> k : Fin 3;  this : (r k).natAbs ≤ pJ  ⊢ (r k + ↑pJ).toNat < 2 * pJ + 1 ∧ ↑(r k + ↑pJ).toNat - ↑pJ = r k -/ omega⟩
  --> u : Fin 3 → ℕ;  b : ∀ (k : Fin 3), u k < 2 * pJ + 1;  c : ∀ (k : Fin 3), ↑(u k) - ↑pJ = r k
  obtain ⟨t, e⟩ := (F.2.2.2.2.2.2.2.2.1 _ (b 0) _ (b 1) _ (b 2)).resolve_left (by simpa [jo, ad_eq, c])
  --> t : bi (u 0) (u 1) (u 2) < nJ
  --> e : bo (bi (u 0) (u 1) (u 2)) 0 = u 0 ∧ bo (bi (u 0) (u 1) (u 2)) 1 = u 1 ∧ bo (bi (u 0) (u 1) (u 2)) 2 = u 2
  refine ⟨_, t, funext fun k => ?_⟩
  --> k : Fin 3  ⊢ bz (bi (u 0) (u 1) (u 2)) k = r k
  fin_cases k <;> simp [bz, e, c]
lemma JL_bz (h : pJ ≤ j) {t} (ht : t < nJ) : JL (cs j (bz t)) = jt t := by
  rw [JL_cs F fun k => (jv_sup (bz_ok F ht).1 k).trans h, jt, jo_bz]
lemma Jsum {M} [AddCommMonoid M] (h : pJ ≤ j) (f : TO j → M) (z : ∀ i, JL i = 0 → f i = 0) : ∑ i, f i = ∑ t ∈ range nJ, f (cs j (bz t)) := by
  have B {t} (ht : t < nJ) := vm_cs (j := j) (r := bz t) fun k => by have := jv_sup (bz_ok F ht).1 k; have := Lj_ge F j; /-> t : ℕ;  ht : t < nJ;  k : Fin 3;  this✝ : (bz t k).natAbs ≤ pJ;  this : 2 * j < Lj j  ⊢ 2 * (bz t k).natAbs < Lj j -/ omega
  --> B : ∀ {t : ℕ}, t < nJ → vm ((cs j) (bz t)) = bz t
  refine (sum_of_injOn (fun t => cs j (bz t)) (fun s a t b e => bz_inj F a b ?_) (fun _ _ => mem_univ _) (fun x _ e => z x (not_not.1 fun a => e ?_)) (by simp)).symm
  --> s : ℕ;  a : s ∈ ↑(range nJ);  t : ℕ;  b : t ∈ ↑(range nJ)
  --> e : (fun t => (cs j) (bz t)) s = (fun t => (cs j) (bz t)) t  ⊢ bz s = bz t
  · simp at a b e; /-> e : (cs j) (bz s) = (cs j) (bz t);  a : s < nJ;  b : t < nJ -/ rw [← B a, e, B b]
  --> x : TO j;  x✝ : x ∈ univ;  e : x ∉ (fun t => (cs j) (bz t)) '' ↑(range nJ);  a : ¬JL x = 0
  --> ⊢ x ∈ (fun t => (cs j) (bz t)) '' ↑(range nJ)
  obtain ⟨t, a, b⟩ := bz_sur F (r := vm x) (by simpa [JL] using a)
  --> t : ℕ;  a : t < nJ;  b : bz t = vm x
  exact ⟨t, by simpa, by simp [b]⟩
lemma Jpow (h : pJ ≤ j) (p : ℕ) (p0 : p ≠ 0) (f : TO j → ℝ) : ∑ i, JL i ^ p * f i = ∑ t ∈ range nJ, jt t ^ p * f (cs j (bz t)) :=
  (Jsum F h _ (by simp +contextual [p0])).trans (sum_congr rfl fun t ht => by rw [JL_bz F h (mem_range.1 ht)])
omit F in
lemma JJ_sum (x) (f : TO j → ℝ) : ∑ i, JJ j x i * f i = cv f x := by rw [← Equiv.sum_comp (Equiv.addLeft x)]; /-> ⊢ ∑ i, JJ j x ((Equiv.addLeft x) i) * f ((Equiv.addLeft x) i) = cv f x -/ simp [JJ, cv]
lemma bL_eq (x : TO j) : bL x = bc (JL x) (cv JL x) (gL x ^ 2) (2 * cv (gL · ^ 2) x) (cv (cv (gL · ^ 2)) x) := by
  have e (f : TO j → ℝ) : cv f 0 = ∑ i, JL i * f (-i) := Fintype.sum_equiv (.neg _) _ _ (by simp [JL_neg])
  change bc .. = _
  --> ⊢ bc (JJ j 0 x) (∑ i, JJ j 0 i * JJ j x i) (gg j 0 x ^ 2) (∑ i, JJ j x i * gg j 0 i ^ 2 + ∑ i, JJ j 0 i * gg j x i ^ 2) (∑ i, JJ j 0 i * ∑ j_1, JJ j x j_1 * gg j i j_1 ^ 2) = …
  rw [sum_congr rfl fun i _ => mul_comm (JJ j 0 i) (JJ j x i)]
  --> ⊢ bc (JJ j 0 x) (∑ i, JJ j x i * JJ j 0 i) (gg j 0 x ^ 2) … … = …
  simp only [JJ_sum, e]
  --> ⊢ bc (JJ j 0 x) (cv (JJ j 0) x) (gg j 0 x ^ 2) (cv (fun i => gg j 0 i ^ 2) x + ∑ i, JL i * gg j x (-i) ^ 2) (∑ i, JL i * cv (fun i_1 => gg j (-i) i_1 ^ 2) x) = …
  simp only [JJ, gg, cv, sub_zero, ← neg_add', gL_neg F, two_mul, sub_neg_eq_add]
  --> ⊢ bc (JL x) (∑ x_1, JL x_1 * JL (x + x_1)) (gL x ^ 2) (∑ x_1, JL x_1 * gL (x + x_1) ^ 2 + ∑ x_1, JL x_1 * gL (x_1 + x) ^ 2) (∑ x_1, JL x_1 * ∑ x_2, JL x_2 * gL (x + x_2 + x_1) ^ 2) = bc (JL x) (∑ x_1, JL x_1 * JL (x + x_1)) (gL x ^ 2) (∑ x_1, JL x_1 * gL (x + x_1) ^ 2 + ∑ x_1, JL x_1 * gL (x + x_1) ^ 2) (∑ x_1, JL x_1 * ∑ x_2, JL x_2 * gL (x + x_1 + x_2) ^ 2)
  congr! 4 <;> simp [add_comm, add_left_comm]
lemma bL_sum (h : pJ ≤ j) : ∑ x : TO j, bL x = sB := by
  have a : ∑ i : TO j, JL i = sJ := by simpa [sJ] using Jpow F h 1 one_ne_zero 1
  have b (f : TO j → ℝ) : ∑ x, cv f x = sJ * ∑ x, f x := by
    rw [← a, sum_mul_sum]; /-> ⊢ ∑ x, cv f x = ∑ i, ∑ j_1, JL i * f j_1 -/ exact sum_comm.trans (sum_congr rfl fun i _ => Fintype.sum_equiv (.addRight i) _ _ fun _ => rfl)
  have c : ∑ x : TO j, gL x ^ 2 = g0 ^ 2 := by rw [← (gg_proj F j).dg 0, ← (gg_proj F j).id]; /-> ⊢ ∑ x, gL x ^ 2 = ∑ k, gg j 0 k * gg j k 0 -/ simp [gg, gL_neg F, sq]
  simp only [bL_eq F, sB, bc, sum_add_distrib, ← mul_sum, a, b, c]
lemma bL_lim (r) : Tendsto (fun j => bL (cs j r)) atTop (𝓝 (ab3 bI r)) := by
  have a (r) : Tendsto (fun j => JL (cs j r)) atTop (𝓝 (ab3 jv r / 1024)) :=
    tendsto_nhds_of_eventually_eq ((eventually_all.2 fun k => eventually_ge_atTop _).mono fun _ => JL_cs F)
  have b (f : ∀ j, TO j → ℝ) (g) (h : ∀ r, Tendsto (fun j => f j (cs j r)) atTop (𝓝 (ab3 g r))) (r) :
      Tendsto (fun j => cv (f j) (cs j r)) atTop (𝓝 (ab3 (fun x y z => ∑ t ∈ range nJ, jt t * g (sf x t 0) (sf y t 1) (sf z t 2)) r)) := by
    refine ((tendsto_finset_sum (range nJ) fun t _ => (h (r + bz t)).const_mul (jt t)).congr' ((eventually_ge_atTop pJ).mono fun j h => ?_)).trans_eq (congrArg _ ?_)
    --> j : ℕ;  h : pJ ≤ j  ⊢ ∑ c ∈ range nJ, jt c * f j ((cs j) (r + bz c)) = cv (f j) ((cs j) r)
    · simpa [cv] using (Jpow F h 1 one_ne_zero fun i => f j (cs j r + i)).symm
    --> ⊢ ∑ c ∈ range nJ, jt c * ab3 g (r + bz c) = ab3 … r
    have S (f : Z3 → ℝ) : ∑ t ∈ range nJ, jt t * f (bz t) = ∑' u, ab3 jv u / 1024 * f u := by
      rw [tsum_eq_sum (s := (range nJ).image bz) fun u e => by simp [not_not.1 (mt (bz_sur F) (by simpa using e) : ¬ ab3 jv u ≠ 0)], sum_image (bz_inj F)]
      --> ⊢ ∑ t ∈ range nJ, jt t * f (bz t) = ∑ x ∈ range nJ, ↑(ab3 jv (bz x)) / 1024 * f (bz x)
      simp only [jt, jo_bz]
    let e (k) : ℤˣ := if 0 ≤ r k then 1 else -1
    rw [S fun u => ab3 g (r + u), ← (act e 1).toEquiv.tsum_eq]
    --> ⊢ ∑' (c : Fin 3 → ℤ), ↑(ab3 jv ((act e 1).toEquiv c)) / 1024 * ab3 g (r + (act e 1).toEquiv c) = …
    simp only [AddEquiv.toEquiv_eq_coe, EquivLike.coe_coe, ab3_act, ← S]
    --> ⊢ ∑ t ∈ range nJ, jt t * ab3 g (r + (act e 1) (bz t)) = …
    have k (t k) : ((r + act e 1 (bz t)) k).natAbs = sf (r k).natAbs t k := by
      simp only [Pi.add_apply, act_ap, e, sf, ad, bz]; /-> ⊢ (r k + ↑(if 0 ≤ r k then 1 else -1) • (↑(bo t ↑(1 k)) - ↑pJ)).natAbs = (r k).natAbs + bo t ↑k - pJ + (pJ - ((r k).natAbs + bo t ↑k)) -/ split_ifs <;> simp <;> omega
    simp only [ab3, k]; /-> ⊢ ∑ x ∈ range nJ, jt x * g (sf (r 0).natAbs x ↑0) (sf (r 1).natAbs x ↑1) (sf (r 2).natAbs x ↑2) = ∑ t ∈ range nJ, jt t * g (sf (r 0).natAbs t 0) (sf (r 1).natAbs t 1) (sf (r 2).natAbs t 2) -/ rfl
  have c (r) := (gL_lim F r).pow 2
  --> c : ∀ (r : Z3), Tendsto (fun x => gL ((cs x) r) ^ 2) atTop (𝓝 (ab3 gI r ^ 2))
  have d := b (fun _ x => gL x ^ 2) gS c
  --> d : ∀ (r : Z3), Tendsto (fun j => cv (fun x => gL x ^ 2) ((cs j) r)) atTop (𝓝 (ab3 (fun x y z => ∑ t ∈ range nJ, jt t * gS (sf x t 0) (sf y t 1) (sf z t 2)) r))
  simp only [bL_eq F]
  --> ⊢ Tendsto (fun j => bc (JL ((cs j) r)) (cv JL ((cs j) r)) (gL ((cs j) r) ^ 2) (2 * cv (fun x => gL x ^ 2) ((cs j) r)) (cv (cv fun x => gL x ^ 2) ((cs j) r))) atTop (𝓝 (ab3 bI r))
  exact (((((a r).const_mul _).add ((b (fun _ => JL) (jv · · · / 1024) a r).const_mul _)).add ((c r).const_mul _)).add (((d r).const_mul _).const_mul _)).add ((b (fun _ => cv (gL · ^ 2)) jg d r).const_mul _)
attribute [local irreducible] Bx
structure Big (j : ℕ) : Prop where
  big : 80 + pJ + pK ≤ j
  g : ∀ r ∈ Bx 80, |val (ab3 gq r) - 20 * gL (cs j r)| ≤ ep
  b : ∀ r ∈ Bx pR, |bL (cs j r) - ab3 bI r| ≤ tau
  k : JOK (gg j) (JJ j) pC pU
lemma big_ev : ∀ᶠ j in atTop, Big j := by
  have n (p) (p0 : p ≠ 0) {c} (h : √(hs p) < c) : ∀ᶠ j in atTop, ∀ x, ‖Mm (gg j) fun i => (JJ j x i ^ p : ℝ)‖ ≤ c := by
    have := (tendsto_finset_sum (range nJ) fun s _ => (tendsto_finset_sum (range nJ) fun t _ => ((gL_lim F (bz s - bz t)).pow 2).const_mul (jt t ^ p)).const_mul (jt s ^ p)).sqrt
    --> this : Tendsto (fun x => √(∑ c ∈ range nJ, jt c ^ p * ∑ c_1 ∈ range nJ, jt c_1 ^ p * gL ((cs x) (bz c - bz c_1)) ^ 2)) atTop (𝓝 √(∑ c ∈ range nJ, jt c ^ p * ∑ c_1 ∈ range nJ, jt c_1 ^ p * ab3 gI (bz c - bz c_1) ^ 2))
    filter_upwards [this.eventually_le_const (u := c) (by simpa [hs, ab3, ad_eq, bz] using h), eventually_ge_atTop pJ] with j a b x
    --> j : ℕ
    --> a : √(∑ c ∈ range nJ, jt c ^ p * ∑ c_1 ∈ range nJ, jt c_1 ^ p * gL ((cs j) (bz c - bz c_1)) ^ 2) ≤ c
    --> b : pJ ≤ j;  x : TO j
    refine (le_sqrt_of_sq_le (le_of_eq ?_)).trans a
    --> ⊢ … ^ 2 = ∑ c ∈ range nJ, jt c ^ p * ∑ c_1 ∈ range nJ, jt c_1 ^ p * gL ((cs j) (bz c - bz c_1)) ^ 2
    have e (f : TO j → ℝ) : ∑ i, JJ j x i ^ p * f i = ∑ i, JL i ^ p * f (x - i) := by rw [← (Equiv.subLeft x).sum_comp]; /-> ⊢ ∑ i, JJ j x ((Equiv.subLeft x) i) ^ p * f ((Equiv.subLeft x) i) = ∑ i, JL i ^ p * f (x - i) -/ simp [JJ, JL_neg]
    simp only [(gg_proj F j).msq, e, Jpow F b p p0, gg, sub_sub_sub_cancel_left, map_sub]
  have ⟨⟨_, _, _, _, _, _, c0, u0, _⟩, _, _, _, _, _, _, _, _, h, k, _⟩ := F
  --> left✝¹³ : 0 < pM;  left✝¹² : 0 < pP;  left✝¹¹ : 2 * pF < pQ;  left✝¹⁰ : pO + pM ≤ nN
  --> left✝⁹ : 80 ≤ pR;  left✝⁸ : 3 * pK + 1 ≤ pR;  c0 : 0 < pC;  u0 : 0 ≤ pU
  --> right✝¹ : 0 < pT ∧ 20 * g0 ^ 2 ≤ 1
  --> left✝⁷ : 0 < ov pK 0 ∧ ∀ e < nD, ov e 1 = 0 ∧ (e = pK ∨ ov e 0 = 0)
  --> left✝⁶ : ∀ e < nD, ∀ n < nN, am e n ≤ lS e
  --> left✝⁵ : ∀ j < nG, gO j < nO ∧ 0 ≤ gW j ∧ qA (gO j) ≤ gT j ∧ gT j ≤ 4 * qA (gO j)
  --> left✝⁴ : ∀ i < nO, ∀ k < 1000, |qA i * qM k - √π / 2 * ∑ j ∈ range nG, if gO j = i then gW j * (1 - (gT j / qA i) ^ 2 / 16) ^ k else 0| ≤ gE i * (63 / 64) ^ k
  --> left✝³ : ∀ i < nO, (qA i * 3 + √π / 2 * ∑ j ∈ range nG, if gO j = i then gW j else 0) * (20 / 21) ^ 1000 ≤ gE i
  --> left✝² : 2 * ∑ a ∈ range (pF + 1), mlt a * ∑ b ∈ range (pF + 1), mlt b * ∑ c ∈ range (pF + 1), mlt c * occ a b c = pP ^ 3
  --> left✝¹ : ∀ t < nJ, jo (bo t 0) (bo t 1) (bo t 2) ≠ 0 ∧ bi (bo t 0) (bo t 1) (bo t 2) = t
  --> left✝ : ∀ a < 2 * pJ + 1, ∀ b < 2 * pJ + 1, ∀ c < 2 * pJ + 1, jo a b c = 0 ∨ bi a b c < nJ ∧ bo (bi a b c) 0 = a ∧ bo (bi a b c) 1 = b ∧ bo (bi a b c) 2 = c
  --> h : √(hs 1) < pU ^ 2 / 2 ∧ √(hs 2) < (1 - pC) / 4
  --> k : ∀ x < 81, ∀ y < 81, ∀ z < 81, |val (gq x y z) - 20 * gI x y z| < ep
  have k' (r) (hr : r ∈ Bx 80) : |val (ab3 gq r) - 20 * ab3 gI r| < ep := by
    have l (k) : (r k).natAbs < 81 := Nat.lt_succ_of_le (mem_Bx.1 hr k)
    unfold ab3; /-> ⊢ |val (gq (r 0).natAbs (r 1).natAbs (r 2).natAbs) - 20 * gI (r 0).natAbs (r 1).natAbs (r 2).natAbs| < ep -/ exact k _ (l 0) _ (l 1) _ (l 2)
  filter_upwards [eventually_ge_atTop (80 + pJ + pK), n 1 one_ne_zero h.1, n 2 two_ne_zero h.2,
    (Bx 80).eventually_all.2 fun r hr => (((gL_lim F r).const_mul 20).const_sub _).abs.eventually_le_const (k' r hr),
    (Bx pR).eventually_all.2 fun r _ => ((bL_lim F r).sub_const (ab3 bI r)).abs.eventually_le_const (u := tau) (by simp [tau])] with j a b c d e
  --> j : ℕ;  a : 80 + pJ + pK ≤ j;  b : ∀ (x : TO j), ‖Mm (gg j) fun i => ↑(JJ j x i ^ 1)‖ ≤ pU ^ 2 / 2
  --> c : ∀ (x : TO j), ‖Mm (gg j) fun i => ↑(JJ j x i ^ 2)‖ ≤ (1 - pC) / 4
  --> d : ∀ i ∈ Bx 80, |val (ab3 gq i) - 20 * gL ((cs j) i)| ≤ ep
  --> e : ∀ i ∈ Bx pR, |bL ((cs j) i) - ab3 bI i| ≤ tau
  exact ⟨a, d, e, c0, u0, fun _ _ => by unfold JJ JL; positivity, by simpa only [pow_one] using b, c⟩
end Jel
end

/-! Part U6 -/
noncomputable section
set_option maxRecDepth 512
namespace Jel
open MeasureTheory Filter Topology Real
open Finset hiding val
open scoped RealInnerProductSpace
open Numerics
open scoped Matrix Matrix.Norms.Frobenius
attribute [local irreducible] Bx
def cz (f : ℕ → ℝ) : ℂ := ⟨f 0, f 1⟩
@[simp] lemma cz_re (f) : (cz f).re = f 0 := rfl
@[simp] lemma cz_im (f) : (cz f).im = f 1 := rfl
lemma ca_eq (z : ℂ) : ‖z‖ = ca z.re z.im := rfl
lemma cz_le (f) : ‖cz f‖ ≤ |f 0| + |f 1| := Complex.norm_le_abs_re_add_abs_im _
lemma mul_err {a b x y : ℂ} {e f} (h : ‖a - x‖ ≤ e) (k : ‖b - y‖ ≤ f) : ‖a * b - x * y‖ ≤ e * f + e * ‖y‖ + ‖x‖ * f :=
  le_trans (congrArg _ (by ring)).le (norm_add_le_of_le (norm_add_le_of_le (norm_mul_le_of_le h k) (norm_mul_le_of_le h le_rfl)) (norm_mul_le_of_le le_rfl k))
lemma fin_ok {a Z H T h : ℂ} {et eh} (θ) (z : ‖Z‖ ≤ 1) (x : ‖Z ^ 2 - (2 * T).exp‖ ≤ max 1 (rexp (2 * T.re)) * (2 * et)) (y : ‖H - h‖ ≤ eh) :
    (a * (ex θ * (Z ^ 2 * H))).re ≤ fin a.re a.im θ T.re T.im et h.re h.im eh := by
  rw [show a * _ = (θ * .I + 2 * T).exp * (a * h) + a * ex θ * (Z ^ 2 * (H - h) + (Z ^ 2 - (2 * T).exp) * h) by rw [Complex.exp_add, ex]; /-> ⊢ a * (Complex.exp (↑θ * Complex.I) * (Z ^ 2 * H)) = Complex.exp (↑θ * Complex.I) * Complex.exp (2 * T) * (a * h) + a * Complex.exp (↑θ * Complex.I) * … -/ ring]
  --> ⊢ (Complex.exp (↑θ * Complex.I + 2 * T) * (a * h) + a * ex θ * (Z ^ 2 * (H - h) + (Z ^ 2 - Complex.exp (2 * T)) * h)).re ≤ …
  refine add_le_add (le_of_eq ?_) ((Complex.re_le_norm _).trans (norm_mul_le_of_le (by simp [← ca_eq]) (norm_add_le_of_le ?_ (norm_mul_le_of_le x le_rfl))))
  --> ⊢ (… * (a * h)).re = rexp (2 * T.re) * cm 0 (cos (θ + 2 * T.im)) (sin (θ + 2 * T.im)) (cm 0 a.re a.im h.re h.im) (cm 1 a.re a.im h.re h.im)
  · simp [cm, Complex.exp_re, Complex.exp_im]; /-> ⊢ rexp (2 * T.re) * cos (θ + 2 * T.im) * (a.re * h.re - a.im * h.im) - rexp (2 * T.re) * sin (θ + 2 * T.im) * (a.re * h.im + a.im * h.re) = rexp (2 * T.re) * (cos (θ + 2 * T.im) * (a.re * h.re - a.im * h.im) - sin (θ + 2 * T.im) * (a.re * h.im + a.im * h.re)) -/ ring
  --> ⊢ ‖Z ^ 2 * (H - h)‖ ≤ eh
  · grw [norm_mul, norm_pow, z, y]; /-> ⊢ 1 ^ 2 * eh ≤ eh -/ simp
lemma ep_pos : 0 < ep := by norm_num [ep, ulp]
lemma ulp_le : ulp ≤ 2 * ep := by norm_num [ep, ulp]
def Ap (a : ℕ) (x e : ℝ) := a ≤ 134217728 ∧ |x| ≤ 1 ∧ |val a - x| ≤ e
lemma val_le {a} : a ≤ 134217728 ↔ |val a| ≤ 1 := by
  have := a.cast_nonneg (α := ℝ)
  --> this : 0 ≤ ↑a
  rw [← Nat.cast_le (α := ℝ), abs_le, Numerics.val, ulp]; push_cast; /-> ⊢ ↑a ≤ 134217728 ↔ -1 ≤ ↑a * (1 / 67108864) - 1 ∧ ↑a * (1 / 67108864) - 1 ≤ 1 -/ grind
lemma sm_eq {a b} (h : a ≤ 134217728) (k : b ≤ 134217728) : sm a b * ulp * ulp = val a * val b + 1 := by
  rw [sm, Nat.cast_sub (by nlinarith [Nat.zero_le (a * b)])]; simp [Numerics.val, ulp]; /-> ⊢ (↑a * ↑b + 9007199254740992 - 67108864 * (↑a + ↑b)) * 67108864⁻¹ * 67108864⁻¹ = (↑a * 67108864⁻¹ - 1) * (↑b * 67108864⁻¹ - 1) + 1 -/ ring
lemma div_bd (a : ℕ) {b : ℕ} (h : 0 < b) : ((a / b : ℕ) : ℝ) * b ≤ a ∧ (a : ℝ) < (a / b : ℕ) * b + b := mod_cast ⟨Nat.div_mul_le_self .., Nat.lt_div_mul_add h⟩
lemma Ap.ml {a b x y e f} (h : Ap a x e) (k : Ap b y f) : Ap (ml a b) (x * y) (e + f + 2 * ep) := by
  have s := sm_eq h.1 k.1
  --> s : ↑(sm a b) * ulp * ulp = val a * val b + 1
  have d := div_bd (sm a b) (b := 67108864) (by simp)
  --> d : ↑(sm a b / 67108864) * ↑67108864 ≤ ↑(sm a b) ∧ ↑(sm a b) < ↑(sm a b / 67108864) * ↑67108864 + ↑67108864
  have m {x y : ℝ} (h : |x| ≤ 1) {e} (k : |y| ≤ e) : |x * y| ≤ e := by grw [abs_mul, h, k, one_mul]
  have p := abs_le.1 (m (val_le.1 h.1) (val_le.1 k.1)); have q := abs_le.1 (m (val_le.1 h.1) k.2.2); have r := abs_le.1 (m k.2.1 h.2.2)
  --> p : -1 ≤ val a * val b ∧ val a * val b ≤ 1;  q : -f ≤ val a * (val b - y) ∧ val a * (val b - y) ≤ f
  --> r : -e ≤ y * (val a - x) ∧ y * (val a - x) ≤ e
  rw [← Numerics.ml] at d; push_cast at d; rw [ulp] at s
  --> s : ↑(sm a b) * (1 / 67108864) * (1 / 67108864) = val a * val b + 1
  --> d : ↑(Numerics.ml a b) * 67108864 ≤ ↑(sm a b) ∧ ↑(sm a b) < ↑(Numerics.ml a b) * 67108864 + 67108864
  refine ⟨val_le.2 ?_, m h.2.1 k.2.1, ?_⟩ <;> rw [abs_le, Numerics.val] <;> simp only [ep, ulp] <;> constructor <;> linarith [(Numerics.ml a b).cast_nonneg (α := ℝ)]
lemma rv_eq (n) (a b : ℕ → ℕ) : rv (∑ k ∈ range n, a k * b k) n (∑ k ∈ range n, a k + ∑ k ∈ range n, b k) = ∑ k ∈ range n, val (a k) * val (b k) := by
  induction n with | zero => simp [rv] | succ n ih => simp only [sum_range_succ, ← ih]; simp [rv, Numerics.val]; /-> ih : rv (∑ k ∈ range n, a k * b k) n (∑ k ∈ range n, a k + ∑ k ∈ range n, b k) = ∑ k ∈ range n, val (a k) * val (b k)  ⊢ ((∑ x ∈ range n, ↑(a x) * ↑(b x) + ↑(a n) * ↑(b n)) * ulp - (∑ x ∈ range n, ↑(a x) + ↑(a n) + (∑ x ∈ range n, ↑(b x) + ↑(b n)))) * ulp + (↑n + 1) = ((∑ x ∈ range n, ↑(a x) * ↑(b x)) * ulp - (∑ x ∈ range n, ↑(a x) + ∑ x ∈ range n, ↑(b x))) * ulp + ↑n + (↑(a n) * ulp - 1) * (↑(b n) * ulp - 1) -/ ring
lemma rd_ok {a n b x e} (h : |x| ≤ 1) (k : |rv a n b - 20 * x| ≤ e) : Ap (rd a n b) x (e / 20 + 2 * ep) := by
  refine ⟨min_le_left .., h, ?_⟩
  --> ⊢ |val (rd a n b) - x| ≤ e / 20 + 2 * ep
  have : (rd a n b = 0 ∨ rd a n b * 1342177280 + 67108864 * b ≤ a + (n + 20) * 4503599627370496) ∧
    (rd a n b = 134217728 ∨ a + (n + 20) * 4503599627370496 ≤ (rd a n b + 1) * 1342177280 + 67108864 * b) := by unfold rd; omega
  generalize rd a n b = m at *
  --> m : ℕ
  --> this : (m = 0 ∨ m * 1342177280 + 67108864 * b ≤ a + (n + 20) * 4503599627370496) ∧ (m = 134217728 ∨ a + (n + 20) * 4503599627370496 ≤ (m + 1) * 1342177280 + 67108864 * b)
  --> ⊢ |val m - x| ≤ e / 20 + 2 * ep
  rify at this
  --> this : (↑m = 0 ∨ ↑m * 1342177280 + 67108864 * ↑b ≤ ↑a + (↑n + 20) * 4503599627370496) ∧ (↑m = 134217728 ∨ ↑a + (↑n + 20) * 4503599627370496 ≤ (↑m + 1) * 1342177280 + 67108864 * ↑b)
  simp only [abs_le, rv, Numerics.val, ep, ulp] at *
  --> h : -1 ≤ x ∧ x ≤ 1
  --> k : -e ≤ (↑a * (1 / 67108864) - ↑b) * (1 / 67108864) + ↑n - 20 * x ∧ (↑a * (1 / 67108864) - ↑b) * (1 / 67108864) + ↑n - 20 * x ≤ e
  --> ⊢ -(e / 20 + 2 * (3 / 4 * (1 / 67108864))) ≤ ↑m * (1 / 67108864) - 1 - x ∧ ↑m * (1 / 67108864) - 1 - x ≤ e / 20 + 2 * (3 / 4 * (1 / 67108864))
  exact ⟨by rcases this.2 with e | e <;> linarith, by rcases this.1 with e | e <;> linarith⟩
lemma dotE {R} [NormedCommRing R] {n} {a b x y : ℕ → R} {e f} (h : ∀ i < n, ‖a i - x i‖ ≤ e) (k : ∀ i < n, ‖b i - y i‖ ≤ f) :
    ‖∑ i ∈ range n, a i * b i - ∑ i ∈ range n, x i * y i‖ ≤ ∑ i ∈ range n, (e * ‖b i‖ + ‖x i‖ * f) := by
  rw [← sum_sub_distrib]
  --> ⊢ ‖∑ x_1 ∈ range n, (a x_1 * b x_1 - x x_1 * y x_1)‖ ≤ ∑ i ∈ range n, (e * ‖b i‖ + ‖x i‖ * f)
  exact norm_sum_le_of_le _ fun i hi => le_trans (congrArg _ (by ring)).le (norm_add_le_of_le (norm_mul_le_of_le (h i (mem_range.1 hi)) le_rfl) (norm_mul_le_of_le le_rfl (k i (mem_range.1 hi))))
lemma abs_val (a) : |val a| = ad a 67108864 * ulp := by
  rw [ad_eq, Nat.cast_natAbs, Int.cast_abs, ← abs_of_pos (a := ulp) (by norm_num [ulp]), ← abs_mul]; /-> ⊢ |val a| = |↑(↑a - ↑67108864) * ulp| -/ simp [Numerics.val, ulp, sub_mul]
def czs (s : ℝ) (f : ℕ → ℝ) : ℂ := ⟨f 0, s * f 1⟩
lemma czs_le {s} (h : |s| = 1) (f) : ‖czs s f‖ ≤ |f 0| + |f 1| := (Complex.norm_le_abs_re_add_abs_im _).trans (by simp [czs, h])
section
variable {n : ℕ} {D : ℕ → ℕ → ℕ} {d : ℕ → ℕ → ℝ} {el s t : ℝ} (hD : ∀ c < 2, ∀ i, Ap (D c i) (d i c) ep)
  (he : el = (∑ i ∈ range n, (ad (D 0 i) 67108864 + ad (D 1 i) 67108864 + 2) : ℕ) * ulp) (hs : |s| = 1)
include hD hs
lemma D_err (i) : ‖czs s (val <| D · i) - czs s (d i)‖ ≤ 2 * ep := by
  grw [Complex.norm_le_abs_re_add_abs_im, two_mul]
  --> ⊢ |((czs s fun x => val (D x i)) - czs s (d i)).re| + |((czs s fun x => val (D x i)) - czs s (d i)).im| ≤ ep + ep
  simpa [czs, ← mul_sub, hs] using add_le_add (hD 0 (by simp) i).2.2 (hD 1 (by simp) i).2.2
include he
lemma el_ok : ∑ i ∈ range n, ‖czs s (d i)‖ ≤ el ∧ ∑ i ∈ range n, ‖czs s (val <| D · i)‖ ≤ el := by
  rw [he, Nat.cast_sum, sum_mul]
  --> ⊢ ∑ i ∈ range n, ‖czs s (d i)‖ ≤ ∑ i ∈ range n, ↑(ad (D 0 i) 67108864 + ad (D 1 i) 67108864 + 2) * ulp ∧ … ≤ ∑ i ∈ range n, ↑(ad (D 0 i) 67108864 + ad (D 1 i) 67108864 + 2) * ulp
  constructor <;> refine sum_le_sum fun i _ => ?_
  --> i : ℕ;  x✝ : i ∈ range n  ⊢ ‖czs s (d i)‖ ≤ ↑(ad (D 0 i) 67108864 + ad (D 1 i) 67108864 + 2) * ulp
  grw [norm_le_norm_add_norm_sub (czs s (val <| D · i)), D_err hD hs]
  --> ⊢ ‖czs s fun x => val (D x i)‖ + 2 * ep ≤ ↑(ad (D 0 i) 67108864 + ad (D 1 i) 67108864 + 2) * ulp
  all_goals grw [czs_le hs, abs_val, abs_val]; simp only [ep, ulp]; push_cast; linarith
lemma quadE (ht : |t| = 1) {X : ℕ → ℕ → ℕ} {x Q : ℕ → ℕ → ℝ} {e} (e0 : 0 ≤ e) (hX : ∀ i < n, ∀ j < n, Ap (X i j) (x i j) e)
    (hQ : ∀ a c, Q a c = (∑ i ∈ range n, val (D a i) * ((∑ j ∈ range n, sm (D c j) (X i j) : ℕ) * ulp * ulp - n)) / 400) :
    ‖(∑ i ∈ range n, czs s (d i) * ∑ j ∈ range n, czs t (d j) * x i j) / 400 - ⟨Q 0 0 - s * t * Q 1 1, t * Q 0 1 + s * Q 1 0⟩‖ ≤ el * (el * e + 4 * n * ep) / 400 := by
  have := ep_pos
  --> this : 0 < ep
  have l0 : 0 ≤ el := le_trans (by positivity) (el_ok hD he hs).1
  replace hQ (a c) (h : c < 2) : Q a c = (∑ i ∈ range n, val (D a i) * ∑ j ∈ range n, val (D c j) * val (X i j)) / 400 := by
    rw [hQ]; congr! 3 with i hi
    --> i : ℕ;  hi : i ∈ range n
    --> ⊢ ↑(∑ j ∈ range n, sm (D c j) (X i j)) * ulp * ulp - ↑n = ∑ j ∈ range n, val (D c j) * val (X i j)
    rw [Nat.cast_sum, sum_mul, sum_mul, sum_congr rfl fun j hj => sm_eq (hD c h j).1 (hX i (mem_range.1 hi) j (mem_range.1 hj)).1]; /-> ⊢ ∑ j ∈ range n, (val (D c j) * val (X i j) + 1) - ↑n = ∑ j ∈ range n, val (D c j) * val (X i j) -/ simp [sum_add_distrib]
  rw [show (⟨_, _⟩ : ℂ) = (∑ i ∈ range n, czs s (val <| D · i) * ∑ j ∈ range n, czs t (val <| D · j) * val (X i j)) / 400 by
    apply Complex.ext <;> simp [hQ, czs, mul_assoc, ← mul_sum, mul_left_comm (val _) t, sum_add_distrib] <;> ring]
  --> ⊢ ‖… - (∑ i ∈ range n, (czs s fun x => val (D x i)) * ∑ j ∈ range n, (czs t fun x => val (D x j)) * ↑(val (X i j))) / 400‖ ≤ el * (el * e + 4 * ↑n * ep) / 400
  rw [← sub_div, norm_div, Complex.norm_ofNat, norm_sub_rev]; gcongr
  --> ⊢ ‖∑ i ∈ range n, … - ∑ i ∈ range n, czs s (d i) * ∑ j ∈ range n, czs t (d j) * ↑(x i j)‖ ≤ el * (el * e + 4 * ↑n * ep)
  refine (dotE (f := n * (2 * ep) + el * e) (fun i _ => D_err hD hs i) fun i hi => (dotE (f := e) (fun i _ => D_err hD ht i) fun j hj => mod_cast (hX i hi j hj).2.2).trans ?_).trans ?_
  --> i : ℕ;  hi : i < n
  --> ⊢ ∑ i_1 ∈ range n, (2 * ep * ‖↑(val (X i i_1))‖ + ‖czs t (d i_1)‖ * e) ≤ ↑n * (2 * ep) + el * e
  all_goals rw [sum_add_distrib, ← sum_mul, ← mul_sum]
  --> ⊢ 2 * ep * ∑ i_1 ∈ range n, ‖↑(val (X i i_1))‖ + (∑ i ∈ range n, ‖czs t (d i)‖) * e ≤ ↑n * (2 * ep) + el * e
  · grw [(el_ok hD he ht).1, sum_le_card_nsmul (range n) (fun j => ‖(val (X i j) : ℂ)‖) 1 fun j hj => mod_cast val_le.1 (hX i hi j (mem_range.1 hj)).1]; simp; /-> ⊢ 2 * ep * ↑n ≤ ↑n * (2 * ep) -/ linarith
  --> ⊢ 2 * ep * ∑ i ∈ range n, ‖∑ i_1 ∈ range n, (czs t fun x => val (D x i_1)) * ↑(val (X i i_1))‖ + (∑ i ∈ range n, ‖czs s (d i)‖) * (↑n * (2 * ep) + el * e) ≤ el * (el * e + 4 * ↑n * ep)
  · grw [(el_ok hD he hs).1, sum_le_card_nsmul (range n) _ el fun i hi => le_trans (norm_sum_le_of_le _ fun j hj => (norm_mul_le_of_le le_rfl
      ((Complex.norm_real _).trans_le (val_le.1 (hX i (mem_range.1 hi) j (mem_range.1 hj)).1))).trans_eq (mul_one _)) (el_ok hD he ht).2]; simp; /-> ⊢ 2 * ep * (↑n * el) + el * (↑n * (2 * ep) + el * e) ≤ el * (el * e + 4 * ↑n * ep) -/ linarith
end
lemma sel_ok {N n} {kp sel : ℕ → ℕ} (b : ∀ i, kp i = 0 ∨ kp i = 1) (hn : n = ∑ i ∈ range N, kp i) (h : ∀ k < n, sel k < N ∧ kp (sel k) = 1 ∧ ∑ i ∈ range (sel k), kp i = k) (f : ℕ → ℂ) :
    ∑ i ∈ range N, (if kp i = 1 then f i else 0) = ∑ k ∈ range n, f (sel k) := by
  have i : Set.InjOn sel (range n) := fun a x b y e => by simp at x y; /-> a b : ℕ;  e : sel a = sel b;  x : a < n;  y : b < n  ⊢ a = b -/ rw [← (h a x).2.2, e, (h b y).2.2]
  rw [← sum_filter, ← sum_image i]; congr 1; symm
  --> ⊢ image sel (range n) = {a ∈ range N | kp a = 1}
  refine eq_of_subset_of_card_le (by simp +contextual [image_subset_iff, h]) ?_
  --> ⊢ #({a ∈ range N | kp a = 1}) ≤ #(image sel (range n))
  rw [card_image_of_injOn i, card_range, card_filter, hn]; /-> ⊢ (∑ i ∈ range N, if kp i = 1 then 1 else 0) ≤ ∑ i ∈ range N, kp i -/ exact sum_le_sum (by grind)

lemma pk_ok {a} (h : a ≤ 134217728) (b) : pk a b % 4294967296 = a ∧ pk a b / 4294967296 = b := by unfold pk; /-> ⊢ (a + 4294967296 * b) % 4294967296 = a ∧ (a + 4294967296 * b) / 4294967296 = b -/ omega
lemma sum_pk (n) (f : ℕ → ℕ) : ∑ i ∈ range n, f i = ∑ k ∈ range (n / 2), (f (2 * k) + f (2 * k + 1)) + n % 2 * f (n - 1) := by
  have e (m) : ∑ i ∈ range (2 * m), f i = ∑ k ∈ range m, (f (2 * k) + f (2 * k + 1)) := by
    induction m with | zero => rfl | succ m ih => simp only [mul_add_one, sum_range_succ, ih, add_assoc]
  obtain ⟨m, rfl | rfl⟩ := n.even_or_odd' <;> simp [sum_range_succ, e, Nat.mul_add_div]
lemma ml_le {a b} (h : a ≤ 134217728) (k : b ≤ 134217728) : ml a b ≤ 134217728 := (Ap.ml ⟨h, val_le.1 h, le_rfl⟩ ⟨k, val_le.1 k, le_rfl⟩).1
lemma two_ix (k) {c} (h : c < 2) : (2 * k + c) % 2 = c ∧ (2 * k + c) / 2 = k := by omega
def pv (r k : ℕ) : Z3 := fun a => pos k a r
def Row (r : ℕ) := ∀ k < 4, ∀ l < 4, ∀ a < 3, pos k a r + 2 * pJ < pos l a r + 80 ∧ (k / 2 ≠ l / 2 ∨ pos k a r ≤ pos l a r + pK)
def FL (r : ℕ) (z : Z3) (t : ℕ) := (∃ k < 4, ∀ a, (z a - pv r k a).natAbs ≤ pJ) ∧ t = 25600 * (z 0 + pJ) + 160 * (z 1 + pJ) + (z 2 + pJ)
def c3z (r i : ℕ) := pv r (i / nJ) + bz (i % nJ)
lemma cp_eq (r i) (a : Fin 3) : cp r i a = c3z r i a + pJ := by simp [cp, c3z, pv, bz]; /-> ⊢ ↑(pos (i / nJ) (↑a) r) + ↑(bo (i % nJ) ↑a) = ↑(pos (i / nJ) (↑a) r) + (↑(bo (i % nJ) ↑a) - ↑pJ) + ↑pJ -/ ring
def xv (j r k) := cs j (pv r k)
def alr (j r) := al (JJ j) (xv j r 0) (xv j r 1) + al (JJ j) (xv j r 2) (xv j r 3)
lemma jv_le (a b c) : jv a b c ≤ 700 := by unfold jv; /-> ⊢ (if a * a + b * b + c * c < (pJ + 1) * (pJ + 1) then min 700 (jD (a * a + b * b + c * c) (a + b + c)) else 0) ≤ 700 -/ split_ifs <;> simp
lemma FL_p (r) {k} (h : k < 4) : FL r (pv r k) (fp r k) := ⟨⟨k, h, by simp⟩, by simp [fp, pv]⟩
variable (F : FactsU) {j r : ℕ} (hB : Big j) (hR : Row r)
include F
lemma FL_c (r) {i} (h : i < 4 * nJ) : FL r (c3z r i) (25600 * cp r i 0 + 160 * cp r i 1 + cp r i 2) :=
  ⟨⟨i / nJ, Nat.div_lt_of_lt_mul (by omega), by simpa [c3z] using jv_sup (bz_ok F (Nat.mod_lt i (by omega))).1⟩, by simp [← cp_eq]⟩
lemma g_abs (x y) {w : TO j → ℝ} (h : ∀ i, |w i| ≤ 1) : |20 * ∑ i, w i * (gg j x i * gg j i y)| ≤ 1 := by
  have P := gg_proj F j
  --> P : Proj (gg j) g0
  have : ‖∑ i, w i * (gg j x i * gg j i y)‖ ≤ ∑ i, 1 * ((gg j x i * gg j i x + gg j y i * gg j i y) / 2) := norm_sum_le_of_le _ fun i _ => norm_mul_le_of_le (h i) (by
    --> i : TO j;  x✝ : i ∈ univ  ⊢ ‖gg j x i * gg j i y‖ ≤ (gg j x i * gg j i x + gg j y i * gg j i y) / 2
    rw [P.sy i, P.sy i]; /-> ⊢ ‖gg j x i * gg j y i‖ ≤ (gg j x i * gg j x i + gg j y i * gg j y i) / 2 -/ exact abs_le.2 ⟨by linarith [sq_nonneg (gg j x i + gg j y i)], by linarith [sq_nonneg (gg j x i - gg j y i)]⟩)
  simp [← sum_div, sum_add_distrib, P.id, P.dg] at this
  --> this : |∑ i, w i * (gg j x i * gg j i y)| ≤ g0 ^ 2
  grw [abs_mul, this, Nat.abs_ofNat]; /-> ⊢ 20 * g0 ^ 2 ≤ 1 -/ exact F.1.2.2.2.2.2.2.2.2.2
include hB hR
lemma FL_ok {z z' t t'} (h : FL r z t) (h' : FL r z' t') : Ap (gf (t + 2060880 - t')) (20 * gg j (cs j z) (cs j z')) ep ∧ JJ j (cs j z') (cs j z) = ab3 jv (z - z') / 1024 := by
  obtain ⟨⟨k, a, b⟩, c⟩ := h; obtain ⟨⟨k', a', b'⟩, c'⟩ := h'
  --> c : ↑t = 25600 * (z 0 + ↑pJ) + 160 * (z 1 + ↑pJ) + (z 2 + ↑pJ);  k : ℕ;  a : k < 4
  --> b : ∀ (a : Fin 3), (z a - pv r k a).natAbs ≤ pJ
  --> c' : ↑t' = 25600 * (z' 0 + ↑pJ) + 160 * (z' 1 + ↑pJ) + (z' 2 + ↑pJ);  k' : ℕ;  a' : k' < 4
  --> b' : ∀ (a : Fin 3), (z' a - pv r k' a).natAbs ≤ pJ
  have n (i) : (z i - z' i).natAbs < 80 := by
    have := (hR k a k' a' i i.2).1; have := (hR k' a' k a i i.2).1; have := b i; have := b' i; unfold pv at *; /-> b : ∀ (a : Fin 3), (z a - ↑(pos k (↑a) r)).natAbs ≤ pJ;  b' : ∀ (a : Fin 3), (z' a - ↑(pos k' (↑a) r)).natAbs ≤ pJ;  this✝² : pos k (↑i) r + 2 * pJ < pos k' (↑i) r + 80;  this✝¹ : pos k' (↑i) r + 2 * pJ < pos k (↑i) r + 80;  this✝ : (z i - ↑(pos k (↑i) r)).natAbs ≤ pJ;  this : (z' i - ↑(pos k' (↑i) r)).natAbs ≤ pJ -/ omega
  refine ⟨⟨min_le_left .., by simpa [(gg_proj F j).id] using g_abs F (cs j z) (cs j z') (w := 1) (by simp), ?_⟩,
    by rw [JJ, ← map_sub, JL_cs F (r := z - z') fun i => (n i).le.trans (by have := hB.big; /-> i : Fin 3;  this : 80 + pJ + pK ≤ j  ⊢ 80 ≤ j -/ omega)]⟩
  --> ⊢ |val (gf (t + 2060880 - t')) - 20 * gg j ((cs j) z) ((cs j) z')| ≤ ep
  rw [(gg_proj F j).sy, gg, ← map_sub]
  --> ⊢ |val (gf (t + 2060880 - t')) - 20 * gL ((cs j) (z - z'))| ≤ ep
  have := n 0; have := n 1; have := n 2
  --> this✝¹ : (z 0 - z' 0).natAbs < 80;  this✝ : (z 1 - z' 1).natAbs < 80;  this : (z 2 - z' 2).natAbs < 80
  obtain ⟨u, hu⟩ : ∃ u, t + 2060880 - t' = u := ⟨_, rfl⟩
  have : ((u / 25600 : ℕ) - 80 : ℤ) = z 0 - z' 0 ∧ ((u / 160 % 160 : ℕ) - 80 : ℤ) = z 1 - z' 1 ∧ ((u % 160 : ℕ) - 80 : ℤ) = z 2 - z' 2 := by omega
  simp only [hu, gf, ad_eq, Nat.cast_ofNat, this]
  --> ⊢ |val (gq (z 0 - z' 0).natAbs (z 1 - z' 1).natAbs (z 2 - z' 2).natAbs) - 20 * gL ((cs j) (z - z'))| ≤ ep
  exact hB.g (z - z') (mem_Bx.2 fun i => (n i).le)
lemma jc_ok {i} (h : i < 4 * nJ) (k) (hk : k < 4) : JJ j (xv j r k) (cs j (c3z r i)) = jc r i k / 1024 := by
  have e (a) : (c3z r i - pv r k) a = cp r i a - (pos k a r + pJ : ℕ) := by simp [cp_eq, pv]
  simp only [xv, (FL_ok F hB hR (FL_c F r h) (FL_p r hk)).2, ab3, e, ← ad_eq]; /-> ⊢ ↑(jv (ad (cp r i ↑0) (pos k (↑0) r + pJ)) (ad (cp r i ↑1) (pos k (↑1) r + pJ)) (ad (cp r i ↑2) (pos k (↑2) r + pJ))) / 1024 = ↑(jc r i k) / 1024 -/ rfl
lemma jp_ok (k l) (hk : k < 4) (hl : l < 4) : JJ j (xv j r l) (xv j r k) = jp r k l := by
  simp only [xv, (FL_ok F hB hR (FL_p r hk) (FL_p r hl)).2, jp, pd, ad_eq]; /-> ⊢ ↑(ab3 jv (pv r k - pv r l)) / 1024 = ↑(jv (↑(pos k 0 r) - ↑(pos l 0 r)).natAbs (↑(pos k 1 r) - ↑(pos l 1 r)).natAbs (↑(pos k 2 r) - ↑(pos l 2 r)).natAbs) / 1024 -/ rfl
lemma ac_ok {i} (h : i < 4 * nJ) : De (alr j r) (cs j (c3z r i)) = czs 1 (dR (ac r i)) := by
  have b (k) : jc r i k ≤ 700 := jv_le ..
  have : alr j r (cs j (c3z r i)) = (ac r i - 1400) / 1024 := by
    rw [ac, Nat.cast_sub (by have := b 1; have := b 3; omega)]; simp [alr, al, jc_ok F hB hR h]; /-> ⊢ ↑(jc r i 0) / 1024 - ↑(jc r i 1) / 1024 + (↑(jc r i 2) / 1024 - ↑(jc r i 3) / 1024) = (↑(jc r i 0) + ↑(jc r i 2) + 1400 - (↑(jc r i 1) + ↑(jc r i 3)) - 1400) / 1024 -/ ring
  apply Complex.ext <;> simp [De, this, czs, dR]
lemma rep_ok (f : TO j → ℂ) (z : ∀ i, De (alr j r) i = 0 → f i = 0) : ∑ i, f i = ∑ i ∈ range (4 * nJ), if kc r i = 1 then f (cs j (c3z r i)) else 0 := by
  let g (k i) := if (∀ l < k, JJ j (xv j r l) i = 0) ∧ JJ j (xv j r k) i ≠ 0 then f i else 0
  have a (i) : f i = ∑ k ∈ range 4, g k i := by
    have e (n) : ∑ k ∈ range n, g k i = if ∀ l < n, JJ j (xv j r l) i = 0 then 0 else f i := by
      induction n with | zero => simp | succ n ih => rw [sum_range_succ, ih]; simp only [g, Nat.forall_lt_succ_right, ite_and, ne_eq, ite_not]; /-> ih : ∑ k ∈ range n, g k i = if ∀ l < n, JJ j (xv j r l) i = 0 then 0 else f i  ⊢ ((if ∀ l < n, JJ j (xv j r l) i = 0 then 0 else f i) + if ∀ l < n, JJ j (xv j r l) i = 0 then if JJ j (xv j r n) i = 0 then 0 else f i else 0) = if ∀ l < n, JJ j (xv j r l) i = 0 then if JJ j (xv j r n) i = 0 then 0 else f i else f i -/ split_ifs <;> simp
    rw [e, right_eq_ite_iff]; /-> ⊢ (∀ l < 4, JJ j (xv j r l) i = 0) → f i = 0 -/ exact fun e => z i (by simp [De, alr, al, e])
  have b (k) : ∑ i, g k i = _ := (Equiv.sum_comp (Equiv.addLeft (xv j r k)) (g k)).symm.trans (Jsum F (by have := hB.big; omega) _ fun i e => if_neg fun h => h.2 (by simpa [JJ]))
  --> b : ∀ (k : ℕ), ∑ i, g k i = ∑ t ∈ range nJ, g k ((Equiv.addLeft (xv j r k)) ((cs j) (bz t)))
  rw [sum_congr rfl fun i _ => a i, sum_comm, sum_range (n := 4 * nJ), ← finProdFinEquiv.sum_comp, Fintype.sum_prod_type, sum_range]
  --> ⊢ ∑ i, ∑ x, g (↑i) x = ∑ x, ∑ y, if kc r ↑(finProdFinEquiv (x, y)) = 1 then f ((cs j) (c3z r ↑(finProdFinEquiv (x, y)))) else 0
  refine sum_congr rfl fun k _ => ?_
  --> k : Fin 4;  x✝ : k ∈ univ
  --> ⊢ ∑ x, g (↑k) x = ∑ y, if kc r ↑(finProdFinEquiv (k, y)) = 1 then f ((cs j) (c3z r ↑(finProdFinEquiv (k, y)))) else 0
  rw [b, sum_range]; refine sum_congr rfl fun t _ => ?_
  --> t : Fin nJ;  x✝ : t ∈ univ
  --> ⊢ g (↑k) ((Equiv.addLeft (xv j r ↑k)) ((cs j) (bz ↑t))) = if kc r ↑(finProdFinEquiv (k, t)) = 1 then f ((cs j) (c3z r ↑(finProdFinEquiv (k, t)))) else 0
  have e := finProdFinEquiv.symm_apply_apply (k, t)
  --> e : finProdFinEquiv.symm (finProdFinEquiv (k, t)) = (k, t)
  generalize finProdFinEquiv (k, t) = i at e
  --> i : Fin (4 * nJ);  e : finProdFinEquiv.symm i = (k, t)
  --> ⊢ g (↑k) ((Equiv.addLeft (xv j r ↑k)) ((cs j) (bz ↑t))) = if kc r ↑i = 1 then f ((cs j) (c3z r ↑i)) else 0
  simp [Fin.ext_iff] at e
  --> e : ↑i / nJ = ↑k ∧ ↑i % nJ = ↑t
  have c : Equiv.addLeft (xv j r k) (cs j (bz t)) = cs j (c3z r i) := by simp [c3z, e, xv]
  have d : JJ j (xv j r k) (cs j (c3z r i)) ≠ 0 := by simp [← c, JJ, JL_bz F (j := j) (by have := hB.big; omega) t.2, jt, jo_bz, bz_ok F t.2]
  have n : (∀ l < k.1, JJ j (xv j r l) (cs j (c3z r i)) = 0) ↔ ∀ l < k.1, jc r i l = 0 := forall₂_congr fun l h => by simp [jc_ok F hB hR i.2 l (by omega)]
  rw [c]
  --> ⊢ g (↑k) ((cs j) (c3z r ↑i)) = if kc r ↑i = 1 then f ((cs j) (c3z r ↑i)) else 0
  by_cases h : ac r i = 1400
  --> h : ac r ↑i = 1400
  · simp [g, z _ ((ac_ok F hB hR i.2).trans (by simp [h, czs, dR]; /-> ⊢ { re := 0, im := 0 } = 0 -/ rfl))]
  --> h : ¬ac r ↑i = 1400
  · simp [g, d, n, kc, e, h]
omit F hB hR in
lemma pin_num {n} {G : ℕ → ℕ} {x : ℕ → ℝ} {a b} (h : ∀ i < n, Ap (G i) (20 * x i) ep) (k : Ap a (20 * b) ep) (z : ℕ → ℕ → ℕ) :
    ‖cz (fun c => (if c = 0 then val a else 0) - 0.05 * rv (∑ i ∈ range n, G i * z c i) n (∑ i ∈ range n, G i + ∑ i ∈ range n, z c i))
      - 20 * (b - ∑ i ∈ range n, x i * (cz (val <| z · i) / 20))‖ ≤ ep * (1 + (∑ i ∈ range n, (ad (z 0 i) 67108864 + ad (z 1 i) 67108864) : ℕ) * ulp / 20) := by
  have u {a x} (h : Ap a x ep) := (Complex.norm_real _).trans_le h.2.2
  --> u : ∀ {a : ℕ} {x : ℝ}, Ap a x ep → ‖↑(val a - x)‖ ≤ ep
  convert norm_sub_le_of_le (u k) (norm_mul_le_of_le (a₁ := 1 / 20) le_rfl (norm_sum_le_of_le _ fun i hi => norm_mul_le_of_le (u (h i (mem_range.1 hi))) (cz_le (val <| z · i)))) using 1
  --> ⊢ … = ‖↑(val a - 20 * b) - 1 / 20 * ∑ b ∈ range n, ↑(val (G b) - 20 * x b) * cz fun x => val (z x b)‖
  · congr 1; /-> ⊢ (cz fun c => (if c = 0 then val a else 0) - 5e-2 * rv (∑ i ∈ range n, G i * z c i) n (∑ i ∈ range n, G i + ∑ i ∈ range n, z c i)) - 20 * (↑b - ∑ i ∈ range n, ↑(x i) * ((cz fun x => val (z x i)) / 20)) = ↑(val a - 20 * b) - 1 / 20 * ∑ b ∈ range n, ↑(val (G b) - 20 * x b) * cz fun x => val (z x b) -/ apply Complex.ext <;> simp [rv_eq, sub_mul, mul_assoc, ← mul_sum, ← mul_div_assoc, ← sum_div] <;> ring
  --> ⊢ … = ep + ‖1 / 20‖ * ∑ b ∈ range n, ep * (|val (z 0 b)| + |val (z 1 b)|)
  · simp [abs_val, ← mul_sum, ← add_mul, ← sum_mul]; /-> ⊢ ep * (1 + (∑ x ∈ range n, (↑(ad (z 0 x) 67108864) + ↑(ad (z 1 x) 67108864))) * ulp / 20) = ep + 20⁻¹ * (ep * ((∑ i ∈ range n, (↑(ad (z 0 i) 67108864) + ↑(ad (z 1 i) 67108864))) * ulp)) -/ ring
set_option maxHeartbeats 1000000 in
theorem ker_ok (mode) (a : ℂ) : (a * if mode = 0 then ZZ (gg j) (De (alr j r)) ^ 2 * (2 * GG (gg j) (De (alr j r)) (xv j r 0) (xv j r 1))
    else M2 (gg j) (JJ j) (xv j r 0) (xv j r 1) (xv j r 2) (xv j r 3)).re ≤ Numerics.ker r mode a.re a.im := by
  have PJ := gg_proj F j
  --> PJ : Proj (gg j) g0
  have gd : Good _ _ (De (alr j r)) := good2 PJ hB.k ..
  --> gd : Good (gg j) pC (De (alr j r))
  have c0 := gd.1; have e0 := ep_pos
  --> c0 : 0 < pC;  e0 : 0 < ep
  have gl (x y) : ‖GG _ _ x y‖ ≤ cq := PJ.gle gd x y
  --> gl : ∀ (x y : TO j), ‖GG (gg j) (De (alr j r)) x y‖ ≤ cq
  have q0 := (norm_nonneg _).trans (gl 0 0)
  --> q0 : 0 ≤ cq
  have ⟨_, _, _, _, _, _, _, _, _, _, _, fD, _⟩ := F
  --> left✝¹⁰ : 0 < pM ∧ 0 < pP ∧ 2 * pF < pQ ∧ pO + pM ≤ nN ∧ 80 ≤ pR ∧ 3 * pK + 1 ≤ pR ∧ 0 < pC ∧ 0 ≤ pU ∧ 0 < pT ∧ 20 * g0 ^ 2 ≤ 1
  --> left✝⁹ : 0 < ov pK 0 ∧ ∀ e < nD, ov e 1 = 0 ∧ (e = pK ∨ ov e 0 = 0)
  --> left✝⁸ : ∀ e < nD, ∀ n < nN, am e n ≤ lS e
  --> left✝⁷ : ∀ j < nG, gO j < nO ∧ 0 ≤ gW j ∧ qA (gO j) ≤ gT j ∧ gT j ≤ 4 * qA (gO j)
  --> left✝⁶ : ∀ i < nO, ∀ k < 1000, |qA i * qM k - √π / 2 * ∑ j ∈ range nG, if gO j = i then gW j * (1 - (gT j / qA i) ^ 2 / 16) ^ k else 0| ≤ gE i * (63 / 64) ^ k
  --> left✝⁵ : ∀ i < nO, (qA i * 3 + √π / 2 * ∑ j ∈ range nG, if gO j = i then gW j else 0) * (20 / 21) ^ 1000 ≤ gE i
  --> left✝⁴ : 2 * ∑ a ∈ range (pF + 1), mlt a * ∑ b ∈ range (pF + 1), mlt b * ∑ c ∈ range (pF + 1), mlt c * occ a b c = pP ^ 3
  --> left✝³ : ∀ t < nJ, jo (bo t 0) (bo t 1) (bo t 2) ≠ 0 ∧ bi (bo t 0) (bo t 1) (bo t 2) = t
  --> left✝² : ∀ a < 2 * pJ + 1, ∀ b < 2 * pJ + 1, ∀ c < 2 * pJ + 1, jo a b c = 0 ∨ bi a b c < nJ ∧ bo (bi a b c) 0 = a ∧ bo (bi a b c) 1 = b ∧ bo (bi a b c) 2 = c
  --> left✝¹ : √(hs 1) < pU ^ 2 / 2 ∧ √(hs 2) < (1 - pC) / 4
  --> left✝ : ∀ x < 81, ∀ y < 81, ∀ z < 81, |val (gq x y z) - 20 * gI x y z| < ep
  --> fD : ∀ a < 2801, ∀ c < 2, |dR a c| ≤ 1 ∧ |val (dq a c) - dR a c| ≤ ep
  clear * - F hB hR PJ gd c0 e0 gl q0 fD
  rw [M2, ← alr]
  --> ⊢ (a * if mode = 0 then … else ex (JJ j (xv j r 0) (xv j r 2) - JJ j (xv j r 1) (xv j r 3)) * (ZZ (gg j) (De (alr j r)) ^ 2 * HH (GG (gg j) (De (alr j r))) (xv j r 0) (xv j r 1) (xv j r 2) (xv j r 3))).re ≤ Numerics.ker r mode a.re a.im
  delta Numerics.ker
  extract_lets -merge kp n blk pre sb sel bad fl D G P G2 D2 p1 p2 ms p3 p4 sG el nw Y Y2 sY W B B2 U0 U d Q0 Q eq q t4 T et z0 s1 w1 v1 z1 s2 w2 v2 z2 s3 w3 v3 z3 s4 w4 v4 z4 s5 w5 v5 z5 s6 w6 v6 z7 z6 w7 sz v ev g eg g2
  --> kp : ℕ → ℕ;  n : ℕ;  blk pre sb sel : ℕ → ℕ;  bad : ℕ;  fl : ℕ → ℕ;  D G P G2 D2 : ℕ → ℕ → ℕ
  --> p1 : ℕ → ℕ;  p2 ms : ℕ → ℕ → ℕ;  p3 : ℕ → ℕ → ℕ → ℕ;  p4 : ℕ → ℕ → ℕ;  sG : ℕ → ℕ;  el : ℝ;  nw : ℕ
  --> Y : ℕ → ℕ → ℕ → ℕ;  Y2 sY : ℕ → ℕ → ℕ;  W B B2 : ℕ → ℕ → ℕ → ℕ;  U0 : ℕ → ℕ → ℝ
  --> U : ℕ → ℕ → ℕ → ℕ → ℝ;  d Q0 : ℕ → ℕ → ℝ;  Q : ℕ → ℕ → ℕ → ℕ → ℝ;  eq : ℝ;  q : ℕ → ℕ → ℝ → ℕ → ℝ
  --> t4 : ℝ → ℕ → ℝ;  T : ℕ → ℝ;  et : ℝ;  z0 : ℕ → ℕ → ℕ → ℕ;  s1 w1 : ℕ → ℕ → ℕ;  v1 z1 : ℕ → ℕ → ℕ → ℕ
  --> s2 w2 : ℕ → ℕ → ℕ;  v2 z2 : ℕ → ℕ → ℕ → ℕ;  s3 w3 : ℕ → ℕ → ℕ;  v3 z3 : ℕ → ℕ → ℕ → ℕ
  --> s4 w4 : ℕ → ℕ → ℕ;  v4 z4 : ℕ → ℕ → ℕ → ℕ;  s5 w5 : ℕ → ℕ → ℕ;  v5 z5 : ℕ → ℕ → ℕ → ℕ
  --> s6 w6 : ℕ → ℕ → ℕ;  v6 z7 z6 : ℕ → ℕ → ℕ → ℕ;  w7 sz : ℕ → ℕ → ℕ;  v : ℕ → ℕ → ℕ → ℝ;  ev : ℕ → ℝ
  --> g : ℕ → ℕ → ℕ → ℝ;  eg : ℕ → ℝ;  g2 : ℕ → ℕ → ℕ → ℝ
  --> ⊢ … ≤ if bad ≠ 0 then ca a.re a.im * (6 * cq * cq + 2 * cq) else if mode = 0 then fin a.re a.im 0 (T 0) (T 1) et (2 * g 0 0 0) (2 * g 0 0 1) (2 * eg 0) else fin a.re a.im (jp r 2 0 - jp r 3 1) (T 0) (T 1) et (4 * g2 0 1 0 - 2 * g2 1 0 0) (4 * g2 0 1 1 - 2 * g2 1 0 1) (4 * g2 0 1 2 + 2 * g2 1 0 2)
  have bG (i k) : G i k ≤ 134217728 := min_le_left ..
  have bD (i k) : D i k ≤ 134217728 := min_le_left ..
  have bz (p c k) : z6 p c k ≤ 134217728 := min_le_left ..
  have bY (c i k) : Y c i k ≤ 134217728 := ml_le (bD ..) (bG ..)
  have bB (c i k) : B c i k ≤ 134217728 := by simp only [B, W]; /-> ⊢ (if c = 2 then G i k else if k ≤ i then if k ≤ i then rd (∑ k_1 ∈ range (n / 2), p2 (G2 i k_1) (Y2 (2 * k + c) k_1) + n % 2 * (G i (n - 1) * Y c k (n - 1))) n (sG i + sY c k) else 0 else if i ≤ k then rd (∑ k_1 ∈ range (n / 2), p2 (G2 k k_1) (Y2 (2 * i + c) k_1) + n % 2 * (G k (n - 1) * Y c i (n - 1))) n (sG k + sY c i) else 0) ≤ 134217728 -/ split_ifs <;> simp only [bG, rd, min_le_left, zero_le]
  have sGe (i) : sG i = ∑ k ∈ range n, G i k := by rw [sum_pk]; /-> ⊢ sG i = ∑ k ∈ range (n / 2), (G i (2 * k) + G i (2 * k + 1)) + n % 2 * G i (n - 1) -/ simp only [sG, p1, G2, pk_ok (bG _ _)]
  clear_value z6 sel
  clear z7 v6 w6 s6 z5 v5 w5 s5 z4 v4 w4 s4 z3 v3 w3 s3 z2 v2 w2 s2 z1 v1 w1 s1 z0 sb nw
  by_cases hb : bad ≠ 0
  --> hb : bad ≠ 0
  · rw [if_pos hb]; refine (Complex.re_le_norm _).trans (norm_mul_le_of_le le_rfl ?_)
    --> ⊢ ‖…‖ ≤ 6 * cq * cq + 2 * cq
    split_ifs
    --> h✝ : mode = 0
    --> ⊢ ‖ZZ (gg j) (De (alr j r)) ^ 2 * (2 * GG (gg j) (De (alr j r)) (xv j r 0) (xv j r 1))‖ ≤ 6 * cq * cq + 2 * cq
    · simp only [norm_mul, norm_pow]; grw [PJ.zle gd, gl]; simp; /-> ⊢ 0 ≤ 6 * cq * cq -/ positivity
    --> h✝ : ¬mode = 0  ⊢ ‖…‖ ≤ 6 * cq * cq + 2 * cq
    · simp only [norm_mul, norm_pow]; grw [PJ.zle gd, HH, norm_sub_le]; simp; grw [gl, gl, gl, gl]; /-> ⊢ 4 * (cq * cq) + 2 * (cq * cq) ≤ 6 * cq * cq + 2 * cq -/ linarith only [q0]
  --> hb : ¬bad ≠ 0
  rw [if_neg hb]
  have hs (k) (h : k < n) : sel k < 4 * nJ ∧ kp (sel k) = 1 ∧ ∑ i ∈ range (sel k), kp i = k := by
    have e (i) : ∑ i ∈ range i, kp i = pre i := by
      conv_lhs => rw [← Nat.div_add_mod i 32, sum_range_add]
      --> ⊢ ∑ x ∈ range (32 * (i / 32)), kp x + ∑ x ∈ range (i % 32), kp (32 * (i / 32) + x) = pre i
      simp only [pre, blk, mul_comm 32]
    rw [e]; /-> ⊢ sel k < 4 * nJ ∧ kp (sel k) = 1 ∧ pre (sel k) = k -/ exact one_ne_zero.symm.ite_eq_left_iff.1 (sum_eq_zero_iff.1 (not_not.1 hb) k (mem_range.2 h))
  let p (k) := cs j (c3z r (sel k))
  let dr (k) := dR (ac r (sel k))
  have rep (f : TO j → ℂ) : ∑ i, De (alr j r) i * f i = ∑ k ∈ range n, czs 1 (dr k) * f (p k) :=
    (rep_ok F hB hR _ (by simp +contextual)).trans ((sel_ok (n := n) (kp := kp) (fun _ => (ite_eq_or_eq ..).symm) rfl hs _).trans
      (sum_congr rfl fun k h => by rw [ac_ok F hB hR (hs k (mem_range.1 h)).1]))
  have rep' (f : TO j → ℂ) : ∑ i, star (De (alr j r)) i * f i = ∑ k ∈ range n, czs (-1) (dr k) * f (p k) := by
    simpa [show ∀ f, starRingEnd ℂ (czs 1 f) = czs (-1) f by simp [czs, Complex.ext_iff]] using congrArg star (rep (star f))
  clear hb; clear bad pre blk; clear_value n
  have hD (c) (h : c < 2) (i) : Ap (D c i) (dr i c) ep := ⟨min_le_left .., fD _ (by
    --> c : ℕ;  h : c < 2;  i : ℕ  ⊢ ac r (sel i) < 2801
    have b (k) : jc r (sel i) k ≤ 700 := jv_le ..
    have := b 0; have := b 2; unfold ac; omega) c h⟩
  have hG (i) (h : i < n) (k) (h' : k < n) : Ap (G i k) (20 * gg j (p i) (p k)) ep := (FL_ok F hB hR (FL_c F r (hs i h).1) (FL_c F r (hs k h').1)).1
  have hP (k) (h' : k < 4) (i) (h : i < n) : Ap (P i k) (20 * gg j (p i) (xv j r k)) ep := (FL_ok F hB hR (FL_c F r (hs i h).1) (FL_p r h')).1
  clear_value p dr P G D
  have U0e (c i) : U0 c i = (∑ k ∈ range n, sm (D c k) (ml (G i k) (G i k)) : ℕ) * ulp * ulp - n := by
    rw [sum_pk]; /-> ⊢ U0 c i = ↑(∑ k ∈ range (n / 2), (sm (D c (2 * k)) (ml (G i (2 * k)) (G i (2 * k))) + sm (D c (2 * k + 1)) (ml (G i (2 * k + 1)) (G i (2 * k + 1)))) + n % 2 * sm (D c (n - 1)) (ml (G i (n - 1)) (G i (n - 1)))) * ulp * ulp - ↑n -/ simp only [U0, p4, p3, ms, G2, D2, pk_ok (bG _ _), pk_ok (bD _ _), sm, ml]
  have Ue (a b c i) (h : b ≤ a) : U a b c i = (∑ k ∈ range n, sm (D c k) (ml (B a i k) (B b i k)) : ℕ) * ulp * ulp - n := by
    rw [sum_pk]; /-> ⊢ U a b c i = ↑(∑ k ∈ range (n / 2), (sm (D c (2 * k)) (ml (B a i (2 * k)) (B b i (2 * k))) + sm (D c (2 * k + 1)) (ml (B a i (2 * k + 1)) (B b i (2 * k + 1)))) + n % 2 * sm (D c (n - 1)) (ml (B a i (n - 1)) (B b i (n - 1)))) * ulp * ulp - ↑n -/ simp only [U, if_pos h, p3, ms, B2, D2, pk_ok (bB _ _ _), pk_ok (bD _ _), sm, ml]
  have We (c i k) (h : k ≤ i) (x : c < 2) : W c i k = rd (∑ l ∈ range n, G i l * Y c k l) n (∑ l ∈ range n, G i l + ∑ l ∈ range n, Y c k l) := by
    simp only [sum_pk n, W, if_pos h, sGe, sY, p1, p2, G2, Y2, two_ix k x, pk_ok (bG _ _), pk_ok (bY _ _ _)]
  have ve (l i c) (x : c < 2) : v l c i = (if c = 0 then val (P i (2 * l + 1)) else 0) - 0.05 * rv (∑ k ∈ range n, G i k * z6 l c k) n (∑ k ∈ range n, G i k + sz l c) := by
    simp only [sum_pk n, v, sGe, p2, G2, w7, two_ix l x, pk_ok (bG _ _), pk_ok (bz _ _ _)]
  clear bG bD bz bY bB
  have D1 (i) : |(De (alr j r) i).re| ≤ 1 ∧ |(De (alr j r) i).im| ≤ 1 := by
    have b (k) : 0 ≤ JJ j (xv j r k) i ∧ JJ j (xv j r k) i ≤ 700 / 1024 := ⟨hB.k.nn .., div_le_div_of_nonneg_right (mod_cast jv_le ..) (by simp)⟩
    simp [De, abs_sin_le_one]; refine abs_le.2 ⟨?_, by grw [cos_le_one]; /-> ⊢ 1 - 1 ≤ 1 -/ simp⟩
    --> ⊢ -1 ≤ cos (alr j r i) - 1
    simp; /-> ⊢ 0 ≤ cos (alr j r i) -/ apply cos_nonneg_of_neg_pi_div_two_le_of_le <;> simp only [alr, al, Pi.add_apply] <;> linarith only [b 0, b 1, b 2, b 3, pi_gt_three]
  generalize De (alr j r) = E at gd gl rep rep' D1
  --> E : TO j → ℂ;  gd : Good (gg j) pC E;  gl : ∀ (x y : TO j), ‖GG (gg j) E x y‖ ≤ cq
  --> rep : ∀ (f : TO j → ℂ), ∑ i, E i * f i = ∑ k ∈ range n, czs 1 (dr k) * f (p k)
  --> rep' : ∀ (f : TO j → ℂ), ∑ i, star E i * f i = ∑ k ∈ range n, czs (-1) (dr k) * f (p k)
  --> D1 : ∀ (i : TO j), |(E i).re| ≤ 1 ∧ |(E i).im| ≤ 1
  --> ⊢ (a * if mode = 0 then ZZ (gg j) E ^ 2 * (2 * GG (gg j) E (xv j r 0) (xv j r 1)) else … * (ZZ (gg j) E ^ 2 * HH (GG (gg j) E) (xv j r 0) (xv j r 1) (xv j r 2) (xv j r 3))).re ≤ …
  have hZ : ‖ZZ (gg j) E ^ 2 - (2 * cz T).exp‖ ≤ max 1 (rexp (2 * (cz T).re)) * (2 * et) := by
    let br (a i k : ℕ) := 20 * if a = 2 then gg j (p i) (p k) else ∑ l ∈ range n, dr l a * (gg j (p i) (p l) * gg j (p k) (p l))
    have eM (i k) : br 0 i k = 20 * (Mm (gg j) E (p i) (p k)).re ∧ br 1 i k = 20 * (Mm (gg j) E (p i) (p k)).im := by simp [br, Mm_ap, rep, czs, PJ.sy]
    have hW (a) (ha : a < 2) (i) (hi : i < n) (k) (hk : k < n) (le : k ≤ i) : Ap (W a i k) (br a i k) ((n * 5 / 20 + 2) * ep) := by
      rw [show _ * ep = n * (5 * ep) / 20 + 2 * ep by ring]
      --> ⊢ Ap (W a i k) (br a i k) (↑n * (5 * ep) / 20 + 2 * ep)
      rw [We a i k le ha]
      --> ⊢ Ap (rd (∑ l ∈ range n, G i l * Y a k l) n (∑ l ∈ range n, G i l + ∑ l ∈ range n, Y a k l)) (br a i k) (↑n * (5 * ep) / 20 + 2 * ep)
      refine rd_ok ?_ ?_
      --> ⊢ |br a i k| ≤ 1
      · interval_cases a
        --> ha : 0 < 2  ⊢ |br 0 i k| ≤ 1
        · simpa [eM, Mm_ap] using g_abs F (p i) (p k) (D1 · |>.1)
        --> ha : 1 < 2  ⊢ |br 1 i k| ≤ 1
        · simpa [eM, Mm_ap] using g_abs F (p i) (p k) (D1 · |>.2)
      --> ⊢ |rv (∑ l ∈ range n, G i l * Y a k l) n … - 20 * br a i k| ≤ ↑n * (5 * ep)
      have y (l h) := (hD a ha l).ml (hG k hk l h)
      --> y : ∀ l < n, Ap (ml (D a l) (G k l)) (dr l a * (20 * gg j (p k) (p l))) (ep + ep + 2 * ep)
      refine le_trans (congrArg abs (congrArg₂ _ (rv_eq ..) ?_)).le ((dotE (R := ℝ) (fun l h => (hG i hi l h).2.2) fun l h => (y l h).2.2).trans ((sum_le_card_nsmul _ _ (5 * ep) fun l h => ?_).trans (by simp)))
      --> ⊢ 20 * br a i k = ∑ i_1 ∈ range n, 20 * gg j (p i) (p i_1) * (dr i_1 a * (20 * gg j (p k) (p i_1)))
      · simp only [br, if_neg ha.ne, mul_sum]; /-> ⊢ ∑ i_1 ∈ range n, 20 * (20 * (dr i_1 a * (gg j (p i) (p i_1) * gg j (p k) (p i_1)))) = … -/ exact sum_congr rfl fun _ _ => by ring
      --> l : ℕ;  h : l ∈ range n
      --> ⊢ ep * ‖val (ml (D a l) (G k l))‖ + ‖20 * gg j (p i) (p l)‖ * (ep + ep + 2 * ep) ≤ 5 * ep
      · rw [mem_range] at h; grw [norm_eq_abs, norm_eq_abs, val_le.1 (y l h).1, (hG i hi l h).2.1]; /-> h : l < n  ⊢ ep * 1 + 1 * (ep + ep + 2 * ep) ≤ 5 * ep -/ linarith only
    have n0 : ep ≤ (n * 5 / 20 + 2) * ep := by nlinarith only [e0, n.cast_nonneg (α := ℝ)]
    have hBB (a) (ha : a < 3) (i) (hi : i < n) (k) (hk : k < n) : Ap (B a i k) (br a i k) ((n * 5 / 20 + 2) * ep) := by
      simp only [B]; split_ifs with e
      --> e : a = 2  ⊢ Ap (G i k) (br a i k) ((↑n * 5 / 20 + 2) * ep)
      · subst e; /-> a : ℂ;  ha : 2 < 3  ⊢ Ap (G i k) (br 2 i k) ((↑n * 5 / 20 + 2) * ep) -/ exact (hG i hi k hk).imp id (.imp id n0.trans')
      --> e : ¬a = 2;  h✝ : k ≤ i  ⊢ Ap (W a i k) (br a i k) ((↑n * 5 / 20 + 2) * ep)
      · exact hW a (by omega) i hi k hk (by omega)
      --> e : ¬a = 2;  h✝ : ¬k ≤ i  ⊢ Ap (W a k i) (br a i k) ((↑n * 5 / 20 + 2) * ep)
      · rw [show br a i k = br a k i by simp only [br, if_neg e, mul_comm]]; /-> ⊢ Ap (W a k i) (br a k i) ((↑n * 5 / 20 + 2) * ep) -/ exact hW a (by omega) k hk i hi (by omega)
    have hQ0 {s t} (a : |s| = 1) (b : |t| = 1) : _ ≤ eq := quadE (el := el) (Q := Q0) hD rfl a b (by positivity) (fun i x k y => two_mul (_ * ep) ▸ (hBB 2 (by simp) i x k y).ml (hBB 2 (by simp) i x k y)) fun _ _ => by simp only [Q0, U0e, d, B, if_true]
    --> hQ0 : ∀ {s t : ℝ}, |s| = 1 → |t| = 1 → ‖(∑ i ∈ range n, czs s (dr i) * ∑ j ∈ range n, czs t (dr j) * ↑(br 2 i j * br 2 i j)) / 400 - { re := Q0 0 0 - s * t * Q0 1 1, im := t * Q0 0 1 + s * Q0 1 0 }‖ ≤ eq
    let S (a b s) := (∑ i ∈ range n, czs s (dr i) * ∑ k ∈ range n, czs s (dr k) * (br a i k * br b i k : ℝ)) / 400
    have hQ (a b s) (h : a < 3 ∧ b ≤ a ∧ |s| = 1) : ‖S a b s - cz (q a b s)‖ ≤ eq := by
      have := quadE (el := el) (Q := Q a b) hD rfl h.2.2 h.2.2 (e := 2 * _ + _) (by positivity) (fun i x k y => two_mul (_ * ep) ▸ (hBB a h.1 i x k y).ml (hBB b (by omega) i x k y)) fun _ _ => by simp only [Q, Ue _ _ _ _ h.2.1, d]
      --> this : ‖(∑ i ∈ range n, czs s (dr i) * ∑ j ∈ range n, czs s (dr j) * ↑(br a i j * br b i j)) / 400 - { re := Q a b 0 0 - s * s * Q a b 1 1, im := s * Q a b 0 1 + s * Q a b 1 0 }‖ ≤ el * (el * (2 * ((↑n * 5 / 20 + 2) * ep) + 2 * ep) + 4 * ↑n * ep) / 400
      rwa [← abs_mul_abs_self s, h.2.2, one_mul, one_mul, ← mul_add s] at this
    replace eM (i k) : Mm (gg j) E (p i) (p k) = (br 0 i k + .I * br 1 i k) / 20 := by apply Complex.ext <;> simp [eM]
    have eG (i k) : gg j (p i) (p k) = br 2 i k / 20 := by simp [br]
    clear_value br
    have pm : PP (gg j) * Mm (gg j) E * PP (gg j) = Mm (gg j) E := by rw [PJ.pm, PJ.mp]
    have eq0 : 0 ≤ eq := (norm_nonneg _).trans (hQ0 abs_one abs_one)
    have t2 {E' : TO j → ℂ} {s} (h : |s| = 1) (e : ∀ f : TO j → ℂ, ∑ i, E' i * f i = ∑ k ∈ range n, czs s (dr k) * f (p k)) :
        ‖(Mm (gg j) E' * Mm (gg j) E).trace - ⟨Q0 0 0 - s * 1 * Q0 1 1, 1 * Q0 0 1 + s * Q0 1 0⟩‖ ≤ eq := by
      refine le_trans (congrArg (‖· - _‖) ?_).le (hQ0 h abs_one)
      --> ⊢ (Mm (gg j) E' * Mm (gg j) E).trace = (∑ i ∈ range n, czs s (dr i) * ∑ j ∈ range n, czs 1 (dr j) * ↑(br 2 i j * br 2 i j)) / 400
      rw [PJ.t2, e]; simp only [rep]; simp only [mul_sum, sum_div, eG]
      --> ⊢ ∑ x ∈ range n, ∑ i ∈ range n, czs s (dr x) * (czs 1 (dr i) * (↑(br 2 x i / 20) * ↑(br 2 x i / 20))) = ∑ x ∈ range n, ∑ i ∈ range n, czs s (dr x) * (czs 1 (dr i) * ↑(br 2 x i * br 2 x i)) / 400
      exact sum_congr rfl fun _ _ => sum_congr rfl fun _ _ => by push_cast; /-> x✝² : x✝³ ∈ range n;  x✝ : x✝¹ ∈ range n  ⊢ czs s (dr x✝³) * (czs 1 (dr x✝¹) * (↑(br 2 x✝³ x✝¹) / 20 * (↑(br 2 x✝³ x✝¹) / 20))) = czs s (dr x✝³) * (czs 1 (dr x✝¹) * (↑(br 2 x✝³ x✝¹) * ↑(br 2 x✝³ x✝¹))) / 400 -/ ring
    have T4 {E' : TO j → ℂ} {s} (h : |s| = 1) (e : ∀ f : TO j → ℂ, ∑ i, E' i * f i = ∑ k ∈ range n, czs s (dr k) * f (p k)) :
        ‖(Mm (gg j) E' * Mm (gg j) E * Mm (gg j) E' * Mm (gg j) E).trace - cz (t4 s)‖ ≤ 4 * eq := by
      refine le_trans (congrArg _ ?_).le ((norm_add_le_of_le (norm_sub_le_of_le (hQ 0 0 s (by simpa)) (hQ 1 1 s (by simpa))) (norm_mul_le_of_le (a₁ := 2 * .I) le_rfl (hQ 1 0 s (by simpa)))).trans (by simp; /-> ⊢ eq + eq + 2 * eq ≤ 4 * eq -/ linarith only))
      --> ⊢ … = S 0 0 s - cz (q 0 0 s) - (S 1 1 s - cz (q 1 1 s)) + 2 * Complex.I * (S 1 0 s - cz (q 1 0 s))
      rw [show cz (t4 s) = cz (q 0 0 s) - cz (q 1 1 s) + 2 * .I * cz (q 1 0 s) by apply Complex.ext <;> simp [t4], show Matrix.trace _ = S 0 0 s - S 1 1 s + 2 * .I * S 1 0 s from ?_]; /-> ⊢ S 0 0 s - S 1 1 s + 2 * Complex.I * S 1 0 s - (cz (q 0 0 s) - cz (q 1 1 s) + 2 * Complex.I * cz (q 1 0 s)) = … -/ ring
      --> ⊢ (Mm (gg j) E' * Mm (gg j) E * Mm (gg j) E' * Mm (gg j) E).trace = S 0 0 s - S 1 1 s + 2 * Complex.I * S 1 0 s
      rw [PJ.tr2 pm pm PJ.mt]; simp only [e]; simp only [S, mul_sum, sum_div, eM, ← sum_sub_distrib, ← sum_add_distrib]
      --> ⊢ ∑ x ∈ range n, ∑ i ∈ range n, czs s (dr x) * (czs s (dr i) * ((↑(br 0 x i) + Complex.I * ↑(br 1 x i)) / 20 * ((↑(br 0 x i) + Complex.I * ↑(br 1 x i)) / 20))) = ∑ x ∈ range n, ∑ x_1 ∈ range n, (czs s (dr x) * (czs s (dr x_1) * ↑(br 0 x x_1 * br 0 x x_1)) / 400 - czs s (dr x) * (czs s (dr x_1) * ↑(br 1 x x_1 * br 1 x x_1)) / 400 + 2 * Complex.I * (czs s (dr x) * (czs s (dr x_1) * ↑(br 1 x x_1 * br 0 x x_1)) / 400))
      exact sum_congr rfl fun _ _ => sum_congr rfl fun _ _ => by push_cast; ring_nf; rw [Complex.I_sq]; /-> x✝² : x✝³ ∈ range n;  x✝ : x✝¹ ∈ range n  ⊢ (long) -/ ring
    have t3 : ‖(Mm (gg j) E ^ 3).trace - (cz (q 2 0 1) + .I * cz (q 2 1 1))‖ ≤ 2 * eq := by
      refine le_trans (congrArg _ ?_).le ((norm_add_le_of_le (hQ 2 0 1 (by simp)) (norm_mul_le_of_le (a₁ := .I) le_rfl (hQ 2 1 1 (by simp)))).trans (by simp; /-> ⊢ eq + eq ≤ 2 * eq -/ linarith only))
      --> ⊢ … = S 2 0 1 - cz (q 2 0 1) + Complex.I * (S 2 1 1 - cz (q 2 1 1))
      rw [show Matrix.trace _ = S 2 0 1 + .I * S 2 1 1 from ?_]; /-> ⊢ S 2 0 1 + Complex.I * S 2 1 1 - … = … -/ ring
      --> ⊢ (Mm (gg j) E ^ 3).trace = S 2 0 1 + Complex.I * S 2 1 1
      rw [pow_three', show Mm _ E * _ = Mm _ E * PP (gg j) * Mm (gg j) E by rw [PJ.mp], PJ.tr2 (by simp [PJ.pp]) pm PJ.mt]
      --> ⊢ ∑ i, E i * ∑ j_1, E j_1 * (PP (gg j) i j_1 * Mm (gg j) E i j_1) = S 2 0 1 + Complex.I * S 2 1 1
      simp only [rep]; simp only [S, PP, Matrix.of_apply, mul_sum, sum_div, eM, eG, ← sum_add_distrib]
      --> ⊢ ∑ x ∈ range n, ∑ i ∈ range n, czs 1 (dr x) * (czs 1 (dr i) * (↑(br 2 x i / 20) * ((↑(br 0 x i) + Complex.I * ↑(br 1 x i)) / 20))) = ∑ x ∈ range n, ∑ x_1 ∈ range n, (czs 1 (dr x) * (czs 1 (dr x_1) * ↑(br 2 x x_1 * br 0 x x_1)) / 400 + Complex.I * (czs 1 (dr x) * (czs 1 (dr x_1) * ↑(br 2 x x_1 * br 1 x x_1)) / 400))
      exact sum_congr rfl fun _ _ => sum_congr rfl fun _ _ => by push_cast; /-> x✝² : x✝³ ∈ range n;  x✝ : x✝¹ ∈ range n  ⊢ czs 1 (dr x✝³) * (czs 1 (dr x✝¹) * (↑(br 2 x✝³ x✝¹) / 20 * ((↑(br 0 x✝³ x✝¹) + Complex.I * ↑(br 1 x✝³ x✝¹)) / 20))) = czs 1 (dr x✝³) * (czs 1 (dr x✝¹) * (↑(br 2 x✝³ x✝¹) * ↑(br 0 x✝³ x✝¹))) / 400 + Complex.I * (czs 1 (dr x✝³) * (czs 1 (dr x✝¹) * (↑(br 2 x✝³ x✝¹) * ↑(br 1 x✝³ x✝¹))) / 400) -/ ring
    have t1 : ‖(Mm (gg j) E).trace - (g0 ^ 2 : ℝ) * ∑ i ∈ range n, czs 1 (d · i)‖ ≤ g0 ^ 2 * (n * (2 * ep)) := by
      rw [Mm, Matrix.trace_mul_cycle, PJ.pp]
      --> ⊢ ‖(PP (gg j) * Matrix.diagonal E).trace - …‖ ≤ g0 ^ 2 * (↑n * (2 * ep))
      simp only [Matrix.trace, Matrix.diag_apply, Matrix.mul_diagonal, PP, Matrix.of_apply, PJ.dg, ← mul_sum, ← mul_sub]
      --> ⊢ ‖↑(g0 ^ 2) * (∑ i, E i - ∑ i ∈ range n, czs 1 fun x => d x i)‖ ≤ g0 ^ 2 * (↑n * (2 * ep))
      rw [show ∑ i, E i = ∑ k ∈ range n, czs 1 (dr k) by simpa using rep 1, ← sum_sub_distrib]
      --> ⊢ ‖↑(g0 ^ 2) * ∑ x ∈ range n, (czs 1 (dr x) - czs 1 fun x_1 => d x_1 x)‖ ≤ g0 ^ 2 * (↑n * (2 * ep))
      exact norm_mul_le_of_le (by simp) ((norm_sum_le_of_le _ fun i _ => (norm_sub_rev ..).trans_le (D_err hD abs_one i)).trans (by simp))
    have dv {a : ℂ} {e} (h : ‖a‖ ≤ e) (c : ℕ) : ‖a / c‖ ≤ e / c := by grw [norm_div, h]; /-> ⊢ e / ‖↑c‖ ≤ e / ↑c -/ simp
    have A2 := norm_sub_le_of_le t1 (dv (t2 abs_one rep) 2)
    --> A2 : ‖((Mm (gg j) E).trace - ↑(g0 ^ 2) * ∑ i ∈ range n, czs 1 fun x => d x i) - ((Mm (gg j) E * Mm (gg j) E).trace - { re := Q0 0 0 - 1 * 1 * Q0 1 1, im := 1 * Q0 0 1 + 1 * Q0 1 0 }) / ↑2‖ ≤ g0 ^ 2 * (↑n * (2 * ep)) + eq / ↑2
    have nb {X : Matrix (TO j) _ ℂ} {z e} (h : ‖(Xᴴ * X).trace - z‖ ≤ e) : ‖X‖ ≤ √(z.re + e) := le_sqrt_of_sq_le (sub_le_iff_le_add'.1 ((Complex.re_le_norm _).trans (fro_tr X ▸ h)))
    by_cases ht : tier r < 3
    --> ht : tier r < 3
    · have m := nb (PJ.mh ▸ t2 (by simp) rep')
      --> m : ‖Mm (gg j) E‖ ≤ √({ re := Q0 0 0 - -1 * 1 * Q0 1 1, im := 1 * Q0 0 1 + -1 * Q0 1 0 }.re + eq)
      obtain ⟨l, x, y⟩ := PJ.series gd (sqrt_nonneg _) ((norm_mul_le_of_le ((Matrix.frobenius_norm_conjTranspose _).trans_le m) m).trans (sq _).ge) 0 (by simpa only [zero_add, pow_one] using m)
      --> l : ℂ;  x : ZZ (gg j) E = Complex.exp l
      --> y : ‖l - ∑ k ∈ range (0 + 2), (-1) ^ k * (Mm (gg j) E ^ (k + 1)).trace / (↑k + 1)‖ ≤ √({ re := Q0 0 0 - -1 * 1 * Q0 1 1, im := 1 * Q0 0 1 + -1 * Q0 1 0 }.re + eq) ^ (0 + 3) / pC / (↑0 + 3)
      refine PJ.zsq gd x (le_trans (congrArg _ ?_).le ((norm_add_le_of_le y A2).trans ?_))
      --> ⊢ l - cz T = l - ∑ k ∈ range (0 + 2), (-1) ^ k * (Mm (gg j) E ^ (k + 1)).trace / (↑k + 1) + (((Mm (gg j) E).trace - ↑(g0 ^ 2) * ∑ i ∈ range n, czs 1 fun x => d x i) - ((Mm (gg j) E * Mm (gg j) E).trace - { re := Q0 0 0 - 1 * 1 * Q0 1 1, im := 1 * Q0 0 1 + 1 * Q0 1 0 }) / ↑2)
      · apply Complex.ext <;> simp [T, ht, sum_range_succ, czs, sq, one_add_one_eq_two] <;> ring
      --> ⊢ √({ re := Q0 0 0 - -1 * 1 * Q0 1 1, im := 1 * Q0 0 1 + -1 * Q0 1 0 }.re + eq) ^ (0 + 3) / pC / (↑0 + 3) + (g0 ^ 2 * (↑n * (2 * ep)) + eq / ↑2) ≤ et
      · simp [et, ht]; /-> ⊢ √(Q0 0 0 + Q0 1 1 + eq) ^ 3 / pC / 3 + (g0 ^ 2 * (↑n * (2 * ep)) + eq / 2) ≤ g0 ^ 2 * (↑n * (2 * ep)) + 13 / 6 * eq + √(Q0 0 0 + Q0 1 1 + eq) ^ 3 / pC / 3 -/ linarith only [eq0]
    --> ht : ¬tier r < 3
    · have m := nb (X := (Mm (gg j) E)ᴴ * Mm (gg j) E) (z := cz (t4 (-1))) (by simpa only [Matrix.conjTranspose_mul, PJ.mh, star_star, mul_assoc] using T4 (by simp) rep')
      --> m : ‖(Mm (gg j) E)ᴴ * Mm (gg j) E‖ ≤ √((cz (t4 (-1))).re + 4 * eq)
      rw [← sq_sqrt (sqrt_nonneg _)] at m
      --> m : ‖(Mm (gg j) E)ᴴ * Mm (gg j) E‖ ≤ √√((cz (t4 (-1))).re + 4 * eq) ^ 2
      obtain ⟨l, x, y⟩ := PJ.series gd (sqrt_nonneg _) m 2 (by grw [pow_succ' _ 2, fro_mul _ _ (sqrt_nonneg _) m, fro_sq_le, m, pow_succ' _ 2])
      --> l : ℂ;  x : ZZ (gg j) E = Complex.exp l
      --> y : ‖l - ∑ k ∈ range (2 + 2), (-1) ^ k * (Mm (gg j) E ^ (k + 1)).trace / (↑k + 1)‖ ≤ √√((cz (t4 (-1))).re + 4 * eq) ^ (2 + 3) / pC / (↑2 + 3)
      have u := T4 abs_one rep
      --> u : ‖(Mm (gg j) E * Mm (gg j) E * Mm (gg j) E * Mm (gg j) E).trace - cz (t4 1)‖ ≤ 4 * eq
      rw [← pow_three', ← pow_succ] at u; rw [← sq] at A2
      --> A2 : ‖… - ((Mm (gg j) E ^ 2).trace - …) / ↑2‖ ≤ g0 ^ 2 * (↑n * (2 * ep)) + eq / ↑2
      --> u : ‖(Mm (gg j) E ^ (3 + 1)).trace - cz (t4 1)‖ ≤ 4 * eq
      refine PJ.zsq gd x (le_trans (congrArg _ ?_).le ((norm_add_le_of_le (norm_add_le_of_le y A2) (norm_sub_le_of_le (dv t3 3) (dv u 4))).trans ?_))
      --> ⊢ l - cz T = l - ∑ k ∈ range (2 + 2), (-1) ^ k * (Mm (gg j) E ^ (k + 1)).trace / (↑k + 1) + (((Mm (gg j) E).trace - ↑(g0 ^ 2) * ∑ i ∈ range n, czs 1 fun x => d x i) - ((Mm (gg j) E ^ 2).trace - { re := Q0 0 0 - 1 * 1 * Q0 1 1, im := 1 * Q0 0 1 + 1 * Q0 1 0 }) / ↑2) + (((Mm (gg j) E ^ 3).trace - (cz (q 2 0 1) + Complex.I * cz (q 2 1 1))) / ↑3 - ((Mm (gg j) E ^ (3 + 1)).trace - cz (t4 1)) / ↑4)
      · apply Complex.ext <;> norm_num [T, ht, sum_range_succ, czs, sq (g0 : ℂ)] <;> ring
      --> ⊢ √√((cz (t4 (-1))).re + 4 * eq) ^ (2 + 3) / pC / (↑2 + 3) + (g0 ^ 2 * (↑n * (2 * ep)) + eq / ↑2) + (2 * eq / ↑3 + 4 * eq / ↑4) ≤ et
      · norm_num [et, ht]; /-> ⊢ √√(t4 (-1) 0 + 4 * eq) ^ 5 / pC / 5 + (g0 ^ 2 * (↑n * (2 * ep)) + eq / 2) + (2 * eq / 3 + eq) ≤ g0 ^ 2 * (↑n * (2 * ep)) + 13 / 6 * eq + √√(t4 (-1) 0 + 4 * eq) ^ 5 / pC / 5 -/ linarith only
  have hg (k l) (h : k < 2 ∧ l < 2) : ‖GG (gg j) E (xv j r (2 * k)) (xv j r (2 * l + 1)) - cz (g k l)‖ ≤ eg l := by
    have A := PJ.pins gd rep (fun i => cz (val <| z6 l · i) / 20) (xv j r (2 * k)) (xv j r (2 * l + 1))
    --> A : ‖GG (gg j) E (xv j r (2 * k)) (xv j r (2 * l + 1)) - (↑(gg j (xv j r (2 * k)) (xv j r (2 * l + 1))) - ∑ k_1 ∈ range n, ↑(gg j (p k_1) (xv j r (2 * k))) * ((cz fun x => val (z6 l x k_1)) / 20))‖ ≤ g0 * g0 / pC * ∑ k ∈ range n, ‖(cz fun x => val (z6 l x k)) / 20 - czs 1 (dr k) * (↑(gg j (p k) (xv j r (2 * l + 1))) - ∑ l_1 ∈ range n, ↑(gg j (p k) (p l_1)) * ((cz fun x => val (z6 l x l_1)) / 20))‖
    have B : _ ≤ ev l := pin_num (hP (2 * k) (by omega)) (FL_ok F hB hR (FL_p r (k := 2 * k) (by omega)) (FL_p r (k := 2 * l + 1) (by omega))).1 (z6 l)
    --> Ue : ∀ (a b c i : ℕ), b ≤ a → U a b c i = ↑(∑ k ∈ range n, sm (D c k) (ml (B✝ a i k) (B✝ b i k))) * ulp * ulp - ↑n
    --> B : ‖(cz fun c => (if c = 0 then val (gf (fp r (2 * k) + 2060880 - fp r (2 * l + 1))) else 0) - 5e-2 * rv (∑ i ∈ range n, P i (2 * k) * z6 l c i) n (∑ i ∈ range n, P i (2 * k) + ∑ i ∈ range n, z6 l c i)) - 20 * (↑(gg j ((cs j) (pv r (2 * k))) ((cs j) (pv r (2 * l + 1)))) - ∑ i ∈ range n, ↑(gg j (p i) (xv j r (2 * k))) * ((cz fun x => val (z6 l x i)) / 20))‖ ≤ ev l
    have v0 := (norm_nonneg _).trans B
    --> v0 : 0 ≤ ev l
    have C (i) (h' : i < n) : ‖cz (v l · i) - 20 * (gg j (p i) (xv j r (2 * l + 1)) - ∑ k ∈ range n, gg j (p i) (p k) * (cz (val <| z6 l · k) / 20))‖ ≤ ev l := by
      refine le_trans (congrArg (‖· - _‖) ?_).le (pin_num (hG i h') (hP (2 * l + 1) (by omega) i h') (z6 l))
      --> ⊢ (cz fun x => v l x i) = cz fun c => (if c = 0 then val (P i (2 * l + 1)) else 0) - 5e-2 * rv (∑ i_1 ∈ range n, G i i_1 * z6 l c i_1) n (∑ i_1 ∈ range n, G i i_1 + ∑ i ∈ range n, z6 l c i)
      exact Complex.ext (ve l i 0 two_pos) (ve l i 1 one_lt_two)
    have dv {a : ℂ} {e} (h : ‖a‖ ≤ e) : ‖a / 20‖ ≤ e / 20 := by grw [norm_div, h]; /-> ⊢ e / ‖20‖ ≤ e / 20 -/ simp
    replace A := A.trans (mul_le_mul_of_nonneg_left (sum_le_sum fun i hi => le_trans (congrArg _ ?_).le (dv (norm_add_le_of_le (norm_add_le_of_le
      (cz_le fun c => val (z6 l c i) - cm c (d 0 i) (d 1 i) (v l 0 i) (v l 1 i)) (norm_mul_le_of_le (D_err hD abs_one i) (cz_le (v l · i)))) (norm_mul_le_of_le (a₁ := czs 1 (dr i)) le_rfl (C i (mem_range.1 hi)))))) q0)
    --> A : … ≤ g0 * g0 / pC * ∑ i ∈ range n, (|val (z6 l 0 i) - cm 0 (d 0 i) (d 1 i) (v l 0 i) (v l 1 i)| + |val (z6 l 1 i) - cm 1 (d 0 i) (d 1 i) (v l 0 i) (v l 1 i)| + 2 * ep * (|v l 0 i| + |v l 1 i|) + ‖czs 1 (dr i)‖ * ev l) / 20
    · refine le_trans (congrArg _ ?_).le ((norm_sub_le_of_le A (dv B)).trans ?_)
      · rw [sub_div (cz _), show cz _ / 20 = cz (g k l) from Complex.ext (Complex.div_ofNat_re ..) (Complex.div_ofNat_im ..)]; simp only [xv]; ring
      --> ⊢ g0 * g0 / pC * ∑ i ∈ range n, (|val (z6 l 0 i) - cm 0 (d 0 i) (d 1 i) (v l 0 i) (v l 1 i)| + |val (z6 l 1 i) - cm 1 (d 0 i) (d 1 i) (v l 0 i) (v l 1 i)| + 2 * ep * (|v l 0 i| + |v l 1 i|) + ‖czs 1 (dr i)‖ * ev l) / 20 + ev l / 20 ≤ eg l
      simp only [eg, sum_range_succ, sum_range_zero, zero_add, ← sum_div, sum_add_distrib, ← mul_sum, ← sum_mul, ← cq.eq_1]
      grw [(el_ok (el := el) hD rfl abs_one).1]; linarith only
    --> i : ℕ;  hi : i ∈ range n  ⊢ (long)
    · rw [show cz (fun c => _ - _) = cz (val <| z6 l · i) - czs 1 (val <| D · i) * cz (v l · i) by apply Complex.ext <;> simp [cm, czs, d]]; ring
  have sc {a b : ℂ} {e} (h : ‖a - b‖ ≤ e) (c : ℕ) : ‖c * a - c * b‖ ≤ c * e := by grw [← mul_sub, norm_mul, h]; /-> ⊢ ‖↑c‖ * e ≤ ↑c * e -/ simp
  clear_value eg g et T
  split_ifs
  --> h✝ : mode = 0  ⊢ (a * (ZZ (gg j) E ^ 2 * …)).re ≤ …
  · simpa using fin_ok (a := a) 0 (PJ.zle gd) hZ (sc (hg 0 0 (by simp)) 2)
  --> h✝ : ¬mode = 0  ⊢ (a * (… * …)).re ≤ …
  · rw [jp_ok F hB hR _ _ (by simp) (by simp), jp_ok F hB hR _ _ (by simp) (by simp)]
    --> ⊢ (a * (ex (jp r 2 0 - jp r 3 1) * …)).re ≤ …
    have m (k l) (x : k < 2) (y : l < 2) : ‖_ - cz (g2 k l)‖ ≤ g2 k l 2 := mul_err (hg k 0 (by omega)) (hg l 1 (by omega))
    --> m : ∀ (k l : ℕ), k < 2 → l < 2 → ‖GG (gg j) E (xv j r (2 * k)) (xv j r (2 * 0 + 1)) * GG (gg j) E (xv j r (2 * l)) (xv j r (2 * 1 + 1)) - cz (g2 k l)‖ ≤ g2 k l 2
    refine fin_ok (h := cz fun c => 4 * g2 0 1 c - 2 * g2 1 0 c) _ (PJ.zle gd) hZ (le_trans (congrArg _ ?_).le (norm_sub_le_of_le (sc (m 0 1 (by simp) (by simp)) 4) (sc (m 1 0 (by simp) (by simp)) 2)))
    --> ⊢ (… - cz fun c => 4 * g2 0 1 c - 2 * g2 1 0 c) = ↑4 * (GG (gg j) E (xv j r (2 * 0)) (xv j r (2 * 0 + 1)) * GG (gg j) E (xv j r (2 * 1)) (xv j r (2 * 1 + 1))) - ↑4 * cz (g2 0 1) - (↑2 * (GG (gg j) E (xv j r (2 * 1)) (xv j r (2 * 0 + 1)) * GG (gg j) E (xv j r (2 * 0)) (xv j r (2 * 1 + 1))) - ↑2 * cz (g2 1 0))
    apply Complex.ext <;> simp [HH] <;> ring
end Jel
end

/-! Part U7 -/
noncomputable section
set_option maxRecDepth 512
namespace Jel
open MeasureTheory Filter Topology Real
open Finset hiding val
open scoped RealInnerProductSpace
open Numerics
def WW (z : ℤ) : ℂ := √kap * cz (wn z.toNat)
def Wd (a : ℕ) (z : ℤ) := if a = 0 then WW z else WW (z + 1) - WW z
def Wp (d z : ℤ) (a b : ℕ) := Wd a z * star (Wd b (z - d * pM))
def sc (d z : ℤ) (a : ℕ) := if a = 0 then Wp d z 0 0 else if a = 1 then Wp d z 0 1 + Wp d z 1 0 else if a = 2 then Wp d z 1 1 else 0
def bx (d z : ℤ) (a : ℕ) : ℂ := (if a = 0 ∧ d = 0 ∧ pO ≤ z ∧ z < pO + pM then 1 / hh else 0 : ℝ)
def uc (j k : ℕ) (d : ℤ) := if k < j then bx d else if k = j then prim eta (sc d - bx d) else sc d
def tt (d : ℤ) := (1 / eta : ℝ) * ∑ n ∈ range nN, sc d n 2
lemma WW_z (z : ℤ) (h : z ≤ 0 ∨ nN ≤ z) : WW z = 0 := mul_eq_zero_of_right _ (Complex.ext (if_neg (by omega)) (if_neg (by omega)))
lemma WW_sy (z) : WW (nN - z) = WW z := congrArg (_ * cz ·) (funext fun c => by
  --> ⊢ wn (↑nN - z).toNat c = wn z.toNat c
  unfold wn; /-> ⊢ (if 0 < (↑nN - z).toNat ∧ (↑nN - z).toNat < nN then ∑ t ∈ range 3, wD t (min (↑nN - z).toNat (nN - (↑nN - z).toNat)) c else 0) = if 0 < z.toNat ∧ z.toNat < nN then ∑ t ∈ range 3, wD t (min z.toNat (nN - z.toNat)) c else 0 -/ exact ite_congr (propext (by omega)) (fun h => by congr! 2; omega) fun _ => rfl)
lemma Wd_z (a) {z : ℤ} (h : z < 0 ∨ nN ≤ z) : Wd a z = 0 := by simp [Wd, WW_z z (by omega), WW_z (z + 1) (by omega)]
lemma sc_sup (d) : Sup nN (sc d) := fun n a h => by simp [sc, Wp, Wd_z _ h]
lemma sc_far {d : ℤ} (h : pK < d.natAbs) : sc d = 0 := by
  ext z a
  --> z : ℤ;  a : ℕ  ⊢ sc d z a = 0 z a
  have : (z < 0 ∨ nN ≤ z) ∨ z - d * pM < 0 ∨ nN ≤ z - d * pM := by
    have : nN ≤ (d * pM).natAbs := by rw [Int.natAbs_mul]; /-> ⊢ nN ≤ d.natAbs * (↑pM).natAbs -/ exact Nat.mul_le_mul_right _ h
    omega
  rcases this with h | h <;> simp [sc, Wp, Wd_z _ h]
def oo : ℝ := pO * eta
def s1 (w : ℝ → ℂ) (x x' : ℤ) (s : ℝ) := w (s + (oo - x * hh)) * star (w (s + (oo - x' * hh)))
def II (t : ℝ) (d d' R : ℤ) := I1 t (R * hh) (pw eta (sc d)) (pw eta (sc d'))
lemma I1_tr (t a b : ℝ) (f g : ℝ → ℂ) : I1 t 0 (fun s => f (s + a)) (fun s => g (s + b)) = I1 t (a - b) f g := by
  refine (Icg fun p => ?_).trans (integral_add_right_eq_self (μ := volume.prod volume) _ (a, b))
  --> p : ℝ × ℝ
  --> ⊢ ↑(gu t (0 + p.2 - p.1)) * ((fun s => f (s + a)) p.1 * (fun s => g (s + b)) p.2) = ↑(gu t (a - b + (p + (a, b)).2 - (p + (a, b)).1)) * (f (p + (a, b)).1 * g (p + (a, b)).2)
  simp only [Prod.fst_add, Prod.snd_add]; /-> ⊢ ↑(gu t (0 + p.2 - p.1)) * (f (p.1 + a) * g (p.2 + b)) = ↑(gu t (a - b + (p.2 + b) - (p.1 + a))) * (f (p.1 + a) * g (p.2 + b)) -/ ring_nf
lemma II_swap (t d d' R) : II t d' d (-R) = II t d d' R := (integral_prod_swap _).symm.trans (Icg fun p => by simp [gu]; /-> ⊢ Complex.exp (-(↑t * (-(↑R * ↑hh) + ↑p.1 - ↑p.2)) ^ 2) * (pw eta (sc d') p.2 * pw eta (sc d) p.1) = Complex.exp (-(↑t * (↑R * ↑hh + ↑p.2 - ↑p.1)) ^ 2) * (pw eta (sc d) p.1 * pw eta (sc d') p.2) -/ ring_nf)
lemma e_ex {d : ℤ} (h : d.natAbs ≤ pK) : ∃ e < nD, d = e - pK := ⟨(d + pK).toNat, by unfold nD; /-> ⊢ (d + ↑pK).toNat < 2 * pK + 1 ∧ d = ↑(d + ↑pK).toNat - ↑pK -/ omega⟩
def ex_ (d : ℤ) := (d + pK).toNat
@[simp] lemma ex_e (e : ℕ) : ex_ (e - pK) = e := by simp [ex_]
lemma sum_e {M} [AddCommMonoid M] (f : ℤ → M) : ∑ d ∈ Icc (-pK : ℤ) pK, f d = ∑ e ∈ range nD, f (e - pK) := by
  symm; /-> ⊢ ∑ e ∈ range nD, f (↑e - ↑pK) = ∑ d ∈ Icc (-↑pK) ↑pK, f d -/ refine sum_nbij' (fun e => (e - pK : ℤ)) ex_ ?_ ?_ ?_ ?_ ?_ <;> simp [nD, ex_] <;> omega
lemma aK_tow {t} (h : 0 < t) : Tow (aK t) ∧ aK t 0 = gu t := by
  have a : aK t 0 = gu t := by ext; rw [aK]; /-> ⊢ (if 0 = 0 then rexp (-(t * x✝) ^ 2) else if 0 = 1 then √π / 2 / t * Numerics.erf (t * x✝) else (x✝ * aK t (0 - 1) x✝ + aK t (0 - 2) x✝ / (2 * t ^ 2)) / (↑0 - 1)) = gu t x✝ -/ rfl
  have b : aK t 1 = fun x => √π / 2 / t * Jel.erf (t * x) := by ext; rw [aK]; /-> ⊢ (if 1 = 0 then rexp (-(t * x✝) ^ 2) else if 1 = 1 then √π / 2 / t * Numerics.erf (t * x✝) else (x✝ * aK t (1 - 1) x✝ + aK t (1 - 2) x✝ / (2 * t ^ 2)) / (↑1 - 1)) = √π / 2 / t * erf (t * x✝) -/ rfl
  have c (k) : aK t (k + 2) = fun x => (x * aK t (k + 1) x + aK t k x / (2 * t ^ 2)) / (k + 1) := by ext; rw [aK]; simp; /-> ⊢ (x✝ * aK t (k + 1) x✝ + aK t k x✝ / (2 * t ^ 2)) / (↑k + 2 - 1) = (x✝ * aK t (k + 1) x✝ + aK t k x✝ / (2 * t ^ 2)) / (↑k + 1) -/ ring
  refine ⟨⟨by rw [a]; unfold gu; fun_prop, fun k x => ?_⟩, a⟩
  --> k : ℕ;  x : ℝ  ⊢ HasDerivAt (aK t (k + 1)) (aK t k x) x
  have z : HasDerivAt (aK t 1) (aK t 0 x) x := b ▸ a ▸ (((erf_der _).comp x (hasDerivAt_const_mul t)).const_mul _).congr_deriv (by unfold gu; /-> ⊢ √π / 2 / t * (2 / √π * rexp (-(t * x) ^ 2) * t) = rexp (-(t * x) ^ 2) -/ field_simp)
  induction k using Nat.twoStepInduction with
  --> ⊢ HasDerivAt (aK t (0 + 1)) (aK t 0 x) x
  | zero => exact z
  --> ⊢ HasDerivAt (aK t (1 + 1)) (aK t 1 x) x
  | one => rw [c, a]; /-> ⊢ HasDerivAt (fun x => (x * aK t (0 + 1) x + gu t x / (2 * t ^ 2)) / (↑0 + 1)) (aK t 1 x) x -/ exact ((((hasDerivAt_id' x).fun_mul z).fun_add ((gu_der ..).div_const _)).div_const _).congr_deriv (by rw [a]; field_simp; /-> ⊢ aK t 1 x + x * gu t x + -(x * gu t x) = aK t 1 x * (↑0 + 1) -/ ring)
  --> p : HasDerivAt (aK t (k + 1)) (aK t k x) x;  q : HasDerivAt (aK t (k + 1 + 1)) (aK t (k + 1) x) x
  --> ⊢ HasDerivAt (aK t (k + 2 + 1)) (aK t (k + 2) x) x
  | more k p q => rw [c]; /-> ⊢ HasDerivAt (fun x => (x * aK t (k + 1 + 1) x + aK t (k + 1) x / (2 * t ^ 2)) / (↑(k + 1) + 1)) (aK t (k + 2) x) x -/ exact ((((hasDerivAt_id' x).fun_mul q).fun_add (p.div_const _)).div_const _).congr_deriv (by rw [c]; push_cast; field_simp; /-> ⊢ x * aK t (k + 1) x * 2 * t ^ 2 + aK t k x + x * aK t (k + 1) x * 2 * t ^ 2 * (↑k + 1) + aK t k x * (↑k + 1) = (x * aK t (k + 1) x * 2 * t ^ 2 + aK t k x) * (↑k + 1 + 1) -/ ring)
variable (F : FactsU)
include F
lemma hh_pos : 0 < hh := by have := F.1.2.1; have := Q_pos F; unfold hh; /-> this✝ : 0 < pP;  this : 0 < pQ  ⊢ 0 < 6.448 * ↑pP / ↑pQ -/ positivity
lemma eta_pos : 0 < eta := div_pos (hh_pos F) (mod_cast F.1.1)
lemma hh_eq : hh = pM * eta := (mul_div_cancel₀ _ (mod_cast F.1.1.ne')).symm
lemma nN_eq : nN * eta = (pK + 1) * hh := by simp [nN, hh_eq F, mul_assoc]
lemma Wp_eq (e n a b : ℕ) : Wp (e - pK) n a b = kap * cz (wp e n a b) := by
  have k (a n s : ℕ) : Wd a (n - s) = √kap * cz (wl a n s) := by
    unfold Wd wl WW; rw [show (n - s + 1 : ℤ).toNat = n + 1 - s by omega, Int.toNat_sub, ← mul_sub]; /-> ⊢ (if a = 0 then ↑√kap * cz (wn (n - s)) else ↑√kap * (cz (wn (n + 1 - s)) - cz (wn (n - s)))) = ↑√kap * cz fun c => if a = 0 then wn (n - s) c else wn (n + 1 - s) c - wn (n - s) c -/ split_ifs <;> rfl
  rw [Wp, show (n - (e - pK) * pM : ℤ) = (n + pK * pM : ℕ) - (e * pM : ℕ) by push_cast; ring, k, show Wd a n = _ from k a n 0, star_mul', mul_mul_mul_comm]
  --> ⊢ ↑√kap * star ↑√kap * (cz (wl a n 0) * star (cz (wl b (n + pK * pM) (e * pM)))) = ↑kap * cz (wp e n a b)
  refine congrArg₂ _ ?_ rfl
  --> ⊢ ↑√kap * star ↑√kap = ↑kap
  have := F.2.1.1; have := eta_pos F
  --> this✝ : 0 < ov pK 0;  this : 0 < eta
  simp [← Complex.ofReal_mul, show 0 ≤ kap by unfold kap; /-> ⊢ 0 ≤ 6 / (ov pK 0 * eta) -/ positivity]
lemma sc_eq (e n a : ℕ) : sc (e - pK) n a = cz (sC e n a) := by
  unfold sc sC; /-> ⊢ (if a = 0 then Wp (↑e - ↑pK) (↑n) 0 0 else if a = 1 then Wp (↑e - ↑pK) (↑n) 0 1 + Wp (↑e - ↑pK) (↑n) 1 0 else if a = 2 then Wp (↑e - ↑pK) (↑n) 1 1 else 0) = cz fun c => kap * if a = 0 then wp e n 0 0 c else if a = 1 then wp e n 0 1 c + wp e n 1 0 c else if a = 2 then wp e n 1 1 c else 0 -/ split_ifs <;> simp [Wp_eq F, Complex.ext_iff, mul_add]
lemma sc_int (d) : ∫ s, pw eta (sc d) s = if d = 0 then 1 else 0 := by
  rcases lt_or_ge pK d.natAbs with h | h
  --> h : pK < d.natAbs
  · simp [sc_far h, pw]; /-> ⊢ ¬d = 0 -/ omega
  --> h : d.natAbs ≤ pK
  obtain ⟨e, he, rfl⟩ := e_ex h
  --> e : ℕ;  he : e < nD;  h : (↑e - ↑pK).natAbs ≤ pK
  --> ⊢ ∫ (s : ℝ), pw eta (sc (↑e - ↑pK)) s = if ↑e - ↑pK = 0 then 1 else 0
  have e0 := eta_pos F
  --> e0 : 0 < eta
  obtain ⟨a, b⟩ := F.2.1
  --> a : 0 < ov pK 0;  b : ∀ e < nD, ov e 1 = 0 ∧ (e = pK ∨ ov e 0 = 0)
  rw [(sc_sup _).tot (fun _ => rfl) e0]
  --> ⊢ ∑ n ∈ range nN, ∑ a ∈ range 3, ↑eta / (↑a + 1) * sc (↑e - ↑pK) (↑n) a = if ↑e - ↑pK = 0 then 1 else 0
  trans (kap * eta / 6 : ℝ) * cz (ov e)
  --> ⊢ ∑ n ∈ range nN, ∑ a ∈ range 3, ↑eta / (↑a + 1) * sc (↑e - ↑pK) (↑n) a = ↑(kap * eta / 6) * cz (ov e)
  · apply Complex.ext <;> simp only [Complex.re_ofReal_mul, Complex.im_ofReal_mul, Complex.re_sum, Complex.im_sum, cz_re, cz_im, ov, mul_sum] <;>
      exact Scg fun n _ => by norm_num [sum_range_succ, sc_eq F, sC]; ring
  --> ⊢ ↑(kap * eta / 6) * cz (ov e) = if ↑e - ↑pK = 0 then 1 else 0
  rw [show kap * eta / 6 = (ov pK 0)⁻¹ by unfold kap; /-> ⊢ 6 / (ov pK 0 * eta) * eta / 6 = (ov pK 0)⁻¹ -/ field_simp]
  --> ⊢ ↑(ov pK 0)⁻¹ * cz (ov e) = if ↑e - ↑pK = 0 then 1 else 0
  simp only [sub_eq_zero, Nat.cast_inj]
  --> ⊢ ↑(ov pK 0)⁻¹ * cz (ov e) = if e = pK then 1 else 0
  split_ifs with k
  --> k : e = pK  ⊢ ↑(ov pK 0)⁻¹ * cz (ov e) = 1
  · subst k; /-> he : pK < nD;  h : (↑pK - ↑pK).natAbs ≤ pK  ⊢ ↑(ov pK 0)⁻¹ * cz (ov pK) = 1 -/ simp [Complex.ext_iff, b _ he, a.ne']
  --> k : ¬e = pK  ⊢ ↑(ov pK 0)⁻¹ * cz (ov e) = 0
  · simp [Complex.ext_iff, b _ he, (b _ he).2.resolve_left k]
lemma bx_sup (d) : Sup nN (bx d) := fun n a h => by have := F.1.2.2.2.1; rw [bx, if_neg (by omega)]; /-> this : pO + pM ≤ nN  ⊢ ↑0 = 0 -/ rfl
lemma bx_eq (d s) : pw eta (bx d) s = (if d = 0 then 1 else 0) * (Set.Ico oo (oo + hh)).indicator (fun _ => (hh : ℂ)⁻¹) s := by
  have : (pO + pM) * eta = oo + hh := by rw [hh_eq F, add_mul, oo]
  simp [pw, bx, sum_range_succ, Int.le_floor, Int.floor_lt, le_div_iff₀ (eta_pos F), div_lt_iff₀ (eta_pos F), this, ← oo.eq_1, Set.indicator]
  --> ⊢ ↑(if d = 0 ∧ oo ≤ s ∧ s < oo + hh then hh⁻¹ else 0) = if oo ≤ s ∧ s < oo + hh then if d = 0 then (↑hh)⁻¹ else 0 else 0
  split_ifs <;> simp_all
lemma pr_ok (d) : Sup nN (prim eta (sc d - bx d)) ∧ ∀ k, ft (pw eta (sc d)) k = ft (pw eta (bx d)) k + -(k * Complex.I) * ft (pw eta (prim eta (sc d - bx d))) k := by
  have e (s) : pw eta (sc d - bx d) s = pw eta (sc d) s - pw eta (bx d) s := by simp [pw, sub_mul]
  have e0 := eta_pos F
  --> e0 : 0 < eta
  have a := (sc_sup d).bf e0; have b := (bx_sup F d).bf e0
  --> a : Bf (pw eta (sc d));  b : Bf (pw eta (bx d))
  refine (Sup.prim (c := sc d - bx d) (fun n a h => by simp [sc_sup d n a h, bx_sup F d n a h]) (by simp [sc, bx]) e0 ?_).imp id fun h k => ?_
  --> ⊢ ∫ (s : ℝ), pw eta (sc d - bx d) s = 0
  · rw [Icg e, integral_sub a.int b.int, sc_int F, Icg (bx_eq F d), integral_const_mul]; /-> ⊢ (if d = 0 then 1 else 0) - (if d = 0 then 1 else 0) * ∫ (a : ℝ), (Set.Ico oo (oo + hh)).indicator (fun x => (↑hh)⁻¹) a ∂volume = 0 -/ simp [(hh_pos F).le, (hh_pos F).ne']
  --> h : ∀ (k : ℝ), ft (pw eta (sc d - bx d)) k = -(↑k * Complex.I) * ft (pw eta (prim eta (sc d - bx d))) k
  --> k : ℝ
  · rw [← h]; simp only [ft, e, sub_mul]; rw [integral_sub (a.ci (by fun_prop)) (b.ci (by fun_prop))]; /-> ⊢ ∫ (s : ℝ), pw eta (sc d) s * ex (k * s) = (∫ (s : ℝ), pw eta (bx d) s * ex (k * s)) + ((∫ (a : ℝ), pw eta (sc d) a * ex (k * a)) - ∫ (a : ℝ), pw eta (bx d) a * ex (k * a)) -/ ring
lemma uc_sup (j k d) : Sup nN (uc j k d) := by unfold uc; split_ifs; /-> h✝ : k < j  ⊢ Sup nN (bx d) -/ exacts [bx_sup F d, (pr_ok F d).1, sc_sup d]
lemma uc_eq (j k e n a : ℕ) : ∑ i ∈ range (pK + 1), uc j k (e - pK) (n + i * pM : ℕ) a = cz (uC j k e n a) := by
  have s (n) (f : ℕ → ℕ → ℝ) : cz (fun c => ∑ i ∈ range n, f i c) = ∑ i ∈ range n, cz (f i) := by simp [Complex.ext_iff]
  have b (n a : ℕ) : bx (e - pK) n a = cz (bC e n a) := by simp [bx, bC, Complex.ext_iff, sub_eq_zero]; /-> ⊢ (if a = 0 ∧ e = pK ∧ pO ≤ n ∧ ↑n < ↑pO + ↑pM then hh⁻¹ else 0) = if a = 0 ∧ e = pK ∧ pO ≤ n ∧ n < pO + pM then hh⁻¹ else 0 -/ norm_cast
  have i (n a : ℕ) : eta / (a + 1) * (sc (e - pK) - bx (e - pK)) n a = cz (iC e n a) := by
    rw [show (eta / (a + 1) : ℂ) = (eta / (a + 1) : ℝ) by simp]
    --> ⊢ ↑(eta / (↑a + 1)) * (sc (↑e - ↑pK) - bx (↑e - ↑pK)) (↑n) a = cz (iC e n a)
    simp only [Complex.ext_iff, Complex.re_ofReal_mul, Complex.im_ofReal_mul]; /-> ⊢ eta / (↑a + 1) * ((sc (↑e - ↑pK) - bx (↑e - ↑pK)) (↑n) a).re = (cz (iC e n a)).re ∧ eta / (↑a + 1) * ((sc (↑e - ↑pK) - bx (↑e - ↑pK)) (↑n) a).im = (cz (iC e n a)).im -/ simp [b, sc_eq F, iC]
  unfold uC; rw [s]; refine Scg fun m _ => ?_
  --> m : ℕ;  x✝ : m < pK + 1
  --> ⊢ uc j k (↑e - ↑pK) (↑(n + m * pM)) a = cz fun c => if k < j then bC e (n + m * pM) a c else if k = j then eC e (n + m * pM) a c else sC e (n + m * pM) a c
  generalize n + m * pM = m
  --> x✝ : m✝ < pK + 1
  --> ⊢ uc j k (↑e - ↑pK) (↑m) a = cz fun c => if k < j then bC e m a c else if k = j then eC e m a c else sC e m a c
  unfold uc eC; split_ifs with x y z
  --> x : k < j  ⊢ bx (↑e - ↑pK) (↑m) a = cz fun c => bC e m a c
  · apply b
  --> x : ¬k < j;  y : k = j;  z : a = 0
  --> ⊢ prim eta (sc (↑e - ↑pK) - bx (↑e - ↑pK)) (↑m) a = cz fun c => ∑ k ∈ range m, ∑ b ∈ range 3, iC e k b c
  · simp only [prim, if_pos z, s, i, Int.toNat_natCast]
  --> x : ¬k < j;  y : k = j;  z : ¬a = 0
  --> ⊢ prim eta (sc (↑e - ↑pK) - bx (↑e - ↑pK)) (↑m) a = cz fun c => iC e m (a - 1) c
  · rw [← i, prim, if_neg z, Nat.cast_pred (by omega), sub_add_cancel]
  --> x : ¬k < j;  y : ¬k = j  ⊢ sc (↑e - ↑pK) (↑m) a = cz fun c => sC e m a c
  · apply sc_eq F
lemma sg_eq (d : ℤ) (s) : ww eta WW s * star (ww eta WW (s - d * hh)) = pw eta (sc d) s ∧
    dw eta WW s * star (dw eta WW (s - d * hh)) = pw eta (fun n a => if a = 0 then sc d n 2 / eta / eta else 0) s := by
  have e0 := eta_pos F
  --> e0 : 0 < eta
  obtain ⟨n, t, h, rfl⟩ := cell_ex e0 s
  --> n : ℤ;  t : ℝ;  h : t ∈ Set.Ico 0 1
  --> ⊢ ww eta WW ((↑n + t) * eta) * star (ww eta WW ((↑n + t) * eta - ↑d * hh)) = pw eta (sc d) ((↑n + t) * eta) ∧ dw eta WW ((↑n + t) * eta) * star (dw eta WW ((↑n + t) * eta - ↑d * hh)) = pw eta … ((↑n + t) * eta)
  rw [show _ - d * hh = ((n - d * pM : ℤ) + t) * eta by rw [hh_eq F]; push_cast; /-> ⊢ (↑n + t) * eta - ↑d * (↑pM * eta) = (↑n - ↑d * ↑pM + t) * eta -/ ring]
  --> ⊢ ww eta WW ((↑n + t) * eta) * star (ww eta WW ((↑(n - d * ↑pM) + t) * eta)) = pw eta (sc d) ((↑n + t) * eta) ∧ dw eta WW ((↑n + t) * eta) * star (dw eta WW ((↑(n - d * ↑pM) + t) * eta)) = …
  simp only [ww_at e0 _ (Set.Ico_subset_Icc_self h), dw_at e0 _ h, pw_at e0 _ h]
  --> ⊢ (WW n + (WW (n + 1) - WW n) * ↑t) * star (WW (n - d * ↑pM) + (WW (n - d * ↑pM + 1) - WW (n - d * ↑pM)) * ↑t) = ∑ a ∈ range 4, sc d n a * ↑t ^ a ∧ (WW (n + 1) - WW n) / ↑eta * star ((WW (n - d * ↑pM + 1) - WW (n - d * ↑pM)) / ↑eta) = ∑ a ∈ range 4, (if a = 0 then sc d n 2 / ↑eta / ↑eta else 0) * ↑t ^ a
  constructor <;> simp [sum_range_succ, sc, Wp, Wd] <;> ring
lemma s1_eq (x x') : s1 (ww eta WW) x x' = fun s => pw eta (sc (x' - x)) (s + (oo - x * hh)) := by
  ext s; rw [← (sg_eq F ..).1, s1]; congr 3; push_cast; /-> s : ℝ  ⊢ s + (oo - ↑x' * hh) = s + (oo - ↑x * hh) - (↑x' - ↑x) * hh -/ ring
lemma s1_int (x x') : (∫ s, s1 (ww eta WW) x x' s = if x' - x = 0 then 1 else 0) ∧ ∫ s, s1 (dw eta WW) x x' s = tt (x' - x) := by
  refine ⟨by rw [s1_eq F, integral_add_right_eq_self, sc_int F], ?_⟩
  --> ⊢ ∫ (s : ℝ), s1 (dw eta WW) x x' s = tt (x' - x)
  have e0 := eta_pos F
  --> e0 : 0 < eta
  refine (Icg fun s => Eq.trans (by rw [s1]; congr 3; push_cast; ring) (sg_eq F (x' - x) (s + (oo - x * hh))).2).trans ?_
  --> ⊢ ∫ (x_1 : ℝ), pw eta (fun n a => if a = 0 then sc (x' - x) n 2 / ↑eta / ↑eta else 0) (x_1 + (oo - ↑x * hh)) ∂volume = tt (x' - x)
  rw [integral_add_right_eq_self, Sup.tot (N := nN) (fun n a h => by simp [sc_sup _ n _ h]) (fun _ => rfl) e0, tt, mul_sum]
  --> ⊢ (∑ n ∈ range nN, ∑ a ∈ range 3, ↑eta / (↑a + 1) * if a = 0 then sc (x' - x) (↑n) 2 / ↑eta / ↑eta else 0) = ∑ i ∈ range nN, ↑(1 / eta) * sc (x' - x) (↑i) 2
  refine Scg fun n _ => ?_
  --> n : ℕ;  x✝ : n < nN  ⊢ (∑ a ∈ range 3, …) = ↑(1 / eta) * sc (x' - x) (↑n) 2
  have : (eta : ℂ) ≠ 0 := mod_cast e0.ne'
  simp; /-> ⊢ ↑eta * (sc (x' - x) (↑n) 2 / ↑eta / ↑eta) = (↑eta)⁻¹ * sc (x' - x) (↑n) 2 -/ field_simp
lemma I4_eq (t x x' y y') : I1 t 0 (s1 (ww eta WW) x x') (s1 (ww eta WW) y y') = II t (x' - x) (y' - y) (y - x) := by
  rw [s1_eq F, s1_eq F, I1_tr, II]; congr 1; push_cast; /-> ⊢ oo - ↑x * hh - (oo - ↑y * hh) = (↑y - ↑x) * hh -/ ring
lemma II_conj (t x x' y y') : II t (x - x') (y - y') (y' - x') = star (II t (x' - x) (y' - y) (y - x)) := by
  rw [← I4_eq F, ← I4_eq F]; /-> ⊢ I1 t 0 (s1 (ww eta WW) x' x) (s1 (ww eta WW) y' y) = star (I1 t 0 (s1 (ww eta WW) x x') (s1 (ww eta WW) y y')) -/ exact (Icg fun p => by simp [s1, mul_comm]).trans integral_conj
lemma II_neg (t d d' R) : II t (-d) (-d') (-R) = II t d d' R := by
  have e0 := eta_pos F
  --> e0 : 0 < eta
  have a (s) : ww eta WW (nN * eta - s) = ww eta WW s := by
    obtain ⟨n, t, h, rfl⟩ := cell_ex e0 s
    --> n : ℤ;  h : t ∈ Set.Ico 0 1  ⊢ ww eta WW (↑nN * eta - (↑n + t) * eta) = ww eta WW ((↑n + t) * eta)
    rw [show _ - _ * eta = ((nN - (n + 1) : ℤ) + (1 - t)) * eta by push_cast; ring, ww_at e0 _ (by grind), ww_at e0 _ (by grind), WW_sy, ← sub_sub, sub_add_cancel, WW_sy]; push_cast; /-> ⊢ WW (n + 1) + (WW n - WW (n + 1)) * (1 - ↑t) = WW n + (WW (n + 1) - WW n) * ↑t -/ ring
  have b (d s) : pw eta (sc (-d)) (nN * eta - s) = pw eta (sc d) s := by
    rw [← (sg_eq F ..).1, ← (sg_eq F ..).1, sub_sub, a, a]; /-> ⊢ ww eta WW s * star (ww eta WW (s + ↑(-d) * hh)) = ww eta WW s * star (ww eta WW (s - ↑d * hh)) -/ simp [sub_eq_add_neg]
  refine (integral_sub_left_eq_self _ (volume.prod volume) (nN * eta, nN * eta)).symm.trans (Icg fun p => ?_)
  --> p : ℝ × ℝ
  --> ⊢ ↑(gu t (↑(-R) * hh + ((↑nN * eta, ↑nN * eta) - p).2 - ((↑nN * eta, ↑nN * eta) - p).1)) * (pw eta (sc (-d)) ((↑nN * eta, ↑nN * eta) - p).1 * pw eta (sc (-d')) ((↑nN * eta, ↑nN * eta) - p).2) = ↑(gu t (↑R * hh + p.2 - p.1)) * (pw eta (sc d) p.1 * pw eta (sc d') p.2)
  simp only [Prod.fst_sub, Prod.snd_sub, b, gu]; congr 4; push_cast; /-> ⊢ (t * (-↑R * hh + (↑nN * eta - p.2) - (↑nN * eta - p.1))) ^ 2 = (t * (↑R * hh + p.2 - p.1)) ^ 2 -/ ring
lemma II_00 (t R) : II t 0 0 R = ‖II t 0 0 R‖ := by
  have : II t 0 0 R = (∫ p : ℝ × ℝ, gu t (R * hh + p.2 - p.1) * (‖ww eta WW p.1‖ ^ 2 * ‖ww eta WW p.2‖ ^ 2) : ℝ) :=
    (Icg fun p => by simp [← (sg_eq F ..).1, Complex.mul_conj']).trans integral_complex_ofReal
  rw [this, Complex.norm_of_nonneg (by unfold gu; /-> ⊢ 0 ≤ ∫ (p : ℝ × ℝ), rexp (-(t * (↑R * hh + p.2 - p.1)) ^ 2) * (‖ww eta WW p.1‖ ^ 2 * ‖ww eta WW p.2‖ ^ 2) -/ positivity)]
lemma qA_pos (i) : 0 < qA i := mul_pos F.1.2.2.2.2.2.2.2.2.1 (by positivity)
lemma gT_pos {j} (h : j < nG) : 0 < gT j := (qA_pos F _).trans_le (F.2.2.2.1 j h).2.2.1
lemma gW_nn {j} (h : j ∈ range nG) : 0 ≤ gW j := (F.2.2.2.1 j (mem_range.1 h)).2.1
lemma iT_eq {j} (h : j < nG) (e f r : ℕ) : II (gT j) (e - pK) (f - pK) r = cz (iT e f r j) := by
  obtain ⟨T, T0⟩ := aK_tow (mul_pos (gT_pos F h) (eta_pos F))
  --> T : Tow (aK (gT j * eta));  T0 : aK (gT j * eta) 0 = gu (gT j * eta)
  have m (z a b : ℕ) : mK j z a b = mT (oT (aK (gT j * eta)) b) a (z - nN - 1) := by
    have k (z : ℕ) : ((z + 1 : ℕ) - nN - 1 : ℝ) = z - nN - 1 + 1 := by push_cast; /-> ⊢ ↑z + 1 - ↑nN - 1 = ↑z - ↑nN - 1 + 1 -/ ring
    simp only [mK, oK, tK, k]; rfl
  have i (c) : iT e f r j c = eta * eta * ∑ n ∈ range nN, ∑ a ∈ range 3, ∑ k ∈ range nN, ∑ b ∈ range 3,
      mT (oT (aK (gT j * eta)) b) a (r * pM + k - n - 1) * cm c (sC e n a 0) (sC e n a 1) (sC f k b 0) (sC f k b 1) := by
    refine congrArg (eta * eta * ·) (Eq.symm ?_)
    --> ⊢ … = ∑ z ∈ range (2 * nN), ∑ a ∈ range 3, ∑ b ∈ range 3, mK j (r * pM + z) a b * xC e f c z a b
    simp only [xC, ← sum_filter, mul_sum]
    --> ⊢ … = ∑ x ∈ range (2 * nN), ∑ x_1 ∈ range 3, ∑ x_2 ∈ range 3, ∑ x_3 ∈ range nN, ∑ i ∈ range nN with x = i + nN - x_3, mK j (r * pM + x) x_1 x_2 * cm c (sC e x_3 x_1 0) (sC e x_3 x_1 1) (sC f i x_2 0) (sC f i x_2 1)
    rix (fun ⟨n, a, k, b⟩ => ⟨k + nN - n, a, b, n, k⟩) (fun ⟨z, a, b, n, k⟩ => ⟨n, a, k, b⟩)
    --> ⊢ ∀ (a a_1 a_2 b : ℕ), a < nN ∧ a_1 < 3 ∧ a_2 < nN ∧ b < 3 → mT (oT (aK (gT j * eta)) b) a_1 (↑r * ↑pM + ↑a_2 - ↑a - 1) * cm c (sC e a a_1 0) (sC e a a_1 1) (sC f a_2 b 0) (sC f a_2 b 1) = mK j (r * pM + (a_2 + nN - a)) a_1 b * cm c (sC e a a_1 0) (sC e a a_1 1) (sC f a_2 b 0) (sC f a_2 b 1)
    intros; rw [m, Nat.cast_add, Nat.cast_sub (by omega)]; congr 2; push_cast; /-> a✝ : a✝³ < nN ∧ a✝² < 3 ∧ a✝¹ < nN ∧ b✝ < 3  ⊢ ↑r * ↑pM + ↑a✝¹ - ↑a✝³ - 1 = ↑r * ↑pM + (↑a✝¹ + ↑nN - ↑a✝³) - ↑nN - 1 -/ ring
  rw [II, hh_eq F, ← mul_assoc, I1_eq (sc_sup _) (fun _ => rfl) (sc_sup _) (fun _ => rfl) (eta_pos F) T T0]
  --> ⊢ ↑eta * ↑eta * ∑ n ∈ range nN, ∑ a ∈ range 3, ∑ k ∈ range nN, ∑ b ∈ range 3, ↑(mT (oT (aK (gT j * eta)) b) a (↑↑r * ↑pM + ↑k - ↑n - 1)) * (sc (↑e - ↑pK) (↑n) a * sc (↑f - ↑pK) (↑k) b) = cz (iT e f r j)
  apply Complex.ext <;> simp [i, sc_eq F, cm]
lemma iS_eq {j e f} (h : j < nG) (he : e < nD) (hf : f < nD) (a b : ℕ) : II (gT j) (e - pK) (f - pK) (a - b) = cz (iS j e f a b) := by
  unfold iS; unfold nD at he hf; split_ifs
  --> he : e < 2 * pK + 1;  hf : f < 2 * pK + 1;  h✝ : b ≤ a
  --> ⊢ II (gT j) (↑e - ↑pK) (↑f - ↑pK) (↑a - ↑b) = cz fun c => iT e f (a - b) j c
  · rw [← iT_eq F h]; congr 1; /-> ⊢ ↑a - ↑b = ↑(a - b) -/ omega
  --> he : e < 2 * pK + 1;  hf : f < 2 * pK + 1;  h✝ : ¬b ≤ a
  --> ⊢ II (gT j) (↑e - ↑pK) (↑f - ↑pK) (↑a - ↑b) = cz fun c => iT (2 * pK - e) (2 * pK - f) (b - a) j c
  · rw [← iT_eq F h, ← II_neg F]; /-> ⊢ II (gT j) (-(↑e - ↑pK)) (-(↑f - ↑pK)) (-(↑a - ↑b)) = II (gT j) (↑(2 * pK - e) - ↑pK) (↑(2 * pK - f) - ↑pK) ↑(b - a) -/ congr 1 <;> omega
lemma aS_eq {j e f} (h : j < nG) (he : e < nD) (hf : f < nD) (a b : ℕ) : aS j e f a b = ‖II (gT j) (e - pK) (f - pK) (a - b)‖ := by
  rw [iS_eq F h he hf]; unfold iS aS; /-> ⊢ (if b ≤ a then aT e f (a - b) j else aT (2 * pK - e) (2 * pK - f) (b - a) j) = ‖cz fun c => if b ≤ a then iT e f (a - b) j c else iT (2 * pK - e) (2 * pK - f) (b - a) j c‖ -/ split_ifs <;> rfl
lemma am_ok (e n : ℕ) {t} (h : t ∈ Set.Ico 0 1) : ‖pw eta (sc (e - pK)) ((n + t) * eta)‖ ≤ am e n := by
  let f (x y : ℝ) := cz fun c => sC e n 0 c + x * sC e n 1 c + y * sC e n 2 c
  have : max ‖f 0 0‖ (max ‖f (1 / 2) 0‖ ‖f 1 1‖) ≤ am e n := le_rfl
  simp only [max_le_iff] at this
  --> this : ‖f 0 0‖ ≤ am e n ∧ ‖f (1 / 2) 0‖ ≤ am e n ∧ ‖f 1 1‖ ≤ am e n
  have a := h.1; have b := sub_pos.2 h.2
  --> a : 0 ≤ t;  b : 0 < 1 - t
  have k (x : ℝ) {z : ℂ} {e} (h : ‖z‖ ≤ e) (p : 0 ≤ x) := norm_mul_le_of_le (Complex.norm_of_nonneg p).le h
  --> k : ∀ (x : ℝ) {z : ℂ} {e : ℝ}, ‖z‖ ≤ e → 0 ≤ x → ‖↑x * z‖ ≤ x * e
  refine le_trans (congrArg _ ?_).le ((norm_add_le_of_le (k ((1 - t) * (1 - t)) this.1 (by positivity)) (norm_add_le_of_le (k (2 * t * (1 - t)) this.2.1 (by positivity)) (k (t * t) this.2.2 (by positivity)))).trans_eq (by ring))
  --> ⊢ … = ↑((1 - t) * (1 - t)) * f 0 0 + (↑(2 * t * (1 - t)) * f (1 / 2) 0 + ↑(t * t) * f 1 1)
  rw [pw_atN (eta_pos F) n h, sum_range_succ, show sc _ _ 3 = 0 from rfl]
  --> ⊢ ∑ x ∈ range 3, sc (↑e - ↑pK) (↑n) x * ↑t ^ x + 0 * ↑t ^ 3 = …
  apply Complex.ext <;> simp [sum_range_succ, sc_eq F, f, sq] <;> ring
lemma l0_ok (e : ℕ) : Integrable (fun s => ‖pw eta (sc (e - pK)) s‖ * |1|) ∧ ∫ s, ‖pw eta (sc (e - pK)) s‖ * |1| ≤ l0 e :=
  (sc_sup _).nrm (eta_pos F) continuous_const fun n t h => by simpa using am_ok F e n h
lemma l1_ok (e : ℕ) {c} (c0 : 0 ≤ c) : Integrable (fun s => ‖pw eta (sc (e - pK)) s‖ * |if e = pK then 1 else c * (s - (e + 1) * pM / 2 * eta)|) ∧
    ∫ s, ‖pw eta (sc (e - pK)) s‖ * |if e = pK then 1 else c * (s - (e + 1) * pM / 2 * eta)| ≤ if e = pK then l0 e else c * l1 e := by
  split_ifs; /-> h✝ : e = pK  ⊢ Integrable (fun s => ‖pw eta (sc (↑e - ↑pK)) s‖ * |1|) volume ∧ ∫ (s : ℝ), ‖pw eta (sc (↑e - ↑pK)) s‖ * |1| ≤ l0 e -/ exact l0_ok F e
  --> h✝ : ¬e = pK
  --> ⊢ Integrable (fun s => ‖pw eta (sc (↑e - ↑pK)) s‖ * |c * (s - (↑e + 1) * ↑pM / 2 * eta)|) volume ∧ ∫ (s : ℝ), ‖pw eta (sc (↑e - ↑pK)) s‖ * |c * (s - (↑e + 1) * ↑pM / 2 * eta)| ≤ c * l1 e
  have e0 := eta_pos F
  --> e0 : 0 < eta
  rw [l1, mul_left_comm, mul_sum]
  --> ⊢ … ∧ … ≤ eta * ∑ i ∈ range nN, c * (am e i * (eta * (|↑i + 1 / 2 - (↑e + 1) * ↑pM / 2| + 1 / 2)))
  refine (sc_sup _).nrm e0 (by fun_prop) fun n t h => ?_
  --> n : ℕ;  t : ℝ;  h : t ∈ Set.Ico 0 1
  --> ⊢ ‖pw eta (sc (↑e - ↑pK)) ((↑n + t) * eta)‖ * |c * ((↑n + t) * eta - (↑e + 1) * ↑pM / 2 * eta)| ≤ c * (am e n * (eta * (|↑n + 1 / 2 - (↑e + 1) * ↑pM / 2| + 1 / 2)))
  generalize ((e + 1) * pM / 2 : ℝ) = m
  --> m : ℝ  ⊢ … * |c * ((↑n + t) * eta - m * eta)| ≤ c * (am e n * (eta * (|↑n + 1 / 2 - m| + 1 / 2)))
  grw [← am_ok F e n h, ← sub_mul, abs_mul, abs_mul, abs_of_pos e0, abs_of_nonneg c0, show |n + t - m| ≤ |n + 1 / 2 - m| + 1 / 2 by grind]; /-> ⊢ … * (c * ((|↑n + 1 / 2 - m| + 1 / 2) * eta)) ≤ c * (‖pw eta (sc (↑e - ↑pK)) ((↑n + t) * eta)‖ * (eta * (|↑n + 1 / 2 - m| + 1 / 2))) -/ linarith
lemma l0_nn (e) : 0 ≤ l0 e := le_trans (by positivity) (l0_ok F e).2
lemma lc_nn {j} (h : j < nG) (e) : 0 ≤ lc j e := by
  have := gT_pos F h; have := eta_pos F; have := l0_nn F e
  --> this✝¹ : 0 < gT j;  this✝ : 0 < eta;  this : 0 ≤ l0 e
  unfold lc l1 am ca; /-> ⊢ 0 ≤ if gF j = 0 ∨ e = pK then l0 e else 3 / 2 * gT j * (eta * ∑ n ∈ range nN, (have f := fun x y => √((sC e n 0 0 + x * sC e n 1 0 + y * sC e n 2 0) * (sC e n 0 0 + x * sC e n 1 0 + y * sC e n 2 0) + (sC e n 0 1 + x * sC e n 1 1 + y * sC e n 2 1) * (sC e n 0 1 + x * sC e n 1 1 + y * sC e n 2 1)); max (f 0 0) (max (f (1 / 2) 0) (f 1 1))) * (eta * (|↑n + 1 / 2 - (↑e + 1) * ↑pM / 2| + 1 / 2))) -/ positivity
lemma lS_ok {e} (h : e < nD) (s) : ‖pw eta (sc (e - pK)) s‖ ≤ lS e := by
  have k (n) (hn : n < nN) {t} (ht : t ∈ _) := (am_ok F e n ht).trans (F.2.2.1 e h n hn)
  --> k : ∀ n < nN, ∀ {t : ℝ}, t ∈ Set.Ico 0 1 → ‖pw eta (sc (↑e - ↑pK)) ((↑n + t) * eta)‖ ≤ lS e
  obtain ⟨n, t, ht, rfl⟩ := cell_ex (eta_pos F) s
  --> n : ℤ;  t : ℝ;  ht : t ∈ Set.Ico 0 1  ⊢ ‖pw eta (sc (↑e - ↑pK)) ((↑n + t) * eta)‖ ≤ lS e
  by_cases a : n < 0 ∨ nN ≤ n
  --> a : n < 0 ∨ ↑nN ≤ n
  · exact le_trans (by simp [pw_at (eta_pos F) n ht, sc_sup _ n _ a]) (k 0 (Nat.mul_pos (by simp) F.1.1) ht)
  --> a : ¬(n < 0 ∨ ↑nN ≤ n)
  · lift n to ℕ using by omega
    --> n : ℕ;  a : ¬(↑n < 0 ∨ ↑nN ≤ ↑n)  ⊢ ‖pw eta (sc (↑e - ↑pK)) ((↑↑n + t) * eta)‖ ≤ lS e
    exact k n (by omega) ht
lemma II_le {j d d'} (h : j < nG) (a : Int.natAbs d ≤ pK) (b : Int.natAbs d' ≤ pK) (R : ℤ) :
    ‖II (gT j) d d' R‖ ≤ lc j (ex_ d) * lc j (ex_ d') ∧ (pR ≤ R.natAbs + 2 * pK → ‖II (gT j) d d' R‖ ≤ lx j * (lc j (ex_ d) * lc j (ex_ d'))) := by
  obtain ⟨e, -, rfl⟩ := e_ex a; obtain ⟨f, -, rfl⟩ := e_ex b
  --> e : ℕ;  a : (↑e - ↑pK).natAbs ≤ pK;  f : ℕ;  b : (↑f - ↑pK).natAbs ≤ pK
  --> ⊢ ‖II (gT j) (↑e - ↑pK) (↑f - ↑pK) R‖ ≤ lc j (ex_ (↑e - ↑pK)) * lc j (ex_ (↑f - ↑pK)) ∧ (pR ≤ R.natAbs + 2 * pK → ‖II (gT j) (↑e - ↑pK) (↑f - ↑pK) R‖ ≤ lx j * (lc j (ex_ (↑e - ↑pK)) * lc j (ex_ (↑f - ↑pK))))
  have t0 := gT_pos F h
  --> t0 : 0 < gT j
  by_cases g : gF j = 0 <;> simp only [lx, lc, g, true_or, false_or, if_true, if_false, ex_e]
  --> g : gF j = 0
  --> ⊢ ‖II (gT j) (↑e - ↑pK) (↑f - ↑pK) R‖ ≤ l0 e * l0 f ∧ (pR ≤ R.natAbs + 2 * pK → ‖II (gT j) (↑e - ↑pK) (↑f - ↑pK) R‖ ≤ rexp (-(gT j * ((↑pR - ↑(3 * pK + 1)) * hh)) ^ 2) * (l0 e * l0 f))
  · refine ⟨(I1_le zero_le_one (l0_ok F e) (l0_ok F f) fun _ _ _ _ => by simp [gu_le]).trans_eq (one_mul _), fun r => I1_le (exp_pos _).le (l0_ok F e) (l0_ok F f) fun s u x y => ?_⟩
    --> r : pR ≤ R.natAbs + 2 * pK;  s u : ℝ;  x : pw eta (sc (↑e - ↑pK)) s ≠ 0
    --> y : pw eta (sc (↑f - ↑pK)) u ≠ 0
    --> ⊢ |gu (gT j) (↑R * hh + (s, u).2 - (s, u).1)| ≤ rexp (-(gT j * ((↑pR - ↑(3 * pK + 1)) * hh)) ^ 2) * (|1| * |1|)
    replace x := mt ((sc_sup _).z (eta_pos F)) x; replace y := mt ((sc_sup _).z (eta_pos F)) y
    --> x : ¬(s < 0 ∨ ↑nN * eta ≤ s);  y : ¬(u < 0 ∨ ↑nN * eta ≤ u)
    have p := F.1.2.2.2.2.2.1; have h0 := hh_pos F
    --> p : 3 * pK + 1 ≤ pR;  h0 : 0 < hh
    rify at p r
    --> p : 3 * ↑pK + 1 ≤ ↑pR;  r : ↑pR ≤ |↑R| + 2 * ↑pK
    simp only [nN_eq F, not_or, not_le, not_lt] at x y
    --> x : 0 ≤ s ∧ s < (↑pK + 1) * hh;  y : 0 ≤ u ∧ u < (↑pK + 1) * hh
    simp only [gu, abs_exp, abs_one, mul_one, mul_pow (gT j)]; push_cast
    --> ⊢ rexp (-(gT j ^ 2 * (↑R * hh + u - s) ^ 2)) ≤ rexp (-(gT j ^ 2 * ((↑pR - (3 * ↑pK + 1)) * hh) ^ 2))
    gcongr rexp (-(_ * ?_)); rw [← sq_abs (_ - s)]
    --> ⊢ ((↑pR - (3 * ↑pK + 1)) * hh) ^ 2 ≤ |↑R * hh + u - s| ^ 2
    refine pow_le_pow_left₀ (by nlinarith) (le_abs.2 ((abs_choice (R : ℝ)).imp (fun _ => ?_) fun _ => ?_)) 2 <;> nlinarith
  --> g : ¬gF j = 0
  --> ⊢ (‖II (gT j) (↑e - ↑pK) (↑f - ↑pK) R‖ ≤ (if e = pK then l0 e else 3 / 2 * gT j * l1 e) * if f = pK then l0 f else 3 / 2 * gT j * l1 f) ∧ (pR ≤ R.natAbs + 2 * pK → ‖II (gT j) (↑e - ↑pK) (↑f - ↑pK) R‖ ≤ 1 * ((if e = pK then l0 e else 3 / 2 * gT j * l1 e) * if f = pK then l0 f else 3 / 2 * gT j * l1 f))
  · have := I1_lip ((sc_sup _).bf (eta_pos F)) ((sc_sup _).bf (eta_pos F)) t0.le _ _ (by simp [sc_int F, sub_eq_zero]) (by simp [sc_int F, sub_eq_zero])
      (l1_ok F e (by positivity)) (l1_ok F f (by positivity)) (R * hh)
    --> this : ‖I1 (gT j) (↑R * hh) (pw eta (sc (↑e - ↑pK))) (pw eta (sc (↑f - ↑pK)))‖ ≤ 1 * ((if e = pK then l0 e else 3 / 2 * gT j * l1 e) * if f = pK then l0 f else 3 / 2 * gT j * l1 f)
    exact ⟨this.trans_eq (one_mul _), fun _ => this⟩
lemma gauss_ok : ∃ u : Space → ℝ, HI volume u de2 ∧ 0 ≤ de1 ∧ (∀ x, 0 ≤ u x) ∧ ∀ x ≠ 0, |1 / ‖x‖ - ∑ j ∈ range nG, gW j * gs (gT j) x| ≤ de1 + u x := by
  have p := qA_pos F
  --> p : ∀ (i : ℕ), 0 < qA i
  have p2 (i) := half_pos (p i)
  --> p2 : ∀ (i : ℕ), 0 < qA i / 2
  have q (i) (h : i < nO) := quad (n := {j ∈ range nG | gO j = i}) (w := gW) (t := gT) (M := qM) (δ := gE i) (p i) (by rw [qM]; rfl) (fun k => by rw [qM]; /-> i : ℕ;  h : i < nO;  k : ℕ  ⊢ (if k + 1 = 0 then 3 else (2 * ↑(k + 1) * qM (k + 1 - 1) - (15 / 16) ^ (k + 1)) / (2 * ↑(k + 1) + 1)) = (2 * (↑k + 1) * qM k - (15 / 16) ^ (k + 1)) / (2 * (↑k + 1) + 1) -/ simp)
    (fun j h => by simp at h; exact h.2 ▸ (F.2.2.2.1 j h.1).2) (by simp only [sum_filter]; exact F.2.2.2.2.1 i h) (by rw [sum_filter]; /-> i : ℕ;  h : i < nO  ⊢ (qA i * 3 + √π / 2 * ∑ a ∈ range nG, if gO a = i then gW a else 0) * (20 / 21) ^ 1000 ≤ gE i -/ exact F.2.2.2.2.2.1 i h)
  --> q : ∀ i < nO, ∀ (x : Space), |vr (qA i) (4 * qA i) x - ∑ j ∈ range nG with gO j = i, gW j * gs (gT j) x| ≤ 2 / √π * (gE i * gs (qA i / 2) x)
  have e0 (i) (h : i ∈ range nO) : 0 ≤ gE i := nonneg_of_mul_nonneg_left (nonneg_of_mul_nonneg_right ((abs_nonneg _).trans (q i (mem_range.1 h) 0)) (by positivity)) (gs_pos ..)
  have q0 : pT = qA 0 := by simp [qA]
  refine ⟨_, HI.add ⟨vs_int (p _), int_vs (p _)⟩ (.smul (.sum _ fun i _ => .smul ⟨gs_int (p2 i), int_gs (p2 i)⟩ _) _),
    mul_nonneg (by positivity) (add_nonneg (q0 ▸ (p 0).le) (sum_nonneg fun i h => ite_nonneg (e0 i h) le_rfl)),
    fun x => add_nonneg (vs_nn ..) (mul_nonneg (by positivity) (sum_nonneg fun i h => mul_nonneg (ite_nonneg le_rfl (e0 i h)) (gs_pos ..).le)), fun x hx => ?_⟩
  --> x : Space;  hx : x ≠ 0
  --> ⊢ … ≤ de1 + (vs (qA nO) x + 2 / √π * ∑ i ∈ range nO, (if qA i < 1 then 0 else gE i) * gs (qA i / 2) x)
  have s (n) : vs (qA 0) x = ∑ i ∈ range n, vr (qA i) (4 * qA i) x + vs (qA n) x := by
    induction n with | zero => simp | succ n ih => rw [ih, sum_range_succ, add_assoc, show qA (n + 1) = 4 * qA n by unfold qA; ring, ← vs_split (by linarith [p n]) hx]
  have := (abs_sum_le_sum_abs _ (range nO)).trans (sum_le_sum fun i h => (q i (mem_range.1 h) x).trans
    (show _ ≤ 2 / √π * ((if qA i < 1 then gE i else 0) + (if qA i < 1 then 0 else gE i) * gs (qA i / 2) x) by
      gcongr; /-> ⊢ gE i * gs (qA i / 2) x ≤ (if qA i < 1 then gE i else 0) + (if qA i < 1 then 0 else gE i) * gs (qA i / 2) x -/ split_ifs <;> simp [mul_le_of_le_one_right (e0 i h) (gs_le ..)]))
  --> this : |∑ i ∈ range nO, (vr (qA i) (4 * qA i) x - ∑ j ∈ range nG with gO j = i, gW j * gs (gT j) x)| ≤ ∑ i ∈ range nO, 2 / √π * ((if qA i < 1 then gE i else 0) + (if qA i < 1 then 0 else gE i) * gs (qA i / 2) x)
  rw [sum_sub_distrib, sum_fiberwise_of_maps_to fun j h => mem_range.2 (F.2.2.2.1 j (mem_range.1 h)).1, ← mul_sum, sum_add_distrib, abs_le] at this
  have v : vr 0 (qA 0) x ≤ 2 / √π * qA 0 := mul_le_mul_of_nonneg_left
    ((integral_mono_of_nonneg (ae_of_all _ fun _ => (gs_pos ..).le) (integrable_const 1) (ae_of_all _ fun _ => gs_le ..)).trans (by simp [(p 0).le])) (by positivity)
  rw [v_split (p 0).le hx, s nO, abs_le, de1, q0]
  constructor <;> linarith only [this, v, vs_nn (qA nO) x, vr_nn 0 (qA 0) x]
end Jel
end

/-! Part U8 -/
noncomputable section
set_option maxRecDepth 512
namespace Jel
open MeasureTheory Filter Topology Real
open Finset hiding val
open scoped RealInnerProductSpace
open Numerics
def Box (j : ℕ) : Finset Z3 := Fintype.piFinset fun _ => Ico 0 (Lj j)
variable {j : ℕ}
lemma mem_Box {x} : x ∈ Box j ↔ ∀ k, 0 ≤ x k ∧ x k < Lj j := by simp [Box]
def xz (x : TO j) : Z3 := fun k => (x k).val
@[simp] lemma cs_xz (x : TO j) : cs j (xz x) = x := by ext; /-> x✝ : Fin 3  ⊢ (cs j) (xz x) x✝ = x x✝ -/ simp [cs_ap, xz]
lemma xz_cs {x} (h : x ∈ Box j) : xz (cs j x) = x := funext fun k => by rw [xz, cs_ap, ZMod.val_intCast, Int.emod_eq_of_lt (mem_Box.1 h k).1 (mem_Box.1 h k).2]
lemma sum_Box {M} [AddCommMonoid M] (f : Z3 → M) : ∑ x ∈ Box j, f x = ∑ x : TO j, f (xz x) :=
  (sum_nbij' xz (cs j) (fun x _ => mem_Box.2 fun k => by have := (x k).val_lt; unfold xz; omega) (by simp) (by simp) (fun _ => xz_cs) (by simp)).symm
lemma loc {M α} [AddCommMonoid M] (S : Finset Z3) (T : Finset α) (g : α → Z3) (i : g.Injective) {f : Z3 → M} (h : ∀ x, f x ≠ 0 → ∃ d ∈ T, g d = x) :
    ∑ x ∈ S, f x = ∑ d ∈ T with g d ∈ S, f (g d) :=
  (sum_of_injOn g i.injOn (fun _ a => (mem_filter.1 a).2) (fun x a b => not_not.1 fun c => b (by obtain ⟨d, e, rfl⟩ := h x c; exact ⟨d, mem_filter.2 ⟨e, a⟩, rfl⟩)) (by simp)).symm
lemma loc1 {M} [AddCommMonoid M] (x : Z3) {f : Z3 → M} (h : ∀ y k, pK < (y k - x k).natAbs → f y = 0) : ∑ y ∈ Box j, f y = ∑ d ∈ Bx pK with x + d ∈ Box j, f (x + d) :=
  loc _ _ _ (add_right_injective x) fun y e => ⟨y - x, mem_Bx.2 fun k => not_lt.1 (mt (h y k) e), by simp⟩
attribute [local irreducible] Numerics.ker
def md (j) (d : Z3) := M1 (gg j) (JJ j) 0 (cs j d)
lemma md_eq (x y) : M1 (gg j) (JJ j) (cs j x) (cs j y) = md j (y - x) := by rw [← (aut_tr (cs j x)).1]; /-> ⊢ M1 (gg j) (JJ j) ((cs j) x - (cs j) x) ((cs j) y - (cs j) x) = md j (y - x) -/ simp [md]
def Ball (z : ℂ) (f : ℕ → ℝ) := ‖z - cz f‖ ≤ f 2
lemma Ball.sum {n} (u : ℕ → ℕ → ℝ) {z : ℕ → ℂ} {f : ℕ → ℕ → ℝ} (h : ∀ e < n, Ball (z e) (f e)) :
    Ball (∑ e ∈ range n, cz (u e) * z e) fun c => ∑ e ∈ range n, bm c (u e 0) (u e 1) (f e 0) (f e 1) (f e 2) := by
  refine le_trans (congrArg _ ?_).le (norm_sum_le_of_le _ fun e he => norm_mul_le_of_le (a₁ := cz (u e)) le_rfl (h e (mem_range.1 he)))
  --> ⊢ (∑ e ∈ range n, cz (u e) * z e - cz …) = ∑ b ∈ range n, cz (u b) * (z b - cz (f b))
  simp only [mul_sub, sum_sub_distrib]; /-> ⊢ … = ∑ x ∈ range n, cz (u x) * z x - ∑ x ∈ range n, cz (u x) * cz (f x) -/ simp [Complex.ext_iff, bm, cm]
lemma Ball.add {z w f g} (h : Ball z f) (k : Ball w g) : Ball (z + w) fun c => f c + g c :=
  (congrArg _ (add_sub_add_comm z w (cz f) (cz g))).le.trans (norm_add_le_of_le h k)
lemma Ball.le {z f} (h : Ball z f) : ‖z‖ ≤ ca (f 0) (f 1) + f 2 := (norm_le_norm_add_norm_sub' z (cz f)).trans (add_le_add le_rfl h)
def ten (c : ℕ → ℤ → ℤ → ℕ → ℂ) (x y : Z3) := t3 fun k s => pw eta (c k (y k - x k)) (s + (oo - x k * hh))
def fld (j) (c) (r) := ∑ x ∈ Box j, ∑ y ∈ Box j, md j (y - x) * ten c x y r
lemma uc_far (j k) {d : ℤ} (h : pK < d.natAbs) : uc j k d = 0 := by
  have : bx d = 0 := by ext; rw [bx, if_neg (by omega)]; /-> ⊢ ↑0 = 0 x✝¹ x✝ -/ rfl
  simp [uc, this, sc_far h, funext_iff, prim]
variable (F : FactsU)
include F
lemma Lj_top : Tendsto Lj atTop atTop := tendsto_atTop_mono (fun j => by have := Lj_ge F j; simp; omega) tendsto_id
lemma Lj_ev {f : ℝ → ℝ} {a} (c : Continuous f) (h : f 0 < a) : ∀ᶠ j in atTop, f (Lj j)⁻¹ ≤ a :=
  ((c.tendsto 0).comp (tendsto_inv_atTop_nhds_zero_nat.comp (Lj_top F))).eventually_le_const h
lemma row_ok {r} (h : r < nR + nD ^ 3) : Row r := F.2.2.2.2.2.2.2.2.2.2.2.2.1 r h
omit F in
lemma pe_ok {r} (h : Row r) (k) (hk : k = 0 ∨ k = 2) (a : Fin 3) : pe r k a < nD ∧ (pv r (k + 1) - pv r k) a = pe r k a - pK := by
  have := h k (by omega) (k + 1) (by omega) a a.2; have := h (k + 1) (by omega) k (by omega) a a.2
  --> this✝ : pos k (↑a) r + 2 * pJ < pos (k + 1) (↑a) r + 80 ∧ (k / 2 ≠ (k + 1) / 2 ∨ pos k (↑a) r ≤ pos (k + 1) (↑a) r + pK)
  --> this : pos (k + 1) (↑a) r + 2 * pJ < pos k (↑a) r + 80 ∧ ((k + 1) / 2 ≠ k / 2 ∨ pos (k + 1) (↑a) r ≤ pos k (↑a) r + pK)
  simp only [pe, nD, pv, Pi.sub_apply]; /-> ⊢ pos (k + 1) (↑a) r + pK - pos k (↑a) r < 2 * pK + 1 ∧ ↑(pos (k + 1) (↑a) r) - ↑(pos k (↑a) r) = ↑(pos (k + 1) (↑a) r + pK - pos k (↑a) r) - ↑pK -/ omega
lemma md_ok (B : Big j) {x y z} (a : x < nD) (b : y < nD) (c : z < nD) : Ball (md j ![x - pK, y - pK, z - pK]) (mC x y z) := by
  obtain ⟨r, e0, e1, e2, e⟩ := F.2.2.2.2.2.2.2.2.2.2.2.2.2.1 x a y b z c
  --> r : row x y z < nR + nD ^ 3;  e0 : pe (row x y z) 0 0 = x;  e1 : pe (row x y z) 0 1 = y
  --> e2 : pe (row x y z) 0 2 = z;  e : ∀ a < 3, pos 2 a (row x y z) = pos 3 a (row x y z)
  replace r := row_ok F r
  --> r : Row (row x y z)
  have k (c s : ℕ) : _ ≤ m0 x y z c s := ker_ok F B r 0 ⟨(1 - c) * (1 - 2 * s), c * (2 * s - 1)⟩
  --> k : ∀ (c s : ℕ), ({ re := (1 - ↑c) * (1 - 2 * ↑s), im := ↑c * (2 * ↑s - 1) } * if 0 = 0 then ZZ (gg j) (De (alr j (row x y z))) ^ 2 * (2 * GG (gg j) (De (alr j (row x y z))) (xv j (row x y z) 0) (xv j (row x y z) 1)) else M2 (gg j) (JJ j) (xv j (row x y z) 0) (xv j (row x y z) 1) (xv j (row x y z) 2) (xv j (row x y z) 3)).re ≤ m0 x y z c s
  generalize Numerics.row x y z = n at *
  --> n : ℕ;  e0 : pe n 0 0 = x;  e1 : pe n 0 1 = y;  e2 : pe n 0 2 = z;  e : ∀ a < 3, pos 2 a n = pos 3 a n
  --> r : Row n
  --> k : ∀ (c s : ℕ), (… * if 0 = 0 then ZZ (gg j) (De (alr j n)) ^ 2 * (2 * GG (gg j) (De (alr j n)) (xv j n 0) (xv j n 1)) else M2 (gg j) (JJ j) (xv j n 0) (xv j n 1) (xv j n 2) (xv j n 3)).re ≤ m0 x y z c s
  have : alr j n = al (JJ j) (xv j n 0) (xv j n 1) := by
    ext; /-> x✝ : TO j  ⊢ alr j n x✝ = al (JJ j) (xv j n 0) (xv j n 1) x✝ -/ simp [alr, al, xv, show pv n 2 = pv n 3 from funext fun a => congrArg Nat.cast (e a a.2)]
  rw [if_pos rfl, this, ← M1, xv, xv, md_eq, show pv n 1 - pv n 0 = ![(x : ℤ) - pK, y - pK, z - pK] by
    ext k; rw [(pe_ok r 0 (by simp) k).2]; fin_cases k <;> simpa] at k

  --> k : ∀ (c s : ℕ), (… * md j ![↑x - ↑pK, ↑y - ↑pK, ↑z - ↑pK]).re ≤ m0 x y z c s
  have p := k 0 0; have q := k 0 1; have u := k 1 0; have := k 1 1
  --> p : ({ re := (1 - ↑0) * (1 - 2 * ↑0), im := ↑0 * (2 * ↑0 - 1) } * md j ![↑x - ↑pK, ↑y - ↑pK, ↑z - ↑pK]).re ≤ m0 x y z 0 0
  --> q : ({ re := (1 - ↑0) * (1 - 2 * ↑1), im := ↑0 * (2 * ↑1 - 1) } * md j ![↑x - ↑pK, ↑y - ↑pK, ↑z - ↑pK]).re ≤ m0 x y z 0 1
  --> u : ({ re := (1 - ↑1) * (1 - 2 * ↑0), im := ↑1 * (2 * ↑0 - 1) } * md j ![↑x - ↑pK, ↑y - ↑pK, ↑z - ↑pK]).re ≤ m0 x y z 1 0
  --> this : ({ re := (1 - ↑1) * (1 - 2 * ↑1), im := ↑1 * (2 * ↑1 - 1) } * md j ![↑x - ↑pK, ↑y - ↑pK, ↑z - ↑pK]).re ≤ m0 x y z 1 1
  refine (Complex.norm_le_abs_re_add_abs_im _).trans (add_le_add (abs_le.2 ?_) (abs_le.2 ?_)) <;>
    (simp [mC] at p q u this ⊢; constructor <;> linarith only [p, q, u, this])
lemma md_bd : ∃ C ≥ 0, ∀ j, Big j → ∀ d, ‖md j d‖ ≤ C := by
  have := F.1.2.2.2.2.2.2.1
  --> this : 0 < pC
  refine ⟨2 * (g0 * g0 / pC), by rw [← sq]; positivity, fun j B d => ?_⟩
  --> j : ℕ;  B : Big j;  d : Z3  ⊢ ‖md j d‖ ≤ 2 * (g0 * g0 / pC)
  have P := gg_proj F j
  --> P : Proj (gg j) g0
  simp [md, M1]; grw [P.zle (good1 P B.k ..), P.gle (good1 P B.k ..)]; /-> ⊢ 1 ^ 2 * (2 * (g0 * g0 / pC)) ≤ 2 * (g0 * g0 / pC) -/ simp
lemma ten_bf {c : ℕ → ℤ → ℤ → ℕ → ℂ} (h : ∀ k d, Sup nN (c k d)) (x y) : Bf (ten c x y) := t3_bf fun _ => ((h _ _).bf (eta_pos F)).comp (.addRight _)
lemma fld_bf {c : ℕ → ℤ → ℤ → ℕ → ℂ} (h : ∀ k d, Sup nN (c k d)) : Bf (fld j c) := .sum _ fun _ => .sum _ fun _ => (ten_bf F h ..).smul _
lemma cell_ok (B : Big j) {a} (ha : a < 3) {t : Fin 3 → ℝ} (ht : ∀ k, t k ∈ Set.Ico 0 1) :
    ‖∑ d ∈ Bx pK, md j d * ∏ k : Fin 3, ∑ i ∈ range (pK + 1), pw eta (uc a k (d k)) ((i + t k) * hh)‖ ≤ hM := by
  have e (k) : ∃ n < pM, ∃ u ∈ Set.Ico (0 : ℝ) 1, ∀ e : ℕ, ∑ i ∈ range (pK + 1), pw eta (uc a k.1 (e - pK)) ((i + t k) * hh) = ∑ b ∈ range 4, cz (uC a k e n b) * u ^ b := by
    obtain ⟨n, u, h, e⟩ := cell_ex one_pos (t k * pM)
    --> n : ℤ;  u : ℝ;  h : u ∈ Set.Ico 0 1;  e : t k * ↑pM = (↑n + u) * 1
    have : (0 : ℝ) < pM := mod_cast F.1.1
    have : -1 < n ∧ n < pM := by rify; /-> ⊢ -1 < ↑n ∧ ↑n < ↑pM -/ constructor <;> nlinarith [h.1, h.2, (ht k).1, (ht k).2]
    lift n to ℕ using by omega
    --> n : ℕ;  e : t k * ↑pM = (↑↑n + u) * 1;  this : -1 < ↑n ∧ ↑n < ↑pM
    refine ⟨n, by omega, u, h, fun _ => ?_⟩
    --> ⊢ ∑ i ∈ range (pK + 1), pw eta (uc a (↑k) (↑x✝ - ↑pK)) ((↑i + t k) * hh) = ∑ b ∈ range 4, cz (uC a (↑k) x✝ n b) * ↑u ^ b
    simp only [← uc_eq F, sum_mul]; rw [sum_comm]
    --> ⊢ … = ∑ y ∈ range (pK + 1), ∑ x ∈ range 4, uc a (↑k) (↑x✝ - ↑pK) (↑(n + y * pM)) x * ↑u ^ x
    exact Scg fun i _ => by rw [← pw_atN (eta_pos F) _ h, hh_eq F]; congr 1; push_cast at e ⊢; /-> i : ℕ;  x✝ : i < pK + 1;  e : t k * ↑pM = (↑n + u) * 1  ⊢ (↑i + t k) * (↑pM * eta) = (↑n + ↑i * ↑pM + u) * eta -/ linear_combination eta * e
  choose n hn u hu e using e
  --> n : Fin 3 → ℕ;  hn : ∀ (k : Fin 3), n k < pM;  u : Fin 3 → ℝ;  hu : ∀ (k : Fin 3), u k ∈ Set.Ico 0 1
  --> e : ∀ (k : Fin 3) (e : ℕ), … = ∑ b ∈ range 4, cz (uC a (↑k) e (n k) b) * ↑(u k) ^ b
  have m : hD a (n 0) (n 1) (n 2) ≤ hM := by
    simp only [hM, ← sum_product', ← sub_le_iff_le_add']
    --> ⊢ hD a (n 0) (n 1) (n 2) - pH ≤ ∑ x ∈ range 3 ×ˢ range pM ×ˢ range pM ×ˢ range pM, max 0 (hD x.1 x.2.1 x.2.2.1 x.2.2.2 - pH)
    exact (le_max_right 0 _).trans (single_le_sum (f := fun p : ℕ × ℕ × ℕ × ℕ => max 0 (hD p.1 p.2.1 p.2.2.1 p.2.2.2 - pH)) (a := (a, n 0, n 1, n 2)) (fun _ _ => le_max_left ..) (by simp [ha, hn]))
  have s (k) {z : ℕ → ℂ} {f : ℕ → ℝ} (h : ∀ b, ‖z b‖ ≤ f b) := norm_sum_le_of_le (range 4) fun b _ => (norm_mul_le_of_le (pow01 (hu k) b) (h b)).trans_eq (one_mul _)
  --> s : ∀ (k : Fin 3) {z : ℕ → ℂ} {f : ℕ → ℝ}, (∀ (b : ℕ), ‖z b‖ ≤ f b) → ‖∑ b ∈ range 4, ↑(u k) ^ b * z b‖ ≤ ∑ b ∈ range 4, f b
  refine le_trans (congrArg _ ?_).le ((s 0 fun b0 => s 1 fun b1 => s 2 fun b2 => (Ball.sum (uC a 0 · (n 0) b0) fun _ x => .sum (uC a 1 · (n 1) b1) fun _ y => .sum (uC a 2 · (n 2) b2) fun _ z => md_ok F B x y z).le).trans m)
  --> ⊢ … = ∑ b ∈ range 4, ↑(u 0) ^ b * ∑ b_1 ∈ range 4, ↑(u 1) ^ b_1 * ∑ b_2 ∈ range 4, ↑(u 2) ^ b_2 * ∑ e ∈ range nD, cz (uC a 0 e (n 0) b) * ∑ e_1 ∈ range nD, cz (uC a 1 e_1 (n 1) b_1) * ∑ e_2 ∈ range nD, cz (uC a 2 e_2 (n 2) b_2) * md j ![↑e - ↑pK, ↑e_1 - ↑pK, ↑e_2 - ↑pK]
  simp only [Bx, sum_pi3, sum_e, Fin.prod_univ_three, Matrix.cons_val, e]; simp only [mul_assoc, sum_mul]
  --> ⊢ ∑ x ∈ range nD, ∑ x_1 ∈ range nD, ∑ x_2 ∈ range nD, md j ![↑x - ↑pK, ↑x_1 - ↑pK, ↑x_2 - ↑pK] * ∑ x_3 ∈ range 4, cz (uC a (↑0) x (n 0) x_3) * (↑(u 0) ^ x_3 * ∑ x ∈ range 4, cz (uC a (↑1) x_1 (n 1) x) * (↑(u 1) ^ x * ∑ b ∈ range 4, cz (uC a (↑2) x_2 (n 2) b) * ↑(u 2) ^ b)) = …
  simp only [mul_sum, sum_comm (s := range 4) (t := range nD)]
  iterate 3 refine Scg fun _ _ => ?_
  --> x✝⁴ : x✝⁵ < nD;  x✝² : x✝³ < nD;  x✝ : x✝¹ < nD  ⊢ (long)
  iterate 3 refine Scg fun _ _ => ?_
  --> x✝¹⁰ : x✝¹¹ < nD;  x✝⁸ : x✝⁹ < nD;  x✝⁶ : x✝⁷ < nD;  x✝⁴ : x✝⁵ < 4;  x✝² : x✝³ < 4;  x✝ : x✝¹ < 4
  --> ⊢ md j ![↑x✝¹¹ - ↑pK, ↑x✝⁹ - ↑pK, ↑x✝⁷ - ↑pK] * (cz (uC a (↑0) x✝¹¹ (n 0) x✝⁵) * (↑(u 0) ^ x✝⁵ * (cz (uC a (↑1) x✝⁹ (n 1) x✝³) * (↑(u 1) ^ x✝³ * (cz (uC a (↑2) x✝⁷ (n 2) x✝¹) * ↑(u 2) ^ x✝¹))))) = ↑(u 0) ^ x✝⁵ * (↑(u 1) ^ x✝³ * (↑(u 2) ^ x✝¹ * (cz (uC a 0 x✝¹¹ (n 0) x✝⁵) * (cz (uC a 1 x✝⁹ (n 1) x✝³) * (cz (uC a 2 x✝⁷ (n 2) x✝¹) * md j ![↑x✝¹¹ - ↑pK, ↑x✝⁹ - ↑pK, ↑x✝⁷ - ↑pK])))))
  simp only [Fin.val_zero, Fin.val_one, Fin.val_two]; /-> ⊢ … * (cz (uC a 0 x✝¹¹ (n 0) x✝⁵) * (↑(u 0) ^ x✝⁵ * (cz (uC a 1 x✝⁹ (n 1) x✝³) * (↑(u 1) ^ x✝³ * (cz (uC a 2 x✝⁷ (n 2) x✝¹) * ↑(u 2) ^ x✝¹))))) = … -/ ring
lemma fld_pt : ∃ C ≥ 0, ∀ j, Big j → ∀ a < 3, ∀ r, ‖fld j (uc a) r‖ ≤ C ∧ (r ∈ cube ((2 * pK + 2) * hh) ((Lj j - (2 * pK + 2)) * hh) → ‖fld j (uc a) r‖ ≤ hM) ∧
    (r ∉ cube (-(2 * pK + 2) * hh) ((Lj j + (2 * pK + 2)) * hh) → fld j (uc a) r = 0) := by
  obtain ⟨M, M0, hM⟩ := md_bd F
  --> M : ℝ;  M0 : M ≥ 0;  hM : ∀ (j : ℕ), Big j → ∀ (d : Z3), ‖md j d‖ ≤ M
  have h0 := hh_pos F; have e0 := eta_pos F
  --> h0 : 0 < hh;  e0 : 0 < eta
  --> ⊢ ∃ C ≥ 0, ∀ (j : ℕ), Big j → ∀ a < 3, ∀ (r : Space), ‖fld j (uc a) r‖ ≤ C ∧ (… → ‖fld j (uc a) r‖ ≤ Numerics.hM) ∧ …
  obtain ⟨C, C0, hC⟩ : ∃ C ≥ 0, ∀ a k : Fin 3, ∀ d ∈ Bx pK, ∀ s, ‖pw eta (uc a k (d k)) s‖ ≤ C :=
    ((eventually_ge_atTop 0).and (eventually_all.2 fun a : Fin 3 => eventually_all.2 fun k : Fin 3 => (Bx pK).eventually_all.2 fun d _ =>
      have ⟨C, h⟩ := ((uc_sup F a k (d k)).bf e0).b; (eventually_ge_atTop C).mono fun _ e s => (h s).trans e)).exists
  let T := Fintype.piFinset fun _ : Fin 3 => range (pK + 1)
  refine ⟨∑ _ ∈ T, ∑ _ ∈ Bx pK, M * ∏ _ : Fin 3, C, by positivity, fun j B a ha r => ?_⟩
  --> j : ℕ;  B : Big j;  a : ℕ;  ha : a < 3;  r : Space
  --> ⊢ ‖fld j (uc a) r‖ ≤ ∑ x ∈ T, ∑ x ∈ Bx pK, M * ∏ x, C ∧ …
  choose z t ht e using fun k => cell_ex h0 (r k + oo)
  --> z : Fin 3 → ℤ;  t : Fin 3 → ℝ;  ht : ∀ (k : Fin 3), t k ∈ Set.Ico 0 1
  --> e : ∀ (k : Fin 3), r.ofLp k + oo = (↑(z k) + t k) * hh
  let g (i : Fin 3 → ℕ) : Z3 := fun k => z k - i k
  have E : fld j (uc a) r = ∑ i ∈ T with g i ∈ Box j, ∑ d ∈ Bx pK with g i + d ∈ Box j, md j d * ∏ k : Fin 3, pw eta (uc a k (d k)) ((i k + t k) * hh) := by
    refine (loc _ T g (fun _ _ => by simp [g, funext_iff]) fun x h => ?_).trans (sum_congr rfl fun i _ => (loc1 (g i) fun y k h => ?_).trans (sum_congr rfl fun d _ => ?_))
    --> x : Z3;  h : ∑ y ∈ Box j, md j (y - x) * ten (uc a) x y r ≠ 0  ⊢ ∃ d ∈ T, g d = x
    · obtain ⟨y, -, h⟩ := exists_ne_zero_of_sum_ne_zero h
      --> y : Z3;  h : md j (y - x) * ten (uc a) x y r ≠ 0
      have b (k) : -1 < z k - x k ∧ z k - x k < pK + 1 := by
        have := mt ((uc_sup F a k (y k - x k)).z e0) (prod_ne_zero_iff.1 (right_ne_zero_of_mul h) k (mem_univ _))
        --> this : ¬(r.ofLp k + (oo - ↑(x k) * hh) < 0 ∨ ↑nN * eta ≤ r.ofLp k + (oo - ↑(x k) * hh))
        simp only [not_or, not_le, not_lt, nN_eq F] at this
        --> this : 0 ≤ r.ofLp k + (oo - ↑(x k) * hh) ∧ r.ofLp k + (oo - ↑(x k) * hh) < (↑pK + 1) * hh
        rify; /-> ⊢ -1 < ↑(z k) - ↑(x k) ∧ ↑(z k) - ↑(x k) < ↑pK + 1 -/ constructor <;> nlinarith only [this, e k, (ht k).1, (ht k).2, h0]
      exact ⟨fun k => (z k - x k).toNat, Fintype.mem_piFinset.2 fun k => mem_range.2 (by have := b k; omega), funext fun k => by have := b k; simp only [g]; /-> k : Fin 3;  this : -1 < z k - x k ∧ z k - x k < ↑pK + 1  ⊢ z k - ↑(z k - x k).toNat = x k -/ omega⟩
    --> i : Fin 3 → ℕ;  x✝ : i ∈ {i ∈ T | g i ∈ Box j};  y : Z3;  k : Fin 3;  h : pK < (y k - g i k).natAbs
    --> ⊢ md j (y - g i) * ten (uc a) (g i) y r = 0
    · unfold ten t3; /-> ⊢ md j (y - g i) * ∏ k, (fun k s => pw eta (uc a (↑k) (y k - g i k)) (s + (oo - ↑(g i k) * hh))) k (r.ofLp k) = 0 -/ exact mul_eq_zero_of_right _ (prod_eq_zero (mem_univ k) (by simp [uc_far _ _ h, pw]))
    --> i : Fin 3 → ℕ;  x✝¹ : i ∈ {i ∈ T | g i ∈ Box j};  d : Z3;  x✝ : d ∈ {d ∈ Bx pK | g i + d ∈ Box j}
    --> ⊢ md j (g i + d - g i) * ten (uc a) (g i) (g i + d) r = …
    · simp only [ten, t3, Pi.add_apply, add_sub_cancel_left]; congr! 3 with k; simp [g]; /-> k : Fin 3;  a✝ : k ∈ univ  ⊢ r.ofLp k + (oo - (↑(z k) - ↑(i k)) * hh) = (↑(i k) + t k) * hh -/ linarith only [e k]
  have o : 0 ≤ oo ∧ oo ≤ (pK + 1) * hh := by have := F.1.2.2.2.1; rw [← nN_eq F, oo]; /-> this : pO + pM ≤ nN  ⊢ 0 ≤ ↑pO * eta ∧ ↑pO * eta ≤ ↑nN * eta -/ exact ⟨by positivity, by gcongr; /-> ⊢ pO ≤ nN -/ omega⟩
  rw [E]; clear E
  refine ⟨?_, fun h => ?_, fun h => sum_eq_zero fun i hi => (h (mem_cube.2 fun k => ?_)).elim⟩
  --> ⊢ ‖∑ i ∈ T with g i ∈ Box j, ∑ d ∈ Bx pK with g i + d ∈ Box j, md j d * ∏ k, pw eta (uc a (↑k) (d k)) ((↑(i k) + t k) * hh)‖ ≤ ∑ x ∈ T, ∑ x ∈ Bx pK, M * ∏ x, C
  · refine (norm_sum_le_of_le _ fun i _ => norm_sum_le_of_le _ fun d h => norm_mul_le_of_le (hM j B d) ((norm_prod ..).trans_le (prod_le_prod (by simp) fun k _ => hC ⟨a, ha⟩ k d (mem_filter.1 h).1 _))).trans ?_
    --> ⊢ ∑ b ∈ T with g b ∈ Box j, ∑ b ∈ Bx pK with g b + b ∈ Box j, M * ∏ i, C ≤ ∑ x ∈ T, ∑ x ∈ Bx pK, M * ∏ x, C
    exact (sum_le_sum_of_subset_of_nonneg (filter_subset ..) fun _ _ _ => by positivity).trans (sum_le_sum fun _ _ => sum_le_sum_of_subset_of_nonneg (filter_subset ..) fun _ _ _ => by positivity)
  --> h : r ∈ cube ((2 * ↑pK + 2) * hh) ((↑(Lj j) - (2 * ↑pK + 2)) * hh)
  --> ⊢ ‖∑ i ∈ T with g i ∈ Box j, ∑ d ∈ Bx pK with g i + d ∈ Box j, md j d * ∏ k, pw eta (uc a (↑k) (d k)) ((↑(i k) + t k) * hh)‖ ≤ Numerics.hM
  · have b (k) : 2 * pK < z k ∧ z k + pK < Lj j := by rify; /-> ⊢ 2 * ↑pK < ↑(z k) ∧ ↑(z k) + ↑pK < ↑(Lj j) -/ constructor <;> nlinarith only [mem_cube.1 h k, e k, (ht k).1, (ht k).2, h0, o]
    have m {i} (hi : i ∈ T) (d) (hd : d ∈ Bx pK) : g i + d ∈ Box j := mem_Box.2 fun k => by
      --> i : Fin 3 → ℕ;  hi : i ∈ T;  d : Z3;  hd : d ∈ Bx pK;  k : Fin 3
      --> ⊢ 0 ≤ (g i + d) k ∧ (g i + d) k < ↑(Lj j)
      have := b k; have := mem_Bx.1 hd k; have := mem_range.1 (Fintype.mem_piFinset.1 hi k); simp only [g, Pi.add_apply]; /-> this✝¹ : 2 * ↑pK < z k ∧ z k + ↑pK < ↑(Lj j);  this✝ : (d k).natAbs ≤ pK;  this : i k < pK + 1  ⊢ 0 ≤ z k - ↑(i k) + d k ∧ z k - ↑(i k) + d k < ↑(Lj j) -/ omega
    rw [filter_true_of_mem fun i hi => by simpa using m hi 0 (by simp [mem_Bx]), sum_congr rfl fun i hi => by rw [filter_true_of_mem (m hi)], sum_comm]
    --> ⊢ ‖∑ y ∈ Bx pK, ∑ x ∈ T, md j y * ∏ k, pw eta (uc a (↑k) (y k)) ((↑(x k) + t k) * hh)‖ ≤ Numerics.hM
    simpa only [prod_univ_sum, mul_sum] using cell_ok F B ha ht
  --> h : r ∉ cube (-(2 * ↑pK + 2) * hh) ((↑(Lj j) + (2 * ↑pK + 2)) * hh);  i : Fin 3 → ℕ
  --> hi : i ∈ {i ∈ T | g i ∈ Box j};  k : Fin 3
  --> ⊢ -(2 * ↑pK + 2) * hh ≤ r.ofLp k ∧ r.ofLp k ≤ (↑(Lj j) + (2 * ↑pK + 2)) * hh
  · have b : 0 ≤ z k ∧ z k < Lj j + pK := by
      rw [mem_filter] at hi
      --> hi : i ∈ T ∧ g i ∈ Box j
      have := mem_range.1 (Fintype.mem_piFinset.1 hi.1 k); have := mem_Box.1 hi.2 k; simp only [g] at this; /-> this✝ : i k < pK + 1;  this : 0 ≤ z k - ↑(i k) ∧ z k - ↑(i k) < ↑(Lj j) -/ omega
    rify at b; /-> b : 0 ≤ ↑(z k) ∧ ↑(z k) < ↑(Lj j) + ↑pK -/ constructor <;> nlinarith only [b, e k, (ht k).1, (ht k).2, h0, o]
lemma fld_L2 {ε} (e0 : 0 < ε) : ∀ᶠ j in atTop, ∀ a < 3, ∫ r, ‖fld j (uc a) r‖ ^ 2 ≤ Lj j ^ 3 * hh ^ 3 * (hM ^ 2 + ε) := by
  obtain ⟨C, C0, H⟩ := fld_pt F
  --> C : ℝ;  C0 : C ≥ 0
  --> H : ∀ (j : ℕ), Big j → ∀ a < 3, ∀ (r : Space), ‖fld j (uc a) r‖ ≤ C ∧ (r ∈ cube ((2 * ↑pK + 2) * hh) ((↑(Lj j) - (2 * ↑pK + 2)) * hh) → ‖fld j (uc a) r‖ ≤ hM) ∧ (r ∉ cube (-(2 * ↑pK + 2) * hh) ((↑(Lj j) + (2 * ↑pK + 2)) * hh) → fld j (uc a) r = 0)
  have h0 := hh_pos F
  --> h0 : 0 < hh
  have R0 : (0 : ℝ) < 2 * pK + 2 := by positivity
  generalize (2 * pK + 2 : ℝ) = R at *
  --> R : ℝ
  --> H : ∀ (j : ℕ), Big j → ∀ a < 3, ∀ (r : Space), ‖fld j (uc a) r‖ ≤ C ∧ (r ∈ cube (R * hh) ((↑(Lj j) - R) * hh) → ‖fld j (uc a) r‖ ≤ hM) ∧ (r ∉ cube (-R * hh) ((↑(Lj j) + R) * hh) → fld j (uc a) r = 0)
  --> R0 : 0 < R
  filter_upwards [big_ev F, (tendsto_natCast_atTop_atTop.comp (Lj_top F)).eventually_gt_atTop (2 * R),
    Lj_ev F (f := fun t => C ^ 2 * (1 + 2 * R * t) ^ 3 + (hM ^ 2 - C ^ 2) * (1 - 2 * R * t) ^ 3) (a := hM ^ 2 + ε) (by fun_prop) (by simpa)] with j B l k a ha
  --> j : ℕ;  B : Big j;  l : 2 * R < (Nat.cast ∘ Lj) j
  --> k : C ^ 2 * (1 + 2 * R * (↑(Lj j))⁻¹) ^ 3 + (hM ^ 2 - C ^ 2) * (1 - 2 * R * (↑(Lj j))⁻¹) ^ 3 ≤ hM ^ 2 + ε
  --> a : ℕ;  ha : a < 3
  simp only [Function.comp] at l
  --> l : 2 * R < ↑(Lj j)
  have L0 : (0 : ℝ) < Lj j := by linarith
  have I (a b c : ℝ) : HI volume _ _ := ⟨IntegrableOn.integrable_indicator (integrable_const c) (cube_meas a b), integral_indicator_const _ (cube_meas ..)⟩
  --> I : ∀ (a b c : ℝ), HI volume ((cube a b).indicator fun x => c) (volume.real (cube a b) • c)
  have J := (I (-R * hh) ((Lj j + R) * hh) (C ^ 2)).add (I (R * hh) ((Lj j - R) * hh) (hM ^ 2 - C ^ 2))
  --> J : HI volume (fun x => (cube (-R * hh) ((↑(Lj j) + R) * hh)).indicator (fun x => C ^ 2) x + (cube (R * hh) ((↑(Lj j) - R) * hh)).indicator (fun x => hM ^ 2 - C ^ 2) x) (volume.real (cube (-R * hh) ((↑(Lj j) + R) * hh)) • C ^ 2 + volume.real (cube (R * hh) ((↑(Lj j) - R) * hh)) • (hM ^ 2 - C ^ 2))
  refine (integral_mono_of_nonneg (ae_of_all _ fun _ => sq_nonneg _) J.1 (ae_of_all _ fun r => ?_)).trans ?_
  --> r : Space
  --> ⊢ ‖fld j (uc a) r‖ ^ 2 ≤ (fun x => (cube (-R * hh) ((↑(Lj j) + R) * hh)).indicator (fun x => C ^ 2) x + (cube (R * hh) ((↑(Lj j) - R) * hh)).indicator (fun x => hM ^ 2 - C ^ 2) x) r
  · obtain ⟨x, y, z⟩ := H j B a ha r
    --> x : ‖fld j (uc a) r‖ ≤ C;  y : r ∈ cube (R * hh) ((↑(Lj j) - R) * hh) → ‖fld j (uc a) r‖ ≤ hM
    --> z : r ∉ cube (-R * hh) ((↑(Lj j) + R) * hh) → fld j (uc a) r = 0
    simp only [Set.indicator]; split_ifs with p q q
    --> p : r ∈ cube (-R * hh) ((↑(Lj j) + R) * hh);  q : r ∈ cube (R * hh) ((↑(Lj j) - R) * hh)
    --> ⊢ ‖fld j (uc a) r‖ ^ 2 ≤ C ^ 2 + (hM ^ 2 - C ^ 2)
    · grw [y q]; /-> ⊢ hM ^ 2 ≤ C ^ 2 + (hM ^ 2 - C ^ 2) -/ simp
    --> p : r ∈ cube (-R * hh) ((↑(Lj j) + R) * hh);  q : r ∉ cube (R * hh) ((↑(Lj j) - R) * hh)
    --> ⊢ ‖fld j (uc a) r‖ ^ 2 ≤ C ^ 2 + 0
    · grw [x]; /-> ⊢ C ^ 2 ≤ C ^ 2 + 0 -/ simp
    --> p : r ∉ cube (-R * hh) ((↑(Lj j) + R) * hh);  q : r ∈ cube (R * hh) ((↑(Lj j) - R) * hh)
    --> ⊢ ‖fld j (uc a) r‖ ^ 2 ≤ 0 + (hM ^ 2 - C ^ 2)
    · exact (p (mem_cube.2 fun k => by constructor <;> linarith only [mem_cube.1 q k, mul_pos R0 h0])).elim
    --> p : r ∉ cube (-R * hh) ((↑(Lj j) + R) * hh);  q : r ∉ cube (R * hh) ((↑(Lj j) - R) * hh)
    --> ⊢ ‖fld j (uc a) r‖ ^ 2 ≤ 0 + 0
    · simp [z p]
  --> ⊢ ∫ (a : Space), (cube (-R * hh) ((↑(Lj j) + R) * hh)).indicator (fun x => C ^ 2) a + (cube (R * hh) ((↑(Lj j) - R) * hh)).indicator (fun x => hM ^ 2 - C ^ 2) a ≤ ↑(Lj j) ^ 3 * hh ^ 3 * (hM ^ 2 + ε)
  · grw [J.2, cube_vol (by gcongr; linarith), cube_vol (by gcongr; linarith), ← k]
    --> ⊢ ((↑(Lj j) + R) * hh - -R * hh) ^ 3 • C ^ 2 + ((↑(Lj j) - R) * hh - R * hh) ^ 3 • (hM ^ 2 - C ^ 2) ≤ ↑(Lj j) ^ 3 * hh ^ 3 * (C ^ 2 * (1 + 2 * R * (↑(Lj j))⁻¹) ^ 3 + (hM ^ 2 - C ^ 2) * (1 - 2 * R * (↑(Lj j))⁻¹) ^ 3)
    apply le_of_eq; simp only [smul_eq_mul]; field_simp; /-> ⊢ (↑(Lj j) + R - -R) ^ 3 * C ^ 2 + (↑(Lj j) - R - R) ^ 3 * (hM ^ 2 - C ^ 2) = C ^ 2 * (↑(Lj j) + R * 2) ^ 3 + (hM ^ 2 - C ^ 2) * (↑(Lj j) - R * 2) ^ 3 -/ ring
lemma side_eq (j) : 6.448 * (pP * (2 * j + 1) : ℕ) = Lj j * hh := by
  have := Q_pos F; rw [Lj_eq F, hh]; push_cast; /-> this : 0 < pQ  ⊢ 6.448 * (↑pP * (2 * ↑j + 1)) = ↑pQ * (2 * ↑j + 1) * (6.448 * ↑pP / ↑pQ) -/ field_simp
lemma fld_bx : fld j (fun _ => bx) =ᵐ[volume] bgf (pP * (2 * j + 1)) := by
  have h0 := hh_pos F
  --> h0 : 0 < hh
  have m : md j 0 = (rho * hh ^ 3 : ℝ) := by
    have : De (al (JJ j) 0 0) = 0 := by ext; /-> x✝ : TO j  ⊢ De (al (JJ j) 0 0) x✝ = 0 x✝ -/ simp [De, al]
    simp [md, M1, this, ZZ, GG, RR, PP, (gg_proj F j).dg, g0_sq F, rho, hh]; /-> ⊢ 2 * ((↑pP / ↑pQ) ^ 3 / 2) = (6.448 ^ 3)⁻¹ * (6.448 * ↑pP / ↑pQ) ^ 3 -/ ring
  filter_upwards [eventually_all.2 fun k : Fin 3 => (PiLp.volume_preserving_ofLp _).quasiMeasurePreserving.ae (Measure.ae_eval_ne _ k (Lj j * hh))] with r hr
  --> r : Space;  hr : ∀ (i : Fin 3), r.ofLp i ≠ ↑(Lj j) * hh
  --> ⊢ fld j (fun x => bx) r = bgf (pP * (2 * j + 1)) r
  have e (s : ℝ) (x : ℤ) : s + (oo - x * hh) ∈ Set.Ico oo (oo + hh) ↔ ⌊s / hh⌋ = x := by
    rw [Int.floor_eq_iff, le_div_iff₀ h0, div_lt_iff₀ h0]; /-> ⊢ s + (oo - ↑x * hh) ∈ Set.Ico oo (oo + hh) ↔ ↑x * hh ≤ s ∧ s < (↑x + 1) * hh -/ grind
  rw [fld, sum_congr rfl fun x hx => sum_eq_single_of_mem x hx fun y _ h => by
    --> x : Z3;  hx : x ∈ Box j;  y : Z3;  x✝ : y ∈ Box j;  h : y ≠ x
    --> ⊢ md j (y - x) * ten (fun x => bx) x y r = 0
    obtain ⟨k, h⟩ := Function.ne_iff.1 h
    --> k : Fin 3;  h : y k ≠ x k
    unfold ten t3; /-> ⊢ md j (y - x) * ∏ k, (fun k s => pw eta ((fun x => bx) (↑k) (y k - x k)) (s + (oo - ↑(x k) * hh))) k (r.ofLp k) = 0 -/ exact mul_eq_zero_of_right _ (prod_eq_zero (mem_univ k) (by simp [bx_eq F, sub_eq_zero, h]))]
  --> ⊢ ∑ x ∈ Box j, md j (x - x) * ten (fun x => bx) x x r = bgf (pP * (2 * j + 1)) r
  simp only [ten, t3, sub_self, ← mul_sum, Box]
  --> ⊢ md j 0 * ∑ i ∈ Fintype.piFinset fun x => Ico 0 ↑(Lj j), ∏ x, pw eta (bx 0) (r.ofLp x + (oo - ↑(i x) * hh)) = bgf (pP * (2 * j + 1)) r
  rw [← prod_univ_sum _ fun k (x : ℤ) => pw eta (bx 0) (r k + (oo - x * hh))]
  --> ⊢ md j 0 * ∏ i, ∑ j ∈ Ico 0 ↑(Lj j), pw eta (bx 0) (r.ofLp i + (oo - ↑j * hh)) = bgf (pP * (2 * j + 1)) r
  rw [bgf, side_eq F]; simp only [bx_eq F, Set.indicator, e]
  --> ⊢ (md j 0 * ∏ x, ∑ x_1 ∈ Ico 0 ↑(Lj j), (if True then 1 else 0) * if ⌊r.ofLp x / hh⌋ = x_1 then (↑hh)⁻¹ else 0) = if r ∈ cube 0 (↑(Lj j) * hh) then ↑rho else 0
  simp [prod_ite_zero, mem_cube, Int.le_floor, Int.floor_lt, le_div_iff₀ h0, div_lt_iff₀ h0, (hr _).le_iff_lt, m, h0.ne']
lemma hartree {ε} (e0 : 0 < ε) : ∀ᶠ j in atTop, let f := fun r => fld j (fun _ => sc) r + -1 * bgf (pP * (2 * j + 1)) r
    ‖DD f f‖ ≤ 12 * π * (Lj j ^ 3 * hh ^ 3 * (hM ^ 2 + ε)) := by
  filter_upwards [fld_L2 F e0] with j h
  --> j : ℕ;  h : ∀ a < 3, ∫ (r : Space), ‖fld j (uc a) r‖ ^ 2 ≤ ↑(Lj j) ^ 3 * hh ^ 3 * (hM ^ 2 + ε)
  have b := fld_bf (j := j) F fun _ => sc_sup
  --> b : Bf (fld j fun x => sc)
  refine (DD_le (b.add ((bgf_bf _).smul _)) (fun a => fld_bf (j := j) F (uc_sup F a)) fun q => ?_).trans ?_
  swap; grw [sum_le_sum fun (a : Fin 3) _ => h a a.2]; simp; /-> ⊢ 4 * π * (3 * (↑(Lj j) ^ 3 * hh ^ 3 * (hM ^ 2 + ε))) ≤ 12 * π * (↑(Lj j) ^ 3 * hh ^ 3 * (hM ^ 2 + ε)) -/ linarith
  --> q : Space
  --> ⊢ FT (fun x => fld j (fun x => sc) x + -1 * bgf (pP * (2 * j + 1)) x) q = ∑ j_1, -(↑(q.ofLp j_1) * Complex.I) * FT (fld j (uc ↑j_1)) q
  have I {f} (h : Bf f) : HC volume (fun x => ex ⟪q, x⟫ * f x) (FT f q) := ⟨int_ex h.int (by fun_prop), rfl⟩
  have s (f : ℝ → ℂ) (a k) : ft (fun s => f (s + a)) k = ft f k * ex (k * -a) := by
    rw [ft, ft, ← integral_add_right_eq_self _ (-a), ← integral_mul_const]; /-> ⊢ ∫ (x : ℝ), f (x + -a + a) * ex (k * (x + -a)) ∂volume = ∫ (a_1 : ℝ), f a_1 * ex (k * a_1) * ex (k * -a) -/ simp [mul_add, ex_add, mul_assoc]
  have E {c : ℕ → ℤ → ℤ → ℕ → ℂ} (h : ∀ k d, Sup nN (c k d)) : FT (fld j c) q = _ :=
    (HC.sum (Box j) fun x _ => .sum (Box j) fun y _ => (I (ten_bf F h x y)).smul (md j (y - x))).eq fun r => by simp only [fld, mul_sum, mul_left_comm]
  --> E : ∀ {c : ℕ → ℤ → ℤ → ℕ → ℂ}, (∀ (k : ℕ) (d : ℤ), Sup nN (c k d)) → FT (fld j c) q = ∑ i ∈ Box j, ∑ i_1 ∈ Box j, md j (i_1 - i) * FT (ten c i i_1) q
  refine (integral_congr_ae ((fld_bx (j := j) F).mono fun r e => by simp only [e]; ring)).trans (((I b).sub (I (fld_bf (j := j) F fun _ => bx_sup F))).2.trans ?_)
  --> ⊢ FT (fld j fun x => sc) q - FT (fld j fun x => bx) q = …
  simp only [E fun _ => sc_sup, E fun _ => bx_sup F, E (uc_sup F _), Fin.sum_univ_three, mul_sum, ← sum_sub_distrib, ← sum_add_distrib]
  --> ⊢ ∑ x ∈ Box j, ∑ x_1 ∈ Box j, (md j (x_1 - x) * FT (ten (fun x => sc) x x_1) q - md j (x_1 - x) * FT (ten (fun x => bx) x x_1) q) = ∑ x ∈ Box j, ∑ x_1 ∈ Box j, (-(↑(q.ofLp 0) * Complex.I) * (md j (x_1 - x) * FT (ten (uc ↑0) x x_1) q) + -(↑(q.ofLp 1) * Complex.I) * (md j (x_1 - x) * FT (ten (uc ↑1) x x_1) q) + -(↑(q.ofLp 2) * Complex.I) * (md j (x_1 - x) * FT (ten (uc ↑2) x x_1) q))
  refine sum_congr rfl fun x _ => sum_congr rfl fun y _ => ?_
  --> x : Z3;  x✝¹ : x ∈ Box j;  y : Z3;  x✝ : y ∈ Box j
  --> ⊢ md j (y - x) * FT (ten (fun x => sc) x y) q - md j (y - x) * FT (ten (fun x => bx) x y) q = -(↑(q.ofLp 0) * Complex.I) * (md j (y - x) * FT (ten (uc ↑0) x y) q) + -(↑(q.ofLp 1) * Complex.I) * (md j (y - x) * FT (ten (uc ↑1) x y) q) + -(↑(q.ofLp 2) * Complex.I) * (md j (y - x) * FT (ten (uc ↑2) x y) q)
  simp [ten, t3_FT, s, Fin.prod_univ_three, uc, (pr_ok F _).2]; ring
lemma bulk (R : ℕ) (C E : ℝ) {ε} (e0 : 0 < ε) : ∀ᶠ j in atTop, ∀ f : Z3 → ℝ, (∀ x, f x ≤ C ∧ ((∀ d ∈ Bx R, x + d ∈ Box j) → f x ≤ E)) → ∑ x ∈ Box j, f x ≤ Lj j ^ 3 * (E + ε) := by
  filter_upwards [(Lj_top F).eventually_gt_atTop (2 * R), Lj_ev F (f := fun t => C + (E - C) * (1 - 2 * R * t) ^ 3) (a := E + ε) (by fun_prop) (by simpa)] with j l k f h
  --> j : ℕ;  l : 2 * R < Lj j;  k : C + (E - C) * (1 - 2 * ↑R * (↑(Lj j))⁻¹) ^ 3 ≤ E + ε;  f : Z3 → ℝ
  --> h : ∀ (x : Z3), f x ≤ C ∧ ((∀ d ∈ Bx R, x + d ∈ Box j) → f x ≤ E)
  let S : Finset Z3 := Fintype.piFinset fun _ => Ico R (Lj j - R)
  have s : S ⊆ Box j := Fintype.piFinset_subset _ _ fun _ => Ico_subset_Ico (by simp) (by simp)
  have a : S.card = (Lj j - 2 * R) ^ 3 := by simp [S]; /-> ⊢ Lj j - R - R = Lj j - 2 * R -/ omega
  have L0 := NeZero.ne (Lj j)
  --> L0 : Lj j ≠ 0
  grw [← sum_sdiff s, sum_le_sum fun x _ => (h x).1, sum_sdiff_eq_sub s, ← k, sum_le_sum (s := S) fun x hx => (h x).2 fun d hd => mem_Box.2 fun k => by
    --> x : Z3;  hx : x ∈ S;  d : Z3;  hd : d ∈ Bx R;  k : Fin 3  ⊢ 0 ≤ (x + d) k ∧ (x + d) k < ↑(Lj j)
    have := mem_Bx.1 hd k; have := mem_Ico.1 (Fintype.mem_piFinset.1 hx k); simp only [Pi.add_apply]; /-> this✝ : (d k).natAbs ≤ R;  this : ↑R ≤ x k ∧ x k < ↑(Lj j) - ↑R  ⊢ 0 ≤ x k + d k ∧ x k + d k < ↑(Lj j) -/ omega]
  --> ⊢ ∑ x ∈ Box j, C - ∑ x ∈ S, C + ∑ i ∈ S, E ≤ ↑(Lj j) ^ 3 * (C + (E - C) * (1 - 2 * ↑R * (↑(Lj j))⁻¹) ^ 3)
  apply le_of_eq; simp [a, Box, l.le]; field_simp; /-> ⊢ C * (↑(Lj j) ^ 3 - (↑(Lj j) - 2 * ↑R) ^ 3) + (↑(Lj j) - 2 * ↑R) ^ 3 * E = ↑(Lj j) ^ 3 * C + (↑(Lj j) - 2 * ↑R) ^ 3 * (E - C) -/ ring
end Jel
end

/-! Part U9 -/
noncomputable section
set_option maxRecDepth 512
namespace Jel
open MeasureTheory Filter Topology Real
open Finset hiding val
open scoped RealInnerProductSpace
open Numerics
attribute [local irreducible] Numerics.ker
def Vt (d e R : Z3) := ∑ g ∈ range nG, gW g * ∏ k, II (gT g) (d k) (e k) (R k)
def W0 (d e R : Z3) := ∑ g ∈ range nG, gW g * ∏ k, ‖II (gT g) (d k) (e k) (R k)‖
def nz (d e : Z3) : ℝ := if d = 0 ∧ e = 0 then 0 else 1
def sh (s : ℕ) (d e : Z3) : Z3 := (s / 2) • e - (s % 2) • d
def Bt (j) (d e R : Z3) := ∑ s ∈ range 4, bL (cs j (R + sh s d e))
def cn (j) (d e R : Z3) := conn (gg j) (JJ j) 0 (cs j d) (cs j R) (cs j (R + e))
def sl (j) (d e R : Z3) := nz d e * W0 d e R * Bt j d e R - (Vt d e R * cn j d e R).re
def sl4 (j) (x x' y y' : Z3) := sl j (x' - x) (y' - y) (y - x)
def Wf (c : ℕ → ℝ) (d e : Z3) := ∑ g ∈ range nG, gW g * c g * ∏ k, lc g (ex_ (d k)) * lc g (ex_ (e k))
def Er (d e : Z3) := (∏ k, l0 (ex_ (d k))) * (de1 * ∏ k, l0 (ex_ (e k)) + de2 * ∏ k, lS (ex_ (e k)))
variable {j : ℕ} {d e : Z3}
lemma nz_nn (d e) : 0 ≤ nz d e := by unfold nz; /-> ⊢ 0 ≤ if d = 0 ∧ e = 0 then 0 else 1 -/ positivity
lemma cn_eq (x x' y y') : cn j (x' - x) (y' - y) (y - x) = conn (gg j) (JJ j) (cs j x) (cs j x') (cs j y) (cs j y') := by
  rw [← (aut_tr (cs j x)).2.1]; /-> ⊢ cn j (x' - x) (y' - y) (y - x) = conn (gg j) (JJ j) ((cs j) x - (cs j) x) ((cs j) x' - (cs j) x) ((cs j) y - (cs j) x) ((cs j) y' - (cs j) x) -/ simp [cn]
lemma Bt_eq (x x' y y') : Bt j (x' - x) (y' - y) (y - x) = bL (cs j (y - x)) + bL (cs j (y - x')) + bL (cs j (y' - x)) + bL (cs j (y' - x')) := by
  simp only [Bt, sum_range_succ, sum_range_zero, zero_add, sh]; norm_num; /-> ⊢ bL ((cs j) y - (cs j) x + ((cs j) y' - (cs j) y - ((cs j) x' - (cs j) x))) = bL ((cs j) y' - (cs j) x') -/ ring_nf
lemma nz_sum (f : Fin 3 → ℤ → ℤ → ℝ) : ∑ d ∈ Bx pK, ∑ e ∈ Bx pK, nz d e * ∏ k, f k (d k) (e k) = ∏ k, ∑ d ∈ range nD, ∑ e ∈ range nD, f k (d - pK) (e - pK) - ∏ k, f k 0 0 := by
  have a (d e) : nz d e = 1 - if e = 0 then if d = 0 then 1 else 0 else 0 := by unfold nz; /-> ⊢ (if d = 0 ∧ e = 0 then 0 else 1) = 1 - if e = 0 then if d = 0 then 1 else 0 else 0 -/ grind
  simp only [a, sub_mul, sum_sub_distrib, one_mul]
  --> ⊢ ∑ x ∈ Bx pK, ∑ x_1 ∈ Bx pK, ∏ k, f k (x k) (x_1 k) - ∑ x ∈ Bx pK, ∑ x_1 ∈ Bx pK, (if x_1 = 0 then if x = 0 then 1 else 0 else 0) * ∏ k, f k (x k) (x_1 k) = …
  refine congrArg₂ _ (Eq.trans (b := ∏ k, ∑ d ∈ Icc (-pK : ℤ) pK, ∑ e ∈ Icc (-pK : ℤ) pK, f k d e) (by simp only [prod_univ_sum, Bx]) (by simp only [sum_e])) (by simp [mem_Bx])
lemma sh_le {s} (h : s ∈ range 4) (a : d ∈ Bx pK) (b : e ∈ Bx pK) (k) : (sh s d e k).natAbs ≤ 2 * pK := by
  have := mem_Bx.1 a k; have := mem_Bx.1 b k
  --> this✝ : (d k).natAbs ≤ pK;  this : (e k).natAbs ≤ pK
  rw [mem_range] at h; /-> h : s < 4 -/ interval_cases s <;> simp [sh] <;> omega
def sgn (s a : ℕ) : ℤˣ := if s / 2 ^ a % 2 = 0 then 1 else -1
def av (r g k : ℕ) : Z3 := fun a => sgn (g % 8) a * (pos (xr (g / 48) k) (pm (g / 8 % 6) a) r - pos (xr (g / 48) 0) (pm (g / 8 % 6) a) r)
def tri (r g : ℕ) := (av r g 1, av r g 3 - av r g 2, av r g 2)
lemma xr_lt (v k) : xr v k < 4 := by unfold xr; omega
lemma pm_lt (v k) : pm v k < 3 := by unfold pm; /-> ⊢ (v + (1 + v / 3) * k) % 3 < 3 -/ omega
lemma code_eq {r g r' g'} (h : ∀ k < 4, av r g k = av r' g' k) : code r g = code r' g' := by
  have e (r g k) (a : Fin 3) : dig r g k a = (64 + av r g k a).toNat := by simp only [dig, av, sgn]; /-> ⊢ (if g % 8 / 2 ^ ↑a % 2 = 0 then 64 + pos (xr (g / 48) k) (pm (g / 8 % 6) ↑a) r - pos (xr (g / 48) 0) (pm (g / 8 % 6) ↑a) r else 64 + pos (xr (g / 48) 0) (pm (g / 8 % 6) ↑a) r - pos (xr (g / 48) k) (pm (g / 8 % 6) ↑a) r) = (64 + ↑(if g % 8 / 2 ^ ↑a % 2 = 0 then 1 else -1) * (↑(pos (xr (g / 48) k) (pm (g / 8 % 6) ↑a) r) - ↑(pos (xr (g / 48) 0) (pm (g / 8 % 6) ↑a) r))).toNat -/ split_ifs <;> simp <;> omega
  exact Scg fun k hk => Scg fun a ha => congrArg _ (by rw [e _ _ _ ⟨a, ha⟩, e _ _ _ ⟨a, ha⟩, h _ (by omega)])
lemma tri_eq {r g r' g'} (h : tri r g = tri r' g') : ∀ k < 4, av r g k = av r' g' k := by
  simp only [tri, Prod.ext_iff] at h
  --> h : av r g 1 = av r' g' 1 ∧ av r g 3 - av r g 2 = av r' g' 3 - av r' g' 2 ∧ av r g 2 = av r' g' 2
  intro k hk; interval_cases k
  --> k : ℕ;  hk : 0 < 4  ⊢ av r g 0 = av r' g' 0
  exacts [by ext; simp [av], h.1, h.2.2, by simpa [h.2.2] using h.2.1]
lemma closure_ok {r g r' g'} (a : g < 192) (b : g' < 192) (h : ∀ k < 4, av r g k = av r' g' k) : ∃ f < 192, ∀ k < 4, av r f k = av r' 0 k := by
  have A : ∀ v < 4, ∀ v' < 4, ∃ w < 4, ∀ k < 4, ∃ l < 4, xr v' l = xr 0 k ∧ xr v l = xr w k := by decide +kernel
  have B (p p' : Fin 6) (s s' : Fin 8) : ∃ q : Fin 6, ∃ t : Fin 8, ∀ a : Fin 3, ∃ b : Fin 3, pm p' b = pm 0 a ∧ pm p b = pm q a ∧ sgn s b = sgn s' b * sgn t a := by
    obtain ⟨q, h⟩ := (by decide +kernel : ∀ p p' : Fin 6, ∃ q : Fin 6, ∀ a : Fin 3, ∃ b : Fin 3, pm p' b = pm 0 a ∧ pm p b = pm q a) p p'
    --> q : Fin 6;  h : ∀ (a : Fin 3), ∃ b, pm ↑p' ↑b = pm 0 ↑a ∧ pm ↑p ↑b = pm ↑q ↑a
    choose b x y using h
    --> h : ∀ k < 4, av r g k = av r' g' k;  b : Fin 3 → Fin 3;  x : ∀ (a : Fin 3), pm ↑p' ↑(b a) = pm 0 ↑a
    --> y : ∀ (a : Fin 3), pm ↑p ↑(b a) = pm ↑q ↑a
    obtain ⟨t, h⟩ := (by decide +kernel : ∀ u v w, ∃ t : Fin 8, ∀ a : Fin 3, sgn t a = ![u, v, w] a) (sgn s (b 0) / sgn s' (b 0)) (sgn s (b 1) / sgn s' (b 1)) (sgn s (b 2) / sgn s' (b 2))
    --> t : Fin 8
    --> h : ∀ (a : Fin 3), sgn ↑t ↑a = ![sgn ↑s ↑(b 0) / sgn ↑s' ↑(b 0), sgn ↑s ↑(b 1) / sgn ↑s' ↑(b 1), sgn ↑s ↑(b 2) / sgn ↑s' ↑(b 2)] a
    exact ⟨q, t, fun a => ⟨b a, x a, y a, by rw [h]; /-> a : Fin 3  ⊢ sgn ↑s ↑(b a) = sgn ↑s' ↑(b a) * ![sgn ↑s ↑(b 0) / sgn ↑s' ↑(b 0), sgn ↑s ↑(b 1) / sgn ↑s' ↑(b 1), sgn ↑s ↑(b 2) / sgn ↑s' ↑(b 2)] a -/ fin_cases a <;> exact (mul_div_cancel ..).symm⟩⟩
  obtain ⟨w, hw, A⟩ := A (g / 48) (by omega) (g' / 48) (by omega)
  --> w : ℕ;  hw : w < 4;  A : ∀ k < 4, ∃ l < 4, xr (g' / 48) l = xr 0 k ∧ xr (g / 48) l = xr w k
  obtain ⟨q, t, B⟩ := B ⟨g / 8 % 6, by omega⟩ ⟨g' / 8 % 6, by omega⟩ ⟨g % 8, by omega⟩ ⟨g' % 8, by omega⟩
  --> q : Fin 6;  t : Fin 8
  --> B : ∀ (a : Fin 3), ∃ b, pm ↑⟨g' / 8 % 6, ⋯⟩ ↑b = pm 0 ↑a ∧ pm ↑⟨g / 8 % 6, ⋯⟩ ↑b = pm ↑q ↑a ∧ sgn ↑⟨g % 8, ⋯⟩ ↑b = sgn ↑⟨g' % 8, ⋯⟩ ↑b * sgn ↑t ↑a
  obtain ⟨f, hf, e⟩ : ∃ f < 192, f / 48 = w ∧ f / 8 % 6 = q ∧ f % 8 = t := ⟨48 * w + 8 * q + t, by omega⟩
  refine ⟨f, hf, fun k hk => funext fun a => ?_⟩
  --> k : ℕ;  hk : k < 4;  a : Fin 3  ⊢ av r f k a = av r' 0 k a
  obtain ⟨l, x, y⟩ := A k hk; obtain ⟨m, x', y'⟩ := A 0 (by simp); obtain ⟨b, z⟩ := B a
  --> l : ℕ;  x : l < 4;  y : xr (g' / 48) l = xr 0 k ∧ xr (g / 48) l = xr w k;  m : ℕ;  x' : m < 4
  --> y' : xr (g' / 48) m = xr 0 0 ∧ xr (g / 48) m = xr w 0;  b : Fin 3
  --> z : pm ↑⟨g' / 8 % 6, ⋯⟩ ↑b = pm 0 ↑a ∧ pm ↑⟨g / 8 % 6, ⋯⟩ ↑b = pm ↑q ↑a ∧ sgn ↑⟨g % 8, ⋯⟩ ↑b = sgn ↑⟨g' % 8, ⋯⟩ ↑b * sgn ↑t ↑a
  replace x := congrFun (h l x) b; replace x' := congrFun (h m x') b
  --> x : av r g l b = av r' g' l b;  x' : av r g m b = av r' g' m b
  simp only at z
  --> z : pm (g' / 8 % 6) ↑b = pm 0 ↑a ∧ pm (g / 8 % 6) ↑b = pm ↑q ↑a ∧ sgn (g % 8) ↑b = sgn (g' % 8) ↑b * sgn ↑t ↑a
  simp only [av, e, y, y', z, Units.val_mul, Nat.zero_div, Nat.zero_mod, show sgn 0 a = 1 by simp [sgn], Units.val_one] at x x' ⊢
  --> x : ↑(sgn (g' % 8) ↑b) * ↑(sgn ↑t ↑a) * (↑(pos (xr w k) (pm ↑q ↑a) r) - ↑(pos (xr (g / 48) 0) (pm ↑q ↑a) r)) = ↑(sgn (g' % 8) ↑b) * (↑(pos (xr 0 k) (pm 0 ↑a) r') - ↑(pos (xr (g' / 48) 0) (pm 0 ↑a) r'))
  --> x' : ↑(sgn (g' % 8) ↑b) * ↑(sgn ↑t ↑a) * (↑(pos (xr w 0) (pm ↑q ↑a) r) - ↑(pos (xr (g / 48) 0) (pm ↑q ↑a) r)) = ↑(sgn (g' % 8) ↑b) * (↑(pos (xr 0 0) (pm 0 ↑a) r') - ↑(pos (xr (g' / 48) 0) (pm 0 ↑a) r'))
  --> ⊢ ↑(sgn ↑t ↑a) * (↑(pos (xr w k) (pm ↑q ↑a) r) - ↑(pos (xr w 0) (pm ↑q ↑a) r)) = 1 * (↑(pos (xr 0 k) (pm 0 ↑a) r') - ↑(pos (xr 0 0) (pm 0 ↑a) r'))
  exact mul_left_cancel₀ (sgn (g' % 8) b).ne_zero (by linear_combination x - x')
variable (F : FactsU)
include F
lemma aut_act (u p) : (∀ x x' y y', conn (gg j) (JJ j) (act u p x) (act u p x') (act u p y) (act u p y') = conn (gg j) (JJ j) x x' y y') ∧ ∀ x : TO j, bL (act u p x) = bL x := by
  have := aut (γ := gg j) (J := JJ j) (act u p).toEquiv (by simp [gg, ← map_sub, gL_act F]) (by simp [JJ, ← map_sub, JL_act])
  --> this : (∀ (x y : TO j), M1 (gg j) (JJ j) ((act u p).toEquiv x) ((act u p).toEquiv y) = M1 (gg j) (JJ j) x y) ∧ (∀ (x x' y y' : TO j), conn (gg j) (JJ j) ((act u p).toEquiv x) ((act u p).toEquiv x') ((act u p).toEquiv y) ((act u p).toEquiv y') = conn (gg j) (JJ j) x x' y y') ∧ ∀ (g c u_1 : ℝ) (x y : TO j), benv (gg j) (JJ j) g c u_1 ((act u p).toEquiv x) ((act u p).toEquiv y) = benv (gg j) (JJ j) g c u_1 x y
  exact ⟨this.2.1, fun x => by simpa [bL] using this.2.2 g0 pC pU 0 x⟩
lemma sl_act (u p d e R) : sl j (act u p d) (act u p e) (act u p R) = sl j d e R := by
  have a (t) : ∏ k, II t (act u p d k) (act u p e k) (act u p R k) = ∏ k, II t (d k) (e k) (R k) :=
    Fintype.prod_equiv p _ _ fun k => by rcases Int.units_eq_one_or (u k) with h | h <;> simp [act_ap, h, II_neg F]
  have b := (aut_act (j := j) F u p).1 0
  --> b : ∀ (x' y y' : Fin 3 → ZMod (Lj j)), conn (gg j) (JJ j) ((act u p) 0) ((act u p) x') ((act u p) y) ((act u p) y') = conn (gg j) (JJ j) 0 x' y y'
  rw [map_zero] at b
  --> b : ∀ (x' y y' : Fin 3 → ZMod (Lj j)), conn (gg j) (JJ j) 0 ((act u p) x') ((act u p) y) ((act u p) y') = conn (gg j) (JJ j) 0 x' y y'
  simp only [sl, W0, Vt, ← norm_prod, a, nz, AddEquiv.map_eq_zero_iff, Bt, cn, sh, ← map_nsmul (act u p), ← map_sub (act u p), ← map_add (act u p), cs_act, b, aut_act F]
variable (B : Big j)
include B
lemma sl_xr (q : ℕ → Z3) {v} (h : v < 4) : sl4 j (q (xr v 0)) (q (xr v 1)) (q (xr v 2)) (q (xr v 3)) = sl4 j (q 0) (q 1) (q 2) (q 3) := by
  have n (x y) : bL (cs j (x - y)) = bL (cs j (y - x)) := by rw [← (aut_act F (-1) 1).2, act_neg]; /-> ⊢ bL (-(cs j) (x - y)) = bL ((cs j) (y - x)) -/ simp
  have a (x x' y y') : sl4 j y y' x x' = sl4 j x x' y y' := by
    have i (t k) : II t ((y' - y) k) ((x' - x) k) ((x - y) k) = II t ((x' - x) k) ((y' - y) k) ((y - x) k) := by rw [← II_swap]; /-> ⊢ II t ((x' - x) k) ((y' - y) k) (-(x - y) k) = II t ((x' - x) k) ((y' - y) k) ((y - x) k) -/ simp
    simp only [sl4, sl, cn_eq, Bt_eq, W0, Vt, i, nz, and_comm]
    rw [conn_swap JJ_sy, n x, n x, n x', n x']; ring
  have b (x x' y y') : sl4 j x' x y' y = sl4 j x x' y y' := by
    have i (t k) := II_conj F t (x k) (x' k) (y k) (y' k)
    --> i : ∀ (t : ℝ) (k : Fin 3), II t (x k - x' k) (y k - y' k) (y' k - x' k) = star (II t (x' k - x k) (y' k - y k) (y k - x k))
    have v : Vt (x - x') (y - y') (y' - x') = star (Vt (x' - x) (y' - y) (y - x)) := by simp [Vt, i]
    simp only [sl4, sl, cn_eq, Bt_eq, W0, v, Pi.sub_apply, i, nz, sub_eq_zero, eq_comm (a := x'), eq_comm (a := y'), norm_star]
    rw [conn_conj (gg_proj F j) B.k, ← star_mul', Complex.star_def, Complex.conj_re]; ring
  interval_cases v
  --> h : 0 < 4
  --> ⊢ sl4 j (q (xr 0 0)) (q (xr 0 1)) (q (xr 0 2)) (q (xr 0 3)) = sl4 j (q 0) (q 1) (q 2) (q 3)
  exacts [rfl, b .., a .., (a ..).trans (b ..)]
lemma bL_nn (x : TO j) : 0 ≤ bL x := benv_nn (gg_proj F j) B.k ..
lemma cn_le (d e R) : ‖cn j d e R‖ ≤ Bt j d e R := by
  have a (x y) : benv (gg j) (JJ j) g0 pC pU x y = bL (y - x) := by rw [← (aut_tr x).2.2, sub_self, bL]
  refine (conn_le (gg_proj F j) B.k ..).trans_eq ?_
  --> ⊢ benv (gg j) (JJ j) g0 pC pU 0 ((cs j) R) + benv (gg j) (JJ j) g0 pC pU 0 ((cs j) (R + e)) + benv (gg j) (JJ j) g0 pC pU ((cs j) d) ((cs j) R) + benv (gg j) (JJ j) g0 pC pU ((cs j) d) ((cs j) (R + e)) = Bt j d e R
  simp [a, Bt, sum_range_succ, sh, sub_eq_add_neg]; /-> ⊢ bL ((cs j) R) + bL ((cs j) R + (cs j) e) + bL ((cs j) R + -(cs j) d) + bL ((cs j) R + (cs j) e + -(cs j) d) = bL ((cs j) R) + bL ((cs j) R + -(cs j) d) + bL ((cs j) R + (cs j) e) + bL ((cs j) R + ((cs j) e + -(cs j) d)) -/ ring_nf
lemma sl_nn (d e R) : 0 ≤ sl j d e R := by
  rw [sl, sub_nonneg, nz]; split_ifs with h
  --> h : d = 0 ∧ e = 0  ⊢ (Vt d e R * cn j d e R).re ≤ 0 * W0 d e R * Bt j d e R
  · obtain ⟨rfl, rfl⟩ := h
    --> ⊢ (Vt 0 0 R * cn j 0 0 R).re ≤ 0 * W0 0 0 R * Bt j 0 0 R
    have : Vt 0 0 R = W0 0 0 R := by simp [Vt, W0, ← II_00 F]
    rw [this, cn, add_zero, map_zero, conn_diag, (gg_proj F j).sy, ← sq, ← Complex.ofReal_mul, Complex.ofReal_re]
    --> ⊢ W0 0 0 R * (-2 * gg j ((cs j) R) 0 ^ 2) ≤ 0 * W0 0 0 R * Bt j 0 0 R
    simp only [zero_mul, neg_mul, mul_neg, neg_nonpos]
    --> ⊢ 0 ≤ W0 0 0 R * (2 * gg j ((cs j) R) 0 ^ 2)
    exact mul_nonneg (sum_nonneg fun g h => mul_nonneg (gW_nn F h) (by positivity)) (by positivity)
  --> h : ¬(d = 0 ∧ e = 0)  ⊢ (Vt d e R * cn j d e R).re ≤ 1 * W0 d e R * Bt j d e R
  · rw [one_mul]; /-> ⊢ (Vt d e R * cn j d e R).re ≤ W0 d e R * Bt j d e R -/ exact (Complex.re_le_norm _).trans (norm_mul_le_of_le (norm_sum_le_of_le _ fun g h => by simp [abs_of_nonneg (gW_nn F h)]) (cn_le F B ..))
lemma sR_le {r} (h : Row r) : sR r ≤ sl4 j (pv r 0) (pv r 1) (pv r 2) (pv r 3) := by
  have p0 := pe_ok h 0 (by simp); have p2 := pe_ok h 2 (by simp)
  --> p0 : ∀ (a : Fin 3), pe r 0 ↑a < nD ∧ (pv r (0 + 1) - pv r 0) a = ↑(pe r 0 ↑a) - ↑pK
  --> p2 : ∀ (a : Fin 3), pe r 2 ↑a < nD ∧ (pv r (2 + 1) - pv r 2) a = ↑(pe r 2 ↑a) - ↑pK
  simp only [Nat.reduceAdd] at p0 p2
  --> p0 : ∀ (a : Fin 3), pe r 0 ↑a < nD ∧ (pv r 1 - pv r 0) a = ↑(pe r 0 ↑a) - ↑pK
  --> p2 : ∀ (a : Fin 3), pe r 2 ↑a < nD ∧ (pv r 3 - pv r 2) a = ↑(pe r 2 ↑a) - ↑pK
  have pd' (k l) (a : Fin 3) : pd r k l a = ((pv r k - pv r l) a).natAbs := ad_eq ..
  have w : wR r = nz (pv r 1 - pv r 0) (pv r 3 - pv r 2) * W0 (pv r 1 - pv r 0) (pv r 3 - pv r 2) (pv r 2 - pv r 0) := by
    rw [nz, ite_mul, zero_mul, one_mul, wR]
    --> ⊢ (if ∑ a ∈ range 3, (pd r 1 0 a + pd r 3 2 a) = 0 then 0 else ∑ j ∈ range nG, gW j * ∏ a ∈ range 3, aS j (pe r 0 a) (pe r 2 a) (pos 2 a r) (pos 0 a r)) = if pv r 1 - pv r 0 = 0 ∧ pv r 3 - pv r 2 = 0 then 0 else …
    refine if_congr (by simp [sum_range, pd', funext_iff, forall_and]) rfl (Scg fun g hg => ?_)
    --> g : ℕ;  hg : g < nG
    --> ⊢ gW g * ∏ a ∈ range 3, aS g (pe r 0 a) (pe r 2 a) (pos 2 a r) (pos 0 a r) = gW g * ∏ k, ‖II (gT g) ((pv r 1 - pv r 0) k) ((pv r 3 - pv r 2) k) ((pv r 2 - pv r 0) k)‖
    simp only [prod_range, fun a => aS_eq F hg (p0 a).1 (p2 a).1, p0, p2]; /-> ⊢ gW g * ∏ x, ‖II (gT g) (↑(pe r 0 ↑x) - ↑pK) (↑(pe r 2 ↑x) - ↑pK) (↑(pos 2 (↑x) r) - ↑(pos 0 (↑x) r))‖ = gW g * ∏ x, ‖II (gT g) (↑(pe r 0 ↑x) - ↑pK) (↑(pe r 2 ↑x) - ↑pK) ((pv r 2 - pv r 0) x)‖ -/ rfl
  have v : Vt (pv r 1 - pv r 0) (pv r 3 - pv r 2) (pv r 2 - pv r 0) = cz (vR r) := by
    simp only [Vt, p0, p2]
    --> ⊢ ∑ x ∈ range nG, ↑(gW x) * ∏ x_1, II (gT x) (↑(pe r 0 ↑x_1) - ↑pK) (↑(pe r 2 ↑x_1) - ↑pK) ((pv r 2 - pv r 0) x_1) = cz (vR r)
    refine (Scg fun g hg => congrArg _ (prod_congr rfl fun a _ => iS_eq F hg (p0 a).1 (p2 a).1 ..)).trans ?_
    --> ⊢ ∑ i ∈ range nG, ↑(gW i) * ∏ a, cz (iS i (pe r 0 ↑a) (pe r 2 ↑a) (pos 2 (↑a) r) (pos 0 (↑a) r)) = cz (vR r)
    apply Complex.ext <;> simp [vR, Fin.prod_univ_three, c3, cm, iR]
  have b (k l) (x : k < 4 ∧ l < 4) : bI (pd r k l 0) (pd r k l 1) (pd r k l 2) - tau ≤ bL (cs j (pv r k - pv r l)) := by
    simp only [pd, ad_eq]
    --> ⊢ bI (↑(pos k 0 r) - ↑(pos l 0 r)).natAbs (↑(pos k 1 r) - ↑(pos l 1 r)).natAbs (↑(pos k 2 r) - ↑(pos l 2 r)).natAbs - tau ≤ bL ((cs j) (pv r k - pv r l))
    refine sub_le_of_abs_sub_le_left (B.b (pv r k - pv r l) (mem_Bx.2 fun a => ?_))
    --> a : Fin 3  ⊢ ((pv r k - pv r l) a).natAbs ≤ pR
    have := F.1.2.2.2.2.1; have := h k x.1 l x.2 a a.2; have := h l x.2 k x.1 a a.2
    --> this✝¹ : 80 ≤ pR
    --> this✝ : pos k (↑a) r + 2 * pJ < pos l (↑a) r + 80 ∧ (k / 2 ≠ l / 2 ∨ pos k (↑a) r ≤ pos l (↑a) r + pK)
    --> this : pos l (↑a) r + 2 * pJ < pos k (↑a) r + 80 ∧ (l / 2 ≠ k / 2 ∨ pos l (↑a) r ≤ pos k (↑a) r + pK)
    simp only [Pi.sub_apply, pv]; /-> ⊢ (↑(pos k (↑a) r) - ↑(pos l (↑a) r)).natAbs ≤ pR -/ omega
  have m (k) (x : k = 0 ∨ k = 2) : Ball (md j (pv r (k + 1) - pv r k)) (mR r k) := by
    have p := pe_ok h k x
    --> p : ∀ (a : Fin 3), pe r k ↑a < nD ∧ (pv r (k + 1) - pv r k) a = ↑(pe r k ↑a) - ↑pK
    refine (congrArg (fun d => Ball (md j d) (mR r k)) ?_).mpr (md_ok F B (p 0).1 (p 1).1 (p 2).1)
    --> ⊢ pv r (k + 1) - pv r k = ![↑(pe r k 0) - ↑pK, ↑(pe r k 1) - ↑pK, ↑(pe r k 2) - ↑pK]
    ext a; rw [(p a).2]; /-> a : Fin 3  ⊢ ↑(pe r k ↑a) - ↑pK = ![↑(pe r k 0) - ↑pK, ↑(pe r k 1) - ↑pK, ↑(pe r k 2) - ↑pK] a -/ fin_cases a <;> rfl
  refine max_le (sl_nn F B ..) (sub_le_sub ?_ ?_)
  --> ⊢ wR r * ∑ s ∈ range 4, (bI (pd r (2 + s / 2) (s % 2) 0) (pd r (2 + s / 2) (s % 2) 1) (pd r (2 + s / 2) (s % 2) 2) - tau) ≤ nz (pv r 1 - pv r 0) (pv r 3 - pv r 2) * W0 (pv r 1 - pv r 0) (pv r 3 - pv r 2) (pv r 2 - pv r 0) * Bt j (pv r 1 - pv r 0) (pv r 3 - pv r 2) (pv r 2 - pv r 0)
  · rw [w, Bt_eq]
    --> ⊢ … * ∑ s ∈ range 4, (bI (pd r (2 + s / 2) (s % 2) 0) (pd r (2 + s / 2) (s % 2) 1) (pd r (2 + s / 2) (s % 2) 2) - tau) ≤ nz (pv r 1 - pv r 0) (pv r 3 - pv r 2) * W0 (pv r 1 - pv r 0) (pv r 3 - pv r 2) (pv r 2 - pv r 0) * (bL ((cs j) (pv r 2 - pv r 0)) + bL ((cs j) (pv r 2 - pv r 1)) + bL ((cs j) (pv r 3 - pv r 0)) + bL ((cs j) (pv r 3 - pv r 1)))
    refine mul_le_mul_of_nonneg_left ?_ (mul_nonneg (nz_nn ..) (sum_nonneg fun g h => mul_nonneg (gW_nn F h) (by positivity)))
    --> ⊢ … ≤ … + bL ((cs j) (pv r 3 - pv r 1))
    simp only [sum_range_succ, sum_range_zero, zero_add]
    --> ⊢ bI (pd r (2 + 0 / 2) (0 % 2) 0) (pd r (2 + 0 / 2) (0 % 2) 1) (pd r (2 + 0 / 2) (0 % 2) 2) - tau + (bI (pd r (2 + 1 / 2) (1 % 2) 0) (pd r (2 + 1 / 2) (1 % 2) 1) (pd r (2 + 1 / 2) (1 % 2) 2) - tau) + (bI (pd r (2 + 2 / 2) (2 % 2) 0) (pd r (2 + 2 / 2) (2 % 2) 1) (pd r (2 + 2 / 2) (2 % 2) 2) - tau) + (bI (pd r (2 + 3 / 2) (3 % 2) 0) (pd r (2 + 3 / 2) (3 % 2) 1) (pd r (2 + 3 / 2) (3 % 2) 2) - tau) ≤ …
    gcongr ?_ + ?_ + ?_ + ?_ <;> exact b _ _ (by simp)
  --> ⊢ (Vt (pv r 1 - pv r 0) (pv r 3 - pv r 2) (pv r 2 - pv r 0) * cn j (pv r 1 - pv r 0) (pv r 3 - pv r 2) (pv r 2 - pv r 0)).re ≤ cR r (vR r 0) (vR r 1)
  · have k := ker_ok F B h 1 (cz (vR r))
    --> k : (cz (vR r) * if 1 = 0 then ZZ (gg j) (De (alr j r)) ^ 2 * (2 * GG (gg j) (De (alr j r)) (xv j r 0) (xv j r 1)) else M2 (gg j) (JJ j) (xv j r 0) (xv j r 1) (xv j r 2) (xv j r 3)).re ≤ Numerics.ker r 1 (cz (vR r)).re (cz (vR r)).im
    rw [if_neg one_ne_zero] at k
    --> k : (cz (vR r) * …).re ≤ …
    have q := neg_le_of_abs_le ((Complex.abs_re_le_norm _).trans (norm_mul_le_of_le (a₁ := cz (vR r)) le_rfl (mul_err (m 0 (by simp)) (m 2 (by simp)))))
    --> q : -(‖cz (vR r)‖ * (mR r 0 2 * mR r 2 2 + mR r 0 2 * ‖cz (mR r 2)‖ + ‖cz (mR r 0)‖ * mR r 2 2)) ≤ (cz (vR r) * (md j (pv r (0 + 1) - pv r 0) * md j (pv r (2 + 1) - pv r 2) - cz (mR r 0) * cz (mR r 2))).re
    rw [v, cn_eq, conn, md_eq, md_eq]
    --> ⊢ (cz (vR r) * (M2 (gg j) (JJ j) ((cs j) (pv r 0)) ((cs j) (pv r 1)) ((cs j) (pv r 2)) ((cs j) (pv r 3)) - md j (pv r 1 - pv r 0) * md j (pv r 3 - pv r 2))).re ≤ cR r (vR r 0) (vR r 1)
    simp only [ca_eq, cR, mm, cm, if_true, one_ne_zero, if_false, Complex.mul_re, Complex.mul_im, Complex.sub_re, Complex.sub_im, cz_re, cz_im, xv, Nat.reduceAdd] at k q ⊢
    --> k : vR r 0 * (M2 (gg j) (JJ j) ((cs j) (pv r 0)) ((cs j) (pv r 1)) ((cs j) (pv r 2)) ((cs j) (pv r 3))).re - vR r 1 * (M2 (gg j) (JJ j) ((cs j) (pv r 0)) ((cs j) (pv r 1)) ((cs j) (pv r 2)) ((cs j) (pv r 3))).im ≤ Numerics.ker r 1 (vR r 0) (vR r 1)
    --> ⊢ (long)
    linarith only [k, q]
lemma gain_le (T : Finset (Z3 × Z3 × Z3)) (hT : ∀ p, p.1 ∈ Bx pK → p.2.1 ∈ Bx pK → p.2.2 ∈ Bx pR → p ∈ T) : gain ≤ ∑ p ∈ T, sl j p.1 p.2.1 p.2.2 := by
  have C := F.2.2.2.2.2.2.2.2.2.2.2.2.2.2.1
  --> C : ∀ r < nR, (nR ≤ r + 1 ∨ code r 0 < code (r + 1) 0) ∧ ∀ g < 192, code r 0 ≤ code r g
  let S := (range nR).sigma fun r => {g ∈ range 192 | ∀ f < g, code r f ≠ code r g}
  have mS {p} (h : p ∈ S) : p.1 < nR ∧ p.2 < 192 ∧ ∀ f < p.2, code p.1 f ≠ code p.1 p.2 := by simpa [S] using h
  have mono : StrictMonoOn (code · 0) (Set.Iio nR) := strictMonoOn_of_lt_succ Set.ordConnected_Iio fun r _ a b => (C r a).1.resolve_left (not_le.2 b)
  have le {p q} (a : p ∈ S) (b : q ∈ S) (e : tri p.1 p.2 = tri q.1 q.2) : p.1 ≤ q.1 :=
    have ⟨f, x, y⟩ := closure_ok (mS a).2.1 (mS b).2.1 (tri_eq e)
    (mono.le_iff_le (mS a).1 (mS b).1).1 (((C _ (mS a).1).2 f x).trans (code_eq y).le)
  refine le_trans ?_ (sum_le_sum_of_subset_of_nonneg (s := S.image fun p => tri p.1 p.2) (image_subset_iff.2 fun ⟨r, g⟩ h => ?_) fun _ _ _ => sl_nn F B ..)
  --> ⊢ gain ≤ ∑ i ∈ image (fun p => tri p.fst p.snd) S, sl j i.1 i.2.1 i.2.2
  · rw [sum_image]; swap
    --> ⊢ Set.InjOn (fun p => tri p.fst p.snd) ↑S
    · rintro ⟨r, g⟩ a ⟨r', g'⟩ b e
      --> r g : ℕ;  a : ⟨r, g⟩ ∈ ↑S;  r' g' : ℕ;  b : ⟨r', g'⟩ ∈ ↑S
      --> e : (fun p => tri p.fst p.snd) ⟨r, g⟩ = (fun p => tri p.fst p.snd) ⟨r', g'⟩  ⊢ ⟨r, g⟩ = ⟨r', g'⟩
      obtain rfl : r = r' := (le a b e).antisymm (le b a e.symm)
      --> ⊢ ⟨r, g⟩ = ⟨r, g'⟩
      have := code_eq (tri_eq e)
      --> this : code ⟨r, g⟩.fst ⟨r, g⟩.snd = code ⟨r, g'⟩.fst ⟨r, g'⟩.snd
      exact congrArg _ (le_antisymm (not_lt.1 fun h => (mS a).2.2 _ h this.symm) (not_lt.1 fun h => (mS b).2.2 _ h this))
    --> ⊢ gain ≤ ∑ x ∈ S, sl j (tri x.fst x.snd).1 (tri x.fst x.snd).2.1 (tri x.fst x.snd).2.2
    rw [sum_sigma, gain]; refine sum_le_sum fun r hr => le_trans (by simp [gX, Nat.mod_add_div, mem_range.1 hr, gR, cnt]) (card_nsmul_le_sum _ _ (sR r) fun g hg => ?_)
    --> r : ℕ;  hr : r ∈ range nR;  g : ℕ;  hg : g ∈ {g ∈ range 192 | ∀ f < g, code r f ≠ code r g}
    --> ⊢ sR r ≤ sl j (tri ⟨r, g⟩.fst ⟨r, g⟩.snd).1 (tri ⟨r, g⟩.fst ⟨r, g⟩.snd).2.1 (tri ⟨r, g⟩.fst ⟨r, g⟩.snd).2.2
    simp at hr hg
    --> hr : r < nR;  hg : g < 192 ∧ ∀ f < g, ¬code r f = code r g
    obtain ⟨p, hp⟩ := (by decide +kernel : ∀ q < 6, ∃ p : Equiv.Perm (Fin 3), ∀ a, p a = pm q a.1) (g / 8 % 6) (by omega)
    --> p : Equiv.Perm (Fin 3);  hp : ∀ (a : Fin 3), ↑(p a) = pm (g / 8 % 6) ↑a
    refine (sR_le F B (row_ok F (by omega))).trans_eq ?_
    --> ⊢ sl4 j (pv r 0) (pv r 1) (pv r 2) (pv r 3) = …
    rw [← sl_xr F B (pv r) (v := g / 48) (by omega), sl4, ← sl_act F (sgn (g % 8) ·) p]
    --> ⊢ sl j ((act (fun x => sgn (g % 8) ↑x) p) (pv r (xr (g / 48) 1) - pv r (xr (g / 48) 0))) ((act (fun x => sgn (g % 8) ↑x) p) (pv r (xr (g / 48) 3) - pv r (xr (g / 48) 2))) ((act (fun x => sgn (g % 8) ↑x) p) (pv r (xr (g / 48) 2) - pv r (xr (g / 48) 0))) = …
    congr 1 <;> ext a <;> simp only [act_ap, tri, av, Pi.sub_apply, pv, hp, smul_eq_mul]; /-> a : Fin 3  ⊢ ↑(sgn (g % 8) ↑a) * (↑(pos (xr (g / 48) 3) (pm (g / 8 % 6) ↑a) r) - ↑(pos (xr (g / 48) 2) (pm (g / 8 % 6) ↑a) r)) = ↑(sgn (g % 8) ↑a) * (↑(pos (xr (g / 48) 3) (pm (g / 8 % 6) ↑a) r) - ↑(pos (xr (g / 48) 0) (pm (g / 8 % 6) ↑a) r)) - ↑(sgn (g % 8) ↑a) * (↑(pos (xr (g / 48) 2) (pm (g / 8 % 6) ↑a) r) - ↑(pos (xr (g / 48) 0) (pm (g / 8 % 6) ↑a) r)) -/ ring
  --> x✝ : (_ : ℕ) × ℕ;  r g : ℕ;  h : ⟨r, g⟩ ∈ S  ⊢ tri ⟨r, g⟩.fst ⟨r, g⟩.snd ∈ T
  have k (k l a) := row_ok F (Nat.lt_add_right _ (mS h).1) _ (xr_lt (g / 48) k) _ (xr_lt (g / 48) l) _ (pm_lt (g / 8 % 6) a)
  --> k : ∀ (k l a : ℕ), pos (xr (g / 48) k) (pm (g / 8 % 6) a) ⟨r, g⟩.fst + 2 * pJ < pos (xr (g / 48) l) (pm (g / 8 % 6) a) ⟨r, g⟩.fst + 80 ∧ (xr (g / 48) k / 2 ≠ xr (g / 48) l / 2 ∨ pos (xr (g / 48) k) (pm (g / 8 % 6) a) ⟨r, g⟩.fst ≤ pos (xr (g / 48) l) (pm (g / 8 % 6) a) ⟨r, g⟩.fst + pK)
  have x (v) : xr v 1 / 2 = xr v 0 / 2 ∧ xr v 3 / 2 = xr v 2 / 2 := by unfold xr; /-> ⊢ ((v + 1) % 2 + 2 * ((v / 2 + 1 / 2) % 2)) / 2 = ((v + 0) % 2 + 2 * ((v / 2 + 0 / 2) % 2)) / 2 ∧ ((v + 3) % 2 + 2 * ((v / 2 + 3 / 2) % 2)) / 2 = ((v + 2) % 2 + 2 * ((v / 2 + 2 / 2) % 2)) / 2 -/ omega
  have := x (g / 48); have := F.1.2.2.2.2.1
  --> this✝ : xr (g / 48) 1 / 2 = xr (g / 48) 0 / 2 ∧ xr (g / 48) 3 / 2 = xr (g / 48) 2 / 2;  this : 80 ≤ pR
  simp only at k
  --> k : ∀ (k l a : ℕ), pos (xr (g / 48) k) (pm (g / 8 % 6) a) r + 2 * pJ < pos (xr (g / 48) l) (pm (g / 8 % 6) a) r + 80 ∧ (… ∨ pos (xr (g / 48) k) (pm (g / 8 % 6) a) r ≤ pos (xr (g / 48) l) (pm (g / 8 % 6) a) r + pK)
  refine hT _ ?_ ?_ ?_ <;> refine mem_Bx.2 fun a => ?_ <;> simp only [tri, av, Pi.sub_apply, ← mul_sub, Int.natAbs_mul, Int.units_natAbs]
  --> a : Fin 3
  --> ⊢ 1 * (↑(pos (xr (g / 48) 1) (pm (g / 8 % 6) ↑a) r) - ↑(pos (xr (g / 48) 0) (pm (g / 8 % 6) ↑a) r)).natAbs ≤ pK
  · have := k 0 1 a; have := k 1 0 a; omega
  --> a : Fin 3
  --> ⊢ 1 * (↑(pos (xr (g / 48) 3) (pm (g / 8 % 6) ↑a) r) - ↑(pos (xr (g / 48) 0) (pm (g / 8 % 6) ↑a) r) - (↑(pos (xr (g / 48) 2) (pm (g / 8 % 6) ↑a) r) - ↑(pos (xr (g / 48) 0) (pm (g / 8 % 6) ↑a) r))).natAbs ≤ pK
  · have := k 2 3 a; have := k 3 2 a; omega
  --> a : Fin 3
  --> ⊢ 1 * (↑(pos (xr (g / 48) 2) (pm (g / 8 % 6) ↑a) r) - ↑(pos (xr (g / 48) 0) (pm (g / 8 % 6) ↑a) r)).natAbs ≤ pR
  · have := k 0 2 a; have := k 2 0 a; omega
omit B
lemma W0_le (a : d ∈ Bx pK) (b : e ∈ Bx pK) (R) : W0 d e R ≤ Wf 1 d e ∧ ∀ k, pR ≤ (R k).natAbs + 2 * pK → W0 d e R ≤ Wf lx d e := by
  have I {g} (h : g ∈ range nG) (k) := II_le F (mem_range.1 h) (mem_Bx.1 a k) (mem_Bx.1 b k) (R k)
  --> I : ∀ {g : ℕ}, g ∈ range nG → ∀ (k : Fin 3), ‖II (gT g) (d k) (e k) (R k)‖ ≤ lc g (ex_ (d k)) * lc g (ex_ (e k)) ∧ (pR ≤ (R k).natAbs + 2 * pK → ‖II (gT g) (d k) (e k) (R k)‖ ≤ lx g * (lc g (ex_ (d k)) * lc g (ex_ (e k))))
  refine ⟨?_, fun k hk => ?_⟩ <;> refine sum_le_sum fun g h => (mul_le_mul_of_nonneg_left ?_ (gW_nn F h)).trans (mul_assoc ..).ge
  --> g : ℕ;  h : g ∈ range nG
  --> ⊢ ∏ k, ‖II (gT g) (d k) (e k) (R k)‖ ≤ 1 g * ∏ k, lc g (ex_ (d k)) * lc g (ex_ (e k))
  · exact (prod_le_prod (by simp) fun k _ => (I h k).1).trans (one_mul _).ge
  --> k : Fin 3;  hk : pR ≤ (R k).natAbs + 2 * pK;  g : ℕ;  h : g ∈ range nG
  --> ⊢ ∏ k, ‖II (gT g) (d k) (e k) (R k)‖ ≤ lx g * ∏ k, lc g (ex_ (d k)) * lc g (ex_ (e k))
  · refine (prod_le_prod (g := fun l => (if l = k then lx g else 1) * (lc g (ex_ (d l)) * lc g (ex_ (e l)))) (by simp) fun l _ => ?_).trans (by rw [prod_mul_distrib]; /-> ⊢ (∏ x, if x = k then lx g else 1) * ∏ x, lc g (ex_ (d x)) * lc g (ex_ (e x)) ≤ … -/ simp)
    --> l : Fin 3;  x✝ : l ∈ univ
    --> ⊢ ‖II (gT g) (d l) (e l) (R l)‖ ≤ (if l = k then lx g else 1) * (lc g (ex_ (d l)) * lc g (ex_ (e l)))
    split_ifs with x
    --> x : l = k  ⊢ ‖II (gT g) (d l) (e l) (R l)‖ ≤ lx g * (lc g (ex_ (d l)) * lc g (ex_ (e l)))
    exacts [(I h l).2 (x ▸ hk), (I h l).1.trans (one_mul _).ge]
lemma Wf_nn {c : ℕ → ℝ} (h : ∀ g, 0 ≤ c g) (d e) : 0 ≤ Wf c d e :=
  sum_nonneg fun g x => mul_nonneg (mul_nonneg (gW_nn F x) (h g)) (prod_nonneg fun _ _ => mul_nonneg (lc_nn F (mem_range.1 x) _) (lc_nn F (mem_range.1 x) _))
lemma DD_Vt (a : d ∈ Bx pK) (b : e ∈ Bx pK) (x y) : ‖DD (ten (fun _ => sc) x (x + d)) (ten (fun _ => sc) y (y + e)) - Vt d e (y - x)‖ ≤ Er d e := by
  obtain ⟨u, p, q, r, s⟩ := gauss_ok F
  --> u : Space → ℝ;  p : HI volume u de2;  q : 0 ≤ de1;  r : ∀ (x : Space), 0 ≤ u x
  --> s : ∀ (x : Space), x ≠ 0 → |1 / ‖x‖ - ∑ j ∈ range nG, gW j * gs (gT j) x| ≤ de1 + u x
  have L {d} (a : d ∈ Bx pK) (x) : ∫ r, ‖ten (fun _ => sc) x (x + d) r‖ ≤ ∏ k, l0 (ex_ (d k)) := by
    have i (f) : ∫ r, ‖t3 f r‖ = ∏ k, ∫ s, ‖f k s‖ := Complex.ofReal_injective (by
      --> f : Fin 3 → ℝ → ℂ  ⊢ ↑(∫ (r : Space), ‖t3 f r‖) = ↑(∏ k, ∫ (s : ℝ), ‖f k s‖)
      simpa [← integral_complex_ofReal, t3] using t3_int fun k s => ‖f k s‖)
    rw [ten, i]; gcongr with k
    --> k : Fin 3;  a✝ : k ∈ univ
    --> ⊢ ∫ (s : ℝ), ‖pw eta (sc ((x + d) k - x k)) (s + (oo - ↑(x k) * hh))‖ ≤ l0 (ex_ (d k))
    obtain ⟨e, -, h⟩ := e_ex (mem_Bx.1 a k)
    --> b : e✝ ∈ Bx pK;  e : ℕ;  h : d k = ↑e - ↑pK
    rw [integral_add_right_eq_self (‖pw eta _ ·‖)]; /-> ⊢ ∫ (x_1 : ℝ), ‖pw eta (sc ((x + d) k - x k)) x_1‖ ∂volume ≤ l0 (ex_ (d k)) -/ simpa [h] using (l0_ok F e).2
  --> L : ∀ {d : Z3}, d ∈ Bx pK → ∀ (x : Z3), ∫ (r : Space), ‖ten (fun x => sc) x (x + d) r‖ ≤ ∏ k, l0 (ex_ (d k))
  refine le_trans (congrArg (‖_ - ·‖) (Scg fun g _ => congrArg _ ?_)).le (DD_near (ten_bf F (fun _ => sc_sup) ..) (ten_bf F (fun _ => sc_sup) ..) p q r s (L a x) (L b y) fun r => ?_)
  --> g : ℕ;  x✝ : g < nG
  --> ⊢ ∏ k, II (gT g) (d k) (e k) ((y - x) k) = DG (gs (gT g)) (ten (fun x => sc) x (x + d)) (ten (fun x => sc) y (y + e))
  · have b (d a) : Bf fun s => pw eta (sc d) (s + a) := ((sc_sup _).bf (eta_pos F)).comp (.addRight a)
    rw [ten, ten, t3_DG _ (fun _ => b ..) fun _ => b ..]; simp only [← s1_eq F, I4_eq F]; /-> ⊢ … = ∏ x_1, II (gT g) ((x + d) x_1 - x x_1) ((y + e) x_1 - y x_1) (y x_1 - x x_1) -/ simp
  --> r : Space  ⊢ ‖ten (fun x => sc) y (y + e) r‖ ≤ ∏ k, lS (ex_ (e k))
  · rw [ten, t3, norm_prod]; gcongr with k
    --> k : Fin 3;  a✝ : k ∈ univ
    --> ⊢ ‖pw eta (sc ((y + e) k - y k)) (r.ofLp k + (oo - ↑(y k) * hh))‖ ≤ lS (ex_ (e k))
    obtain ⟨e, l, h⟩ := e_ex (mem_Bx.1 b k)
    --> b : e✝ ∈ Bx pK;  e : ℕ;  l : e < nD;  h : e✝ k = ↑e - ↑pK
    --> ⊢ ‖pw eta (sc ((y + e✝) k - y k)) (r.ofLp k + (oo - ↑(y k) * hh))‖ ≤ lS (ex_ (e✝ k))
    simp [h, lS_ok F l]
def near (s : ℕ) (d e : Z3) := ∑ r ∈ Bx pR, nz d e * W0 d e (r - sh s d e) * (ab3 bI r + tau) + nz d e * Wf lx d e * (sB - bN) + Er d e * sB
lemma near_sum (s) (h : s ∈ range 4) : ∑ d ∈ Bx pK, ∑ e ∈ Bx pK, near s d e = a3 s - a3 4 + wF * (sB - bN) + wE * sB := by
  have c (T : Finset ℕ) (w : ℕ → ℝ) (f : ℕ → Z3 → Z3 → ℝ) : ∑ d ∈ Bx pK, ∑ e ∈ Bx pK, nz d e * ∑ g ∈ T, w g * f g d e = ∑ g ∈ T, w g * ∑ d ∈ Bx pK, ∑ e ∈ Bx pK, nz d e * f g d e := by
    simp only [mul_sum, sum_comm (t := T), mul_left_comm]
  simp only [near, sum_add_distrib, ← sum_mul]
  --> ⊢ ∑ x ∈ Bx pK, ∑ x_1 ∈ Bx pK, ∑ r ∈ Bx pR, nz x x_1 * W0 x x_1 (r - sh s x x_1) * (ab3 bI r + tau) + (∑ i ∈ Bx pK, ∑ i_1 ∈ Bx pK, nz i i_1 * Wf lx i i_1) * (sB - bN) + (∑ i ∈ Bx pK, ∑ i_1 ∈ Bx pK, Er i i_1) * sB = …
  refine congrArg₂ _ (congrArg₂ _ ?_ (congrArg (· * _) ?_)) (congrArg (· * _) ?_)
  --> ⊢ ∑ x ∈ Bx pK, ∑ x_1 ∈ Bx pK, ∑ r ∈ Bx pR, nz x x_1 * W0 x x_1 (r - sh s x x_1) * (ab3 bI r + tau) = a3 s - a3 4
  · rw [sum_congr rfl fun _ _ => sum_comm, sum_comm]
    --> ⊢ ∑ y ∈ Bx pR, ∑ x ∈ Bx pK, ∑ x_1 ∈ Bx pK, nz x x_1 * W0 x x_1 (y - sh s x x_1) * (ab3 bI y + tau) = a3 s - a3 4
    simp only [← sum_mul, W0, fun r => c (range nG) gW fun g d e => ∏ k, ‖II (gT g) (d k) (e k) ((r - sh s d e) k)‖]
    --> ⊢ ∑ x ∈ Bx pR, (∑ g ∈ range nG, gW g * ∑ d ∈ Bx pK, ∑ e ∈ Bx pK, nz d e * ∏ k, ‖II (gT g) (d k) (e k) ((x - sh s d e) k)‖) * (ab3 bI x + tau) = a3 s - a3 4
    simp only [sh, Pi.sub_apply, Pi.smul_apply]
    --> ⊢ ∑ x ∈ Bx pR, (∑ g ∈ range nG, gW g * ∑ d ∈ Bx pK, ∑ e ∈ Bx pK, nz d e * ∏ k, ‖II (gT g) (d k) (e k) (x k - ((s / 2) • e k - (s % 2) • d k))‖) * (ab3 bI x + tau) = a3 s - a3 4
    simp only [fun g (r : Z3) => nz_sum fun k d e => ‖II (gT g) d e (r k - ((s / 2) • e - (s % 2) • d))‖, sum_mul, smul_zero, sub_zero]
    --> ⊢ ∑ x ∈ Bx pR, ∑ i ∈ range nG, gW i * (∏ k, ∑ d ∈ range nD, ∑ e ∈ range nD, ‖II (gT i) (↑d - ↑pK) (↑e - ↑pK) (x k - ((s / 2) • (↑e - ↑pK) - (s % 2) • (↑d - ↑pK)))‖ - ∏ x_1, ‖II (gT i) 0 0 (x x_1)‖) * (ab3 bI x + tau) = a3 s - a3 4
    rw [sum_comm, a3, a3, ← sum_sub_distrib]; refine Scg fun g hg => ?_
    --> g : ℕ;  hg : g < nG
    --> ⊢ ∑ x ∈ Bx pR, gW g * (∏ k, ∑ d ∈ range nD, ∑ e ∈ range nD, ‖II (gT g) (↑d - ↑pK) (↑e - ↑pK) …‖ - ∏ x_1, ‖II (gT g) 0 0 (x x_1)‖) * (ab3 bI x + tau) = gW g * ∑ x ∈ range (pR + 1), a2 g s x * ∑ y ∈ range (pR + 1), a2 g s y * ∑ z ∈ range (pR + 1), a2 g s z * (bI x y z + tau) - gW g * ∑ x ∈ range (pR + 1), a2 g 4 x * ∑ y ∈ range (pR + 1), a2 g 4 y * ∑ z ∈ range (pR + 1), a2 g 4 z * (bI x y z + tau)
    simp only [mul_assoc, ← mul_sum, ← mul_sub, sub_mul, sum_sub_distrib]
    --> ⊢ gW g * (∑ x ∈ Bx pR, (∏ k, …) * (ab3 bI x + tau) - ∑ x ∈ Bx pR, (∏ x_1, ‖II (gT g) 0 0 (x x_1)‖) * (ab3 bI x + tau)) = gW g * (… - …)
    have K (s) (f : ℤ → ℝ) (h : ∀ a b : ℕ, a1 g s a b = f (a - b)) := fold3 pR (bI · · · + tau) (fun _ => f) (fun _ => a2 g s) (by simp [a2, h])
    --> K : ∀ (s : ℕ) (f : ℤ → ℝ), (∀ (a b : ℕ), a1 g s a b = f (↑a - ↑b)) → ∑ r ∈ Bx pR, (∏ k, f (r k)) * ab3 (fun x1 x2 x3 => bI x1 x2 x3 + tau) r = ∑ a ∈ range (pR + 1), a2 g s a * ∑ b ∈ range (pR + 1), a2 g s b * ∑ c ∈ range (pR + 1), a2 g s c * (bI a b c + tau)
    refine congrArg _ (congrArg₂ _ (K s (fun r => ∑ d ∈ range nD, ∑ e ∈ range nD, ‖II (gT g) (d - pK) (e - pK) (r - ((s / 2) • (e - pK) - (s % 2) • (d - pK)))‖) fun a b => ?_) (K 4 (‖II (gT g) 0 0 ·‖) fun a b => ?_))
    --> a b : ℕ
    --> ⊢ a1 g s a b = ∑ d ∈ range nD, ∑ e ∈ range nD, ‖II (gT g) (↑d - ↑pK) (↑e - ↑pK) (↑a - ↑b - …)‖
    · rw [a1, if_neg (mem_range.1 h).ne]
      --> ⊢ ∑ e ∈ range nD, ∑ f ∈ range nD, aS g e f (a + (s % 2 * e + s / 2 * pK)) (b + (s % 2 * pK + s / 2 * f)) = …
      exact Scg fun d x => Scg fun e y => by rw [aS_eq F hg x y]; congr 2; simp; /-> d : ℕ;  x : d < nD;  e : ℕ;  y : e < nD  ⊢ ↑a + (↑s % 2 * ↑d + ↑s / 2 * ↑pK) - (↑b + (↑s % 2 * ↑pK + ↑s / 2 * ↑e)) = ↑a - ↑b - (↑s / 2 * (↑e - ↑pK) - ↑s % 2 * (↑d - ↑pK)) -/ ring
    --> a b : ℕ  ⊢ a1 g 4 a b = ‖II (gT g) 0 0 (↑a - ↑b)‖
    · have : pK < nD := by unfold nD; /-> ⊢ pK < 2 * pK + 1 -/ omega
      simp [a1, aS_eq F hg this this]
  --> ⊢ ∑ i ∈ Bx pK, ∑ i_1 ∈ Bx pK, nz i i_1 * Wf lx i i_1 = wF
  · simp only [Wf, c (range nG) (fun g => gW g * lx g), fun g => nz_sum fun _ d e => lc g (ex_ d) * lc g (ex_ e)]
    --> ⊢ ∑ x ∈ range nG, gW x * lx x * (∏ k, ∑ d ∈ range nD, ∑ e ∈ range nD, lc x (ex_ (↑d - ↑pK)) * lc x (ex_ (↑e - ↑pK)) - ∏ k, lc x (ex_ 0) * lc x (ex_ 0)) = wF
    exact Scg fun g _ => congrArg _ (by simp [ex_, ← sum_mul_sum]; /-> g : ℕ;  x✝ : g < nG  ⊢ ((∑ i ∈ range nD, lc g i) * ∑ i ∈ range nD, lc g i) ^ 3 - (lc g pK * lc g pK) ^ 3 = (∑ i ∈ range nD, lc g i) ^ 6 - lc g pK ^ 6 -/ ring)
  --> ⊢ ∑ i ∈ Bx pK, ∑ i_1 ∈ Bx pK, Er i i_1 = wE
  · have p (f : ℕ → ℝ) : ∑ d ∈ Bx pK, ∏ k, f (ex_ (d k)) = (∑ e ∈ range nD, f e) ^ 3 := by
      rw [Bx, ← prod_univ_sum _ fun _ d => f (ex_ d)]; /-> ⊢ ∏ i, ∑ j ∈ Icc (-↑pK) ↑pK, f (ex_ j) = (∑ e ∈ range nD, f e) ^ 3 -/ simp [sum_e]
    simp only [Er, ← sum_mul, sum_add_distrib, ← mul_sum, p]; /-> ⊢ (∑ e ∈ range nD, l0 e) ^ 3 * (de1 * (∑ e ∈ range nD, l0 e) ^ 3 + de2 * (∑ e ∈ range nD, lS e) ^ 3) = wE -/ rfl
def two2 (j) (x : Z3) := ∑ x' ∈ Box j, ∑ y ∈ Box j, ∑ y' ∈ Box j, cn j (x' - x) (y' - y) (y - x) * DD (ten (fun _ => sc) x x') (ten (fun _ => sc) y y')
lemma site2 : ∃ C, ∀ j, Big j → ∀ x, (two2 j x).re ≤ C ∧ ((∀ d ∈ Bx (pR + 3 * pK), x + d ∈ Box j) → (two2 j x).re ≤ eTwo) := by
  refine ⟨∑ d ∈ Bx pK, ∑ e ∈ Bx pK, ∑ _ ∈ range 4, (nz d e * Wf 1 d e + Er d e) * sB, fun j B x => ?_⟩
  --> j : ℕ;  B : Big j;  x : Z3
  --> ⊢ (two2 j x).re ≤ ∑ d ∈ Bx pK, ∑ e ∈ Bx pK, ∑ x ∈ range 4, (nz d e * Wf 1 d e + Er d e) * sB ∧ …
  let Y (d e) := {R ∈ (Box j).image (· - x) | x + d ∈ Box j ∧ x + R + e ∈ Box j}
  have E0 {d e} (a : d ∈ Bx pK) (b : e ∈ Bx pK) := (norm_nonneg _).trans (DD_Vt F a b 0 0)
  --> E0 : ∀ {d e : Z3}, d ∈ Bx pK → e ∈ Bx pK → 0 ≤ Er d e
  have S (d e u) : ∑ R ∈ Y d e, bL (cs j (R + u)) ≤ sB := by
    refine (sum_le_sum_of_subset_of_nonneg (filter_subset ..) fun _ _ _ => bL_nn F B _).trans_eq ?_
    --> ⊢ ∑ i ∈ image (fun x_1 => x_1 - x) (Box j), bL ((cs j) (i + u)) = sB
    rw [sum_image sub_left_injective.injOn, sum_Box, ← bL_sum F (j := j) (by have := B.big; /-> this : 80 + pJ + pK ≤ j  ⊢ pJ ≤ j -/ omega)]
    --> ⊢ ∑ x_1, bL ((cs j) (xz x_1 - x + u)) = ∑ x, bL x
    exact Fintype.sum_equiv ((Equiv.subRight (cs j x)).trans (.addRight (cs j u))) _ _ (by simp)
  have A : (two2 j x).re ≤ ∑ d ∈ Bx pK, ∑ e ∈ Bx pK, (∑ s ∈ range 4, ∑ R ∈ Y d e, (nz d e * W0 d e R + Er d e) * bL (cs j (R + sh s d e)) - ∑ R ∈ Y d e, sl j d e R) := by
    have z {x y : Z3} {k} (h : pK < (y k - x k).natAbs) (r) : ten (fun _ => sc) x y r = 0 := by unfold ten t3; /-> ⊢ ∏ k, (fun k s => pw eta ((fun x => sc) (↑k) (y k - x k)) (s + (oo - ↑(x k) * hh))) k (r.ofLp k) = 0 -/ exact prod_eq_zero (mem_univ k) (by simp [sc_far h, pw])
    --> z : ∀ {x y : Z3} {k : Fin 3}, pK < (y k - x k).natAbs → ∀ (r : Space), ten (fun x => sc) x y r = 0
    rw [two2, loc1 x fun y k h => by simp [DD, z h], Complex.re_sum, sum_filter]
    --> ⊢ (∑ a ∈ Bx pK, if x + a ∈ Box j then (∑ y ∈ Box j, ∑ y' ∈ Box j, cn j (x + a - x) (y' - y) (y - x) * DD (ten (fun x => sc) x (x + a)) (ten (fun x => sc) y y')).re else 0) ≤ …
    refine sum_le_sum fun d a => ?_
    --> d : Z3;  a : d ∈ Bx pK
    --> ⊢ (if x + d ∈ Box j then (∑ y ∈ Box j, ∑ y' ∈ Box j, cn j (x + d - x) (y' - y) (y - x) * DD (ten (fun x => sc) x (x + d)) (ten (fun x => sc) y y')).re else 0) ≤ …
    split_ifs with h; swap; /-> h : x + d ∉ Box j  ⊢ 0 ≤ ∑ e ∈ Bx pK, (∑ s ∈ range 4, ∑ R ∈ Y d e, (nz d e * W0 d e R + Er d e) * bL ((cs j) (R + sh s d e)) - ∑ R ∈ Y d e, sl j d e R) -/ simp [Y, h]
    --> h : x + d ∈ Box j
    --> ⊢ (∑ y ∈ Box j, ∑ y' ∈ Box j, cn j (x + d - x) (y' - y) (y - x) * DD (ten (fun x => sc) x (x + d)) (ten (fun x => sc) y y')).re ≤ ∑ e ∈ Bx pK, (∑ s ∈ range 4, ∑ R ∈ Y d e, (nz d e * W0 d e R + Er d e) * bL ((cs j) (R + sh s d e)) - ∑ R ∈ Y d e, sl j d e R)
    rw [sum_congr rfl fun y _ => loc1 y fun y k h => by simp [DD, z h]]
    --> ⊢ (∑ y ∈ Box j, ∑ d_1 ∈ Bx pK with y + d_1 ∈ Box j, cn j (x + d - x) (y + d_1 - y) (y - x) * DD (ten (fun x => sc) x (x + d)) (ten (fun x => sc) y (y + d_1))).re ≤ …
    simp only [Complex.re_sum]; simp only [sum_filter]; rw [sum_comm]
    --> ⊢ (∑ y ∈ Bx pK, ∑ x_1 ∈ Box j, if x_1 + y ∈ Box j then (cn j (x + d - x) (x_1 + y - x_1) (x_1 - x) * DD (ten (fun x => sc) x (x + d)) (ten (fun x => sc) x_1 (x_1 + y))).re else 0) ≤ …
    refine sum_le_sum fun e b => ?_
    --> e : Z3;  b : e ∈ Bx pK
    --> ⊢ (∑ x_1 ∈ Box j, if x_1 + e ∈ Box j then (cn j (x + d - x) (x_1 + e - x_1) (x_1 - x) * DD (ten (fun x => sc) x (x + d)) (ten (fun x => sc) x_1 (x_1 + e))).re else 0) ≤ … - ∑ R ∈ Y d e, sl j d e R
    rw [sum_comm, ← sum_sub_distrib, sum_filter, sum_image sub_left_injective.injOn]
    --> ⊢ … ≤ ∑ x_1 ∈ Box j, if x + d ∈ Box j ∧ x + (x_1 - x) + e ∈ Box j then ∑ x_2 ∈ range 4, (nz d e * W0 d e (x_1 - x) + Er d e) * bL ((cs j) (x_1 - x + sh x_2 d e)) - sl j d e (x_1 - x) else 0
    refine sum_le_sum fun y _ => ?_
    --> y : Z3;  x✝ : y ∈ Box j
    --> ⊢ (if y + e ∈ Box j then (cn j (x + d - x) (y + e - y) (y - x) * DD (ten (fun x => sc) x (x + d)) (ten (fun x => sc) y (y + e))).re else 0) ≤ if x + d ∈ Box j ∧ x + (y - x) + e ∈ Box j then ∑ x_1 ∈ range 4, (nz d e * W0 d e (y - x) + Er d e) * bL ((cs j) (y - x + sh x_1 d e)) - sl j d e (y - x) else 0
    simp only [h, true_and, add_sub_cancel, add_sub_cancel_left, ← mul_sum, sl, ← Bt.eq_1]
    --> ⊢ (if y + e ∈ Box j then (cn j d e (y - x) * …).re else 0) ≤ if y + e ∈ Box j then (nz d e * W0 d e (y - x) + Er d e) * Bt j d e (y - x) - (nz d e * W0 d e (y - x) * Bt j d e (y - x) - (Vt d e (y - x) * cn j d e (y - x)).re) else 0
    split_ifs; swap; /-> h✝ : y + e ∉ Box j  ⊢ 0 ≤ 0 -/ rfl
    --> h✝ : y + e ∈ Box j
    --> ⊢ (cn j d e (y - x) * DD (ten (fun x => sc) x (x + d)) (ten (fun x => sc) y (y + e))).re ≤ (nz d e * W0 d e (y - x) + Er d e) * Bt j d e (y - x) - (nz d e * W0 d e (y - x) * Bt j d e (y - x) - (Vt d e (y - x) * cn j d e (y - x)).re)
    have := (Complex.re_le_norm _).trans (norm_mul_le_of_le (DD_Vt F a b x y) (cn_le F B d e (y - x)))
    --> this : ((DD (ten (fun x => sc) x (x + d)) (ten (fun x => sc) y (y + e)) - Vt d e (y - x)) * cn j d e (y - x)).re ≤ Er d e * Bt j d e (y - x)
    rw [sub_mul, Complex.sub_re, mul_comm] at this; /-> this : (cn j d e (y - x) * …).re - (Vt d e (y - x) * cn j d e (y - x)).re ≤ Er d e * Bt j d e (y - x) -/ linarith only [this]
  refine ⟨A.trans (sum_le_sum fun d a => sum_le_sum fun e b => (sub_le_self _ (sum_nonneg fun _ _ => sl_nn F B ..)).trans (sum_le_sum fun s _ => ?_)), fun H => A.trans ?_⟩ <;> clear A
  --> d : Z3;  a : d ∈ Bx pK;  e : Z3;  b : e ∈ Bx pK;  s : ℕ;  x✝ : s ∈ range 4
  --> ⊢ ∑ R ∈ Y d e, (nz d e * W0 d e R + Er d e) * bL ((cs j) (R + sh s d e)) ≤ (nz d e * Wf 1 d e + Er d e) * sB
  · have := E0 a b; have := nz_nn d e; have := Wf_nn F (c := 1) (by simp) d e
    --> this✝¹ : 0 ≤ Er d e;  this✝ : 0 ≤ nz d e;  this : 0 ≤ Wf 1 d e
    grw [← S d e (sh s d e), mul_sum]; gcongr
    --> R : Z3;  a✝ : R ∈ Y d e  ⊢ 0 ≤ bL ((cs j) (R + sh s d e))
    exacts [bL_nn F B _, (W0_le F a b _).1]
  --> H : ∀ d ∈ Bx (pR + 3 * pK), x + d ∈ Box j
  --> ⊢ ∑ d ∈ Bx pK, ∑ e ∈ Bx pK, (∑ s ∈ range 4, ∑ R ∈ Y d e, (nz d e * W0 d e R + Er d e) * bL ((cs j) (R + sh s d e)) - ∑ R ∈ Y d e, sl j d e R) ≤ eTwo
  have mY {d e R : Z3} (a : d ∈ Bx pK) (b : e ∈ Bx pK) (c : ∀ k, (R k).natAbs ≤ pR + 2 * pK) : R ∈ Y d e := by
    refine mem_filter.2 ⟨mem_image.2 ⟨_, H R ?_, by simp⟩, H _ ?_, add_assoc x R e ▸ H _ ?_⟩ <;>
    exact mem_Bx.2 fun k => by have := mem_Bx.1 a k; have := mem_Bx.1 b k; have := c k; have := Pi.add_apply R e k; omega
  clear_value Y
  have G : gain ≤ ∑ d ∈ Bx pK, ∑ e ∈ Bx pK, ∑ R ∈ Y d e, sl j d e R := by
    refine (gain_le F B (((Bx pK ×ˢ Bx pK).sigma fun p => Y p.1 p.2).map ((Equiv.sigmaEquivProd ..).trans (.prodAssoc ..)).toEmbedding) fun p a b c => ?_).trans_eq (by simp [sum_sigma, sum_product])
    --> p : Z3 × Z3 × Z3;  a : p.1 ∈ Bx pK;  b : p.2.1 ∈ Bx pK;  c : p.2.2 ∈ Bx pR
    --> ⊢ p ∈ Finset.map ((Equiv.sigmaEquivProd (Z3 × Z3) Z3).trans (Equiv.prodAssoc Z3 Z3 Z3)).toEmbedding ((Bx pK ×ˢ Bx pK).sigma fun p => Y p.1 p.2)
    exact mem_map.2 ⟨⟨(p.1, p.2.1), p.2.2⟩, mem_sigma.2 ⟨mem_product.2 ⟨a, b⟩, mY a b fun k => le_add_right (mem_Bx.1 c k)⟩, rfl⟩
  have N : ∑ d ∈ Bx pK, ∑ e ∈ Bx pK, ∑ s ∈ range 4, near s d e - gain = eTwo := by
    simp only [sum_comm (t := range 4)]; rw [sum_congr rfl (near_sum F)]; /-> ⊢ ∑ x ∈ range 4, (a3 x - a3 4 + wF * (sB - bN) + wE * sB) - gain = eTwo -/ simp [sum_add_distrib, eTwo, eNear]
  simp only [← N, sum_sub_distrib]
  --> ⊢ ∑ x ∈ Bx pK, ∑ x_1 ∈ Bx pK, ∑ s ∈ range 4, ∑ R ∈ Y x x_1, (nz x x_1 * W0 x x_1 R + Er x x_1) * bL ((cs j) (R + sh s x x_1)) - ∑ x ∈ Bx pK, ∑ x_1 ∈ Bx pK, ∑ R ∈ Y x x_1, sl j x x_1 R ≤ ∑ d ∈ Bx pK, ∑ e ∈ Bx pK, ∑ s ∈ range 4, near s d e - gain
  refine sub_le_sub (sum_le_sum fun d a => sum_le_sum fun e b => sum_le_sum fun s c => ?_) G
  --> d : Z3;  a : d ∈ Bx pK;  e : Z3;  b : e ∈ Bx pK;  s : ℕ;  c : s ∈ range 4
  --> ⊢ ∑ R ∈ Y d e, (nz d e * W0 d e R + Er d e) * bL ((cs j) (R + sh s d e)) ≤ near s d e
  have l := sh_le c a b
  --> l : ∀ (k : Fin 3), (sh s d e k).natAbs ≤ 2 * pK
  have p := E0 a b; have q := nz_nn d e; have w := Wf_nn F (c := lx) (by intro; unfold lx; positivity) d e
  --> p : 0 ≤ Er d e;  q : 0 ≤ nz d e;  w : 0 ≤ Wf lx d e
  rw [near]; generalize sh s d e = u at l
  --> u : Z3;  l : ∀ (k : Fin 3), (u k).natAbs ≤ 2 * pK
  --> ⊢ ∑ R ∈ Y d e, (nz d e * W0 d e R + Er d e) * bL ((cs j) (R + u)) ≤ ∑ r ∈ Bx pR, nz d e * W0 d e (r - u) * (ab3 bI r + tau) + nz d e * Wf lx d e * (sB - bN) + Er d e * sB
  have n : ∑ r ∈ Bx pR, (ab3 bI r - tau) = bN := by
    simpa [bN, ab3] using fold3 pR (bI · · · - tau) (fun _ _ => 1) (fun _ n => mlt n) fun _ n => by unfold mlt; /-> x✝ : Fin 3;  n : ℕ  ⊢ (1 + if n = 0 then 0 else 1) = ↑(if n = 0 then 1 else 2) -/ split_ifs <;> norm_num
  let f (r) := nz d e * W0 d e (r - u) * (ab3 bI r + tau) - nz d e * Wf lx d e * (ab3 bI r - tau)
  refine (sum_le_sum (g := fun R => (nz d e * Wf lx d e + Er d e) * bL (cs j (R + u)) + if R + u ∈ Bx pR then f (R + u) else 0) fun R _ => ?_).trans ?_
  --> R : Z3;  x✝ : R ∈ Y d e
  --> ⊢ … ≤ (nz d e * Wf lx d e + Er d e) * bL ((cs j) (R + u)) + if R + u ∈ Bx pR then f (R + u) else 0
  · have := bL_nn F B (cs j (R + u))
    --> this : 0 ≤ bL ((cs j) (R + u))
    split_ifs with h
    --> h : R + u ∈ Bx pR  ⊢ … ≤ … + f (R + u)
    · have : 0 ≤ W0 d e R := sum_nonneg fun g h => mul_nonneg (gW_nn F h) (by positivity)
      have k := abs_le.1 (B.b _ h)
      --> k : -tau ≤ bL ((cs j) (R + u)) - ab3 bI (R + u) ∧ bL ((cs j) (R + u)) - ab3 bI (R + u) ≤ tau
      simp only [f, add_sub_cancel_right]; /-> ⊢ … ≤ … + (nz d e * W0 d e R * (ab3 bI (R + u) + tau) - nz d e * Wf lx d e * (ab3 bI (R + u) - tau)) -/ linear_combination nz d e * (W0 d e R * k.2 + Wf lx d e * k.1)
    --> h : R + u ∉ Bx pR
    --> ⊢ (nz d e * W0 d e R + Er d e) * bL ((cs j) (R + u)) ≤ (nz d e * Wf lx d e + Er d e) * bL ((cs j) (R + u)) + 0
    · obtain ⟨k, h⟩ := not_forall.1 (mem_Bx.not.1 h)
      --> k : Fin 3;  h : ¬((R + u) k).natAbs ≤ pR
      grw [(W0_le F a b R).2 k (by have := l k; rw [Pi.add_apply] at h; omega), add_zero]
  --> ⊢ ∑ i ∈ Y d e, ((nz d e * Wf lx d e + Er d e) * bL ((cs j) (i + u)) + if i + u ∈ Bx pR then f (i + u) else 0) ≤ …
  rw [sum_add_distrib, ← mul_sum, ← sum_filter, sum_equiv (s := {a ∈ Y d e | a + u ∈ Bx pR}) (f := fun a => f (a + u)) (t := Bx pR) (g := f) (Equiv.addRight u) (fun R => mem_filter.trans (and_iff_right_of_imp fun h => mY a b fun k => by
    --> R : Z3;  h : R + u ∈ Bx pR;  k : Fin 3  ⊢ (R k).natAbs ≤ pR + 2 * pK
    have := l k; have := mem_Bx.1 h k; change (R k + u k).natAbs ≤ _ at this; omega)) fun _ _ => rfl]
  --> ⊢ (nz d e * Wf lx d e + Er d e) * ∑ i ∈ Y d e, bL ((cs j) (i + u)) + ∑ i ∈ Bx pR, f i ≤ …
  grw [S]; simp only [f]; rw [sum_sub_distrib, ← mul_sum, n]; /-> ⊢ (nz d e * Wf lx d e + Er d e) * sB + (∑ x ∈ Bx pR, nz d e * W0 d e (x - u) * (ab3 bI x + tau) - nz d e * Wf lx d e * bN) ≤ … -/ linarith only
def kin3 (d : Z3) := ∑ k, ∏ l, if k = l then tt (d l) else if d l = 0 then 1 else 0
def one1 (j) (x : Z3) := ∑ y ∈ Box j, md j (y - x) * kin3 (y - x)
lemma site1 : ∃ C, ∀ j, Big j → ∀ x, (one1 j x).re ≤ C ∧ ((∀ d ∈ Bx pK, x + d ∈ Box j) → (one1 j x).re ≤ kn 0 + kn 2) := by
  obtain ⟨M, M0, hM⟩ := md_bd F
  --> M : ℝ;  M0 : M ≥ 0;  hM : ∀ (j : ℕ), Big j → ∀ (d : Z3), ‖md j d‖ ≤ M
  refine ⟨∑ d ∈ Bx pK, M * ‖kin3 d‖, fun j B x => ?_⟩
  --> j : ℕ;  B : Big j;  x : Z3
  --> ⊢ (one1 j x).re ≤ ∑ d ∈ Bx pK, M * ‖kin3 d‖ ∧ ((∀ d ∈ Bx pK, x + d ∈ Box j) → (one1 j x).re ≤ kn 0 + kn 2)
  rw [one1, loc1 x]; swap
  --> ⊢ ∀ (y : Z3) (k : Fin 3), pK < (y k - x k).natAbs → md j (y - x) * kin3 (y - x) = 0
  · intro y k h; unfold kin3; /-> y : Z3;  k : Fin 3;  h : pK < (y k - x k).natAbs  ⊢ (md j (y - x) * ∑ k, ∏ l, if k = l then tt ((y - x) l) else if (y - x) l = 0 then 1 else 0) = 0 -/ exact mul_eq_zero_of_right _ (sum_eq_zero fun _ _ => prod_eq_zero (mem_univ k) (by simp [tt, sc_far h]; /-> x✝ : x✝¹ ∈ univ  ⊢ ¬x✝¹ = k → ¬y k - x k = 0 -/ omega))
  --> ⊢ (∑ d ∈ Bx pK with x + d ∈ Box j, md j (x + d - x) * kin3 (x + d - x)).re ≤ ∑ d ∈ Bx pK, M * ‖kin3 d‖ ∧ ((∀ d ∈ Bx pK, x + d ∈ Box j) → (∑ d ∈ Bx pK with x + d ∈ Box j, md j (x + d - x) * kin3 (x + d - x)).re ≤ kn 0 + kn 2)
  simp only [add_sub_cancel_left]
  --> ⊢ (∑ x ∈ Bx pK with x + x ∈ Box j, md j x * kin3 x).re ≤ ∑ d ∈ Bx pK, M * ‖kin3 d‖ ∧ ((∀ d ∈ Bx pK, x + d ∈ Box j) → (∑ x ∈ Bx pK with x + x ∈ Box j, md j x * kin3 x).re ≤ kn 0 + kn 2)
  refine ⟨(Complex.re_le_norm _).trans ((norm_sum_le_of_le _ fun d _ => norm_mul_le_of_le (hM j B d) le_rfl).trans (sum_le_sum_of_subset_of_nonneg (filter_subset ..) fun _ _ _ => by positivity)), fun h => ?_⟩
  --> h : ∀ d ∈ Bx pK, x + d ∈ Box j  ⊢ (∑ x ∈ Bx pK with x + x ∈ Box j, md j x * kin3 x).re ≤ kn 0 + kn 2
  have k : pK < nD := by unfold nD; omega
  have := Ball.sum tC fun e (h : e < nD) => ((md_ok F B h k k).add (md_ok F B k h k)).add (md_ok F B k k h)
  --> this : Ball (∑ e ∈ range nD, cz (tC e) * (md j ![↑e - ↑pK, ↑pK - ↑pK, ↑pK - ↑pK] + md j ![↑pK - ↑pK, ↑e - ↑pK, ↑pK - ↑pK] + md j ![↑pK - ↑pK, ↑pK - ↑pK, ↑e - ↑pK])) fun c => ∑ e ∈ range nD, bm c (tC e 0) (tC e 1) (mC e pK pK 0 + mC pK e pK 0 + mC pK pK e 0) (mC e pK pK 1 + mC pK e pK 1 + mC pK pK e 1) (mC e pK pK 2 + mC pK e pK 2 + mC pK pK e 2)
  have re {z f} (h : Ball z f) : z.re ≤ f 0 + f 2 := sub_le_iff_le_add'.1 ((Complex.re_le_norm _).trans h)
  replace := re this
  --> this : ….re ≤ ∑ e ∈ range nD, bm 0 (tC e 0) (tC e 1) … … … + ∑ e ∈ range nD, bm 2 (tC e 0) (tC e 1) (mC e pK pK 0 + mC pK e pK 0 + mC pK pK e 0) (mC e pK pK 1 + mC pK e pK 1 + mC pK pK e 1) (mC e pK pK 2 + mC pK e pK 2 + mC pK pK e 2)
  unfold kn; refine le_trans (congrArg Complex.re ?_).le this
  --> ⊢ ∑ x ∈ Bx pK with x + x ∈ Box j, md j x * kin3 x = ∑ e ∈ range nD, cz (tC e) * (md j ![↑e - ↑pK, ↑pK - ↑pK, ↑pK - ↑pK] + md j ![↑pK - ↑pK, ↑e - ↑pK, ↑pK - ↑pK] + md j ![↑pK - ↑pK, ↑pK - ↑pK, ↑e - ↑pK])
  rw [filter_true_of_mem h]
  --> ⊢ ∑ x ∈ Bx pK, md j x * kin3 x = …
  have t (e : ℕ) : cz (tC e) = tt (e - pK) := by simp only [tt, Complex.ext_iff, Complex.re_ofReal_mul, Complex.im_ofReal_mul]; /-> ⊢ (cz (tC e)).re = 1 / eta * (∑ n ∈ range nN, sc (↑e - ↑pK) (↑n) 2).re ∧ (cz (tC e)).im = 1 / eta * (∑ n ∈ range nN, sc (↑e - ↑pK) (↑n) 2).im -/ simp [tC, sc_eq F]
  simp [Bx, sum_pi3, kin3, Fin.sum_univ_three, Fin.prod_univ_three, mul_add, sum_add_distrib]
  simp only [sum_e, t, mul_comm]
  simp [sub_eq_zero, k]
lemma cl_le (B : Big j) {b} (H : Cl ((pP * (2 * j + 1)) ^ 3) ((pP * (2 * j + 1)) ^ 3 / 2) (pP * (2 * j + 1)) b) :
    let f := fun r => fld j (fun _ => sc) r + -1 * bgf (pP * (2 * j + 1)) r
    2 * b ≤ ∑ x ∈ Box j, (one1 j x).re + ∑ x ∈ Box j, (two2 j x).re + (DD f f).re := by
  rw [← FS_card F, Nat.mul_div_cancel _ two_pos, mul_comm] at H
  --> H : Cl (2 * #(FS j)) (#(FS j)) (pP * (2 * j + 1)) b
  generalize pP * (2 * j + 1) = n at *
  --> n : ℕ;  H : Cl (2 * #(FS j)) (#(FS j)) n b
  --> ⊢ let f := fun r => fld j (fun x => sc) r + -1 * bgf n r; …
  obtain ⟨Φ, p, q⟩ := phi_ex F j
  --> Φ : Matrix (TO j) ↥(FS j) ℂ;  p : Φ.conjTranspose * Φ = 1;  q : Φ * Φ.conjTranspose = PP (gg j)
  obtain ⟨C, c, R, a⟩ := state_ex (gg_proj F j) p q (finProdFinEquiv.symm.trans ((Equiv.prodComm ..).trans ((FS j).equivFin.symm.prodCongr (.refl _)))) B.k JJ_sy (j0 := JL (0 : TO j)) (by simp [JJ])
  --> C : (Fin (2 * #(FS j)) → TO j) → ℂ;  c : ℝ;  R : RDM C c (M1 (gg j) (JJ j)) (M2 (gg j) (JJ j))
  --> a : ∀ (i j_1 : Fin (2 * #(FS j))), i ≠ j_1 → ((finProdFinEquiv.symm.trans ((Equiv.prodComm (Fin 2) (Fin #(FS j))).trans ((FS j).equivFin.symm.prodCongr (Equiv.refl (Fin 2))))) i).2 = ((finProdFinEquiv.symm.trans ((Equiv.prodComm (Fin 2) (Fin #(FS j))).trans ((FS j).equivFin.symm.prodCongr (Equiv.refl (Fin 2))))) j_1).2 → ∀ (X : Fin (2 * #(FS j)) → TO j), C (X ∘ ⇑(Equiv.swap i j_1)) = -C X
  obtain ⟨U, V, u, v, sm, de⟩ := smooth_ex (eta_pos F) WW_z
  --> U V : ℕ → ℝ → ℂ;  u : Apx volume U (ww eta WW);  v : Apx volume V (dw eta WW)
  --> sm : ∀ (m : ℕ), ContDiff ℝ (↑⊤) (U m);  de : ∀ (m : ℕ) (s : ℝ), HasDerivAt (U m) (V m s) s
  have bw := ww_bf (eta_pos F) WW_z
  --> bw : Bf (ww eta WW) ∧ Bf (dw eta WW)
  let w (o : Option (Fin 3)) (k) := if o = some k then dw eta WW else ww eta WW
  let W (o : Option (Fin 3)) (k) := if o = some k then V else U
  let φ (o) (x : TO j) := t3 fun k s => w o k (s + (oo - xz x k * hh))
  have S (o x y) : sig (φ o) x y = t3 fun k => s1 (w o k) (xz x k) (xz y k) := by ext; /-> x✝ : Space  ⊢ sig (φ o) x y x✝ = t3 (fun k => s1 (w o k) (xz x k) (xz y k)) x✝ -/ simp [sig, φ, t3, s1, prod_mul_distrib]
  have K := H.rdm R (fun i k e h => a i k e (by
      --> i k : Fin (2 * #(FS j));  e : i ≠ k;  h : ↑i < #(FS j) ↔ ↑k < #(FS j)
      --> ⊢ ((finProdFinEquiv.symm.trans ((Equiv.prodComm (Fin 2) (Fin #(FS j))).trans ((FS j).equivFin.symm.prodCongr (Equiv.refl (Fin 2))))) i).2 = ((finProdFinEquiv.symm.trans ((Equiv.prodComm (Fin 2) (Fin #(FS j))).trans ((FS j).equivFin.symm.prodCongr (Equiv.refl (Fin 2))))) k).2
      have t (i : Fin (2 * #(FS j))) : i.1 / #(FS j) = if i.1 < #(FS j) then 0 else 1 := by split_ifs <;> apply Nat.div_eq_of_lt_le <;> omega
      simp [Fin.ext_iff, t, h]))
    (F := fun o x m => t3 fun k s => W o k m (s + (oo - xz x k * hh))) (φ := φ)
    (fun o x => (Apx.pi fun k => Apx.comp (F := W o k) (f := w o k) (by simp only [w, W]; split_ifs <;> assumption) (.addRight _) (measurePreserving_add_right volume _).quasiMeasurePreserving).comp
      (PiLp.homeomorph 2 fun _ : Fin 3 => ℝ) (PiLp.volume_preserving_ofLp _).quasiMeasurePreserving)
    (fun o x => t3_bf fun k => Bf.comp (f := w o k) (by simp only [w]; split_ifs <;> simp [bw]) (.addRight _))
    (fun x m => contDiff_prod fun k _ => (sm m).comp (by fun_prop))
    (fun k x m r => prod_der (f := fun l s => U m (s + (oo - xz x l * hh))) (f' := fun l s => W (some k) l m (s + (oo - xz x l * hh))) k 1 r
      (by simpa [W] using ((de m _).comp_add_const (r k) (oo - xz x k * hh)).hasFDerivAt.hasLineDerivAt 1) fun l h => by simp [W, h.symm])
    fun x y => by simp [S, t3_int, w, s1_int F, prod_boole, dl, sub_eq_zero, ← funext_iff, (Function.LeftInverse.injective cs_xz).eq_iff, eq_comm]
  --> K : b ≤ (∑ k, (∑ x, ∑ x', M1 (gg j) (JJ j) x x' * ∫ (r : Space), sig (φ (some k)) x x' r).re) / 2 + (∑ x, ∑ x', ∑ y, ∑ y', M2 (gg j) (JJ j) x x' y y' * DD (sig (φ none) x x') (sig (φ none) y y')).re / 2 - (∑ x, ∑ x', M1 (gg j) (JJ j) x x' * ∫ (r : Space), ↑(background n r) * sig (φ none) x x' r).re + (rho * ∫ (y : Space) in cube 0 (6.448 * ↑n), background n y) / 2
  have S0 (x y) : sig (φ none) x y = ten (fun _ => sc) (xz x) (xz y) := by simp [S, w, s1_eq F, ten]
  --> S0 : ∀ (x y : TO j), sig (φ none) x y = ten (fun x => sc) (xz x) (xz y)
  have X := congrArg Complex.re (DD_expand n (fun x y : TO j => ten_bf F (fun _ => sc_sup) (xz x) (xz y)) (M1 (gg j) (JJ j)))
  have T : ∑ k, ∑ x, ∑ x', M1 (gg j) (JJ j) x x' * ∫ r, sig (φ (some k)) x x' r = ∑ x ∈ Box j, one1 j x := by
    simp only [one1, sum_Box, kin3, mul_sum, ← md_eq, cs_xz, S, t3_int]
    --> ⊢ ∑ x, ∑ x_1, ∑ x_2, M1 (gg j) (JJ j) x_1 x_2 * ∏ k, ∫ (s : ℝ), s1 (w (some x) k) (xz x_1 k) (xz x_2 k) s = ∑ x, ∑ x_1, ∑ x_2, M1 (gg j) (JJ j) x x_1 * ∏ l, if x_2 = l then tt ((xz x_1 - xz x) l) else if (xz x_1 - xz x) l = 0 then 1 else 0
    rw [sum_comm]; refine sum_congr rfl fun x _ => ?_
    --> x : TO j;  x✝ : x ∈ univ
    --> ⊢ ∑ x_1, ∑ x_2, M1 (gg j) (JJ j) x x_2 * ∏ k, ∫ (s : ℝ), s1 (w (some x_1) k) (xz x k) (xz x_2 k) s = …
    rw [sum_comm]; congr! 4
    --> a✝² : x✝² ∈ univ;  x✝¹ : Fin 3;  a✝¹ : x✝¹ ∈ univ;  x✝ : Fin 3;  a✝ : x✝ ∈ univ
    --> ⊢ ∫ (s : ℝ), s1 (w (some x✝¹) x✝) (xz x x✝) (xz x✝² x✝) s = if x✝¹ = x✝ then tt ((xz x✝² - xz x) x✝) else if (xz x✝² - xz x) x✝ = 0 then 1 else 0
    simp only [w, Option.some_inj, Pi.sub_apply]; /-> ⊢ ∫ (s : ℝ), s1 (if x✝¹ = x✝ then dw eta WW else ww eta WW) (xz x x✝) (xz x✝² x✝) s = if x✝¹ = x✝ then tt (xz x✝² x✝ - xz x x✝) else if xz x✝² x✝ - xz x x✝ = 0 then 1 else 0 -/ split <;> simp only [s1_int F]
  simp only [← Complex.re_sum, T, S0] at K ⊢
  --> K : b ≤ (∑ x ∈ Box j, one1 j x).re / 2 + (∑ x, ∑ x_1, ∑ x_2, ∑ x_3, M2 (gg j) (JJ j) x x_1 x_2 x_3 * DD (ten (fun x => sc) (xz x) (xz x_1)) (ten (fun x => sc) (xz x_2) (xz x_3))).re / 2 - (∑ x, ∑ x_1, M1 (gg j) (JJ j) x x_1 * ∫ (r : Space), ↑(background n r) * ten (fun x => sc) (xz x) (xz x_1) r).re + …
  --> ⊢ 2 * b ≤ (∑ i ∈ Box j, one1 j i).re + (∑ i ∈ Box j, two2 j i).re + (DD (fun r => …) fun r => fld j (fun x => sc) r + -1 * bgf n r).re
  generalize ∑ x ∈ Box j, one1 j x = t at *
  --> t : ℂ;  T : ∑ k, ∑ x, ∑ x', M1 (gg j) (JJ j) x x' * ∫ (r : Space), sig (φ (some k)) x x' r = t
  --> K : b ≤ t.re / 2 + … - … + …  ⊢ 2 * b ≤ t.re + (∑ i ∈ Box j, two2 j i).re + …
  simp only [two2, fld, sum_Box, cn_eq, ← md_eq, cs_xz, conn, sub_mul, sum_sub_distrib, X, two_mul, Complex.sub_re, Complex.add_re, Complex.ofReal_re]
  linarith only [K]
theorem upper {b} (h : upb < b) : ¬Claim b := by
  intro H
  --> H : Claim b  ⊢ False
  have h0 := hh_pos F; have p0 := F.1.2.1; have q0 := Q_pos F
  --> h0 : 0 < hh;  p0 : 0 < pP;  q0 : 0 < pQ
  rw [upb, g0_sq F, div_lt_iff₀ (by positivity)] at h
  --> h : kn 0 + kn 2 + eTwo + 12 * π * hh ^ 3 * hM ^ 2 < b * (4 * ((↑pP / ↑pQ) ^ 3 / 2))
  obtain ⟨ε, e0, e⟩ := exists_pos_mul_lt (sub_pos.2 h) (2 + 12 * π * hh ^ 3)
  --> ε : ℝ;  e0 : 0 < ε
  --> e : (2 + 12 * π * hh ^ 3) * ε < b * (4 * ((↑pP / ↑pQ) ^ 3 / 2)) - (kn 0 + kn 2 + eTwo + 12 * π * hh ^ 3 * hM ^ 2)
  obtain ⟨C, c⟩ := site1 F; obtain ⟨D, d⟩ := site2 F
  --> C : ℝ
  --> c : ∀ (j : ℕ), Big j → ∀ (x : Z3), (one1 j x).re ≤ C ∧ ((∀ d ∈ Bx pK, x + d ∈ Box j) → (one1 j x).re ≤ kn 0 + kn 2)
  --> D : ℝ
  --> d : ∀ (j : ℕ), Big j → ∀ (x : Z3), (two2 j x).re ≤ D ∧ ((∀ d ∈ Bx (pR + 3 * pK), x + d ∈ Box j) → (two2 j x).re ≤ eTwo)
  have T : Tendsto (fun j => pP * (2 * j + 1)) atTop atTop := tendsto_atTop_mono (fun j => by simp only [id]; nlinarith only [p0]) tendsto_id
  refine (eventually_const (f := (atTop : Filter ℕ))).1 ?_
  --> ⊢ ∀ᶠ (x : ℕ) in atTop, False
  filter_upwards [T.eventually H, big_ev F, hartree F e0, bulk F pK C (kn 0 + kn 2) e0, bulk F (pR + 3 * pK) D eTwo e0] with j H B x y z
  --> j : ℕ
  --> H : ∀ (ψ : (Fin ((pP * (2 * j + 1)) ^ 3) → Space) → ℝ), IsState ((pP * (2 * j + 1)) ^ 3) ((pP * (2 * j + 1)) ^ 3 / 2) ψ → ↑(pP * (2 * j + 1)) ^ 3 * b ≤ energy (coulomb (pP * (2 * j + 1))) ψ
  --> B : Big j
  --> x : have f := fun r => fld j (fun x => sc) r + -1 * bgf (pP * (2 * j + 1)) r; ‖DD f f‖ ≤ 12 * π * (↑(Lj j) ^ 3 * hh ^ 3 * (hM ^ 2 + ε))
  --> y : ∀ (f : Z3 → ℝ), (∀ (x : Z3), f x ≤ C ∧ ((∀ d ∈ Bx pK, x + d ∈ Box j) → f x ≤ kn 0 + kn 2)) → ∑ x ∈ Box j, f x ≤ ↑(Lj j) ^ 3 * (kn 0 + kn 2 + ε)
  --> z : ∀ (f : Z3 → ℝ), (∀ (x : Z3), f x ≤ D ∧ ((∀ d ∈ Bx (pR + 3 * pK), x + d ∈ Box j) → f x ≤ eTwo)) → ∑ x ∈ Box j, f x ≤ ↑(Lj j) ^ 3 * (eTwo + ε)
  have k := cl_le F B H
  --> k : have f := fun r => fld j (fun x => sc) r + -1 * bgf (pP * (2 * j + 1)) r; 2 * (↑(pP * (2 * j + 1)) ^ 3 * b) ≤ ∑ x ∈ Box j, (one1 j x).re + ∑ x ∈ Box j, (two2 j x).re + (DD f f).re
  simp only at k x
  --> x : ‖DD (fun r => …) fun r => fld j (fun x => sc) r + -1 * bgf (pP * (2 * j + 1)) r‖ ≤ …
  --> k : 2 * (↑(pP * (2 * j + 1)) ^ 3 * b) ≤ … + (DD (fun r => fld j (fun x => sc) r + -1 * bgf (pP * (2 * j + 1)) r) fun r => fld j (fun x => sc) r + -1 * bgf (pP * (2 * j + 1)) r).re
  grw [Complex.re_le_norm (DD _ _), x, y _ (c j B), z _ (d j B), show ((pP * (2 * j + 1) : ℕ) : ℝ) = Lj j * (pP / pQ) by rw [Lj_eq F]; push_cast; field_simp] at k
  --> k : 2 * ((↑(Lj j) * (↑pP / ↑pQ)) ^ 3 * b) ≤ ↑(Lj j) ^ 3 * (kn 0 + kn 2 + ε) + ↑(Lj j) ^ 3 * (eTwo + ε) + 12 * π * (↑(Lj j) ^ 3 * hh ^ 3 * (hM ^ 2 + ε))
  have := NeZero.ne (Lj j)
  --> this : Lj j ≠ 0
  linarith only [k, mul_lt_mul_of_pos_left e (by positivity : (0 : ℝ) < Lj j ^ 3)]
end Jel
end

theorem main : Facts → Claim (-0.09498602) ∧ ¬Claim (-0.05860571) := by
  rintro ⟨a0, a1, a2, a3, a4, a5, a6, a7, a8, U⟩
  --> a1 : Numerics.farx64 0 + Numerics.farx65 0 ≤ Numerics.x66 0 0
  --> a2 : Numerics.par 0 + (2 * Real.pi) ^ 3 * (Numerics.farx60 0 + Numerics.farx61 0 + Numerics.farx62 0 + Numerics.farx63 0) ≤ 18
  --> a3 : ∀ c < 2, ∀ n < 700000, 0 < Numerics.uU c n;  a4 : 0 < Numerics.par 1 ∧ 0 < Numerics.par 2
  --> a5 : ∀ c < 2, Real.exp (-(270872 / 1805)) ≤ Numerics.par 2 * (-Numerics.x5 0 0 / 2 - Numerics.par 1 - Numerics.farx56 c - Numerics.farx6 0 / 2)
  --> a6 : ∀ c < 2, ∀ i < 97, ∀ j < 97 - i, ∀ l < 97 - i - j, i + j + l < 49 ∨ Numerics.x69 c i j l = 0
  --> a8 : -9498602e-8 < Numerics.lowb
  exact ⟨Jel.Low.low_num ⟨a0, a1, a2, a3, a4, a5, a6, a7, a8, trivial⟩ a8, Jel.upper U U.2.2.2.2.2.2.2.2.2.2.2.2.2.2.2.1⟩
```
